# Two isomers of CH₂BeN: bounds proved in Lean

## Problem

I want rigorous lower and upper bounds on the ground-state energy of CH₂BeN at a geometry A minus that at a geometry B, in hartree. A is the radical CH₂BeN (SMILES [Be]=[C]N). B is the radical CH₂BeN (SMILES [BeH][N]=[CH]). The Hamiltonian is the nonrelativistic Coulomb one, with fixed point nuclei, and each energy includes their repulsion. The Lean file below gives their positions in bohr. Each energy is the infimum over states of every spin.

## Result

The exact value is between -3.69513 and 3.84231.

## The claim in Lean 4

```lean
import Mathlib

open MeasureTheory

abbrev Space := EuclideanSpace ℝ (Fin 3)

/-- `N` quantum particles: their masses, their potential energy, and a condition on their wave function. -/
structure Particles (N : ℕ) where
  mass : Fin N → ℝ
  potential : (Fin N → Space) → ℝ
  Allowed : ((Fin N → Space) → ℝ) → Prop

def Particles.IsState {N : ℕ} (S : Particles N) (ψ : (Fin N → Space) → ℝ) : Prop :=
  ContDiff ℝ (⊤ : ℕ∞) ψ ∧ HasCompactSupport ψ ∧ S.Allowed ψ ∧ ∫ x, ψ x ^ 2 = 1

noncomputable def kinetic {N : ℕ} (mass : Fin N → ℝ) (ψ : (Fin N → Space) → ℝ)
    (x : Fin N → Space) : ℝ :=
  ∑ i, ∑ k, fderiv ℝ ψ x (Pi.single i (EuclideanSpace.single k 1)) ^ 2 / (2 * mass i)

noncomputable def Particles.energy {N : ℕ} (S : Particles N) (ψ : (Fin N → Space) → ℝ) : ℝ :=
  ∫ x, (kinetic S.mass ψ x + S.potential x * ψ x ^ 2)

noncomputable def Particles.groundEnergy {N : ℕ} (S : Particles N) : ℝ :=
  sInf (S.energy '' {ψ | S.IsState ψ})

/-- The Pauli principle for electrons, of which the first `up` have spin up and the rest spin down. -/
def Pauli {N : ℕ} (up : ℕ) (ψ : (Fin N → Space) → ℝ) : Prop :=
  ∀ i j : Fin N, i ≠ j → (i.val < up ↔ j.val < up) → ∀ x, ψ (x ∘ Equiv.swap i j) = -ψ x

/-- The Coulomb energy of electrons at `x`, among nuclei given as (charge, position). -/
noncomputable def coulomb {N : ℕ} (nuclei : List (ℝ × Space)) (x : Fin N → Space) : ℝ :=
  ∑ i, ((∑ j ∈ Finset.Iio i, 1 / ‖x i - x j‖) - (nuclei.map fun n => n.1 / ‖x i - n.2‖).sum)

/-- The Coulomb repulsion of the nuclei, with each pair counted once. -/
noncomputable def nuclearRepulsion : List (ℝ × Space) → ℝ
  | [] => 0
  | n :: rest => (rest.map fun m => n.1 * m.1 / ‖n.2 - m.2‖).sum + nuclearRepulsion rest

/-- `N` electrons, `up` of them with spin up, among fixed nuclei. -/
noncomputable def molecule (N up : ℕ) (nuclei : List (ℝ × Space)) : Particles N where
  mass _ := 1
  potential x := coulomb nuclei x + nuclearRepulsion nuclei
  Allowed := Pauli up

/-- The same particles, with a further condition on their wave function. -/
def Particles.restrict {N : ℕ} (S : Particles N) (P : ((Fin N → Space) → ℝ) → Prop) : Particles N :=
  { S with Allowed := fun ψ => S.Allowed ψ ∧ P ψ }

/-- The same particles, with `V` added to their potential energy. -/
def Particles.perturb {N : ℕ} (S : Particles N) (V : (Fin N → Space) → ℝ) : Particles N :=
  { S with potential := fun x => S.potential x + V x }

/-- The energy levels, by the min-max principle. They are counted from 0, with multiplicity. -/
noncomputable def Particles.level {N : ℕ} (S : Particles N) (k : ℕ) : ℝ :=
  sInf {E | ∃ ψ : Fin (k + 1) → (Fin N → Space) → ℝ, ∀ c : Fin (k + 1) → ℝ, ∑ a, c a ^ 2 = 1 →
    S.IsState (∑ a, c a • ψ a) ∧ S.energy (∑ a, c a • ψ a) ≤ E}

noncomputable def mean {N : ℕ} (f ψ : (Fin N → Space) → ℝ) : ℝ :=
  ∫ x, f x * ψ x ^ 2

/-- The value of `A` in the ground state, or its least value if there are several: the lower limit of
`A ψ` as the energy of `ψ` tends to the lowest. -/
noncomputable def Particles.groundValue {N : ℕ} (S : Particles N) (A : ((Fin N → Space) → ℝ) → ℝ) : ℝ :=
  sSup {a | ∃ ε > 0, ∀ ψ, S.IsState ψ → S.energy ψ ≤ S.groundEnergy + ε → a ≤ A ψ}

noncomputable def geometryA : List (ℝ × Space) :=
  [(4, !₂[-3.638, -0.015, 0]), (6, !₂[-0.621, 0.024, 0]), (7, !₂[1.789, -0.006, 0]),
   (1, !₂[2.896, 1.6, 0]), (1, !₂[2.855, -1.64, 0])]

noncomputable def geometryB : List (ℝ × Space) :=
  [(4, !₂[-2.889, 0.032, 0]), (7, !₂[-0.037, 0.042, 0]), (6, !₂[2.243, -0.28, 0]),
   (1, !₂[-5.385, 0.062, 0]), (1, !₂[3.741, 1.197, 0])]

noncomputable def quantity : ℝ :=
  (molecule 19 10 geometryA).groundEnergy
    - (molecule 19 10 geometryB).groundEnergy

def Claim (bound : ℝ) : Prop :=
  bound ≤ quantity
```

## Numerical facts

These assertions were checked in ball arithmetic. The proof assumes them, as the proposition `Facts` about exact real numbers, with their definitions in the namespace `Numerics`. A body of `...` stands for an array in the certificate.

```python
# Left out here: 59 repetitive lines, which define qm_gauss_derivative, qm_gauss_coefficient, qm_boys_down, qm_hermite_coulomb, qm_oscillator, qm_cell, qm_below_gaussian, qm_below_shell, qm_below_soft, qm_below_power, qm_below_poles.

def he2(n: Nat, k: Nat, x: Real, h: Real, p: Real, q: Real) -> Real:
    return q if n == 0 else he2(n - 1, k + 1, x, h, q, x * q - k * h * p)
def he(n: Nat, x: Real, h: Real) -> Real:
    return 1 if n == 0 else x if n == 1 else he2(n - 2, 2, x, h, x, x * x - h)
@table(24, 24)
def binom(n: Nat, k: Nat) -> Real:
    return choose(n, k)
@table(24, 24, 24)
def wickc(n: Nat, m: Nat, k: Nat) -> Real:
    return choose(n, k) * choose(m, k) * factorial(k)
def wick(n: Nat, x: Real, h: Real, m: Nat, y: Real, g: Real, s: Real) -> Real:
    return he(n, x, h) * he(m, y, g) + sum(wickc(n, m, k + 1) * s ** (k + 1) * he(n - (k + 1), x, h) * he(m - (k + 1), y, g) for k in range(min(n, m)))
def gk(a: Real, A: Real, c: Real, C: Real) -> Real:
    return exp(-(a * c / (a + c)) * ((A - C) * (A - C)))
def gp(a: Real, A: Real, c: Real, C: Real) -> Real:
    return (a * A + c * C) / (a + c)
def ovp(n: Nat, h: Real, B: Real, m: Nat, g: Real, D: Real, p: Real, P: Real) -> Real:
    s = 1 / (2 * p)
    return sqrt(PI / p) * wick(n, P - B, h - s, m, P - D, g - s, s)
def ov(n: Nat, h: Real, B: Real, a: Real, A: Real, m: Nat, g: Real, D: Real, c: Real, C: Real) -> Real:
    return gk(a, A, c, C) * ovp(n, h, B, m, g, D, a + c, gp(a, A, c, C))
def gmom(n: Nat, a: Real, A: Real, c: Real, C: Real) -> Real:
    r = 1 / (a + c)
    e = C - A
    d = c * e * r
    return sqrt(PI * r) * exp(-(a * d * e)) * he(n, d, -0.5 * r)
def pco(n: Nat, h: Real, a: Real, A: Real, m: Nat, g: Real, c: Real, C: Real, t: Nat) -> Real:
    P = gp(a, A, c, C)
    return gk(a, A, c, C) * sum(binom(n, i) * he(n - i, P - A, h) * (binom(m, j) * he(m - j, P - C, g)) if i + j == t else 0 for i in range(n + 1) for j in range(m + 1))
def ivr(n: Nat, h: Real, s: Real, x: Real, y: Real, i0: Real, gx: Real, gy: Real) -> Real:
    return i0 if n == 0 else s * (he(n - 1, x, h) * gx - he(n - 1, y, h) * gy) + (n - 1) * (s - h) * ivr(n - 2, h, s, x, y, i0, gx, gy)
def iv(n: Nat, h: Real, a: Real, x: Real, y: Real) -> Real:
    return ivr(n, h, 1 / (2 * a), x, y, sqrt(PI / a) / 2 * (erf(sqrt(a) * y) - erf(sqrt(a) * x)), exp(-a * x ** 2), exp(-a * y ** 2))
RPI = sqrt(PI) / 2
def boys0(x: Real) -> Real:
    r = sqrt(x)
    return RPI * erf(r) / r if x > 0.000123456 else boys(0, x)
def hcoul(p: Real, t: Nat, u: Nat, v: Nat, x: Real, y: Real, z: Real) -> Real:
    return boys0(p * (x * x + y * y + z * z)) if t + u + v == 0 else qm_hermite_coulomb(p, t, u, v, x, y, z)

def dst(A: Real, lo: Real, hi: Real, l: Nat, r: Nat) -> Real:
    return max(0, max(0 if l == 0 else lo - A, 0 if r == 0 else A - hi))
def errG(a: Real, d: Real, h: Real, e: Nat) -> Real:
    s = a * d ** 2
    return exp(-s) if e == 0 else min(exp(-s), h * (2 * a * (1 + s ** 2 / 2) * exp(-s)))
def errE(q: Real, d: Real, h: Real, e: Nat) -> Real:
    y = q * d
    return 1 - erf(y) if e == 0 else min(1 - erf(y), h * (q ** 2 / sqrt(PI) * ((1 + y ** 2) * exp(-y ** 2))))
def qn(n: Nat, s: Real) -> Real:
    return exp(-s) * sum(s ** k / factorial(k) for k in range(n))
def lowT(c: Real, n: Nat, a: Real, u: Real, v: Real, r: Nat) -> Real:
    return -abs(c) * (factorial(n) * (2 / a) ** n * exp(-(a / 2) * u)) if r == 0 else min(c * (u ** n * exp(-a * v)), c * (v ** n * exp(-a * u)))

def cnv(n: Nat, a: Real, q: Real, x: Real, y: Real) -> Real:
    l = q / (a + q)
    return sqrt(q / PI) * (sqrt(PI / (a + q)) * l ** n * iv(n, (real(0) - 1 / (2 * (a + q))) / l ** 2, a * l, x, y))
def ful(n: Nat, a: Real) -> Real:
    return sqrt(PI / a) * he(n, 0, -(1 / (2 * a)))
def twt(c: Real, a: Real, i: Nat, j: Nat, k: Nat) -> Real:
    return c * ((2 * a) ** i / factorial(i) * ((2 * a) ** j / factorial(j)) * ((2 * a) ** k / factorial(k)))
def tmul(i: Nat, j: Nat, k: Nat) -> Nat:
    return 0 if i % 2 + j % 2 + k % 2 != 0 else 1 if i * j + i * k + j * k == 0 else 2

def size(i0: Nat) -> Nat: ...
def sat(i0: Nat, i1: Nat) -> Nat: ...
def smo(i0: Nat, i1: Nat) -> Nat: ...
def sd(i0: Nat, i1: Nat) -> Nat: ...
def fsh(i0: Nat, i1: Nat) -> Nat: ...
def fnn(i0: Nat, i1: Nat) -> Nat: ...
def fi(i0: Nat, i1: Nat, i2: Nat, i3: Nat) -> Nat: ...
def nM(i0: Nat, i1: Nat) -> Nat: ...
def nF(i0: Nat, i1: Nat) -> Nat: ...
def nX(i0: Nat, i1: Nat) -> Nat: ...
def nL(i0: Nat) -> Nat: ...
def ls(i0: Nat) -> Nat: ...
def nS(i0: Nat) -> Nat: ...
def eA(i0: Nat, i1: Nat) -> Nat: ...
def eB(i0: Nat, i1: Nat) -> Nat: ...
def eT(i0: Nat, i1: Nat) -> Nat: ...
def pidx(i0: Nat, i1: Nat, i2: Nat) -> Nat: ...
def sa(i0: Nat, i1: Nat) -> Real: ...
def sxx(i0: Nat, i1: Nat, i2: Nat) -> Real: ...
def fww(i0: Nat, i1: Nat) -> Real: ...
def C0(i0: Nat, i1: Nat, i2: Nat, i3: Nat) -> Real: ...
def AA(i0: Nat, i1: Nat, i2: Nat, i3: Nat) -> Real: ...
def nucZ(o: Nat, a: Nat) -> Real:
    return ((real(4) if a == 0 else real(6) if a == 1 else real(7) if a == 2 else real(1) if a == 3 else real(1)) if o == 0 else (real(4) if a == 0 else real(7) if a == 1 else real(6) if a == 2 else real(1) if a == 3 else real(1)))
def nucX(o: Nat, a: Nat, k: Nat) -> Real:
    return (((real(-3.638) if k == 0 else real(-0.015) if k == 1 else real(0)) if a == 0 else (real(-0.621) if k == 0 else real(0.024) if k == 1 else real(0)) if a == 1 else (real(1.789) if k == 0 else real(-0.006) if k == 1 else real(0)) if a == 2 else (real(2.896) if k == 0 else real(1.6) if k == 1 else real(0)) if a == 3 else (real(2.855) if k == 0 else real(-1.64) if k == 1 else real(0))) if o == 0 else ((real(-2.889) if k == 0 else real(0.032) if k == 1 else real(0)) if a == 0 else (real(-0.037) if k == 0 else real(0.042) if k == 1 else real(0)) if a == 1 else (real(2.243) if k == 0 else real(-0.28) if k == 1 else real(0)) if a == 2 else (real(-5.385) if k == 0 else real(0.062) if k == 1 else real(0)) if a == 3 else (real(3.741) if k == 0 else real(1.197) if k == 1 else real(0))))
def enc(s: Nat, i: Nat) -> Nat:
    return i + i // 2 if s == 0 else 3 * i + 2
def decs(j: Nat) -> Nat:
    return j % 3 // 2
def deci(j: Nat) -> Nat:
    return j // 3 if j % 3 == 2 else j - j // 3
@table(6,size(0))
def EA(q: Nat, h: Nat) -> Real:
    return sa(q, h) if 0 < sa(q, h) else 1
@table(6,size(0),3)
def EC(q: Nat, h: Nat, k: Nat) -> Real:
    return nucX(q % 2, sat(q, h), k) if sat(q, h) < 5 else sxx(q, h, k)
@table(6,size(0))
def EH(q: Nat, h: Nat) -> Real:
    return 1 / (2 * EA(q, h)) if q < 2 or smo(q, h) == 0 else 0
@table(6,size(1))
def FW(q: Nat, i: Nat) -> Real:
    return fww(q, i) if smo(q, fsh(q, i)) == 0 else fww(q, i) * sqrt((2 * (EA(q, fsh(q, i)))) ** fnn(q, i) / factorial(fnn(q, i)))
@table(2,size(2))
def LA(o: Nat, j: Nat) -> Real:
    return EA(o, ls(o) + j)
@table(2,size(2),3)
def LX(o: Nat, j: Nat, k: Nat) -> Real:
    return EC(o, ls(o) + j, k)
@table(2,3,size(1),size(3))
def O1(o: Nat, k: Nat, i: Nat, j: Nat) -> Real:
    return FW(o, i) * FW(o, j) * ov(fnn(o, i), (EH(o, fsh(o, i))), (EC(o, fsh(o, i), k)), (EA(o, fsh(o, i))), (EC(o, fsh(o, i), k)), fnn(o, j), (EH(o, fsh(o, j))), (EC(o, fsh(o, j), k)), (EA(o, fsh(o, j))), (EC(o, fsh(o, j), k)))
@table(2,size(3),size(3))
def OM(o: Nat, i: Nat, j: Nat) -> Real:
    return FW(o, i) * (-1) ** fnn(o, i) * FW(o, j) * ov(fnn(o, i), (EH(o, fsh(o, i))), -(EC(o, fsh(o, i), 2)), (EA(o, fsh(o, i))), -(EC(o, fsh(o, i), 2)), fnn(o, j), (EH(o, fsh(o, j))), (EC(o, fsh(o, j), 2)), (EA(o, fsh(o, j))), (EC(o, fsh(o, j), 2)))
@table(2,3,size(4),size(4))
def T1(o: Nat, k: Nat, i: Nat, j: Nat) -> Real:
    return FW(o, i) * (-2 * (EA(o, fsh(o, i)))) * (FW(o, j) * (-2 * (EA(o, fsh(o, j))))) * ov(fnn(o, i) + 1, (EH(o, fsh(o, i))), (EC(o, fsh(o, i), k)), (EA(o, fsh(o, i))), (EC(o, fsh(o, i), k)), fnn(o, j) + 1, (EH(o, fsh(o, j))), (EC(o, fsh(o, j), k)), (EA(o, fsh(o, j))), (EC(o, fsh(o, j), k)))
@table(2,2,size(5),size(6))
def Sp(o: Nat, s: Nat, a: Nat, b: Nat) -> Real:
    return O1(o, 0, fi(o, s, a, 0), fi(o, s, b, 0)) * O1(o, 1, fi(o, s, a, 1), fi(o, s, b, 1)) * O1(o, 2, fi(o, s, a, 2), fi(o, s, b, 2)) if b < nF(o, s) else 0
@table(2,2,size(6),size(6))
def Sx(o: Nat, s: Nat, a: Nat, b: Nat) -> Real:
    return (Sp(o, s, a, b) + (-1) ** s * (O1(o, 0, fi(o, s, a, 0), fi(o, s, b, 0)) * O1(o, 1, fi(o, s, a, 1), fi(o, s, b, 1)) * OM(o, fi(o, s, a, 2), fi(o, s, b, 2)))) / 2 if a < nF(o, s) and b < nF(o, s) else 0
def Tp(o: Nat, s: Nat, a: Nat, b: Nat) -> Real:
    return (T1(o, 0, fi(o, s, a, 0), fi(o, s, b, 0)) * O1(o, 1, fi(o, s, a, 1), fi(o, s, b, 1)) * O1(o, 2, fi(o, s, a, 2), fi(o, s, b, 2)) + O1(o, 0, fi(o, s, a, 0), fi(o, s, b, 0)) * T1(o, 1, fi(o, s, a, 1), fi(o, s, b, 1)) * O1(o, 2, fi(o, s, a, 2), fi(o, s, b, 2)) + O1(o, 0, fi(o, s, a, 0), fi(o, s, b, 0)) * O1(o, 1, fi(o, s, a, 1), fi(o, s, b, 1)) * T1(o, 2, fi(o, s, a, 2), fi(o, s, b, 2))) / 2
@table(2,2,size(5))
def hcf(o: Nat, s: Nat, a: Nat) -> Real:
    return (FW(o, fi(o, s, a, 0)) * FW(o, fi(o, s, a, 1)) * FW(o, fi(o, s, a, 2))) / (2 * EA(o, (fsh(o, fi(o, s, a, 0))))) ** (fnn(o, fi(o, s, a, 0)) + fnn(o, fi(o, s, a, 1)) + fnn(o, fi(o, s, a, 2)))
def cou1(o: Nat, s: Nat, a: Nat, b: Nat, z: Real) -> Real:
    p = EA(o, (fsh(o, fi(o, s, a, 0))))
    q = EA(o, (fsh(o, fi(o, s, b, 0))))
    return hcf(o, s, a) * hcf(o, s, b) * (2 * PI ** 2 * sqrt(PI / (p + q)) / (p * q) * ((-1) ** (fnn(o, fi(o, s, b, 0)) + fnn(o, fi(o, s, b, 1)) + fnn(o, fi(o, s, b, 2))) * hcoul(p * q / (p + q), fnn(o, fi(o, s, a, 0)) + fnn(o, fi(o, s, b, 0)), fnn(o, fi(o, s, a, 1)) + fnn(o, fi(o, s, b, 1)), fnn(o, fi(o, s, a, 2)) + fnn(o, fi(o, s, b, 2)), EC(o, (fsh(o, fi(o, s, a, 0))), 0) - EC(o, (fsh(o, fi(o, s, b, 0))), 0), EC(o, (fsh(o, fi(o, s, a, 0))), 1) - EC(o, (fsh(o, fi(o, s, b, 0))), 1), z - EC(o, (fsh(o, fi(o, s, b, 0))), 2))))
@table(2,2,size(5),size(5))
def CxT(o: Nat, s: Nat, a: Nat, b: Nat) -> Real:
    return (cou1(o, s, a, b, EC(o, (fsh(o, fi(o, s, a, 0))), 2)) if (EC(o, fsh(o, (fi(o, s, b, 2))), 2)) == 0 and fnn(o, fi(o, s, b, 2)) % 2 == s else (cou1(o, s, a, b, EC(o, (fsh(o, fi(o, s, a, 0))), 2)) + (-1) ** s * ((-1) ** fnn(o, fi(o, s, a, 2)) * cou1(o, s, a, b, -EC(o, (fsh(o, fi(o, s, a, 0))), 2)))) / 2) / (2 * PI) if b <= a and a < nX(o, s) + nL(o) else 0
@table(2,2,size(7),size(7))
def SC(o: Nat, s: Nat, i: Nat, p: Nat) -> Real:
    return (sum((Sp(o, s, p, q) * C0(o, s, i, q)) for q in range((nM(o, s))))) if i < nM(o, s) and p < nM(o, s) else 0
@table(2,2,size(7),size(7))
def CSC(o: Nat, s: Nat, i: Nat, j: Nat) -> Real:
    return (sum((C0(o, s, j, p) * SC(o, s, i, p)) for p in range((nM(o, s))))) if i <= j and j < nM(o, s) else 0
@table(2,2,size(7),size(7))
def GW(o: Nat, s: Nat, i: Nat, j: Nat) -> Real:
    return CSC(o, s, i, j) - (sum((GW(o, s, k, j) * GW(o, s, k, i) / GW(o, s, k, k)) for k in range(i))) if i <= j and j < nM(o, s) else 0
@table(2,2,size(7),size(7))
def GR(o: Nat, s: Nat, i: Nat, k: Nat) -> Real:
    return GW(o, s, k, i) / sqrt(GW(o, s, k, k))
@table(2,2,size(7),size(7))
def GU(o: Nat, s: Nat, i: Nat, p: Nat) -> Real:
    return (C0(o, s, i, p) - (sum((GR(o, s, i, k) * GU(o, s, k, p)) for k in range(i)))) / sqrt(GW(o, s, i, i)) if i < nM(o, s) and p < nM(o, s) else 0
@table(2,2,size(7),size(7))
def GB(o: Nat, s: Nat, a: Nat, p: Nat) -> Real:
    return (sum((AA(o, s, a, b) * GU(o, s, b, p)) for b in range((nM(o, s)))))
@table(2,2,size(7),size(5))
def SB(o: Nat, s: Nat, a: Nat, j: Nat) -> Real:
    return (sum((GB(o, s, a, b) * Sp(o, s, j, b)) for b in range((nM(o, s))))) if a < nM(o, s) and j < nX(o, s) + nL(o) else 0
@table(2,2,size(7),size(7))
def SU(o: Nat, s: Nat, a: Nat, j: Nat) -> Real:
    return (sum((GU(o, s, a, b) * Sp(o, s, j, b)) for b in range((nM(o, s))))) if a < nM(o, s) and j < nX(o, s) + nL(o) else 0
@table(4,size(8))
def EP(q: Nat, e: Nat) -> Real:
    return EA(q, eA(q, e)) + EA(q % 2, eB(q, e))
@table(4,size(8),3)
def EX(q: Nat, e: Nat, k: Nat) -> Real:
    return gp(EA(q, eA(q, e)), EC(q, eA(q, e), k), EA(q % 2, eB(q, e)), EC(q % 2, eB(q, e), k))
@table(4,3,size(9),size(4),11)
def CO(q: Nat, k: Nat, i: Nat, j: Nat, t: Nat) -> Real:
    return 0 if fnn(q, i) + fnn(q % 2, j) < t else FW(q, i) * FW(q % 2, j) * pco(fnn(q, i), (EH(q, fsh(q, i))), (EA(q, fsh(q, i))), (EC(q, fsh(q, i), k)), fnn(q % 2, j), (EH((q % 2), fsh((q % 2), j))), (EA((q % 2), fsh((q % 2), j))), (EC((q % 2), fsh((q % 2), j), k)), t)
assert all(nM(o, s) <= nF(o, s) and nF(o, s) <= nX(o, s) + nL(o) for o in range(2) for s in range(2))
assert all(fsh(o, fi(o, s, a, k)) == (fsh(o, fi(o, s, a, 0))) for o in range(2) for s in range(2) for a in range(nX(o, s) + nL(o)) for k in range(3))
assert all(EC(o, (fsh(o, fi(o, s, a, 0))), 2) == 0 and fnn(o, fi(o, s, a, 2)) % 2 == s and (fsh(o, fi(o, s, a, 0))) < nS(o) and fnn(o, fi(o, s, a, 0)) + fnn(o, fi(o, s, a, 1)) + fnn(o, fi(o, s, a, 2)) <= sd(o, (fsh(o, fi(o, s, a, 0)))) for o in range(2) for s in range(2) for a in range(nM(o, s)))
assert all(0 < GW(o, s, a, a) for o in range(2) for s in range(2) for a in range(nM(o, s)))
assert all((fsh(o, fi(o, s, b, 0))) <= (fsh(o, fi(o, s, a, 0))) for o in range(2) for s in range(2) for a in range(nM(o, s)) for b in range(a + 1))
assert all((q < 2 and a < b) or (eA(q, pidx(q, a, b) + t) == a and eB(q, pidx(q, a, b) + t) == b and eT(q, pidx(q, a, b) + t) == t) for q in range(4) for a in range(nS(q)) for b in range(nS(q % 2)) for t in range(sd(q, a) + sd(q % 2, b) + 1))
assert all((fnn(o, fi(o, s, (nX(o, s) + j), k)) == 0 and FW(o, fi(o, s, (nX(o, s) + j), k)) == 1 and (EA(o, fsh(o, (fi(o, s, (nX(o, s) + j), k))))) == LA(o, j) and ((EC(o, fsh(o, (fi(o, s, (nX(o, s) + j), k))), k)) == LX(o, j, k) if k == 2 else sat(o, fsh(o, fi(o, s, (nX(o, s) + j), k))) == sat(o, ls(o) + j) and sxx(o, fsh(o, fi(o, s, (nX(o, s) + j), k)), k) == sxx(o, ls(o) + j, k))) for o in range(2) for s in range(2) for j in range(nL(o)) for k in range(3))

def nB(i0: Nat) -> Nat: ...
def cn(i0: Nat, i1: Nat, i2: Nat) -> Nat: ...
def nK(i0: Nat, i1: Nat, i2: Nat) -> Nat: ...
def nK1(i0: Nat, i1: Nat) -> Nat: ...
def nZ(i0: Nat, i1: Nat) -> Nat: ...
def nY(i0: Nat, i1: Nat) -> Nat: ...
def nT(i0: Nat, i1: Nat) -> Nat: ...
def nC(i0: Nat, i1: Nat) -> Nat: ...
def nH(i0: Nat) -> Nat: ...
def nW(i0: Nat) -> Nat: ...
def tn(i0: Nat, i1: Nat, i2: Nat) -> Nat: ...
def tA(i0: Nat, i1: Nat, i2: Nat) -> Nat: ...
def tB(i0: Nat, i1: Nat, i2: Nat) -> Nat: ...
def bt(i0: Nat, i1: Nat) -> Real: ...
def bc(i0: Nat, i1: Nat) -> Real: ...
def clo(i0: Nat, i1: Nat, i2: Nat, i3: Nat) -> Real: ...
def chi(i0: Nat, i1: Nat, i2: Nat, i3: Nat) -> Real: ...
def cx(i0: Nat, i1: Nat, i2: Nat, i3: Nat, i4: Nat) -> Real: ...
def CK(i0: Nat, i1: Nat, i2: Nat, i3: Nat, i4: Nat) -> Real: ...
def bz(i0: Nat, i1: Nat) -> Real: ...
def nuz(i0: Nat, i1: Nat, i2: Nat) -> Real: ...
def ta(i0: Nat, i1: Nat) -> Real: ...
def tr(i0: Nat, i1: Nat, i2: Nat) -> Real: ...
def tal(i0: Nat, i1: Nat, i2: Nat, i3: Nat) -> Real: ...
def tbe(i0: Nat, i1: Nat, i2: Nat) -> Real: ...
@table(4,size(10),size(11))
def DA(q: Nat, g: Nat, i: Nat) -> Real:
    return 1 / (1 / (EA((q + 2), fsh((q + 2), i))) - 1 / (2 * bt(q % 2, g))) if (EA((q + 2), fsh((q + 2), i))) < 2 * bt(q % 2, g) else 1
@table(4,size(10),size(11))
def DW(q: Nat, g: Nat, i: Nat) -> Real:
    return FW(q + 2, i) / (sqrt(PI / (DA(q, g, i) + 2 * bt(q % 2, g))) * (2 * bt(q % 2, g) / (DA(q, g, i) + 2 * bt(q % 2, g))) ** fnn(q + 2, i))
def N1d(q: Nat, g: Nat, k: Nat, i: Nat, j: Nat, c: Nat) -> Real:
    a = DA(q, g, i)
    b = DA(q, g, j)
    P = gp(a, (EC((q + 2), fsh((q + 2), i), k)), b, (EC((q + 2), fsh((q + 2), j), k)))
    return DW(q, g, i) * DW(q, g, j) * (sum((pco(fnn(q + 2, i), 1 / (2 * a), a, (EC((q + 2), fsh((q + 2), i), k)), fnn(q + 2, j), 1 / (2 * b), b, (EC((q + 2), fsh((q + 2), j), k)), t) * ((iv(t, 0, a + b, clo(q % 2, g, k, c) - P, chi(q % 2, g, k, c) - P) if c < cn(q % 2, g, k) else ful(t, a + b)) - (0 if c == 0 else iv(t, 0, a + b, clo(q % 2, g, k, c - 1) - P, chi(q % 2, g, k, c - 1) - P)))) for t in range((fnn(q + 2, i) + fnn(q + 2, j) + 1))))
@table(4,size(10),3,size(11),size(11),size(12))
def N1T(q: Nat, g: Nat, k: Nat, i: Nat, j: Nat, c: Nat) -> Real:
    return N1d(q, g, k, i, j, c) if j <= i and i < nK1(q, g) and c < cn(q % 2, g, k) + 1 else 0
@table(2,size(10),size(12),size(12),size(12))
def cxi(o: Nat, g: Nat, a: Nat, b: Nat, c: Nat) -> Real:
    return 1 / cx(o, g, a, b, c)
@table(4,size(10),2,size(13),size(13))
def NP(q: Nat, g: Nat, s: Nat, a: Nat, b: Nat) -> Real:
    return (0 if a < b else (1 if a == b else 2) * ((sum(((N1T(q, g, 0, max((fi(q + 2, s, a, 0)), (fi(q + 2, s, b, 0))), min((fi(q + 2, s, a, 0)), (fi(q + 2, s, b, 0))), ca)) * (sum(((N1T(q, g, 1, max((fi(q + 2, s, a, 1)), (fi(q + 2, s, b, 1))), min((fi(q + 2, s, a, 1)), (fi(q + 2, s, b, 1))), cb)) * (sum(((N1T(q, g, 2, max((fi(q + 2, s, a, 2)), (fi(q + 2, s, b, 2))), min((fi(q + 2, s, a, 2)), (fi(q + 2, s, b, 2))), cc)) * (cxi(q % 2, g, ca, cb, cc))) for cc in range((cn(q % 2,g,2) + 1))))) for cb in range((cn(q % 2,g,1) + 1))))) for ca in range((cn(q % 2,g,0) + 1)))) / (bc(q % 2, g) * sqrt(4 * bt(q % 2, g) / PI) ** 3) if a < nK(q, g, s) else 0))
@table(4,size(10),2,size(14),size(13))
def NH(q: Nat, g: Nat, s: Nat, v: Nat, a: Nat) -> Real:
    return (sum((NP(q, g, s, a, b) * CK(q, g, s, v, b)) for b in range((nK(q, g, s)))))
@table(4,size(10),2,size(14),size(14))
def NG(q: Nat, g: Nat, s: Nat, v: Nat, w: Nat) -> Real:
    return (sum((CK(q, g, s, v, a) * NH(q, g, s, w, a)) for a in range((nK(q, g, s)))))
@table(4,2,size(14),size(13))
def CT(q: Nat, s: Nat, v: Nat, a: Nat) -> Real:
    return (sum((CK(q, g, s, v, a) if a < nK(q, g, s) else 0) for g in range((nB(q % 2)))))
@table(2,3,size(15))
def tc(o: Nat, a: Nat, b: Nat) -> Real:
    return tr(o, a, b) ** 6
@table(2,3,size(15),6,6,6)
def tmf(o: Nat, a: Nat, b: Nat, i: Nat, j: Nat, k: Nat) -> Real:
    return tmul(i, j, k) * tal(o, a, b, (i + j + k) // 2)
@table(2,3,size(15),6,6,6)
def tww(o: Nat, a: Nat, b: Nat, i: Nat, j: Nat, k: Nat) -> Real:
    return twt(tc(o, a, b), ta(o, b), i, j, k)
@table(2,2,size(16))
def nu(o: Nat, s: Nat, v: Nat) -> Real:
    return nuz(o, s, v) if v < nZ(o, s) else 1 / tbe(o, tA(o, s, v - nZ(o, s)), tB(o, s, v - nZ(o, s)))
@table(2)
def EHart(o: Nat) -> Real:
    return (sum((NG(o + 2, g, 0, 0, 0)) for g in range((nB(o))))) + (sum(((sum(((sum((tmf(o, a, b, i, j, k) ** 2 / tww(o, a, b, i, j, k)) for i in range((tn(o, a, b))) for j in range((tn(o, a, b)) - i) for k in range((tn(o, a, b)) - i - j)))) for b in range((nW(o)))))) for a in range(3)))
assert all(0 < bt(o, g) and 0 < bc(o, g) and 0 < bz(o, g) for o in range(2) for g in range(nB(o)))
assert all(clo(o, g, k, c) <= chi(o, g, k, c) and clo(o, g, k, c) <= clo(o, g, k, c - 1) and chi(o, g, k, c - 1) <= chi(o, g, k, c) for o in range(2) for g in range(nB(o)) for k in range(3) for c in range(cn(o, g, k)))
assert all(clo(o, g, 2, c) == -chi(o, g, 2, c) for o in range(2) for g in range(nB(o)) for c in range(cn(o, g, 2)))
assert all(0 < cx(o, g, a, b, c) and cx(o, g, a, b, c) <= 1 for o in range(2) for g in range(nB(o)) for a in range(cn(o, g, 0) + 1) for b in range(cn(o, g, 1) + 1) for c in range(cn(o, g, 2) + 1))
assert all(fi(q + 2, s, a, k) < nK1(q, g) and smo(q + 2, fsh(q + 2, fi(q + 2, s, a, k))) == 0 and (EA((q + 2), fsh((q + 2), (fi(q + 2, s, a, k))))) < 2 * bt(q % 2, g) for q in range(4) for g in range(nB(q % 2)) for s in range(2) for a in range(nK(q, g, s)) for k in range(3))
assert all(nK(o, g, s) <= nY(o, s) and nK(o + 2, g, 0) <= nH(o) for o in range(2) for g in range(nB(o)) for s in range(2))
assert all(fsh(o + 2, fi(o + 2, s, a, k)) == (fsh((o + 2), fi((o + 2), s, a, 0))) for o in range(2) for s in range(2) for a in range(nY(o, s) + nT(o, s)) for k in range(3))
assert all(EC(o + 2, (fsh((o + 2), fi((o + 2), s, a, 0))), 2) == 0 and fnn(o + 2, fi(o + 2, s, a, 2)) % 2 == s and (fsh((o + 2), fi((o + 2), s, a, 0))) < nS(o + 2) and fnn(o + 2, fi(o + 2, s, a, 0)) + fnn(o + 2, fi(o + 2, s, a, 1)) + fnn(o + 2, fi(o + 2, s, a, 2)) <= sd(o + 2, (fsh((o + 2), fi((o + 2), s, a, 0)))) for o in range(2) for s in range(2) for a in range(nY(o, s) + nT(o, s)))
assert all((fnn((o + 2 + 2), fi((o + 2 + 2), 0, j, k)) == 0 and FW((o + 2 + 2), fi((o + 2 + 2), 0, j, k)) == 1 and (EA(((o + 2 + 2)), fsh(((o + 2 + 2)), (fi((o + 2 + 2), 0, j, k))))) == LA(o, j) and ((EC(((o + 2 + 2)), fsh(((o + 2 + 2)), (fi((o + 2 + 2), 0, j, k))), k)) == LX(o, j, k) if k == 2 else sat((o + 2 + 2), fsh((o + 2 + 2), fi((o + 2 + 2), 0, j, k))) == sat(o, ls(o) + j) and sxx((o + 2 + 2), fsh((o + 2 + 2), fi((o + 2 + 2), 0, j, k)), k) == sxx(o, ls(o) + j, k))) for o in range(2) for j in range(nH(o)) for k in range(3))
assert all(psd(nZ(o, s), lambda v, w: (real(1) if v == w else real(0)) - (sum((NG(o, g, s, v, w)) for g in range((nB(o)))))) for o in range(2) for s in range(2))
assert all(psd(nZ(o, s), lambda v, w: (nuz(o, s, v) if v == w else 0) - (sum((1 / bz(o, g) * NG(o, g, s, v, w)) for g in range((nB(o)))))) for o in range(2) for s in range(2))
assert all(0 < nu(o, s, v) for o in range(2) for s in range(2) for v in range(nZ(o, s) + nT(o, s)))
assert all((tn(o, a, b) == 0 or tn(o, a, b) == 4 or tn(o, a, b) == 6) and 0 < ta(o, b) and 0 < tr(o, a, b) for o in range(2) for a in range(3) for b in range(nW(o)))
assert all(tA(o, s, v) < 3 and tB(o, s, v) < nW(o) and fnn(o + 2, (fi(o + 2, s, nY(o, s) + v, 0))) + fnn(o + 2, (fi(o + 2, s, nY(o, s) + v, 1))) + fnn(o + 2, (fi(o + 2, s, nY(o, s) + v, 2))) < tn(o, tA(o, s, v), tB(o, s, v)) for o in range(2) for s in range(2) for v in range(nT(o, s)))
assert all(smo(o + 2, fsh(o + 2, (fi(o + 2, s, nY(o, s) + v, k)))) == 1 and sat(o + 2, fsh(o + 2, (fi(o + 2, s, nY(o, s) + v, k)))) == tA(o, s, v) and (EA((o + 2), fsh((o + 2), ((fi(o + 2, s, nY(o, s) + v, k)))))) == ta(o, tB(o, s, v)) and fww(o + 2, (fi(o + 2, s, nY(o, s) + v, k))) == tr(o, tA(o, s, v), tB(o, s, v)) for o in range(2) for s in range(2) for v in range(nT(o, s)) for k in range(3))
assert all((sum(((sum((1 if tA(o, s, v) == a and tB(o, s, v) == b and fnn(o + 2, (fi(o + 2, s, nY(o, s) + v, 0))) == i and fnn(o + 2, (fi(o + 2, s, nY(o, s) + v, 1))) == j and fnn(o + 2, (fi(o + 2, s, nY(o, s) + v, 2))) == k else 0) for v in range((nT(o, s)))))) for s in range(2))) == 1 for o in range(2) for a in range(3) for b in range(nW(o)) for i in range(tn(o, a, b)) for j in range(tn(o, a, b) - i) for k in range(tn(o, a, b) - i - j))

def vfw(i0: Nat, i1: Nat) -> Nat: ...
def vbk(i0: Nat, i1: Nat) -> Nat: ...
def nD(i0: Nat) -> Nat: ...
def nV(i0: Nat) -> Nat: ...
def vi(i0: Nat, i1: Nat) -> Nat: ...
def da(i0: Nat) -> Nat: ...
def db(i0: Nat) -> Nat: ...
def nE(i0: Nat) -> Nat: ...
def nU(i0: Nat, i1: Nat) -> Nat: ...
def ub(i0: Nat, i1: Nat, i2: Nat) -> Nat: ...
def cnuc(i0: Nat, i1: Nat) -> Real: ...
def vc(i0: Nat, i1: Nat) -> Real: ...
def ue(i0: Nat, i1: Nat, i2: Nat) -> Real: ...
def ux(i0: Nat, i1: Nat, i2: Nat) -> Real: ...
def cD(i0: Nat, i1: Nat, i2: Nat) -> Real: ...
def alp(i0: Nat) -> Real: ...
def cpar(i0: Nat, i1: Nat, i2: Nat) -> Real: ...
@table(2,size(17))
def vt(o: Nat, j: Nat) -> Real:
    return (CT(o + 2, 0, 0, j) if j < nH(o) else 0) - (sum((nucZ(o, a) * (cnuc(o, j) if sat(o, ls(o) + j) == a else 0)) for a in range(5)))
@table(2,3,size(18),size(17))
def M1(o: Nat, k: Nat, e: Nat, j: Nat) -> Real:
    return gmom(eT(o, e), EP(o, e), EX(o, e, k), LA(o, j), LX(o, j, k))
@table(2,3,size(18),3,size(15),2,6)
def MT(o: Nat, k: Nat, e: Nat, a: Nat, b: Nat, m: Nat, i: Nat) -> Real:
    return ov((m + 1) * i, 0, nucX(o, a, k), (m + 1) * ta(o, b), nucX(o, a, k), eT(o, e), 0, EX(o, e, k), EP(o, e), EX(o, e, k)) if i < tn(o, a, b) else 0
@table(2,size(10),3,size(18),size(12))
def MC(o: Nat, g: Nat, k: Nat, e: Nat, c: Nat) -> Real:
    return cnv(eT(o, e), EP(o, e), 4 * bt(o, g), clo(o, g, k, c) - EX(o, e, k), chi(o, g, k, c) - EX(o, e, k)) if c < cn(o, g, k) else 0
@table(2,size(10),3,size(18),size(12))
def ME(o: Nat, g: Nat, k: Nat, e: Nat, c: Nat) -> Real:
    return ((MC(o, g, k, e, c) if c < cn(o, g, k) else ful(eT(o, e), EP(o, e))) - (0 if c == 0 else MC(o, g, k, e, c - 1)))
@table(2,size(10),size(18),6,size(12))
def MZ(o: Nat, g: Nat, e: Nat, w: Nat, ca: Nat) -> Real:
    return (sum((ME(o, g, 1, e, cb) * (sum((ME(o, g, 2, e - eT(o, e) + 2 * w, cc) * cx(o, g, ca, cb, cc)) for cc in range((cn(o, g, 2) + 1))))) for cb in range((cn(o, g, 1) + 1)))) if ca < cn(o, g, 0) + 1 and eT(o, e) + 2 * w < sd(o, eA(o, e)) + sd(o, eB(o, e)) + 1 else 0
def mom1(o: Nat, e: Nat, t: Nat, u: Nat, w: Nat) -> Real:
    return (sum((vt(o, j) * (M1(o, 0, e + t, j) * M1(o, 1, e + u, j) * M1(o, 2, e + 2 * w, j))) for j in range((nD(o))))) + (sum(((sum(((sum((tmf(o, a, b, i, j, k) * (MT(o, 0, e + t, a, b, 0, i) * MT(o, 1, e + u, a, b, 0, j) * MT(o, 2, e + 2 * w, a, b, 0, k))) for i in range((tn(o, a, b))) for j in range((tn(o, a, b)) - i) for k in range((tn(o, a, b)) - i - j))) - 1 / 2 * (sum((tww(o, a, b, i, j, k) * (MT(o, 0, e + t, a, b, 1, i) * MT(o, 1, e + u, a, b, 1, j) * MT(o, 2, e + 2 * w, a, b, 1, k))) for i in range((tn(o, a, b))) for j in range((tn(o, a, b)) - i) for k in range((tn(o, a, b)) - i - j)))) for b in range((nW(o)))))) for a in range(3))) - 1 / 2 * (sum((bc(o, g) * (sum((ME(o, g, 0, e + t, ca) * MZ(o, g, e + u, w, ca)) for ca in range((cn(o, g, 0) + 1))))) for g in range((nB(o)))))
@table(2,size(19),size(19),11,11,6)
def Mom1(o: Nat, a: Nat, b: Nat, t: Nat, u: Nat, w: Nat) -> Real:
    return mom1(o, pidx(o, a, b), t, u, w) if a < nS(o) and b <= a and t + u + 2 * w < sd(o, a) + sd(o, b) + 1 else 0
@table(2,size(20))
def VP(o: Nat, n: Nat) -> Real:
    return LA(o, vi(o, da(n))) + LA(o, vi(o, db(n)))
@table(2,size(20),3)
def VX(o: Nat, n: Nat, k: Nat) -> Real:
    return gp(LA(o, vi(o, da(n))), LX(o, vi(o, da(n)), k), LA(o, vi(o, db(n))), LX(o, vi(o, db(n)), k))
@table(2,size(20))
def VK(o: Nat, n: Nat) -> Real:
    return (1 if da(n) == db(n) else 2) * (vc(o, da(n)) * vc(o, db(n)) * (gk(LA(o, vi(o, da(n))), LX(o, vi(o, da(n)), 0), LA(o, vi(o, db(n))), LX(o, vi(o, db(n)), 0)) * gk(LA(o, vi(o, da(n))), LX(o, vi(o, da(n)), 1), LA(o, vi(o, db(n))), LX(o, vi(o, db(n)), 1)) * gk(LA(o, vi(o, da(n))), LX(o, vi(o, da(n)), 2), LA(o, vi(o, db(n))), LX(o, vi(o, db(n)), 2))))
@table(2,size(20))
def VF(o: Nat, n: Nat) -> Nat:
    return 0 if abs(VK(o, n)) < 0.00000001234 else 1
@table(2)
def Veps(o: Nat) -> Real:
    return (sum(((sum((abs(VK(o, i * (i + 1) // 2 + j)) if VF(o, i * (i + 1) // 2 + j) == 0 else 0) for j in range((i + 1))))) for i in range((nV(o)))))
def M2d(o: Nat, k: Nat, e: Nat, n: Nat) -> Real:
    return 0 if VF(o, n) == 0 else gmom(eT(o, e), EP(o, e), EX(o, e, k), VP(o, n), VX(o, n, k))
@table(2,3,size(18),size(21))
def M2S(o: Nat, k: Nat, e: Nat, r: Nat) -> Real:
    return M2d(o, k, e, vbk(o, r))
def M2(o: Nat, k: Nat, e: Nat, n: Nat) -> Real:
    return M2S(o, k, e, vfw(o, n)) if vbk(o, vfw(o, n)) == n else M2d(o, k, e, n)
def mom2(o: Nat, e: Nat, t: Nat, u: Nat, w: Nat) -> Real:
    return (sum(((sum((0 if VF(o, i * (i + 1) // 2 + j) == 0 else VK(o, i * (i + 1) // 2 + j) * (M2(o, 0, e + t, i * (i + 1) // 2 + j) * M2(o, 1, e + u, i * (i + 1) // 2 + j) * M2(o, 2, e + 2 * w, i * (i + 1) // 2 + j))) for j in range((i + 1))))) for i in range((nV(o)))))
@table(2,size(19),size(19),11,11,6)
def Mom2(o: Nat, a: Nat, b: Nat, t: Nat, u: Nat, w: Nat) -> Real:
    return mom2(o, pidx(o, a, b), t, u, w) if a < nS(o) and b <= a and t + u + 2 * w < sd(o, a) + sd(o, b) + 1 else 0
@table(2,3,size(22))
def uE(o: Nat, A: Nat, j: Nat) -> Real:
    return ue(o, A, j) + alp(o)
@table(2,3,size(22))
def uT(o: Nat, A: Nat, j: Nat) -> Real:
    return ta(o, ub(o, A, j))
@table(2,3,size(22))
def uC(o: Nat, A: Nat, j: Nat) -> Real:
    return ux(o, A, j) * cD(o, A, ub(o, A, j))
@table(2,3,size(22),size(4))
def UL(o: Nat, A: Nat, j: Nat, i: Nat) -> Real:
    return uT(o, A, j) / ((EA(o, fsh(o, i))) + uE(o, A, j) + uT(o, A, j))
def UP(o: Nat, A: Nat, j: Nat, k: Nat, i: Nat) -> Real:
    return gp((EA(o, fsh(o, i))), (EC(o, fsh(o, i), k)), uE(o, A, j), nucX(o, A, k))
@table(2,3,size(22),size(4))
def UH(o: Nat, A: Nat, j: Nat, i: Nat) -> Real:
    return ((EH(o, fsh(o, i))) - 1 / (2 * ((EA(o, fsh(o, i))) + uE(o, A, j) + uT(o, A, j)))) / UL(o, A, j, i) ** 2
@table(2,3,size(22),3,size(4))
def UB(o: Nat, A: Nat, j: Nat, k: Nat, i: Nat) -> Real:
    return UP(o, A, j, k, i) + ((EC(o, fsh(o, i), k)) - UP(o, A, j, k, i)) / UL(o, A, j, i)
@table(2,3,size(22),size(4))
def UA(o: Nat, A: Nat, j: Nat, i: Nat) -> Real:
    return ((EA(o, fsh(o, i))) + uE(o, A, j)) * UL(o, A, j, i)
@table(2,3,size(22),3,size(4))
def UC(o: Nat, A: Nat, j: Nat, k: Nat, i: Nat) -> Real:
    return gp(UA(o, A, j, i), UP(o, A, j, k, i), uE(o, A, j), nucX(o, A, k))
@table(2,3,size(22),3,size(4))
def UW(o: Nat, A: Nat, j: Nat, k: Nat, i: Nat) -> Real:
    return FW(o, i) * gk((EA(o, fsh(o, i))), (EC(o, fsh(o, i), k)), uE(o, A, j), nucX(o, A, k)) * (sqrt(PI / ((EA(o, fsh(o, i))) + uE(o, A, j) + uT(o, A, j))) * UL(o, A, j, i) ** fnn(o, i)) * gk(UA(o, A, j, i), UP(o, A, j, k, i), uE(o, A, j), nucX(o, A, k))
@table(2,3,3,size(4),size(4),size(22))
def U1(o: Nat, A: Nat, k: Nat, i: Nat, l: Nat, j: Nat) -> Real:
    return FW(o, i) * UW(o, A, j, k, l) * ov(fnn(o, i), (EH(o, fsh(o, i))), (EC(o, fsh(o, i), k)), (EA(o, fsh(o, i))), (EC(o, fsh(o, i), k)), fnn(o, l), UH(o, A, j, l), UB(o, A, j, k, l), UA(o, A, j, l) + uE(o, A, j), UC(o, A, j, k, l))
def Y1T(o: Nat, A: Nat, k: Nat, i: Nat, l: Nat, j: Nat, m: Nat) -> Real:
    return UW(o, A, j, k, i) * UW(o, A, m, k, l) * ov(fnn(o, i), UH(o, A, j, i), UB(o, A, j, k, i), UA(o, A, j, i) + uE(o, A, j), UC(o, A, j, k, i), fnn(o, l), UH(o, A, m, l), UB(o, A, m, k, l), UA(o, A, m, l) + uE(o, A, m), UC(o, A, m, k, l)) if l <= i and j < nU(o, A) and m < nU(o, A) else 0
@table(3,3,size(4) + 1,size(4),size(22),size(22))
def Y1S(A: Nat, k: Nat, i: Nat, l: Nat, j: Nat, m: Nat) -> Real:
    return Y1T(0, A, k, i - 1, l, j, m) if l < i else Y1T(1, A, k, l, i, j, m)
def Y1G(o: Nat, A: Nat, k: Nat, i: Nat, l: Nat, j: Nat, m: Nat) -> Real:
    return Y1S(A, k, i + 1, l, j, m) if o == 0 and l <= i else Y1S(A, k, l, i, j, m) if o == 1 and l <= i else Y1T(o, A, k, i, l, j, m)
def Y1(o: Nat, A: Nat, k: Nat, i: Nat, l: Nat, j: Nat, m: Nat) -> Real:
    return Y1G(o, A, k, i, l, j, m) if l <= i else Y1G(o, A, k, l, i, m, j)
@table(2,9,2,size(7),size(7))
def XP(o: Nat, m: Nat, s: Nat, a: Nat, b: Nat) -> Real:
    return ((sum((CO(o, 0, fi(o, s, a, 0), fi(o, s, b, 0), t) * CO(o, 1, fi(o, s, a, 1), fi(o, s, b, 1), u) * CO(o, 2, fi(o, s, a, 2), fi(o, s, b, 2), 2 * w + 0) * Mom1(o, (fsh(o, fi(o, s, a, 0))), (fsh(o, fi(o, s, b, 0))), t, u, w)) for w in range(((sd(o, (fsh(o, fi(o, s, a, 0)))) + sd(o, (fsh(o, fi(o, s, b, 0)))) + 1) + 1 - 0) // 2) for u in range((sd(o, (fsh(o, fi(o, s, a, 0)))) + sd(o, (fsh(o, fi(o, s, b, 0)))) + 1) - (2 * w + 0)) for t in range((sd(o, (fsh(o, fi(o, s, a, 0)))) + sd(o, (fsh(o, fi(o, s, b, 0)))) + 1) - (2 * w + 0) - u))) if m == 0 else Tp(o, s, a, b) if m == 1 else (sum((CO(o, 0, fi(o, s, a, 0), fi(o, s, b, 0), t) * CO(o, 1, fi(o, s, a, 1), fi(o, s, b, 1), u) * CO(o, 2, fi(o, s, a, 2), fi(o, s, b, 2), 2 * w + 0) * Mom2(o, (fsh(o, fi(o, s, a, 0))), (fsh(o, fi(o, s, b, 0))), t, u, w)) for w in range(((sd(o, (fsh(o, fi(o, s, a, 0)))) + sd(o, (fsh(o, fi(o, s, b, 0)))) + 1) + 1 - 0) // 2) for u in range((sd(o, (fsh(o, fi(o, s, a, 0)))) + sd(o, (fsh(o, fi(o, s, b, 0)))) + 1) - (2 * w + 0)) for t in range((sd(o, (fsh(o, fi(o, s, a, 0)))) + sd(o, (fsh(o, fi(o, s, b, 0)))) + 1) - (2 * w + 0) - u))) if m == 2 else (sum((uC(o, m - 3, j) * (U1(o, m - 3, 0, fi(o, s, a, 0), fi(o, s, b, 0), j) * U1(o, m - 3, 1, fi(o, s, a, 1), fi(o, s, b, 1), j) * U1(o, m - 3, 2, fi(o, s, a, 2), fi(o, s, b, 2), j))) for j in range((nU(o, m - 3))))) if m < 6 else (sum((uC(o, m - 6, j) * (sum((uC(o, m - 6, l) * (Y1(o, m - 6, 0, fi(o, s, a, 0), fi(o, s, b, 0), j, l) * Y1(o, m - 6, 1, fi(o, s, a, 1), fi(o, s, b, 1), j, l) * Y1(o, m - 6, 2, fi(o, s, a, 2), fi(o, s, b, 2), j, l))) for l in range((nU(o, m - 6)))))) for j in range((nU(o, m - 6)))))) if b <= a and a < nM(o, s) else 0
@table(2,9,2,size(7),size(7))
def GM(o: Nat, m: Nat, s: Nat, a: Nat, b: Nat) -> Real:
    return GB(o, s, a, b) if m < 3 else GU(o, s, a, b) if m < 6 else GB(o, s, a, b)
@table(2,9,2,size(7),size(7))
def XH(o: Nat, m: Nat, s: Nat, a: Nat, c: Nat) -> Real:
    return (sum((GM(o, m, s, a, b) * XP(o, m, s, max(c, b), min(c, b))) for b in range((nM(o, s))))) if a < nM(o, s) and c < nM(o, s) else 0
@table(2,9,2,size(7),size(7))
def XOT(o: Nat, m: Nat, s: Nat, a: Nat, b: Nat) -> Real:
    return (sum((GM(o, m, s, a, c) * XH(o, m, s, b, c)) for c in range((nM(o, s))))) if b <= a and a < nM(o, s) else 0
@table(2,3,size(3),size(4),size(23))
def TV(o: Nat, k: Nat, i: Nat, j: Nat, d: Nat) -> Real:
    return FW(o, i) * (FW(o, j) * gk((EA(o, fsh(o, j))), (EC(o, fsh(o, j), k)), LA(o, vi(o, d)), LX(o, vi(o, d), k))) * ov(fnn(o, i), (EH(o, fsh(o, i))), (EC(o, fsh(o, i), k)), (EA(o, fsh(o, i))), (EC(o, fsh(o, i), k)), fnn(o, j), (EH(o, fsh(o, j))), (EC(o, fsh(o, j), k)), (EA(o, fsh(o, j))) + LA(o, vi(o, d)), gp((EA(o, fsh(o, j))), (EC(o, fsh(o, j), k)), LA(o, vi(o, d)), LX(o, vi(o, d), k)))
@table(2,2,size(6),size(7))
def XV(o: Nat, s: Nat, a: Nat, b: Nat) -> Real:
    return (sum((vc(o, d) * (TV(o, 0, fi(o, s, a, 0), fi(o, s, b, 0), d) * TV(o, 1, fi(o, s, a, 1), fi(o, s, b, 1), d) * TV(o, 2, fi(o, s, a, 2), fi(o, s, b, 2), d))) for d in range((nV(o))))) if a < nF(o, s) and b < nM(o, s) else 0
@table(2,3,2,size(7),size(7))
def UO(o: Nat, A: Nat, s: Nat, a: Nat, b: Nat) -> Real:
    return (sum((AA(o, s, b, c) * (XOT(o, (3 + A), s, max(a, c), min(a, c)))) for c in range((nM(o, s))))) if a < nM(o, s) and b < nM(o, s) else 0
@table(2,2,size(7),size(7))
def Sbb(o: Nat, s: Nat, a: Nat, b: Nat) -> Real:
    return (sum((AA(o, s, a, c) * AA(o, s, b, c)) for c in range((nM(o, s)))))
def XR0(o: Nat, s: Nat, a: Nat, j: Nat) -> Real:
    return (sum((GB(o, s, a, b) * XV(o, s, j, b)) for b in range((nM(o, s)))))
assert all(nH(o) <= nD(o) and nD(o) <= nL(o) and 0 < alp(o) for o in range(2))
assert all(LX(o, j, 2) == 0 for o in range(2) for j in range(nD(o)))
assert all(vi(o, i) < nD(o) for o in range(2) for i in range(nV(o)))
assert all(da(i * (i + 1) // 2 + j) == i and db(i * (i + 1) // 2 + j) == j for o in range(2) for i in range(nV(o)) for j in range(i + 1))
assert all(ub(o, A, j) < nW(o) and 0 < ue(o, A, j) for o in range(2) for A in range(3) for j in range(nU(o, A)))

def cAm(i0: Nat, i1: Nat, i2: Nat, i3: Nat, i4: Nat) -> Real: ...
def cZ(i0: Nat, i1: Nat, i2: Nat, i3: Nat, i4: Nat) -> Real: ...
def cP(i0: Nat, i1: Nat, i2: Nat, i3: Nat, i4: Nat) -> Real: ...
def cH(i0: Nat, i1: Nat, i2: Nat, i3: Nat, i4: Nat) -> Real: ...
def g6(t: Real, a: Real, c: Real) -> Real:
    return (sqrt(PI / (a + t)) * sqrt(PI / (a * t / (a + t) + c))) ** 3
@table(2,3,2,size(7),size(7))
def cT(o: Nat, A: Nat, s: Nat, a: Nat, b: Nat) -> Real:
    return cAm(o, A, s, a, b) - cAm(o, A, s, b, a)
@table(2,3,2,size(7),size(7))
def cU(o: Nat, A: Nat, s: Nat, a: Nat, b: Nat) -> Real:
    return UO(o, A, s, b, a) + cT(o, A, s, a, b) / 2
@table(2,3,2,size(7),size(7))
def cV(o: Nat, A: Nat, s: Nat, a: Nat, b: Nat) -> Real:
    return (sum((cT(o, A, s, a, c) * cU(o, A, s, b, c)) for c in range((nM(o, s))))) if a < nM(o, s) and b < nM(o, s) else 0
def cS(o: Nat, A: Nat, b: Nat) -> Real:
    return (real(0) if 0 == 0 and b == A else real(1)) * (UO(o, A, 0, b, A) + cT(o, A, 0, A, b))
@table(2,3)
def cB(o: Nat, A: Nat) -> Real:
    return (sum(((sum(((uC(o, A, j) * ux(o, A, l) if ub(o, A, j) == ub(o, A, l) else 0) * g6(uT(o, A, j), uE(o, A, j) + ue(o, A, l), uE(o, A, j) + ue(o, A, l))) for l in range((nU(o, A)))))) for j in range((nU(o, A)))))
@table(2,3)
def cN(o: Nat, A: Nat) -> Real:
    return (sum(((sum((uC(o, A, j) / cpar(o, A, 0) * (uC(o, A, l) / cpar(o, A, 0)) * g6(uT(o, A, j) + uT(o, A, l), uE(o, A, j) - cpar(o, A, 1) + (uE(o, A, l) - cpar(o, A, 1)), uE(o, A, j) + uE(o, A, l))) for l in range((nU(o, A)))))) for j in range((nU(o, A)))))
@table(2,3)
def cF(o: Nat, A: Nat) -> Real:
    return 2 * UO(o, A, 0, A, A) - cB(o, A)
@table(2,3)
def cL(o: Nat, A: Nat) -> Real:
    return cF(o, A) + cpar(o, A, 2) * ((XOT(o, (6 + A), 0, max(A, A), min(A, A))) - (sum((UO(o, A, 0, b, A) ** 2) for b in range((nM(o, 0)))))) + cpar(o, A, 3) + (sum(((sum(((cH(o, A, s, max(a, a), min(a, a))) * (real(0) if s == 0 and a == A else real(1))) for a in range((nM(o, s)))))) for s in range(2)))
@table(2,3)
def cE(o: Nat, A: Nat) -> Real:
    return show(cF(o, A) - 2 * cL(o, A) - cN(o, A) / 2 - 1 / (2 * cpar(o, A, 2)) - 1 / 1000000 - (sum(((sum(((sum(((cZ(o, A, s, max(a, b), min(a, b))) * ((real(0) if s == 0 and a == A else real(1)) * (real(0) if s == 0 and b == A else real(1)) * ((XOT(o, (6 + A), s, max(a, b), min(a, b))) + cV(o, A, s, a, b) + cV(o, A, s, b, a)))) for b in range((nM(o, s)))))) for a in range((nM(o, s)))))) for s in range(2))) / 2)
def cM(o: Nat, A: Nat, s: Nat, a: Nat, b: Nat) -> Real:
    return (cL(o, A) * ((real(1) if a == A else real(0)) * (real(1) if b == A else real(0))) + (real(1) if a == A else real(0)) * cS(o, A, b) - 1 / (4 * cpar(o, A, 3)) * (cS(o, A, a) * cS(o, A, b)) if s == 0 else 0) - (cP(o, A, s, max(a, b), min(a, b))) * ((real(0) if s == 0 and a == A else real(1)) * (real(0) if s == 0 and b == A else real(1)))
assert all(A < nM(o, 0) and 0 <= cF(o, A) for o in range(2) for A in range(3))
assert all(0 < cpar(o, A, i) for o in range(2) for A in range(3) for i in range(4))
assert all(0 <= cD(o, A, b) for o in range(2) for A in range(3) for b in range(nW(o)))
assert all(cpar(o, A, 1) < uE(o, A, j) for o in range(2) for A in range(3) for j in range(nU(o, A)))
assert all(psd(nM(o, s), lambda a, b: (cZ(o, A, s, max(a, b), min(a, b)))) and psd(nM(o, s), lambda a, b: (cP(o, A, s, max(a, b), min(a, b)))) and psd(nM(o, s), lambda a, b: (cH(o, A, s, max(a, b), min(a, b)))) and psd(nM(o, s) + nM(o, s), lambda i, j: ((cZ(o, A, s, max(i, j), min(i, j))) if j < nM(o, s) else real(2) if j == nM(o, s) + i else real(0)) if i < nM(o, s) else 0 if j < nM(o, s) else (cP(o, A, s, max((i - nM(o, s)), (j - nM(o, s))), min((i - nM(o, s)), (j - nM(o, s))))) + (cH(o, A, s, max((i - nM(o, s)), (j - nM(o, s))), min((i - nM(o, s)), (j - nM(o, s)))))) for o in range(2) for A in range(3) for s in range(2))

def nz(i0: Nat) -> Nat: ...
def nm(i0: Nat, i1: Nat) -> Nat: ...
def nt(i0: Nat, i1: Nat) -> Nat: ...
def WI(i0: Nat, i1: Nat, i2: Nat, i3: Nat) -> Nat: ...
def FI(i0: Nat, i1: Nat, i2: Nat, i3: Nat) -> Nat: ...
def HI(i0: Nat, i1: Nat, i2: Nat, i3: Nat) -> Nat: ...
def act(i0: Nat, i1: Nat, i2: Nat) -> Nat: ...
def so(i0: Nat, i1: Nat, i2: Nat) -> Nat: ...
def scl(i0: Nat, i1: Nat) -> Real: ...
def YX(i0: Nat, i1: Nat, i2: Nat, i3: Nat) -> Real: ...
def ut(i0: Nat, i1: Nat, i2: Nat, i3: Nat, i4: Nat, i5: Nat) -> Real: ...
@table(2,2,size(16),size(24))
def Wr(o: Nat, s: Nat, v: Nat, z: Nat) -> Real:
    return real(WI(o, s, v, z)) - 32768
@table(2,2,size(25),size(24))
def Fr(o: Nat, t: Nat, p: Nat, z: Nat) -> Real:
    return real(FI(o, t, p, z)) - 32768
@table(2,2,size(26),size(24))
def Hr(o: Nat, t: Nat, a: Nat, z: Nat) -> Real:
    return real(HI(o, t, a, z)) - 2097152
def WF_d(o: Nat, s: Nat, v: Nat, t: Nat, p: Nat, z: Nat) -> Nat:
    return WI(o, s, v, z) * FI(o, t, p, z)
@table(2,size(27),size(28),size(24))
def WF_t(o: Nat, v: Nat, p: Nat, z: Nat) -> Nat:
    return WF_d(o, decs(v), deci(v), decs(p), deci(p), z)
def WFs_d(o: Nat, s: Nat, v: Nat, t: Nat, p: Nat) -> Nat:
    return (sum(((WF_t(o, enc(s, v), enc(t, p), z))) for z in range((nz(o)))))
@table(2,size(27),size(28))
def WFs_t(o: Nat, v: Nat, p: Nat) -> Nat:
    return WFs_d(o, decs(v), deci(v), decs(p), deci(p))
def WHs_d(o: Nat, s: Nat, v: Nat, t: Nat, a: Nat) -> Real:
    return real((sum((WI(o, s, v, z) * HI(o, t, a, z)) for z in range((nz(o)))))) - 2097152 * real((sum((WI(o, s, v, z)) for z in range((nz(o))))))
@table(2,size(27),size(29))
def WHs_t(o: Nat, v: Nat, a: Nat) -> Real:
    return WHs_d(o, decs(v), deci(v), decs(a), deci(a))
def FHs_d(o: Nat, t: Nat, p: Nat, u: Nat, a: Nat) -> Real:
    return (sum((Fr(o, t, p, z) * Hr(o, u, a, z)) for z in range((nz(o)))))
@table(2,size(28),size(29))
def FHs_t(o: Nat, p: Nat, a: Nat) -> Real:
    return FHs_d(o, decs(p), deci(p), decs(a), deci(a))
def ndot(o: Nat, i: Nat, j: Nat, u: Nat, a: Nat) -> Nat:
    return (sum((WF_t(o, i, j, z) * HI(o, u, a, z)) for z in range((nz(o)))))
def ka_d(o: Nat, u: Nat, a: Nat, s: Nat, v: Nat, p: Nat) -> Real:
    return scl(o, 0) * scl(o, 1) * scl(o, 2) * (real(ndot(o, enc(s, v), enc(((s + u) % 2), p), u, a)) - 2097152 * real((WFs_t(o, enc(s, v), enc((((s + u) % 2)), p)))) - 32768 * ((WHs_t(o, enc(s, v), enc(u, a))) + (FHs_t(o, enc((((s + u) % 2)), p), enc(u, a))))) if a < nM(o, u) and v < (nZ(o, s) + nT(o, s)) and p < nm(o, ((s + u) % 2)) else 0
@table(2,size(29),size(27),size(30))
def ka_t(o: Nat, a: Nat, v: Nat, p: Nat) -> Real:
    return ka_d(o, decs(a), deci(a), decs(v), deci(v), p)
def kp_d(o: Nat, t: Nat, p: Nat, s: Nat, v: Nat, b: Nat) -> Real:
    return (sum(((ka_t(o, enc((((s + t) % 2)), a), enc(s, v), p)) * GU(o, ((s + t) % 2), a, b)) for a in range((nM(o, ((s + t) % 2)))))) if p < nm(o, t) and v < (nZ(o, s) + nT(o, s)) and b < nM(o, ((s + t) % 2)) else 0
@table(2,size(28),size(27),size(7))
def kp_t(o: Nat, p: Nat, v: Nat, b: Nat) -> Real:
    return kp_d(o, decs(p), deci(p), decs(v), deci(v), b)
def km_d(o: Nat, t: Nat, p: Nat, s: Nat, m: Nat, b: Nat) -> Real:
    return ((sum(((kp_t(o, enc(t, p), enc(s, v), b)) * CT(o, s, v, m)) for v in range((nZ(o, s))))) if m < nY(o, s) else (kp_t(o, enc(t, p), enc(s, (nZ(o, s) + (m - nY(o, s)))), b))) if p < nm(o, t) and m < (nY(o, s) + nT(o, s)) and b < nM(o, ((s + t) % 2)) else 0
@table(2,size(28),size(31),size(7))
def km_t(o: Nat, p: Nat, m: Nat, b: Nat) -> Real:
    return km_d(o, decs(p), deci(p), decs(m), deci(m), b)
@table(2,3,size(3),size(32))
def PA(o: Nat, k: Nat, i: Nat, e: Nat) -> Real:
    return FW(o, i) * ov(fnn(o, i), (EH(o, fsh(o, i))), (EC(o, fsh(o, i), k)), (EA(o, fsh(o, i))), (EC(o, fsh(o, i), k)), eT((o + 2), e), 0, EX((o + 2), e, k), EP((o + 2), e), EX((o + 2), e, k))
@table(2,3,size(4),size(33),size(4))
def G1(o: Nat, k: Nat, l: Nat, i: Nat, j: Nat) -> Real:
    return (sum((CO(o + 2, k, i, j, t) * PA(o, k, l, pidx(o + 2, fsh(o + 2, i), fsh(o, j)) + t)) for t in range((fnn(o + 2, i) + fnn(o, j) + 1))))
def G3_d(o: Nat, t: Nat, c: Nat, s: Nat, m: Nat, b: Nat) -> Real:
    return (G1(o, 0, fi(o, t, c, 0), fi(o + 2, s, m, 0), fi(o, ((s + t) % 2), b, 0)) * G1(o, 1, fi(o, t, c, 1), fi(o + 2, s, m, 1), fi(o, ((s + t) % 2), b, 1)) * G1(o, 2, fi(o, t, c, 2), fi(o + 2, s, m, 2), fi(o, ((s + t) % 2), b, 2))) if c < nM(o, t) and m < (nY(o, s) + nT(o, s)) and b < nM(o, ((s + t) % 2)) else 0
@table(2,size(7),size(34),size(7))
def G3a(o: Nat, c: Nat, m: Nat, b: Nat) -> Real:
    return G3_d(o, 0, c, 0, m, b)
@table(2,size(7),size(35),size(36))
def G3b(o: Nat, c: Nat, m: Nat, b: Nat) -> Real:
    return G3_d(o, 0, c, 1, m, b)
@table(2,size(36),size(34),size(36))
def G3c(o: Nat, c: Nat, m: Nat, b: Nat) -> Real:
    return G3_d(o, 1, c, 0, m, b)
@table(2,size(36),size(35),size(7))
def G3e(o: Nat, c: Nat, m: Nat, b: Nat) -> Real:
    return G3_d(o, 1, c, 1, m, b)
def G3g(o: Nat, t: Nat, c: Nat, s: Nat, m: Nat, b: Nat) -> Real:
    return (G3a(o, c, m, b) if s == 0 else G3b(o, c, m, b)) if t == 0 else G3c(o, c, m, b) if s == 0 else G3e(o, c, m, b)
def H4_d(o: Nat, t: Nat, c: Nat, p: Nat) -> Real:
    return (sum(((sum(((sum(((km_t(o, enc(t, p), enc(s, m), b)) * G3g(o, t, c, s, m, b)) for b in range((nM(o, ((s + t) % 2))))))) for m in range(((nY(o, s) + nT(o, s))))))) for s in range(2))) if c < nM(o, t) and p < nm(o, t) else 0
@table(2,size(29),size(30))
def H4_t(o: Nat, c: Nat, p: Nat) -> Real:
    return H4_d(o, decs(c), deci(c), p)
def Gm_d(o: Nat, t: Nat, c: Nat, s: Nat, m: Nat, p: Nat) -> Real:
    return (sum((GU(o, ((s + t) % 2), p, b) * G3g(o, t, c, s, m, b)) for b in range((nM(o, ((s + t) % 2)))))) if c < nM(o, t) and m < (nY(o, s) + nT(o, s)) and p < nm(o, ((s + t) % 2)) else 0
@table(2,size(29),size(31),size(30))
def Gm_t(o: Nat, c: Nat, m: Nat, p: Nat) -> Real:
    return Gm_d(o, decs(c), deci(c), decs(m), deci(m), p)
def Gv_d(o: Nat, t: Nat, c: Nat, s: Nat, v: Nat, p: Nat) -> Real:
    return ((sum((CT(o, s, v, m) * (Gm_t(o, enc(t, c), enc(s, m), p))) for m in range((nY(o, s))))) if v < nZ(o, s) else (Gm_t(o, enc(t, c), enc(s, (nY(o, s) + (v - nZ(o, s)))), p))) if c < nM(o, t) and v < (nZ(o, s) + nT(o, s)) and p < nm(o, ((s + t) % 2)) else 0
@table(2,size(29),size(27),size(30))
def Gv_t(o: Nat, c: Nat, v: Nat, p: Nat) -> Real:
    return Gv_d(o, decs(c), deci(c), decs(v), deci(v), p)
@table(2,2,size(7),size(7))
def H6(o: Nat, t: Nat, a: Nat, c: Nat) -> Real:
    return (sum(((sum(((sum(((ka_t(o, enc(t, a), enc(s, v), p)) * (Gv_t(o, enc(t, c), enc(s, v), p))) for p in range((nm(o, ((s + t) % 2))))))) for v in range(((nZ(o, s) + nT(o, s))))))) for s in range(2))) - ((H4_t(o, enc(t, c), a)) if a < nm(o, t) else 0) if a < nM(o, t) and c < nM(o, t) else 0
@table(2,2,size(7),size(7))
def HK(o: Nat, t: Nat, a: Nat, b: Nat) -> Real:
    return (sum((GB(o, t, b, c) * H6(o, t, a, c)) for c in range((nM(o, t)))))
def eL_d(o: Nat, t: Nat, a: Nat, s: Nat, v: Nat, b: Nat) -> Real:
    return ((ka_t(o, enc(t, a), enc(s, v), b)) if b < nm(o, ((s + t) % 2)) else 0) - (ka_t(o, enc((((s + t) % 2)), b), enc(s, v), a)) - ((sum((ut(o, t, a, s, v, c) * SU(o, ((s + t) % 2), b, c)) for c in range((nM(o, ((s + t) % 2)))))) if a < nt(o, t) else 0) if a < nm(o, t) and v < (nZ(o, s) + nT(o, s)) and b < nM(o, ((s + t) % 2)) else 0
@table(2,size(28),size(27),size(7))
def eL_t(o: Nat, a: Nat, v: Nat, b: Nat) -> Real:
    return eL_d(o, decs(a), deci(a), decs(v), deci(v), b)
@table(2,2,size(7),size(7))
def Pen(o: Nat, t: Nat, a: Nat, c: Nat) -> Real:
    return (0 if a < c else (1 if a == c else 2) * ((sum(((sum((nu(o, s, v) * ((sum(((eL_t(o, enc(t, a), enc(s, v), b)) * (eL_t(o, enc(t, c), enc(s, v), b))) for b in range((nM(o, ((s + t) % 2)))))) if a < nm(o, t) else (sum(((ka_t(o, enc(t, a), enc(s, v), b)) * (eL_t(o, enc(t, c), enc(s, v), b))) for b in range((nm(o, ((s + t) % 2)))))) if c < nm(o, t) else (sum(((ka_t(o, enc(t, a), enc(s, v), b)) * (ka_t(o, enc(t, c), enc(s, v), b))) for b in range((nm(o, ((s + t) % 2)))))))) for v in range(((nZ(o, s) + nT(o, s))))))) for s in range(2))) if a < nM(o, t) else 0))
def um_d(o: Nat, t: Nat, p: Nat, s: Nat, m: Nat, b: Nat) -> Real:
    return ((sum((ut(o, t, p, s, v, b) * CT(o, s, v, m)) for v in range((nZ(o, s))))) if m < nY(o, s) else ut(o, t, p, s, nZ(o, s) + (m - nY(o, s)), b)) if p < nt(o, t) and m < (nY(o, s) + nT(o, s)) and b < nM(o, ((s + t) % 2)) else 0
@table(2,size(37),size(31),size(7))
def um_t(o: Nat, p: Nat, m: Nat, b: Nat) -> Real:
    return um_d(o, decs(p), deci(p), decs(m), deci(m), b)
def pcf(o: Nat, t: Nat, p: Nat, s: Nat, m: Nat, b: Nat, x: Nat, y: Nat, z: Nat) -> Real:
    return 0 if fnn(o + 2, fi(o + 2, s, m, 0)) + fnn(o, fi(o, ((s + t) % 2), b, 0)) < x or fnn(o + 2, fi(o + 2, s, m, 1)) + fnn(o, fi(o, ((s + t) % 2), b, 1)) < y else (um_t(o, enc(t, p), enc(s, m), b)) * (CO(o + 2, 0, fi(o + 2, s, m, 0), fi(o, ((s + t) % 2), b, 0), x) * CO(o + 2, 1, fi(o + 2, s, m, 1), fi(o, ((s + t) % 2), b, 1), y) * CO(o + 2, 2, fi(o + 2, s, m, 2), fi(o, ((s + t) % 2), b, 2), z))
def pc_d(o: Nat, t: Nat, p: Nat, a: Nat, b: Nat, w: Nat, y: Nat, x: Nat) -> Real:
    return (sum(((sum(((sum((pcf(o, t, p, s, so(o + 2, s, a) + i, so(o, ((s + t) % 2), b) + j, x, y, 2 * w + t)) for j in range((so(o, ((s + t) % 2), b + 1) - so(o, ((s + t) % 2), b)))))) for i in range((so(o + 2, s, a + 1) - so(o + 2, s, a)))))) for s in range(2))) if p < nt(o, t) and x + y + (2 * w + t) < (act(o, a, b) * (sd(o + 2, a) + sd(o, b) + 1)) else 0
@table(2,size(37),size(38),size(19),6,11,11)
def pc_t(o: Nat, p: Nat, a: Nat, b: Nat, w: Nat, y: Nat, x: Nat) -> Real:
    return pc_d(o, decs(p), deci(p), a, b, w, y, x)
@table(2,3,size(39),size(39))
def PP(o: Nat, k: Nat, e: Nat, f: Nat) -> Real:
    return ov(eT((o + 2), e), 0, EX((o + 2), e, k), EP((o + 2), e), EX((o + 2), e, k), eT((o + 2), f), 0, EX((o + 2), f, k), EP((o + 2), f), EX((o + 2), f, k)) if eA(o + 2, f) <= eA(o + 2, e) else 0
def pY1(o: Nat, t: Nat, p: Nat, a: Nat, b: Nat, e0: Nat, e1: Nat, e2: Nat) -> Real:
    return (sum((PP(o, 2, e2, pidx(o + 2, a, b) + (2 * w2 + t)) * (sum((PP(o, 1, e1, pidx(o + 2, a, b) + u2) * (sum((PP(o, 0, e0, pidx(o + 2, a, b) + t2) * (pc_t(o, enc(t, p), a, b, w2, u2, t2))) for t2 in range(((act(o, a, b) * (sd(o + 2, a) + sd(o, b) + 1)) - (2 * w2 + t) - u2))))) for u2 in range(((act(o, a, b) * (sd(o + 2, a) + sd(o, b) + 1)) - (2 * w2 + t)))))) for w2 in range((((act(o, a, b) * (sd(o + 2, a) + sd(o, b) + 1)) + 1 - t) // 2))))
def pY_d(o: Nat, a: Nat, b: Nat, w: Nat, y: Nat, x: Nat, t: Nat, p: Nat) -> Real:
    return (sum(((0 if a < c else (1 if a == c else 2) * ((sum((pY1(o, t, p, c, d, pidx(o + 2, a, b) + x, pidx(o + 2, a, b) + y, pidx(o + 2, a, b) + (2 * w + t))) for d in range((nS(o)))))))) for c in range((nS(o + 2))))) if p < nt(o, t) and x + y + (2 * w + t) < (act(o, a, b) * (sd(o + 2, a) + sd(o, b) + 1)) else 0
@table(2,size(38),size(19),6,11,11,size(37))
def pY_t(o: Nat, a: Nat, b: Nat, w: Nat, y: Nat, x: Nat, p: Nat) -> Real:
    return pY_d(o, a, b, w, y, x, decs(p), deci(p))
def RR1(o: Nat, t: Nat, p: Nat, q: Nat) -> Real:
    return (sum(((sum(((sum(((pc_t(o, enc(t, p), a, b, w, y, x)) * (pY_t(o, a, b, w, y, x, enc(t, q)))) for w in range((((act(o, a, b) * (sd(o + 2, a) + sd(o, b) + 1))) + 1 - t) // 2) for y in range(((act(o, a, b) * (sd(o + 2, a) + sd(o, b) + 1))) - (2 * w + t)) for x in range(((act(o, a, b) * (sd(o + 2, a) + sd(o, b) + 1))) - (2 * w + t) - y)))) for b in range((nS(o)))))) for a in range((nS(o + 2)))))
def XR1(o: Nat, t: Nat, p: Nat, j: Nat) -> Real:
    return (sum(((sum(((sum((PA(o, 2, fi(o, t, j, 2), pidx(o + 2, a, b) + (2 * w2 + t)) * (sum((PA(o, 1, fi(o, t, j, 1), pidx(o + 2, a, b) + u2) * (sum((PA(o, 0, fi(o, t, j, 0), pidx(o + 2, a, b) + t2) * (pc_t(o, enc(t, p), a, b, w2, u2, t2))) for t2 in range(((act(o, a, b) * (sd(o + 2, a) + sd(o, b) + 1)) - (2 * w2 + t) - u2))))) for u2 in range(((act(o, a, b) * (sd(o + 2, a) + sd(o, b) + 1)) - (2 * w2 + t)))))) for w2 in range((((act(o, a, b) * (sd(o + 2, a) + sd(o, b) + 1)) + 1 - t) // 2))))) for b in range((nS(o)))))) for a in range((nS(o + 2)))))
@table(2,2,size(24),size(30))
def fP(o: Nat, t: Nat, z: Nat, p: Nat) -> Real:
    return scl(o, 1) * Fr(o, t, p, z)
@table(2,2,size(24),size(7))
def hP(o: Nat, t: Nat, z: Nat, a: Nat) -> Real:
    return scl(o, 2) * Hr(o, t, a, z)
@table(2,2,size(16),size(24))
def Cs(o: Nat, s: Nat, v: Nat, z: Nat) -> Real:
    return scl(o, 0) * Wr(o, s, v, z)
@table(2,2,size(24),size(24))
def Ym(o: Nat, s: Nat, y: Nat, v: Nat) -> Real:
    return YX(o, s, v, y) - (real(1) if v == y else real(0))
@table(2,2,size(24),size(24))
def FF(o: Nat, t: Nat, y: Nat, z: Nat) -> Real:
    return (sum((fP(o, t, y, p) * fP(o, t, z, p)) for p in range((nm(o, t)))))
@table(2,2,size(24),size(24))
def FH(o: Nat, t: Nat, y: Nat, z: Nat) -> Real:
    return (sum((fP(o, t, y, p) * hP(o, t, z, p)) for p in range((nm(o, t)))))
@table(2,2,size(24),size(24))
def HH(o: Nat, t: Nat, y: Nat, z: Nat) -> Real:
    return (sum((hP(o, t, y, p) * hP(o, t, z, p)) for p in range((nM(o, t)))))
@table(2,2,size(24),size(24))
def AH(o: Nat, q: Nat, y: Nat, z: Nat) -> Real:
    return (YX(o, 0, y, z) * FF(o, q, y, z) + YX(o, 1, y, z) * FF(o, 1 - q, y, z)) / 2 - (real(1) if y == z else real(0)) * (2 * (FF(o, 0, y, y) + FF(o, 1, y, y)))
@table(2,2,size(24),size(24))
def AF(o: Nat, q: Nat, y: Nat, z: Nat) -> Real:
    return -(YX(o, 0, y, z) * HH(o, q, y, z) + YX(o, 1, y, z) * HH(o, 1 - q, y, z)) / 2
@table(2,2,size(24),size(24))
def AM(o: Nat, q: Nat, y: Nat, z: Nat) -> Real:
    return ((YX(o, 0, y, z) - YX(o, 0, z, y)) * FH(o, q, z, y) + (YX(o, 1, y, z) - YX(o, 1, z, y)) * FH(o, 1 - q, z, y)) / 2
@table(2,2,size(7),size(24))
def LH(o: Nat, q: Nat, b: Nat, y: Nat) -> Real:
    return (sum((AH(o, q, y, z) * hP(o, q, z, b)) for z in range((nz(o))))) if b < nM(o, q) else 0
@table(2,2,size(7),size(24))
def LF(o: Nat, q: Nat, b: Nat, y: Nat) -> Real:
    return (sum((AM(o, q, y, z) * hP(o, q, z, b)) for z in range((nz(o))))) + ((sum((AF(o, q, y, z) * fP(o, q, z, b)) for z in range((nz(o))))) if b < nm(o, q) else 0) if b < nM(o, q) else 0
@table(2,2,size(7),size(7))
def HX(o: Nat, q: Nat, a: Nat, b: Nat) -> Real:
    return (sum((hP(o, q, y, a) * LH(o, q, b, y) + (fP(o, q, y, a) if a < nm(o, q) else 0) * LF(o, q, b, y)) for y in range((nz(o))))) if a < nM(o, q) and b < nM(o, q) else 0
assert all(nt(o, t) <= nm(o, t) and nm(o, t) <= nM(o, t) for o in range(2) for t in range(2))
assert all(psd(nz(o), lambda y, z: (real(1) if y == z else real(0)) - (sum((Cs(o, s, v, y) * Cs(o, s, v, z)) for v in range(((nZ(o, s) + nT(o, s)))))) / 2 - (sum((Ym(o, s, y, v) * Ym(o, s, z, v)) for v in range((nz(o)))))) for o in range(2) for s in range(2))
assert all(so(q, s, 0) == 0 and so(q, s, nS(q)) == (nM(q, s) if q < 2 else (nY((q - 2), s) + nT((q - 2), s))) for q in range(4) for s in range(2))
assert all(so(q, s, a) <= so(q, s, a + 1) and so(q, s, a + 1) <= so(q, s, nS(q)) and all((fsh(q, fi(q, s, (so(q, s, a) + i), 0))) == a for i in range(so(q, s, a + 1) - so(q, s, a))) for q in range(4) for s in range(2) for a in range(nS(q)))
assert all(act(o, (fsh((o + 2), fi((o + 2), s, m, 0))), (fsh(o, fi(o, (((s + t) % 2)), b, 0)))) == 1 or (um_t(o, enc(t, p), enc(s, m), b)) == 0 for o in range(2) for t in range(2) for p in range(nt(o, t)) for s in range(2) for m in range((nY(o, s) + nT(o, s))) for b in range(nM(o, ((s + t) % 2))))
assert all(act(o, a, b) <= 1 for o in range(2) for a in range(nS(o + 2)) for b in range(nS(o)))

def gn(i0: Nat, i1: Nat) -> Nat: ...
def ncl(i0: Nat, i1: Nat) -> Nat: ...
def coff(i0: Nat, i1: Nat) -> Nat: ...
def nmesh(i0: Nat) -> Nat: ...
def par(i0: Nat, i1: Nat) -> Real: ...
def gx(i0: Nat, i1: Nat, i2: Nat) -> Real: ...
def lcf(i0: Nat, i1: Nat) -> Real: ...
def rf(i0: Nat, i1: Nat) -> Real: ...
def rd(i0: Nat, i1: Nat) -> Real: ...
def rk(i0: Nat, i1: Nat) -> Real: ...
def hard(i0: Nat, i1: Nat, i2: Nat) -> Real: ...
def mesh(i0: Nat, i1: Nat) -> Real: ...
def xmesh(i0: Nat, i1: Nat) -> Real: ...
def ovr(i0: Nat, i1: Nat) -> Real: ...
def exc(i0: Nat, i1: Nat) -> Real: ...
@table(2)
def kap(o: Nat) -> Real:
    return 1 - 8 * (sum((nucZ(o, a) * hard(o, a, 0)) for a in range(5)))
def nucP(o: Nat, a: Nat, r: Real, R: Real, k: Nat) -> Real:
    return qm_below_poles(hard(o, a, 0), -1, 6, r, R, k) + (sum((((qm_below_gaussian(cnuc(o, j), LA(o, j), 6, r, R, k)) if sat(o, ls(o) + j) == a else 0)) for j in range((nD(o)))))
def pairP(o: Nat, r: Real, R: Real, k: Nat) -> Real:
    return qm_below_poles(0, 1, 6, r, R, k) + (sum((qm_below_gaussian(-bc(o, g), bt(o, g), 6, r, R, k)) for g in range((nB(o))))) + (sum((qm_below_gaussian(-ovr(o, b), ta(o, b), 6, r, R, k) + qm_below_gaussian(-exc(o, b), bt(o, nB(o) - 1), 6, r, R, k)) for b in range((nW(o)))))
def radL(o: Nat, A: Nat, m: Nat, u: Real, v: Real, r: Nat) -> Real:
    return (sum(((((lowT((rk(o, j) if m == 2 else rd(o, j) + (-1) ** m * rf(o, j)), 0, (LA(o, j)), u, v, r))) if sat(o, ls(o) + j) == A else 0)) for j in range((nD(o))))) + (sum(((sum(((lowT(((0 if m == 2 else -(-1) ** m) * tal(o, A, b, l)), l, (ta(o, b)), u, v, r))) for l in range((tn(o, A, b) // 2)))) + (sum(((lowT(((-tbe(o, A, b) if m == 2 else (-1) ** m / 2) * (tc(o, A, b) * (2 * ta(o, b)) ** l / factorial(l))), l, (2 * ta(o, b)), u, v, r))) for l in range((tn(o, A, b)))))) for b in range((nW(o))))) + (lowT((-cpar(o, A, 0) ** 2 if m == 2 else 0), 0, (2 * cpar(o, A, 1)), u, v, r))
def vl(o: Nat, j: Nat) -> Real:
    return (sum((vc(o, d) if vi(o, d) == j else 0) for d in range((nV(o)))))
@table(2,4,size(2))
def LC(o: Nat, w: Nat, j: Nat) -> Real:
    return lcf(o, j) if w == 0 else (rk(o, j) if j < nD(o) else 0) - vl(o, j) - lcf(o, j) * LA(o, j) if w == 1 else rd(o, j) + (-1) ** w * (vt(o, j) + rf(o, j) - vl(o, j)) if j < nD(o) else 0
def gd(o: Nat, k: Nat, i: Nat, A: Real) -> Real:
    return dst(A, gx(o, k, i - 1), gx(o, k, min(i + 1, gn(o, k))), i + k // 2, gn(o, k) - i)
def gh(o: Nat, k: Nat, i: Nat) -> Real:
    return max((gx(o, k, i - 1) - gx(o, k, i)) ** 2 / 8, (gx(o, k, i) - gx(o, k, min(i + 1, gn(o, k)))) ** 2 / 8)
def ge(o: Nat, k: Nat, i: Nat) -> Nat:
    return (i + k // 2) * (gn(o, k) - i)
def errS(m: Nat, a: Real, d: Real, h: Real, e: Nat) -> Real:
    return exp(-(a * d ** 2)) if e == 0 else min(exp(-(a * d ** 2)), h * (2 * a * ((2 * max(a * d ** 2, 3 / 2) - 1) * exp(-max(a * d ** 2, 3 / 2)) if m == 1 else max(0, 1 - 2 * (a * d ** 2)) * exp(-(a * d ** 2)))))
def errT(m: Nat, a: Real, d: Real, h: Real, e: Nat, v: Real) -> Real:
    return exp(-(a * d ** 2)) - v if m == 2 and a > 2500 else errS(m, a, d, h, e)
@table(2,3,2,size(40),size(2))
def VY(o: Nat, m: Nat, k: Nat, i: Nat, j: Nat) -> Real:
    return (exp(-(LA(o, j)) * (gx(o, k, i) - (LX(o, j, k))) ** 2)) if m == 0 else (exp(-(LA(o, j)) * (gx(o, k, i) - (LX(o, j, k))) ** 2)) + (errT(m, (LA(o, j)), gd(o, k, i, (LX(o, j, k))), gh(o, k, i), ge(o, k, i), exp(-(LA(o, j)) * (gx(o, k, i) - (LX(o, j, k))) ** 2)))
@table(2,4,3,size(40),size(2))
def VW(o: Nat, w: Nat, m: Nat, i: Nat, j: Nat) -> Real:
    return (2 * min(LC(o, w, j), 0) if m == 0 else -min(LC(o, w, j), 0) if m == 1 else max(LC(o, w, j), 0)) * VY(o, m, 0, i, j)
def vz(o: Nat, m: Nat, k: Nat, a: Real, z: Real) -> Real:
    return ((exp(-a * (gx(o, 2, k) - z) ** 2)) + (exp(-a * (gx(o, 2, k) - (-z)) ** 2))) / 2 if m == 0 else ((exp(-a * (gx(o, 2, k) - z) ** 2)) + (exp(-a * (gx(o, 2, k) - (-z)) ** 2))) / 2 + ((errT(m, a, gd(o, 2, k, z), gh(o, 2, k), ge(o, 2, k), exp(-a * (gx(o, 2, k) - z) ** 2))) + (errT(m, a, gd(o, 2, k, (-z)), gh(o, 2, k), ge(o, 2, k), exp(-a * (gx(o, 2, k) - (-z)) ** 2)))) / 2
@table(2,3,size(40),size(41))
def VZ(o: Nat, m: Nat, k: Nat, c: Nat) -> Real:
    return vz(o, m, k, LA(o, coff(o, c)), LX(o, coff(o, c), 2))
def lev(x: Real, a: Real, b: Real) -> Nat:
    return 0 if x < a else 2 if x < b else 3
@table(2,size(40),size(41))
def ZF(o: Nat, k: Nat, c: Nat) -> Nat:
    return lev(abs(VZ(o, 2, k, c)) + abs(VZ(o, 1, k, c)) + abs(VZ(o, 0, k, c)), 0.000000003, 6)
def ev(o: Nat, g: Nat, k: Nat, i: Nat, c: Nat) -> Real:
    return (((erf(sqrt(4 * bt(o, g)) * (chi(o, g, k, c) - gx(o, k, i))) / 2 - erf(sqrt(4 * bt(o, g)) * (clo(o, g, k, c) - gx(o, k, i))) / 2) if c < cn(o, g, k) else 1) - (0 if c == 0 else (erf(sqrt(4 * bt(o, g)) * (chi(o, g, k, c - 1) - gx(o, k, i))) / 2 - erf(sqrt(4 * bt(o, g)) * (clo(o, g, k, c - 1) - gx(o, k, i))) / 2)))
@table(2,2,size(10),3,size(40),size(12))
def VE(o: Nat, m: Nat, g: Nat, k: Nat, i: Nat, c: Nat) -> Real:
    return ev(o, g, k, i, c) if m == 0 else ev(o, g, k, i, c) + ((0 if c != 0 and c < cn(o, g, k) and chi(o, g, k, c) == chi(o, g, k, c - 1) else ((errE(sqrt(4 * bt(o, g)), gd(o, k, i, (chi(o, g, k, c))), gh(o, k, i), ge(o, k, i))) if c < cn(o, g, k) else 0) + (0 if c == 0 else (errE(sqrt(4 * bt(o, g)), gd(o, k, i, (chi(o, g, k, c - 1))), gh(o, k, i), ge(o, k, i))))) + (0 if c != 0 and c < cn(o, g, k) and clo(o, g, k, c) == clo(o, g, k, c - 1) else ((errE(sqrt(4 * bt(o, g)), gd(o, k, i, (clo(o, g, k, c))), gh(o, k, i), ge(o, k, i))) if c < cn(o, g, k) else 0) + (0 if c == 0 else (errE(sqrt(4 * bt(o, g)), gd(o, k, i, (clo(o, g, k, c - 1))), gh(o, k, i), ge(o, k, i))))))
@table(2,2,size(10),size(42),size(12),size(12))
def WJ0(o: Nat, m: Nat, g: Nat, k: Nat, ca: Nat, cb: Nat) -> Real:
    return (sum((VE(o, m, g, 2, k, cc) * cx(o, g, ca, cb, cc)) for cc in range((cn(o, g, 2) + 1))))
@table(2,2,size(10),size(43),size(42),size(12))
def WJ(o: Nat, m: Nat, g: Nat, j: Nat, k: Nat, ca: Nat) -> Real:
    return (sum((VE(o, m, g, 1, j, cb) * WJ0(o, m, g, k, ca, cb)) for cb in range((cn(o, g, 1) + 1)))) if ca < cn(o, g, 0) + 1 else 0
@table(2,4,size(10))
def wco(o: Nat, w: Nat, g: Nat) -> Real:
    return bz(o, g) * bc(o, g) if w == 1 else -((-1) ** w / 2) * bc(o, g)
def bad(o: Nat, a: Real, b: Real, c: Real, d: Real) -> Nat:
    return 0 if a <= kap(o) - par(o, 1) and b + (d + 3 * par(o, 6) - par(o, 5)) + 1 / par(o, 4) * max(c + 3 * par(o, 6) + par(o, 5), d + 3 * par(o, 6) - par(o, 5)) ** 2 <= -(par(o, 0) + par(o, 5) + par(o, 2) + par(o, 3) + 3 * par(o, 7)) else 1
def column(o: Nat, i: Nat, j: Nat) -> Nat:
    @table(4, 3, size(41))
    def XY(w: Nat, m: Nat, c: Nat) -> Real:
        return (sum((VW(o, w, m, i, coff(o, c) + l) * VY(o, m, 1, j, coff(o, c) + l)) for l in range((coff(o, c + 1) - coff(o, c))))) if c < ncl(o, w) and (w != 0 or m == 2) else 0
    @table(4, size(41))
    def XF(w: Nat, c: Nat) -> Nat:
        return lev(abs(XY(w, 2, c)) + abs(XY(w, 1, c)) + abs(XY(w, 0, c)), 0.0000005, 1000)
    @table(2, size(10), size(42))
    def WK(m: Nat, g: Nat, k: Nat) -> Real:
        return (sum((VE(o, m, g, 0, i, ca) * WJ(o, m, g, j, k, ca)) for ca in range((cn(o, g, 0) + 1))))
    return (sum((bad(o, ((sum((0 if XF(0, c) + ZF(o, k, c) <= 2 else XY(0, 2, c) * VZ(o, 2, k, c)) for c in range((ncl(o, 0))))) + ncl(o, 0) * 0.000003), ((sum((0 if XF(1, c) + ZF(o, k, c) <= 2 else XY(1, 2, c) * VZ(o, 2, k, c) + XY(1, 1, c) * VZ(o, 1, k, c) + XY(1, 0, c) * VZ(o, 0, k, c)) for c in range((ncl(o, 1))))) + ncl(o, 1) * 0.000003) + (sum((abs(wco(o, 1, g)) * WK(1, g, k) + (wco(o, 1, g) - abs(wco(o, 1, g))) * WK(0, g, k)) for g in range((nB(o))))), ((sum((0 if XF(2, c) + ZF(o, k, c) <= 2 else XY(2, 2, c) * VZ(o, 2, k, c) + XY(2, 1, c) * VZ(o, 1, k, c) + XY(2, 0, c) * VZ(o, 0, k, c)) for c in range((ncl(o, 2))))) + ncl(o, 2) * 0.000003) + (sum((abs(wco(o, 2, g)) * WK(1, g, k) + (wco(o, 2, g) - abs(wco(o, 2, g))) * WK(0, g, k)) for g in range((nB(o))))), ((sum((0 if XF(3, c) + ZF(o, k, c) <= 2 else XY(3, 2, c) * VZ(o, 2, k, c) + XY(3, 1, c) * VZ(o, 1, k, c) + XY(3, 0, c) * VZ(o, 0, k, c)) for c in range((ncl(o, 3))))) + ncl(o, 3) * 0.000003) + (sum((abs(wco(o, 3, g)) * WK(1, g, k) + (wco(o, 3, g) - abs(wco(o, 3, g))) * WK(0, g, k)) for g in range((nB(o))))))) for k in range((gn(o, 2) + 1))))
assert all(0 < nB(o) and 0 < nmesh(0) and mesh(0, 0) == 0 and mesh(0, nmesh(0)) == 0 and 0 < par(o, 1) and 0 < par(o, 2) and 0 < par(o, 3) and 0 < par(o, 4) for o in range(2))
assert all(0 < hard(o, a, 0) and 0 <= nucZ(o, a) and all(-hard(o, a, 1) <= nucP(o, a, mesh(0, i), mesh(0, i + 1), 0) + (sum((min(0, nucP(o, a, mesh(0, i), mesh(0, i + 1), k + 1))) for k in range(6))) for i in range(nmesh(0))) for o in range(2) for a in range(5))
assert all(-par(o, 8) <= pairP(o, mesh(0, i), mesh(0, i + 1), 0) + (sum((min(0, pairP(o, mesh(0, i), mesh(0, i + 1), k + 1))) for k in range(6))) for o in range(2) for i in range(nmesh(0)))
assert all(mesh(1, 0) == 0 and 0 <= mesh(1, i) and -par(o, 6 + m // 2) <= radL(o, A, m, mesh(1, i), mesh(1, i + 1), nmesh(1) - i) for o in range(2) for A in range(3) for m in range(3) for i in range(nmesh(1) + 1))
assert all(sat(o, ls(o) + j) < 3 or (rf(o, j) == 0 and rd(o, j) == 0 and rk(o, j) == 0) for o in range(2) for j in range(nD(o)))
assert all(0 <= exc(o, b) and bt(o, nB(o) - 1) <= ta(o, b) and mesh(2, 0) == 0 for o in range(2) for b in range(nW(o)))
assert all((sum(((0 if tn(o, A, b) == 0 else tc(o, A, b) * qn(tn(o, A, b), 0 if j == nmesh(2) else max(0, 2 * ta(o, b) * (dst(nucX(o, A, 0), xmesh(o, i - 1), xmesh(o, i), i, nmesh(3) - i) ** 2 - mesh(2, j + 1) / 4)))) + cD(o, A, b) * exp(-(2 * alp(o)) * dst(nucX(o, A, 0), xmesh(o, i - 1), xmesh(o, i), i, nmesh(3) - i) ** 2)) for A in range(3))) <= ovr(o, b) + exc(o, b) * exp((ta(o, b) - bt(o, nB(o) - 1)) * mesh(2, j)) for o in range(2) for b in range(nW(o)) for i in range(nmesh(3) + 1) for j in range(nmesh(2) + 1))
assert all(coff(o, 0) == 0 and ncl(o, w) <= ncl(o, 0) and coff(o, ncl(o, w)) == (nL(o) if w < 2 else nD(o)) for o in range(2) for w in range(4))
assert all(coff(o, c) <= coff(o, c + 1) and all(LA(o, coff(o, c) + l) == LA(o, coff(o, c)) and LX(o, coff(o, c) + l, 2) == LX(o, coff(o, c), 2) for l in range(coff(o, c + 1) - coff(o, c))) for o in range(2) for c in range(ncl(o, 0)))
assert all(column(o, i, j) == 0 for o in range(2) for i in range(gn(o, 0) + 1) for j in range(gn(o, 1) + 1))
assert all(gx(o, 2, 0) == 0 and all(gx(o, k, i) < gx(o, k, i + 1) for i in range(gn(o, k))) for o in range(2) for k in range(3))
assert all(0 <= lcf(o, coff(o, c) + l) for o in range(2) for c in range(ncl(o, 0)) for l in range(coff(o, c + 1) - coff(o, c)))

def nO(i0: Nat, i1: Nat) -> Nat: ...
def Ft(i0: Nat, i1: Nat, i2: Nat, i3: Nat, i4: Nat) -> Real: ...
def WP(i0: Nat, i1: Nat, i2: Nat, i3: Nat) -> Real: ...
def occ(i0: Nat, i1: Nat, i2: Nat, i3: Nat) -> Real: ...
def nRow(o: Nat, m: Nat, s: Nat) -> Nat:
    return nM(o, s) if m == 0 else nt(o, s)
@table(2,2,2,size(7),size(6))
def FS(o: Nat, m: Nat, s: Nat, a: Nat, j: Nat) -> Real:
    return (sum((Ft(o, m, s, a, l) * Sx(o, s, j, l)) for l in range((nF(o, s))))) - 2 * (XR0(o, s, a, j) if m == 0 else XR1(o, s, a, j)) if a < nRow(o, m, s) and j < nF(o, s) else 0
@table(2,2,2,size(7),size(7))
def Res(o: Nat, m: Nat, s: Nat, a: Nat, b: Nat) -> Real:
    return ((XOT(o, 2, s, max(a, b), min(a, b))) + Veps(o) * Sbb(o, s, a, b) if m == 0 else RR1(o, s, a, b)) + (sum((Ft(o, m, s, a, j) * FS(o, m, s, b, j)) for j in range((nF(o, s))))) if a < nRow(o, m, s) and b < nRow(o, m, s) else 0
@table(2,2,size(7),size(6))
def FT(o: Nat, s: Nat, a: Nat, j: Nat) -> Real:
    return Ft(o, 0, s, a, j) + (Ft(o, 1, s, a, j) / 4 if a < nt(o, s) else 0)
@table(2,2,size(5),size(7))
def FC(o: Nat, s: Nat, j: Nat, a: Nat) -> Real:
    return (sum((FT(o, s, a, l) * (CxT(o, s, max(j, l), min(j, l)))) for l in range((nF(o, s))))) + kap(o) * SB(o, s, a, j) if a < nM(o, s) and j < nX(o, s) + nL(o) else 0
@table(2,2,size(7),size(7))
def FD(o: Nat, s: Nat, a: Nat, b: Nat) -> Real:
    return FC(o, s, b, a) + par(o, 1) * (SU(o, s, a, b) - SB(o, s, a, b))
@table(2,size(2))
def ld(o: Nat, j: Nat) -> Real:
    return lcf(o, j) * LA(o, j) * sqrt(LA(o, j) / PI) ** 3
@table(2,2,size(44),size(7))
def WB(o: Nat, s: Nat, i: Nat, k: Nat) -> Real:
    return ((sum((WP(o, s, k, b) * FD(o, s, i, b)) for b in range((nM(o, s))))) if i < nM(o, s) else -(sum((WP(o, s, k, b) * (CxT(o, s, max(b, (nX(o, s) + (i - nM(o, s)))), min(b, (nX(o, s) + (i - nM(o, s))))))) for b in range((nM(o, s)))))) if i < nM(o, s) + nL(o) and k < nM(o, s) else 0
@table(2,2,size(7),size(7))
def WC(o: Nat, s: Nat, k: Nat, a: Nat) -> Real:
    return (sum((WP(o, s, k, b) * (CxT(o, s, max(a, b), min(a, b)))) for b in range((nM(o, s)))))
def HIn(o: Nat, s: Nat, a: Nat, b: Nat) -> Real:
    return kap(o) * (XOT(o, 1, s, max(a, b), min(a, b))) + (XOT(o, 0, s, max(a, b), min(a, b))) + 1 / 2 * HK(o, s, a, b) + HX(o, s, a, b) - 1 / 16 * Pen(o, s, a, b) + (sum((cM(o, A, s, a, b)) for A in range(3))) + (sum((occ(o, s, i, a) * occ(o, s, i, b)) for i in range((nO(o, s))))) + (par(o, 0) + 2 * par(o, 5) - par(o, 4)) * Sbb(o, s, a, b) - 2 * (par(o, 0) + par(o, 5)) * AA(o, s, a, b) - 1 / par(o, 2) * Res(o, 0, s, a, b) - 1 / (16 * par(o, 3)) * Res(o, 1, s, a, b)
def CG(o: Nat, s: Nat, i: Nat, j: Nat) -> Real:
    return ((sum((FT(o, s, i, l) * (FC(o, s, l, j) + kap(o) * SB(o, s, j, l))) for l in range((nF(o, s))))) + kap(o) ** 2 * (XOT(o, 1, s, max(i, j), min(i, j))) if j < nM(o, s) else 0) if i < nM(o, s) else -2 * FC(o, s, nX(o, s) + (i - nM(o, s)), j) if j < nM(o, s) else (CxT(o, s, max((nX(o, s) + (i - nM(o, s))), (nX(o, s) + (j - nM(o, s)))), min((nX(o, s) + (i - nM(o, s))), (nX(o, s) + (j - nM(o, s))))))
def Enuc(o: Nat) -> Real:
    return (sum(((sum((nucZ(o, a) * nucZ(o, b) / sqrt((sum(((nucX(o, a, k) - nucX(o, b, k)) ** 2) for k in range(3))))) for b in range(a)))) for a in range(5)))
@table(2)
def Elow(o: Nat) -> Real:
    return show(Enuc(o) + 19 * (par(o, 0) - (sum((nucZ(o, a) * hard(o, a, 1)) for a in range(5)))) - 171 * par(o, 8) - EHart(o) / 2 + (sum((cE(o, A)) for A in range(3))) - 2 * (sum(((sum(((sum((occ(o, s, i, a) * occ(o, s, i, a)) for a in range((nM(o, s)))))) for i in range((nO(o, s)))))) for s in range(2))))
assert all(0 < lcf(o, j) for o in range(2) for j in range(nL(o)))
assert all(psd(nM(o, s), lambda k, l: (real(1) if k == l else real(0)) - (sum((WP(o, s, k, a) * WC(o, s, l, a)) for a in range((nM(o, s)))))) for o in range(2) for s in range(2))
assert all(psd(nM(o, s) + nL(o), lambda i, j: (HIn(o, s, i, j) if i < nM(o, s) and j < nM(o, s) else 0) + ((0 if i < nM(o, s) else 1 / ld(o, i - nM(o, s))) if i == j else 0) - 1 / par(o, 1) * (CG(o, s, i, j) - (0 if i < j else (1 if i == j else 2) * ((sum((WB(o, s, i, k) * WB(o, s, j, k)) for k in range((nM(o, s))))))))) for o in range(2) for s in range(2))

def un(i0: Nat) -> Nat: ...
def uv(i0: Nat) -> Nat: ...
def TI(i0: Nat, i1: Nat, i2: Nat, i3: Nat, i4: Nat) -> Nat: ...
def upa(i0: Nat) -> Nat: ...
def upb(i0: Nat) -> Nat: ...
def uaa(i0: Nat, i1: Nat) -> Real: ...
def uxx(i0: Nat, i1: Nat, i2: Nat) -> Real: ...
def uC0(i0: Nat, i1: Nat, i2: Nat) -> Real: ...
def usc(i0: Nat) -> Real: ...
@table(2,size(45))
def ua(o: Nat, p: Nat) -> Real:
    return uaa(o, p) if 0 < uaa(o, p) else 1
@table(2,size(45),size(45),3)
def uX(o: Nat, p: Nat, q: Nat, k: Nat) -> Real:
    return gp(ua(o, p), uxx(o, p, k), ua(o, q), uxx(o, q, k))
@table(2,size(45),size(45))
def uK(o: Nat, p: Nat, q: Nat) -> Real:
    return (gk(ua(o, p), uxx(o, p, 0), ua(o, q), uxx(o, q, 0)) * gk(ua(o, p), uxx(o, p, 1), ua(o, q), uxx(o, q, 1)) * gk(ua(o, p), uxx(o, p, 2), ua(o, q), uxx(o, q, 2)))
@table(2,size(45),size(45))
def uS(o: Nat, p: Nat, q: Nat) -> Real:
    return uK(o, p, q) * sqrt(PI / (ua(o, p) + ua(o, q))) ** 3
@table(2,size(45),size(45))
def uP(o: Nat, p: Nat, q: Nat) -> Real:
    return ua(o, p) + ua(o, q)
@table(2,size(45),size(45))
def uh(o: Nat, p: Nat, q: Nat) -> Real:
    return ((-2 * ua(o, p) * (-2 * ua(o, q)) * ov(1, 1 / (2 * ua(o, p)), uxx(o, p, 0), ua(o, p), uxx(o, p, 0), 1, 1 / (2 * ua(o, q)), uxx(o, q, 0), ua(o, q), uxx(o, q, 0))) * ov(0, 1 / (2 * ua(o, p)), uxx(o, p, 1), ua(o, p), uxx(o, p, 1), 0, 1 / (2 * ua(o, q)), uxx(o, q, 1), ua(o, q), uxx(o, q, 1)) * ov(0, 1 / (2 * ua(o, p)), uxx(o, p, 2), ua(o, p), uxx(o, p, 2), 0, 1 / (2 * ua(o, q)), uxx(o, q, 2), ua(o, q), uxx(o, q, 2)) + ov(0, 1 / (2 * ua(o, p)), uxx(o, p, 0), ua(o, p), uxx(o, p, 0), 0, 1 / (2 * ua(o, q)), uxx(o, q, 0), ua(o, q), uxx(o, q, 0)) * (-2 * ua(o, p) * (-2 * ua(o, q)) * ov(1, 1 / (2 * ua(o, p)), uxx(o, p, 1), ua(o, p), uxx(o, p, 1), 1, 1 / (2 * ua(o, q)), uxx(o, q, 1), ua(o, q), uxx(o, q, 1))) * ov(0, 1 / (2 * ua(o, p)), uxx(o, p, 2), ua(o, p), uxx(o, p, 2), 0, 1 / (2 * ua(o, q)), uxx(o, q, 2), ua(o, q), uxx(o, q, 2)) + ov(0, 1 / (2 * ua(o, p)), uxx(o, p, 0), ua(o, p), uxx(o, p, 0), 0, 1 / (2 * ua(o, q)), uxx(o, q, 0), ua(o, q), uxx(o, q, 0)) * ov(0, 1 / (2 * ua(o, p)), uxx(o, p, 1), ua(o, p), uxx(o, p, 1), 0, 1 / (2 * ua(o, q)), uxx(o, q, 1), ua(o, q), uxx(o, q, 1)) * (-2 * ua(o, p) * (-2 * ua(o, q)) * ov(1, 1 / (2 * ua(o, p)), uxx(o, p, 2), ua(o, p), uxx(o, p, 2), 1, 1 / (2 * ua(o, q)), uxx(o, q, 2), ua(o, q), uxx(o, q, 2)))) / 2 - (sum((nucZ(o, a) * (uK(o, p, q) * (2 * PI / uP(o, p, q) * hcoul(uP(o, p, q), 0, 0, 0, uX(o, p, q, 0) - nucX(o, a, 0), uX(o, p, q, 1) - nucX(o, a, 1), uX(o, p, q, 2) - nucX(o, a, 2))))) for a in range(5)))
@table(2,size(45),size(45))
def uKP(o: Nat, p: Nat, q: Nat) -> Real:
    return uK(o, p, q) * (2 * PI ** 2)
def ueri(o: Nat, p: Nat, q: Nat, r: Nat, s: Nat) -> Real:
    m = uP(o, p, q) * uP(o, r, s)
    t = uP(o, p, q) + uP(o, r, s)
    return uKP(o, p, q) * uK(o, r, s) * sqrt(PI / t) / m * hcoul(m / t, 0, 0, 0, uX(o, p, q, 0) - uX(o, r, s, 0), uX(o, p, q, 1) - uX(o, r, s, 1), uX(o, p, q, 2) - uX(o, r, s, 2))
@table(size(45),size(45))
def uix(p: Nat, q: Nat) -> Nat:
    return max(p, q) * (max(p, q) + 1) // 2 + min(p, q)
@table(size(46) + 1,size(46))
def uTab(i: Nat, j: Nat) -> Real:
    return ueri(0, upa(i - 1), upb(i - 1), upa(j), upb(j)) if j < i else ueri(1, upa(j), upb(j), upa(i), upb(i))
def uET(o: Nat, i: Nat, j: Nat) -> Real:
    return uTab(max(i, j) + 1, min(i, j)) if o == 0 else uTab(min(i, j), max(i, j))
@table(2,size(45),size(45))
def uSC(o: Nat, i: Nat, p: Nat) -> Real:
    return (sum((uS(o, p, q) * uC0(o, i, q)) for q in range((un(o)))))
@table(2,size(47),size(47))
def uGW(o: Nat, i: Nat, j: Nat) -> Real:
    return (sum((uC0(o, j, p) * uSC(o, i, p)) for p in range((un(o))))) - (sum((uGW(o, k, j) * uGW(o, k, i) / uGW(o, k, k)) for k in range(i)))
@table(2,size(47),size(45))
def uU(o: Nat, i: Nat, p: Nat) -> Real:
    return (uC0(o, i, p) - (sum((uGW(o, k, i) / sqrt(uGW(o, k, k)) * uU(o, k, p)) for k in range(i)))) / sqrt(uGW(o, i, i))
@table(2,size(45),size(47))
def uh1(o: Nat, p: Nat, b: Nat) -> Real:
    return (sum((uU(o, b, q) * uh(o, p, q)) for q in range((un(o)))))
@table(2,size(47),size(47))
def uh2(o: Nat, a: Nat, b: Nat) -> Real:
    return (sum((uU(o, a, p) * uh1(o, p, b)) for p in range((un(o)))))
@table(2,size(46),size(45),10)
def uQ1(o: Nat, n: Nat, q: Nat, i: Nat) -> Real:
    return (sum((uU(o, i, p) * uET(o, uix(p, q), n)) for p in range((un(o)))))
@table(2,10,10,size(46))
def uJ2(o: Nat, i: Nat, j: Nat, n: Nat) -> Real:
    return (sum((uU(o, j, q) * uQ1(o, n, q, i)) for q in range((un(o)))))
@table(2,10,10,size(47),size(45))
def uJ3(o: Nat, i: Nat, j: Nat, b: Nat, r: Nat) -> Real:
    return (sum((uU(o, b, s) * uJ2(o, i, j, uix(r, s))) for s in range((un(o))))) if j <= i else 0
@table(2,10,10,size(47),size(47))
def uJ4(o: Nat, i: Nat, j: Nat, a: Nat, b: Nat) -> Real:
    return (sum((uU(o, a, r) * uJ3(o, i, j, b, r)) for r in range((un(o))))) if j <= i else 0
def uJ(o: Nat, i: Nat, j: Nat, a: Nat, b: Nat) -> Real:
    return uJ4(o, i, j, a, b) if j <= i else uJ4(o, j, i, a, b)
@table(2,size(45),size(45),10,10)
def uK2(o: Nat, s: Nat, q: Nat, i: Nat, j: Nat) -> Real:
    return (sum((uU(o, j, r) * uQ1(o, uix(r, s), q, i)) for r in range((un(o))))) if j <= i else 0
@table(2,10,10,size(45),size(47))
def uK3(o: Nat, i: Nat, j: Nat, q: Nat, b: Nat) -> Real:
    return (sum((uU(o, b, s) * uK2(o, s, q, i, j)) for s in range((un(o))))) if j <= i else 0
@table(2,10,10,size(47),size(47))
def uK4(o: Nat, i: Nat, j: Nat, b: Nat, a: Nat) -> Real:
    return (sum((uU(o, a, q) * uK3(o, i, j, q, b)) for q in range((un(o))))) if j <= i else 0
def uKK(o: Nat, i: Nat, a: Nat, j: Nat, b: Nat) -> Real:
    return uK4(o, i, j, b, a) if j <= i else uK4(o, j, i, a, b)
@table(2,10,10,size(48),size(48))
def TT(o: Nat, i: Nat, j: Nat, a: Nat, b: Nat) -> Real:
    return usc(o) * (real(TI(o, i, j, a, b)) - 32768)
@table(2,10,10,size(48))
def TSum(o: Nat, i: Nat, j: Nat, a: Nat) -> Nat:
    return (sum((TI(o, i, j, a, c)) for c in range((uv(o)))))
def TD(o: Nat, i: Nat, j: Nat, k: Nat, l: Nat, a: Nat, b: Nat) -> Real:
    return real((sum((TI(o, i, j, a, c) * TI(o, k, l, b, c)) for c in range((uv(o))))) + uv(o) * 1073741824) - real(32768 * (TSum(o, i, j, a) + TSum(o, k, l, b)))
def pick(m: Nat, i: Nat, j: Nat) -> Nat:
    return i if m == 0 else j
@table(2,2,2,2,2)
def sw(m: Nat, i: Nat, j: Nat, a: Nat, b: Nat) -> Real:
    return (real(1) if a == i and b == j else real(0)) if m == 0 else (-real(1) if a == j and b == i else real(0))
def amp(o: Nat, i: Nat, j: Nat, A: Nat, B: Nat) -> Real:
    return (sum((sw(m, i % 2, j % 2, A % 2, B % 2) * TT(o, pick(m, i // 2, j // 2), pick(m, j // 2, i // 2), A // 2, B // 2)) for m in range(2)))
@table(2,2,2,2,2,2,2,2)
def sf(m: Nat, n: Nat, i: Nat, j: Nat, k: Nat, l: Nat, a: Nat, b: Nat) -> Real:
    return (sum((sw(m, i, j, a, t) * sw(n, k, l, b, t)) for t in range(2)))
def TDm(o: Nat, m: Nat, n: Nat, i: Nat, j: Nat, k: Nat, l: Nat, a: Nat, b: Nat) -> Real:
    return TD(o, pick(m, i, j), pick(m, j, i), pick(n, k, l), pick(n, l, k), a, b)
@table(2,10,10,size(48),size(48),2,2,2)
def PX(o: Nat, i: Nat, k: Nat, a: Nat, b: Nat, m: Nat, n: Nat, z: Nat) -> Real:
    return usc(o) ** 2 * ((sum((TDm(o, m, n, i, j, k, j, a, b)) for j in range(9))) if z == 0 else TDm(o, m, n, i, 9, k, 9, a, b))
def XX(o: Nat, i: Nat, A: Nat, k: Nat, B: Nat) -> Real:
    return (sum(((sum(((sf(m, n, i % 2, 0, k % 2, 0, A % 2, B % 2) + sf(m, n, i % 2, 1, k % 2, 1, A % 2, B % 2)) * PX(o, i // 2, k // 2, A // 2, B // 2, m, n, 0) + sf(m, n, i % 2, 0, k % 2, 0, A % 2, B % 2) * PX(o, i // 2, k // 2, A // 2, B // 2, m, n, 1)) for n in range(2)))) for m in range(2)))
@table(2,10,10,10,10)
def OD(o: Nat, i: Nat, j: Nat, k: Nat, l: Nat) -> Real:
    return usc(o) ** 2 * (sum((TD(o, i, j, k, l, a, a)) for a in range((uv(o)))))
@table(2,19,19,19,19)
def OO(o: Nat, i: Nat, j: Nat, k: Nat, l: Nat) -> Real:
    return (sum(((sum(((sf(m, n, i % 2, j % 2, k % 2, l % 2, 0, 0) + sf(m, n, i % 2, j % 2, k % 2, l % 2, 1, 1)) * OD(o, pick(m, i // 2, j // 2), pick(m, j // 2, i // 2), pick(n, k // 2, l // 2), pick(n, l // 2, k // 2))) for n in range(2)))) for m in range(2)))
@table(2,19,19)
def OG(o: Nat, p: Nat, q: Nat) -> Real:
    return 8 * (sum((OO(o, p, j, q, j)) for j in range(19)))
@table(2)
def ON(o: Nat) -> Real:
    return 1 + 4 * (sum(((sum((OO(o, i, j, i, j)) for j in range(19)))) for i in range(19)))
@table(2,2 * size(48),2 * size(48))
def VG(o: Nat, A: Nat, B: Nat) -> Real:
    return 8 * (sum((XX(o, i, A, i, B)) for i in range(19)))
def YY(o: Nat, p: Nat, A: Nat, q: Nat, B: Nat) -> Real:
    return (real(1) if p == q else real(0)) * VG(o, A, B) - 16 * XX(o, q, A, p, B)
def QQ(o: Nat, p: Nat, r: Nat, q: Nat, s: Nat) -> Real:
    return ((real(1) if r == s else real(0)) * (real(1) if p == q else real(0)) - (real(1) if s == p else real(0)) * (real(1) if r == q else real(0))) * ON(o) - (real(1) if r == s else real(0)) * OG(o, q, p) + (real(1) if s == p else real(0)) * OG(o, q, r) + (real(1) if r == q else real(0)) * OG(o, s, p) - (real(1) if p == q else real(0)) * OG(o, s, r) + 8 * OO(o, s, q, r, p)
@table(2,10,10,size(45),size(48))
def TH(o: Nat, i: Nat, j: Nat, q: Nat, a: Nat) -> Real:
    return (sum((TT(o, i, j, a, b) * uU(o, 10 + b, q)) for b in range((uv(o))))) if j <= i else 0
@table(2,10,10,size(45),size(45))
def TP(o: Nat, i: Nat, j: Nat, p: Nat, q: Nat) -> Real:
    return (sum((TH(o, i, j, q, a) * uU(o, 10 + a, p)) for a in range((uv(o))))) if j <= i else 0
@table(2,2,size(45),size(45),10,10)
def TA(o: Nat, m: Nat, p: Nat, q: Nat, i: Nat, j: Nat) -> Real:
    return TP(o, i, j, p, q) + (-1) ** m * TP(o, i, j, q, p)
def pw(m: Nat, i: Nat, j: Nat) -> Real:
    return ((2 if i < 9 else 1) * (2 if j < 9 else 1) - (-1) ** m * (2 if i < 9 and j < 9 else 1)) / 4
@table(2,2,size(45),size(45),10,10)
def TW(o: Nat, m: Nat, p: Nat, q: Nat, i: Nat, j: Nat) -> Real:
    return (1 if i == j else 2) * pw(m, i, j) * TA(o, m, p, q, i, j)
def TG(o: Nat, m: Nat, p: Nat, q: Nat, r: Nat, s: Nat) -> Real:
    return (sum(((sum((TW(o, m, p, q, i, j) * TA(o, m, r, s, i, j)) for j in range((i + 1))))) for i in range(10)))
@table(2,size(45),size(45))
def Lad(o: Nat, p: Nat, r: Nat) -> Real:
    return (sum(((1 if p == q else 2) * (sum(((1 if r == s else 2) * (((uET(o, uix(p, r), uix(q, s))) + (uET(o, uix(p, s), uix(q, r)))) * TG(o, 0, p, q, r, s) + ((uET(o, uix(p, r), uix(q, s))) - (uET(o, uix(p, s), uix(q, r)))) * TG(o, 1, p, q, r, s))) for s in range((r + 1))))) for q in range((p + 1)))) if r <= p else 0
def Eup(o: Nat) -> Real:
    return show(((sum(((sum((nucZ(o, a) * nucZ(o, b) / sqrt((sum(((nucX(o, a, k) - nucX(o, b, k)) ** 2) for k in range(3))))) for b in range(a)))) for a in range(5))) * ON(o) + ((sum(((sum((uh2(o, p // 2, q // 2) * ((real(1) if p == q else real(0)) * ON(o) - OG(o, q, p)) if p % 2 == q % 2 else 0) for q in range(19)))) for p in range(19))) + (sum(((sum((uh2(o, (10 + p // 2), (10 + q // 2)) * VG(o, p, q) if p % 2 == q % 2 else 0) for q in range(((2 * uv(o))))))) for p in range(((2 * uv(o))))))) + ((sum(((sum(((sum(((sum((uJ(o, p // 2, q // 2, r // 2, s // 2) * QQ(o, p, r, q, s) if p % 2 == q % 2 and r % 2 == s % 2 else 0) for s in range(19)))) for r in range(19)))) for q in range(19)))) for p in range(19))) + (sum(((sum(((sum(((sum((uJ(o, p // 2, q // 2, (10 + r // 2), (10 + s // 2)) * YY(o, p, r, q, s) if p % 2 == q % 2 and r % 2 == s % 2 else 0) for s in range(((2 * uv(o))))))) for r in range(((2 * uv(o))))))) for q in range(19)))) for p in range(19))) + (sum(((sum(((sum(((sum((uKK(o, p // 2, (10 + q // 2), r // 2, (10 + s // 2)) * (4 * amp(o, r, p, q, s)) if p % 2 == q % 2 and r % 2 == s % 2 else 0) for s in range(((2 * uv(o))))))) for r in range(19)))) for q in range(((2 * uv(o))))))) for p in range(19))) + (sum(((sum(((sum(((sum((uKK(o, p // 2, (10 + q // 2), s // 2, (10 + r // 2)) * -YY(o, p, r, s, q) if p % 2 == q % 2 and r % 2 == s % 2 else 0) for s in range(19)))) for r in range(((2 * uv(o))))))) for q in range(((2 * uv(o))))))) for p in range(19))) + (sum(((sum(((sum(((sum((uKK(o, q // 2, (10 + p // 2), r // 2, (10 + s // 2)) * -YY(o, r, p, q, s) if p % 2 == q % 2 and r % 2 == s % 2 else 0) for s in range(((2 * uv(o))))))) for r in range(19)))) for q in range(19)))) for p in range(((2 * uv(o)))))) + (sum(((sum(((sum(((sum((uKK(o, q // 2, (10 + p // 2), s // 2, (10 + r // 2)) * (4 * amp(o, s, q, p, r)) if p % 2 == q % 2 and r % 2 == s % 2 else 0) for s in range(19)))) for r in range(((2 * uv(o))))))) for q in range(19)))) for p in range(((2 * uv(o)))))) + (sum(((sum(((sum(((sum((uJ(o, r // 2, s // 2, (10 + p // 2), (10 + q // 2)) * YY(o, r, p, s, q) if p % 2 == q % 2 and r % 2 == s % 2 else 0) for s in range(19)))) for r in range(19)))) for q in range(((2 * uv(o))))))) for p in range(((2 * uv(o)))))) + 8 * ((sum(((sum(((1 if p == r else 2) * (Lad(o, p, r))) for r in range((p + 1))))) for p in range(((un(o)))))))) / 2) / ON(o))
assert all(upa(uix(p, q)) == p and upb(uix(p, q)) == q for o in range(2) for p in range(un(o)) for q in range(p + 1))
assert all(0 < uGW(o, i, i) and 0 < ON(o) for o in range(2) for i in range(10 + uv(o)))
assert all(TI(o, i, j, a, b) == TI(o, j, i, b, a) for o in range(2) for i in range(10) for j in range(10) for a in range(uv(o)) for b in range(uv(o)))

assert -3.69513 <= Elow(0) - Eup(1)
assert Eup(0) - Elow(1) < 3.84231
```

The certificate's arrays, by value or by size: nM = [[314, 170], [320, 173]]; nF = [[651, 248], [657, 251]]; nX = [[484, 248], [490, 251]]; nL = [1186, 1104]; ls = [61, 62]; C0: 2 × 2 × 320 × 320; nB = [9, 9]; cn: 2 × 9 × 3; nZ = [[89, 50], [89, 50]]; nY = [[143, 83], [150, 86]]; nT = [[167, 101], [167, 101]]; nC = [[0, 0], [0, 0]]; nH = [93, 93]; nW = [9, 9]; tn: 2 × 3 × 9; tA: 2 × 2 × 256; tB: 2 × 2 × 256; bt: 2 × 9; bc: 2 × 9; clo: 2 × 9 × 3 × 34; chi: 2 × 9 × 3 × 34; cx: 2 × 9 × 34 × 34 × 34; bz = [[1e-06, 1e-06, 1e-06, 1e-06, 1e-06, 0.1, 0.25, 0.45, 0.8], [1e-06, 1e-06, 1e-06, 1e-06, 1e-06, 0.1, 0.25, 0.45, 0.8]]; nuz: 2 × 2 × 89; ta: 2 × 9; tr: 2 × 3 × 9; tal: 2 × 3 × 9 × 8; tbe: 2 × 3 × 9; nD = [167, 167]; nV = [104, 104]; vi: 2 × 104; nE = [0, 0]; nU = [[15, 12, 12], [15, 12, 12]]; ub: 2 × 3 × 15; ue: 2 × 3 × 15; ux: 2 × 3 × 15; cnuc: 2 × 167; vc: 2 × 104; cD: 2 × 3 × 9; alp = [0.55, 0.55]; cAm: 2 × 3 × 2 × 320 × 320; cZ: 2 × 3 × 2 × 320 × 320; cP: 2 × 3 × 2 × 320 × 320; cH: 2 × 3 × 2 × 320 × 320; cpar: 2 × 3 × 4; nz = [380, 380]; nm = [[12, 4], [12, 4]]; nt = [[9, 2], [9, 2]]; WI: 2 × 2 × 304 × 380; FI: 2 × 2 × 14 × 380; HI: 2 × 2 × 348 × 380; act: 2 × 17 × 36; scl: 2 × 3; YX: 2 × 2 × 380 × 380; ut: 2 × 2 × 9 × 2 × 256 × 320; gn = [[225, 176, 67], [247, 162, 67]]; ncl = [[148, 148, 35, 35], [143, 143, 35, 35]]; coff: 2 × 149; par: 2 × 10; AA: 2 × 2 × 320 × 320; gx: 2 × 3 × 248; lcf: 2 × 1186; rf: 2 × 167; rd: 2 × 167; rk: 2 × 167; hard: 2 × 5 × 2; xmesh: 2 × 1500; ovr: 2 × 9; exc: 2 × 9; nO = [[9, 1], [8, 1]]; Ft: 2 × 2 × 2 × 320 × 657; WP: 2 × 2 × 320 × 320; occ: 2 × 2 × 9 × 320; sa: 6 × 1248; sat: 6 × 1248; sxx: 6 × 1248 × 3; smo: 6 × 1248; sd: 6 × 1248; fsh: 6 × 1356; fnn: 6 × 1356; ….

The calls to `show` printed:

```text
[-5.797379851699884137076457 +/- 2.67e-18]
[-15.58360160630595785286749 +/- 1.12e-16]
[-21.85123100758843936959126 +/- 2.15e-16]
[-5.770698342299867139540623 +/- 2.83e-18]
[-21.79823352868718679789799 +/- 1.26e-16]
[-15.54305352586432833154719 +/- 8.38e-17]
[-112.1353674384208014029744 +/- 3.30e-16]
[-112.2182906768901924538587 +/- 2.12e-16]
[-108.4636660144103174307151 +/- 3.03e-18]
[-108.3873823263308939441904 +/- 2.33e-19]
```

## Proof

Comments that start with `-->` or `/->` are Lean's own output: what is new in the first goal and its hypotheses before the next tactic, apart from very long entries. In them, … is a subterm that hasn't changed since that goal or hypothesis was last shown.

```lean
-- Left out here: 1285 repetitive declarations (Config, unit, unitOf, …, lc).
section
noncomputable section
namespace W
open QM Finset Numerics
variable {f g h : Fn} {n m : ℕ} {c d : ℕ → ℝ} {u w : ℕ → Fn} {ι : Type*}

@[fun_prop] theorem rapid_lc (hu : ∀ i, Rapid (u i)) : Rapid (lc n c u) := by unfold lc; fun_prop
@[fun_prop] theorem trial_lc (hu : ∀ i, Trial (u i)) : Trial (lc n c u) := by unfold lc; fun_prop

theorem ip_comm (f g : Fn) : ip f g = ip g f := by simp only [ip, mul_comm]
theorem ip_nonneg (f : Fn) : 0 ≤ ip f f := integral_nonneg fun _ => mul_self_nonneg _
theorem ip_self (f : Fn) : ip f f = ∫ x, f x ^ 2 := by simp only [ip, sq]
theorem ip_smul (a : ℝ) (f g : Fn) : ip (fun x => a * f x) g = a * ip f g := by
  simp only [ip, mul_assoc, integral_const_mul]
theorem ip_smul' (a : ℝ) (f g : Fn) : ip g (fun x => a * f x) = a * ip g f := by
  rw [ip_comm, ip_smul, ip_comm]
theorem ip_add (hf : Rapid f) (hg : Rapid g) (hh : Rapid h) :
    ip (fun x => f x + g x) h = ip f h + ip g h := by
  simp only [ip, add_mul]; exact integral_add (by fun_prop) (by fun_prop)
theorem ip_add' (hf : Rapid f) (hg : Rapid g) (hh : Rapid h) :
    ip h (fun x => f x + g x) = ip h f + ip h g := by
  simp only [ip_comm h, ip_add hf hg hh]
theorem ip_sub (hf : Rapid f) (hg : Rapid g) (hh : Rapid h) :
    ip (fun x => f x - g x) h = ip f h - ip g h := by
  simp only [ip, sub_mul]; exact integral_sub (by fun_prop) (by fun_prop)
theorem ip_sub' (hf : Rapid f) (hg : Rapid g) (hh : Rapid h) :
    ip h (fun x => f x - g x) = ip h f - ip h g := by
  simp only [ip_comm h, ip_sub hf hg hh]
theorem ip_sum {s : Finset ι} {u : ι → Fn} (hu : ∀ i, Rapid (u i)) (hh : Rapid h) :
    ip (fun x => ∑ i ∈ s, u i x) h = ∑ i ∈ s, ip (u i) h := by
  simp only [ip, sum_mul]; /-> ⊢ ∫ (x : Space), ∑ i ∈ s, u i x * h x = ∑ i ∈ s, ∫ (x : Space), u i x * h x -/ exact integral_finsetSum _ fun i _ => by have := hu i; /-> i : ι;  x✝ : i ∈ s;  this : Rapid (u i)  ⊢ Integrable (fun x => u i x * h x) volume -/ fun_prop
theorem ip_sum' {s : Finset ι} {u : ι → Fn} (hu : ∀ i, Rapid (u i)) (hh : Rapid h) :
    ip h (fun x => ∑ i ∈ s, u i x) = ∑ i ∈ s, ip h (u i) := by
  simp only [ip_comm h, ip_sum hu hh]
theorem ip_lc (hu : ∀ i, Rapid (u i)) (hh : Rapid h) :
    ip (lc n c u) h = ∑ i ∈ range n, c i * ip (u i) h := by
  unfold lc; rw [ip_sum (fun i => (hu i).const_mul _) hh]; /-> ⊢ ∑ i ∈ range n, ip (fun x => c i * u i x) h = ∑ i ∈ range n, c i * ip (u i) h -/ simp only [ip_smul]
theorem ip_lc' (hu : ∀ i, Rapid (u i)) (hh : Rapid h) :
    ip h (lc n c u) = ∑ i ∈ range n, c i * ip h (u i) := by
  simp only [ip_comm h, ip_lc hu hh]

theorem sum_rc {a b : ℕ → ℝ} (h : ∀ i < n, a i = b i) : ∑ i ∈ range n, a i = ∑ i ∈ range n, b i :=
  sum_congr rfl fun i hi => h i (mem_range.1 hi)
theorem sum_rle {a b : ℕ → ℝ} (h : ∀ i < n, a i ≤ b i) : ∑ i ∈ range n, a i ≤ ∑ i ∈ range n, b i :=
  sum_le_sum fun i hi => h i (mem_range.1 hi)
theorem sum2 {M : Type*} [AddCommMonoid M] (a : ℕ → M) : ∑ i ∈ range 2, a i = a 0 + a 1 := by
  simp [sum_range_succ]
theorem sum3 (a : ℕ → ℝ) : ∑ i ∈ range 3, a i = a 0 + a 1 + a 2 := by simp [sum_range_succ]
theorem sum_cut (h : m ≤ n) (a : ℕ → ℝ) : ∑ i ∈ range n, (if i < m then a i else 0) = ∑ i ∈ range m, a i := by
  rw [← sum_filter]; congr 1; ext i; simp; omega
theorem sum_assoc (a : ℕ → ℝ) (B : ℕ → ℕ → ℝ) (c : ℕ → ℝ) :
    ∑ i ∈ range n, a i * ∑ j ∈ range m, B i j * c j = ∑ j ∈ range m, (∑ i ∈ range n, a i * B i j) * c j := by
  simp only [mul_sum, sum_mul, mul_assoc]; exact sum_comm
theorem lc_lc (B : ℕ → ℕ → ℝ) : lc n c (fun i => lc m (B i) u) = lc m (fun j => ∑ i ∈ range n, c i * B i j) u :=
  funext fun _ => sum_assoc _ _ _
theorem quad_rc {A B : ℕ → ℕ → ℝ} (h : ∀ i < n, ∀ j < n, A i j = B i j) (x : ℕ → ℝ) : quad n A x = quad n B x :=
  sum_rc fun i hi => sum_rc fun j hj => by rw [h i hi j hj]

/-- the weight of a triangular table -/
theorem sum_tri {A B : ℕ → ℕ → ℝ} (hs : ∀ i j, B i j = B j i) (h : ∀ i < n, ∀ j ≤ i, A i j = B i j) :
    ∑ i ∈ range n, ∑ j ∈ range n, (if i < j then 0 else ((if i = j then 1 else 2 : ℕ) : ℝ) * A i j) =
      ∑ i ∈ range n, ∑ j ∈ range n, B i j := by
  have : ∑ i ∈ range n, ∑ j ∈ range n, ((if i < j then 0 else ((if i = j then 1 else 2 : ℕ) : ℝ) * A i j) +
      (if j < i then 0 else ((if j = i then 1 else 2 : ℕ) : ℝ) * A j i)) =
      ∑ i ∈ range n, ∑ j ∈ range n, (B i j + B i j) := by
    refine sum_rc fun i hi => sum_rc fun j hj => ?_
    --> i : ℕ;  hi : i < n;  j : ℕ;  hj : j < n  ⊢ … = B i j + B i j
    rcases lt_trichotomy i j with H | rfl | H
    --> H : i < j
    · simp [H, H.ne', H.not_gt, h j hj i H.le, hs j i, two_mul]
    --> hj : i < n
    --> ⊢ ((if i < i then 0 else ↑(if i = i then 1 else 2) * A i i) + if i < i then 0 else ↑(if i = i then 1 else 2) * A i i) = B i i + B i i
    · simp [h i hi i le_rfl]
    --> H : j < i
    · simp [H, H.ne', H.not_gt, h i hi j H.le, two_mul]
  simp only [sum_add_distrib] at this
  --> this : ((∑ x ∈ range n, ∑ x_1 ∈ range n, if x < x_1 then 0 else ↑(if x = x_1 then 1 else 2) * A x x_1) + ∑ x ∈ range n, ∑ x_1 ∈ range n, if x_1 < x then 0 else ↑(if x_1 = x then 1 else 2) * A x_1 x) = ∑ x ∈ range n, ∑ x_1 ∈ range n, B x x_1 + ∑ x ∈ range n, ∑ x_1 ∈ range n, B x x_1
  rw [sum_comm (f := fun i j => if j < i then 0 else ((if j = i then 1 else 2 : ℕ) : ℝ) * A j i)] at this
  --> this : (… + ∑ y ∈ range n, ∑ x ∈ range n, if y < x then 0 else ↑(if y = x then 1 else 2) * A y x) = …
  linarith

theorem quad_tri {A B : ℕ → ℕ → ℝ} (hs : ∀ i j, B i j = B j i) (h : ∀ i < n, ∀ j ≤ i, A i j = B i j) (x : ℕ → ℝ) :
    quad n (fun i j => if i < j then 0 else ((if i = j then 1 else 2 : ℕ) : ℝ) * A i j) x = quad n B x := by
  unfold quad
  --> ⊢ ∑ i ∈ range n, ∑ j ∈ range n, x i * … i j * x j = ∑ i ∈ range n, ∑ j ∈ range n, x i * B i j * x j
  rw [← sum_tri (A := fun i j => x i * A i j * x j) (B := fun i j => x i * B i j * x j)
    (fun i j => by rw [hs]; ring) (fun i hi j hj => by rw [h i hi j hj])]
  --> ⊢ … = ∑ i ∈ range n, ∑ j ∈ range n, if i < j then 0 else ↑(if i = j then 1 else 2) * (x i * A i j * x j)
  refine sum_rc fun i _ => sum_rc fun j _ => ?_
  --> i : ℕ;  x✝¹ : i < n;  j : ℕ;  x✝ : j < n
  --> ⊢ x i * (fun i j => if i < j then 0 else ↑(if i = j then 1 else 2) * A i j) i j * x j = if i < j then 0 else ↑(if i = j then 1 else 2) * (x i * A i j * x j)
  beta_reduce; /-> ⊢ (x i * …) * x j = … -/ split_ifs <;> ring

/-- a symmetric table, stored below its diagonal -/
theorem sym_tab {A B : ℕ → ℕ → ℝ} (hs : ∀ i j, B i j = B j i) (h : ∀ i < n, ∀ j ≤ i, A i j = B i j)
    {i j : ℕ} (hi : i < n) (hj : j < n) : A (max i j) (min i j) = B i j := by
  rcases le_total i j with H | H
  --> H : i ≤ j
  · rw [max_eq_right H, min_eq_left H, h j hj i H, hs]
  --> H : j ≤ i
  · rw [max_eq_left H, min_eq_right H, h i hi j H]

/-- A symmetric form that is bilinear on trial functions. -/
structure Bil (B : Fn → Fn → ℝ) : Prop where
  symm : ∀ f g, Trial f → Trial g → B f g = B g f
  lin : ∀ n c u g, (∀ i, Trial (u i)) → Trial g → B (lc n c u) g = ∑ i ∈ range n, c i * B (u i) g

theorem Bil.lin' {B} (b : Bil B) (hu : ∀ i, Trial (u i)) (hg : Trial g) :
    B g (lc n c u) = ∑ i ∈ range n, c i * B g (u i) := by
  rw [b.symm _ _ hg (trial_lc hu), b.lin _ _ _ _ hu hg]
  --> ⊢ ∑ i ∈ range n, c i * B (u i) g = ∑ i ∈ range n, c i * B g (u i)
  exact sum_rc fun i _ => by rw [b.symm _ _ hg (hu i)]
theorem Bil.two {B} (b : Bil B) (hu : ∀ i, Trial (u i)) (hw : ∀ i, Trial (w i)) :
    B (lc n c u) (lc m d w) = ∑ i ∈ range n, c i * ∑ j ∈ range m, d j * B (u i) (w j) := by
  rw [b.lin _ _ _ _ hu (trial_lc hw)]; /-> ⊢ ∑ i ∈ range n, c i * B (u i) (lc m d w) = ∑ i ∈ range n, c i * ∑ j ∈ range m, d j * B (u i) (w j) -/ simp only [b.lin' hw (hu _)]
theorem Bil.quad {B} (b : Bil B) (hu : ∀ i, Trial (u i)) :
    B (lc n c u) (lc n c u) = quad n (fun i j => B (u i) (u j)) c := by
  rw [b.two hu hu]; simp only [QM.quad, mul_sum]
  --> ⊢ ∑ x ∈ range n, ∑ i ∈ range n, c x * (c i * B (u x) (u i)) = ∑ x ∈ range n, ∑ x_1 ∈ range n, c x * B (u x) (u x_1) * c x_1
  exact sum_rc fun _ _ => sum_rc fun _ _ => by ring
theorem Bil.add {B} (b : Bil B) (a : ℝ) (hf : Trial f) (hg : Trial g) (hh : Trial h) :
    B (fun x => f x + a * g x) h = B f h + a * B g h := by
  have := b.lin 2 (fun i => if i = 0 then 1 else a) (fun i => if i = 0 then f else g) h
    (fun i => by split_ifs <;> assumption) hh
  --> this : B (lc 2 (fun i => if i = 0 then 1 else a) fun i => if i = 0 then f else g) h = ∑ i ∈ range 2, (if i = 0 then 1 else a) * B (if i = 0 then f else g) h
  unfold lc at this
  --> this : B (fun x => ∑ i ∈ range 2, (fun i => if i = 0 then 1 else a) i * (fun i => if i = 0 then f else g) i x) h = …
  simpa [sum2] using this
theorem Bil.sq {B} (b : Bil B) (a : ℝ) (hf : Trial f) (hg : Trial g) :
    B (fun x => f x + a * g x) (fun x => f x + a * g x) = B f f + 2 * a * B f g + a ^ 2 * B g g := by
  have t : Trial fun x => f x + a * g x := by fun_prop
  rw [b.add a hf hg t, b.symm _ _ hf t, b.symm _ _ hg t, b.add a hf hg hf, b.add a hf hg hg, b.symm g f hg hf]
  --> ⊢ B f f + a * B f g + a * (B f g + a * B g g) = B f f + 2 * a * B f g + a ^ 2 * B g g
  ring
theorem bil_ip : Bil ip := ⟨fun f g _ _ => ip_comm f g, fun _ _ _ _ hu hg => ip_lc (fun i => (hu i).rapid) hg.rapid⟩

def pot (v f g : Fn) : ℝ := ∫ x, v x * (f x * g x)
theorem pot_ip (v f g : Fn) : pot v f g = ip (fun x => v x * f x) g := by simp only [pot, ip, mul_assoc]
theorem pot_ip' (v f g : Fn) : pot v f g = ip v (fun x => f x * g x) := rfl
theorem pot_comm (v f g : Fn) : pot v f g = pot v g f := by simp only [pot, mul_comm]
theorem bil_pot {v : Fn} (hv : Slow v) : Bil (pot v) := by
  refine ⟨fun f g _ _ => pot_comm v f g, fun n c u g hu hg => ?_⟩
  --> n : ℕ;  c : ℕ → ℝ;  u : ℕ → Space → ℝ;  g : Space → ℝ;  hu : ∀ (i : ℕ), Trial (u i);  hg : Trial g
  --> ⊢ pot v (lc n c u) g = ∑ i ∈ range n, c i * pot v (u i) g
  simp only [pot_comm v _ g, pot_ip]
  --> ⊢ ip (fun x => v x * g x) (lc n c u) = ∑ x ∈ range n, c x * ip (fun x => v x * g x) (u x)
  exact ip_lc' (fun i => (hu i).rapid) (by fun_prop)

def rfl3 (x : Space) : Space := !₂[x 0, x 1, -x 2]
@[simp] theorem rfl3_0 (x : Space) : rfl3 x 0 = x 0 := rfl
@[simp] theorem rfl3_1 (x : Space) : rfl3 x 1 = x 1 := rfl
@[simp] theorem rfl3_2 (x : Space) : rfl3 x 2 = -x 2 := rfl
@[simp] theorem rfl3_rfl3 (x : Space) : rfl3 (rfl3 x) = x := by ext k; fin_cases k <;> simp
def rflE : Space ≃ₗᵢ[ℝ] Space where
  toFun := rfl3
  invFun := rfl3
  map_add' x y := by ext k; fin_cases k <;> simp [add_comm]
  map_smul' a x := by ext k; fin_cases k <;> simp
  left_inv := rfl3_rfl3
  right_inv := rfl3_rfl3
  norm_map' x := by simp [EuclideanSpace.norm_eq, Fin.sum_univ_three]
theorem int_rfl (f : Fn) : ∫ x, f (rfl3 x) = ∫ x, f x :=
  rflE.measurePreserving.integral_comp rflE.toHomeomorph.measurableEmbedding f
theorem norm_rfl (x y : Space) : ‖rfl3 x - rfl3 y‖ = ‖x - y‖ := by
  have := rflE.norm_map (x - y); rwa [map_sub] at this

def Par (s : ℕ) (f : Fn) : Prop := ∀ x, f (rfl3 x) = (-1) ^ s * f x
theorem Par.lc {s} (h : ∀ i < n, Par s (u i)) : Par s (lc n c u) := fun x => by
  --> ⊢ W.lc n c u (rfl3 x) = (-1) ^ s * W.lc n c u x
  simp only [W.lc, mul_sum]; /-> ⊢ ∑ i ∈ range n, c i * u i (rfl3 x) = ∑ i ∈ range n, (-1) ^ s * (c i * u i x) -/ exact sum_rc fun i hi => by rw [h i hi x]; /-> i : ℕ;  hi : i < n  ⊢ c i * ((-1) ^ s * u i x) = (-1) ^ s * (c i * u i x) -/ ring
theorem Par.mul {s t} (hf : Par s f) (hg : Par t g) : Par (s + t) fun x => f x * g x := fun x => by
  --> ⊢ (fun x => f x * g x) (rfl3 x) = (-1) ^ (s + t) * (fun x => f x * g x) x
  simp only [hf x, hg x]; /-> ⊢ (-1) ^ s * f x * ((-1) ^ t * g x) = (-1) ^ (s + t) * (f x * g x) -/ ring
theorem Par.add {s} (a : ℝ) (hf : Par s f) (hg : Par s g) : Par s fun x => f x + a * g x := fun x => by
  --> ⊢ (fun x => f x + a * g x) (rfl3 x) = (-1) ^ s * (fun x => f x + a * g x) x
  simp only [hf x, hg x]; /-> ⊢ (-1) ^ s * f x + a * ((-1) ^ s * g x) = (-1) ^ s * (f x + a * g x) -/ ring
theorem Par.mod {s t} (hf : Par s f) (h : s % 2 = t % 2) : Par t f := fun x => by
  --> ⊢ f (rfl3 x) = (-1) ^ t * f x
  rw [hf x, neg_one_pow_eq_pow_mod_two, h, ← neg_one_pow_eq_pow_mod_two]
theorem Par.sum {s} (h : ∀ i < n, Par s (u i)) : Par s fun x => ∑ i ∈ range n, u i x := fun x => by
  --> ⊢ (fun x => ∑ i ∈ range n, u i x) (rfl3 x) = (-1) ^ s * (fun x => ∑ i ∈ range n, u i x) x
  simp only [mul_sum]; /-> ⊢ ∑ i ∈ range n, u i (rfl3 x) = ∑ i ∈ range n, (-1) ^ s * u i x -/ exact sum_rc fun i hi => h i hi x
theorem Par.int {s} (hf : Par s f) (h : s % 2 = 1) : ∫ x, f x = 0 := by
  have := int_rfl f
  --> this : ∫ (x : Space), f (rfl3 x) = ∫ (x : Space), f x
  simp only [hf.mod (t := 1) h _, pow_one, neg_one_mul, integral_neg] at this
  --> this : -∫ (a : Space), f a = ∫ (a : Space), f a
  linarith
theorem Par.ip {s t} (hf : Par s f) (hg : Par t g) (h : (s + t) % 2 = 1) : ip f g = 0 := (hf.mul hg).int h

def gs (a : ℝ) (A : Space) : Fn := fun x => Real.exp (-a * ‖x - A‖ ^ 2)
theorem nsq (x : Space) : ‖x‖ ^ 2 = x 0 ^ 2 + x 1 ^ 2 + x 2 ^ 2 := by
  simp [EuclideanSpace.norm_sq_eq, Fin.sum_univ_three]
theorem trial_gs {a : ℝ} (ha : 0 < a) (A : Space) : Trial (gs a A) := Trial.gaussian (Proper.id.sub_const A) ha
theorem gs_eq (a : ℝ) (A x : Space) : gs a A x =
    Real.exp (-a * (x 0 - A 0) ^ 2) * Real.exp (-a * (x 1 - A 1) ^ 2) * Real.exp (-a * (x 2 - A 2) ^ 2) := by
  simp only [gs, nsq, ← Real.exp_add, PiLp.sub_apply]; congr 1; ring
theorem int3 (f g h : ℝ → ℝ) : ∫ x : Space, f (x 0) * g (x 1) * h (x 2) = (∫ x, f x) * (∫ x, g x) * ∫ x, h x := by
  have : ∫ x : Space, ∏ k, ![f, g, h] k (x k) = ∏ k, ∫ x, ![f, g, h] k x := by
    rw [← integral_fintype_prod_volume_eq_prod,
      ← (PiLp.volume_preserving_toLp (Fin 3)).integral_comp (MeasurableEquiv.toLp 2 _).measurableEmbedding]
  simpa [Fin.prod_univ_three] using this
def t3 (f : ℕ → ℝ → ℝ) : Fn := fun x => f 0 (x 0) * f 1 (x 1) * f 2 (x 2)
theorem t3_mul (f g : ℕ → ℝ → ℝ) (x : Space) : t3 f x * t3 g x = t3 (fun k y => f k y * g k y) x := by
  simp only [t3]; ring
theorem t3_int (f : ℕ → ℝ → ℝ) : ∫ x, t3 f x = (∫ x, f 0 x) * (∫ x, f 1 x) * ∫ x, f 2 x := int3 _ _ _
def pt (A : ℕ → ℝ) : Space := !₂[A 0, A 1, A 2]
@[simp] theorem pt_0 (A) : pt A 0 = A 0 := rfl
@[simp] theorem pt_1 (A) : pt A 1 = A 1 := rfl
@[simp] theorem pt_2 (A) : pt A 2 = A 2 := rfl
def co3 (x : Space) (k : ℕ) : ℝ := if k = 0 then x 0 else if k = 1 then x 1 else x 2
@[simp] theorem co3_0 (x) : co3 x 0 = x 0 := rfl
@[simp] theorem co3_1 (x) : co3 x 1 = x 1 := rfl
@[simp] theorem co3_2 (x) : co3 x 2 = x 2 := rfl
theorem gs_t3 (a : ℝ) (A : ℕ → ℝ) : gs a (pt A) = t3 fun k y => Real.exp (-a * (y - A k) ^ 2) :=
  funext fun x => gs_eq _ _ _
theorem gs_t3' (a : ℝ) (A : Space) : gs a A = t3 fun k y => Real.exp (-a * (y - co3 A k) ^ 2) :=
  funext fun x => gs_eq _ _ _
end W
end
end

-- Module Gauss
section
noncomputable section
namespace W
open QM Finset Numerics
open Real (exp)
variable {n m : ℕ} {x y h g a c p : ℝ}

@[simp] theorem he_zero : he 0 x h = 1 := by simp [he]
theorem he2_step (n k : ℕ) (p q : ℝ) :
    he2 (n + 2) k x h p q = x * he2 (n + 1) k x h p q - (n + k + 1) * h * he2 n k x h p q := by
  have s (n k p q) : he2 (n + 1) k x h p q = he2 n (k + 1) x h q (x * q - k * h * p) := by rw [he2]; /-> ⊢ (if n + 1 = 0 then q else he2 (n + 1 - 1) (k + 1) x h q (x * q - ↑k * h * p)) = … -/ simp
  have z (k p q) : he2 0 k x h p q = q := by rw [he2]; /-> ⊢ (if 0 = 0 then q else he2 (0 - 1) (k + 1) x h q (x * q - ↑k * h * p)) = q -/ simp
  induction n generalizing k p q with
  --> ⊢ he2 (0 + 2) k x h p q = x * he2 (0 + 1) k x h p q - (↑0 + ↑k + 1) * h * he2 0 k x h p q
  | zero => simp [s, z]
  --> ih : ∀ (k : ℕ) (p q : ℝ), he2 (n + 2) k x h p q = x * he2 (n + 1) k x h p q - (↑n + ↑k + 1) * h * he2 n k x h p q
  --> ⊢ he2 (n + 1 + 2) k x h p q = x * he2 (n + 1 + 1) k x h p q - (↑(n + 1) + ↑k + 1) * h * he2 (n + 1) k x h p q
  | succ n ih => rw [s, ih, s (n + 1) k, s n k]; push_cast; /-> ⊢ x * he2 (n + 1) (k + 1) x h q (x * q - ↑k * h * p) - (↑n + (↑k + 1) + 1) * h * he2 n (k + 1) x h q (x * q - ↑k * h * p) = x * he2 (n + 1) (k + 1) x h q (x * q - ↑k * h * p) - (↑n + 1 + ↑k + 1) * h * he2 n (k + 1) x h q (x * q - ↑k * h * p) -/ ring
theorem he_succ (n : ℕ) : he (n + 1) x h = x * he n x h - n * h * he (n - 1) x h := by
  have z (k p q) : he2 0 k x h p q = q := by rw [he2]; simp
  rcases n with _ | _ | _ | n
  --> ⊢ he (0 + 1) x h = x * he 0 x h - ↑0 * h * he (0 - 1) x h
  · simp [he]
  --> ⊢ he (0 + 1 + 1) x h = x * he (0 + 1) x h - ↑(0 + 1) * h * he (0 + 1 - 1) x h
  · simp [he, z]
  --> ⊢ he (0 + 1 + 1 + 1) x h = x * he (0 + 1 + 1) x h - ↑(0 + 1 + 1) * h * he (0 + 1 + 1 - 1) x h
  · simp [he, z]; rw [he2]; /-> ⊢ (if 1 = 0 then x * x - h else he2 (1 - 1) (2 + 1) x h (x * x - h) (x * (x * x - h) - ↑2 * h * x)) = x * (x * x - h) - 2 * h * x -/ simp [z]
  --> ⊢ he (n + 1 + 1 + 1 + 1) x h = x * he (n + 1 + 1 + 1) x h - ↑(n + 1 + 1 + 1) * h * he (n + 1 + 1 + 1 - 1) x h
  · simp [he, he2_step]; ring_nf; /-> ⊢ (True ∨ h = 0) ∨ he2 n 2 x h x (x ^ 2 - h) = 0 -/ simp
theorem he_deriv (n : ℕ) (x h : ℝ) : HasDerivAt (fun x => he n x h) (n * he (n - 1) x h) x := by
  induction n using HermiteGaussian.two_steps with
  --> ⊢ HasDerivAt (fun x => he 0 x h) (↑0 * he (0 - 1) x h) x
  | zero => simpa using hasDerivAt_const x (1 : ℝ)
  | succ n a b =>
    --> a : HasDerivAt (fun x => he n x h) (↑n * he (n - 1) x h) x
    --> b : HasDerivAt (fun x => he (n - 1) x h) (↑(n - 1) * he (n - 1 - 1) x h) x
    --> ⊢ HasDerivAt (fun x => he (n + 1) x h) (↑(n + 1) * he (n + 1 - 1) x h) x
    simp only [he_succ]
    --> ⊢ HasDerivAt (fun x => x * he n x h - ↑n * h * he (n - 1) x h) (↑(n + 1) * he (n + 1 - 1) x h) x
    refine (((hasDerivAt_id' x).mul a).sub (b.const_mul _)).congr_deriv ?_
    --> ⊢ 1 * he n x h + x * (↑n * he (n - 1) x h) - ↑n * h * (↑(n - 1) * he (n - 1 - 1) x h) = ↑(n + 1) * he (n + 1 - 1) x h
    rcases n with _ | n
    --> a : HasDerivAt (fun x => he 0 x h) (↑0 * he (0 - 1) x h) x
    --> b : HasDerivAt (fun x => he (0 - 1) x h) (↑(0 - 1) * he (0 - 1 - 1) x h) x
    --> ⊢ 1 * he 0 x h + x * (↑0 * he (0 - 1) x h) - ↑0 * h * (↑(0 - 1) * he (0 - 1 - 1) x h) = ↑(0 + 1) * he (0 + 1 - 1) x h
    · simp
    --> a : HasDerivAt (fun x => he (n + 1) x h) (↑(n + 1) * he (n + 1 - 1) x h) x
    --> b : HasDerivAt (fun x => he (n + 1 - 1) x h) (↑(n + 1 - 1) * he (n + 1 - 1 - 1) x h) x
    --> ⊢ 1 * he (n + 1) x h + x * (↑(n + 1) * he (n + 1 - 1) x h) - ↑(n + 1) * h * (↑(n + 1 - 1) * he (n + 1 - 1 - 1) x h) = ↑(n + 1 + 1) * he (n + 1 + 1 - 1) x h
    · simp [he_succ n]; /-> ⊢ x * he n x h - ↑n * h * he (n - 1) x h + x * ((↑n + 1) * he n x h) - (↑n + 1) * h * (↑n * he (n - 1) x h) = (↑n + 1 + 1) * (x * he n x h - ↑n * h * he (n - 1) x h) -/ ring
theorem he_scale (n : ℕ) (l : ℝ) : he n (l * x) (l ^ 2 * h) = l ^ n * he n x h := by
  induction n using HermiteGaussian.two_steps with
  --> ⊢ he 0 (l * x) (l ^ 2 * h) = l ^ 0 * he 0 x h
  | zero => simp
  --> a : he n (l * x) (l ^ 2 * h) = l ^ n * he n x h
  --> b : he (n - 1) (l * x) (l ^ 2 * h) = l ^ (n - 1) * he (n - 1) x h
  --> ⊢ he (n + 1) (l * x) (l ^ 2 * h) = l ^ (n + 1) * he (n + 1) x h
  | succ n a b => rw [he_succ, he_succ, a, b]; rcases n with _ | n <;> simp; /-> a : he (n + 1) (l * x) (l ^ 2 * h) = l ^ (n + 1) * he (n + 1) x h;  b : he (n + 1 - 1) (l * x) (l ^ 2 * h) = l ^ (n + 1 - 1) * he (n + 1 - 1) x h  ⊢ l * x * (l ^ (n + 1) * he (n + 1) x h) - (↑n + 1) * (l ^ 2 * h) * (l ^ n * he n x h) = l ^ (n + 1 + 1) * (x * he (n + 1) x h - (↑n + 1) * h * he n x h) -/ ring
theorem he_neg : he n (-x) h = (-1) ^ n * he n x h := by simpa using he_scale (x := x) (h := h) n (-1)
theorem he_pow : he n x 0 = x ^ n := by induction n with
  --> ⊢ he 0 x 0 = x ^ 0
  | zero => simp
  --> ih : he n x 0 = x ^ n  ⊢ he (n + 1) x 0 = x ^ (n + 1)
  | succ n ih => rw [he_succ, ih]; /-> ⊢ x * x ^ n - ↑n * 0 * he (n - 1) x 0 = x ^ (n + 1) -/ ring
theorem he_odd (o : n % 2 = 1) : he n 0 h = 0 := by
  have := @he_neg n 0 h
  --> this : he n (-0) h = (-1) ^ n * he n 0 h
  rw [neg_zero, (Nat.odd_iff.2 o).neg_one_pow] at this; /-> this : he n 0 h = -1 * he n 0 h -/ linarith
theorem he_temp (n : ℕ) (B h : ℝ) : Tempered fun x => he n (x - B) h := by
  induction n using HermiteGaussian.two_steps with
  --> ⊢ Tempered fun x => he 0 (x - B) h
  | zero => simp only [he_zero]; /-> ⊢ Tempered fun x => 1 -/ fun_prop
  --> a : Tempered fun x => he n (x - B) h;  b : Tempered fun x => he (n - 1) (x - B) h
  --> ⊢ Tempered fun x => he (n + 1) (x - B) h
  | succ n a b => simp only [he_succ]; /-> ⊢ Tempered fun x => (x - B) * he n (x - B) h - ↑n * h * he (n - 1) (x - B) h -/ exact ((Tempered.id.sub (.const B)).mul a).sub ((Tempered.const _).mul b)
@[fun_prop] theorem he_cont (n : ℕ) (h : ℝ) : Continuous fun x => he n x h :=
  continuous_iff_continuousAt.2 fun x => (he_deriv n x h).continuousAt

theorem he_add (n : ℕ) (x y h g : ℝ) :
    he n (x + y) (h + g) = ∑ i ∈ range (n + 1), n.choose i * (he i x h * he (n - i) y g) := by
  induction n using HermiteGaussian.two_steps with
  --> ⊢ he 0 (x + y) (h + g) = ∑ i ∈ range (0 + 1), ↑(Nat.choose 0 i) * (he i x h * he (0 - i) y g)
  | zero => simp
  | succ n a b =>
    --> a : he n (x + y) (h + g) = ∑ i ∈ range (n + 1), ↑(n.choose i) * (he i x h * he (n - i) y g)
    --> b : he (n - 1) (x + y) (h + g) = ∑ i ∈ range (n - 1 + 1), ↑((n - 1).choose i) * (he i x h * he (n - 1 - i) y g)
    --> ⊢ he (n + 1) (x + y) (h + g) = ∑ i ∈ range (n + 1 + 1), ↑((n + 1).choose i) * (he i x h * he (n + 1 - i) y g)
    have e1 : ∑ i ∈ range (n + 1), n.choose i * (i * he (i - 1) x h * he (n - i) y g) = n * he (n - 1) (x + y) (h + g) := by
      rcases n with _ | n
      --> a : he 0 (x + y) (h + g) = ∑ i ∈ range (0 + 1), ↑(Nat.choose 0 i) * (he i x h * he (0 - i) y g)
      --> b : he (0 - 1) (x + y) (h + g) = ∑ i ∈ range (0 - 1 + 1), ↑((0 - 1).choose i) * (he i x h * he (0 - 1 - i) y g)
      --> ⊢ ∑ i ∈ range (0 + 1), ↑(Nat.choose 0 i) * (↑i * he (i - 1) x h * he (0 - i) y g) = ↑0 * he (0 - 1) (x + y) (h + g)
      · simp
      --> a : he (n + 1) (x + y) (h + g) = ∑ i ∈ range (n + 1 + 1), ↑((n + 1).choose i) * (he i x h * he (n + 1 - i) y g)
      --> b : he (n + 1 - 1) (x + y) (h + g) = ∑ i ∈ range (n + 1 - 1 + 1), ↑((n + 1 - 1).choose i) * (he i x h * he (n + 1 - 1 - i) y g)
      --> ⊢ ∑ i ∈ range (n + 1 + 1), ↑((n + 1).choose i) * (↑i * he (i - 1) x h * he (n + 1 - i) y g) = ↑(n + 1) * he (n + 1 - 1) (x + y) (h + g)
      rw [b, sum_range_succ', mul_sum]; simp only [Nat.cast_zero, zero_mul, mul_zero, add_zero, Nat.add_sub_cancel]
      --> ⊢ ∑ x_1 ∈ range (n + 1), ↑((n + 1).choose (x_1 + 1)) * (↑(x_1 + 1) * he x_1 x h * he (n + 1 - (x_1 + 1)) y g) = ∑ x_1 ∈ range (n + 1), ↑(n + 1) * (↑(n.choose x_1) * (he x_1 x h * he (n - x_1) y g))
      refine sum_rc fun i _ => ?_
      --> i : ℕ;  x✝ : i < n + 1
      --> ⊢ ↑((n + 1).choose (i + 1)) * (↑(i + 1) * he i x h * he (n + 1 - (i + 1)) y g) = ↑(n + 1) * (↑(n.choose i) * (he i x h * he (n - i) y g))
      have : ((n + 1 : ℕ) : ℝ) * n.choose i = (n + 1).choose (i + 1) * (i + 1 : ℕ) := by exact_mod_cast Nat.add_one_mul_choose_eq n i
      rw [Nat.add_sub_add_right]; /-> ⊢ ↑((n + 1).choose (i + 1)) * (↑(i + 1) * he i x h * he (n - i) y g) = … -/ linear_combination (-(he i x h * he (n - i) y g)) * this
    have e2 : ∑ i ∈ range (n + 1), n.choose i * (he i x h * ((n - i : ℕ) * he (n - i - 1) y g)) = n * he (n - 1) (x + y) (h + g) := by
      rcases n with _ | n
      --> a : he 0 (x + y) (h + g) = ∑ i ∈ range (0 + 1), ↑(Nat.choose 0 i) * (he i x h * he (0 - i) y g)
      --> b : he (0 - 1) (x + y) (h + g) = ∑ i ∈ range (0 - 1 + 1), ↑((0 - 1).choose i) * (he i x h * he (0 - 1 - i) y g)
      --> e1 : ∑ i ∈ range (0 + 1), ↑(Nat.choose 0 i) * (↑i * he (i - 1) x h * he (0 - i) y g) = ↑0 * he (0 - 1) (x + y) (h + g)
      --> ⊢ ∑ i ∈ range (0 + 1), ↑(Nat.choose 0 i) * (he i x h * (↑(0 - i) * he (0 - i - 1) y g)) = ↑0 * he (0 - 1) (x + y) (h + g)
      · simp
      --> a : he (n + 1) (x + y) (h + g) = ∑ i ∈ range (n + 1 + 1), ↑((n + 1).choose i) * (he i x h * he (n + 1 - i) y g)
      --> b : he (n + 1 - 1) (x + y) (h + g) = ∑ i ∈ range (n + 1 - 1 + 1), ↑((n + 1 - 1).choose i) * (he i x h * he (n + 1 - 1 - i) y g)
      --> e1 : ∑ i ∈ range (n + 1 + 1), ↑((n + 1).choose i) * (↑i * he (i - 1) x h * he (n + 1 - i) y g) = ↑(n + 1) * he (n + 1 - 1) (x + y) (h + g)
      --> ⊢ ∑ i ∈ range (n + 1 + 1), ↑((n + 1).choose i) * (he i x h * (↑(n + 1 - i) * he (n + 1 - i - 1) y g)) = ↑(n + 1) * he (n + 1 - 1) (x + y) (h + g)
      rw [b, sum_range_succ, mul_sum]; simp only [Nat.sub_self, Nat.cast_zero, zero_mul, mul_zero, add_zero, Nat.add_sub_cancel]
      --> ⊢ ∑ x_1 ∈ range (n + 1), ↑((n + 1).choose x_1) * (he x_1 x h * (↑(n + 1 - x_1) * he (n + 1 - x_1 - 1) y g)) = ∑ x_1 ∈ range (n + 1), ↑(n + 1) * (↑(n.choose x_1) * (he x_1 x h * he (n - x_1) y g))
      refine sum_rc fun i _ => ?_
      --> i : ℕ;  x✝ : i < n + 1
      --> ⊢ ↑((n + 1).choose i) * (he i x h * (↑(n + 1 - i) * he (n + 1 - i - 1) y g)) = ↑(n + 1) * (↑(n.choose i) * (he i x h * he (n - i) y g))
      have : (n.choose i : ℝ) * (n + 1 : ℕ) = (n + 1).choose i * (n + 1 - i : ℕ) := by exact_mod_cast Nat.choose_mul_succ_eq n i
      rw [show n + 1 - i - 1 = n - i by omega]; /-> ⊢ ↑((n + 1).choose i) * (he i x h * (↑(n + 1 - i) * he (n - i) y g)) = … -/ linear_combination (-(he i x h * he (n - i) y g)) * this
    rw [sum_choose_succ_mul (fun i j => he i x h * he j y g), he_succ,
      show n * (h + g) * he (n - 1) (x + y) (h + g) = h * (n * he (n - 1) (x + y) (h + g)) + g * (n * he (n - 1) (x + y) (h + g)) by ring]
    --> ⊢ (x + y) * he n (x + y) (h + g) - (h * (↑n * he (n - 1) (x + y) (h + g)) + g * (↑n * he (n - 1) (x + y) (h + g))) = ∑ i ∈ range (n + 1), ↑(n.choose i) * (he i x h * he (n + 1 - i) y g) + ∑ i ∈ range (n + 1), ↑(n.choose i) * (he (i + 1) x h * he (n - i) y g)
    nth_rw 1 [← e1]
    --> ⊢ (x + y) * he n (x + y) (h + g) - (h * ∑ i ∈ range (n + 1), ↑(n.choose i) * (↑i * he (i - 1) x h * he (n - i) y g) + …) = …
    rw [← e2, a]; simp only [mul_sum, ← sum_add_distrib, ← sum_sub_distrib]
    --> ⊢ ∑ x_1 ∈ range (n + 1), ((x + y) * (↑(n.choose x_1) * (he x_1 x h * he (n - x_1) y g)) - (h * (↑(n.choose x_1) * (↑x_1 * he (x_1 - 1) x h * he (n - x_1) y g)) + g * (↑(n.choose x_1) * (he x_1 x h * (↑(n - x_1) * he (n - x_1 - 1) y g))))) = ∑ x_1 ∈ range (n + 1), (↑(n.choose x_1) * (he x_1 x h * he (n + 1 - x_1) y g) + ↑(n.choose x_1) * (he (x_1 + 1) x h * he (n - x_1) y g))
    refine sum_rc fun i hi => ?_
    --> i : ℕ;  hi : i < n + 1
    --> ⊢ (x + y) * (↑(n.choose i) * (he i x h * he (n - i) y g)) - (h * (↑(n.choose i) * (↑i * he (i - 1) x h * he (n - i) y g)) + g * (↑(n.choose i) * (he i x h * (↑(n - i) * he (n - i - 1) y g)))) = ↑(n.choose i) * (he i x h * he (n + 1 - i) y g) + ↑(n.choose i) * (he (i + 1) x h * he (n - i) y g)
    rw [show n + 1 - i = n - i + 1 by omega, he_succ, he_succ]; /-> ⊢ … = ↑(n.choose i) * (he i x h * (y * he (n - i) y g - ↑(n - i) * g * he (n - i - 1) y g)) + ↑(n.choose i) * ((x * he i x h - ↑i * h * he (i - 1) x h) * he (n - i) y g) -/ ring

def pr (n : ℕ) (h B a A x : ℝ) : ℝ := he n (x - B) h * exp (-a * (x - A) ^ 2)
theorem trial_g1 (ha : 0 < a) (A : ℝ) : Trial fun x : ℝ => exp (-a * (x - A) ^ 2) := by
  simpa using Trial.gaussian ((Proper.id (E := ℝ)).sub_const A) ha
theorem trial_pr (ha : 0 < a) (n h B A) : Trial (pr n h B a A) := (trial_g1 ha A).tempered_mul (he_temp n B h)
theorem trial_t3 {f : ℕ → ℝ → ℝ} (h : ∀ k, Trial (f k)) : Trial (t3 f) := by
  have := (Trial.prod (ι := Fin 3) (u := fun k => f k) fun k => h k).comp (Proper.equiv (EuclideanSpace.equiv (Fin 3) ℝ))
  simp only [Fin.prod_univ_three] at this; exact this
theorem gg (hp : 0 < a + c) (A C x : ℝ) :
    exp (-a * (x - A) ^ 2) * exp (-c * (x - C) ^ 2) = gk a A c C * exp (-(a + c) * (x - gp a A c C) ^ 2) := by
  simp only [gk, gp, ← Real.exp_add]; congr 1; field_simp; /-> ⊢ (-(a * (x - A) ^ 2) + -(c * (x - C) ^ 2)) * (a + c) = -(a * c * (A - C) ^ 2) + -(x * (a + c) - (a * A + c * C)) ^ 2 -/ ring
theorem pr_g (hp : 0 < a + c) (n h B A C x) :
    pr n h B a A x * exp (-c * (x - C) ^ 2) = gk a A c C * pr n h B (a + c) (gp a A c C) x := by
  rw [pr, mul_assoc, gg hp, pr]; /-> ⊢ he n (x - B) h * (gk a A c C * exp (-(a + c) * (x - gp a A c C) ^ 2)) = gk a A c C * (he n (x - B) h * exp (-(a + c) * (x - gp a A c C) ^ 2)) -/ ring
theorem pr_deriv (n : ℕ) (h a A x : ℝ) : HasDerivAt (pr n h A a A)
    (-2 * a * pr (n + 1) h A a A x + n * (1 - 2 * a * h) * pr (n - 1) h A a A x) x := by
  have d := (hasDerivAt_id' x).sub_const A
  --> d : HasDerivAt (fun x => x - A) 1 x
  refine (((he_deriv n (x - A) h).comp_sub_const x A).mul ((d.fun_pow 2).const_mul (-a)).exp).congr_deriv ?_
  --> ⊢ ↑n * he (n - 1) (x - A) h * exp (-a * (x - A) ^ 2) + he n (x - A) h * (exp (-a * (x - A) ^ 2) * (-a * (↑2 * (x - A) ^ (2 - 1) * 1))) = -2 * a * pr (n + 1) h A a A x + …
  simp only [pr, he_succ]; simp; /-> ⊢ ↑n * he (n - 1) (x - A) h * exp (-(a * (x - A) ^ 2)) + -(he n (x - A) h * (exp (-(a * (x - A) ^ 2)) * (a * (2 * (x - A))))) = -(2 * a * (((x - A) * he n (x - A) h - ↑n * h * he (n - 1) (x - A) h) * exp (-(a * (x - A) ^ 2)))) + ↑n * (1 - 2 * a * h) * (he (n - 1) (x - A) h * exp (-(a * (x - A) ^ 2))) -/ ring
theorem pr_deriv' (ha : 0 < a) (n : ℕ) (A x : ℝ) :
    HasDerivAt (pr n (1 / (2 * a)) A a A) (-2 * a * pr (n + 1) (1 / (2 * a)) A a A x) x :=
  (pr_deriv n _ a A x).congr_deriv (by rw [show 1 - 2 * a * (1 / (2 * a)) = 0 by field_simp; ring]; /-> ⊢ -2 * a * pr (n + 1) (1 / (2 * a)) A a A x + ↑n * 0 * pr (n - 1) (1 / (2 * a)) A a A x = -2 * a * pr (n + 1) (1 / (2 * a)) A a A x -/ ring)

theorem ovp_eq (hp : 0 < p) (n m : ℕ) (h g B D P : ℝ) :
    ∫ x, he n (x - B) h * he m (x - D) g * exp (-p * (x - P) ^ 2) = ovp n h B m g D p P := by
  have I (l m : ℕ) : Integrable fun x => pr l (1 / (2 * p)) P p P x * he m (x - D) g :=
    ((trial_pr hp _ _ _ _).mul_tempered (he_temp m D g)).integrable
  have st (l m : ℕ) : ∫ x, pr (l + 1) (1 / (2 * p)) P p P x * he m (x - D) g =
      1 / (2 * p) * m * ∫ x, pr l (1 / (2 * p)) P p P x * he (m - 1) (x - D) g := by
    have := integral_eq_zero_of_hasDerivAt_of_integrable (f := fun x => pr l (1 / (2 * p)) P p P x * he m (x - D) g)
      (fun x => ((pr_deriv' hp l P x).mul ((he_deriv m (x - D) g).comp_sub_const x D)).congr_deriv (by ring))
      (((I (l + 1) m).const_mul (-2 * p)).fun_add ((I l (m - 1)).const_mul m)) (I l m)
    --> this : ∫ (x : ℝ), -2 * p * (pr (l + 1) (1 / (2 * p)) P p P x * he m (x - D) g) + ↑m * (pr l (1 / (2 * p)) P p P x * he (m - 1) (x - D) g) = 0
    rw [integral_add ((I _ _).const_mul _) ((I _ _).const_mul _), integral_const_mul, integral_const_mul] at this
    --> this : (-2 * p * ∫ (a : ℝ), pr (l + 1) (1 / (2 * p)) P p P a * he m (a - D) g) + ↑m * ∫ (a : ℝ), pr l (1 / (2 * p)) P p P a * he (m - 1) (a - D) g = 0
    rw [mul_assoc, one_div_mul_eq_div, eq_div_iff (by positivity)]; /-> ⊢ (∫ (x : ℝ), …) * (2 * p) = ↑m * … -/ linarith
  have ex (n m : ℕ) (B h : ℝ) : ∫ x, he n (x - B) h * he m (x - D) g * exp (-p * (x - P) ^ 2) =
      ∑ l ∈ range (n + 1), n.choose l * he (n - l) (P - B) (h - 1 / (2 * p)) * ∫ x, pr l (1 / (2 * p)) P p P x * he m (x - D) g := by
    simp only [← integral_const_mul]
    --> ⊢ … = ∑ x ∈ range (n + 1), ∫ (a : ℝ), ↑(n.choose x) * he (n - x) (P - B) (h - 1 / (2 * p)) * (pr x (1 / (2 * p)) P p P a * he m (a - D) g)
    rw [← integral_finsetSum _ fun l _ => (I l m).const_mul _]; congr 1; ext x
    --> x : ℝ
    --> ⊢ … = ∑ i ∈ range (n + 1), ↑(n.choose i) * he (n - i) (P - B) (h - 1 / (2 * p)) * (pr i (1 / (2 * p)) P p P x * he m (x - D) g)
    have := he_add n (x - P) (P - B) (1 / (2 * p)) (h - 1 / (2 * p))
    --> this : he n (x - P + (P - B)) (1 / (2 * p) + (h - 1 / (2 * p))) = ∑ i ∈ range (n + 1), ↑(n.choose i) * (he i (x - P) (1 / (2 * p)) * he (n - i) (P - B) (h - 1 / (2 * p)))
    rw [sub_add_sub_cancel, add_sub_cancel] at this
    --> this : he n (x - B) h = …
    rw [this, sum_mul, sum_mul]; /-> ⊢ ∑ i ∈ range (n + 1), ↑(n.choose i) * (he i (x - P) (1 / (2 * p)) * …) * he m (x - D) g * exp (-p * (x - P) ^ 2) = ∑ i ∈ range (n + 1), ↑(n.choose i) * he (n - i) (P - B) (h - 1 / (2 * p)) * … -/ exact sum_rc fun l _ => by rw [pr]; /-> l : ℕ;  x✝ : l < n + 1  ⊢ ↑(n.choose l) * (he l (x - P) (1 / (2 * p)) * he (n - l) (P - B) (h - 1 / (2 * p))) * he m (x - D) g * exp (-p * (x - P) ^ 2) = ↑(n.choose l) * he (n - l) (P - B) (h - 1 / (2 * p)) * (he l (x - P) (1 / (2 * p)) * exp (-p * (x - P) ^ 2) * he m (x - D) g) -/ ring
  have k (l m : ℕ) : ∫ x, pr l (1 / (2 * p)) P p P x * he m (x - D) g =
      √(Real.pi / p) * (1 / (2 * p)) ^ l * m.descFactorial l * he (m - l) (P - D) (g - 1 / (2 * p)) := by
    induction l generalizing m with
    | zero =>
      --> ⊢ ∫ (x : ℝ), pr 0 (1 / (2 * p)) P p P x * he m (x - D) g = √(Real.pi / p) * (1 / (2 * p)) ^ 0 * ↑(m.descFactorial 0) * he (m - 0) (P - D) (g - 1 / (2 * p))
      have := ex m 0 D g
      --> this : ∫ (x : ℝ), he m (x - D) g * he 0 (x - D) g * exp (-p * (x - P) ^ 2) = ∑ l ∈ range (m + 1), ↑(m.choose l) * he (m - l) (P - D) (g - 1 / (2 * p)) * ∫ (x : ℝ), pr l (1 / (2 * p)) P p P x * he 0 (x - D) g
      rw [sum_range_succ'] at this
      --> this : … = (∑ k ∈ range m, ↑(m.choose (k + 1)) * he (m - (k + 1)) (P - D) (g - 1 / (2 * p)) * ∫ (x : ℝ), pr (k + 1) (1 / (2 * p)) P p P x * he 0 (x - D) g) + ↑(m.choose 0) * he (m - 0) (P - D) (g - 1 / (2 * p)) * ∫ (x : ℝ), pr 0 (1 / (2 * p)) P p P x * he 0 (x - D) g
      simp only [st] at this
      --> this : … = ∑ x ∈ range m, ↑(m.choose (x + 1)) * he (m - (x + 1)) (P - D) (g - 1 / (2 * p)) * (1 / (2 * p) * ↑0 * ∫ (x_1 : ℝ), pr x (1 / (2 * p)) P p P x_1 * he (0 - 1) (x_1 - D) g) + …
      simp only [pr, he_zero, one_mul, mul_one, Nat.cast_zero, mul_zero, zero_mul, sum_const_zero, zero_add,
        integral_sub_right_eq_self (fun x => exp (-p * x ^ 2)), integral_gaussian] at this
      --> this : ∫ (x : ℝ), he m (x - D) g * exp (-p * (x - P) ^ 2) = … * √(Real.pi / p)
      simp only [pr, he_zero, one_mul, mul_comm (exp _), this]; /-> ⊢ ↑(m.choose 0) * … * √(Real.pi / p) = √(Real.pi / p) * (1 / (2 * p)) ^ 0 * ↑(m.descFactorial 0) * he (m - 0) (P - D) (g - 1 / (2 * p)) -/ simp [mul_comm]
    | succ l ih =>
      --> ih : ∀ (m : ℕ), ∫ (x : ℝ), pr l (1 / (2 * p)) P p P x * he m (x - D) g = √(Real.pi / p) * (1 / (2 * p)) ^ l * ↑(m.descFactorial l) * he (m - l) (P - D) (g - 1 / (2 * p))
      --> ⊢ ∫ (x : ℝ), pr (l + 1) (1 / (2 * p)) P p P x * he m (x - D) g = √(Real.pi / p) * (1 / (2 * p)) ^ (l + 1) * ↑(m.descFactorial (l + 1)) * he (m - (l + 1)) (P - D) (g - 1 / (2 * p))
      rw [st, ih]
      --> ⊢ 1 / (2 * p) * ↑m * (√(Real.pi / p) * (1 / (2 * p)) ^ l * ↑((m - 1).descFactorial l) * he (m - 1 - l) (P - D) (g - 1 / (2 * p))) = …
      rcases m with _ | m
      --> ⊢ 1 / (2 * p) * ↑0 * (√(Real.pi / p) * (1 / (2 * p)) ^ l * ↑((0 - 1).descFactorial l) * he (0 - 1 - l) (P - D) (g - 1 / (2 * p))) = … * ↑(Nat.descFactorial 0 (l + 1)) * he (0 - (l + 1)) (P - D) (g - 1 / (2 * p))
      · simp
      --> ⊢ 1 / (2 * p) * ↑(m + 1) * (√(Real.pi / p) * (1 / (2 * p)) ^ l * ↑((m + 1 - 1).descFactorial l) * he (m + 1 - 1 - l) (P - D) (g - 1 / (2 * p))) = … * ↑((m + 1).descFactorial (l + 1)) * he (m + 1 - (l + 1)) (P - D) (g - 1 / (2 * p))
      · rw [Nat.succ_descFactorial_succ, Nat.add_sub_cancel, Nat.add_sub_add_right]; push_cast; /-> ⊢ 1 / (2 * p) * (↑m + 1) * (√(Real.pi / p) * (1 / (2 * p)) ^ l * ↑(m.descFactorial l) * he (m - l) (P - D) (g - 1 / (2 * p))) = … * ((↑m + 1) * ↑(m.descFactorial l)) * he (m - l) (P - D) (g - 1 / (2 * p)) -/ ring
  rw [ex, ← sum_subset (s₁ := range (min n m + 1)) (range_subset_range.2 (by omega)), sum_range_succ']
  --> ⊢ (∑ k ∈ range (min n m), ↑(n.choose (k + 1)) * he (n - (k + 1)) (P - B) (h - 1 / (2 * p)) * ∫ (x : ℝ), pr (k + 1) (1 / (2 * p)) P p P x * he m (x - D) g) + ↑(n.choose 0) * he (n - 0) (P - B) (h - 1 / (2 * p)) * ∫ (x : ℝ), pr 0 (1 / (2 * p)) P p P x * he m (x - D) g = ovp n h B m g D p P
  · simp only [k, ovp, wick, wickc, PI, mul_add, mul_sum, Nat.descFactorial_eq_factorial_mul_choose]
    rw [add_comm]; congr 1
    --> ⊢ … * (√(Real.pi / p) * (1 / (2 * p)) ^ 0 * ↑(Nat.factorial 0 * m.choose 0) * he (m - 0) (P - D) (g - 1 / (2 * p))) = √(Real.pi / p) * (he n (P - B) (h - 1 / (2 * p)) * he m (P - D) (g - 1 / (2 * p)))
    · simp; /-> ⊢ he n (P - B) (h - p⁻¹ * 2⁻¹) * (√(Real.pi / p) * he m (P - D) (g - p⁻¹ * 2⁻¹)) = √(Real.pi / p) * (he n (P - B) (h - p⁻¹ * 2⁻¹) * he m (P - D) (g - p⁻¹ * 2⁻¹)) -/ ring
    · exact sum_rc fun l _ => by push_cast; ring
  --> ⊢ ∀ x ∈ range (n + 1), x ∉ range (min n m + 1) → ↑(n.choose x) * he (n - x) (P - B) (h - 1 / (2 * p)) * ∫ (x_1 : ℝ), pr x (1 / (2 * p)) P p P x_1 * he m (x_1 - D) g = 0
  · intro l a b
    --> l : ℕ;  a : l ∈ range (n + 1);  b : l ∉ range (min n m + 1)
    --> ⊢ ↑(n.choose l) * he (n - l) (P - B) (h - 1 / (2 * p)) * ∫ (x : ℝ), pr l (1 / (2 * p)) P p P x * he m (x - D) g = 0
    rw [k, Nat.descFactorial_of_lt (by simp only [mem_range] at a b; omega)]; /-> ⊢ … * (√(Real.pi / p) * (1 / (2 * p)) ^ l * ↑0 * he (m - l) (P - D) (g - 1 / (2 * p))) = 0 -/ simp

theorem ov_eq (hp : 0 < a + c) (n m h g B D A C) : ∫ x, pr n h B a A x * pr m g D c C x = ov n h B a A m g D c C := by
  rw [ov, ← ovp_eq hp, ← integral_const_mul]; congr 1; ext x
  --> x : ℝ
  --> ⊢ pr n h B a A x * pr m g D c C x = gk a A c C * (he n (x - B) h * he m (x - D) g * exp (-(a + c) * (x - gp a A c C) ^ 2))
  simp only [pr]; /-> ⊢ he n (x - B) h * exp (-a * (x - A) ^ 2) * (he m (x - D) g * exp (-c * (x - C) ^ 2)) = … -/ linear_combination he n (x - B) h * he m (x - D) g * gg hp A C x
theorem int_pr_g (hp : 0 < a + c) (n h B A C) : ∫ x, pr n h B a A x * exp (-c * (x - C) ^ 2) =
    gk a A c C * (√(Real.pi / (a + c)) * he n (gp a A c C - B) (h - 1 / (2 * (a + c)))) := by
  simpa [pr, ov, ovp, wick, PI] using ov_eq hp n 0 h 0 B 0 A C
theorem gmom_eq (hp : 0 < a + c) (n A C) : ∫ x, pr n 0 A a A x * exp (-c * (x - C) ^ 2) = gmom n a A c C := by
  rw [int_pr_g hp, ← mul_assoc, mul_comm (gk _ _ _ _)]; simp only [gmom, gk, gp, PI]
  --> ⊢ √(Real.pi / (a + c)) * exp (-(a * c / (a + c)) * ((A - C) * (A - C))) * he n ((a * A + c * C) / (a + c) - A) (0 - 1 / (2 * (a + c))) = √(Real.pi * (1 / (a + c))) * exp (-(a * (c * (C - A) * (1 / (a + c))) * (C - A))) * he n (c * (C - A) * (1 / (a + c))) (-0.5 * (1 / (a + c)))
  congr 1
  --> ⊢ √(Real.pi / (a + c)) * exp (-(a * c / (a + c)) * ((A - C) * (A - C))) = √(Real.pi * (1 / (a + c))) * exp (-(a * (c * (C - A) * (1 / (a + c))) * (C - A)))
  · congr 2 <;> ring
  --> ⊢ he n ((a * A + c * C) / (a + c) - A) (0 - 1 / (2 * (a + c))) = he n (c * (C - A) * (1 / (a + c))) (-0.5 * (1 / (a + c)))
  · congr 1 <;> field_simp <;> ring
theorem conv_eq (ha : 0 < a) (hc : 0 < c) (n h B A y) : ∫ x, pr n h B a A x * exp (-c * (x - y) ^ 2) =
    √(PI / (a + c)) * (c / (a + c)) ^ n * pr n ((h - 1 / (2 * (a + c))) / (c / (a + c)) ^ 2) (A + (B - A) / (c / (a + c))) (a * (c / (a + c))) A y := by
  have : he n (gp a A c y - B) (h - 1 / (2 * (a + c))) = (c / (a + c)) ^ n *
      he n (y - (A + (B - A) / (c / (a + c)))) ((h - 1 / (2 * (a + c))) / (c / (a + c)) ^ 2) := by
    rw [← he_scale, gp]; congr 1 <;> field_simp; /-> ⊢ a * A + c * y - (a + c) * B = c * y - (A * c + (a + c) * (B - A)) -/ ring
  rw [int_pr_g (by positivity), this, pr, gk, PI,
    show -(a * c / (a + c)) * ((A - y) * (A - y)) = -(a * (c / (a + c))) * (y - A) ^ 2 by ring]; /-> ⊢ exp (-(a * (c / (a + c))) * (y - A) ^ 2) * (√(Real.pi / (a + c)) * ((c / (a + c)) ^ n * he n (y - (A + (B - A) / (c / (a + c)))) …)) = √(Real.pi / (a + c)) * (c / (a + c)) ^ n * (he n (y - (A + (B - A) / (c / (a + c)))) ((h - 1 / (2 * (a + c))) / (c / (a + c)) ^ 2) * exp (-(a * (c / (a + c))) * (y - A) ^ 2)) -/ ring

theorem pco_big {t : ℕ} {A C} (H : n + m < t) : pco n h a A m g c C t = 0 := by
  simp only [pco]; rw [sum_eq_zero, mul_zero]
  --> ⊢ ∀ x ∈ range (n + 1), (∑ j ∈ range (m + 1), if x + j = t then binom n x * he (n - x) (gp a A c C - A) h * (binom m j * he (m - j) (gp a A c C - C) g) else 0) = 0
  exact fun i hi => sum_eq_zero fun j hj => if_neg (by simp only [mem_range] at hi hj; /-> i j : ℕ;  hi : i < n + 1;  hj : j < m + 1  ⊢ ¬i + j = t -/ omega)
theorem pco_odd {t : ℕ} (H : (n + m + t) % 2 = 1) : pco n h a 0 m g c 0 t = 0 := by
  simp only [pco, gp]; rw [sum_eq_zero, mul_zero]
  --> ⊢ ∀ x ∈ range (n + 1), (∑ j ∈ range (m + 1), if x + j = t then binom n x * he (n - x) ((a * 0 + c * 0) / (a + c) - 0) h * (binom m j * he (m - j) ((a * 0 + c * 0) / (a + c) - 0) g) else 0) = 0
  refine fun i hi => sum_eq_zero fun j hj => ?_
  --> i : ℕ;  hi : i ∈ range (n + 1);  j : ℕ;  hj : j ∈ range (m + 1)
  --> ⊢ (if i + j = t then binom n i * he (n - i) ((a * 0 + c * 0) / (a + c) - 0) h * … else 0) = 0
  simp only [mem_range] at hi hj
  --> hi : i < n + 1;  hj : j < m + 1
  split_ifs
  --> h✝ : i + j = t
  --> ⊢ binom n i * he (n - i) ((a * 0 + c * 0) / (a + c) - 0) h * (binom m j * he (m - j) ((a * 0 + c * 0) / (a + c) - 0) g) = 0
  · rcases (by omega : (n - i) % 2 = 1 ∨ (m - j) % 2 = 1) with o | o <;> simp [he_odd o]
  --> h✝ : ¬i + j = t  ⊢ 0 = 0
  · rfl
theorem pco_eq (hp : 0 < a + c) (n m h g A C x) : pr n h A a A x * pr m g C c C x =
    ∑ t ∈ range (n + m + 1), pco n h a A m g c C t * pr t 0 (gp a A c C) (a + c) (gp a A c C) x := by
  have e (n A h) := he_add n (x - gp a A c C) (gp a A c C - A) 0 h
  --> e : ∀ (n : ℕ) (A h : ℝ), he n (x - gp a A c C + (gp a A c C - A)) (0 + h) = ∑ i ∈ range (n + 1), ↑(n.choose i) * (he i (x - gp a A c C) 0 * he (n - i) (gp a A c C - A) h)
  have e1 := e n A h
  --> e1 : he n (x - gp a A c C + (gp a A c C - A)) (0 + h) = ∑ i ∈ range (n + 1), ↑(n.choose i) * (he i (x - gp a A c C) 0 * he (n - i) (gp a A c C - A) h)
  have e2 := he_add m (x - gp a A c C) (gp a A c C - C) 0 g
  --> e2 : he m (x - gp a A c C + (gp a A c C - C)) (0 + g) = ∑ i ∈ range (m + 1), ↑(m.choose i) * (he i (x - gp a A c C) 0 * he (m - i) (gp a A c C - C) g)
  simp only [sub_add_sub_cancel, zero_add, he_pow] at e1 e2
  --> e1 : he n (x - A) h = ∑ x_1 ∈ range (n + 1), ↑(n.choose x_1) * ((x - gp a A c C) ^ x_1 * he (n - x_1) (gp a A c C - A) h)
  --> e2 : he m (x - C) g = ∑ x_1 ∈ range (m + 1), ↑(m.choose x_1) * ((x - gp a A c C) ^ x_1 * he (m - x_1) (gp a A c C - C) g)
  rw [pr, pr, mul_mul_mul_comm, gg hp, e1, e2, sum_mul_sum]
  --> ⊢ (∑ i ∈ range (n + 1), ∑ j ∈ range (m + 1), ↑(n.choose i) * ((x - gp a A c C) ^ i * he (n - i) (gp a A c C - A) h) * (↑(m.choose j) * ((x - gp a A c C) ^ j * he (m - j) (gp a A c C - C) g))) * (gk a A c C * exp (-(a + c) * (x - gp a A c C) ^ 2)) = …
  simp only [pco, pr, he_pow, binom, mul_sum, sum_mul]
  rw [← sum_comm_cycle]
  refine sum_rc fun i hi => sum_rc fun j hj => ?_
  --> i : ℕ;  hi : i < n + 1;  j : ℕ;  hj : j < m + 1
  --> ⊢ … * … = ∑ z ∈ range (n + m + 1), (gk a A c C * if i + j = z then ↑(n.choose i) * he (n - i) (gp a A c C - A) h * (↑(m.choose j) * he (m - j) (gp a A c C - C) g) else 0) * ((x - gp a A c C) ^ z * exp (-(a + c) * (x - gp a A c C) ^ 2))
  simp only [mul_ite, ite_mul, mul_zero, zero_mul, sum_ite_eq, mem_range]
  --> ⊢ … = if i + j < n + m + 1 then gk a A c C * (… * …) * ((x - gp a A c C) ^ (i + j) * …) else 0
  rw [if_pos (by omega)]; /-> ⊢ ↑(n.choose i) * ((x - gp a A c C) ^ i * he (n - i) (gp a A c C - A) h) * (↑(m.choose j) * ((x - gp a A c C) ^ j * he (m - j) (gp a A c C - C) g)) * (gk a A c C * exp (-(a + c) * (x - gp a A c C) ^ 2)) = gk a A c C * (↑(n.choose i) * he (n - i) (gp a A c C - A) h * (↑(m.choose j) * he (m - j) (gp a A c C - C) g)) * ((x - gp a A c C) ^ (i + j) * exp (-(a + c) * (x - gp a A c C) ^ 2)) -/ ring

theorem erf_deriv (x : ℝ) : HasDerivAt erf (2 / √Real.pi * exp (-x ^ 2)) x :=
  ((by fun_prop : Continuous fun t : ℝ => exp (-t ^ 2)).integral_hasStrictDerivAt 0 x).hasDerivAt.const_mul _
theorem iv_eq (ha : 0 < a) (n h A lo hi) : ∫ x in lo..hi, pr n h A a A x = iv n h a (lo - A) (hi - A) := by
  have C (n) : IntervalIntegrable (pr n h A a A) volume lo hi := (trial_pr ha _ _ _ _).continuous.intervalIntegrable _ _
  induction n using HermiteGaussian.two_steps with
  | zero =>
    --> ⊢ ∫ (x : ℝ) in lo..hi, pr 0 h A a A x = iv 0 h a (lo - A) (hi - A)
    rw [iv, ivr, if_pos rfl, mul_sub]
    --> ⊢ ∫ (x : ℝ) in lo..hi, pr 0 h A a A x = √(PI / a) / 2 * erf (√a * (hi - A)) - √(PI / a) / 2 * erf (√a * (lo - A))
    refine intervalIntegral.integral_eq_sub_of_hasDerivAt (f := fun x => √(PI / a) / 2 * erf (√a * (x - A))) (fun x _ => ?_) (C 0)
    --> x : ℝ;  x✝ : x ∈ Set.uIcc lo hi
    --> ⊢ HasDerivAt (fun x => √(PI / a) / 2 * erf (√a * (x - A))) (pr 0 h A a A x) x
    refine (((erf_deriv _).comp x (((hasDerivAt_id' x).sub_const A).const_mul √a)).const_mul _).congr_deriv ?_
    --> ⊢ √(PI / a) / 2 * (2 / √Real.pi * exp (-(√a * (x - A)) ^ 2) * (√a * 1)) = pr 0 h A a A x
    rw [pr, he_zero, mul_pow, Real.sq_sqrt ha.le, PI, Real.sqrt_div Real.pi_pos.le, neg_mul]; /-> ⊢ √Real.pi / √a / 2 * (2 / √Real.pi * exp (-(a * (x - A) ^ 2)) * (√a * 1)) = 1 * exp (-(a * (x - A) ^ 2)) -/ field_simp
  | succ n _ b =>
    --> a✝ : ∫ (x : ℝ) in lo..hi, pr n h A a A x = iv n h a (lo - A) (hi - A)
    --> b : ∫ (x : ℝ) in lo..hi, pr (n - 1) h A a A x = iv (n - 1) h a (lo - A) (hi - A)
    --> ⊢ ∫ (x : ℝ) in lo..hi, pr (n + 1) h A a A x = iv (n + 1) h a (lo - A) (hi - A)
    have := intervalIntegral.integral_eq_sub_of_hasDerivAt (fun x _ => pr_deriv n h a A x) (((C _).const_mul _).add ((C _).const_mul _))
    --> this : ∫ (y : ℝ) in lo..hi, -2 * a * pr (n + 1) h A a A y + ↑n * (1 - 2 * a * h) * pr (n - 1) h A a A y = pr n h A a A hi - pr n h A a A lo
    rw [intervalIntegral.integral_add ((C _).const_mul _) ((C _).const_mul _), intervalIntegral.integral_const_mul,
      intervalIntegral.integral_const_mul, b, pr, pr] at this
    --> this : (-2 * a * ∫ (x : ℝ) in lo..hi, pr (n + 1) h A a A x) + ↑n * (1 - 2 * a * h) * iv (n - 1) h a (lo - A) (hi - A) = he n (hi - A) h * exp (-a * (hi - A) ^ 2) - he n (lo - A) h * exp (-a * (lo - A) ^ 2)
    rw [iv, ivr, if_neg (by omega), Nat.add_sub_cancel, show n + 1 - 2 = n - 1 by omega, ← iv]
    --> ⊢ … = 1 / (2 * a) * (he n (lo - A) h * exp (-a * (lo - A) ^ 2) - he n (hi - A) h * exp (-a * (hi - A) ^ 2)) + ↑n * (1 / (2 * a) - h) * iv (n - 1) h a (lo - A) (hi - A)
    generalize exp (-a * (lo - A) ^ 2) = u at *
    --> u : ℝ;  this : … = … - he n (lo - A) h * u  ⊢ … = 1 / (2 * a) * (he n (lo - A) h * u - …) + …
    generalize exp (-a * (hi - A) ^ 2) = v at *
    --> v : ℝ;  this : … = he n (hi - A) h * v - he n (lo - A) h * u
    --> ⊢ … = 1 / (2 * a) * (he n (lo - A) h * u - he n (hi - A) h * v) + …
    field_simp; /-> ⊢ (∫ (x : ℝ) in lo..hi, pr (n + 1) h A a A x) * 2 * a = he n (lo - A) h * u - he n (hi - A) h * v + ↑n * (1 - 2 * a * h) * iv (n - 1) h a (lo - A) (hi - A) -/ linarith

def sx (D s : ℕ) (f : ℕ → ℕ → ℕ → ℝ) : ℝ :=
  ∑ w ∈ range ((D + 1 - s) / 2), ∑ u ∈ range (D - (2 * w + s)), ∑ t ∈ range (D - (2 * w + s) - u), f t u w
theorem sx_congr {D s : ℕ} {f g : ℕ → ℕ → ℕ → ℝ} (h : ∀ t u w, t + u + (2 * w + s) < D → f t u w = g t u w) : sx D s f = sx D s g :=
  sum_rc fun w _ => sum_rc fun u _ => sum_rc fun t _ => h t u w (by omega)
theorem sum_ext {f : ℕ → ℝ} (H : m ≤ n) (z : ∀ i, m ≤ i → f i = 0) : ∑ i ∈ range n, f i = ∑ i ∈ range m, f i :=
  (sum_subset (range_subset_range.2 H) fun i _ h => z i (by simpa using h)).symm
theorem sx_prod {D s d0 d1 d2 : ℕ} {X Y Z : ℕ → ℝ} (hs : s < 2) (hD : d0 + d1 + d2 < D) (hX : ∀ t, d0 < t → X t = 0)
    (hY : ∀ t, d1 < t → Y t = 0) (hZ : ∀ t, d2 < t → Z t = 0) (o : ∀ t, t % 2 ≠ s → Z t = 0) :
    (∑ t ∈ range (d0 + 1), X t) * (∑ t ∈ range (d1 + 1), Y t) * ∑ t ∈ range (d2 + 1), Z t =
      sx D s fun t u w => X t * Y u * Z (2 * w + s) := by
  have : ∑ t ∈ range (d2 + 1), Z t = ∑ w ∈ range ((D + 1 - s) / 2), Z (2 * w + s) := by
    refine (sum_bij_ne_zero (fun w _ _ => 2 * w + s) (fun w _ z => ?_) (fun _ _ _ _ _ _ _ => by omega) (fun t ht z => ?_) fun _ _ _ => rfl).symm
    --> w : ℕ;  x✝ : w ∈ range ((D + 1 - s) / 2);  z : Z (2 * w + s) ≠ 0  ⊢ 2 * w + s ∈ range (d2 + 1)
    · have := mt (hZ _) z; simp; /-> this : ¬d2 < 2 * w + s  ⊢ 2 * w + s ≤ d2 -/ omega
    --> t : ℕ;  ht : t ∈ range (d2 + 1);  z : Z t ≠ 0
    --> ⊢ ∃ a, ∃ (_ : a ∈ range ((D + 1 - s) / 2)) (_ : Z (2 * a + s) ≠ 0), 2 * a + s = t
    · have := not_not.1 (mt (o _) z); rw [mem_range] at ht
      --> ht : t < d2 + 1;  this : t % 2 = s
      exact ⟨t / 2, mem_range.2 (by omega), by rwa [show 2 * (t / 2) + s = t by omega], by omega⟩
  rw [this, mul_sum]
  --> ⊢ ∑ i ∈ range ((D + 1 - s) / 2), … * Z (2 * i + s) = …
  refine sum_rc fun w _ => ?_
  --> w : ℕ;  x✝ : w < (D + 1 - s) / 2
  --> ⊢ … * Z (2 * w + s) = ∑ u ∈ range (D - (2 * w + s)), ∑ t ∈ range (D - (2 * w + s) - u), (fun t u w => X t * Y u * Z (2 * w + s)) t u w
  by_cases a : d2 < 2 * w + s
  --> a : d2 < 2 * w + s
  · simp [hZ _ a]
  --> a : ¬d2 < 2 * w + s
  rw [← sum_ext (n := D - (2 * w + s)) (by omega) hY, mul_sum, sum_mul]
  --> ⊢ ∑ i ∈ range (D - (2 * w + s)), (∑ t ∈ range (d0 + 1), X t) * Y i * Z (2 * w + s) = …
  refine sum_rc fun u _ => ?_
  --> u : ℕ;  x✝ : u < D - (2 * w + s)  ⊢ (∑ t ∈ range (d0 + 1), X t) * Y u * Z (2 * w + s) = …
  by_cases b : d1 < u
  --> b : d1 < u
  · simp [hY _ b]
  --> b : ¬d1 < u
  rw [← sum_ext (n := D - (2 * w + s) - u) (by omega) hX, sum_mul, sum_mul]
theorem sx_mul (a : ℝ) (D s f) : a * sx D s f = sx D s fun t u w => a * f t u w := by simp only [sx, mul_sum]
theorem sx_sum (D s) (f : ℕ → ℕ → ℕ → ℕ → ℝ) : ∑ i ∈ range n, sx D s (f i) = sx D s fun t u w => ∑ i ∈ range n, f i t u w := by
  simp only [sx, sum_comm (s := range n)]
theorem rapid_sx {D s} {c : ℕ → ℕ → ℕ → ℝ} {F : ℕ → ℕ → ℕ → Fn} (hF : ∀ t u w, Trial (F t u w)) :
    Trial fun x => sx D s fun t u w => c t u w * F t u w x := by unfold sx; /-> ⊢ Trial fun x => ∑ w ∈ range ((D + 1 - s) / 2), ∑ u ∈ range (D - (2 * w + s)), ∑ t ∈ range (D - (2 * w + s) - u), (fun t u w => c t u w * F t u w x) t u w -/ fun_prop
theorem ip_sx {D s} {c : ℕ → ℕ → ℕ → ℝ} {F : ℕ → ℕ → ℕ → Fn} (hF : ∀ t u w, Trial (F t u w)) {f : Fn} (hf : Rapid f) :
    ip f (fun x => sx D s fun t u w => c t u w * F t u w x) = sx D s fun t u w => c t u w * ip f (F t u w) := by
  have r (t u w) := (hF t u w).rapid
  --> r : ∀ (t u w : ℕ), Rapid (F t u w)
  unfold sx
  --> ⊢ (ip f fun x => ∑ w ∈ range ((D + 1 - s) / 2), ∑ u ∈ range (D - (2 * w + s)), ∑ t ∈ range (D - (2 * w + s) - u), (fun t u w => c t u w * F t u w x) t u w) = ∑ w ∈ range ((D + 1 - s) / 2), ∑ u ∈ range (D - (2 * w + s)), ∑ t ∈ range (D - (2 * w + s) - u), (fun t u w => c t u w * ip f (F t u w)) t u w
  rw [ip_sum' (fun _ => by fun_prop) hf]; refine sum_rc fun w _ => ?_
  --> w : ℕ;  x✝ : w < (D + 1 - s) / 2  ⊢ (ip f fun x => …) = …
  rw [ip_sum' (fun _ => by fun_prop) hf]; refine sum_rc fun u _ => ?_
  --> u : ℕ;  x✝ : u < D - (2 * w + s)  ⊢ (ip f fun x => …) = …
  rw [ip_sum' (fun _ => by fun_prop) hf]; /-> ⊢ (∑ i ∈ range (D - (2 * w + s) - u), ip f fun x => (fun t u w => c t u w * F t u w x) i u w) = … -/ simp only [ip_smul']

def kin (f g : Fn) : ℝ := form₁ (fun _ => 0) f g
theorem bil_form {v : Fn} (hv : Weight v) : Bil (form₁ v) := by
  refine ⟨fun _ _ _ _ => form₁_comm, fun n c u g hu hg => ?_⟩
  --> n : ℕ;  c : ℕ → ℝ;  u : ℕ → Space → ℝ;  g : Space → ℝ;  hu : ∀ (i : ℕ), Trial (u i);  hg : Trial g
  --> ⊢ form₁ v (lc n c u) g = ∑ i ∈ range n, c i * form₁ v (u i) g
  unfold lc
  --> ⊢ form₁ v (fun x => ∑ i ∈ range n, c i * u i x) g = ∑ i ∈ range n, c i * form₁ v (u i) g
  simpa using form₁_sum_sum hv (range n) (range 1) c (fun _ => 1) (fun i _ => hu i) (w := fun _ => g) fun _ _ => hg
theorem bil_kin : Bil kin := bil_form (by fun_prop)
theorem ip_t3 (f g : ℕ → ℝ → ℝ) : ip (t3 f) (t3 g) = (∫ x, f 0 x * g 0 x) * (∫ x, f 1 x * g 1 x) * ∫ x, f 2 x * g 2 x := by
  simp only [ip, t3_mul, t3_int]
theorem pot_t3 (v f g : ℕ → ℝ → ℝ) : pot (t3 v) (t3 f) (t3 g) =
    (∫ x, v 0 x * (f 0 x * g 0 x)) * (∫ x, v 1 x * (f 1 x * g 1 x)) * ∫ x, v 2 x * (f 2 x * g 2 x) := by
  simp only [pot, t3_mul, t3_int]
theorem kin_t3 {f g f' g' : ℕ → ℝ → ℝ} (tf : Trial (t3 f)) (tg : Trial (t3 g)) (hf : ∀ k x, HasDerivAt (f k) (f' k x) x)
    (hg : ∀ k x, HasDerivAt (g k) (g' k x) x) : kin (t3 f) (t3 g) =
    ((∫ x, f' 0 x * g' 0 x) * (∫ x, f 1 x * g 1 x) * (∫ x, f 2 x * g 2 x) +
     (∫ x, f 0 x * g 0 x) * (∫ x, f' 1 x * g' 1 x) * (∫ x, f 2 x * g 2 x) +
     (∫ x, f 0 x * g 0 x) * (∫ x, f 1 x * g 1 x) * (∫ x, f' 2 x * g' 2 x)) / 2 := by
  have d {f f' : ℕ → ℝ → ℝ} (hf : ∀ k x, HasDerivAt (f k) (f' k x) x) (k : Fin 3) (x) :
      pd (unit k) (t3 f) x = t3 (fun j => if j = k then f' j else f j) x := by
    have := HermiteGaussian.pd_prod_coord (f := fun k => f k) (f' := fun k => f' k) (fun k => hf k) k x
    --> this : pd (unit k) (fun y => ∏ j, f (↑j) (y.ofLp j)) x = ∏ j, if j = k then f' (↑j) (x.ofLp j) else f (↑j) (x.ofLp j)
    simp only [Fin.prod_univ_three] at this
    --> this : pd (unit k) (fun y => f (↑0) (y.ofLp 0) * f (↑1) (y.ofLp 1) * f (↑2) (y.ofLp 2)) x = ((if 0 = k then f' (↑0) (x.ofLp 0) else f (↑0) (x.ofLp 0)) * if 1 = k then f' (↑1) (x.ofLp 1) else f (↑1) (x.ofLp 1)) * if 2 = k then f' (↑2) (x.ofLp 2) else f (↑2) (x.ofLp 2)
    refine this.trans ?_
    --> ⊢ (((if 0 = k then f' (↑0) (x.ofLp 0) else f (↑0) (x.ofLp 0)) * if 1 = k then f' (↑1) (x.ofLp 1) else f (↑1) (x.ofLp 1)) * if 2 = k then f' (↑2) (x.ofLp 2) else f (↑2) (x.ofLp 2)) = …
    fin_cases k <;> simp [t3]
  rw [kin, form₁_eq (by fun_prop) tf tg]
  --> ⊢ ∑ k, (∫ (x : Space), pd (unit k) (t3 f) x * pd (unit k) (t3 g) x) / 2 + ∫ (x : Space), 0 * (t3 f x * t3 g x) = …
  simp only [d hf, d hg, t3_mul, t3_int, Fin.sum_univ_three]; simp; /-> ⊢ … / 2 + (… * ∫ (x : ℝ), f 2 x * g 2 x) / 2 + (… * ∫ (x : ℝ), f' 2 x * g' 2 x) / 2 = (((((∫ (x : ℝ), f' 0 x * g' 0 x) * ∫ (x : ℝ), f 1 x * g 1 x) * ∫ (x : ℝ), f 2 x * g 2 x) + ((∫ (x : ℝ), f 0 x * g 0 x) * ∫ (x : ℝ), f' 1 x * g' 1 x) * ∫ (x : ℝ), f 2 x * g 2 x) + ((∫ (x : ℝ), f 0 x * g 0 x) * ∫ (x : ℝ), f 1 x * g 1 x) * ∫ (x : ℝ), f' 2 x * g' 2 x) / 2 -/ ring

def cou (f g : Fn) : ℝ := ∫ x, ∫ y, f x * g y / ‖x - y‖
theorem cou_comm {f g : Fn} (hf : Rapid f) (hg : Rapid g) : cou f g = cou g f :=
  (posKernel_coulomb (u := fun b : Bool => cond b f g) fun b => by cases b <;> assumption).symm true false
theorem bil_cou : Bil cou := by
  refine ⟨fun f g hf hg => cou_comm hf.rapid hg.rapid, fun n c u g hu hg => ?_⟩
  --> n : ℕ;  c : ℕ → ℝ;  u : ℕ → Space → ℝ;  g : Space → ℝ;  hu : ∀ (i : ℕ), Trial (u i);  hg : Trial g
  --> ⊢ cou (lc n c u) g = ∑ i ∈ range n, c i * cou (u i) g
  simpa [cou, lc] using repulsion_sum_sum (range n) (range 1) c (fun _ => 1) (fun i _ => (hu i).rapid) (σ := fun _ => g) fun _ _ => hg.rapid
theorem cou_smul (a b : ℝ) (f g : Fn) : cou (fun x => a * f x) (fun x => b * g x) = a * b * cou f g := by
  simp only [cou, ← integral_const_mul]; congr 1; ext x; congr 1; ext y; ring
theorem cou_rfl (f g : Fn) : cou (fun x => f (rfl3 x)) (fun x => g (rfl3 x)) = cou f g := by
  unfold cou
  --> ⊢ ∫ (x : Space) (y : Space), (fun x => f (rfl3 x)) x * (fun x => g (rfl3 x)) y / ‖x - y‖ = ∫ (x : Space) (y : Space), f x * g y / ‖x - y‖
  rw [← int_rfl fun x => ∫ y, f x * g y / ‖x - y‖]; congr 1; ext x
  --> x : Space  ⊢ ∫ (y : Space), … = ∫ (y : Space), f (rfl3 x) * g y / ‖rfl3 x - y‖
  rw [← int_rfl fun y => f (rfl3 x) * g y / ‖rfl3 x - y‖]; /-> ⊢ … = ∫ (x_1 : Space), f (rfl3 x) * g (rfl3 x_1) / ‖rfl3 x - rfl3 x_1‖ -/ simp only [norm_rfl]
theorem boys0_eq (x : ℝ) : boys0 x = boys 0 x := by
  simp only [boys0]; split_ifs with h
  --> h : x > 123456e-9  ⊢ RPI * erf √x / √x = boys 0 x
  · have x0 : 0 < x := by linarith
    have := softCoulomb_eq_erf 1 (Real.sqrt_pos.2 x0).ne'
    --> this : softCoulomb 1 √x = erf (1 * √x) / √x
    rw [softCoulomb_eq_boys, Real.sq_sqrt x0.le, one_pow, one_mul, one_mul] at this
    --> this : 2 * 1 / √Real.pi * boys 0 x = erf √x / √x
    rw [mul_div_assoc, ← this, RPI, PI]; /-> ⊢ √Real.pi / 2 * (2 * 1 / √Real.pi * boys 0 x) = boys 0 x -/ field_simp
  --> h : ¬x > 123456e-9  ⊢ boys 0 x = boys 0 x
  · rfl
theorem hcoul_eq (p : ℝ) (l : Fin 3 → ℕ) (X : Space) : hermiteCoulomb 0 p l X = hcoul p (l 0) (l 1) (l 2) (X 0) (X 1) (X 2) := by
  unfold hcoul; split_ifs with h
  --> h : l 0 + l 1 + l 2 = 0
  --> ⊢ hermiteCoulomb 0 p l X = boys0 (p * (X.ofLp 0 * X.ofLp 0 + X.ofLp 1 * X.ofLp 1 + X.ofLp 2 * X.ofLp 2))
  · have : l = ![0, 0, 0] := by ext k; /-> k : Fin 3  ⊢ l k = ![0, 0, 0] k -/ fin_cases k <;> simp <;> omega
    rw [this, hermiteCoulomb_zero, boys0_eq]; /-> ⊢ (-2 * p) ^ 0 * boys 0 (p * (X.ofLp 0 ^ 2 + X.ofLp 1 ^ 2 + X.ofLp 2 ^ 2)) = boys 0 … -/ simp [sq]
  --> h : ¬l 0 + l 1 + l 2 = 0
  --> ⊢ hermiteCoulomb 0 p l X = qm_hermite_coulomb p (l 0) (l 1) (l 2) (X.ofLp 0) (X.ofLp 1) (X.ofLp 2)
  · exact hermiteCoulomb_eq
theorem herm_eq (ha : 0 < a) (l : ℕ → ℕ) (A : ℕ → ℝ) (x : Space) : hermiteGauss a (fun k => l k) (pt A - x) =
    (2 * a) ^ (l 0 + l 1 + l 2) * t3 (fun k => pr (l k) (1 / (2 * a)) (A k) a (A k)) x := by
  have k (n A x) : HermiteGaussian.D n a (A - x) = (2 * a) ^ n * pr n (1 / (2 * a)) A a A x := by
    induction n using HermiteGaussian.two_steps with
    --> ⊢ HermiteGaussian.D 0 a (A - x) = (2 * a) ^ 0 * pr 0 (1 / (2 * a)) A a A x
    | zero => rw [HermiteGaussian.D_zero, pr, show (A - x) ^ 2 = (x - A) ^ 2 by ring]; /-> ⊢ exp (-a * (x - A) ^ 2) = (2 * a) ^ 0 * (he 0 (x - A) (1 / (2 * a)) * exp (-a * (x - A) ^ 2)) -/ simp
    | succ n u v =>
      --> u : HermiteGaussian.D n a (A - x) = (2 * a) ^ n * pr n (1 / (2 * a)) A a A x
      --> v : HermiteGaussian.D (n - 1) a (A - x) = (2 * a) ^ (n - 1) * pr (n - 1) (1 / (2 * a)) A a A x
      --> ⊢ HermiteGaussian.D (n + 1) a (A - x) = (2 * a) ^ (n + 1) * pr (n + 1) (1 / (2 * a)) A a A x
      rw [HermiteGaussian.D_succ, u, v]; simp only [pr, he_succ]
      --> ⊢ -2 * a * ((A - x) * ((2 * a) ^ n * (he n (x - A) (1 / (2 * a)) * exp (-a * (x - A) ^ 2))) + ↑n * ((2 * a) ^ (n - 1) * (he (n - 1) (x - A) (1 / (2 * a)) * exp (-a * (x - A) ^ 2)))) = (2 * a) ^ (n + 1) * (((x - A) * he n (x - A) (1 / (2 * a)) - ↑n * (1 / (2 * a)) * he (n - 1) (x - A) (1 / (2 * a))) * exp (-a * (x - A) ^ 2))
      rcases n with _ | n
      --> u : HermiteGaussian.D 0 a (A - x) = (2 * a) ^ 0 * pr 0 (1 / (2 * a)) A a A x
      --> v : HermiteGaussian.D (0 - 1) a (A - x) = (2 * a) ^ (0 - 1) * pr (0 - 1) (1 / (2 * a)) A a A x
      --> ⊢ -2 * a * ((A - x) * ((2 * a) ^ 0 * (he 0 (x - A) (1 / (2 * a)) * exp (-a * (x - A) ^ 2))) + ↑0 * ((2 * a) ^ (0 - 1) * (he (0 - 1) (x - A) (1 / (2 * a)) * exp (-a * (x - A) ^ 2)))) = (2 * a) ^ (0 + 1) * (((x - A) * he 0 (x - A) (1 / (2 * a)) - ↑0 * (1 / (2 * a)) * he (0 - 1) (x - A) (1 / (2 * a))) * exp (-a * (x - A) ^ 2))
      · simp; /-> ⊢ -(2 * a * ((A - x) * exp (-(a * (x - A) ^ 2)))) = 2 * a * ((x - A) * exp (-(a * (x - A) ^ 2))) -/ ring
      --> u : HermiteGaussian.D (n + 1) a (A - x) = (2 * a) ^ (n + 1) * pr (n + 1) (1 / (2 * a)) A a A x
      --> v : HermiteGaussian.D (n + 1 - 1) a (A - x) = (2 * a) ^ (n + 1 - 1) * pr (n + 1 - 1) (1 / (2 * a)) A a A x
      --> ⊢ -2 * a * ((A - x) * ((2 * a) ^ (n + 1) * (he (n + 1) (x - A) (1 / (2 * a)) * exp (-a * (x - A) ^ 2))) + ↑(n + 1) * ((2 * a) ^ (n + 1 - 1) * (he (n + 1 - 1) (x - A) (1 / (2 * a)) * exp (-a * (x - A) ^ 2)))) = (2 * a) ^ (n + 1 + 1) * (((x - A) * he (n + 1) (x - A) (1 / (2 * a)) - ↑(n + 1) * (1 / (2 * a)) * he (n + 1 - 1) (x - A) (1 / (2 * a))) * exp (-a * (x - A) ^ 2))
      · simp only [Nat.add_sub_cancel, pow_succ]; field_simp; /-> ⊢ -(2 * a * (A - x) * he (n + 1) (x - A) (1 / (2 * a)) + ↑(n + 1) * he n (x - A) (1 / (2 * a))) = 2 * a * (x - A) * he (n + 1) (x - A) (1 / (2 * a)) - ↑(n + 1) * he n (x - A) (1 / (2 * a)) -/ ring
  simp [hermiteGauss_eq_prod, Fin.prod_univ_three, k, t3]; /-> ⊢ (2 * a) ^ l 0 * pr (l 0) (a⁻¹ * 2⁻¹) (A 0) a (A 0) (x.ofLp 0) * ((2 * a) ^ l 1 * pr (l 1) (a⁻¹ * 2⁻¹) (A 1) a (A 1) (x.ofLp 1)) * ((2 * a) ^ l 2 * pr (l 2) (a⁻¹ * 2⁻¹) (A 2) a (A 2) (x.ofLp 2)) = (2 * a) ^ (l 0 + l 1 + l 2) * (pr (l 0) (a⁻¹ * 2⁻¹) (A 0) a (A 0) (x.ofLp 0) * pr (l 1) (a⁻¹ * 2⁻¹) (A 1) a (A 1) (x.ofLp 1) * pr (l 2) (a⁻¹ * 2⁻¹) (A 2) a (A 2) (x.ofLp 2)) -/ ring
end W
end
end

-- Module Grid
section
noncomputable section
namespace W
open QM Finset Numerics
open Real (exp)

theorem exists_cell (g : ℕ → ℝ) (n : ℕ) (x : ℝ) : ∃ i ≤ n, (i = 0 ∨ g (i - 1) ≤ x) ∧ (i = n ∨ x ≤ g i) := by
  induction n with
  --> ⊢ ∃ i ≤ 0, (i = 0 ∨ g (i - 1) ≤ x) ∧ (i = 0 ∨ x ≤ g i)
  | zero => exact ⟨0, le_rfl, .inl rfl, .inl rfl⟩
  | succ n ih =>
    --> ih : ∃ i ≤ n, (i = 0 ∨ g (i - 1) ≤ x) ∧ (i = n ∨ x ≤ g i)
    --> ⊢ ∃ i ≤ n + 1, (i = 0 ∨ g (i - 1) ≤ x) ∧ (i = n + 1 ∨ x ≤ g i)
    obtain ⟨i, a, b, c⟩ := ih
    --> i : ℕ;  a : i ≤ n;  b : i = 0 ∨ g (i - 1) ≤ x;  c : i = n ∨ x ≤ g i
    rcases le_total x (g n) with h | h
    --> h : x ≤ g n
    · exact ⟨i, by omega, b, .inr (c.elim (· ▸ h) id)⟩
    --> h : g n ≤ x
    · exact ⟨n + 1, le_rfl, .inr h, .inl rfl⟩
theorem dst_le {A lo hi y : ℝ} {l r : ℕ} (a : l = 0 ∨ lo ≤ y) (b : r = 0 ∨ y ≤ hi) : dst A lo hi l r ≤ |y - A| := by
  unfold dst
  --> ⊢ max 0 (max (if l = 0 then 0 else lo - A) (if r = 0 then 0 else A - hi)) ≤ |y - A|
  refine max_le (abs_nonneg _) (max_le ?_ ?_) <;> split_ifs with h <;> try exact abs_nonneg _
  --> h : ¬l = 0  ⊢ lo - A ≤ |y - A|
  · linarith [a.resolve_left h, le_abs_self (y - A)]
  --> h : ¬r = 0  ⊢ A - hi ≤ |y - A|
  · linarith [b.resolve_left h, neg_abs_le (y - A)]
theorem dst_nonneg {A lo hi : ℝ} {l r : ℕ} : 0 ≤ dst A lo hi l r := le_max_left _ _

structure Mn where
  (i j : ℕ)
  l : ℝ
  l0 : 0 ≤ l
  l1 : l ≤ 1
def Mn.m (M : Mn) (v : ℕ → ℝ) : ℝ := M.l * v M.i + (1 - M.l) * v M.j
def Mn.Has (M : Mn) (i : ℕ) : Prop := i = M.i ∨ i = M.j
theorem Mn.mono (M : Mn) {v w : ℕ → ℝ} (h : ∀ i, M.Has i → v i ≤ w i) : M.m v ≤ M.m w :=
  add_le_add (mul_le_mul_of_nonneg_left (h _ (.inl rfl)) M.l0) (mul_le_mul_of_nonneg_left (h _ (.inr rfl)) (sub_nonneg.2 M.l1))
@[simp] theorem Mn.const (M : Mn) (c : ℝ) : M.m (fun _ => c) = c := by unfold Mn.m; /-> ⊢ M.l * (fun x => c) M.i + (1 - M.l) * (fun x => c) M.j = c -/ ring
def Ap (M : Mn) (F : ℝ) (v e : ℕ → ℝ) : Prop := |F - M.m v| ≤ M.m e

/-- `x` is a mean of nodes. `d i` bounds distances from the neighbourhood of node `i`. -/
def Loc (g : ℕ → ℝ) (d : ℕ → ℝ → ℝ) (h : ℕ → ℝ) (e : ℕ → ℕ) (M : Mn) (x : ℝ) : Prop :=
  ∃ u v, x ∈ Set.Icc u v ∧ ∀ i, M.Has i → g i ∈ Set.Icc u v ∧ (∀ A, 0 ≤ d i A ∧ ∀ y ∈ Set.Icc u v, d i A ≤ |y - A|) ∧
    (e i ≠ 0 → x = M.m g ∧ (g M.i - g M.j) ^ 2 / 8 ≤ h i)

theorem exists_loc (g : ℕ → ℝ) (n L : ℕ) (mono : ∀ i < n, g i < g (i + 1)) (x : ℝ) (hx : L = 0 ∨ g 0 ≤ x) :
    ∃ M : Mn, (∀ i, M.Has i → i < n + 1) ∧ Loc g (fun i A => dst A (g (i - 1)) (g (min (i + 1) n)) (i + L) (n - i))
      (fun i => max ((g (i - 1) - g i) ^ 2 / 8) ((g i - g (min (i + 1) n)) ^ 2 / 8)) (fun i => (i + L) * (n - i)) M x := by
  have m1 (i) (h : i ≤ n) : g (i - 1) ≤ g i := by
    rcases i with _ | i
    --> h : 0 ≤ n  ⊢ g (0 - 1) ≤ g 0
    · rfl
    --> h : i + 1 ≤ n  ⊢ g (i + 1 - 1) ≤ g (i + 1)
    · exact (mono i h).le
  have m2 (i) (h : i ≤ n) : g i ≤ g (min (i + 1) n) := by
    rcases h.eq_or_lt with rfl | h
    --> mono : ∀ i_1 < i, g i_1 < g (i_1 + 1);  m1 : ∀ i_1 ≤ i, g (i_1 - 1) ≤ g i_1;  h : i ≤ i
    --> ⊢ g i ≤ g (min (i + 1) i)
    · simp
    --> h : i < n
    · rw [min_eq_left h]; /-> ⊢ g i ≤ g (i + 1) -/ exact (mono i h).le
  by_cases A : g n ≤ x
  --> A : g n ≤ x
  · refine ⟨⟨n, n, 0, le_rfl, zero_le_one⟩, by simp [Mn.Has], g n, x, ⟨A, le_rfl⟩, ?_⟩
    simp only [Mn.Has, or_self, forall_eq]
    --> ⊢ g n ∈ Set.Icc (g n) x ∧ (∀ (A : ℝ), 0 ≤ dst A (g (n - 1)) (g (min (n + 1) n)) (n + L) (n - n) ∧ ∀ y ∈ Set.Icc (g n) x, dst A (g (n - 1)) (g (min (n + 1) n)) (n + L) (n - n) ≤ |y - A|) ∧ ((n + L) * (n - n) ≠ 0 → x = { i := n, j := n, l := 0, l0 := ⋯, l1 := ⋯ }.m g ∧ (g n - g n) ^ 2 / 8 ≤ max ((g (n - 1) - g n) ^ 2 / 8) ((g n - g (min (n + 1) n)) ^ 2 / 8))
    exact ⟨⟨le_rfl, A⟩, fun _ => ⟨dst_nonneg, fun y hy => dst_le (.inr ((m1 n le_rfl).trans hy.1)) (.inl (by simp))⟩, by simp⟩
  --> A : ¬g n ≤ x
  by_cases B : x < g 0
  --> B : x < g 0
  · have L0 : L = 0 := hx.resolve_right B.not_ge
    refine ⟨⟨0, 0, 0, le_rfl, zero_le_one⟩, by simp [Mn.Has], x, g 0, ⟨le_rfl, B.le⟩, ?_⟩
    simp only [Mn.Has, or_self, forall_eq]
    --> ⊢ g 0 ∈ Set.Icc x (g 0) ∧ (∀ (A : ℝ), 0 ≤ dst A (g (0 - 1)) (g (min (0 + 1) n)) (0 + L) (n - 0) ∧ ∀ y ∈ Set.Icc x (g 0), dst A (g (0 - 1)) (g (min (0 + 1) n)) (0 + L) (n - 0) ≤ |y - A|) ∧ ((0 + L) * (n - 0) ≠ 0 → x = { i := 0, j := 0, l := 0, l0 := ⋯, l1 := ⋯ }.m g ∧ (g 0 - g 0) ^ 2 / 8 ≤ max ((g (0 - 1) - g 0) ^ 2 / 8) ((g 0 - g (min (0 + 1) n)) ^ 2 / 8))
    exact ⟨⟨B.le, le_rfl⟩, fun _ => ⟨dst_nonneg, fun y hy => dst_le (.inl (by omega)) (.inr (hy.2.trans (m2 0 (by omega))))⟩, by simp [L0]⟩
  --> B : ¬x < g 0
  obtain ⟨i, hi, a, b⟩ : ∃ i < n, g i ≤ x ∧ x ≤ g (i + 1) := by
    have n0 : n ≠ 0 := by rintro rfl; /-> mono : ∀ i < 0, g i < g (i + 1);  m1 : ∀ i ≤ 0, g (i - 1) ≤ g i;  m2 : ∀ i ≤ 0, g i ≤ g (min (i + 1) 0);  A : ¬g 0 ≤ x  ⊢ False -/ exact B (not_le.1 A)
    obtain ⟨i, hi, a, b⟩ := exists_cell (fun i => g (i + 1)) (n - 1) x
    --> i : ℕ;  hi : i ≤ n - 1;  a : i = 0 ∨ g (i - 1 + 1) ≤ x;  b : i = n - 1 ∨ x ≤ g (i + 1)
    refine ⟨i, by omega, ?_, b.elim (fun h => by rw [show i + 1 = n by omega]; linarith) id⟩
    --> ⊢ g i ≤ x
    rcases i with _ | i
    --> hi : 0 ≤ n - 1;  a : 0 = 0 ∨ g (0 - 1 + 1) ≤ x;  b : 0 = n - 1 ∨ x ≤ g (0 + 1)  ⊢ g 0 ≤ x
    · linarith
    --> hi : i + 1 ≤ n - 1;  a : i + 1 = 0 ∨ g (i + 1 - 1 + 1) ≤ x;  b : i + 1 = n - 1 ∨ x ≤ g (i + 1 + 1)
    --> ⊢ g (i + 1) ≤ x
    · simpa using a
  have p := sub_pos.2 (mono i hi)
  --> p : 0 < g (i + 1) - g i
  refine ⟨⟨i, i + 1, (g (i + 1) - x) / (g (i + 1) - g i), div_nonneg (by linarith) p.le, (div_le_one p).2 (by linarith)⟩,
    by simp only [Mn.Has]; omega, g i, g (i + 1), ⟨a, b⟩, ?_⟩
  have e : x = (g (i + 1) - x) / (g (i + 1) - g i) * g i + (1 - (g (i + 1) - x) / (g (i + 1) - g i)) * g (i + 1) := by
    field_simp; /-> ⊢ x * (g (i + 1) - g i) = (g (i + 1) - x) * g i + g (i + 1) * (g (i + 1) - g i - (g (i + 1) - x)) -/ ring
  simp only [Mn.Has, forall_eq_or_imp, forall_eq]
  exact ⟨⟨⟨le_rfl, a.trans b⟩, fun _ => ⟨dst_nonneg, fun y hy => dst_le (.inr ((m1 i hi.le).trans hy.1))
    (.inr (by rw [min_eq_left hi]; exact hy.2))⟩, fun _ => ⟨e, by rw [min_eq_left hi]; /-> x✝ : (i + L) * (n - i) ≠ 0  ⊢ (g i - g (i + 1)) ^ 2 / 8 ≤ max ((g (i - 1) - g i) ^ 2 / 8) ((g i - g (i + 1)) ^ 2 / 8) -/ exact le_max_right _ _⟩⟩,
    ⟨a.trans b, le_rfl⟩, fun _ => ⟨dst_nonneg, fun y hy => dst_le (.inr hy.1) (.inr (hy.2.trans (m2 _ hi)))⟩, fun _ => ⟨e, le_max_left _ _⟩⟩

variable {g h : ℕ → ℝ} {d : ℕ → ℝ → ℝ} {e : ℕ → ℕ} {M : Mn} {x : ℝ}
theorem Loc.ap (L : Loc g d h e M x) {f f1 f2 O B : ℝ → ℝ} (A : ℝ) (d1 : ∀ x, HasDerivAt f (f1 x) x) (d2 : ∀ x, HasDerivAt f1 (f2 x) x)
    (hO : ∀ d x y, 0 ≤ d → (∀ z ∈ Set.uIcc x y, d ≤ |z - A|) → f x - f y ≤ O d) (hB : ∀ d y, 0 ≤ d → d ≤ |y - A| → |f2 y| ≤ B d) :
    Ap M (f x) (fun i => f (g i)) fun i => if e i = 0 then O (d i A) else min (O (d i A)) (h i * B (d i A)) := by
  obtain ⟨u, v, hx, H⟩ := L
  --> u v : ℝ;  hx : x ∈ Set.Icc u v
  --> H : ∀ (i : ℕ), M.Has i → g i ∈ Set.Icc u v ∧ (∀ (A : ℝ), 0 ≤ d i A ∧ ∀ y ∈ Set.Icc u v, d i A ≤ |y - A|) ∧ (e i ≠ 0 → x = M.m g ∧ (g M.i - g M.j) ^ 2 / 8 ≤ h i)
  refine (M.const _).ge.trans (M.mono fun i hi => ?_)
  --> i : ℕ;  hi : M.Has i
  --> ⊢ |f x - M.m fun i => f (g i)| ≤ if e i = 0 then O (d i A) else min (O (d i A)) (h i * B (d i A))
  obtain ⟨_, D, C⟩ := H i hi
  --> left✝ : g i ∈ Set.Icc u v;  D : ∀ (A : ℝ), 0 ≤ d i A ∧ ∀ y ∈ Set.Icc u v, d i A ≤ |y - A|
  --> C : e i ≠ 0 → x = M.m g ∧ (g M.i - g M.j) ^ 2 / 8 ≤ h i
  obtain ⟨d0, D⟩ := D A
  --> d0 : 0 ≤ d i A;  D : ∀ y ∈ Set.Icc u v, d i A ≤ |y - A|
  have o : |f x - M.m fun i => f (g i)| ≤ O (d i A) := by
    have a := M.mono (v := fun i => f (g i)) (w := fun _ => f x + O (d i A)) fun j hj => by
      --> j : ℕ;  hj : M.Has j  ⊢ f (g j) ≤ f x + O (d i A)
      linarith [hO _ (g j) x d0 fun z hz => D z (Set.uIcc_subset_Icc (H j hj).1 hx hz)]
    --> a : (M.m fun i => f (g i)) ≤ M.m fun x_1 => f x + O (d i A)
    have b := M.mono (w := fun i => f (g i)) (v := fun _ => f x - O (d i A)) fun j hj => by
      --> j : ℕ;  hj : M.Has j  ⊢ f x - O (d i A) ≤ f (g j)
      linarith [hO _ x (g j) d0 fun z hz => D z (Set.uIcc_subset_Icc hx (H j hj).1 hz)]
    --> b : (M.m fun x_1 => f x - O (d i A)) ≤ M.m fun i => f (g i)
    rw [M.const] at a b; rw [abs_le]; /-> a : (M.m fun i => f (g i)) ≤ f x + O (d i A);  b : f x - O (d i A) ≤ M.m fun i => f (g i)  ⊢ (-O (d i A) ≤ f x - M.m fun i => f (g i)) ∧ (f x - M.m fun i => f (g i)) ≤ O (d i A) -/ constructor <;> linarith
  split_ifs with z
  --> z : e i = 0  ⊢ |f x - M.m fun i => f (g i)| ≤ O (d i A)
  · exact o
  --> z : ¬e i = 0  ⊢ |f x - M.m fun i => f (g i)| ≤ min (O (d i A)) (h i * B (d i A))
  refine le_min o ?_
  --> ⊢ |f x - M.m fun i => f (g i)| ≤ h i * B (d i A)
  obtain ⟨ex, hh⟩ := C z
  --> ex : x = M.m g;  hh : (g M.i - g M.j) ^ 2 / 8 ≤ h i
  have b (y) (hy : y ∈ Set.Icc u v) := hB _ y d0 (D y hy)
  --> b : ∀ y ∈ Set.Icc u v, |f2 y| ≤ B (d i A)
  generalize B (d i A) = K at b ⊢
  --> K : ℝ;  b : ∀ y ∈ Set.Icc u v, |f2 y| ≤ K  ⊢ |f x - M.m fun i => f (g i)| ≤ h i * K
  have K0 : 0 ≤ K := (abs_nonneg _).trans (b x hx)
  have k (s : ℝ) (hs : s = 1 ∨ s = -1) : s * (f x - M.m fun i => f (g i)) ≤ h i * K := by
    have D1 (y) : HasDerivAt (fun y => s * f y + K / 2 * y ^ 2) (s * f1 y + K * y) y :=
      (((d1 y).const_mul s).add ((hasDerivAt_pow 2 y).const_mul _)).congr_deriv (by simp; /-> y : ℝ  ⊢ K / 2 * (2 * y) = K * y -/ ring)
    have D2 (y) : HasDerivAt (fun y => s * f1 y + K * y) (s * f2 y + K) y :=
      (((d2 y).const_mul s).add ((hasDerivAt_id' y).const_mul _)).congr_deriv (by simp)
    have := (convexOn_of_hasDerivWithinAt2_nonneg (convex_Icc u v) (fun y _ => (D1 y).continuousAt.continuousWithinAt)
      (fun y _ => (D1 y).hasDerivWithinAt) (fun y _ => (D2 y).hasDerivWithinAt) fun y hy => by
        --> y : ℝ;  hy : y ∈ interior (Set.Icc u v)  ⊢ 0 ≤ s * f2 y + K
        have := abs_le.1 (b y (interior_subset hy)); rcases hs with rfl | rfl <;> linarith).2
      (H _ (.inl rfl)).1 (H _ (.inr rfl)).1 M.l0 (sub_nonneg.2 M.l1) (by ring)
    --> this : (fun y => s * f y + K / 2 * y ^ 2) (M.l • g M.i + (1 - M.l) • g M.j) ≤ M.l • (fun y => s * f y + K / 2 * y ^ 2) (g M.i) + (1 - M.l) • (fun y => s * f y + K / 2 * y ^ 2) (g M.j)
    simp only [smul_eq_mul] at this
    --> this : s * f (M.l * g M.i + (1 - M.l) * g M.j) + K / 2 * (M.l * g M.i + (1 - M.l) * g M.j) ^ 2 ≤ M.l * (s * f (g M.i) + K / 2 * g M.i ^ 2) + (1 - M.l) * (s * f (g M.j) + K / 2 * g M.j ^ 2)
    rw [ex]; unfold Mn.m
    --> ⊢ s * (f (M.l * g M.i + (1 - M.l) * g M.j) - (M.l * (fun i => f (g i)) M.i + (1 - M.l) * (fun i => f (g i)) M.j)) ≤ h i * K
    linarith [mul_le_mul_of_nonneg_right hh K0, mul_nonneg K0 (sq_nonneg ((g M.i - g M.j) * (M.l - 1 / 2)))]
  rw [abs_le]; /-> ⊢ (-(h i * K) ≤ f x - M.m fun i => f (g i)) ∧ (f x - M.m fun i => f (g i)) ≤ h i * K -/ constructor <;> linarith [k 1 (.inl rfl), k (-1) (.inr rfl)]

theorem Loc.gauss (L : Loc g d h e M x) {a : ℝ} (ha : 0 < a) (A : ℝ) :
    Ap M (exp (-a * (x - A) ^ 2)) (fun i => exp (-a * (g i - A) ^ 2)) fun i => errG a (d i A) (h i) (e i) := by
  have D (x) := (((hasDerivAt_id' x).sub_const A).fun_pow 2).const_mul (-a) |>.exp
  --> D : ∀ (x : ℝ), HasDerivAt (fun x => exp (-a * (x - A) ^ 2)) (exp (-a * (x - A) ^ 2) * (-a * (↑2 * (x - A) ^ (2 - 1) * 1))) x
  have sq' {d y : ℝ} (a0 : 0 ≤ d) (b : d ≤ |y - A|) : a * d ^ 2 ≤ a * (y - A) ^ 2 := by rw [← sq_abs (y - A)]; /-> ⊢ a * d ^ 2 ≤ a * |y - A| ^ 2 -/ gcongr
  refine L.ap (f := fun x => exp (-a * (x - A) ^ 2)) (f1 := fun x => -2 * a * (x - A) * exp (-a * (x - A) ^ 2))
    (f2 := fun x => 2 * a * (2 * (a * (x - A) ^ 2) - 1) * exp (-(a * (x - A) ^ 2))) (O := fun d => exp (-(a * d ^ 2)))
    (B := fun d => 2 * a * (1 + (a * d ^ 2) ^ 2 / 2) * exp (-(a * d ^ 2))) A (fun x => (D x).congr_deriv (by simp; /-> L : Loc g d h e M x✝  ⊢ exp (-(a * (x - A) ^ 2)) * (a * (2 * (x - A))) = 2 * a * (x - A) * exp (-(a * (x - A) ^ 2)) -/ ring))
    (fun x => ((((hasDerivAt_id' x).sub_const A).const_mul _).mul (D x)).congr_deriv (by simp; ring)) ?_ ?_
  --> ⊢ ∀ (d x y : ℝ), 0 ≤ d → (∀ z ∈ Set.uIcc x y, d ≤ |z - A|) → exp (-a * (x - A) ^ 2) - exp (-a * (y - A) ^ 2) ≤ exp (-(a * d ^ 2))
  · intro d x y d0 H
    --> L : Loc g d✝ h e M x✝;  d y : ℝ;  d0 : 0 ≤ d;  H : ∀ z ∈ Set.uIcc x y, d ≤ |z - A|
    refine (sub_le_self _ (Real.exp_nonneg _)).trans (Real.exp_le_exp.2 ?_)
    --> ⊢ -a * (x - A) ^ 2 ≤ -(a * d ^ 2)
    linarith [sq' d0 (H x Set.left_mem_uIcc)]
  --> ⊢ ∀ (d y : ℝ), 0 ≤ d → d ≤ |y - A| → |2 * a * (2 * (a * (y - A) ^ 2) - 1) * exp (-(a * (y - A) ^ 2))| ≤ 2 * a * (1 + (a * d ^ 2) ^ 2 / 2) * exp (-(a * d ^ 2))
  · intro d y d0 H
    --> L : Loc g d✝ h e M x;  d y : ℝ;  d0 : 0 ≤ d;  H : d ≤ |y - A|
    have := sq' d0 H
    --> this : a * d ^ 2 ≤ a * (y - A) ^ 2
    have s0 : 0 ≤ a * d ^ 2 := by positivity
    generalize a * d ^ 2 = s at *
    --> s : ℝ;  this : s ≤ a * (y - A) ^ 2;  s0 : 0 ≤ s
    --> ⊢ |2 * a * (2 * (a * (y - A) ^ 2) - 1) * exp (-(a * (y - A) ^ 2))| ≤ 2 * a * (1 + s ^ 2 / 2) * exp (-s)
    generalize a * (y - A) ^ 2 = t at *
    --> t : ℝ;  this : s ≤ t  ⊢ |2 * a * (2 * t - 1) * exp (-t)| ≤ 2 * a * (1 + s ^ 2 / 2) * exp (-s)
    obtain ⟨u, u0, rfl⟩ := exists_nonneg_add_of_le this
    --> u : ℝ;  u0 : 0 ≤ u;  this : s ≤ s + u
    --> ⊢ |2 * a * (2 * (s + u) - 1) * exp (-(s + u))| ≤ 2 * a * (1 + s ^ 2 / 2) * exp (-s)
    rw [abs_mul, abs_mul, abs_of_pos (by positivity : 0 < 2 * a), Real.abs_exp,
      show exp (-s) = exp u * exp (-(s + u)) by rw [← Real.exp_add]; congr 1; ring, ← mul_assoc, mul_assoc (2 * a) _ (exp u)]
    --> ⊢ 2 * a * |2 * (s + u) - 1| * exp (-(s + u)) ≤ 2 * a * ((1 + s ^ 2 / 2) * exp u) * exp (-(s + u))
    gcongr
    --> ⊢ |2 * (s + u) - 1| ≤ (1 + s ^ 2 / 2) * exp u
    trans 1 + (s + u) ^ 2 / 2
    --> ⊢ |2 * (s + u) - 1| ≤ 1 + (s + u) ^ 2 / 2
    · rw [abs_le]; /-> ⊢ -(1 + (s + u) ^ 2 / 2) ≤ 2 * (s + u) - 1 ∧ 2 * (s + u) - 1 ≤ 1 + (s + u) ^ 2 / 2 -/ constructor <;> nlinarith [sq_nonneg (s + u - 2), sq_nonneg (s + u)]
    --> ⊢ 1 + (s + u) ^ 2 / 2 ≤ (1 + s ^ 2 / 2) * exp u
    refine le_trans ?_ (mul_le_mul_of_nonneg_left (Real.quadratic_le_exp_of_nonneg u0) (by positivity))
    --> ⊢ 1 + (s + u) ^ 2 / 2 ≤ (1 + s ^ 2 / 2) * (1 + u + u ^ 2 / 2)
    nlinarith [mul_nonneg u0 (sq_nonneg (s - 1)), sq_nonneg (s * u)]

theorem erf_mono : Monotone erf := monotone_of_hasDerivAt_nonneg erf_deriv fun x => by simp only [Pi.zero_apply]; positivity
theorem erf_neg (x : ℝ) : erf (-x) = -erf x := …  -- left out, as it's much like another proof
theorem erf_le (x : ℝ) : erf x ≤ 1 := …  -- left out, as it's proved elsewhere

theorem Loc.erf (L : Loc g d h e M x) {q : ℝ} (hq : 0 ≤ q) (A : ℝ) :
    Ap M (erf (q * (A - x)) / 2) (fun i => erf (q * (A - g i)) / 2) fun i => errE q (d i A) (h i) (e i) := by
  have D (x) := ((hasDerivAt_id' x).const_sub A).const_mul q
  --> D : ∀ (x : ℝ), HasDerivAt (fun y => q * (A - y)) (q * -1) x
  refine L.ap (f := fun x => Numerics.erf (q * (A - x)) / 2) (f1 := fun x => -q / √PI * exp (-(q * (A - x)) ^ 2))
    (f2 := fun x => q ^ 2 / √PI * (-2 * (q * (A - x)) * exp (-(q * (A - x)) ^ 2))) (O := fun d => 1 - Numerics.erf (q * d))
    (B := fun d => q ^ 2 / √PI * ((1 + (q * d) ^ 2) * exp (-(q * d) ^ 2))) A
    (fun x => (((erf_deriv _).comp x (D x)).div_const 2).congr_deriv (by rw [PI]; /-> L : Loc g d h e M x✝  ⊢ 2 / √Real.pi * exp (-(q * (A - x)) ^ 2) * (q * -1) / 2 = -q / √Real.pi * exp (-(q * (A - x)) ^ 2) -/ ring))
    (fun x => (((D x).fun_pow 2).fun_neg.exp.const_mul _).congr_deriv (by simp; ring)) ?_ ?_
  --> ⊢ ∀ (d x y : ℝ), 0 ≤ d → (∀ z ∈ Set.uIcc x y, d ≤ |z - A|) → Numerics.erf (q * (A - x)) / 2 - Numerics.erf (q * (A - y)) / 2 ≤ 1 - Numerics.erf (q * d)
  · intro d x y d0 H
    --> L : Loc g d✝ h e M x✝;  d y : ℝ;  d0 : 0 ≤ d;  H : ∀ z ∈ Set.uIcc x y, d ≤ |z - A|
    have a := erf_le (q * (A - x)); have b := erf_le (-(q * (A - y)))
    --> a : Numerics.erf (q * (A - x)) ≤ 1;  b : Numerics.erf (-(q * (A - y))) ≤ 1
    have c := erf_le (q * d)
    --> c : Numerics.erf (q * d) ≤ 1
    rw [erf_neg] at b
    --> b : -Numerics.erf (q * (A - y)) ≤ 1
    by_cases h1 : y ≤ A
    --> h1 : y ≤ A
    · have := H y Set.right_mem_uIcc
      --> this : d ≤ |y - A|
      rw [abs_sub_comm, abs_of_nonneg (by linarith)] at this
      --> this : d ≤ A - y
      linarith [erf_mono (mul_le_mul_of_nonneg_left this hq)]
    --> h1 : ¬y ≤ A
    by_cases h2 : A ≤ x
    --> h2 : A ≤ x
    · have := H x Set.left_mem_uIcc
      --> this : d ≤ |x - A|
      rw [abs_sub_comm, abs_of_nonpos (by linarith)] at this
      --> this : d ≤ -(A - x)
      have := erf_mono (mul_le_mul_of_nonneg_left this hq)
      --> this : Numerics.erf (q * d) ≤ Numerics.erf (q * -(A - x))
      rw [mul_neg, erf_neg] at this; /-> this : Numerics.erf (q * d) ≤ -Numerics.erf (q * (A - x)) -/ linarith
    --> h2 : ¬A ≤ x
    have := H A (Set.mem_uIcc.2 (.inl ⟨by linarith, by linarith⟩))
    --> this : d ≤ |A - A|
    rw [show d = 0 from le_antisymm (by simpa using this) d0, show Numerics.erf (q * 0) = 0 by simp [Numerics.erf]]; /-> ⊢ Numerics.erf (q * (A - x)) / 2 - Numerics.erf (q * (A - y)) / 2 ≤ 1 - 0 -/ linarith
  --> ⊢ ∀ (d y : ℝ), 0 ≤ d → d ≤ |y - A| → |q ^ 2 / √PI * (-2 * (q * (A - y)) * exp (-(q * (A - y)) ^ 2))| ≤ q ^ 2 / √PI * ((1 + (q * d) ^ 2) * exp (-(q * d) ^ 2))
  · intro d y d0 H
    --> L : Loc g d✝ h e M x;  d y : ℝ;  d0 : 0 ≤ d;  H : d ≤ |y - A|
    have : (q * d) ^ 2 ≤ (q * (A - y)) ^ 2 := by rw [mul_pow, mul_pow, ← sq_abs (A - y), abs_sub_comm]; /-> ⊢ q ^ 2 * d ^ 2 ≤ q ^ 2 * |y - A| ^ 2 -/ gcongr
    generalize q * (A - y) = t at *
    --> t : ℝ;  this : (q * d) ^ 2 ≤ t ^ 2
    --> ⊢ |q ^ 2 / √PI * (-2 * t * exp (-t ^ 2))| ≤ q ^ 2 / √PI * ((1 + (q * d) ^ 2) * exp (-(q * d) ^ 2))
    generalize q * d = s at *
    --> s : ℝ;  this : s ^ 2 ≤ t ^ 2
    --> ⊢ |q ^ 2 / √PI * (-2 * t * exp (-t ^ 2))| ≤ q ^ 2 / √PI * ((1 + s ^ 2) * exp (-s ^ 2))
    obtain ⟨u, u0, eu⟩ := exists_nonneg_add_of_le this
    --> u : ℝ;  u0 : 0 ≤ u;  eu : s ^ 2 + u = t ^ 2
    rw [abs_mul, abs_mul, abs_of_nonneg (by positivity : 0 ≤ q ^ 2 / √PI), Real.abs_exp,
      show exp (-s ^ 2) = exp u * exp (-t ^ 2) by rw [← Real.exp_add]; congr 1; linarith, ← mul_assoc _ (exp u)]
    --> ⊢ q ^ 2 / √PI * (|-2 * t| * exp (-t ^ 2)) ≤ q ^ 2 / √PI * ((1 + s ^ 2) * exp u * exp (-t ^ 2))
    gcongr
    --> ⊢ |-2 * t| ≤ (1 + s ^ 2) * exp u
    trans 1 + t ^ 2
    --> ⊢ |-2 * t| ≤ 1 + t ^ 2
    · rw [abs_le]; /-> ⊢ -(1 + t ^ 2) ≤ -2 * t ∧ -2 * t ≤ 1 + t ^ 2 -/ constructor <;> nlinarith [sq_nonneg (t - 1), sq_nonneg (t + 1)]
    --> ⊢ 1 + t ^ 2 ≤ (1 + s ^ 2) * exp u
    nlinarith [Real.add_one_le_exp u, sq_nonneg s]

theorem Ap.add {F G : ℝ} {v w a b : ℕ → ℝ} (p : Ap M F v a) (q : Ap M G w b) :
    Ap M (F + G) (fun i => v i + w i) fun i => a i + b i := by
  simp only [Ap, Mn.m, abs_le] at *; constructor <;> linarith
theorem Ap.sub {F G : ℝ} {v w a b : ℕ → ℝ} (p : Ap M F v a) (q : Ap M G w b) :
    Ap M (F - G) (fun i => v i - w i) fun i => a i + b i := by
  simp only [Ap, Mn.m, abs_le] at *; constructor <;> linarith
theorem Ap.half {F : ℝ} {v a : ℕ → ℝ} (p : Ap M F v a) : Ap M (F / 2) (fun i => v i / 2) fun i => a i / 2 := by
  simp only [Ap, Mn.m, abs_le] at *; /-> p : -(M.l * a M.i + (1 - M.l) * a M.j) ≤ F - (M.l * v M.i + (1 - M.l) * v M.j) ∧ F - (M.l * v M.i + (1 - M.l) * v M.j) ≤ M.l * a M.i + (1 - M.l) * a M.j  ⊢ -(M.l * (a M.i / 2) + (1 - M.l) * (a M.j / 2)) ≤ F / 2 - (M.l * (v M.i / 2) + (1 - M.l) * (v M.j / 2)) ∧ F / 2 - (M.l * (v M.i / 2) + (1 - M.l) * (v M.j / 2)) ≤ M.l * (a M.i / 2) + (1 - M.l) * (a M.j / 2) -/ constructor <;> linarith
theorem Ap.const (c : ℝ) : Ap M c (fun _ => c) fun _ => 0 := by simp [Ap]

def m3 (M : ℕ → Mn) (N : ℕ → ℕ → ℕ → ℝ) : ℝ := (M 0).m fun i => (M 1).m fun j => (M 2).m fun k => N i j k
def Up (M : ℕ → Mn) (F : ℝ) (N : ℕ → ℕ → ℕ → ℝ) : Prop := F ≤ m3 M N
section
variable {M : ℕ → Mn} {F G : ℝ} {N P : ℕ → ℕ → ℕ → ℝ}
theorem Up.add (a : Up M F N) (b : Up M G P) : Up M (F + G) fun i j k => N i j k + P i j k :=
  (add_le_add a b).trans_eq (by simp only [m3, Mn.m]; ring)
theorem Up.mul (a : Up M F N) {c : ℝ} (hc : 0 ≤ c) : Up M (c * F) fun i j k => c * N i j k :=
  (mul_le_mul_of_nonneg_left a hc).trans_eq (by simp only [m3, Mn.m]; ring)
theorem Up.const (c : ℝ) : Up M c fun _ _ _ => c := by simp [Up, m3]
theorem Up.mono (a : Up M F N) (l : G ≤ F) (h : ∀ i j k, (M 0).Has i → (M 1).Has j → (M 2).Has k → N i j k ≤ P i j k) : Up M G P :=
  l.trans (le_trans a (Mn.mono _ fun i a => Mn.mono _ fun j b => Mn.mono _ fun k c => h i j k a b c))
theorem Up.le (a : Up M F N) (h : ∀ i j k, (M 0).Has i → (M 1).Has j → (M 2).Has k → N i j k ≤ G) : F ≤ G := by
  simpa [Up, m3] using a.mono le_rfl h
theorem Up.sum {n : ℕ} {F : ℕ → ℝ} {N : ℕ → ℕ → ℕ → ℕ → ℝ} (a : ∀ t < n, Up M (F t) (N t)) :
    Up M (∑ t ∈ range n, F t) fun i j k => ∑ t ∈ range n, N t i j k := by
  induction n with
  --> a : ∀ t < 0, Up M (F t) (N t)  ⊢ Up M (∑ t ∈ range 0, F t) fun i j k => ∑ t ∈ range 0, N t i j k
  | zero => exact Up.const 0
  --> ih : (∀ t < n, Up M (F t) (N t)) → Up M (∑ t ∈ range n, F t) fun i j k => ∑ t ∈ range n, N t i j k
  --> a : ∀ t < n + 1, Up M (F t) (N t)
  --> ⊢ Up M (∑ t ∈ range (n + 1), F t) fun i j k => ∑ t ∈ range (n + 1), N t i j k
  | succ n ih => simp only [sum_range_succ]; /-> ⊢ Up M (∑ t ∈ range n, F t + F n) fun i j k => ∑ t ∈ range n, N t i j k + N n i j k -/ exact (ih fun t h => a t (by omega)).add (a n (by omega))
theorem Up.sq (a : Up M F N) (b : Up M (-F) P) : Up M (F ^ 2) fun i j k => max (N i j k) (P i j k) ^ 2 := by
  have : Up M |F| fun i j k => max (N i j k) (P i j k) :=
    abs_le'.2 ⟨a.mono le_rfl fun _ _ _ _ _ _ => le_max_left _ _, b.mono le_rfl fun _ _ _ _ _ _ => le_max_right _ _⟩
  exact ((this.mul (c := 2 * |F|) (by positivity)).add (Up.const (-|F| ^ 2))).mono (by nlinarith [sq_abs F])
    fun i j k _ _ _ => by nlinarith [sq_nonneg (|F| - max (N i j k) (P i j k))]
theorem Up.prod {X Y Z : ℝ} {x y z a b c : ℕ → ℝ} (p : Ap (M 0) X x a) (q : Ap (M 1) Y y b) (r : Ap (M 2) Z z c)
    (x0 : ∀ i, 0 ≤ x i) (y0 : ∀ i, 0 ≤ y i) (z0 : ∀ i, 0 ≤ z i) (w : ℝ) :
    Up M (w * (X * Y * Z)) fun i j k => |w| * (x i + a i) * (y j + b j) * (z k + c k) + (w - |w|) * x i * y j * z k := by
  have e : m3 M (fun i j k => |w| * (x i + a i) * (y j + b j) * (z k + c k) + (w - |w|) * x i * y j * z k) =
      w * ((M 0).m x * (M 1).m y * (M 2).m z) + |w| * ((M 0).m a * ((M 1).m y + (M 1).m b) * ((M 2).m z + (M 2).m c) +
      (M 0).m x * (M 1).m b * ((M 2).m z + (M 2).m c) + (M 0).m x * (M 1).m y * (M 2).m c) := by
    have l (M : Mn) (u v : ℝ) (f g : ℕ → ℝ) : M.m (fun k => u * (f k + g k) + v * f k) = u * (M.m f + M.m g) + v * M.m f := by
      simp only [Mn.m]; /-> ⊢ M.l * (u * (f M.i + g M.i) + v * f M.i) + (1 - M.l) * (u * (f M.j + g M.j) + v * f M.j) = u * (M.l * f M.i + (1 - M.l) * f M.j + (M.l * g M.i + (1 - M.l) * g M.j)) + v * (M.l * f M.i + (1 - M.l) * f M.j) -/ ring
    simp only [m3, l]
    --> ⊢ ((M 0).m fun i => (M 1).m fun j => |w| * (x i + a i) * (y j + b j) * ((M 2).m z + (M 2).m c) + (w - |w|) * x i * y j * (M 2).m z) = …
    generalize (M 2).m z = u; generalize (M 2).m c = v
    --> u v : ℝ
    --> ⊢ ((M 0).m fun i => (M 1).m fun j => |w| * (x i + a i) * (y j + b j) * (u + v) + (w - |w|) * x i * y j * u) = w * ((M 0).m x * (M 1).m y * u) + |w| * ((M 0).m a * ((M 1).m y + (M 1).m b) * (u + v) + (M 0).m x * (M 1).m b * (u + v) + (M 0).m x * (M 1).m y * v)
    simp only [Mn.m]; ring
  have n (M : Mn) {x : ℕ → ℝ} (h : ∀ i, 0 ≤ x i) : 0 ≤ M.m x := (M.const 0).ge.trans (M.mono fun i _ => h i)
  have x0 := n (M 0) x0; have y0 := n (M 1) y0; have z0 := n (M 2) z0
  --> x0 : 0 ≤ (M 0).m x;  y0 : 0 ≤ (M 1).m y;  z0 : 0 ≤ (M 2).m z
  unfold Ap at p q r
  --> p : |X - (M 0).m x| ≤ (M 0).m a;  q : |Y - (M 1).m y| ≤ (M 1).m b;  r : |Z - (M 2).m z| ≤ (M 2).m c
  rw [Up, e]; clear e
  --> ⊢ w * (X * Y * Z) ≤ w * ((M 0).m x * (M 1).m y * (M 2).m z) + |w| * ((M 0).m a * ((M 1).m y + (M 1).m b) * ((M 2).m z + (M 2).m c) + (M 0).m x * (M 1).m b * ((M 2).m z + (M 2).m c) + (M 0).m x * (M 1).m y * (M 2).m c)
  generalize (M 0).m x = x, (M 1).m y = y, (M 2).m z = z, (M 0).m a = a, (M 1).m b = b, (M 2).m c = c at *
  --> x0✝ : ∀ (i : ℕ), 0 ≤ x✝ i;  y0✝ : ∀ (i : ℕ), 0 ≤ y✝ i;  z0✝ : ∀ (i : ℕ), 0 ≤ z✝ i;  x y z a b c : ℝ
  --> p : |X - x| ≤ a;  q : |Y - y| ≤ b;  r : |Z - z| ≤ c;  x0 : 0 ≤ x;  y0 : 0 ≤ y;  z0 : 0 ≤ z
  --> ⊢ w * (X * Y * Z) ≤ w * (x * y * z) + |w| * (a * (y + b) * (z + c) + x * b * (z + c) + x * y * c)
  rw [← sub_le_iff_le_add', ← mul_sub]
  --> ⊢ w * (X * Y * Z - x * y * z) ≤ |w| * (a * (y + b) * (z + c) + x * b * (z + c) + x * y * c)
  refine (le_abs_self _).trans ?_
  --> ⊢ |w * (X * Y * Z - x * y * z)| ≤ |w| * (a * (y + b) * (z + c) + x * b * (z + c) + x * y * c)
  rw [abs_mul, show X * Y * Z - x * y * z = (X - x) * Y * Z + x * (Y - y) * Z + x * y * (Z - z) by ring]
  --> ⊢ |w| * |(X - x) * Y * Z + x * (Y - y) * Z + x * y * (Z - z)| ≤ …
  gcongr
  --> ⊢ |(X - x) * Y * Z + x * (Y - y) * Z + x * y * (Z - z)| ≤ a * (y + b) * (z + c) + x * b * (z + c) + x * y * c
  refine (abs_add_three _ _ _).trans ?_
  --> ⊢ |(X - x) * Y * Z| + |x * (Y - y) * Z| + |x * y * (Z - z)| ≤ …
  have a0 := (abs_nonneg _).trans p; have b0 := (abs_nonneg _).trans q
  --> a0 : 0 ≤ a;  b0 : 0 ≤ b
  have : |Y| ≤ y + b := by rw [abs_le] at q ⊢; /-> q : -b ≤ Y - y ∧ Y - y ≤ b  ⊢ -(y + b) ≤ Y ∧ Y ≤ y + b -/ constructor <;> linarith
  have : |Z| ≤ z + c := by rw [abs_le] at r ⊢; /-> r : -c ≤ Z - z ∧ Z - z ≤ c  ⊢ -(z + c) ≤ Z ∧ Z ≤ z + c -/ constructor <;> linarith
  simp only [abs_mul, abs_of_nonneg x0, abs_of_nonneg y0]; /-> ⊢ |X - x| * |Y| * |Z| + x * |Y - y| * |Z| + x * y * |Z - z| ≤ … -/ gcongr
end

theorem qn_le {n : ℕ} (hn : n % 2 = 0) {s t : ℝ} (h : t ≤ s) : qn n s ≤ qn n (max 0 t) := by
  rcases n with _ | n
  --> hn : 0 % 2 = 0  ⊢ qn 0 s ≤ qn 0 (max 0 t)
  · simp [qn]
  --> hn : (n + 1) % 2 = 0  ⊢ qn (n + 1) s ≤ qn (n + 1) (max 0 t)
  have d (n : ℕ) (s : ℝ) : HasDerivAt (qn (n + 1)) (-(exp (-s) * (s ^ n / n.factorial))) s := by
    unfold qn
    --> ⊢ HasDerivAt (fun s => exp (-s) * ∑ k ∈ range (n + 1), s ^ k / ↑k.factorial) … s
    induction n with
    --> hn : (n + 1) % 2 = 0
    --> ⊢ HasDerivAt (fun s => exp (-s) * ∑ k ∈ range (0 + 1), s ^ k / ↑k.factorial) (-(exp (-s) * (s ^ 0 / ↑(Nat.factorial 0)))) s
    | zero => simpa using (hasDerivAt_neg s).exp
    | succ n ih =>
      --> ih : HasDerivAt (fun s => exp (-s) * ∑ k ∈ range (n + 1), s ^ k / ↑k.factorial) (-(exp (-s) * (s ^ n / ↑n.factorial))) s
      --> ⊢ HasDerivAt (fun s => exp (-s) * ∑ k ∈ range (n + 1 + 1), s ^ k / ↑k.factorial) (-(exp (-s) * (s ^ (n + 1) / ↑(n + 1).factorial))) s
      simp only [sum_range_succ _ (n + 1), mul_add]
      --> ⊢ HasDerivAt (fun s => exp (-s) * ∑ k ∈ range (n + 1), s ^ k / ↑k.factorial + exp (-s) * (s ^ (n + 1) / ↑(n + 1).factorial)) … s
      refine (ih.add ((hasDerivAt_neg s).exp.mul ((hasDerivAt_pow (n + 1) s).div_const _))).congr_deriv ?_
      --> ⊢ -(exp (-s) * (s ^ n / ↑n.factorial)) + (exp (-s) * -1 * (s ^ (n + 1) / ↑(n + 1).factorial) + exp (-s) * (↑(n + 1) * s ^ (n + 1 - 1) / ↑(n + 1).factorial)) = -…
      simp only [Nat.factorial_succ, Nat.add_sub_cancel]; push_cast; field_simp; /-> ⊢ -(s ^ n * (↑n + 1)) + (-s ^ (n + 1) + s ^ n * (↑n + 1)) = -s ^ (n + 1) -/ ring
  rcases le_total 0 s with s0 | s0
  --> s0 : 0 ≤ s
  · exact antitoneOn_of_hasDerivWithinAt_nonpos (convex_Ici 0) (fun y _ => (d n y).continuousAt.continuousWithinAt)
      (fun y _ => (d n y).hasDerivWithinAt) (fun y hy => by have : 0 ≤ y := interior_subset hy; rw [neg_nonpos]; /-> y : ℝ;  hy : y ∈ interior (Set.Ici 0)  ⊢ 0 ≤ exp (-y) * (y ^ n / ↑n.factorial) -/ positivity)
      (le_max_left 0 t) s0 (max_le s0 h)
  --> s0 : s ≤ 0
  · rw [max_eq_left (h.trans s0)]
    --> ⊢ qn (n + 1) s ≤ qn (n + 1) 0
    exact monotoneOn_of_hasDerivWithinAt_nonneg (convex_Iic 0) (fun y _ => (d n y).continuousAt.continuousWithinAt)
      (fun y _ => (d n y).hasDerivWithinAt) (fun y hy => by
        --> y : ℝ;  hy : y ∈ interior (Set.Iic 0)  ⊢ 0 ≤ -(exp (-y) * (y ^ n / ↑n.factorial))
        have : y ≤ 0 := interior_subset (s := Set.Iic 0) hy
        exact neg_nonneg.2 (mul_nonpos_of_nonneg_of_nonpos (Real.exp_nonneg _)
          (div_nonpos_of_nonpos_of_nonneg ((Nat.odd_iff.2 (by omega)).pow_nonpos this) (by positivity)))) s0 (le_refl (0 : ℝ)) s0

theorem lowT_le {c a u v s : ℝ} {n r : ℕ} (ha : 0 < a) (u0 : 0 ≤ u) (l : u ≤ s) (h : r = 0 ∨ s ≤ v) :
    lowT c n a u v r ≤ c * (s ^ n * exp (-a * s)) := by
  have s0 := u0.trans l
  --> s0 : 0 ≤ s
  unfold lowT; split_ifs with z
  --> z : r = 0  ⊢ -|c| * (↑n.factorial * (2 / a) ^ n * exp (-(a / 2) * u)) ≤ c * (s ^ n * exp (-a * s))
  · refine le_trans ?_ (mul_le_mul_of_nonneg_right (neg_abs_le c) (by positivity))
    --> ⊢ -|c| * (↑n.factorial * (2 / a) ^ n * exp (-(a / 2) * u)) ≤ -|c| * (s ^ n * exp (-a * s))
    refine mul_le_mul_of_nonpos_left ?_ (by simp)
    --> ⊢ s ^ n * exp (-a * s) ≤ ↑n.factorial * (2 / a) ^ n * exp (-(a / 2) * u)
    have := Real.pow_div_factorial_le_exp (a / 2 * s) (by positivity) n
    --> this : (a / 2 * s) ^ n / ↑n.factorial ≤ exp (a / 2 * s)
    calc _ = n.factorial * (2 / a) ^ n * ((a / 2 * s) ^ n / n.factorial * exp (-a * s)) := by
          rw [mul_pow, div_pow, div_pow]; /-> ⊢ s ^ n * exp (-a * s) = ↑n.factorial * (2 ^ n / a ^ n) * (a ^ n / 2 ^ n * s ^ n / ↑n.factorial * exp (-a * s)) -/ field_simp
      _ ≤ n.factorial * (2 / a) ^ n * (exp (a / 2 * s) * exp (-a * s)) := by gcongr
      _ ≤ _ := by rw [← Real.exp_add]; gcongr _ * exp ?_; /-> ⊢ a / 2 * s + -a * s ≤ -(a / 2) * u -/ nlinarith
  --> z : ¬r = 0
  --> ⊢ min (c * (u ^ n * exp (-a * v))) (c * (v ^ n * exp (-a * u))) ≤ c * (s ^ n * exp (-a * s))
  have h := h.resolve_left z
  --> h : s ≤ v
  have v0 := s0.trans h
  --> v0 : 0 ≤ v
  rcases le_total 0 c with c0 | c0
  --> c0 : 0 ≤ c
  · refine (min_le_left _ _).trans ?_; gcongr _ * (?_ ^ _ * exp ?_); /-> ⊢ -a * v ≤ -a * s -/ nlinarith
  --> c0 : c ≤ 0
  · refine (min_le_right _ _).trans (mul_le_mul_of_nonpos_left ?_ c0); gcongr ?_ ^ _ * exp ?_; /-> ⊢ -a * s ≤ -a * u -/ nlinarith
end W
end
end

-- Module One
section
noncomputable section
namespace W
open QM Finset Numerics
variable {F f g σ : Fn}

theorem ae_sphere : ∀ᵐ ω ∂solidAngle, ‖ω‖ = 1 := by
  unfold solidAngle
  rw [ae_map_iff (by unfold direction; exact (by fun_prop : Continuous _).aemeasurable) (measurableSet_eq_fun (by fun_prop) (by fun_prop))]
  exact .of_forall fun p => Sphere.norm_direction _ _

theorem newton0 (hF : Test F) : ∫ y, 1 / ‖y‖ * lap F y = -(4 * Real.pi) * F 0 := …  -- left out, as it's proved elsewhere

theorem kin_self (hF : Trial F) : kin F F = (∫ x, gradSq F x) / 2 := by rw [kin, form₁_self (by fun_prop) hF]; simp

theorem dual (hσ : Rapid σ) (hF : Trial F) : 2 * ip σ F ≤ kin F F + cou σ σ / (2 * Real.pi) := by
  have k {F : Fn} (hF : Test F) : 2 * ip σ F ≤ kin F F + cou σ σ / (2 * Real.pi) := by
    have nw (x) : ∫ y, lap F y / ‖x - y‖ = -(4 * Real.pi) * F x := by
      have t : Test fun y => F (y - -x) := ⟨hF.smooth.comp (by fun_prop), hF.compact.comp_homeomorph (Homeomorph.subRight (-x))⟩
      have := newton0 t
      --> this : ∫ (y : Space), 1 / ‖y‖ * lap (fun y => F (y - -x)) y = -(4 * Real.pi) * F (0 - -x)
      have e (v) (F : Fn) : pd v (fun y => F (y - -x)) = fun y => pd v F (y - -x) := funext fun _ => pd_translate _
      simp only [lap, e] at this
      --> this : ∫ (y : Space), 1 / ‖y‖ * ∑ x_1, pd (unit x_1) (pd (unit x_1) F) (y - -x) = -(4 * Real.pi) * F (0 - -x)
      rw [← integral_add_right_eq_self _ x]
      --> ⊢ ∫ (x_1 : Space), lap F (x_1 + x) / ‖x - (x_1 + x)‖ ∂volume = -(4 * Real.pi) * F x
      simpa [lap, div_eq_inv_mul] using this
    have c (g : Fn) : cou g (fun y => -1 / 2 * lap F y) = 2 * Real.pi * ip g F := by
      simp only [cou, ip, mul_div_assoc, integral_const_mul, nw]; rw [← integral_const_mul]; congr 1; ext; /-> x✝ : Space  ⊢ g x✝ * (-1 / 2 * (-(4 * Real.pi) * F x✝)) = 2 * Real.pi * (g x✝ * F x✝) -/ ring
    have t : 2 * cou σ _ - cou _ _ ≤ cou σ σ := coulomb_tangent_le hσ (hF.lap.rapid.const_mul (-1 / 2))
    --> t : ((2 * cou σ fun x => -1 / 2 * lap F x) - cou (fun x => -1 / 2 * lap F x) fun x => -1 / 2 * lap F x) ≤ cou σ σ
    have l : ip (lap F) F = -2 * kin F F := by
      rw [kin_self hF.trial, ip_comm, ip]; simp only [lap, gradSq, mul_sum]
      --> ⊢ ∫ (x : Space), ∑ i, F x * pd (unit i) (pd (unit i) F) x = -2 * ((∫ (x : Space), ∑ k, pd (unit k) F x ^ 2) / 2)
      rw [integral_finsetSum _ fun k _ => by fun_prop, integral_finsetSum _ fun k _ => by fun_prop]
      --> ⊢ ∑ i, ∫ (a : Space), F a * pd (unit i) (pd (unit i) F) a = -2 * ((∑ i, ∫ (a : Space), pd (unit i) F a ^ 2) / 2)
      simp only [by_parts hF.tempered (hF.pd _).trial, sum_neg_distrib, sq]; /-> ⊢ -∑ x, ∫ (x_1 : Space), pd (unit x) F x_1 * pd (unit x) F x_1 = -2 * ((∑ x, ∫ (a : Space), pd (unit x) F a * pd (unit x) F a) / 2) -/ ring
    rw [c, c, ip_smul, l] at t
    --> t : 2 * (2 * Real.pi * ip σ F) - 2 * Real.pi * (-1 / 2 * (-2 * kin F F)) ≤ cou σ σ
    rw [← sub_le_iff_le_add', le_div_iff₀ (by positivity)]; /-> ⊢ (2 * ip σ F - kin F F) * (2 * Real.pi) ≤ cou σ σ -/ linarith
  obtain ⟨G, hG⟩ := hF.exists_approximates
  --> G : ℕ → Space → ℝ;  hG : Approximates G F
  exact le_of_tendsto_of_tendsto' ((hG.value.integral_mul hσ.weight).const_mul 2)
    ((hG.tendsto_form₁ hG (by fun_prop : Weight fun _ : Space => (0 : ℝ))).add_const _) fun n => k (hG.test n)

def ps (s : ℕ) (f : Fn) : Fn := fun x => 1 / 2 * (f x + (-1) ^ s * f (rfl3 x))
theorem trial_rfl (hf : Trial f) : Trial fun x => f (rfl3 x) := hf.comp (Proper.equiv rflE.toContinuousLinearEquiv)
theorem trial_ps (s) (hf : Trial f) : Trial (ps s f) := (hf.add ((trial_rfl hf).const_mul _)).const_mul _
theorem sg_sq (s : ℕ) : (-1 : ℝ) ^ s * (-1) ^ s = 1 := by rw [← mul_pow]; simp
theorem par_ps (s) (f : Fn) : Par s (ps s f) := fun x => by
  --> ⊢ ps s f (rfl3 x) = (-1) ^ s * ps s f x
  simp only [ps, rfl3_rfl3]; /-> ⊢ 1 / 2 * (f (rfl3 x) + (-1) ^ s * f x) = (-1) ^ s * (1 / 2 * (f x + (-1) ^ s * f (rfl3 x))) -/ linear_combination (-1 / 2 * f (rfl3 x)) * sg_sq s
theorem Par.ps {s} (h : Par s f) : ps s f = f := funext fun x => by
  --> ⊢ W.ps s f x = f x
  simp only [W.ps, h x]; /-> ⊢ 1 / 2 * (f x + (-1) ^ s * ((-1) ^ s * f x)) = f x -/ linear_combination (1 / 2 * f x) * sg_sq s
theorem Bil.smul {B} (b : Bil B) (a : ℝ) (hf : Trial f) (hg : Trial g) : B (fun x => a * f x) g = a * B f g := by
  have := b.lin 1 (fun _ => a) (fun _ => f) g (fun _ => hf) hg
  --> this : B (lc 1 (fun x => a) fun x => f) g = ∑ i ∈ range 1, a * B f g
  unfold lc at this; /-> this : B (fun x => ∑ i ∈ range 1, (fun x => a) i * (fun x => f) i x) g = ∑ i ∈ range 1, a * B f g -/ simpa using this

/-- The form is unchanged by the reflection. -/
structure RBil (B : Fn → Fn → ℝ) : Prop extends Bil B where
  inv : ∀ f g, Trial f → Trial g → B (fun x => f (rfl3 x)) (fun x => g (rfl3 x)) = B f g
theorem RBil.flip {B s} (b : RBil B) (hf : Trial f) (hg : Trial g) (p : Par s g) :
    (-1) ^ s * B (fun x => f (rfl3 x)) g = B f g := by
  rw [← b.inv f g hf hg, b.symm _ _ (trial_rfl hf) (trial_rfl hg), funext p, b.smul _ hg (trial_rfl hf), b.symm _ _ hg (trial_rfl hf)]
theorem RBil.ps {B s} (b : RBil B) (hf : Trial f) (hg : Trial g) (p : Par s g) : B (ps s f) g = B f g := by
  unfold W.ps
  --> ⊢ B (fun x => 1 / 2 * (f x + (-1) ^ s * f (rfl3 x))) g = B f g
  rw [b.smul _ (hf.add ((trial_rfl hf).const_mul _)) hg, b.add _ hf (trial_rfl hf) hg, b.flip hf hg p]; /-> ⊢ 1 / 2 * (B f g + B f g) = B f g -/ ring
theorem RBil.ps2 {B} (b : RBil B) (s) (hf : Trial f) (hg : Trial g) :
    B (W.ps s f) (W.ps s g) = (B f g + (-1) ^ s * B (fun x => f (rfl3 x)) g) / 2 := by
  rw [b.symm _ _ (trial_ps _ hf) (trial_ps _ hg), b.ps hg (trial_ps _ hf) (par_ps _ _), b.symm _ _ hg (trial_ps _ hf)]
  --> ⊢ B (W.ps s f) g = (B f g + (-1) ^ s * B (fun x => f (rfl3 x)) g) / 2
  unfold W.ps
  --> ⊢ B (fun x => 1 / 2 * (f x + (-1) ^ s * f (rfl3 x))) g = (B f g + (-1) ^ s * B (fun x => f (rfl3 x)) g) / 2
  rw [b.smul _ (hf.add ((trial_rfl hf).const_mul _)) hg, b.add _ hf (trial_rfl hf) hg]; /-> ⊢ 1 / 2 * (B f g + (-1) ^ s * B (fun x => f (rfl3 x)) g) = (B f g + (-1) ^ s * B (fun x => f (rfl3 x)) g) / 2 -/ ring
theorem RBil.zero {B} (b : RBil B) (hf : Trial f) (hg : Trial g) (p : Par 0 f) (q : Par 1 g) : B f g = 0 := by
  have := b.flip hf hg q
  --> this : (-1) ^ 1 * B (fun x => f (rfl3 x)) g = B f g
  rw [show (fun x => f (rfl3 x)) = f from funext fun x => by simpa using p x] at this; /-> this : (-1) ^ 1 * B f g = B f g -/ linarith
theorem RBil.split {B} (b : RBil B) {f g : ℕ → Fn} (hf : ∀ s, Trial (f s)) (hg : ∀ s, Trial (g s))
    (p : ∀ s < 2, Par s (f s)) (q : ∀ s < 2, Par s (g s)) :
    B (fun x => f 0 x + f 1 x) (fun x => g 0 x + g 1 x) = B (f 0) (g 0) + B (f 1) (g 1) := by
  have a {f g h : Fn} (hf : Trial f) (hg : Trial g) (hh : Trial h) := b.add 1 hf hg hh
  --> a : ∀ {f g h : Space → ℝ}, Trial f → Trial g → Trial h → B (fun x => f x + 1 * g x) h = B f h + 1 * B g h
  simp only [one_mul] at a
  --> a : ∀ {f g h : Space → ℝ}, Trial f → Trial g → Trial h → B (fun x => f x + g x) h = B f h + B g h
  have t := (hg 0).add (hg 1)
  --> t : Trial fun x => g 0 x + g 1 x
  rw [a (hf 0) (hf 1) t, b.symm _ _ (hf 0) t, b.symm _ _ (hf 1) t, a (hg 0) (hg 1) (hf 0), a (hg 0) (hg 1) (hf 1),
    b.zero (hg 0) (hf 1) (q 0 (by simp)) (p 1 (by simp)), b.symm _ _ (hg 1) (hf 0), b.zero (hf 0) (hg 1) (p 0 (by simp)) (q 1 (by simp)),
    b.symm _ _ (hg 0) (hf 0), b.symm _ _ (hg 1) (hf 1)]; /-> ⊢ B (f 0) (g 0) + 0 + (0 + B (f 1) (g 1)) = B (f 0) (g 0) + B (f 1) (g 1) -/ ring
theorem rb_ip : RBil ip := ⟨bil_ip, fun f g _ _ => int_rfl fun x => f x * g x⟩
theorem rb_cou : RBil cou := ⟨bil_cou, fun f g _ _ => cou_rfl f g⟩
theorem rb_pot {v : Fn} (hv : Slow v) (p : Par 0 v) : RBil (pot v) :=
  ⟨bil_pot hv, fun f g _ _ => by simpa [p _, pot] using int_rfl fun x => v x * (f x * g x)⟩
theorem rb_kin : RBil kin := by
  refine ⟨bil_kin, fun f g _ _ => ?_⟩
  --> f g : Space → ℝ;  x✝¹ : Trial f;  x✝ : Trial g
  --> ⊢ (kin (fun x => f (rfl3 x)) fun x => g (rfl3 x)) = kin f g
  have d (f : Fn) (k : Fin 3) (x) : pd (unit k) (fun x => f (rfl3 x)) x = (if k = 2 then -1 else 1) * pd (unit k) f (rfl3 x) := by
    have := rflE.toContinuousLinearEquiv.comp_right_fderiv (f := f) (x := x)
    --> this : fderiv ℝ (f ∘ ⇑↑rflE) x = fderiv ℝ f (↑rflE x) ∘SL ↑↑rflE
    have e : rfl3 (unit k) = (if k = 2 then -1 else 1 : ℝ) • unit k := by ext j; /-> j : Fin 3  ⊢ (rfl3 (unit k)).ofLp j = ((if k = 2 then -1 else 1) • unit k).ofLp j -/ fin_cases k <;> fin_cases j <;> simp [unit]
    rw [pd, pd, ← smul_eq_mul, ← map_smul, ← e]
    --> ⊢ (fderiv ℝ (fun x => f (rfl3 x)) x) (unit k) = (fderiv ℝ f (rfl3 x)) (rfl3 (unit k))
    exact congrArg (· (unit k)) this
  unfold kin form₁
  --> ⊢ ∫ (x : Space), ∑ k, pd (unit k) (fun x => f (rfl3 x)) x * pd (unit k) (fun x => g (rfl3 x)) x / 2 + (fun x => 0) x * ((fun x => f (rfl3 x)) x * (fun x => g (rfl3 x)) x) = ∫ (x : Space), ∑ k, pd (unit k) f x * pd (unit k) g x / 2 + (fun x => 0) x * (f x * g x)
  rw [← int_rfl]; congr 1; ext x
  --> x : Space
  --> ⊢ ∑ k, pd (unit k) (fun x => f (rfl3 x)) (rfl3 x) * pd (unit k) (fun x => g (rfl3 x)) (rfl3 x) / 2 + (fun x => 0) (rfl3 x) * ((fun x => f (rfl3 x)) (rfl3 x) * (fun x => g (rfl3 x)) (rfl3 x)) = …
  simp [d, Fin.sum_univ_three]

theorem gs_rfl (a A x) : gs a A (rfl3 x) = gs a (rfl3 A) x := by rw [gs, ← norm_rfl, rfl3_rfl3]; /-> ⊢ Real.exp (-a * ‖x - rfl3 A‖ ^ 2) = gs a (rfl3 A) x -/ rfl

theorem lattice {n : ℕ} {c a : ℕ → ℝ} {A : ℕ → Space} {κ : ℝ} (ha : ∀ j, 0 < a j) (hc : ∀ j < n, 0 ≤ c j)
    (le : ∀ x, lc n c (fun j => ps 0 (gs (a j) (A j))) x ≤ κ) (hF : Trial F) :
    pot (lc n (fun j => c j * a j) fun j => ps 0 (gs (a j) (A j))) F F -
      ∑ s ∈ range 2, ∑ j ∈ range n, c j * a j * √(a j / PI) ^ 3 * ip (ps s (gs (a j) (A j))) F ^ 2 ≤ κ * kin F F := by
  have one {a : ℝ} (ha : 0 < a) (A) : a * ip (gs a A) (fun x => F x * F x) - a * √(a / PI) ^ 3 * ip (gs a A) F ^ 2 ≤
      ip (gs a A) (gradSq F) / 2 := by
    have := gaussian_poincare ha A 1 hF
    --> this : (2 * a * ↑1 * ∫ (x : Space), Real.exp (-a * ‖x - A‖ ^ 2) * F x ^ 2) - ∑ m ∈ shellsBelow 1, 2 * a * (↑1 - ↑(m 0) - ↑(m 1) - ↑(m 2)) * (∫ (x : Space), oscillatorState (fun x => a) A m x * Real.exp (-(a / 2) * ‖x - A‖ ^ 2) * F x) ^ 2 ≤ ∫ (x : Space), Real.exp (-a * ‖x - A‖ ^ 2) * gradSq F x
    have e (x) : oscillatorState (fun _ => a) A ![0, 0, 0] x * Real.exp (-(a / 2) * ‖x - A‖ ^ 2) * F x =
        √(√(a / PI)) ^ 3 * (gs a A x * F x) := by
      have : gs a A x = gs (a / 2) A x * Real.exp (-(a / 2) * ‖x - A‖ ^ 2) := by rw [gs, gs, ← Real.exp_add]; congr 1; /-> ⊢ -a * ‖x - A‖ ^ 2 = -(a / 2) * ‖x - A‖ ^ 2 + -(a / 2) * ‖x - A‖ ^ 2 -/ ring
      rw [this, gs_eq]; simp only [oscillatorState, Fin.prod_univ_three, PI]
      simp [oscillatorMode, -Real.sqrt_div', -Real.sqrt_div]; ring
    --> e : ∀ (x : Space), oscillatorState (fun x => a) A ![0, 0, 0] x * Real.exp (-(a / 2) * ‖x - A‖ ^ 2) * F x = √√(a / PI) ^ 3 * (gs a A x * F x)
    simp only [sum_shellsBelow, sum_range_one, Nat.sub_zero, e, integral_const_mul] at this
    --> this : … - 2 * a * (↑1 - ↑(![0, 0, 0] 0) - ↑(![0, 0, 0] 1) - ↑(![0, 0, 0] 2)) * (√√(a / PI) ^ 3 * ∫ (a_1 : Space), gs a A a_1 * F a_1) ^ 2 ≤ …
    rw [mul_pow, pow_right_comm, Real.sq_sqrt (Real.sqrt_nonneg _)] at this
    --> this : … - … * (√(a / PI) ^ 3 * (∫ (a_1 : Space), gs a A a_1 * F a_1) ^ 2) ≤ …
    simp only [ip, gs, ← sq] at this ⊢
    --> this : … - … * (√(a / PI) ^ 3 * (∫ (a_1 : Space), Real.exp (-a * ‖a_1 - A‖ ^ 2) * F a_1) ^ 2) ≤ …
    --> ⊢ (a * ∫ (x : Space), Real.exp (-a * ‖x - A‖ ^ 2) * F x ^ 2) - a * √(a / PI) ^ 3 * (∫ (x : Space), Real.exp (-a * ‖x - A‖ ^ 2) * F x) ^ 2 ≤ (∫ (x : Space), Real.exp (-a * ‖x - A‖ ^ 2) * gradSq F x) / 2
    simp only [Matrix.cons_val, Matrix.cons_val_zero, Matrix.cons_val_one, Nat.cast_zero, Nat.cast_one] at this
    --> this : (2 * a * 1 * …) - 2 * a * (1 - 0 - 0 - 0) * … ≤ …
    linarith
  have r (j) := (trial_ps 0 (trial_gs (ha j) (A j))).rapid
  --> r : ∀ (j : ℕ), Rapid (ps 0 (gs (a j) (A j)))
  have r1 : Rapid (gradSq F) := Rapid.gradSq hF
  have r2 : Rapid fun x => F x * F x := by fun_prop
  have : ip (lc n c fun j => ps 0 (gs (a j) (A j))) (gradSq F) ≤ κ * ∫ x, gradSq F x := by
    rw [← integral_const_mul]
    --> ⊢ ip (lc n c fun j => ps 0 (gs (a j) (A j))) (gradSq F) ≤ ∫ (a : Space), κ * gradSq F a
    exact integral_mono ((rapid_lc r).mul_slow r1.slow).integrable (r1.integrable.const_mul _) fun x =>
      mul_le_mul_of_nonneg_right (le x) (by unfold gradSq; /-> x : Space  ⊢ 0 ≤ ∑ k, pd (unit k) F x ^ 2 -/ positivity)
  rw [kin_self hF, ← mul_div_assoc]
  --> ⊢ … ≤ (κ * ∫ (x : Space), gradSq F x) / 2
  refine le_trans ?_ (div_le_div_of_nonneg_right this zero_le_two)
  --> ⊢ … ≤ ip (lc n c fun j => ps 0 (gs (a j) (A j))) (gradSq F) / 2
  rw [pot_ip', ip_lc r r2, ip_lc r r1, sum_comm, ← sum_sub_distrib, sum_div]
  --> ⊢ ∑ x ∈ range n, ((c x * a x * ip (ps 0 (gs (a x) (A x))) fun x => F x * F x) - ∑ x_1 ∈ range 2, c x * a x * √(a x / PI) ^ 3 * ip (ps x_1 (gs (a x) (A x))) F ^ 2) ≤ ∑ i ∈ range n, c i * ip (ps 0 (gs (a i) (A i))) (gradSq F) / 2
  refine sum_rle fun j hj => ?_
  --> j : ℕ;  hj : j < n
  --> ⊢ (c j * a j * ip (ps 0 (gs (a j) (A j))) fun x => F x * F x) - ∑ x ∈ range 2, c j * a j * √(a j / PI) ^ 3 * ip (ps x (gs (a j) (A j))) F ^ 2 ≤ c j * ip (ps 0 (gs (a j) (A j))) (gradSq F) / 2
  have e (s) {g : Fn} (hg : Rapid g) : ip (ps s (gs (a j) (A j))) g = 1 / 2 * (ip (gs (a j) (A j)) g + (-1) ^ s * ip (gs (a j) (rfl3 (A j))) g) := by
    unfold ps; simp only [gs_rfl]
    --> ⊢ ip (fun x => 1 / 2 * (gs (a j) (A j) x + (-1) ^ s * gs (a j) (rfl3 (A j)) x)) g = …
    rw [ip_smul, ip_add (trial_gs (ha j) _).rapid ((trial_gs (ha j) _).rapid.const_mul _) hg, ip_smul]
  rw [sum2, e _ r1, e _ r2, e _ hF.rapid, e _ hF.rapid]
  linarith [mul_le_mul_of_nonneg_left (add_le_add (one (ha j) (A j)) (one (ha j) (rfl3 (A j)))) (hc j hj)]
end W
end
end

-- Module Kern
section
noncomputable section
namespace W
open QM Finset Numerics
open Real (exp)

def dif (n : ℕ) (f : ℕ → ℝ) (F : ℝ) (c : ℕ) : ℝ := (if c < n then f c else F) - if c = 0 then 0 else f (c - 1)
theorem dif_congr {n c : ℕ} {f g : ℕ → ℝ} {F G : ℝ} (hc : c < n + 1) (h : ∀ c < n, f c = g c) (e : F = G) : dif n f F c = dif n g G c := by
  unfold dif; /-> ⊢ ((if c < n then f c else F) - if c = 0 then 0 else f (c - 1)) = (if c < n then g c else G) - if c = 0 then 0 else g (c - 1) -/ congr 1 <;> split_ifs <;> first | rfl | exact e | exact h _ (by omega)
structure Ax where
  n : ℕ
  (lo hi : ℕ → ℝ)
namespace Ax
variable (X : Ax) {c : ℕ}
def OK : Prop := ∀ c < X.n, X.lo c ≤ X.hi c ∧ X.lo c ≤ X.lo (c - 1) ∧ X.hi (c - 1) ≤ X.hi c
def ind (c : ℕ) : ℝ → ℝ := (Set.Icc (X.lo c) (X.hi c)).indicator 1
def I (c : ℕ) (z : ℝ) : ℝ := dif X.n (fun c => X.ind c z) 1 c
theorem ind01 (c z) : 0 ≤ X.ind c z ∧ X.ind c z ≤ 1 := by unfold ind Set.indicator; /-> ⊢ (0 ≤ if z ∈ Set.Icc (X.lo c) (X.hi c) then 1 z else 0) ∧ (if z ∈ Set.Icc (X.lo c) (X.hi c) then 1 z else 0) ≤ 1 -/ split_ifs <;> simp
theorem slow_I (c) : Slow (X.I c) := by
  have m (c) : Measurable (X.ind c) := measurable_const.indicator measurableSet_Icc
  refine .of_bounded (by unfold I dif; split_ifs <;> fun_prop) 1 fun z => ?_
  --> z : ℝ  ⊢ |X.I c z| ≤ 1
  have := X.ind01 c z; have := X.ind01 (c - 1) z
  --> this✝ : 0 ≤ X.ind c z ∧ X.ind c z ≤ 1;  this : 0 ≤ X.ind (c - 1) z ∧ X.ind (c - 1) z ≤ 1
  unfold I dif; rw [abs_le]; /-> ⊢ (-1 ≤ (if c < X.n then (fun c => X.ind c z) c else 1) - if c = 0 then 0 else (fun c => X.ind c z) (c - 1)) ∧ ((if c < X.n then (fun c => X.ind c z) c else 1) - if c = 0 then 0 else (fun c => X.ind c z) (c - 1)) ≤ 1 -/ split_ifs <;> constructor <;> linarith
theorem sum_I (z) : ∑ c ∈ range (X.n + 1), X.I c z = 1 := by
  have := sum_range_sub (fun c => if c = 0 then 0 else if c - 1 < X.n then X.ind (c - 1) z else 1) (X.n + 1)
  --> this : ∑ i ∈ range (X.n + 1), ((if i + 1 = 0 then 0 else if i + 1 - 1 < X.n then X.ind (i + 1 - 1) z else 1) - if i = 0 then 0 else if i - 1 < X.n then X.ind (i - 1) z else 1) = (if X.n + 1 = 0 then 0 else if X.n + 1 - 1 < X.n then X.ind (X.n + 1 - 1) z else 1) - if 0 = 0 then 0 else if 0 - 1 < X.n then X.ind (0 - 1) z else 1
  refine Eq.trans (sum_rc fun c hc => ?_) (this.trans (by simp))
  --> c : ℕ;  hc : c < X.n + 1
  --> ⊢ X.I c z = (if c + 1 = 0 then 0 else if c + 1 - 1 < X.n then X.ind (c + 1 - 1) z else 1) - if c = 0 then 0 else if c - 1 < X.n then X.ind (c - 1) z else 1
  rcases c with _ | c
  --> hc : 0 < X.n + 1
  --> ⊢ X.I 0 z = (if 0 + 1 = 0 then 0 else if 0 + 1 - 1 < X.n then X.ind (0 + 1 - 1) z else 1) - if 0 = 0 then 0 else if 0 - 1 < X.n then X.ind (0 - 1) z else 1
  · simp [I, dif]
  --> hc : c + 1 < X.n + 1
  --> ⊢ X.I (c + 1) z = (if c + 1 + 1 = 0 then 0 else if c + 1 + 1 - 1 < X.n then X.ind (c + 1 + 1 - 1) z else 1) - if c + 1 = 0 then 0 else …
  · simp [I, dif, (by omega : c < X.n)]
variable {X}
theorem I_nonneg (h : X.OK) (c z) : 0 ≤ X.I c z := by
  have a := X.ind01 c z; have b := X.ind01 (c - 1) z
  --> a : 0 ≤ X.ind c z ∧ X.ind c z ≤ 1;  b : 0 ≤ X.ind (c - 1) z ∧ X.ind (c - 1) z ≤ 1
  unfold I dif; split_ifs with p <;> try linarith
  --> p : c < X.n;  h✝ : ¬c = 0  ⊢ 0 ≤ (fun c => X.ind c z) c - (fun c => X.ind c z) (c - 1)
  exact sub_nonneg.2 (Set.indicator_le_indicator_of_subset (Set.Icc_subset_Icc (h c p).2.1 (h c p).2.2) (fun _ => zero_le_one) z)
theorem int_dif {n c : ℕ} {g : ℕ → ℝ → ℝ} {f : ℝ → ℝ} (hf : Integrable f) (hg : ∀ c, Integrable fun z => g c z * f z) :
    ∫ z, dif n (fun c => g c z) 1 c * f z = dif n (fun c => ∫ z, g c z * f z) (∫ z, f z) c := by
  unfold dif; split_ifs <;> simp only [sub_zero, sub_mul, one_mul]
  --> h✝¹ : c < n;  h✝ : ¬c = 0
  --> ⊢ ∫ (z : ℝ), g c z * f z - g (c - 1) z * f z = (∫ (z : ℝ), g c z * f z) - ∫ (z : ℝ), g (c - 1) z * f z
  exacts [integral_sub (hg _) (hg _), integral_sub hf (hg _)]
theorem int_I (h : X.OK) (hc : c < X.n + 1) {f : ℝ → ℝ} (hf : Integrable f) :
    ∫ z, X.I c z * f z = dif X.n (fun c => ∫ z in X.lo c..X.hi c, f z) (∫ z, f z) c := by
  have e (c) : (fun z => X.ind c z * f z) = (Set.Icc (X.lo c) (X.hi c)).indicator f := by
    ext z; unfold ind Set.indicator; /-> z : ℝ  ⊢ (if z ∈ Set.Icc (X.lo c) (X.hi c) then 1 z else 0) * f z = if z ∈ Set.Icc (X.lo c) (X.hi c) then f z else 0 -/ split_ifs <;> simp
  unfold I
  --> ⊢ ∫ (z : ℝ), dif X.n (fun c => X.ind c z) 1 c * f z = …
  rw [int_dif hf fun c => e c ▸ hf.indicator measurableSet_Icc]
  --> ⊢ dif X.n (fun c => ∫ (z : ℝ), X.ind c z * f z) (∫ (z : ℝ), f z) c = …
  exact dif_congr hc (fun c hc => by
    --> hc✝ : c✝ < X.n + 1;  hc : c < X.n  ⊢ ∫ (z : ℝ), X.ind c z * f z = ∫ (z : ℝ) in X.lo c..X.hi c, f z
    rw [e, integral_indicator measurableSet_Icc, intervalIntegral.integral_of_le (h c hc).1, integral_Icc_eq_integral_Ioc]) rfl
def E (X : Ax) (q : ℝ) (c : ℕ) (x : ℝ) : ℝ :=
  dif X.n (fun c => erf (√q * (X.hi c - x)) / 2 - erf (√q * (X.lo c - x)) / 2) 1 c
variable {q : ℝ}
theorem erf_int (hq : 0 < q) (lo hi x : ℝ) :
    √(q / PI) * ∫ z in lo..hi, exp (-q * (z - x) ^ 2) = erf (√q * (hi - x)) / 2 - erf (√q * (lo - x)) / 2 := by
  have := iv_eq hq 0 0 x lo hi
  --> this : ∫ (x_1 : ℝ) in lo..hi, pr 0 0 x q x x_1 = iv 0 0 q (lo - x) (hi - x)
  simp only [pr, he_zero, one_mul] at this
  --> this : ∫ (x_1 : ℝ) in lo..hi, exp (-q * (x_1 - x) ^ 2) = iv 0 0 q (lo - x) (hi - x)
  rw [this, iv, ivr, if_pos rfl, PI, Real.sqrt_div hq.le, Real.sqrt_div Real.pi_pos.le]; /-> ⊢ √q / √Real.pi * (√Real.pi / √q / 2 * (erf (√q * (hi - x)) - erf (√q * (lo - x)))) = … -/ field_simp
theorem E_eq (h : X.OK) (hc : c < X.n + 1) (hq : 0 < q) (x : ℝ) : √(q / PI) * ∫ z, X.I c z * exp (-q * (z - x) ^ 2) = X.E q c x := by
  have : √(q / PI) * ∫ z, exp (-q * (z - x) ^ 2) = 1 := by
    rw [integral_sub_right_eq_self (fun x => exp (-q * x ^ 2)), integral_gaussian, PI, Real.sqrt_div hq.le, Real.sqrt_div Real.pi_pos.le]; /-> ⊢ √q / √Real.pi * (√Real.pi / √q) = 1 -/ field_simp
  rw [int_I h hc (trial_g1 hq x).integrable, dif, mul_sub, mul_ite, mul_ite, this, erf_int hq, erf_int hq, mul_zero]; /-> ⊢ ((if c < X.n then erf (√q * (X.hi c - x)) / 2 - erf (√q * (X.lo c - x)) / 2 else 1) - if c = 0 then 0 else erf (√q * (X.hi (c - 1) - x)) / 2 - erf (√q * (X.lo (c - 1) - x)) / 2) = X.E q c x -/ rfl
theorem E_nonneg (h : X.OK) (hc : c < X.n + 1) (hq : 0 < q) (x : ℝ) : 0 ≤ X.E q c x := by
  rw [← E_eq h hc hq]; /-> ⊢ 0 ≤ √(q / PI) * ∫ (z : ℝ), X.I c z * exp (-q * (z - x) ^ 2) -/ exact mul_nonneg (Real.sqrt_nonneg _) (integral_nonneg fun z => mul_nonneg (I_nonneg h _ _) (Real.exp_nonneg _))
theorem slow_erf (q e : ℝ) : Slow fun x : ℝ => erf (q * (e - x)) / 2 := by
  refine Slow.div_const (.of_bounded (erf_mono.measurable.comp (by fun_prop)) 1 fun x => abs_le.2 ⟨?_, erf_le _⟩) _
  --> x : ℝ  ⊢ -1 ≤ (erf ∘ fun x => q * (e - x)) x
  have := erf_le (-(q * (e - x))); rw [erf_neg] at this; simp only [Function.comp]; /-> this : -erf (q * (e - x)) ≤ 1  ⊢ -1 ≤ erf (q * (e - x)) -/ linarith
theorem slow_E (X : Ax) (q c) : Slow (X.E q c) := by
  have k (c) := (slow_erf √q (X.hi c)).sub (slow_erf √q (X.lo c))
  --> k : ∀ (c : ℕ), Slow fun x => erf (√q * (X.hi c - x)) / 2 - erf (√q * (X.lo c - x)) / 2
  unfold E dif; /-> ⊢ Slow fun x => (if c < X.n then (fun c => erf (√q * (X.hi c - x)) / 2 - erf (√q * (X.lo c - x)) / 2) c else 1) - if c = 0 then 0 else (fun c => erf (√q * (X.hi c - x)) / 2 - erf (√q * (X.lo c - x)) / 2) (c - 1) -/ refine Slow.sub (E := ℝ) ?_ ?_ <;> split_ifs <;> first | exact k _ | exact .const _
theorem ful_eq {p : ℝ} (hp : 0 < p) (n P) : ∫ x, pr n 0 P p P x = ful n p := by
  simpa [gk, gp, hp.ne', ful, PI] using int_pr_g (a := p) (c := 0) (by simpa) n 0 P P P
theorem int_E (h : X.OK) (hc : c < X.n + 1) (hq : 0 < q) {p : ℝ} (hp : 0 < p) (n P) :
    ∫ x, X.E q c x * pr n 0 P p P x = dif X.n (fun c => cnv n p q (X.lo c - P) (X.hi c - P)) (ful n p) c := by
  have t := trial_pr hp n 0 P P
  --> t : Trial (pr n 0 P p P)
  unfold E
  --> ⊢ ∫ (x : ℝ), dif X.n (fun c => erf (√q * (X.hi c - x)) / 2 - erf (√q * (X.lo c - x)) / 2) 1 c * pr n 0 P p P x = …
  rw [int_dif t.integrable fun c => (t.rapid.slow_mul ((slow_erf _ _).sub (slow_erf _ _))).integrable]
  --> ⊢ dif X.n (fun c => ∫ (z : ℝ), (erf (√q * (X.hi c - z)) / 2 - erf (√q * (X.lo c - z)) / 2) * pr n 0 P p P z) (∫ (z : ℝ), pr n 0 P p P z) c = …
  refine dif_congr hc (fun c hc => ?_) (ful_eq hp n P)
  --> hc✝ : c✝ < X.n + 1;  hc : c < X.n  ⊢ … = cnv n p q (X.lo c - P) (X.hi c - P)
  simp only [← erf_int hq, mul_assoc, integral_const_mul, cnv]; congr 1
  --> ⊢ ∫ (a : ℝ), (∫ (z : ℝ) in X.lo c..X.hi c, exp (-q * (z - a) ^ 2)) * pr n 0 P p P a = √(PI / (p + q)) * ((q / (p + q)) ^ n * iv n ((0 - 1 / (2 * (p + q))) / (q / (p + q)) ^ 2) (p * (q / (p + q))) (X.lo c - P) (X.hi c - P))
  simp only [intervalIntegral.integral_of_le (h c hc).1, ← integral_mul_const]
  --> ⊢ ∫ (a : ℝ), ∫ (a_1 : ℝ) in Set.Ioc (X.lo c) (X.hi c), exp (-q * (a_1 - a) ^ 2) * pr n 0 P p P a ∂volume = …
  rw [integral_integral_swap, ← intervalIntegral.integral_of_le (h c hc).1]
  --> ⊢ ∫ (x : ℝ) in X.lo c..X.hi c, ∫ (x_1 : ℝ), exp (-q * (x - x_1) ^ 2) * pr n 0 P p P x_1 = …
  · have this (z) : ∫ x, exp (-q * (z - x) ^ 2) * pr n 0 P p P x = ∫ x, pr n 0 P p P x * exp (-q * (x - z) ^ 2) := by
      congr 1; ext x; /-> x : ℝ  ⊢ exp (-q * (z - x) ^ 2) * pr n 0 P p P x = pr n 0 P p P x * exp (-q * (x - z) ^ 2) -/ rw [mul_comm, ← neg_sub x, neg_sq]
    simp only [this, conv_eq hp hq, sub_self, zero_div, add_zero]
    --> ⊢ ∫ (x : ℝ) in X.lo c..X.hi c, √(PI / (p + q)) * (q / (p + q)) ^ n * pr n … P (p * (q / (p + q))) P x = √(PI / (p + q)) * ((q / (p + q)) ^ n * iv n ((0 - 1 / (2 * (p + q))) / (q / (p + q)) ^ 2) (p * (q / (p + q))) (X.lo c - P) (X.hi c - P))
    rw [intervalIntegral.integral_const_mul, iv_eq (by positivity), mul_assoc]
  --> ⊢ Integrable (Function.uncurry fun a a_1 => …) (volume.prod (volume.restrict (Set.Ioc (X.lo c) (X.hi c))))
  · have := t.continuous
    --> this : Continuous (pr n 0 P p P)
    refine (t.integrable.norm.mul_prod (integrable_const (1 : ℝ))).mono' (Continuous.aestronglyMeasurable (by unfold Function.uncurry; /-> ⊢ Continuous fun a => (fun a a_1 => exp (-q * (a_1 - a) ^ 2) * pr n 0 P p P a) a.1 a.2 -/ fun_prop))
      (.of_forall fun z => ?_)
    --> z : ℝ × ℝ
    --> ⊢ ‖Function.uncurry (fun a a_1 => exp (-q * (a_1 - a) ^ 2) * pr n 0 P p P a) z‖ ≤ ‖pr n 0 P p P z.1‖ * 1
    rw [Function.uncurry, norm_mul, mul_comm, Real.norm_eq_abs (exp _), Real.abs_exp]; gcongr
    --> ⊢ exp (-q * (z.2 - z.1) ^ 2) ≤ 1
    exact Real.exp_le_one_iff.2 (by nlinarith [sq_nonneg (z.2 - z.1)])
theorem I_even (h : ∀ c < X.n, X.lo c = -X.hi c) (hc : c < X.n + 1) (z) : X.I c (-z) = X.I c z :=
  dif_congr hc (fun c hc => by simp only [ind, Set.indicator, Set.mem_Icc, h c hc, ← abs_le, abs_neg, Pi.one_apply]) rfl
theorem E_even (h : ∀ c < X.n, X.lo c = -X.hi c) (hc : c < X.n + 1) (z) : X.E q c (-z) = X.E q c z :=
  dif_congr hc (fun c hc => by
    --> ⊢ erf (√q * (X.hi c - -z)) / 2 - erf (√q * (X.lo c - -z)) / 2 = erf (√q * (X.hi c - z)) / 2 - erf (√q * (X.lo c - z)) / 2
    rw [h c hc, show √q * (-X.hi c - -z) = -(√q * (X.hi c - z)) by ring, show √q * (-X.hi c - z) = -(√q * (X.hi c - -z)) by ring,
      erf_neg, erf_neg]; ring) rfl
def difE (n : ℕ) (e : ℕ → ℝ) (f : ℝ → ℝ) (c : ℕ) : ℝ :=
  if c ≠ 0 ∧ c < n ∧ e c = e (c - 1) then 0 else (if c < n then f (e c) else 0) + if c = 0 then 0 else f (e (c - 1))
theorem ap_E {g d h e M x} (L : Loc g d h e M x) (X : Ax) (q c) : Ap M (X.E q c x) (fun i => X.E q c (g i)) fun i =>
    difE X.n X.hi (fun A => errE √q (d i A) (h i) (e i)) c + difE X.n X.lo (fun A => errE √q (d i A) (h i) (e i)) c := by
  have k (b : ℕ → ℝ) (F) : Ap M (dif X.n (fun c => erf (√q * (b c - x)) / 2) F c) (fun i => dif X.n (fun c => erf (√q * (b c - g i)) / 2) F c)
      fun i => difE X.n b (fun A => errE √q (d i A) (h i) (e i)) c := by
    by_cases H : c ≠ 0 ∧ c < X.n ∧ b c = b (c - 1)
    --> H : c ≠ 0 ∧ c < X.n ∧ b c = b (c - 1)
    · simpa [difE, dif, H.1, H.2.1, H.2.2] using Ap.const (M := M) 0
    --> H : ¬(c ≠ 0 ∧ c < X.n ∧ b c = b (c - 1))
    simp only [difE, if_neg H, dif]
    --> ⊢ Ap M ((if c < X.n then erf (√q * (b c - x)) / 2 else F) - if c = 0 then 0 else erf (√q * (b (c - 1) - x)) / 2) (fun i => (if c < X.n then erf (√q * (b c - g i)) / 2 else F) - if c = 0 then 0 else erf (√q * (b (c - 1) - g i)) / 2) fun i => (if c < X.n then errE (√q) (d i (b c)) (h i) (e i) else 0) + if c = 0 then 0 else errE (√q) (d i (b (c - 1))) (h i) (e i)
    refine Ap.sub ?_ ?_ <;> split_ifs <;> first | exact L.erf (Real.sqrt_nonneg _) _ | exact Ap.const _
  have this (x) : X.E q c x = dif X.n (fun c => erf (√q * (X.hi c - x)) / 2) 1 c - dif X.n (fun c => erf (√q * (X.lo c - x)) / 2) 0 c := by
    unfold E dif; /-> ⊢ ((if c < X.n then (fun c => erf (√q * (X.hi c - x)) / 2 - erf (√q * (X.lo c - x)) / 2) c else 1) - if c = 0 then 0 else (fun c => erf (√q * (X.hi c - x)) / 2 - erf (√q * (X.lo c - x)) / 2) (c - 1)) = ((if c < X.n then … c else 1) - if c = 0 then 0 else (fun c => erf (√q * (X.hi c - x)) / 2) (c - 1)) - ((if c < X.n then … c else 0) - if c = 0 then 0 else (fun c => erf (√q * (X.lo c - x)) / 2) (c - 1)) -/ split_ifs <;> ring
  simp only [this]; /-> ⊢ Ap M (dif X.n (fun c => erf (√q * (X.hi c - x)) / 2) 1 c - dif X.n (fun c => erf (√q * (X.lo c - x)) / 2) 0 c) (fun i => dif X.n (fun c => erf (√q * (X.hi c - g i)) / 2) 1 c - dif X.n (fun c => erf (√q * (X.lo c - g i)) / 2) 0 c) … -/ exact (k _ _).sub (k _ _)
end Ax

def tk (X : ℕ → Ax) (χ : ℕ → ℕ → ℕ → ℝ) (J : ℕ → ℕ → ℝ) : ℝ :=
  ∑ a ∈ range ((X 0).n + 1), J 0 a * ∑ b ∈ range ((X 1).n + 1), J 1 b * ∑ c ∈ range ((X 2).n + 1), J 2 c * χ a b c
variable {X : ℕ → Ax} {χ ω : ℕ → ℕ → ℕ → ℝ} {J K : ℕ → ℕ → ℝ}
theorem tk_congr (h : ∀ k < 3, ∀ c < (X k).n + 1, J k c = K k c) : tk X χ J = tk X χ K :=
  sum_rc fun a ha => congrArg₂ _ (h 0 (by simp) a ha) (sum_rc fun b hb => congrArg₂ _ (h 1 (by simp) b hb)
    (sum_rc fun c hc => by rw [h 2 (by simp) c hc]))
def Cl (X : ℕ → Ax) (P : ℕ → ℕ → ℕ → Prop) : Prop := ∀ a < (X 0).n + 1, ∀ b < (X 1).n + 1, ∀ c < (X 2).n + 1, P a b c
def tkf (X : ℕ → Ax) (χ : ℕ → ℕ → ℕ → ℝ) (I : ℕ → ℕ → ℝ → ℝ) : Fn := fun z => tk X χ fun k c => I k c (co3 z k)
theorem tkf_eq (I z) : tkf X χ I z = ∑ a ∈ range ((X 0).n + 1), ∑ b ∈ range ((X 1).n + 1), ∑ c ∈ range ((X 2).n + 1),
    χ a b c * (I 0 a (z 0) * I 1 b (z 1) * I 2 c (z 2)) := by
  simp only [tkf, tk, mul_sum, co3_0, co3_1, co3_2]
  --> ⊢ ∑ a ∈ range ((X 0).n + 1), ∑ x ∈ range ((X 1).n + 1), ∑ i ∈ range ((X 2).n + 1), I 0 a (z.ofLp 0) * (I 1 x (z.ofLp 1) * (I 2 i (z.ofLp 2) * χ a x i)) = ∑ x ∈ range ((X 0).n + 1), ∑ x_1 ∈ range ((X 1).n + 1), ∑ x_2 ∈ range ((X 2).n + 1), χ x x_1 x_2 * (I 0 x (z.ofLp 0) * I 1 x_1 (z.ofLp 1) * I 2 x_2 (z.ofLp 2))
  exact sum_rc fun _ _ => sum_rc fun _ _ => sum_rc fun _ _ => by ring
theorem slow3 {f g h : ℝ → ℝ} (a : Slow f) (b : Slow g) (c : Slow h) : Slow fun z : Space => f (z 0) * g (z 1) * h (z 2) :=
  ((a.comp (Tempered.id.coord 0)).mul (b.comp (Tempered.id.coord 1))).mul (c.comp (Tempered.id.coord 2))
theorem slow_tkf {I : ℕ → ℕ → ℝ → ℝ} (h : ∀ k c, Slow (I k c)) : Slow (tkf X χ I) := by
  rw [funext (tkf_eq I)]
  --> ⊢ Slow fun x => ∑ a ∈ range ((X 0).n + 1), ∑ b ∈ range ((X 1).n + 1), ∑ c ∈ range ((X 2).n + 1), χ a b c * (I 0 a (x.ofLp 0) * I 1 b (x.ofLp 1) * I 2 c (x.ofLp 2))
  exact .sum _ fun _ _ => .sum _ fun _ _ => .sum _ fun _ _ => (slow3 (h _ _) (h _ _) (h _ _)).const_mul _
theorem ip_tkf {I : ℕ → ℕ → ℝ → ℝ} (h : ∀ k c, Slow (I k c)) {f} (hf : Rapid (t3 f)) :
    ip (tkf X χ I) (t3 f) = tk X χ fun k c => ∫ z, I k c z * f k z := by
  have i (a b c) := (hf.slow_mul ((slow3 (h 0 a) (h 1 b) (h 2 c)).const_mul (χ a b c))).integrable
  --> i : ∀ (a b c : ℕ), Integrable (fun x => χ a b c * (I 0 a (x.ofLp 0) * I 1 b (x.ofLp 1) * I 2 c (x.ofLp 2)) * t3 f x) volume
  simp only [ip, tkf_eq, sum_mul, tk, mul_sum]
  --> ⊢ ∫ (x : Space), ∑ x_1 ∈ range ((X 0).n + 1), ∑ x_2 ∈ range ((X 1).n + 1), ∑ i ∈ range ((X 2).n + 1), χ x_1 x_2 i * (I 0 x_1 (x.ofLp 0) * I 1 x_2 (x.ofLp 1) * I 2 i (x.ofLp 2)) * t3 f x = ∑ x ∈ range ((X 0).n + 1), ∑ x_1 ∈ range ((X 1).n + 1), ∑ i ∈ range ((X 2).n + 1), (∫ (z : ℝ), I 0 x z * f 0 z) * ((∫ (z : ℝ), I 1 x_1 z * f 1 z) * ((∫ (z : ℝ), I 2 i z * f 2 z) * χ x x_1 i))
  rw [integral_finsetSum _ fun a _ => integrable_finsetSum _ fun b _ => integrable_finsetSum _ fun c _ => i a b c]
  --> ⊢ ∑ i ∈ range ((X 0).n + 1), ∫ (a : Space), ∑ i_1 ∈ range ((X 1).n + 1), ∑ i_2 ∈ range ((X 2).n + 1), χ i i_1 i_2 * (I 0 i (a.ofLp 0) * I 1 i_1 (a.ofLp 1) * I 2 i_2 (a.ofLp 2)) * t3 f a = …
  refine sum_rc fun a _ => ?_
  --> a : ℕ;  x✝ : a < (X 0).n + 1
  --> ⊢ ∫ (a_1 : Space), ∑ i ∈ range ((X 1).n + 1), ∑ i_1 ∈ range ((X 2).n + 1), χ a i i_1 * (I 0 a (a_1.ofLp 0) * I 1 i (a_1.ofLp 1) * I 2 i_1 (a_1.ofLp 2)) * t3 f a_1 = ∑ x ∈ range ((X 1).n + 1), ∑ i ∈ range ((X 2).n + 1), (∫ (z : ℝ), I 0 a z * f 0 z) * ((∫ (z : ℝ), I 1 x z * f 1 z) * ((∫ (z : ℝ), I 2 i z * f 2 z) * χ a x i))
  rw [integral_finsetSum _ fun b _ => integrable_finsetSum _ fun c _ => i a b c]; refine sum_rc fun b _ => ?_
  --> b : ℕ;  x✝ : b < (X 1).n + 1
  --> ⊢ ∫ (a_1 : Space), ∑ i ∈ range ((X 2).n + 1), χ a b i * (I 0 a (a_1.ofLp 0) * I 1 b (a_1.ofLp 1) * I 2 i (a_1.ofLp 2)) * t3 f a_1 = ∑ i ∈ range ((X 2).n + 1), (∫ (z : ℝ), I 0 a z * f 0 z) * ((∫ (z : ℝ), I 1 b z * f 1 z) * ((∫ (z : ℝ), I 2 i z * f 2 z) * χ a b i))
  rw [integral_finsetSum _ fun c _ => i a b c]; refine sum_rc fun c _ => ?_
  --> c : ℕ;  x✝ : c < (X 2).n + 1
  --> ⊢ ∫ (a_1 : Space), χ a b c * (… * I 2 c (a_1.ofLp 2)) * t3 f a_1 = (∫ (z : ℝ), I 0 a z * f 0 z) * ((∫ (z : ℝ), I 1 b z * f 1 z) * ((∫ (z : ℝ), I 2 c z * f 2 z) * χ a b c))
  rw [← mul_assoc, ← mul_assoc, ← int3, ← integral_mul_const]; congr 1; ext z; simp only [t3]; /-> z : Space  ⊢ χ a b c * (I 0 a (z.ofLp 0) * I 1 b (z.ofLp 1) * I 2 c (z.ofLp 2)) * (f 0 (z.ofLp 0) * f 1 (z.ofLp 1) * f 2 (z.ofLp 2)) = I 0 a (z.ofLp 0) * f 0 (z.ofLp 0) * (I 1 b (z.ofLp 1) * f 1 (z.ofLp 1)) * (I 2 c (z.ofLp 2) * f 2 (z.ofLp 2)) * χ a b c -/ ring
def env (X : ℕ → Ax) (χ : ℕ → ℕ → ℕ → ℝ) : Fn := tkf X χ fun k => (X k).I
theorem slow_env : Slow (env X χ) := slow_tkf fun _ _ => Ax.slow_I _ _
theorem env_le (ok : ∀ k < 3, (X k).OK) {u v w : ℝ} (h : Cl X fun a b c => w ≤ u * χ a b c + v * ω a b c) (z) :
    w ≤ u * env X χ z + v * env X ω z := by
  have : w = env X (fun _ _ _ => w) z := by simp only [env, tkf, tk, ← sum_mul, Ax.sum_I, one_mul]
  --> this : w = env X (fun x x_1 x_2 => w) z
  rw [this]; simp only [env, tkf_eq, mul_sum, ← sum_add_distrib]
  refine sum_rle fun a ha => sum_rle fun b hb => sum_rle fun c hc => ?_
  --> a : ℕ;  ha : a < (X 0).n + 1;  b : ℕ;  hb : b < (X 1).n + 1;  c : ℕ;  hc : c < (X 2).n + 1
  --> ⊢ w * ((X 0).I a (z.ofLp 0) * (X 1).I b (z.ofLp 1) * (X 2).I c (z.ofLp 2)) ≤ u * (χ a b c * ((X 0).I a (z.ofLp 0) * (X 1).I b (z.ofLp 1) * (X 2).I c (z.ofLp 2))) + v * (ω a b c * ((X 0).I a (z.ofLp 0) * (X 1).I b (z.ofLp 1) * (X 2).I c (z.ofLp 2)))
  rw [← mul_assoc u, ← mul_assoc v, ← add_mul]
  --> ⊢ … ≤ (u * χ a b c + v * ω a b c) * …
  exact mul_le_mul_of_nonneg_right (h a ha b hb c hc) (mul_nonneg (mul_nonneg (Ax.I_nonneg (ok 0 (by simp)) _ _)
    (Ax.I_nonneg (ok 1 (by simp)) _ _)) (Ax.I_nonneg (ok 2 (by simp)) _ _))
theorem par_tkf {I : ℕ → ℕ → ℝ → ℝ} (h : ∀ c < (X 2).n + 1, ∀ z, I 2 c (-z) = I 2 c z) : Par 0 (tkf X χ I) := fun z => by
  --> ⊢ tkf X χ I (rfl3 z) = (-1) ^ 0 * tkf X χ I z
  rw [pow_zero, one_mul]; refine tk_congr fun k hk c hc => ?_
  --> k : ℕ;  hk : k < 3;  c : ℕ;  hc : c < (X k).n + 1  ⊢ I k c (co3 (rfl3 z) k) = I k c (co3 z k)
  interval_cases k <;> simp [h c, hc]

def wz (X : ℕ → Ax) (χ : ℕ → ℕ → ℕ → ℝ) (c t : ℝ) (x y : Space) : ℝ :=
  c * √(4 * t / PI) ^ 3 * pot (env X χ) (gs (2 * t) x) (gs (2 * t) y)
variable {c t : ℝ}
theorem wz_diag (ok : ∀ k < 3, (X k).OK) (ht : 0 < t) (x) : wz X χ c t x x = c * tkf X χ (fun k => (X k).E (4 * t)) x := by
  have : (fun z => gs (2 * t) x z * gs (2 * t) x z) = gs (4 * t) x := by ext z; simp only [gs, ← Real.exp_add]; congr 1; /-> z : Space  ⊢ -(2 * t) * ‖z - x‖ ^ 2 + -(2 * t) * ‖z - x‖ ^ 2 = -(4 * t) * ‖z - x‖ ^ 2 -/ ring
  have t4 : 0 < 4 * t := by positivity
  rw [wz, pot_ip', this, gs_t3', env, ip_tkf (fun _ _ => Ax.slow_I _ _) (gs_t3' _ _ ▸ (trial_gs t4 x).rapid), tkf,
    ← tk_congr fun k hk c hc => Ax.E_eq (ok k hk) hc t4 (co3 x k)]
  --> ⊢ (c * √(4 * t / PI) ^ 3 * tk X χ fun k c => ∫ (z : ℝ), (X k).I c z * exp (-(4 * t) * (z - co3 x k) ^ 2)) = c * tk X χ fun k c => √(4 * t / PI) * ∫ (z : ℝ), (X k).I c z * exp (-(4 * t) * (z - co3 x k) ^ 2)
  simp only [tk, mul_sum]
  exact sum_rc fun _ _ => sum_rc fun _ _ => sum_rc fun _ _ => by ring
theorem wz_le (ok : ∀ k < 3, (X k).OK) (ht : 0 < t) (hc : 0 < c) (h : Cl X fun a b c => χ a b c ≤ 1) (x y) :
    wz X χ c t x y ≤ c * exp (-t * ‖x - y‖ ^ 2) := by
  have t2 : 0 < 2 * t := by positivity
  have r := (trial_gs t2 x).rapid.mul_slow (trial_gs t2 y).slow
  --> r : Rapid fun x_1 => gs (2 * t) x x_1 * gs (2 * t) y x_1
  have a : pot (env X χ) (gs (2 * t) x) (gs (2 * t) y) ≤ ip (gs (2 * t) x) (gs (2 * t) y) :=
    integral_mono (r.slow_mul slow_env).integrable r.integrable fun z => mul_le_of_le_one_left (by unfold gs; positivity) (by
      --> z : Space  ⊢ env X χ z ≤ 1
      linarith [env_le (χ := χ) (ω := χ) ok (u := -1) (v := 0) (w := -1) (fun a ha b hb c hc => by linarith [h a ha b hb c hc]) z])
  have k (x y : ℝ) : √(4 * t / PI) * ∫ z, exp (-(2 * t) * (z - x) ^ 2) * exp (-(2 * t) * (z - y) ^ 2) = exp (-t * (x - y) ^ 2) := by
    simp only [gg (add_pos t2 t2)]
    --> ⊢ √(4 * t / PI) * ∫ (z : ℝ), gk (2 * t) x (2 * t) y * exp (-(2 * t + 2 * t) * (z - gp (2 * t) x (2 * t) y) ^ 2) = exp (-t * (x - y) ^ 2)
    rw [integral_const_mul, integral_sub_right_eq_self (fun x => exp (-(2 * t + 2 * t) * x ^ 2)), integral_gaussian, mul_left_comm, PI,
      ← Real.sqrt_mul (by positivity), show 4 * t / Real.pi * (Real.pi / (2 * t + 2 * t)) = 1 by field_simp; ring, Real.sqrt_one, mul_one, gk]
    --> ⊢ exp (-(2 * t * (2 * t) / (2 * t + 2 * t)) * ((x - y) * (x - y))) = exp (-t * (x - y) ^ 2)
    congr 1; field_simp; /-> ⊢ -(2 * (x - y) ^ 2) = -((1 + 1) * (x - y) ^ 2) -/ ring
  refine (mul_le_mul_of_nonneg_left a (by positivity)).trans_eq ?_
  --> ⊢ c * √(4 * t / PI) ^ 3 * ip (gs (2 * t) x) (gs (2 * t) y) = c * exp (-t * ‖x - y‖ ^ 2)
  rw [gs_t3', gs_t3', ip_t3, ← gs, gs_eq, ← k, ← k, ← k]; simp only [co3_0, co3_1, co3_2]; ring
def Mem (w : Space → Space → ℝ) (g : Fn) (n : ℝ) : Prop :=
  ∀ (k : ℕ) (α : ℝ) (x : Fin k → Space), 2 * α * ∑ i, g (x i) ≤ n + α ^ 2 * ∑ i, ∑ j, w (x i) (x j)
theorem wz_mem (ok : ∀ k < 3, (X k).OK) (ht : 0 < t) (hc : 0 < c) (h : Cl X fun a b c => 0 < χ a b c) {s : Fn} (hs : Rapid s) :
    Mem (wz X χ c t) (fun x => ip s (gs (2 * t) x)) (pot (env X fun a b c => 1 / χ a b c) s s / (c * √(4 * t / PI) ^ 3)) := by
  intro k α x
  --> k : ℕ;  α : ℝ;  x : Fin k → Space
  --> ⊢ 2 * α * ∑ i, (fun x => ip s (gs (2 * t) x)) (x i) ≤ … / (c * √(4 * t / PI) ^ 3) + α ^ 2 * ∑ i, ∑ j, wz X χ c t (x i) (x j)
  have r (i) := (trial_gs (by positivity : 0 < 2 * t) (x i)).rapid
  --> r : ∀ (i : Fin k), Rapid (gs (2 * t) (x i))
  have C0 : 0 < c * √(4 * t / PI) ^ 3 := by rw [PI]; /-> ⊢ 0 < c * √(4 * t / Real.pi) ^ 3 -/ positivity
  simp only [wz]
  --> ⊢ 2 * α * ∑ x_1, ip s (gs (2 * t) (x x_1)) ≤ … + α ^ 2 * ∑ i, ∑ j, c * √(4 * t / PI) ^ 3 * pot (env X χ) (gs (2 * t) (x i)) (gs (2 * t) (x j))
  generalize c * √(4 * t / PI) ^ 3 = C at *
  --> C : ℝ;  C0 : 0 < C  ⊢ … ≤ … / C + α ^ 2 * ∑ i, ∑ j, C * …
  have e1 : Slow (env X χ) := slow_env
  have e2 : Slow (env X fun a b c => 1 / χ a b c) := slow_env
  have ru : Rapid fun z => ∑ i, gs (2 * t) (x i) z := .sum _ fun i _ => r i
  have l {f : Fn} (hf : Rapid f) : ∑ i, pot (env X χ) f (gs (2 * t) (x i)) = pot (env X χ) (fun z => ∑ i, gs (2 * t) (x i) z) f := by
    rw [pot_comm]; simp only [pot_ip]; /-> ⊢ ∑ x_1, ip (fun x => env X χ x * f x) (gs (2 * t) (x x_1)) = ip (fun x => env X χ x * f x) fun z => ∑ i, gs (2 * t) (x i) z -/ exact (ip_sum' r (hf.slow_mul e1)).symm
  simp only [← mul_sum, l (r _)]
  --> ⊢ … ≤ … + α ^ 2 * (C * ∑ i, pot (env X χ) (fun z => ∑ i, gs (2 * t) (x i) z) (gs (2 * t) (x i)))
  rw [l ru, ← ip_sum' r hs]
  --> ⊢ (2 * α * ip s fun x_1 => ∑ i, gs (2 * t) (x i) x_1) ≤ … + α ^ 2 * (C * pot (env X χ) (fun z => ∑ i, gs (2 * t) (x i) z) fun z => ∑ i, gs (2 * t) (x i) z)
  generalize (fun z => ∑ i, gs (2 * t) (x i) z) = u at *
  --> u : Space → ℝ;  ru : Rapid u
  --> l : ∀ {f : Space → ℝ}, Rapid f → ∑ i, pot (env X χ) f (gs (2 * t) (x i)) = pot (env X χ) u f
  --> ⊢ 2 * α * ip s u ≤ pot (env X fun a b c => 1 / χ a b c) s s / C + α ^ 2 * (C * pot (env X χ) u u)
  rw [ip, pot, pot, ← integral_div, ← integral_const_mul, ← integral_const_mul, ← integral_const_mul, ← integral_add (by fun_prop) (by fun_prop)]
  --> ⊢ ∫ (a : Space), 2 * α * (s a * u a) ≤ ∫ (a : Space), env X (fun a b c => 1 / χ a b c) a * (s a * s a) / C + α ^ 2 * (C * (env X χ a * (u a * u a)))
  refine integral_mono (by fun_prop) (by fun_prop) fun z => ?_
  --> z : Space
  --> ⊢ 2 * α * (s z * u z) ≤ env X (fun a b c => 1 / χ a b c) z * (s z * s z) / C + α ^ 2 * (C * (env X χ z * (u z * u z)))
  refine (env_le (χ := fun a b c => 1 / χ a b c) (ω := χ) (u := s z ^ 2 / C) (v := α ^ 2 * C * u z ^ 2) ok (fun a ha b hb c hc => ?_) z).trans_eq (by ring)
  --> hc✝ : 0 < c✝;  a : ℕ;  ha : a < (X 0).n + 1;  b : ℕ;  hb : b < (X 1).n + 1;  c : ℕ
  --> hc : c < (X 2).n + 1
  --> ⊢ (fun a b c => 2 * α * (s z * u z) ≤ s z ^ 2 / C * (1 / χ a b c) + α ^ 2 * C * u z ^ 2 * χ a b c) a b c
  have p := h a ha b hb c hc
  --> p : (fun a b c => 0 < χ a b c) a b c
  beta_reduce at p ⊢; field_simp; /-> p : 0 < χ a b c  ⊢ 2 * α * s z * u z * C * χ a b c ≤ s z ^ 2 + α ^ 2 * u z ^ 2 * C ^ 2 * χ a b c ^ 2 -/ nlinarith [sq_nonneg (s z - α * C * u z * χ a b c)]

theorem pairs_eq {n} (w : Fin n → Fin n → ℝ) (sy : ∀ i j, w i j = w j i) :
    ∑ i, ∑ j, w i j = 2 * ∑ i, ∑ j ∈ Iio i, w i j + ∑ i, w i i := …  -- left out, as it's proved elsewhere

def box (n : ℕ) (F : ℕ → ℕ → ℕ → ℝ) : ℝ := ∑ i ∈ range n, ∑ j ∈ range (n - i), ∑ k ∈ range (n - i - j), F i j k
def mono (a : ℝ) (A : Space) (i j k : ℕ) : Fn := fun x => (x 0 - A 0) ^ i * (x 1 - A 1) ^ j * (x 2 - A 2) ^ k * gs a A x
def wT (n : ℕ) (c a : ℝ) (A x y : Space) : ℝ := box n fun i j k => twt c a i j k * (mono a A i j k x * mono a A i j k y)
variable {n : ℕ} (hn : n = 0 ∨ n = 4 ∨ n = 6) {a : ℝ} {A : Space}
include hn
theorem wT_eq (x y) : wT n c a A x y = c * (gs a A x * gs a A y) * ∑ k ∈ range n,
    (2 * a * ((x 0 - A 0) * (y 0 - A 0) + (x 1 - A 1) * (y 1 - A 1) + (x 2 - A 2) * (y 2 - A 2))) ^ k / k.factorial := by
  have k (u v w : ℝ) : box n (fun i j k => u ^ i / i.factorial * (v ^ j / j.factorial) * (w ^ k / k.factorial)) =
      ∑ k ∈ range n, (u + v + w) ^ k / k.factorial := by
    rcases hn with rfl | rfl | rfl <;> simp [box, sum_range_succ, Nat.factorial] <;> ring
  rw [mul_add, mul_add, ← k]; simp only [wT, box, mul_sum, twt, mono, mul_pow]
  exact sum_rc fun _ _ => sum_rc fun _ _ => sum_rc fun _ _ => by
    --> x✝⁴ : x✝⁵ < n;  x✝² : x✝³ < n - x✝⁵;  x✝ : x✝¹ < n - x✝⁵ - x✝³  ⊢ (long)
    generalize x 0 - A 0 = a0, x 1 - A 1 = a1, x 2 - A 2 = a2, y 0 - A 0 = b0, y 1 - A 1 = b1, y 2 - A 2 = b2; /-> a0 a1 a2 b0 b1 b2 : ℝ  ⊢ (long) -/ ring
theorem wT_qn (x y) : wT n c a A x y = exp (-a * ‖x - y‖ ^ 2) * (c * qn n (2 * a * (‖(1 / 2 : ℝ) • (x + y) - A‖ ^ 2 - ‖x - y‖ ^ 2 / 4))) := by
  have : ‖(1 / 2 : ℝ) • (x + y) - A‖ ^ 2 - ‖x - y‖ ^ 2 / 4 = (x 0 - A 0) * (y 0 - A 0) + (x 1 - A 1) * (y 1 - A 1) + (x 2 - A 2) * (y 2 - A 2) := by
    simp only [nsq, PiLp.sub_apply, PiLp.add_apply, PiLp.smul_apply, smul_eq_mul]; /-> ⊢ (1 / 2 * (x.ofLp 0 + y.ofLp 0) - A.ofLp 0) ^ 2 + (1 / 2 * (x.ofLp 1 + y.ofLp 1) - A.ofLp 1) ^ 2 + (1 / 2 * (x.ofLp 2 + y.ofLp 2) - A.ofLp 2) ^ 2 - ((x.ofLp 0 - y.ofLp 0) ^ 2 + (x.ofLp 1 - y.ofLp 1) ^ 2 + (x.ofLp 2 - y.ofLp 2) ^ 2) / 4 = … -/ ring
  rw [wT_eq hn, this, qn, mul_left_comm _ c, mul_assoc c, ← mul_assoc (exp _), gs, gs, ← Real.exp_add, ← Real.exp_add]
  congr 3; simp only [nsq, PiLp.sub_apply]; ring
theorem wT_diag (x) : wT n c a A x x = ∑ k ∈ range n, c * (2 * a) ^ k / k.factorial * ((‖x - A‖ ^ 2) ^ k * exp (-(2 * a) * ‖x - A‖ ^ 2)) := by
  have : (x 0 - A 0) * (x 0 - A 0) + (x 1 - A 1) * (x 1 - A 1) + (x 2 - A 2) * (x 2 - A 2) = ‖x - A‖ ^ 2 := by
    simp only [nsq, PiLp.sub_apply]; /-> ⊢ … = (x.ofLp 0 - A.ofLp 0) ^ 2 + (x.ofLp 1 - A.ofLp 1) ^ 2 + (x.ofLp 2 - A.ofLp 2) ^ 2 -/ ring
  rw [wT_eq hn, this, gs, ← Real.exp_add, mul_sum, show -a * ‖x - A‖ ^ 2 + -a * ‖x - A‖ ^ 2 = -(2 * a) * ‖x - A‖ ^ 2 by ring]
  --> ⊢ ∑ i ∈ range n, c * exp (-(2 * a) * ‖x - A‖ ^ 2) * ((2 * a * ‖x - A‖ ^ 2) ^ i / ↑i.factorial) = …
  exact sum_rc fun k _ => by rw [mul_pow (2 * a)]; /-> k : ℕ;  x✝ : k < n  ⊢ c * exp (-(2 * a) * ‖x - A‖ ^ 2) * ((2 * a) ^ k * (‖x - A‖ ^ 2) ^ k / ↑k.factorial) = … -/ ring
theorem tay_mean (al : ℕ → ℝ) (x) : box n (fun i j k => tmul i j k * al ((i + j + k) / 2) * mono a A i j k x) =
    ∑ l ∈ range (n / 2), al l * ((‖x - A‖ ^ 2) ^ l * exp (-a * ‖x - A‖ ^ 2)) := by
  rw [← gs]; simp only [mono, nsq, PiLp.sub_apply]
  --> ⊢ (box n fun i j k => … * ((x.ofLp 0 - A.ofLp 0) ^ i * (x.ofLp 1 - A.ofLp 1) ^ j * (x.ofLp 2 - A.ofLp 2) ^ k * gs a A x)) = ∑ x_1 ∈ range (n / 2), al x_1 * (((x.ofLp 0 - A.ofLp 0) ^ 2 + (x.ofLp 1 - A.ofLp 1) ^ 2 + (x.ofLp 2 - A.ofLp 2) ^ 2) ^ x_1 * gs a A x)
  generalize x 0 - A 0 = a0, x 1 - A 1 = a1, x 2 - A 2 = a2
  --> a0 a1 a2 : ℝ
  --> ⊢ (box n fun i j k => … * (a0 ^ i * a1 ^ j * a2 ^ k * gs a A x)) = ∑ x_1 ∈ range (n / 2), al x_1 * ((a0 ^ 2 + a1 ^ 2 + a2 ^ 2) ^ x_1 * gs a A x)
  rcases hn with rfl | rfl | rfl <;> simp [box, sum_range_succ, tmul] <;> ring
end W
end
end

-- Module Basis
def Basis.Facts : Prop :=
  (∀ «o» : ℕ, «o» < (2 : ℕ) → (∀ «s» : ℕ, «s» < (2 : ℕ) → (((Numerics.«nM» «o» «s») ≤ (Numerics.«nF» «o» «s»)) ∧ ((Numerics.«nF» «o» «s») ≤ ((Numerics.«nX» «o» «s») + (Numerics.«nL» «o»)))))) ∧
  (∀ «o» : ℕ, «o» < (2 : ℕ) → (∀ «s» : ℕ, «s» < (2 : ℕ) → (∀ «a» : ℕ, «a» < … (the rest restates the numerics in Lean)
section
noncomputable section
namespace W
open QM Finset Numerics
open Real (exp)
variable {o q s t a b i j k : ℕ}

theorem decs_enc (hs : s < 2) (i) : decs (enc s i) = s := by unfold decs enc; /-> ⊢ (if s = 0 then i + i / 2 else 3 * i + 2) % 3 / 2 = s -/ split_ifs <;> omega
@[simp] theorem deci_enc (s i) : deci (enc s i) = i := by unfold deci enc; /-> ⊢ (if (if s = 0 then i + i / 2 else 3 * i + 2) % 3 = 2 then (if s = 0 then i + i / 2 else 3 * i + 2) / 3 else (if s = 0 then i + i / 2 else 3 * i + 2) - (if s = 0 then i + i / 2 else 3 * i + 2) / 3) = i -/ split_ifs <;> omega
@[simp] theorem decs_enc' (s i) : decs (enc (s % 2) i) = s % 2 := decs_enc (by omega) i
theorem EA_pos (q h) : 0 < EA q h := by unfold EA; /-> ⊢ 0 < if 0 < sa q h then sa q h else 1 -/ split_ifs <;> simp [*]
theorem LA_pos (o j) : 0 < LA o j := EA_pos _ _
theorem EP_pos (q e) : 0 < EP q e := add_pos (EA_pos _ _) (EA_pos _ _)
def F1 (q k i : ℕ) (x : ℝ) : ℝ := FW q i * pr (fnn q i) (EH q (fsh q i)) (EC q (fsh q i) k) (EA q (fsh q i)) (EC q (fsh q i) k) x
def F3 (q s j : ℕ) : Fn := t3 fun k => F1 q k (fi q s j k)
def xi (o s j : ℕ) : Fn := ps s (F3 o s j)
def Ch (o s a : ℕ) : Fn := lc (nM o s) (GU o s a) (F3 o s)
def LG (o j : ℕ) : Fn := gs (LA o j) (pt (LX o j))
def pm (q k e : ℕ) : ℝ → ℝ := pr (eT q e) 0 (EX q e k) (EP q e) (EX q e k)
def sel3 (a b c k : ℕ) : ℕ := if k = 0 then a else if k = 1 then b else c
@[simp] theorem sel3_0 (a b c) : sel3 a b c 0 = a := rfl
@[simp] theorem sel3_1 (a b c) : sel3 a b c 1 = b := rfl
@[simp] theorem sel3_2 (a b c) : sel3 a b c 2 = c := rfl
def PM (q a b c : ℕ) : Fn := t3 fun k => pm q k (sel3 a b c k)
@[fun_prop] theorem tF3 (q s j) : Trial (F3 q s j) := trial_t3 fun _ => (trial_pr (EA_pos _ _) _ _ _ _).const_mul _
@[fun_prop] theorem txi (o s j) : Trial (xi o s j) := trial_ps _ (tF3 _ _ _)
@[fun_prop] theorem tCh (o s a) : Trial (Ch o s a) := trial_lc (tF3 _ _)
@[fun_prop] theorem tLG (o j) : Trial (LG o j) := trial_gs (LA_pos _ _) _
@[fun_prop] theorem tPM (q a b c) : Trial (PM q a b c) := trial_t3 fun _ => trial_pr (EP_pos _ _) _ _ _ _
theorem ww_ov {a c : ℝ} (ha : 0 < a) (hc : 0 < c) (w w' n m h g B D A C) :
    ∫ x, w * pr n h B a A x * (w' * pr m g D c C x) = w * w' * ov n h B a A m g D c C := by
  simp only [mul_mul_mul_comm w, integral_const_mul, ov_eq (add_pos ha hc)]
theorem O1_eq (o k i j) : ∫ x, F1 o k i x * F1 o k j x = O1 o k i j := ww_ov (EA_pos _ _) (EA_pos _ _) ..
theorem Sp_eq (hb : b < nF o s) : Sp o s a b = ip (F3 o s a) (F3 o s b) := by
  simp only [Sp, hb, if_true, F3, ip_t3, O1_eq]
theorem pr_neg (n h a A x) : pr n h A a A (-x) = (-1) ^ n * pr n h (-A) a (-A) x := by
  rw [pr, pr, show -x - A = -(x - -A) by ring, he_neg, neg_sq, mul_assoc]
theorem par_F3 (z : EC q (fsh q (fi q s a 2)) 2 = 0) (p : fnn q (fi q s a 2) % 2 = s) : Par s (F3 q s a) := by
  refine Par.mod (s := fnn q (fi q s a 2)) (fun x => ?_) (by omega)
  --> x : Space  ⊢ F3 q s a (rfl3 x) = (-1) ^ fnn q (fi q s a 2) * F3 q s a x
  simp only [F3, t3, rfl3_0, rfl3_1, rfl3_2, F1, pr_neg, z, neg_zero]; ring
theorem Sx_eq (ha : a < nF o s) (hb : b < nF o s) : Sx o s a b = ip (xi o s a) (xi o s b) := by
  rw [xi, xi, rb_ip.ps2 _ (tF3 ..) (tF3 ..), Sx, if_pos ⟨ha, hb⟩, Sp_eq hb]; congr 3
  --> ⊢ O1 o 0 (fi o s a 0) (fi o s b 0) * O1 o 1 (fi o s a 1) (fi o s b 1) * OM o (fi o s a 2) (fi o s b 2) = ip (fun x => F3 o s a (rfl3 x)) (F3 o s b)
  have : (fun x => F3 o s a (rfl3 x)) = t3 fun k x => F1 o k (fi o s a k) (if k = 2 then -x else x) := rfl
  rw [this, F3, ip_t3]
  --> ⊢ … = ((∫ (x : ℝ), F1 o 0 (fi o s a 0) (if 0 = 2 then -x else x) * F1 o 0 (fi o s b 0) x) * ∫ (x : ℝ), F1 o 1 (fi o s a 1) (if 1 = 2 then -x else x) * F1 o 1 (fi o s b 1) x) * ∫ (x : ℝ), F1 o 2 (fi o s a 2) (if 2 = 2 then -x else x) * F1 o 2 (fi o s b 2) x
  simp only [OfNat.zero_ne_ofNat, OfNat.one_ne_ofNat, if_true, if_false, O1_eq]; congr 1
  --> ⊢ OM o (fi o s a 2) (fi o s b 2) = ∫ (x : ℝ), F1 o 2 (fi o s a 2) (-x) * F1 o 2 (fi o s b 2) x
  rw [OM, ← ww_ov (EA_pos _ _) (EA_pos _ _)]; /-> ⊢ ∫ (x : ℝ), FW o (fi o s a 2) * (-1) ^ fnn o (fi o s a 2) * pr (fnn o (fi o s a 2)) (EH o (fsh o (fi o s a 2))) (-EC o (fsh o (fi o s a 2)) 2) (EA o (fsh o (fi o s a 2))) (-EC o (fsh o (fi o s a 2)) 2) x * (FW o (fi o s b 2) * pr (fnn o (fi o s b 2)) (EH o (fsh o (fi o s b 2))) (EC o (fsh o (fi o s b 2)) 2) (EA o (fsh o (fi o s b 2))) (EC o (fsh o (fi o s b 2)) 2) x) = … -/ simp only [F1, pr_neg, mul_assoc]

structure Good (q s a : ℕ) : Prop where
  iso : ∀ k < 3, fsh q (fi q s a k) = fsh q (fi q s a 0)
  flat : EC q (fsh q (fi q s a 0)) 2 = 0
  odd : fnn q (fi q s a 2) % 2 = s
  lt : fsh q (fi q s a 0) < nS q
  deg : fnn q (fi q s a 0) + fnn q (fi q s a 1) + fnn q (fi q s a 2) ≤ sd q (fsh q (fi q s a 0))
theorem Good.par (g : Good q s a) : Par s (F3 q s a) := par_F3 (by rw [g.iso 2 (by simp), g.flat]) g.odd
def Keys (q o A B : ℕ) : Prop := ∀ t < sd q A + sd o B + 1, eA q (pidx q A B + t) = A ∧ eB q (pidx q A B + t) = B ∧ eT q (pidx q A B + t) = t
theorem prod1 (e : q % 2 = o) (K : Keys q o (fsh q i) (fsh o j)) (d : fnn q i + fnn o j ≤ sd q (fsh q i) + sd o (fsh o j)) (k x) :
    F1 q k i x * F1 o k j x = ∑ t ∈ range (fnn q i + fnn o j + 1), CO q k i j t * pm q k (pidx q (fsh q i) (fsh o j) + t) x := by
  rw [F1, F1, mul_mul_mul_comm, pco_eq (add_pos (EA_pos _ _) (EA_pos _ _)), mul_sum]
  --> ⊢ ∑ i_1 ∈ range (fnn q i + fnn o j + 1), FW q i * FW o j * (pco (fnn q i) (EH q (fsh q i)) (EA q (fsh q i)) (EC q (fsh q i) k) (fnn o j) (EH o (fsh o j)) (EA o (fsh o j)) (EC o (fsh o j) k) i_1 * pr i_1 0 (gp (EA q (fsh q i)) (EC q (fsh q i) k) (EA o (fsh o j)) (EC o (fsh o j) k)) (EA q (fsh q i) + EA o (fsh o j)) (gp (EA q (fsh q i)) (EC q (fsh q i) k) (EA o (fsh o j)) (EC o (fsh o j) k)) x) = …
  refine sum_rc fun t ht => ?_
  --> t : ℕ;  ht : t < fnn q i + fnn o j + 1
  --> ⊢ FW q i * FW o j * (pco (fnn q i) (EH q (fsh q i)) (EA q (fsh q i)) (EC q (fsh q i) k) (fnn o j) (EH o (fsh o j)) (EA o (fsh o j)) (EC o (fsh o j) k) t * pr t 0 … (EA q (fsh q i) + EA o (fsh o j)) … x) = …
  obtain ⟨a, b, c⟩ := K t (by omega)
  --> a : eA q (pidx q (fsh q i) (fsh o j) + t) = fsh q i
  --> b : eB q (pidx q (fsh q i) (fsh o j) + t) = fsh o j;  c : eT q (pidx q (fsh q i) (fsh o j) + t) = t
  simp only [CO, pm, EX, EP, e, a, b, c]; rw [if_neg (by omega)]; /-> ⊢ … = FW q i * FW o j * pco (fnn q i) (EH q (fsh q i)) (EA q (fsh q i)) (EC q (fsh q i) k) (fnn o j) (EH o (fsh o j)) (EA o (fsh o j)) (EC o (fsh o j) k) t * pr t 0 (gp (EA q (fsh q i)) (EC q (fsh q i) k) (EA o (fsh o j)) (EC o (fsh o j) k)) (EA q (fsh q i) + EA o (fsh o j)) (gp (EA q (fsh q i)) (EC q (fsh q i) k) (EA o (fsh o j)) (EC o (fsh o j) k)) x -/ ring
theorem prod3 (e : q % 2 = o) (g : Good q s a) (h : Good o t b) (K : Keys q o (fsh q (fi q s a 0)) (fsh o (fi o t b 0))) {p} (hp : (s + t) % 2 = p) (x) :
    F3 q s a x * F3 o t b x = sx (sd q (fsh q (fi q s a 0)) + sd o (fsh o (fi o t b 0)) + 1) p fun l u w =>
      CO q 0 (fi q s a 0) (fi o t b 0) l * CO q 1 (fi q s a 1) (fi o t b 1) u * CO q 2 (fi q s a 2) (fi o t b 2) (2 * w + p) *
      PM q (pidx q (fsh q (fi q s a 0)) (fsh o (fi o t b 0)) + l) (pidx q (fsh q (fi q s a 0)) (fsh o (fi o t b 0)) + u)
        (pidx q (fsh q (fi q s a 0)) (fsh o (fi o t b 0)) + (2 * w + p)) x := by
  have d1 := g.deg; have d2 := h.deg; have o1 := g.odd; have o2 := h.odd
  --> d1 : fnn q (fi q s a 0) + fnn q (fi q s a 1) + fnn q (fi q s a 2) ≤ sd q (fsh q (fi q s a 0))
  --> d2 : fnn o (fi o t b 0) + fnn o (fi o t b 1) + fnn o (fi o t b 2) ≤ sd o (fsh o (fi o t b 0))
  --> o1 : fnn q (fi q s a 2) % 2 = s;  o2 : fnn o (fi o t b 2) % 2 = t
  have k (k) (hk : k < 3) (x) := prod1 (i := fi q s a k) (j := fi o t b k) e (by rwa [g.iso k hk, h.iso k hk])
    (by rw [g.iso k hk, h.iso k hk]; interval_cases k <;> omega) k x
  --> k : ∀ k < 3, ∀ (x : ℝ), F1 q k (fi q s a k) x * F1 o k (fi o t b k) x = ∑ t_1 ∈ range (fnn q (fi q s a k) + fnn o (fi o t b k) + 1), CO q k (fi q s a k) (fi o t b k) t_1 * pm q k (pidx q (fsh q (fi q s a k)) (fsh o (fi o t b k)) + t_1) x
  have z {k i j l} (H : fnn q i + fnn o j < l) : CO q k i j l = 0 := by rw [CO, e, if_pos H]
  rw [F3, F3, t3_mul, t3, k 0 (by simp), k 1 (by simp), k 2 (by simp), g.iso 1 (by simp), g.iso 2 (by simp), h.iso 1 (by simp), h.iso 2 (by simp)]
  refine (sx_prod (D := sd q (fsh q (fi q s a 0)) + sd o (fsh o (fi o t b 0)) + 1) (s := p) (by omega) (by omega) (fun _ H => by rw [z H, zero_mul]) (fun _ H => by rw [z H, zero_mul])
    (fun _ H => by rw [z H, zero_mul]) fun l H => ?_).trans (sx_congr fun _ _ _ _ => by simp only [PM, t3, sel3_0, sel3_1, sel3_2]; /-> x✝ : x✝³ + x✝² + (2 * x✝¹ + p) < sd q (fsh q (fi q s a 0)) + sd o (fsh o (fi o t b 0)) + 1  ⊢ (long) -/ ring)
  --> l : ℕ;  H : l % 2 ≠ p  ⊢ CO q 2 (fi q s a 2) (fi o t b 2) l * pm q 2 … (x.ofLp 2) = 0
  rw [CO, e, g.iso 2 (by simp), h.iso 2 (by simp), g.flat, h.flat, pco_odd (by omega)]; /-> ⊢ (if fnn q (fi q s a 2) + fnn o (fi o t b 2) < l then 0 else FW q (fi q s a 2) * FW o (fi o t b 2) * 0) * … = 0 -/ simp

theorem isS {l} (e : q % 2 = o % 2) (h : ∀ k < 3, fnn q (fi q s j k) = 0 ∧ FW q (fi q s j k) = 1 ∧ EA q (fsh q (fi q s j k)) = LA o l ∧
    if k = 2 then EC q (fsh q (fi q s j k)) k = LX o l k else sat q (fsh q (fi q s j k)) = sat o (ls o + l) ∧ sxx q (fsh q (fi q s j k)) k = sxx o (ls o + l) k) :
    F3 q s j = LG o l := by
  have k (k) (hk : k < 3) (x) : F1 q k (fi q s j k) x = exp (-LA o l * (x - LX o l k) ^ 2) := by
    obtain ⟨a, b, c, d⟩ := h k hk
    --> a : fnn q (fi q s j k) = 0;  b : FW q (fi q s j k) = 1;  c : EA q (fsh q (fi q s j k)) = LA o l
    --> d : if k = 2 then EC q (fsh q (fi q s j k)) k = LX o l k else sat q (fsh q (fi q s j k)) = sat o (ls o + l) ∧ sxx q (fsh q (fi q s j k)) k = sxx o (ls o + l) k
    have : EC q (fsh q (fi q s j k)) k = LX o l k := by
      split_ifs at d
      --> h✝ : k = 2;  d : EC q (fsh q (fi q s j k)) k = LX o l k
      · exact d
      --> h✝ : ¬k = 2
      --> d : sat q (fsh q (fi q s j k)) = sat o (ls o + l) ∧ sxx q (fsh q (fi q s j k)) k = sxx o (ls o + l) k
      · rw [LX, EC, EC, d.1, d.2, e]
    rw [F1, pr, a, b, c, this]; /-> ⊢ 1 * (he 0 (x - LX o l k) (EH q (fsh q (fi q s j k))) * exp (-LA o l * (x - LX o l k) ^ 2)) = exp (-LA o l * (x - LX o l k) ^ 2) -/ simp
  rw [LG, gs_t3]; ext x; simp only [F3, t3]; /-> x : Space  ⊢ F1 q 0 (fi q s j 0) (x.ofLp 0) * F1 q 1 (fi q s j 1) (x.ofLp 1) * F1 q 2 (fi q s j 2) (x.ofLp 2) = exp (-LA o l * (x.ofLp 0 - LX o l 0) ^ 2) * exp (-LA o l * (x.ofLp 1 - LX o l 1) ^ 2) * exp (-LA o l * (x.ofLp 2 - LX o l 2) ^ 2) -/ rw [k 0 (by simp), k 1 (by simp), k 2 (by simp)]

theorem sum_dl {n : ℕ} (h : a < n) (f : ℕ → ℝ) : ∑ b ∈ range n, (if a = b then 1 else 0) * f b = f a := by simp [h]
theorem sum_dr {n : ℕ} (h : a < n) (f : ℕ → ℝ) : ∑ b ∈ range n, f b * (if a = b then 1 else 0) = f a := by simp [h]
theorem quad_cj (n m : ℕ) (A C : ℕ → ℕ → ℝ) (x : ℕ → ℝ) : quad n A (fun i => ∑ a ∈ range m, x a * C a i) =
    quad m (fun a b => ∑ i ∈ range n, C a i * ∑ j ∈ range n, A i j * C b j) x := by
  rw [quad_conj]; simp only [quad, mul_sum (range n), mul_assoc]

def cv (o : ℕ) (u : Fn) (s a : ℕ) : ℝ := ip (Ch o s a) u
def fb (o : ℕ) (u : Fn) (s : ℕ) : Fn := lc (nM o s) (cv o u s) (Ch o s)
def Fo (o : ℕ) (u : Fn) : Fn := fun x => u x - (fb o u 0 x + fb o u 1 x)
@[fun_prop] theorem tfb (o u s) : Trial (fb o u s) := trial_lc (tCh _ _)
theorem tFo (o) {u : Fn} (h : Trial u) : Trial (Fo o u) := h.sub ((tfb ..).add (tfb ..))

def Cb (o s a : ℕ) : Fn := lc (nM o s) (GB o s a) (F3 o s)
theorem Cb_eq (o s a) : Cb o s a = lc (nM o s) (AA o s a) (Ch o s) := (lc_lc _).symm
@[fun_prop] theorem tCb (o s a) : Trial (Cb o s a) := trial_lc (tF3 _ _)
def gb (o : ℕ) (u : Fn) (s : ℕ) : Fn := lc (nM o s) (cv o u s) (Cb o s)
def Go (o : ℕ) (u : Fn) : Fn := fun x => u x - (gb o u 0 x + gb o u 1 x)
@[fun_prop] theorem tgb (o u s) : Trial (gb o u s) := trial_lc (tCb _ _)
theorem tGo (o) {u : Fn} (h : Trial u) : Trial (Go o u) := h.sub ((tgb ..).add (tgb ..))

structure B0 (o : ℕ) : Prop where
  ho : o < 2
  basis : Basis.Facts
namespace B0
variable (h : B0 o)
include h
theorem mod : o % 2 = o := Nat.mod_eq_of_lt h.ho
theorem mod2 : (o + 2) % 2 = o := by have := h.ho; /-> this : o < 2 -/ omega
theorem hEH (i) : EH o i = 1 / (2 * EA o i) := if_pos (.inl h.ho)
theorem MF (hs : s < 2) : nM o s ≤ nF o s := (h.basis.1 o h.ho s hs).1
theorem FA (hs : s < 2) : nF o s ≤ nX o s + nL o := (h.basis.1 o h.ho s hs).2
theorem MA (hs : s < 2) : nM o s ≤ nX o s + nL o := (h.MF hs).trans (h.FA hs)
theorem good (hs : s < 2) (ha : a < nM o s) : Good o s a :=
  have ⟨b, c, d, e⟩ := h.basis.2.2.1 o h.ho s hs a ha
  ⟨h.basis.2.1 o h.ho s hs a (ha.trans_le (h.MA hs)), b, c, d, e⟩
theorem keys0 (ha : a < nS o) (hb : b ≤ a) : Keys o o a b := fun t ht => by
  --> ⊢ eA o (pidx o a b + t) = a ∧ eB o (pidx o a b + t) = b ∧ eT o (pidx o a b + t) = t
  have := h.basis.2.2.2.2.2.1 o (by have := h.ho; omega) a ha
  --> this : ∀ b < nS (o % 2), ∀ t < sd o a + sd (o % 2) b + 1, o < 2 ∧ a < b ∨ eA o (pidx o a b + t) = a ∧ eB o (pidx o a b + t) = b ∧ eT o (pidx o a b + t) = t
  rw [h.mod] at this; /-> this : ∀ b < nS o, ∀ t < sd o a + sd o b + 1, … -/ exact (this b (by omega) t ht).resolve_left (by omega)
theorem keys2 (ha : a < nS (o + 2)) (hb : b < nS o) : Keys (o + 2) o a b := fun t ht => by
  --> ⊢ eA (o + 2) (pidx (o + 2) a b + t) = a ∧ eB (o + 2) (pidx (o + 2) a b + t) = b ∧ eT (o + 2) (pidx (o + 2) a b + t) = t
  have := h.basis.2.2.2.2.2.1 (o + 2) (by have := h.ho; omega) a ha
  --> this : ∀ b < nS ((o + 2) % 2), ∀ t < sd (o + 2) a + sd ((o + 2) % 2) b + 1, o + 2 < 2 ∧ a < b ∨ eA (o + 2) (pidx (o + 2) a b + t) = a ∧ eB (o + 2) (pidx (o + 2) a b + t) = b ∧ eT (o + 2) (pidx (o + 2) a b + t) = t
  rw [h.mod2] at this; /-> this : ∀ b < nS o, ∀ t < sd (o + 2) a + sd o b + 1, … -/ exact (this b hb t ht).resolve_left (by omega)
theorem xi_lat (hs : s < 2) (hj : j < nL o) : xi o s (nX o s + j) = ps s (LG o j) :=
  congrArg _ (isS rfl (h.basis.2.2.2.2.2.2.1 o h.ho s hs j hj))
theorem xi_eq (hs : s < 2) (ha : a < nM o s) : xi o s a = F3 o s a := (h.good hs ha).par.ps
theorem pCh (hs : s < 2) (a) : Par s (Ch o s a) := Par.lc fun _ hi => (h.good hs hi).par
theorem pfb (hs : s < 2) (u) : Par s (fb o u s) := Par.lc fun _ _ => h.pCh hs _
theorem orth (hs : s < 2) (ha : a < nM o s) (hb : b < nM o s) : ip (Ch o s a) (Ch o s b) = if a = b then 1 else 0 := by
  have z (i p) (H : ¬(i < nM o s ∧ p < nM o s)) : GU o s i p = 0 := by rw [GU, if_neg H]
  refine (orbitals_of_gramSchmidt (n := nM o s) (U := GU o s) (M := nM o s) (fun p _ => tF3 o s p) (Sp o s)
    (fun i p => if p < nM o s then C0 o s i p else 0) (GW o s)
    (fun p _ q hq => (Sp_eq (hq.trans_le (h.MF hs))).symm) (fun j hj i hi => ?_) (fun i p => ?_) (h.basis.2.2.2.1 o h.ho s hs)).overlap a ha b hb
  --> j : ℕ;  hj : j < nM o s;  i : ℕ;  hi : i ≤ j
  --> ⊢ GW o s i j = (∑ p ∈ range (nM o s), (if p < nM o s then C0 o s j p else 0) * ∑ q ∈ range (nM o s), Sp o s p q * if q < nM o s then C0 o s i q else 0) - ∑ k ∈ range i, GW o s k j * GW o s k i / GW o s k k
  · rw [GW, if_pos ⟨hi, hj⟩, CSC, if_pos ⟨hi, hj⟩]; congr 1
    --> ⊢ ∑ p ∈ range (nM o s), C0 o s j p * SC o s i p = ∑ p ∈ range (nM o s), …
    refine sum_rc fun p hp => ?_
    --> p : ℕ;  hp : p < nM o s  ⊢ C0 o s j p * SC o s i p = …
    rw [SC, if_pos ⟨by omega, hp⟩, if_pos hp]; congr 1; /-> ⊢ ∑ q ∈ range (nM o s), Sp o s p q * C0 o s i q = … -/ exact sum_rc fun q hq => by rw [if_pos hq]
  --> i p : ℕ
  --> ⊢ GU o s i p = ((if p < nM o s then C0 o s i p else 0) - ∑ k ∈ range i, GW o s k i / √(GW o s k k) * GU o s k p) / √(GW o s i i)
  · by_cases hp : p < nM o s
    --> hp : p < nM o s
    · by_cases hi : i < nM o s
      --> hi : i < nM o s
      · rw [GU, if_pos ⟨hi, hp⟩, if_pos hp]; /-> ⊢ (C0 o s i p - ∑ k ∈ range i, GR o s i k * GU o s k p) / √(GW o s i i) = (C0 o s i p - …) / √(GW o s i i) -/ rfl
      --> hi : ¬i < nM o s
      · rw [z i p (by tauto), show GW o s i i = 0 by rw [GW, if_neg (by tauto)]]; /-> ⊢ 0 = ((if p < nM o s then C0 o s i p else 0) - ∑ k ∈ range i, GW o s k i / √(GW o s k k) * GU o s k p) / √0 -/ simp
    --> hp : ¬p < nM o s
    · simp [fun i => z i p (by tauto), hp]
theorem ip_lcCh (hs : s < 2) {n m} (hn : n ≤ m) (hm : m ≤ nM o s) (c d) :
    ip (lc n c (Ch o s)) (lc m d (Ch o s)) = ∑ a ∈ range n, c a * d a := by
  rw [bil_ip.two (tCh _ _) (tCh _ _)]
  --> ⊢ ∑ i ∈ range n, c i * ∑ j ∈ range m, d j * ip (Ch o s i) (Ch o s j) = ∑ a ∈ range n, c a * d a
  exact sum_rc fun a ha => by rw [sum_rc fun b hb => by rw [h.orth hs (by omega) (by omega)], sum_dr (by omega)]
theorem SU_eq (hs : s < 2) (ha : a < nM o s) (hj : j < nX o s + nL o) : SU o s a j = ip (xi o s j) (Ch o s a) := by
  rw [xi, rb_ip.ps (tF3 ..) (tCh ..) (h.pCh hs a), SU, if_pos ⟨ha, hj⟩, Ch, bil_ip.lin' (tF3 _ _) (tF3 ..)]
  --> ⊢ ∑ b ∈ range (nM o s), GU o s a b * Sp o s j b = ∑ i ∈ range (nM o s), GU o s a i * ip (F3 o s j) (F3 o s i)
  exact sum_rc fun b hb => by rw [Sp_eq (hb.trans_le (h.MF hs))]
theorem pCb (hs : s < 2) (a) : Par s (Cb o s a) := Par.lc fun _ hi => (h.good hs hi).par
theorem pgb (hs : s < 2) (u) : Par s (gb o u s) := Par.lc fun _ _ => h.pCb hs _
theorem SB_eq (hs : s < 2) (ha : a < nM o s) (hj : j < nX o s + nL o) : SB o s a j = ip (xi o s j) (Cb o s a) := by
  rw [xi, rb_ip.ps (tF3 ..) (tCb ..) (h.pCb hs a), SB, if_pos ⟨ha, hj⟩, Cb, bil_ip.lin' (tF3 _ _) (tF3 ..)]
  --> ⊢ ∑ b ∈ range (nM o s), GB o s a b * Sp o s j b = ∑ i ∈ range (nM o s), GB o s a i * ip (F3 o s j) (F3 o s i)
  exact sum_rc fun b hb => by rw [Sp_eq (hb.trans_le (h.MF hs))]
theorem span (hs : s < 2) (hb : b < nM o s) : F3 o s b = lc (nM o s) (fun a => SU o s a b) (Ch o s) := by
  have : Matrix.of (fun a p : Fin (nM o s) => GU o s a p) * Matrix.of (fun p a : Fin (nM o s) => SU o s a p) = 1 := by
    ext a c
    --> a c : Fin (nM o s)
    --> ⊢ ((Matrix.of fun a p => GU o s ↑a ↑p) * Matrix.of fun p a => SU o s ↑a ↑p) a c = 1 a c
    have := h.orth hs a.2 c.2
    --> this : ip (Ch o s ↑a) (Ch o s ↑c) = if ↑a = ↑c then 1 else 0
    rw [Ch, bil_ip.lin _ _ _ _ (tF3 _ _) (tCh ..), sum_range] at this
    --> this : ∑ i, GU o s ↑a ↑i * ip (F3 o s ↑i) (Ch o s ↑c) = if ↑a = ↑c then 1 else 0
    simp only [Matrix.mul_apply, Matrix.of_apply, Matrix.one_apply, Fin.ext_iff, ← this]
    --> ⊢ ∑ j, GU o s ↑a ↑j * SU o s ↑c ↑j = ∑ i, GU o s ↑a ↑i * ip (F3 o s ↑i) (Ch o s ↑c)
    exact sum_congr rfl fun p _ => by rw [h.SU_eq hs c.2 (p.2.trans_le (h.MA hs)), h.xi_eq hs p.2]
  have k := mul_eq_one_comm.1 this
  --> k : ((Matrix.of fun p a => SU o s ↑a ↑p) * Matrix.of fun a p => GU o s ↑a ↑p) = 1
  unfold Ch; rw [lc_lc]; ext x
  --> x : Space
  --> ⊢ F3 o s b x = lc (nM o s) (fun j => ∑ i ∈ range (nM o s), SU o s i b * GU o s i j) (F3 o s) x
  rw [← sum_dl hb fun p => F3 o s p x]
  --> ⊢ ∑ b_1 ∈ range (nM o s), (if b = b_1 then 1 else 0) * F3 o s b_1 x = …
  refine sum_rc fun p hp => ?_
  --> p : ℕ;  hp : p < nM o s  ⊢ (if b = p then 1 else 0) * F3 o s p x = … p * F3 o s p x
  have := congrFun₂ k ⟨b, hb⟩ ⟨p, hp⟩
  --> this : ((Matrix.of fun p a => SU o s ↑a ↑p) * Matrix.of fun a p => GU o s ↑a ↑p) ⟨b, hb⟩ ⟨p, hp⟩ = 1 ⟨b, hb⟩ ⟨p, hp⟩
  simp only [Matrix.mul_apply, Matrix.of_apply, Matrix.one_apply, Fin.ext_iff] at this
  --> this : ∑ j, SU o s (↑j) b * GU o s (↑j) p = if b = p then 1 else 0
  beta_reduce; /-> ⊢ (if b = p then 1 else 0) * F3 o s p x = (∑ i ∈ range (nM o s), SU o s i b * GU o s i p) * F3 o s p x -/ rw [sum_range, this]
theorem Tp_eq (s a b) : Tp o s a b = kin (F3 o s a) (F3 o s b) := by
  have d (k i x) : HasDerivAt (F1 o k i) (FW o i * (-2 * EA o (fsh o i)) *
      pr (fnn o i + 1) (EH o (fsh o i)) (EC o (fsh o i) k) (EA o (fsh o i)) (EC o (fsh o i) k) x) x := by
    unfold F1; rw [h.hEH, mul_assoc]; /-> ⊢ HasDerivAt (fun x => FW o i * pr (fnn o i) (1 / (2 * EA o (fsh o i))) (EC o (fsh o i) k) (EA o (fsh o i)) (EC o (fsh o i) k) x) (FW o i * (-2 * EA o (fsh o i) * pr (fnn o i + 1) (1 / (2 * EA o (fsh o i))) (EC o (fsh o i) k) (EA o (fsh o i)) (EC o (fsh o i) k) x)) x -/ exact (pr_deriv' (EA_pos _ _) _ _ _).const_mul _
  rw [F3, F3, kin_t3 (tF3 o s a) (tF3 o s b) (fun k => d k _) (fun k => d k _)]
  simp only [O1_eq, ww_ov (EA_pos _ _) (EA_pos _ _)]; rfl
theorem Cx_eq (hs : s < 2) (ha : a < nX o s + nL o) (hb : b < nX o s + nL o) :
    CxT o s (max a b) (min a b) = cou (xi o s a) (xi o s b) / (2 * PI) := by
  refine sym_tab (A := CxT o s) (B := fun a b => cou (xi o s a) (xi o s b) / (2 * PI)) (fun _ _ => by rw [bil_cou.symm _ _ (txi ..) (txi ..)])
    (fun a ha b hb => ?_) ha hb
  --> ha✝ : a✝ < nX o s + nL o;  hb✝ : b✝ < nX o s + nL o;  hb : b ≤ a
  --> ⊢ CxT o s a b = cou (xi o s a) (xi o s b) / (2 * PI)
  have e (a) (ha : a < nX o s + nL o) (z : ℝ) (x : Space) : F1 o 0 (fi o s a 0) (x 0) * F1 o 1 (fi o s a 1) (x 1) *
      (FW o (fi o s a 2) * pr (fnn o (fi o s a 2)) (EH o (fsh o (fi o s a 0))) z (EA o (fsh o (fi o s a 0))) z (x 2)) =
      hcf o s a * hermiteGauss (EA o (fsh o (fi o s a 0))) (fun k => fnn o (fi o s a k))
        (pt (fun k => if k = 2 then z else EC o (fsh o (fi o s a 0)) k) - x) := by
    have p := EA_pos o (fsh o (fi o s a 0))
    --> p : 0 < EA o (fsh o (fi o s a 0))
    rw [herm_eq p fun k => fnn o (fi o s a k), hcf, ← mul_assoc (_ / _), div_mul_cancel₀ _ (by positivity)]
    --> ⊢ … = FW o (fi o s a 0) * FW o (fi o s a 1) * FW o (fi o s a 2) * t3 (fun k => pr (fnn o (fi o s a k)) (1 / (2 * EA o (fsh o (fi o s a 0)))) (if k = 2 then z else EC o (fsh o (fi o s a 0)) k) (EA o (fsh o (fi o s a 0))) (if k = 2 then z else EC o (fsh o (fi o s a 0)) k)) x
    simp only [F1, h.basis.2.1 o h.ho s hs a ha 1 (by simp), h.hEH, t3, OfNat.zero_ne_ofNat, OfNat.one_ne_ofNat, if_true, if_false]; ring
  have e1 (a) (ha : a < nX o s + nL o) := funext fun x => Eq.trans (b := _) (a := F3 o s a x)
    (by rw [F3, t3]; congr 1; rw [F1, h.basis.2.1 o h.ho s hs a ha 2 (by simp)]) (e a ha (EC o (fsh o (fi o s a 0)) 2) x)
  --> e1 : ∀ a < nX o s + nL o, F3 o s a = fun x => hcf o s a * hermiteGauss (EA o (fsh o (fi o s a 0))) (fun k => fnn o (fi o s a ↑k)) ((pt fun k => if k = 2 then EC o (fsh o (fi o s a 0)) 2 else EC o (fsh o (fi o s a 0)) k) - x)
  have e2 := funext fun x => Eq.trans (a := F3 o s a (rfl3 x)) (by
    --> x : Space
    --> ⊢ F3 o s a (rfl3 x) = (-1) ^ fnn o (fi o s a 2) * (F1 o 0 (fi o s a 0) (x.ofLp 0) * F1 o 1 (fi o s a 1) (x.ofLp 1) * (FW o (fi o s a 2) * pr (fnn o (fi o s a 2)) (EH o (fsh o (fi o s a 0))) (-EC o (fsh o (fi o s a 0)) 2) (EA o (fsh o (fi o s a 0))) (-EC o (fsh o (fi o s a 0)) 2) (x.ofLp 2)))
    simp only [F3, t3, rfl3_0, rfl3_1, rfl3_2, F1, pr_neg, h.basis.2.1 o h.ho s hs a ha 2 (by simp)]; ring)
    ((congrArg ((-1) ^ fnn o (fi o s a 2) * ·) (e a ha (-EC o (fsh o (fi o s a 0)) 2) x)).trans (mul_assoc _ _ _).symm)
  --> e2 : (fun x => F3 o s a (rfl3 x)) = fun x => (-1) ^ fnn o (fi o s a 2) * hcf o s a * hermiteGauss (EA o (fsh o (fi o s a 0))) (fun k => fnn o (fi o s a ↑k)) ((pt fun k => if k = 2 then -EC o (fsh o (fi o s a 0)) 2 else EC o (fsh o (fi o s a 0)) k) - x)
  rw [CxT, if_pos ⟨hb, ha⟩]; split_ifs with Z
  --> Z : EC o (fsh o (fi o s b 2)) 2 = 0 ∧ fnn o (fi o s b 2) % 2 = s
  --> ⊢ cou1 o s a b (EC o (fsh o (fi o s a 0)) 2) / (2 * PI) = cou (xi o s a) (xi o s b) / (2 * PI)
  · rw [xi, xi, (par_F3 Z.1 Z.2).ps, rb_cou.ps (tF3 ..) (tF3 ..) (par_F3 Z.1 Z.2), show F3 o s a = _ from e1 a ha, show F3 o s b = _ from e1 b (by omega), cou_smul]
    --> ⊢ … = (hcf o s a * hcf o s b * cou (fun x => hermiteGauss (EA o (fsh o (fi o s a 0))) (fun k => fnn o (fi o s a ↑k)) ((pt fun k => if k = 2 then EC o (fsh o (fi o s a 0)) 2 else EC o (fsh o (fi o s a 0)) k) - x)) fun x => hermiteGauss (EA o (fsh o (fi o s b 0))) (fun k => fnn o (fi o s b ↑k)) ((pt fun k => if k = 2 then EC o (fsh o (fi o s b 0)) 2 else EC o (fsh o (fi o s b 0)) k) - x)) / (2 * PI)
    simp only [cou, hermiteGauss_repulsion (EA_pos _ _) (EA_pos _ _), hcoul_eq]; rfl
  --> Z : ¬(EC o (fsh o (fi o s b 2)) 2 = 0 ∧ fnn o (fi o s b 2) % 2 = s)
  --> ⊢ (cou1 o s a b (EC o (fsh o (fi o s a 0)) 2) + (-1) ^ s * ((-1) ^ fnn o (fi o s a 2) * cou1 o s a b (-EC o (fsh o (fi o s a 0)) 2))) / 2 / (2 * PI) = …
  rw [xi, xi, rb_cou.ps2 _ (tF3 ..) (tF3 ..), e2, show F3 o s a = _ from e1 a ha, show F3 o s b = _ from e1 b (by omega), cou_smul, cou_smul]
  simp only [cou, hermiteGauss_repulsion (EA_pos _ _) (EA_pos _ _), hcoul_eq]
  rw [mul_assoc ((-1) ^ fnn o (fi o s a 2)), mul_assoc ((-1) ^ fnn o (fi o s a 2))]; rfl
theorem perp (hs : s < 2) (ha : a < nM o s) {u : Fn} (hu : Rapid u) : ip (Ch o s a) (Fo o u) = 0 := by
  have k : ip (Ch o s a) (fb o u s) = ip (Ch o s a) u := by
    rw [fb, bil_ip.lin' (tCh _ _) (tCh ..), sum_rc fun b hb => by rw [h.orth hs ha hb], sum_dr ha, cv]
  unfold Fo
  --> ⊢ (ip (Ch o s a) fun x => u x - (fb o u 0 x + fb o u 1 x)) = 0
  rw [ip_sub' hu ((tfb ..).add (tfb ..)).rapid (tCh ..).rapid, ip_add' (tfb ..).rapid (tfb ..).rapid (tCh ..).rapid]
  --> ⊢ ip (Ch o s a) u - (ip (Ch o s a) (fb o u 0) + ip (Ch o s a) (fb o u 1)) = 0
  have p := h.pCh hs a
  --> p : Par s (Ch o s a)
  interval_cases s
  --> hs : 0 < 2;  ha : a < nM o 0;  k : ip (Ch o 0 a) (fb o u 0) = ip (Ch o 0 a) u;  p : Par 0 (Ch o 0 a)
  --> ⊢ ip (Ch o 0 a) u - (ip (Ch o 0 a) (fb o u 0) + ip (Ch o 0 a) (fb o u 1)) = 0
  · rw [k, p.ip (h.pfb (s := 1) (by simp) u) rfl]; /-> ⊢ ip (Ch o 0 a) u - (ip (Ch o 0 a) u + 0) = 0 -/ ring
  --> hs : 1 < 2;  ha : a < nM o 1;  k : ip (Ch o 1 a) (fb o u 1) = ip (Ch o 1 a) u;  p : Par 1 (Ch o 1 a)
  --> ⊢ ip (Ch o 1 a) u - (ip (Ch o 1 a) (fb o u 0) + ip (Ch o 1 a) (fb o u 1)) = 0
  · rw [k, p.ip (h.pfb (s := 0) (by simp) u) rfl]; /-> ⊢ ip (Ch o 1 a) u - (0 + ip (Ch o 1 a) u) = 0 -/ ring
end B0
end W
end
end

-- Module Kers
def Kers.Facts : Prop :=
  (∀ «o» : ℕ, «o» < (2 : ℕ) → (∀ «g» : ℕ, «g» < (Numerics.«nB» «o») → (((0 : ℝ) < (Numerics.«bt» «o» «g»)) ∧ (((0 : ℝ) < (Numerics.«bc» «o» «g»)) ∧ ((0 : ℝ) < (Numerics.«bz» «o» «g»)))))) ∧
  (∀ «o» : ℕ, «o» < (2 : ℕ) → (∀ «g» : ℕ, «g» < (Numerics.«nB» «o») → (∀ «k» : ℕ, … (the rest restates the numerics in Lean)
section
noncomputable section
namespace W
open QM Finset Numerics
open Real (exp)
variable {o q s g a b v : ℕ}

def AX (o g k : ℕ) : Ax := ⟨cn o g k, clo o g k, chi o g k⟩
def WZ (o g : ℕ) : Space → Space → ℝ := wz (AX o g) (cx o g) (bc o g) (bt o g)
def NU (o a : ℕ) : Space := pt (nucX o a)
def WT (o a b : ℕ) : Space → Space → ℝ := wT (tn o a b) (tc o a b) (ta o b) (NU o a)
def Rad (o a : ℕ) (x : Space) : ℝ := ∑ b ∈ range (nW o),
  (box (tn o a b) (fun i j k => tmf o a b i j k * mono (ta o b) (NU o a) i j k x) - 1 / 2 * WT o a b x x)
def GG (o s v : ℕ) : Fn := if v < nZ o s then lc (nY o s) (CT o s v) (F3 (o + 2) s) else F3 (o + 2) s (nY o s + (v - nZ o s))
@[fun_prop] theorem tGG (o s v) : Trial (GG o s v) := by unfold GG; split_ifs; /-> h✝ : v < nZ o s  ⊢ Trial (lc (nY o s) (CT o s v) (F3 (o + 2) s)) -/ exacts [trial_lc (tF3 _ _), tF3 ..]
def D1 (q g k i : ℕ) (x : ℝ) : ℝ := DW q g i * pr (fnn (q + 2) i) (1 / (2 * DA q g i)) (EC (q + 2) (fsh (q + 2) i) k) (DA q g i) (EC (q + 2) (fsh (q + 2) i) k) x
def D3 (q g s a : ℕ) : Fn := t3 fun k => D1 q g k (fi (q + 2) s a k)
def DS (q g s v : ℕ) : Fn := lc (nK q g s) (CK q g s v) (D3 q g s)
theorem DA_pos (q g i) : 0 < DA q g i := by
  unfold DA; split_ifs with h
  --> h : EA (q + 2) (fsh (q + 2) i) < 2 * bt (q % 2) g
  --> ⊢ 0 < 1 / (1 / EA (q + 2) (fsh (q + 2) i) - 1 / (2 * bt (q % 2) g))
  · exact one_div_pos.2 (sub_pos.2 (one_div_lt_one_div_of_lt (EA_pos _ _) h))
  --> h : ¬EA (q + 2) (fsh (q + 2) i) < 2 * bt (q % 2) g  ⊢ 0 < 1
  · exact one_pos
theorem tD3 (q g s a) : Trial (D3 q g s a) := trial_t3 fun _ => (trial_pr (DA_pos ..) _ _ _ _).const_mul _
theorem tDS (q g s a) : Trial (DS q g s a) := trial_lc (tD3 _ _ _)
def OMG (o g : ℕ) : Fn := fun z => env (AX o g) (fun a b c => 1 / cx o g a b c) z / (bc o g * √(4 * bt o g / PI) ^ 3)
theorem sOMG (o g) : Slow (OMG o g) := slow_env.div_const _
theorem pot_OMG (f f' : Fn) : pot (OMG o g) f f' = pot (env (AX o g) fun a b c => 1 / cx o g a b c) f f' / (bc o g * √(4 * bt o g / PI) ^ 3) := by
  simp only [pot, OMG, div_mul_eq_mul_div, integral_div]
theorem sum_GG (F : ℕ → Fn → ℝ) : ∑ v ∈ range (nZ o s + nT o s), F v (GG o s v) =
    ∑ v ∈ range (nZ o s), F v (lc (nY o s) (CT o s v) (F3 (o + 2) s)) + ∑ v ∈ range (nT o s), F (nZ o s + v) (F3 (o + 2) s (nY o s + v)) := by
  rw [sum_range_add]; congr 1
  --> ⊢ ∑ x ∈ range (nZ o s), F x (GG o s x) = ∑ v ∈ range (nZ o s), F v (lc (nY o s) (CT o s v) (F3 (o + 2) s))
  · exact sum_rc fun v hv => by rw [GG, if_pos hv]
  --> ⊢ ∑ x ∈ range (nT o s), F (nZ o s + x) (GG o s (nZ o s + x)) = …
  · simp [GG]
def TS (o : ℕ) (F : ℕ → ℕ → ℕ → ℕ → ℕ → ℝ) : ℝ := ∑ a ∈ range 3, ∑ b ∈ range (nW o), box (tn o a b) (F a b)
def TK (o s v : ℕ) (F : ℕ → ℕ → ℕ → ℕ → ℕ → ℝ) : ℝ := F (tA o s v) (tB o s v) (fnn (o + 2) (fi (o + 2) s (nY o s + v) 0))
  (fnn (o + 2) (fi (o + 2) s (nY o s + v) 1)) (fnn (o + 2) (fi (o + 2) s (nY o s + v) 2))
def wgt (o a b i j k : ℕ) : ℝ := tr o a b ^ 3 * (√((2 * ta o b) ^ i / i.factorial) * √((2 * ta o b) ^ j / j.factorial) * √((2 * ta o b) ^ k / k.factorial))

structure B1 (o : ℕ) : Prop extends B0 o where
  kers : Kers.Facts
namespace B1
variable (h : B1 o)
include h
theorem pos (hg : g < nB o) : 0 < bt o g ∧ 0 < bc o g ∧ 0 < bz o g := h.kers.1 o h.ho g hg
theorem ok (hg : g < nB o) : ∀ k < 3, (AX o g k).OK := h.kers.2.1 o h.ho g hg
theorem cx01 (hg : g < nB o) : Cl (AX o g) fun a b c => 0 < cx o g a b c ∧ cx o g a b c ≤ 1 := h.kers.2.2.2.1 o h.ho g hg
theorem goodG (hs : s < 2) (ha : a < nY o s + nT o s) : Good (o + 2) s a :=
  have ⟨_, _, _, _, _, _, f, g, _⟩ := h.kers
  have ⟨b, c, d, e⟩ := g o h.ho s hs a ha
  ⟨f o h.ho s hs a ha, b, c, d, e⟩
theorem pGG (hs : s < 2) (hv : v < nZ o s + nT o s) : Par s (GG o s v) := by
  unfold GG; split_ifs
  --> h✝ : v < nZ o s  ⊢ Par s (lc (nY o s) (CT o s v) (F3 (o + 2) s))
  exacts [Par.lc fun a ha => (h.goodG hs (by omega)).par, (h.goodG hs (by omega)).par]
theorem nu_pos (hs : s < 2) (hv : v < nZ o s + nT o s) : 0 < nu o s v := h.kers.2.2.2.2.2.2.2.2.2.2.2.1 o h.ho s hs v hv
theorem tay (ha : a < 3) (hb : b < nW o) : (tn o a b = 0 ∨ tn o a b = 4 ∨ tn o a b = 6) ∧ 0 < ta o b ∧ 0 < tr o a b :=
  h.kers.2.2.2.2.2.2.2.2.2.2.2.2.1 o h.ho a ha b hb
theorem WZ_diag (hg : g < nB o) (x) : WZ o g x x = bc o g * tkf (AX o g) (cx o g) (fun k => (AX o g k).E (4 * bt o g)) x :=
  wz_diag (h.ok hg) (h.pos hg).1 x
theorem WZ_rfl (hg : g < nB o) (x) : WZ o g (rfl3 x) (rfl3 x) = WZ o g x x := by
  rw [h.WZ_diag hg, h.WZ_diag hg, par_tkf (fun c hc z => Ax.E_even (X := AX o g 2) (h.kers.2.2.1 o h.ho g hg) hc z) x]; /-> ⊢ bc o g * ((-1) ^ 0 * tkf (AX o g) (cx o g) (fun k => (AX o g k).E (4 * bt o g)) x) = bc o g * tkf (AX o g) (cx o g) (fun k => (AX o g k).E (4 * bt o g)) x -/ simp

theorem conv_DS (hq : q < 4) (e : q % 2 = o) (hg : g < nB o) (hs : s < 2) (v x) :
    ip (DS q g s v) (gs (2 * bt o g) x) = lc (nK q g s) (CK q g s v) (F3 (q + 2) s) x := by
  have t := (h.pos hg).1
  --> t : 0 < bt o g
  rw [DS, bil_ip.lin _ _ _ _ (tD3 _ _ _) (trial_gs (by positivity) _)]
  --> ⊢ ∑ i ∈ range (nK q g s), CK q g s v i * ip (D3 q g s i) (gs (2 * bt o g) x) = …
  refine sum_rc fun a ha => congrArg _ ?_
  --> a : ℕ;  ha : a < nK q g s  ⊢ ip (D3 q g s a) (gs (2 * bt o g) x) = F3 (q + 2) s a x
  have k (k) (hk : k < 3) (x) : ∫ z, D1 q g k (fi (q + 2) s a k) z * exp (-(2 * bt o g) * (z - x) ^ 2) = F1 (q + 2) k (fi (q + 2) s a k) x := by
    obtain ⟨_, m, l⟩ := h.kers.2.2.2.2.1 q hq g (e ▸ hg) s hs a ha k hk
    --> left✝ : fi (q + 2) s a k < nK1 q g;  m : smo (q + 2) (fsh (q + 2) (fi (q + 2) s a k)) = 0
    --> l : EA (q + 2) (fsh (q + 2) (fi (q + 2) s a k)) < 2 * bt (q % 2) g
    generalize fi (q + 2) s a k = i at *
    --> i : ℕ;  left✝ : i < nK1 q g;  m : smo (q + 2) (fsh (q + 2) i) = 0
    --> l : EA (q + 2) (fsh (q + 2) i) < 2 * bt (q % 2) g
    --> ⊢ ∫ (z : ℝ), D1 q g k i z * exp (-(2 * bt o g) * (z - x) ^ 2) = F1 (q + 2) k i x
    have p := DA_pos q g i
    --> p : 0 < DA q g i
    have A : EA (q + 2) (fsh (q + 2) i) = DA q g i * (2 * bt o g / (DA q g i + 2 * bt o g)) := by
      have p' := EA_pos (q + 2) (fsh (q + 2) i)
      --> p' : 0 < EA (q + 2) (fsh (q + 2) i)
      have : 1 / DA q g i = 1 / EA (q + 2) (fsh (q + 2) i) - 1 / (2 * bt o g) := by rw [DA, if_pos l, one_div_one_div, e]
      field_simp at this ⊢; /-> this : EA (q + 2) (fsh (q + 2) i) * 2 * bt o g = DA q g i * (2 * bt o g - EA (q + 2) (fsh (q + 2) i))  ⊢ EA (q + 2) (fsh (q + 2) i) * (DA q g i + 2 * bt o g) = DA q g i * 2 * bt o g -/ linarith
    simp only [D1, mul_assoc (DW _ _ _), integral_const_mul]
    --> ⊢ DW q g i * ∫ (a : ℝ), pr (fnn (q + 2) i) (1 / (2 * DA q g i)) (EC (q + 2) (fsh (q + 2) i) k) (DA q g i) (EC (q + 2) (fsh (q + 2) i) k) a * exp (-(2 * bt o g) * (a - x) ^ 2) = F1 (q + 2) k i x
    rw [conv_eq p (by positivity), F1, EH, if_pos (.inr m), A, DW, e, ← mul_assoc, div_mul_cancel₀ _ (by rw [PI]; /-> ⊢ √(Real.pi / (DA q g i + 2 * bt o g)) * (2 * bt o g / (DA q g i + 2 * bt o g)) ^ fnn (q + 2) i ≠ 0 -/ positivity)]
    congr 2
    --> ⊢ (1 / (2 * DA q g i) - 1 / (2 * (DA q g i + 2 * bt o g))) / (2 * bt o g / (DA q g i + 2 * bt o g)) ^ 2 = 1 / (2 * (DA q g i * (2 * bt o g / (DA q g i + 2 * bt o g))))
    · field_simp; /-> ⊢ DA q g i + 2 * bt o g - DA q g i = 2 * bt o g -/ ring
    --> ⊢ EC (q + 2) (fsh (q + 2) i) k + (EC (q + 2) (fsh (q + 2) i) k - EC (q + 2) (fsh (q + 2) i) k) / (2 * bt o g / (DA q g i + 2 * bt o g)) = EC (q + 2) (fsh (q + 2) i) k
    · simp
  rw [D3, gs_t3', ip_t3, k 0 (by simp), k 1 (by simp), k 2 (by simp)]; /-> ⊢ F1 (q + 2) 0 (fi (q + 2) s a 0) (co3 x 0) * F1 (q + 2) 1 (fi (q + 2) s a 1) (co3 x 1) * F1 (q + 2) 2 (fi (q + 2) s a 2) (co3 x 2) = F3 (q + 2) s a x -/ rfl

theorem norm_DS (hq : q < 4) (e : q % 2 = o) (hg : g < nB o) (hs : s < 2) (n y) :
    pot (OMG o g) (lc n y (DS q g s)) (lc n y (DS q g s)) = quad n (NG q g s) y := by
  unfold DS NG NH
  --> ⊢ pot (OMG o g) (lc n y fun v => lc (nK q g s) (CK q g s v) (D3 q g s)) (lc n y fun v => lc (nK q g s) (CK q g s v) (D3 q g s)) = quad n (fun v w => ∑ a ∈ range (nK q g s), CK q g s v a * ∑ b ∈ range (nK q g s), NP q g s a b * CK q g s w b) y
  rw [lc_lc, (bil_pot (sOMG o g)).quad (tD3 _ _ _), ← quad_cj]
  --> ⊢ (quad (nK q g s) (fun i j => pot (OMG o g) (D3 q g s i) (D3 q g s j)) fun j => ∑ i ∈ range n, y i * CK q g s i j) = quad (nK q g s) (NP q g s) fun i => ∑ a ∈ range n, y a * CK q g s a i
  refine (quad_tri (fun _ _ => pot_comm _ _ _) (fun a ha b hb => ?_) _).symm
  --> a : ℕ;  ha : a < nK q g s;  b : ℕ;  hb : b ≤ a  ⊢ (long)
  have lt (a) (ha : a < nK q g s) (k) (hk : k < 3) := (h.kers.2.2.2.2.1 q hq g (e ▸ hg) s hs a ha k hk).1
  --> lt : ∀ a < nK q g s, ∀ k < 3, fi (q + 2) s a k < nK1 q g  ⊢ (long)
  have r := ((tD3 q g s a).rapid.mul_slow (tD3 q g s b).slow)
  --> r : Rapid fun x => D3 q g s a x * D3 q g s b x  ⊢ (long)
  simp only [D3, t3_mul] at r
  --> r : Rapid fun x => t3 (fun k y => D1 q g k (fi (q + 2) s a k) y * D1 q g k (fi (q + 2) s b k) y) x
  --> ⊢ (long)
  rw [if_pos ha, e, pot_OMG, pot_ip']; simp only [D3, t3_mul]
  rw [env, ip_tkf (fun _ _ => Ax.slow_I _ _) r]; congr 1
  refine tk_congr (X := AX o g) (χ := fun a b c => 1 / cx o g a b c)
    (J := fun k c => N1T q g k (max (fi (q + 2) s a k) (fi (q + 2) s b k)) (min (fi (q + 2) s a k) (fi (q + 2) s b k)) c) fun k hk c hc => ?_
  --> k : ℕ;  hk : k < 3;  c : ℕ;  hc : c < (AX o g k).n + 1
  --> ⊢ N1T q g k (max (fi (q + 2) s a k) (fi (q + 2) s b k)) (min (fi (q + 2) s a k) (fi (q + 2) s b k)) c = ∫ (z : ℝ), (AX o g k).I c z * (D1 q g k (fi (q + 2) s a k) z * D1 q g k (fi (q + 2) s b k) z)
  refine sym_tab (A := fun i j => N1T q g k i j c) (B := fun i j => ∫ z, (AX o g k).I c z * (D1 q g k i z * D1 q g k j z))
    (fun _ _ => by simp only [mul_comm]) (fun i hi j hj => ?_) (lt a ha k hk) (lt b (by omega) k hk)
  --> i : ℕ;  hi : i < nK1 q g;  j : ℕ;  hj : j ≤ i
  --> ⊢ N1T q g k i j c = ∫ (z : ℝ), (AX o g k).I c z * (D1 q g k i z * D1 q g k j z)
  have p := add_pos (DA_pos q g i) (DA_pos q g j)
  --> p : 0 < DA q g i + DA q g j
  rw [N1T, e, if_pos ⟨hj, hi, hc⟩]
  --> ⊢ N1d q g k i j c = ∫ (z : ℝ), (AX o g k).I c z * (D1 q g k i z * D1 q g k j z)
  simp only [N1d, e, D1, mul_mul_mul_comm (DW q g i), pco_eq p, mul_left_comm ((AX o g k).I c _), integral_const_mul]; congr 1
  simp only [mul_sum]
  rw [integral_finsetSum _ fun t _ => (((trial_pr p _ _ _ _).const_mul _).rapid.slow_mul (Ax.slow_I _ _)).integrable]
  refine sum_rc fun t _ => ?_
  --> t : ℕ;  x✝ : t < fnn (q + 2) i + fnn (q + 2) j + 1  ⊢ (long)
  simp only [mul_left_comm ((AX o g k).I c _), integral_const_mul]
  rw [Ax.int_I (h.ok hg k hk) hc (trial_pr p _ _ _ _).integrable]; simp only [iv_eq p, Ax.ful_eq p]; rfl

theorem member (hg : g < nB o) (l : ℝ) (y : ℕ → ℕ → ℝ) : Mem (WZ o g)
    (fun x => l * lc (nK (o + 2) g 0) (CK (o + 2) g 0 0) (F3 (o + 2 + 2) 0) x +
      ∑ s ∈ range 2, ∑ v ∈ range (nZ o s), y s v * lc (nK o g s) (CK o g s v) (F3 (o + 2) s) x)
    (l ^ 2 * NG (o + 2) g 0 0 0 + 2 * l * ∑ s ∈ range 2, ∑ v ∈ range (nZ o s), y s v * pot (OMG o g) (DS o g s v) (DS (o + 2) g 0 0) +
      ∑ s ∈ range 2, quad (nZ o s) (NG o g s) (y s)) := by
  have o4 : o + 2 < 4 := by have := h.ho; omega
  have o4' : o < 4 := by omega
  obtain ⟨t, c, _⟩ := h.pos hg
  --> t : 0 < bt o g;  c : 0 < bc o g;  right✝ : 0 < bz o g
  have T (s) : Trial (lc (nZ o s) (y s) (DS o g s)) := trial_lc (tDS _ _ _)
  have m := wz_mem (h.ok hg) t c (fun a ha b hb c hc => (h.cx01 hg a ha b hb c hc).1) (((T 0).add (T 1)).add ((tDS (o + 2) g 0 0).const_mul l)).rapid
  have B := rb_pot (sOMG o g) fun z => by
    --> z : Space  ⊢ OMG o g (rfl3 z) = (-1) ^ 0 * OMG o g z
    rw [OMG, env, par_tkf (fun c hc z => Ax.I_even (X := AX o g 2) (h.kers.2.2.1 o h.ho g hg) hc z) z, mul_div_assoc]; /-> ⊢ (-1) ^ 0 * (tkf (AX o g) (fun a b c => 1 / cx o g a b c) (fun k => (AX o g k).I) z / (bc o g * √(4 * bt o g / PI) ^ 3)) = (-1) ^ 0 * OMG o g z -/ rfl
  --> B : RBil (pot (OMG o g))
  have P (s) (hs : s < 2) : Par s (lc (nZ o s) (y s) (DS o g s)) := Par.lc fun v _ => Par.lc fun a ha => by
    --> s : ℕ;  hs : s < 2;  v : ℕ;  x✝ : v < nZ o s;  a : ℕ;  ha : a < nK o g s  ⊢ Par s (D3 o g s a)
    have G := h.goodG hs (a := a) (by have := (h.kers.2.2.2.2.2.1 o h.ho g hg s hs).1; /-> this : nK o g s ≤ nY o s  ⊢ a < nY o s + nT o s -/ omega)
    --> G : Good (o + 2) s a
    refine Par.mod (s := fnn (o + 2) (fi (o + 2) s a 2)) (fun x => ?_) (by have := G.odd; /-> this : fnn (o + 2) (fi (o + 2) s a 2) % 2 = s  ⊢ fnn (o + 2) (fi (o + 2) s a 2) % 2 = s % 2 -/ omega)
    --> x : Space  ⊢ D3 o g s a (rfl3 x) = (-1) ^ fnn (o + 2) (fi (o + 2) s a 2) * D3 o g s a x
    simp only [D3, t3, rfl3_0, rfl3_1, rfl3_2, D1, pr_neg, G.iso 2 (by simp), G.flat, neg_zero]; ring
  have n0 := h.norm_DS o4 h.mod2 hg zero_lt_two 1 fun _ => 1
  --> n0 : pot (OMG o g) (lc 1 (fun x => 1) (DS (o + 2) g 0)) (lc 1 (fun x => 1) (DS (o + 2) g 0)) = quad 1 (NG (o + 2) g 0) fun x => 1
  rw [show lc 1 (fun _ => 1) (DS (o + 2) g 0) = DS (o + 2) g 0 0 by ext; simp [lc]] at n0
  --> n0 : pot (OMG o g) (DS (o + 2) g 0 0) (DS (o + 2) g 0 0) = quad 1 (NG (o + 2) g 0) fun x => 1
  have ad := B.add 1 (T 0) (T 1) (tDS (o + 2) g 0 0)
  --> ad : pot (OMG o g) (fun x => lc (nZ o 0) (y 0) (DS o g 0) x + 1 * lc (nZ o 1) (y 1) (DS o g 1) x) (DS (o + 2) g 0 0) = pot (OMG o g) (lc (nZ o 0) (y 0) (DS o g 0)) (DS (o + 2) g 0 0) + 1 * pot (OMG o g) (lc (nZ o 1) (y 1) (DS o g 1)) (DS (o + 2) g 0 0)
  simp only [one_mul] at ad
  --> ad : pot (OMG o g) (fun x => lc (nZ o 0) (y 0) (DS o g 0) x + lc (nZ o 1) (y 1) (DS o g 1) x) (DS (o + 2) g 0 0) = … + …
  rw [← pot_OMG, B.sq l ((T 0).add (T 1)) (tDS ..), B.split T T P P, ad, n0, h.norm_DS o4' h.mod hg zero_lt_two, h.norm_DS o4' h.mod hg one_lt_two,
    B.lin _ _ _ _ (tDS _ _ _) (tDS ..), B.lin _ _ _ _ (tDS _ _ _) (tDS ..)] at m
  refine (congrArg₂ (Mem (WZ o g)) (funext fun x => ?_) ?_).mp m
  --> x : Space
  --> ⊢ ip (fun x => lc (nZ o 0) (y 0) (DS o g 0) x + lc (nZ o 1) (y 1) (DS o g 1) x + l * DS (o + 2) g 0 0 x) (gs (2 * bt o g) x) = …
  · have G := trial_gs (by positivity : 0 < 2 * bt o g) x
    --> G : Trial (gs (2 * bt o g) x)
    rw [bil_ip.add l ((T 0).add (T 1)) (tDS ..) G, ip_add (T 0).rapid (T 1).rapid G.rapid, sum2]
    --> ⊢ ip (lc (nZ o 0) (y 0) (DS o g 0)) (gs (2 * bt o g) x) + ip (lc (nZ o 1) (y 1) (DS o g 1)) (gs (2 * bt o g) x) + l * ip (DS (o + 2) g 0 0) (gs (2 * bt o g) x) = … + (∑ v ∈ range (nZ o 0), y 0 v * lc (nK o g 0) (CK o g 0 v) (F3 (o + 2) 0) x + ∑ v ∈ range (nZ o 1), y 1 v * lc (nK o g 1) (CK o g 1 v) (F3 (o + 2) 1) x)
    simp only [bil_ip.lin _ _ _ _ (tDS _ _ _) G, h.conv_DS o4 h.mod2 hg zero_lt_two, h.conv_DS o4' h.mod hg zero_lt_two, h.conv_DS o4' h.mod hg one_lt_two]
    --> ⊢ ∑ x_1 ∈ range (nZ o 0), y 0 x_1 * lc (nK o g 0) (CK o g 0 x_1) (F3 (o + 2) 0) x + ∑ x_1 ∈ range (nZ o 1), y 1 x_1 * lc (nK o g 1) (CK o g 1 x_1) (F3 (o + 2) 1) x + … = l * lc (nK (o + 2) g 0) (CK (o + 2) g 0 0) (F3 (o + 2 + 2) 0) x + …
    ring
  --> ⊢ (quad (nZ o 0) (NG o g 0) (y 0) + quad (nZ o 1) (NG o g 1) (y 1) + 2 * l * (∑ i ∈ range (nZ o 0), y 0 i * pot (OMG o g) (DS o g 0 i) (DS (o + 2) g 0 0) + ∑ i ∈ range (nZ o 1), y 1 i * pot (OMG o g) (DS o g 1 i) (DS (o + 2) g 0 0)) + l ^ 2 * quad 1 (NG (o + 2) g 0) fun x => 1) = … + …
  · rw [sum2, sum2, show quad 1 (NG (o + 2) g 0) (fun _ => 1) = NG (o + 2) g 0 0 0 by simp [quad]]; /-> ⊢ … + l ^ 2 * NG (o + 2) g 0 0 0 = l ^ 2 * NG (o + 2) g 0 0 0 + 2 * l * (∑ v ∈ range (nZ o 0), y 0 v * pot (OMG o g) (DS o g 0 v) (DS (o + 2) g 0 0) + ∑ v ∈ range (nZ o 1), y 1 v * pot (OMG o g) (DS o g 1 v) (DS (o + 2) g 0 0)) + (quad (nZ o 0) (NG o g 0) (y 0) + quad (nZ o 1) (NG o g 1) (y 1)) -/ ring

omit h in
theorem sum_CK {n} (e : q % 2 = o) (H : ∀ g < nB o, nK q g s ≤ n) (v x) :
    ∑ g ∈ range (nB o), lc (nK q g s) (CK q g s v) (F3 (q + 2) s) x = lc n (CT q s v) (F3 (q + 2) s) x := by
  simp only [lc, CT, e, sum_mul, ite_mul, zero_mul]; rw [sum_comm]
  --> ⊢ ∑ g ∈ range (nB o), ∑ i ∈ range (nK q g s), CK q g s v i * F3 (q + 2) s i x = ∑ y ∈ range (nB o), ∑ x_1 ∈ range n, if x_1 < nK q y s then CK q y s v x_1 * F3 (q + 2) s x_1 x else 0
  exact sum_rc fun g hg => (sum_cut (H g hg) _).symm
theorem sum_y (y : ℕ → ℕ → ℝ) (x) : ∑ g ∈ range (nB o), ∑ s ∈ range 2, ∑ v ∈ range (nZ o s), y s v * lc (nK o g s) (CK o g s v) (F3 (o + 2) s) x =
    ∑ s ∈ range 2, ∑ v ∈ range (nZ o s), y s v * lc (nY o s) (CT o s v) (F3 (o + 2) s) x := by
  rw [sum_comm]; refine sum_rc fun s hs => ?_
  --> s : ℕ;  hs : s < 2
  --> ⊢ ∑ x_1 ∈ range (nB o), ∑ v ∈ range (nZ o s), y s v * lc (nK o x_1 s) (CK o x_1 s v) (F3 (o + 2) s) x = …
  rw [sum_comm]; /-> ⊢ ∑ y_1 ∈ range (nZ o s), ∑ x_1 ∈ range (nB o), y s y_1 * lc (nK o x_1 s) (CK o x_1 s y_1) (F3 (o + 2) s) x = … -/ simp only [← mul_sum, sum_CK h.mod fun g hg => (h.kers.2.2.2.2.2.1 o h.ho g hg s hs).1]

theorem K1z : ∃ q : ℕ → ℕ → ℝ, ∀ x : Config 19, 2 * ∑ i, lc (nH o) (CT (o + 2) 0 0) (LG o) (x i) - ∑ g ∈ range (nB o), NG (o + 2) g 0 0 0 +
    ∑ s ∈ range 2, ∑ v ∈ range (nZ o s), (∑ i, lc (nY o s) (CT o s v) (F3 (o + 2) s) (x i) - q s v) ^ 2 ≤
      ∑ i, ∑ j, ∑ g ∈ range (nB o), WZ o g (x i) (x j) := by
  obtain ⟨q, hq⟩ : ∃ q : ℕ → ℕ → ℝ, ∀ s v, ∑ g ∈ range (nB o), pot (OMG o g) (DS o g s v) (DS (o + 2) g 0 0) = q s v := ⟨_, fun _ _ => rfl⟩
  refine ⟨q, fun x => ?_⟩
  --> x : Config 19
  obtain ⟨y, hy⟩ : ∃ y : ℕ → ℕ → ℝ, ∀ s v, ∑ i, lc (nY o s) (CT o s v) (F3 (o + 2) s) (x i) = y s v + q s v :=
    ⟨_, fun _ _ => (sub_add_cancel _ _).symm⟩
  have m := sum_rle fun g hg => h.member hg 1 y 19 1 x
  obtain ⟨_, _, _, _, _, f6, _, _, f9, f10, _⟩ := h.kers
  --> left✝⁶ : ∀ o < 2, ∀ g < nB o, 0 < bt o g ∧ 0 < bc o g ∧ 0 < bz o g
  --> left✝⁵ : ∀ o < 2, ∀ g < nB o, ∀ k < 3, ∀ c < cn o g k, clo o g k c ≤ chi o g k c ∧ clo o g k c ≤ clo o g k (c - 1) ∧ chi o g k (c - 1) ≤ chi o g k c
  --> left✝⁴ : ∀ o < 2, ∀ g < nB o, ∀ c < cn o g 2, clo o g 2 c = -chi o g 2 c
  --> left✝³ : ∀ o < 2, ∀ g < nB o, ∀ a < cn o g 0 + 1, ∀ b < cn o g 1 + 1, ∀ c < cn o g 2 + 1, 0 < cx o g a b c ∧ cx o g a b c ≤ 1
  --> left✝² : ∀ q < 4, ∀ g < nB (q % 2), ∀ s < 2, ∀ a < nK q g s, ∀ k < 3, fi (q + 2) s a k < nK1 q g ∧ smo (q + 2) (fsh (q + 2) (fi (q + 2) s a k)) = 0 ∧ EA (q + 2) (fsh (q + 2) (fi (q + 2) s a k)) < 2 * bt (q % 2) g
  --> f6 : ∀ o < 2, ∀ g < nB o, ∀ s < 2, nK o g s ≤ nY o s ∧ nK (o + 2) g 0 ≤ nH o
  --> left✝¹ : ∀ o < 2, ∀ s < 2, ∀ a < nY o s + nT o s, ∀ k < 3, fsh (o + 2) (fi (o + 2) s a k) = fsh (o + 2) (fi (o + 2) s a 0)
  --> left✝ : ∀ o < 2, ∀ s < 2, ∀ a < nY o s + nT o s, EC (o + 2) (fsh (o + 2) (fi (o + 2) s a 0)) 2 = 0 ∧ fnn (o + 2) (fi (o + 2) s a 2) % 2 = s ∧ fsh (o + 2) (fi (o + 2) s a 0) < nS (o + 2) ∧ fnn (o + 2) (fi (o + 2) s a 0) + fnn (o + 2) (fi (o + 2) s a 1) + fnn (o + 2) (fi (o + 2) s a 2) ≤ sd (o + 2) (fsh (o + 2) (fi (o + 2) s a 0))
  --> f10 : ∀ o < 2, ∀ s < 2, psd (nZ o s) fun v w => (if v = w then 1 else 0) - ∑ g ∈ range (nB o), NG o g s v w
  have H (x) : ∑ g ∈ range (nB o), lc (nK (o + 2) g 0) (CK (o + 2) g 0 0) (F3 (o + 2 + 2) 0) x = lc (nH o) (CT (o + 2) 0 0) (LG o) x := by
    rw [sum_CK h.mod2 fun g hg => (f6 o h.ho g hg 0 zero_lt_two).2]
    --> ⊢ lc (nH o) (CT (o + 2) 0 0) (F3 (o + 2 + 2) 0) x = lc (nH o) (CT (o + 2) 0 0) (LG o) x
    exact sum_rc fun j hj => by rw [isS (by omega) (f9 o h.ho j hj)]
  simp only [one_mul, mul_one, one_pow] at m
  rw [← mul_sum, sum_comm] at m
  simp only [sum_add_distrib, h.sum_y, H] at m
  have p (s) (hs : s < 2) := quad_le (f10 o h.ho s hs) (y s)
  --> p : ∀ s < 2, quad (nZ o s) (fun i j => ∑ g ∈ range (nB o), NG o g s i j) (y s) ≤ quad (nZ o s) (fun i j => if i = j then 1 else 0) (y s)
  simp only [quad_sum, quad_diagonal] at p
  --> p : ∀ s < 2, ∑ a ∈ range (nB o), quad (nZ o s) (NG o a s) (y s) ≤ ∑ i ∈ range (nZ o s), 1 * y s i ^ 2
  simp only [sum2, sum_add_distrib, ← mul_sum] at m
  simp only [sum_comm (t := range (nZ o _)), ← mul_sum, hq, hy, mul_add, sum_add_distrib] at m
  simp only [hy, add_sub_cancel_right, sum2, sum_comm (t := range (nB o))]
  --> ⊢ … + (∑ x ∈ range (nZ o 0), y 0 x ^ 2 + ∑ x ∈ range (nZ o 1), y 1 x ^ 2) ≤ ∑ y ∈ range (nB o), ∑ x_1, ∑ x_2, WZ o y (x x_1) (x x_2)
  have p0 := p 0 zero_lt_two; have p1 := p 1 one_lt_two
  --> p0 : ∑ a ∈ range (nB o), quad (nZ o 0) (NG o a 0) (y 0) ≤ ∑ i ∈ range (nZ o 0), 1 * y 0 i ^ 2
  --> p1 : ∑ a ∈ range (nB o), quad (nZ o 1) (NG o a 1) (y 1) ≤ ∑ i ∈ range (nZ o 1), 1 * y 1 i ^ 2
  simp only [sq, one_mul] at p0 p1 ⊢; /-> p0 : ∑ a ∈ range (nB o), quad (nZ o 0) (NG o a 0) (y 0) ≤ ∑ x ∈ range (nZ o 0), y 0 x * y 0 x;  p1 : ∑ a ∈ range (nB o), quad (nZ o 1) (NG o a 1) (y 1) ≤ ∑ x ∈ range (nZ o 1), y 1 x * y 1 x  ⊢ … + (∑ x ∈ range (nZ o 0), y 0 x * y 0 x + ∑ x ∈ range (nZ o 1), y 1 x * y 1 x) ≤ … -/ linarith

theorem K2z (x) : ∑ s ∈ range 2, ∑ v ∈ range (nZ o s), lc (nY o s) (CT o s v) (F3 (o + 2) s) x ^ 2 / nu o s v ≤
    ∑ g ∈ range (nB o), bz o g * WZ o g x x := by
  obtain ⟨y, hy⟩ : ∃ y : ℕ → ℕ → ℝ, ∀ s v, y s v = lc (nY o s) (CT o s v) (F3 (o + 2) s) x / nu o s v := ⟨_, fun _ _ => rfl⟩
  have m (g) (hg : g < nB o) : 2 * ∑ s ∈ range 2, ∑ v ∈ range (nZ o s), y s v * lc (nK o g s) (CK o g s v) (F3 (o + 2) s) x ≤
      ∑ s ∈ range 2, 1 / bz o g * quad (nZ o s) (NG o g s) (y s) + bz o g * WZ o g x x := by
    have := h.member hg 0 y 1 (bz o g) fun _ => x
    --> this : 2 * bz o g * ∑ i, (fun x => 0 * lc (nK (o + 2) g 0) (CK (o + 2) g 0 0) (F3 (o + 2 + 2) 0) x + ∑ s ∈ range 2, ∑ v ∈ range (nZ o s), y s v * lc (nK o g s) (CK o g s v) (F3 (o + 2) s) x) x ≤ 0 ^ 2 * NG (o + 2) g 0 0 0 + 2 * 0 * ∑ s ∈ range 2, ∑ v ∈ range (nZ o s), y s v * pot (OMG o g) (DS o g s v) (DS (o + 2) g 0 0) + ∑ s ∈ range 2, quad (nZ o s) (NG o g s) (y s) + bz o g ^ 2 * ∑ i, ∑ j, WZ o g x x
    have b := (h.pos hg).2.2
    --> b : 0 < bz o g
    simp only [Fin.sum_univ_one, zero_mul, zero_add, mul_zero, zero_pow two_ne_zero] at this
    --> this : 2 * bz o g * … ≤ … + bz o g ^ 2 * WZ o g x x
    rw [← mul_sum]; refine le_of_mul_le_mul_left ?_ b
    --> ⊢ bz o g * (2 * …) ≤ bz o g * (1 / bz o g * ∑ i ∈ range 2, quad (nZ o i) (NG o g i) (y i) + bz o g * WZ o g x x)
    rw [mul_add, ← mul_assoc _ (1 / _), mul_one_div_cancel b.ne']; /-> ⊢ … ≤ 1 * … + bz o g * (bz o g * WZ o g x x) -/ linarith
  have := sum_rle m
  --> this : ∑ i ∈ range (nB o), 2 * ∑ s ∈ range 2, ∑ v ∈ range (nZ o s), y s v * lc (nK o i s) (CK o i s v) (F3 (o + 2) s) x ≤ ∑ i ∈ range (nB o), (∑ s ∈ range 2, 1 / bz o i * quad (nZ o s) (NG o i s) (y s) + bz o i * WZ o i x x)
  rw [← mul_sum, h.sum_y, sum_add_distrib, sum_comm (s := range (nB o))] at this
  --> this : 2 * ∑ s ∈ range 2, ∑ v ∈ range (nZ o s), y s v * lc (nY o s) (CT o s v) (F3 (o + 2) s) x ≤ ∑ y_1 ∈ range 2, ∑ x ∈ range (nB o), 1 / bz o x * quad (nZ o y_1) (NG o x y_1) (y y_1) + ∑ x_1 ∈ range (nB o), bz o x_1 * WZ o x_1 x x
  have p := sum_rle fun s (hs : s < 2) => (quad_le (h.kers.2.2.2.2.2.2.2.2.2.2.1 o h.ho s hs) (y s)).trans_eq
    (c := ∑ v ∈ range (nZ o s), lc (nY o s) (CT o s v) (F3 (o + 2) s) x ^ 2 / nu o s v) (by
      --> s : ℕ;  hs : s < 2  ⊢ quad (nZ o s) (fun i j => if i = j then nuz o s i else 0) (y s) = …
      rw [quad_diagonal]; refine sum_rc fun v hv => ?_
      --> v : ℕ;  hv : v < nZ o s
      --> ⊢ nuz o s v * y s v ^ 2 = lc (nY o s) (CT o s v) (F3 (o + 2) s) x ^ 2 / nu o s v
      have := h.nu_pos hs (v := v) (by omega)
      --> this : 0 < nu o s v
      rw [hy, show nuz o s v = nu o s v from (if_pos hv).symm]; /-> ⊢ nu o s v * (… / nu o s v) ^ 2 = lc (nY o s) (CT o s v) (F3 (o + 2) s) x ^ 2 / nu o s v -/ field_simp)
  --> p : ∑ i ∈ range 2, quad (nZ o i) (fun i_1 j => ∑ g ∈ range (nB o), 1 / bz o g * NG o g i i_1 j) (y i) ≤ ∑ i ∈ range 2, ∑ v ∈ range (nZ o i), lc (nY o i) (CT o i v) (F3 (o + 2) i) x ^ 2 / nu o i v
  simp only [quad_sum, quad_mul] at p
  --> p : ∑ x ∈ range 2, ∑ x_1 ∈ range (nB o), 1 / bz o x_1 * quad (nZ o x) (NG o x_1 x) (y x) ≤ …
  simp only [hy, div_mul_eq_mul_div _ (nu _ _ _), ← sq] at this; /-> this : 2 * ∑ x_1 ∈ range 2, ∑ x_2 ∈ range (nZ o x_1), lc (nY o x_1) (CT o x_1 x_2) (F3 (o + 2) x_1) x ^ 2 / nu o x_1 x_2 ≤ … -/ linarith

theorem tsum (F : ℕ → ℕ → ℕ → ℕ → ℕ → ℝ) : ∑ s ∈ range 2, ∑ v ∈ range (nT o s), TK o s v F = TS o F := by
  obtain ⟨f1, _, f3, _⟩ := h.kers.2.2.2.2.2.2.2.2.2.2.2.2.2
  --> f1 : ∀ o < 2, ∀ s < 2, ∀ v < nT o s, tA o s v < 3 ∧ tB o s v < nW o ∧ fnn (o + 2) (fi (o + 2) s (nY o s + v) 0) + fnn (o + 2) (fi (o + 2) s (nY o s + v) 1) + fnn (o + 2) (fi (o + 2) s (nY o s + v) 2) < tn o (tA o s v) (tB o s v)
  --> left✝ : ∀ o < 2, ∀ s < 2, ∀ v < nT o s, ∀ k < 3, smo (o + 2) (fsh (o + 2) (fi (o + 2) s (nY o s + v) k)) = 1 ∧ sat (o + 2) (fsh (o + 2) (fi (o + 2) s (nY o s + v) k)) = tA o s v ∧ EA (o + 2) (fsh (o + 2) (fi (o + 2) s (nY o s + v) k)) = ta o (tB o s v) ∧ fww (o + 2) (fi (o + 2) s (nY o s + v) k) = tr o (tA o s v) (tB o s v)
  --> f3 : ∀ o < 2, ∀ a < 3, ∀ b < nW o, ∀ i < tn o a b, ∀ j < tn o a b - i, ∀ k < tn o a b - i - j, (∑ s ∈ range 2, ∑ v ∈ range (nT o s), if tA o s v = a ∧ tB o s v = b ∧ fnn (o + 2) (fi (o + 2) s (nY o s + v) 0) = i ∧ fnn (o + 2) (fi (o + 2) s (nY o s + v) 1) = j ∧ fnn (o + 2) (fi (o + 2) s (nY o s + v) 2) = k then 1 else 0) = 1
  --> right✝ : True
  trans ∑ s ∈ range 2, ∑ v ∈ range (nT o s), TS o fun a b i j k => ((if tA o s v = a ∧ tB o s v = b ∧ fnn (o + 2) (fi (o + 2) s (nY o s + v) 0) = i ∧
    fnn (o + 2) (fi (o + 2) s (nY o s + v) 1) = j ∧ fnn (o + 2) (fi (o + 2) s (nY o s + v) 2) = k then 1 else 0 : ℕ) : ℝ) * F a b i j k
  --> ⊢ … = ∑ s ∈ range 2, ∑ v ∈ range (nT o s), TS o fun a b i j k => ↑(if tA o s v = a ∧ tB o s v = b ∧ fnn (o + 2) (fi (o + 2) s (nY o s + v) 0) = i ∧ fnn (o + 2) (fi (o + 2) s (nY o s + v) 1) = j ∧ fnn (o + 2) (fi (o + 2) s (nY o s + v) 2) = k then 1 else 0) * F a b i j k
  · refine sum_rc fun s hs => sum_rc fun v hv => ?_
    --> s : ℕ;  hs : s < 2;  v : ℕ;  hv : v < nT o s  ⊢ TK o s v F = …
    obtain ⟨a, b, c⟩ := f1 o h.ho s hs v hv
    --> a : tA o s v < 3;  b : tB o s v < nW o
    --> c : fnn (o + 2) (fi (o + 2) s (nY o s + v) 0) + fnn (o + 2) (fi (o + 2) s (nY o s + v) 1) + fnn (o + 2) (fi (o + 2) s (nY o s + v) 2) < tn o (tA o s v) (tB o s v)
    simp only [TS, box, ite_and, Nat.cast_ite, Nat.cast_one, Nat.cast_zero, ite_mul, one_mul, zero_mul, sum_ite_irrel, sum_const_zero, sum_ite_eq, mem_range]
    rw [if_pos a, if_pos b, if_pos (by omega), if_pos (by omega), if_pos (by omega)]; /-> ⊢ TK o s v F = F (tA o s v) (tB o s v) (fnn (o + 2) (fi (o + 2) s (nY o s + v) 0)) (fnn (o + 2) (fi (o + 2) s (nY o s + v) 1)) (fnn (o + 2) (fi (o + 2) s (nY o s + v) 2)) -/ rfl
  --> ⊢ (∑ s ∈ range 2, ∑ v ∈ range (nT o s), TS o fun a b i j k => ↑(if tA o s v = a ∧ tB o s v = b ∧ fnn (o + 2) (fi (o + 2) s (nY o s + v) 0) = i ∧ fnn (o + 2) (fi (o + 2) s (nY o s + v) 1) = j ∧ fnn (o + 2) (fi (o + 2) s (nY o s + v) 2) = k then 1 else 0) * F a b i j k) = TS o F
  · simp only [TS, box, sum_comm (s := range (nT o _))]
    simp only [sum_comm (s := range 2) (t := range 3), sum_comm (s := range 2) (t := range (nW o)), sum_comm (s := range 2) (t := range (tn o _ _)), sum_comm (s := range 2) (t := range (_ - _))]
    refine sum_rc fun a ha => sum_rc fun b hb => sum_rc fun i hi => sum_rc fun j hj => sum_rc fun k hk => ?_
    --> a : ℕ;  ha : a < 3;  b : ℕ;  hb : b < nW o;  i : ℕ;  hi : i < tn o a b;  j : ℕ;  hj : j < tn o a b - i
    --> k : ℕ;  hk : k < tn o a b - i - j
    --> ⊢ ∑ x ∈ range 2, ∑ x_1 ∈ range (nT o x), ↑(if tA o x x_1 = a ∧ tB o x x_1 = b ∧ fnn (o + 2) (fi (o + 2) x (nY o x + x_1) 0) = i ∧ fnn (o + 2) (fi (o + 2) x (nY o x + x_1) 1) = j ∧ fnn (o + 2) (fi (o + 2) x (nY o x + x_1) 2) = k then 1 else 0) * F a b i j k = F a b i j k
    simp only [← sum_mul, ← Nat.cast_sum]; rw [f3 o h.ho a ha b hb i hi j hj k hk]; /-> ⊢ ↑1 * F a b i j k = F a b i j k -/ simp
theorem tfun (hs : s < 2) (hv : v < nT o s) (x) : F3 (o + 2) s (nY o s + v) x =
    TK o s v fun a b i j k => wgt o a b i j k * mono (ta o b) (NU o a) i j k x := by
  obtain ⟨f1, f2, _⟩ := h.kers.2.2.2.2.2.2.2.2.2.2.2.2.2
  --> f1 : ∀ o < 2, ∀ s < 2, ∀ v < nT o s, tA o s v < 3 ∧ tB o s v < nW o ∧ fnn (o + 2) (fi (o + 2) s (nY o s + v) 0) + fnn (o + 2) (fi (o + 2) s (nY o s + v) 1) + fnn (o + 2) (fi (o + 2) s (nY o s + v) 2) < tn o (tA o s v) (tB o s v)
  --> f2 : ∀ o < 2, ∀ s < 2, ∀ v < nT o s, ∀ k < 3, smo (o + 2) (fsh (o + 2) (fi (o + 2) s (nY o s + v) k)) = 1 ∧ sat (o + 2) (fsh (o + 2) (fi (o + 2) s (nY o s + v) k)) = tA o s v ∧ EA (o + 2) (fsh (o + 2) (fi (o + 2) s (nY o s + v) k)) = ta o (tB o s v) ∧ fww (o + 2) (fi (o + 2) s (nY o s + v) k) = tr o (tA o s v) (tB o s v)
  --> right✝ : (∀ o < 2, ∀ a < 3, ∀ b < nW o, ∀ i < tn o a b, ∀ j < tn o a b - i, ∀ k < tn o a b - i - j, (∑ s ∈ range 2, ∑ v ∈ range (nT o s), if tA o s v = a ∧ tB o s v = b ∧ fnn (o + 2) (fi (o + 2) s (nY o s + v) 0) = i ∧ fnn (o + 2) (fi (o + 2) s (nY o s + v) 1) = j ∧ fnn (o + 2) (fi (o + 2) s (nY o s + v) 2) = k then 1 else 0) = 1) ∧ True
  have A := (f1 o h.ho s hs v hv).1
  --> A : tA o s v < 3
  have k (k) (hk : k < 3) (x) : F1 (o + 2) k (fi (o + 2) s (nY o s + v) k) x = tr o (tA o s v) (tB o s v) *
      √((2 * ta o (tB o s v)) ^ fnn (o + 2) (fi (o + 2) s (nY o s + v) k) / (fnn (o + 2) (fi (o + 2) s (nY o s + v) k)).factorial) *
      ((x - nucX o (tA o s v) k) ^ fnn (o + 2) (fi (o + 2) s (nY o s + v) k) * exp (-ta o (tB o s v) * (x - nucX o (tA o s v) k) ^ 2)) := by
    obtain ⟨a, b, c, d⟩ := f2 o h.ho s hs v hv k hk
    --> a : smo (o + 2) (fsh (o + 2) (fi (o + 2) s (nY o s + v) k)) = 1
    --> b : sat (o + 2) (fsh (o + 2) (fi (o + 2) s (nY o s + v) k)) = tA o s v
    --> c : EA (o + 2) (fsh (o + 2) (fi (o + 2) s (nY o s + v) k)) = ta o (tB o s v)
    --> d : fww (o + 2) (fi (o + 2) s (nY o s + v) k) = tr o (tA o s v) (tB o s v)
    rw [F1, FW, EH, EC, a, b, c, d, h.mod2, if_neg (by simp), if_neg (by omega), if_pos (by omega), pr, he_pow]
  rw [F3, t3, k 0 (by simp), k 1 (by simp), k 2 (by simp)]; simp only [TK, wgt, mono, gs_eq, NU, pt_0, pt_1, pt_2]; ring
theorem TS_congr {F G : ℕ → ℕ → ℕ → ℕ → ℕ → ℝ} (H : ∀ a b i j k, 0 < wgt o a b i j k → twt (tc o a b) (ta o b) i j k = wgt o a b i j k ^ 2 →
    F a b i j k = G a b i j k) : TS o F = TS o G := by
  refine sum_rc fun a ha => sum_rc fun b hb => sum_rc fun i _ => sum_rc fun j _ => sum_rc fun k _ => ?_
  --> a : ℕ;  ha : a < 3;  b : ℕ;  hb : b < nW o;  i : ℕ;  x✝² : i < tn o a b;  j : ℕ
  --> x✝¹ : j < tn o a b - i;  k : ℕ;  x✝ : k < tn o a b - i - j  ⊢ F a b i j k = G a b i j k
  obtain ⟨_, p, q⟩ := h.tay ha hb
  --> left✝ : tn o a b = 0 ∨ tn o a b = 4 ∨ tn o a b = 6;  p : 0 < ta o b;  q : 0 < tr o a b
  refine H _ _ _ _ _ (by unfold wgt; positivity) ?_
  --> ⊢ twt (tc o a b) (ta o b) i j k = wgt o a b i j k ^ 2
  rw [wgt, mul_pow, mul_pow, mul_pow, Real.sq_sqrt (by positivity), Real.sq_sqrt (by positivity), Real.sq_sqrt (by positivity), ← pow_mul]; /-> ⊢ twt (tc o a b) (ta o b) i j k = tr o a b ^ (3 * 2) * ((2 * ta o b) ^ i / ↑i.factorial * ((2 * ta o b) ^ j / ↑j.factorial) * ((2 * ta o b) ^ k / ↑k.factorial)) -/ rfl

theorem K2 (x) : ∑ s ∈ range 2, ∑ v ∈ range (nZ o s + nT o s), GG o s v x ^ 2 / nu o s v ≤
    ∑ g ∈ range (nB o), bz o g * WZ o g x x + ∑ a ∈ range 3, ∑ b ∈ range (nW o), tbe o a b * WT o a b x x := by
  rw [sum_rc fun s _ => sum_GG fun v G => G x ^ 2 / nu o s v, sum_add_distrib]
  --> ⊢ ∑ x_1 ∈ range 2, ∑ v ∈ range (nZ o x_1), lc (nY o x_1) (CT o x_1 v) (F3 (o + 2) x_1) x ^ 2 / nu o x_1 v + ∑ x_1 ∈ range 2, ∑ v ∈ range (nT o x_1), F3 (o + 2) x_1 (nY o x_1 + v) x ^ 2 / nu o x_1 (nZ o x_1 + v) ≤ …
  refine add_le_add (h.K2z x) (le_of_eq ?_)
  --> ⊢ ∑ x_1 ∈ range 2, ∑ v ∈ range (nT o x_1), F3 (o + 2) x_1 (nY o x_1 + v) x ^ 2 / nu o x_1 (nZ o x_1 + v) = ∑ a ∈ range 3, ∑ b ∈ range (nW o), tbe o a b * WT o a b x x
  have := (h.tsum fun a b i j k => (wgt o a b i j k * mono (ta o b) (NU o a) i j k x) ^ 2 / (1 / tbe o a b)).trans
    (h.TS_congr (G := fun a b i j k => tbe o a b * (twt (tc o a b) (ta o b) i j k * (mono (ta o b) (NU o a) i j k x * mono (ta o b) (NU o a) i j k x)))
      fun a b i j k _ e => by rw [e, div_div_eq_mul_div]; /-> a b i j k : ℕ;  x✝ : 0 < wgt o a b i j k;  e : twt (tc o a b) (ta o b) i j k = wgt o a b i j k ^ 2  ⊢ (wgt o a b i j k * mono (ta o b) (NU o a) i j k x) ^ 2 * tbe o a b / 1 = tbe o a b * (wgt o a b i j k ^ 2 * (mono (ta o b) (NU o a) i j k x * mono (ta o b) (NU o a) i j k x)) -/ ring)
  --> this : (∑ s ∈ range 2, ∑ v ∈ range (nT o s), TK o s v fun a b i j k => (wgt o a b i j k * mono (ta o b) (NU o a) i j k x) ^ 2 / (1 / tbe o a b)) = TS o fun a b i j k => tbe o a b * (twt (tc o a b) (ta o b) i j k * (mono (ta o b) (NU o a) i j k x * mono (ta o b) (NU o a) i j k x))
  simp only [WT, wT, box, mul_sum]
  --> ⊢ … = ∑ x_1 ∈ range 3, ∑ x_2 ∈ range (nW o), ∑ x_3 ∈ range (tn o x_1 x_2), ∑ x_4 ∈ range (tn o x_1 x_2 - x_3), ∑ i ∈ range (tn o x_1 x_2 - x_3 - x_4), tbe o x_1 x_2 * (twt (tc o x_1 x_2) (ta o x_2) x_3 x_4 i * (mono (ta o x_2) (NU o x_1) x_3 x_4 i x * mono (ta o x_2) (NU o x_1) x_3 x_4 i x))
  refine Eq.trans (sum_rc fun s hs => sum_rc fun v hv => ?_) this
  --> s : ℕ;  hs : s < 2;  v : ℕ;  hv : v < nT o s
  --> ⊢ F3 (o + 2) s (nY o s + v) x ^ 2 / nu o s (nZ o s + v) = TK o s v fun a b i j k => (wgt o a b i j k * mono (ta o b) (NU o a) i j k x) ^ 2 / (1 / tbe o a b)
  rw [h.tfun hs hv, nu, if_neg (by omega), Nat.add_sub_cancel_left]; /-> ⊢ (TK o s v fun a b i j k => wgt o a b i j k * mono (ta o b) (NU o a) i j k x) ^ 2 / (1 / tbe o (tA o s v) (tB o s v)) = … -/ rfl

theorem K1 : ∃ q : ℕ → ℕ → ℝ, ∀ x : Config 19,
    ∑ i, (lc (nH o) (CT (o + 2) 0 0) (LG o) (x i) + ∑ a ∈ range 3, Rad o a (x i) - 1 / 2 * ∑ g ∈ range (nB o), WZ o g (x i) (x i)) - EHart o / 2 +
    1 / 2 * ∑ s ∈ range 2, ∑ v ∈ range (nZ o s + nT o s), (∑ i, GG o s v (x i) - q s v) ^ 2 ≤
      ∑ i, ∑ j ∈ Iio i, (∑ g ∈ range (nB o), WZ o g (x i) (x j) + ∑ a ∈ range 3, ∑ b ∈ range (nW o), WT o a b (x i) (x j)) := by
  obtain ⟨q, hq⟩ := h.K1z
  --> q : ℕ → ℕ → ℝ
  --> hq : ∀ (x : Config 19), 2 * ∑ i, lc (nH o) (CT (o + 2) 0 0) (LG o) (x i) - ∑ g ∈ range (nB o), NG (o + 2) g 0 0 0 + ∑ s ∈ range 2, ∑ v ∈ range (nZ o s), (∑ i, lc (nY o s) (CT o s v) (F3 (o + 2) s) (x i) - q s v) ^ 2 ≤ ∑ i, ∑ j, ∑ g ∈ range (nB o), WZ o g (x i) (x j)
  obtain ⟨p, hp⟩ : ∃ p : ℕ → ℕ → ℝ, ∀ s v, p s v = TK o s v fun a b i j k => tmf o a b i j k / wgt o a b i j k := ⟨_, fun _ _ => rfl⟩
  refine ⟨fun s v => if v < nZ o s then q s v else p s (v - nZ o s), fun x => ?_⟩
  --> x : Config 19
  --> ⊢ … + 1 / 2 * ∑ s ∈ range 2, ∑ v ∈ range (nZ o s + nT o s), (∑ i, GG o s v (x i) - (fun s v => if v < nZ o s then q s v else p s (v - nZ o s)) s v) ^ 2 ≤ …
  have e1 (x y) : ∑ a ∈ range 3, ∑ b ∈ range (nW o), WT o a b x y =
      ∑ s ∈ range 2, ∑ v ∈ range (nT o s), F3 (o + 2) s (nY o s + v) x * F3 (o + 2) s (nY o s + v) y :=
    Eq.trans (h.TS_congr fun a b i j k _ e => by rw [e]; ring) ((h.tsum fun a b i j k =>
      wgt o a b i j k * mono (ta o b) (NU o a) i j k x * (wgt o a b i j k * mono (ta o b) (NU o a) i j k y)).symm.trans
      (sum_rc fun s hs => sum_rc fun v hv => by rw [h.tfun hs hv, h.tfun hs hv]; /-> x y : Space;  s : ℕ;  hs : s < 2;  v : ℕ;  hv : v < nT o s  ⊢ (TK o s v fun a b i j k => wgt o a b i j k * mono (ta o b) (NU o a) i j k x * (wgt o a b i j k * mono (ta o b) (NU o a) i j k y)) = (TK o s v fun a b i j k => wgt o a b i j k * mono (ta o b) (NU o a) i j k x) * TK o s v fun a b i j k => wgt o a b i j k * mono (ta o b) (NU o a) i j k y -/ rfl))
  have e2 (x) : ∑ a ∈ range 3, ∑ b ∈ range (nW o), box (tn o a b) (fun i j k => tmf o a b i j k * mono (ta o b) (NU o a) i j k x) =
      ∑ s ∈ range 2, ∑ v ∈ range (nT o s), F3 (o + 2) s (nY o s + v) x * p s v :=
    Eq.trans (h.TS_congr fun a b i j k _ e => by field_simp) ((h.tsum fun a b i j k =>
      wgt o a b i j k * mono (ta o b) (NU o a) i j k x * (tmf o a b i j k / wgt o a b i j k)).symm.trans
      (sum_rc fun s hs => sum_rc fun v hv => by rw [h.tfun hs hv, hp]; /-> x : Space;  s : ℕ;  hs : s < 2;  v : ℕ;  hv : v < nT o s  ⊢ (TK o s v fun a b i j k => wgt o a b i j k * mono (ta o b) (NU o a) i j k x * (tmf o a b i j k / wgt o a b i j k)) = (TK o s v fun a b i j k => wgt o a b i j k * mono (ta o b) (NU o a) i j k x) * TK o s v fun a b i j k => tmf o a b i j k / wgt o a b i j k -/ rfl))
  have e3 : EHart o = ∑ g ∈ range (nB o), NG (o + 2) g 0 0 0 + ∑ s ∈ range 2, ∑ v ∈ range (nT o s), p s v ^ 2 :=
    congrArg _ <| Eq.trans (h.TS_congr (F := fun a b i j k => tmf o a b i j k ^ 2 / tww o a b i j k) fun a b i j k _ e => by rw [tww, e, div_pow])
      ((h.tsum fun a b i j k => (tmf o a b i j k / wgt o a b i j k) ^ 2).symm.trans (sum_rc fun s hs => sum_rc fun v hv => by rw [hp]; /-> s : ℕ;  hs : s < 2;  v : ℕ;  hv : v < nT o s  ⊢ (TK o s v fun a b i j k => (tmf o a b i j k / wgt o a b i j k) ^ 2) = (TK o s v fun a b i j k => tmf o a b i j k / wgt o a b i j k) ^ 2 -/ rfl))
  have e4 : ∑ s ∈ range 2, ∑ v ∈ range (nT o s), (∑ i, F3 (o + 2) s (nY o s + v) (x i) - p s v) ^ 2 =
      ∑ i, ∑ j, ∑ s ∈ range 2, ∑ v ∈ range (nT o s), F3 (o + 2) s (nY o s + v) (x i) * F3 (o + 2) s (nY o s + v) (x j) -
      2 * ∑ i, ∑ s ∈ range 2, ∑ v ∈ range (nT o s), F3 (o + 2) s (nY o s + v) (x i) * p s v + ∑ s ∈ range 2, ∑ v ∈ range (nT o s), p s v ^ 2 := by
    simp only [sum_comm (s := (univ : Finset (Fin 19))) (t := range _), ← mul_sum, ← sum_mul]
    --> ⊢ … = ∑ x_1 ∈ range 2, ∑ x_2 ∈ range (nT o x_1), (∑ i, F3 (o + 2) x_1 (nY o x_1 + x_2) (x i)) * ∑ i, F3 (o + 2) x_1 (nY o x_1 + x_2) (x i) - 2 * ∑ x_1 ∈ range 2, ∑ x_2 ∈ range (nT o x_1), (∑ i, F3 (o + 2) x_1 (nY o x_1 + x_2) (x i)) * p x_1 x_2 + …
    simp only [mul_sum (range _), ← sum_sub_distrib, ← sum_add_distrib]
    --> ⊢ … = ∑ x_1 ∈ range 2, ∑ x_2 ∈ range (nT o x_1), (… - 2 * (… * p x_1 x_2) + p x_1 x_2 ^ 2)
    exact sum_rc fun _ _ => sum_rc fun _ _ => by ring
  have e5 : ∑ s ∈ range 2, ∑ v ∈ range (nZ o s + nT o s), (∑ i, GG o s v (x i) - if v < nZ o s then q s v else p s (v - nZ o s)) ^ 2 =
      ∑ s ∈ range 2, (∑ v ∈ range (nZ o s), (∑ i, lc (nY o s) (CT o s v) (F3 (o + 2) s) (x i) - q s v) ^ 2 +
      ∑ v ∈ range (nT o s), (∑ i, F3 (o + 2) s (nY o s + v) (x i) - p s v) ^ 2) := sum_rc fun s _ => by
    --> s : ℕ;  x✝ : s < 2
    --> ⊢ ∑ v ∈ range (nZ o s + nT o s), (∑ i, GG o s v (x i) - …) ^ 2 = ∑ v ∈ range (nZ o s), (∑ i, lc (nY o s) (CT o s v) (F3 (o + 2) s) (x i) - q s v) ^ 2 + ∑ v ∈ range (nT o s), (∑ i, F3 (o + 2) s (nY o s + v) (x i) - p s v) ^ 2
    rw [sum_GG fun v G => (∑ i, G (x i) - if v < nZ o s then q s v else p s (v - nZ o s)) ^ 2]; congr 1
    --> ⊢ ∑ v ∈ range (nZ o s), (… - if v < nZ o s then q s v else p s (v - nZ o s)) ^ 2 = ∑ v ∈ range (nZ o s), (∑ i, lc (nY o s) (CT o s v) (F3 (o + 2) s) (x i) - q s v) ^ 2
    · exact sum_rc fun v hv => by rw [if_pos hv]
    --> ⊢ ∑ v ∈ range (nT o s), (… - if nZ o s + v < nZ o s then q s (nZ o s + v) else p s (nZ o s + v - nZ o s)) ^ 2 = ∑ v ∈ range (nT o s), (∑ i, F3 (o + 2) s (nY o s + v) (x i) - p s v) ^ 2
    · simp
  have e6 := pairs_eq (fun i j => ∑ g ∈ range (nB o), WZ o g (x i) (x j) + ∑ a ∈ range 3, ∑ b ∈ range (nW o), WT o a b (x i) (x j))
    fun i j => by simp only [e1, WZ, wz, pot_comm _ (gs _ (x i)), mul_comm (F3 _ _ _ (x i))]
  --> e6 : ∑ i, ∑ j, (∑ g ∈ range (nB o), WZ o g (x i) (x j) + ∑ a ∈ range 3, ∑ b ∈ range (nW o), WT o a b (x i) (x j)) = 2 * ∑ i, ∑ j < i, (∑ g ∈ range (nB o), WZ o g (x i) (x j) + ∑ a ∈ range 3, ∑ b ∈ range (nW o), WT o a b (x i) (x j)) + ∑ i, (∑ g ∈ range (nB o), WZ o g (x i) (x i) + ∑ a ∈ range 3, ∑ b ∈ range (nW o), WT o a b (x i) (x i))
  simp only [← e1, ← e2] at e4
  --> e4 : … = (∑ x_1, ∑ x_2, ∑ a ∈ range 3, ∑ b ∈ range (nW o), WT o a b (x x_1) (x x_2) - 2 * ∑ x_1, ∑ a ∈ range 3, ∑ b ∈ range (nW o), box (tn o a b) fun i j k => tmf o a b i j k * mono (ta o b) (NU o a) i j k (x x_1)) + …
  rw [e5]
  --> ⊢ … + 1 / 2 * ∑ s ∈ range 2, (∑ v ∈ range (nZ o s), (∑ i, lc (nY o s) (CT o s v) (F3 (o + 2) s) (x i) - q s v) ^ 2 + ∑ v ∈ range (nT o s), (∑ i, F3 (o + 2) s (nY o s + v) (x i) - p s v) ^ 2) ≤ …
  simp only [Rad, sum_add_distrib, sum_sub_distrib, ← mul_sum] at e6 ⊢
  --> e6 : ∑ x_1, ∑ x_2, ∑ g ∈ range (nB o), WZ o g (x x_1) (x x_2) + ∑ x_1, ∑ x_2, ∑ a ∈ range 3, ∑ b ∈ range (nW o), WT o a b (x x_1) (x x_2) = 2 * (∑ x_1, ∑ x_2 < x_1, ∑ g ∈ range (nB o), WZ o g (x x_1) (x x_2) + ∑ x_1, ∑ x_2 < x_1, ∑ a ∈ range 3, ∑ b ∈ range (nW o), WT o a b (x x_1) (x x_2)) + (∑ x_1, ∑ g ∈ range (nB o), WZ o g (x x_1) (x x_1) + ∑ x_1, ∑ a ∈ range 3, ∑ b ∈ range (nW o), WT o a b (x x_1) (x x_1))
  --> ⊢ (long)
  linarith [hq x]
end B1
end W
end
end

-- Module Many
section
noncomputable section
namespace W
open QM Finset Numerics QM.Fock

structure St where
  ψ : Config 19 → ℝ
  test : Test ψ
  pauli : Pauli 10 ψ
  norm : ∫ x, ψ x ^ 2 = 1

namespace St
variable (S : St) {q r : Fn → ℝ} {Q R : ℝ} {f g h f' h' : Fn} {ι : Type*}
def Ave (q : Fn → ℝ) (Q : ℝ) : Prop :=
  ∃ Qs : Fin 19 → ℝ, (∀ i, (Slice.one i).Lifts S.ψ q (Qs i)) ∧ ∑ i, Qs i = Q
def Bd (q : Fn → ℝ) (X : ℝ) : Prop := ∃ r Q, S.Ave r Q ∧ Q ≤ X ∧ ∀ f, Test f → q f ≤ r f
def Ψ : Fock := embed 10 S.ψ
def γs (s : ℕ) (f g : Fn) : ℝ := inner ℝ (destroy s f S.Ψ) (destroy s g S.Ψ)
def γ (f g : Fn) : ℝ := S.γs 0 f g + S.γs 1 f g
variable {S}
theorem Ave.add (a : S.Ave q Q) (b : S.Ave r R) : S.Ave (fun u => q u + r u) (Q + R) := by
  obtain ⟨x, hx, rfl⟩ := a; obtain ⟨y, hy, rfl⟩ := b
  --> x : Fin 19 → ℝ;  hx : ∀ (i : Fin 19), (Slice.one i).Lifts S.ψ q (x i);  y : Fin 19 → ℝ
  --> hy : ∀ (i : Fin 19), (Slice.one i).Lifts S.ψ r (y i)
  --> ⊢ S.Ave (fun u => q u + r u) (∑ i, x i + ∑ i, y i)
  exact ⟨_, fun i => (hx i).add (hy i), sum_add_distrib⟩
theorem Ave.mul (a : S.Ave q Q) (c : ℝ) : S.Ave (fun u => c * q u) (c * Q) := by
  obtain ⟨x, hx, rfl⟩ := a
  --> x : Fin 19 → ℝ;  hx : ∀ (i : Fin 19), (Slice.one i).Lifts S.ψ q (x i)
  --> ⊢ S.Ave (fun u => c * q u) (c * ∑ i, x i)
  exact ⟨_, fun i => (hx i).const_mul c, (mul_sum _ _ _).symm⟩
theorem Ave.sub (a : S.Ave q Q) (b : S.Ave r R) : S.Ave (fun u => q u - r u) (Q - R) := by
  simpa [sub_eq_add_neg] using a.add (b.mul (-1))
theorem Ave.sum {q : ι → Fn → ℝ} {Q : ι → ℝ} (s : Finset ι) (a : ∀ i, S.Ave (q i) (Q i)) :
    S.Ave (fun u => ∑ i ∈ s, q i u) (∑ i ∈ s, Q i) := by
  choose x hx e using a
  --> x : ι → Fin 19 → ℝ;  hx : ∀ (i : ι) (i_1 : Fin 19), (Slice.one i_1).Lifts S.ψ (q i) (x i i_1)
  --> e : ∀ (i : ι), ∑ i_1, x i i_1 = Q i
  exact ⟨_, fun i => Slice.Lifts.sum s fun j _ => hx j i, by rw [sum_comm]; /-> ⊢ ∑ y ∈ s, ∑ x_1, x y x_1 = ∑ i ∈ s, Q i -/ simp only [e]⟩
theorem Ave.congr (a : S.Ave q Q) (h : ∀ u, q u = r u) (e : Q = R) : S.Ave r R := by
  rwa [← funext h, ← e]
theorem Ave.bd (a : S.Ave q Q) : S.Bd q Q := ⟨q, Q, a, le_rfl, fun _ _ => le_rfl⟩
theorem Bd.mono (a : S.Bd q Q) (h : ∀ f, Test f → r f ≤ q f) (e : Q ≤ R) : S.Bd r R := by
  obtain ⟨p, P, a, b, c⟩ := a
  --> p : (Space → ℝ) → ℝ;  P : ℝ;  a : S.Ave p P;  b : P ≤ Q;  c : ∀ (f : Space → ℝ), Test f → q f ≤ p f
  exact ⟨p, P, a, b.trans e, fun f hf => (h f hf).trans (c f hf)⟩
theorem Bd.add (a : S.Bd q Q) (b : S.Bd r R) : S.Bd (fun u => q u + r u) (Q + R) := by
  obtain ⟨p, P, a, a1, a2⟩ := a; obtain ⟨p', P', b, b1, b2⟩ := b
  --> p : (Space → ℝ) → ℝ;  P : ℝ;  a : S.Ave p P;  a1 : P ≤ Q;  a2 : ∀ (f : Space → ℝ), Test f → q f ≤ p f
  --> p' : (Space → ℝ) → ℝ;  P' : ℝ;  b : S.Ave p' P';  b1 : P' ≤ R
  --> b2 : ∀ (f : Space → ℝ), Test f → r f ≤ p' f
  exact ⟨_, _, a.add b, add_le_add a1 b1, fun f hf => add_le_add (a2 f hf) (b2 f hf)⟩
theorem Bd.nonneg (a : S.Bd q Q) (h : ∀ f, Test f → 0 ≤ q f) : 0 ≤ Q := by
  obtain ⟨p, P, ⟨x, hx, rfl⟩, b, c⟩ := a
  --> p : (Space → ℝ) → ℝ;  x : Fin 19 → ℝ;  hx : ∀ (i : Fin 19), (Slice.one i).Lifts S.ψ p (x i)
  --> b : ∑ i, x i ≤ Q;  c : ∀ (f : Space → ℝ), Test f → q f ≤ p f
  refine le_trans (sum_nonneg fun i _ => Slice.Lifts.zero.le (hx i) fun X => ?_) b
  --> i : Fin 19;  x✝ : i ∈ univ;  X : Config 19  ⊢ 0 ≤ p fun y => S.ψ ((Slice.one i).put X y)
  have := (Slice.one i).test S.test X
  --> this : Test fun y => S.ψ ((Slice.one i).put X y)
  exact (h _ this).trans (c _ this)
variable (S)
theorem γs_eq (s) (hf : Rapid f) (hg : Rapid g) : S.γs s f g = spinRdm₁ 10 S.ψ s f g :=
  inner_destroy₁ s S.pauli S.test.rapid hf hg
theorem γ_comm (f g) : S.γ f g = S.γ g f := by simp only [γ, γs, real_inner_comm]
theorem ave_γ (hf : Rapid f) (hg : Rapid g) : S.Ave (fun u => ip f u * ip g u) (S.γ f g) := by
  refine ⟨_, fun i => (Slice.one i).lifts_overlaps S.test.rapid hf.weight hg.weight, ?_⟩
  --> ⊢ ∑ i, (Slice.one i).rdm S.ψ f g = S.γ f g
  rw [sum_by_spin 10, sum2, γ, S.γs_eq _ hf hg, S.γs_eq _ hf hg]
  --> ⊢ ∑ i with spin 10 i = 0, (Slice.one i).rdm S.ψ f g + ∑ i with spin 10 i = 1, (Slice.one i).rdm S.ψ f g = spinRdm₁ 10 S.ψ 0 f g + spinRdm₁ 10 S.ψ 1 f g
  simp [spinRdm₁]
theorem ave_pot {v : Fn} (hv : Weight v) : S.Ave (fun u => pot v u u) (∑ i, ∫ x, v (x i) * S.ψ x ^ 2) := by
  simp only [pot, ← sq]
  --> ⊢ S.Ave (fun u => ∫ (x : Space), v x * u x ^ 2) (∑ i, ∫ (x : Config 19), v (x i) * S.ψ x ^ 2)
  exact ⟨_, fun i => (Slice.one i).lifts_mean S.test.rapid hv, rfl⟩
theorem ave_one : S.Ave (fun u => ip u u) 19 := by
  simpa [pot, ip, S.norm] using S.ave_pot (v := fun _ => 1) (by fun_prop)
theorem nΨ : inner ℝ S.Ψ S.Ψ = 1 := by
  rw [Ψ, inner_embed S.pauli S.test.rapid S.test.rapid]; simp only [← sq, S.norm]
end St

variable {f g h f' h' : Fn}
theorem inner_cc (s t : ℕ) (hf : Rapid f) (hg : Rapid g) (v w : Fock) :
    inner ℝ (create s f v) (create t g w) =
      (if s = t then ip f g else 0) * inner ℝ v w - inner ℝ (destroy t g v) (destroy s f w) := by
  rw [inner_create, destroy_create _ _ _ hf hg, inner_sub_right, real_inner_smul_right,
    real_inner_comm (create t g _), inner_create, real_inner_comm (destroy s f w)]; rfl
theorem cre_le (s : ℕ) (hf : Rapid f) (v : Fock) : inner ℝ (create s f v) (create s f v) ≤ ip f f * inner ℝ v v := by
  rw [inner_cc s s hf hf, if_pos rfl]; linarith [real_inner_self_nonneg (x := destroy s f v)]
theorem des_le (s : ℕ) (hf : Rapid f) (v : Fock) : inner ℝ (destroy s f v) (destroy s f v) ≤ ip f f * inner ℝ v v := by
  have := real_inner_self_nonneg (x := create s f v)
  rw [inner_cc s s hf hf, if_pos rfl] at this; linarith
theorem inner_am (a : ℝ) (v w : Fock) : 2 * a * inner ℝ v w ≤ a ^ 2 * inner ℝ v v + inner ℝ w w := by
  have := real_inner_self_nonneg (x := a • v - w)
  --> this : 0 ≤ inner ℝ (a • v - w) (a • v - w)
  simp only [inner_sub_left, inner_sub_right, real_inner_smul_left, real_inner_smul_right, real_inner_comm v w] at this
  --> this : 0 ≤ a * (a * inner ℝ v v) - a * inner ℝ v w - (a * inner ℝ v w - inner ℝ w w)
  linarith
theorem inner_two (v w : Fock) : inner ℝ (v + w) (v + w) ≤ 2 * (inner ℝ v v + inner ℝ w w) := by
  have := inner_am 1 v w
  --> this : 2 * 1 * inner ℝ v w ≤ 1 ^ 2 * inner ℝ v v + inner ℝ w w
  simp only [inner_add_left, inner_add_right, real_inner_comm v w]; /-> ⊢ inner ℝ v v + inner ℝ v w + (inner ℝ v w + inner ℝ w w) ≤ 2 * (inner ℝ v v + inner ℝ w w) -/ linarith

namespace St
variable (S : St)
theorem γ_le (hf : Rapid f) : S.γ f f ≤ 2 * ip f f := by
  have a := des_le 0 hf S.Ψ; have b := des_le 1 hf S.Ψ
  --> a : inner ℝ ((destroy 0 f) S.Ψ) ((destroy 0 f) S.Ψ) ≤ ip f f * inner ℝ S.Ψ S.Ψ
  --> b : inner ℝ ((destroy 1 f) S.Ψ) ((destroy 1 f) S.Ψ) ≤ ip f f * inner ℝ S.Ψ S.Ψ
  rw [S.nΨ] at a b; unfold γ γs; /-> a : inner ℝ ((destroy 0 f) S.Ψ) ((destroy 0 f) S.Ψ) ≤ ip f f * 1;  b : inner ℝ ((destroy 1 f) S.Ψ) ((destroy 1 f) S.Ψ) ≤ ip f f * 1  ⊢ inner ℝ ((destroy 0 f) S.Ψ) ((destroy 0 f) S.Ψ) + inner ℝ ((destroy 1 f) S.Ψ) ((destroy 1 f) S.Ψ) ≤ 2 * ip f f -/ linarith
def E (f h : Fn) : Fock := create 0 f (destroy 0 h S.Ψ) + create 1 f (destroy 1 h S.Ψ)
def N (g : Fn) (q : ℝ) : Fock := number 0 g S.Ψ + number 1 g S.Ψ - q • S.Ψ

theorem EE (hf : Rapid f) (hh : Rapid h) (hf' : Rapid f') (hh' : Rapid h') :
    inner ℝ (S.E f h) (S.E f' h') - inner ℝ (S.E h f) (S.E h' f') = ip f f' * S.γ h h' - ip h h' * S.γ f f' := by
  have k (s t) : inner ℝ (destroy t h' (destroy s f S.Ψ)) (destroy s h (destroy t f' S.Ψ)) =
      inner ℝ (destroy t f' (destroy s h S.Ψ)) (destroy s f (destroy t h' S.Ψ)) := by
    rw [destroy_destroy t s, destroy_destroy s t (f := h), inner_neg_neg, real_inner_comm]
  simp only [E, inner_add_left, inner_add_right, inner_cc _ _ hf hf', inner_cc _ _ hh hh', k, γ, γs]
  simp; ring

theorem rapid_bdd (hg : Rapid g) : ∃ C, ∀ y, |g y| ≤ C := by simpa using hg.decay 0

theorem NE (q : ℝ) (hg : Rapid g) (hf : Rapid f) (hh : Rapid h) :
    inner ℝ (S.N g q) (S.E f h - S.E h f) = S.γ (fun x => g x * f x) h - S.γ (fun x => g x * h x) f := by
  obtain ⟨C, hC⟩ := rapid_bdd hg
  --> C : ℝ;  hC : ∀ (y : Space), |g y| ≤ C
  have k (s t) {f : Fn} (h : Fn) (hf : Rapid f) : inner ℝ (number s g S.Ψ) (create t f (destroy t h S.Ψ)) =
      inner ℝ (destroy t h S.Ψ) (number s g (destroy t f S.Ψ)) + if t = s then S.γs t (fun x => g x * f x) h else 0 := by
    rw [real_inner_comm, inner_create, number_destroy _ _ _ hf hg.measurable hC, inner_sub_right, γs]
    --> ⊢ inner ℝ ((destroy t h) S.Ψ) ((destroy t f) ((number s g) S.Ψ)) = inner ℝ ((destroy t h) S.Ψ) ((destroy t f) ((number s g) S.Ψ)) - inner ℝ ((destroy t h) S.Ψ) (if t = s then (destroy t fun y => g y * f y) S.Ψ else 0) + if t = s then inner ℝ ((destroy t fun x => g x * f x) S.Ψ) ((destroy t h) S.Ψ) else 0
    split_ifs <;> simp [real_inner_comm]
  have l (s t) : inner ℝ (destroy t h S.Ψ) (number s g (destroy t f S.Ψ)) =
      inner ℝ (destroy t f S.Ψ) (number s g (destroy t h S.Ψ)) := by
    rw [← inner_number _ _ _ hg.measurable hC, real_inner_comm]
  have m (t) : inner ℝ S.Ψ (create t f (destroy t h S.Ψ)) = inner ℝ S.Ψ (create t h (destroy t f S.Ψ)) := by
    rw [real_inner_comm, inner_create, real_inner_comm _ S.Ψ, inner_create, real_inner_comm]
  simp only [N, E, inner_add_left, inner_add_right, inner_sub_left, inner_sub_right, real_inner_smul_left,
    k _ _ _ hf, k _ _ _ hh, l, m]
  simp [γ]; ring

theorem NN (q : ℝ) (hg : Rapid g) : inner ℝ (S.N g q) (S.N g q) = ∫ x, (∑ i, g (x i) - q) ^ 2 * S.ψ x ^ 2 := by
  obtain ⟨C, hC⟩ := rapid_bdd hg
  --> C : ℝ;  hC : ∀ (y : Space), |g y| ≤ C
  have hψ := S.test.rapid
  --> hψ : Rapid S.ψ
  have hs := hg.slow
  --> hs : Slow g
  obtain ⟨G, hG⟩ : ∃ G : ℕ → Config 19 → ℝ, G = fun s x => (∑ i with spin 10 i = s, g (x i)) * S.ψ x := ⟨_, rfl⟩
  have r (s) : Rapid (G s) := by rw [hG]; /-> ⊢ Rapid ((fun s x => (∑ i with spin 10 i = s, g (x i)) * S.ψ x) s) -/ fun_prop
  have p (s) : Pauli 10 (G s) := by
    intro i j hij hsp x
    --> i j : Fin 19;  hij : i ≠ j;  hsp : ↑i < 10 ↔ ↑j < 10;  x : Fin 19 → Space
    --> ⊢ G s (x ∘ ⇑(Equiv.swap i j)) = -G s x
    simp only [hG, S.pauli i j hij hsp x, mul_neg, neg_inj, sum_filter, Function.comp]
    --> ⊢ (∑ x_1, if spin 10 x_1 = s then g (x ((Equiv.swap i j) x_1)) else 0) * S.ψ x = (∑ a, if spin 10 a = s then g (x a) else 0) * S.ψ x
    congr 1
    --> ⊢ (∑ x_1, if spin 10 x_1 = s then g (x ((Equiv.swap i j) x_1)) else 0) = ∑ a, if spin 10 a = s then g (x a) else 0
    refine Fintype.sum_equiv (Equiv.swap i j) _ _ fun k => ?_
    --> k : Fin 19
    --> ⊢ (if spin 10 k = s then g (x ((Equiv.swap i j) k)) else 0) = if spin 10 ((Equiv.swap i j) k) = s then g (x ((Equiv.swap i j) k)) else 0
    have : spin 10 (Equiv.swap i j k) = spin 10 k := by
      rw [Equiv.swap_apply_def]; /-> ⊢ spin 10 (if k = i then j else if k = j then i else k) = spin 10 k -/ split_ifs <;> simp_all [spin]
    rw [this]
  have e (s) : number s g S.Ψ = embed 10 (G s) := by rw [hG]; /-> ⊢ (number s g) S.Ψ = embed 10 ((fun s x => (∑ i with spin 10 i = s, g (x i)) * S.ψ x) s) -/ exact number_embed s hψ hg.measurable hC
  have r0 := r 0; have r1 := r 1
  --> r0 : Rapid (G 0);  r1 : Rapid (G 1)
  have : ∀ x, (∑ i, g (x i) - q) ^ 2 * S.ψ x ^ 2 = G 0 x * G 0 x + G 1 x * G 0 x - q * (S.ψ x * G 0 x) +
      (G 0 x * G 1 x + G 1 x * G 1 x - q * (S.ψ x * G 1 x)) -
      q * (G 0 x * S.ψ x + G 1 x * S.ψ x - q * (S.ψ x * S.ψ x)) := fun x => by
    --> x : Config 19
    --> ⊢ (∑ i, g (x i) - q) ^ 2 * S.ψ x ^ 2 = G 0 x * G 0 x + G 1 x * G 0 x - q * (S.ψ x * G 0 x) + (G 0 x * G 1 x + G 1 x * G 1 x - q * (S.ψ x * G 1 x)) - q * (G 0 x * S.ψ x + G 1 x * S.ψ x - q * (S.ψ x * S.ψ x))
    rw [sum_by_spin 10, sum2, hG]; ring
  simp only [this]
  --> ⊢ inner ℝ (S.N g q) (S.N g q) = ∫ (x : Config 19), G 0 x * G 0 x + G 1 x * G 0 x - q * (S.ψ x * G 0 x) + (G 0 x * G 1 x + G 1 x * G 1 x - q * (S.ψ x * G 1 x)) - q * (G 0 x * S.ψ x + G 1 x * S.ψ x - q * (S.ψ x * S.ψ x))
  simp (disch := fun_prop) only [integral_add, integral_sub, integral_const_mul]
  --> ⊢ inner ℝ (S.N g q) (S.N g q) = (((∫ (a : Config 19), G 0 a * G 0 a) + ∫ (a : Config 19), G 1 a * G 0 a) - q * ∫ (a : Config 19), S.ψ a * G 0 a) + (((∫ (a : Config 19), G 0 a * G 1 a) + ∫ (a : Config 19), G 1 a * G 1 a) - q * ∫ (a : Config 19), S.ψ a * G 1 a) - q * (((∫ (a : Config 19), G 0 a * S.ψ a) + ∫ (a : Config 19), G 1 a * S.ψ a) - q * ∫ (a : Config 19), S.ψ a * S.ψ a)
  simp only [N, e]
  --> ⊢ inner ℝ (embed 10 (G 0) + embed 10 (G 1) - q • S.Ψ) (embed 10 (G 0) + embed 10 (G 1) - q • S.Ψ) = …
  simp only [Ψ, inner_add_left, inner_add_right, inner_sub_left, inner_sub_right, real_inner_smul_left,
    real_inner_smul_right, inner_embed (p _) (r _) (r _), inner_embed (p _) (r _) hψ, inner_embed S.pauli hψ (r _),
    inner_embed S.pauli hψ hψ]
  ring

theorem E_le {f0 f1 : Fn} (h0 h1 : Fn) (r0 : Rapid f0) (r1 : Rapid f1) (o : ip f0 f1 = 0) :
    inner ℝ (S.E f0 h0 + S.E f1 h1) (S.E f0 h0 + S.E f1 h1) + inner ℝ (S.E f0 h1 + S.E f1 h0) (S.E f0 h1 + S.E f1 h0) ≤
      2 * ((ip f0 f0 + ip f1 f1) * (S.γ h0 h0 + S.γ h1 h1)) := by
  have k (s) (v w : Fock) : inner ℝ (create s f0 v + create s f1 w) (create s f0 v + create s f1 w) +
      inner ℝ (create s f0 w + create s f1 v) (create s f0 w + create s f1 v) ≤
      (ip f0 f0 + ip f1 f1) * (inner ℝ v v + inner ℝ w w) := by
    have a := real_inner_self_nonneg (x := destroy s f0 v + destroy s f1 w)
    --> a : 0 ≤ inner ℝ ((destroy s f0) v + (destroy s f1) w) ((destroy s f0) v + (destroy s f1) w)
    have b := real_inner_self_nonneg (x := destroy s f1 v + destroy s f0 w)
    --> b : 0 ≤ inner ℝ ((destroy s f1) v + (destroy s f0) w) ((destroy s f1) v + (destroy s f0) w)
    simp only [inner_add_left, inner_add_right, inner_cc _ _ r0 r0, inner_cc _ _ r0 r1, inner_cc _ _ r1 r0,
      inner_cc _ _ r1 r1, if_true, ip_comm f1 f0, o] at a b ⊢
    --> a : 0 ≤ inner ℝ ((destroy s f0) v) ((destroy s f0) v) + inner ℝ ((destroy s f1) w) ((destroy s f0) v) + (inner ℝ ((destroy s f0) v) ((destroy s f1) w) + inner ℝ ((destroy s f1) w) ((destroy s f1) w))
    --> b : 0 ≤ inner ℝ ((destroy s f1) v) ((destroy s f1) v) + inner ℝ ((destroy s f0) w) ((destroy s f1) v) + (inner ℝ ((destroy s f1) v) ((destroy s f0) w) + inner ℝ ((destroy s f0) w) ((destroy s f0) w))
    --> ⊢ (long)
    linarith
  have l (h h' : Fn) := inner_two (create 0 f0 (destroy 0 h S.Ψ) + create 0 f1 (destroy 0 h' S.Ψ))
    (create 1 f0 (destroy 1 h S.Ψ) + create 1 f1 (destroy 1 h' S.Ψ))
  have e (h h' : Fn) : S.E f0 h + S.E f1 h' = (create 0 f0 (destroy 0 h S.Ψ) + create 0 f1 (destroy 0 h' S.Ψ)) +
    (create 1 f0 (destroy 1 h S.Ψ) + create 1 f1 (destroy 1 h' S.Ψ)) := add_add_add_comm _ _ _ _
  rw [e, e]; unfold γ γs
  linarith [l h0 h1, l h1 h0, k 0 (destroy 0 h0 S.Ψ) (destroy 0 h1 S.Ψ), k 1 (destroy 1 h0 S.Ψ) (destroy 1 h1 S.Ψ)]
end St

theorem rows_le (a : ℝ) (R Z : ℕ) (C : ℕ → ℕ → ℝ) (G P : ℕ → Fock) :
    2 * a * ∑ v ∈ range R, ∑ z ∈ range Z, C v z * inner ℝ (G v) (P z) ≤ a ^ 2 * ∑ v ∈ range R, inner ℝ (G v) (G v) +
      ∑ y ∈ range Z, ∑ z ∈ range Z, (∑ v ∈ range R, C v y * C v z) * inner ℝ (P y) (P z) := by
  have := sum_le_sum fun v (_ : v ∈ range R) => inner_am a (G v) (∑ z ∈ range Z, C v z • P z)
  --> this : ∑ i ∈ range R, 2 * a * inner ℝ (G i) (∑ z ∈ range Z, C i z • P z) ≤ ∑ i ∈ range R, (a ^ 2 * inner ℝ (G i) (G i) + inner ℝ (∑ z ∈ range Z, C i z • P z) (∑ z ∈ range Z, C i z • P z))
  simp only [sum_add_distrib, ← mul_sum] at this
  --> this : 2 * a * ∑ i ∈ range R, … ≤ a ^ 2 * ∑ i ∈ range R, inner ℝ (G i) (G i) + ∑ x ∈ range R, inner ℝ (∑ z ∈ range Z, C x z • P z) (∑ z ∈ range Z, C x z • P z)
  refine le_trans (le_of_eq ?_) (this.trans (le_of_eq (congrArg _ (Eq.symm ?_))))
  --> ⊢ … = 2 * a * ∑ i ∈ range R, inner ℝ (G i) (∑ z ∈ range Z, C i z • P z)
  · simp only [inner_sum, real_inner_smul_right]
  --> ⊢ … = ∑ x ∈ range R, inner ℝ (∑ z ∈ range Z, C x z • P z) (∑ z ∈ range Z, C x z • P z)
  · simp only [sum_inner, sum_mul]
    --> ⊢ ∑ x ∈ range Z, ∑ x_1 ∈ range Z, ∑ i ∈ range R, C i x * C i x_1 * inner ℝ (P x) (P x_1) = ∑ x ∈ range R, ∑ i ∈ range Z, inner ℝ (C x i • P i) (∑ z ∈ range Z, C x z • P z)
    simp only [inner_sum, real_inner_smul_right, real_inner_smul_left]
    --> ⊢ … = ∑ x ∈ range R, ∑ x_1 ∈ range Z, ∑ x_2 ∈ range Z, C x x_2 * (C x x_1 * inner ℝ (P x_1) (P x_2))
    rw [sum_comm_cycle]
    --> ⊢ ∑ z ∈ range R, ∑ x ∈ range Z, ∑ y ∈ range Z, C z x * C z y * inner ℝ (P x) (P y) = …
    exact sum_rc fun _ _ => sum_rc fun _ _ => sum_rc fun _ _ => by ring

/-- The commutator of the density and the excitations. -/
def formG (Z : ℕ) (R : ℕ → ℕ) (G f h : ℕ → ℕ → Fn) (C : ℕ → ℕ → ℕ → ℝ) (u : Fn) : ℝ :=
  ∑ s ∈ range 2, ∑ v ∈ range (R s), ∑ z ∈ range Z, C s v z * ∑ t ∈ range 2,
    (pot (G s v) (f t z) u * ip (h ((s + t) % 2) z) u - pot (G s v) (h ((s + t) % 2) z) u * ip (f t z) u)
def xp (f h f' h' u : Fn) : ℝ :=
  ip f f' * (ip h u * ip h' u) - ip h h' * (ip f u * ip f' u) + (ip h f' * (ip f u * ip h' u) - ip f h' * (ip h u * ip f' u))
def formX (Z : ℕ) (f h : ℕ → ℕ → Fn) (Y : ℕ → ℕ → ℕ → ℝ) (u : Fn) : ℝ :=
  ∑ s ∈ range 2, ∑ y ∈ range Z, ∑ z ∈ range Z, Y s y z * ∑ t ∈ range 2, ∑ r ∈ range 2,
    xp (f t y) (h ((s + t) % 2) y) (f r z) (h ((s + r) % 2) z) u
def formC (Z : ℕ) (f h : ℕ → ℕ → Fn) (u : Fn) : ℝ :=
  ∑ z ∈ range Z, (ip (f 0 z) (f 0 z) + ip (f 1 z) (f 1 z)) * (ip (h 0 z) u * ip (h 0 z) u + ip (h 1 z) u * ip (h 1 z) u)

theorem St.plasmon (S : St) (Z : ℕ) (R : ℕ → ℕ) (G f h : ℕ → ℕ → Fn) (C Y : ℕ → ℕ → ℕ → ℝ) (q : ℕ → ℕ → ℝ)
    (hG : ∀ s v, Rapid (G s v)) (hf : ∀ s v, Rapid (f s v)) (hh : ∀ s v, Rapid (h s v))
    (o : ∀ z, ip (f 0 z) (f 1 z) = 0)
    (hW : ∀ s < 2, psd Z fun y z => (if y = z then 1 else 0) - (∑ v ∈ range (R s), C s v y * C s v z) / 2 -
      ∑ v ∈ range Z, (Y s v y - if v = y then 1 else 0) * (Y s v z - if v = z then 1 else 0)) :
    S.Bd (fun u => 1 / 2 * formG Z R G f h C u + 1 / 2 * formX Z f h Y u - 2 * formC Z f h u)
      (1 / 2 * ∑ s ∈ range 2, ∑ v ∈ range (R s), ∫ x, (∑ i, G s v (x i) - q s v) ^ 2 * S.ψ x ^ 2) := by
  obtain ⟨A, hA⟩ : ∃ A : ℕ → ℕ → Fock, ∀ s z, A s z = ∑ t ∈ range 2, S.E (f t z) (h ((s + t) % 2) z) := ⟨_, fun _ _ => rfl⟩
  obtain ⟨B, hB⟩ : ∃ A : ℕ → ℕ → Fock, ∀ s z, A s z = ∑ t ∈ range 2, S.E (h ((s + t) % 2) z) (f t z) := ⟨_, fun _ _ => rfl⟩
  have a1 : S.Ave (formG Z R G f h C) (∑ s ∈ range 2, ∑ v ∈ range (R s), ∑ z ∈ range Z,
      C s v z * inner ℝ (S.N (G s v) (q s v)) (A s z - B s z)) := by
    refine .sum _ fun s => .sum _ fun v => .sum _ fun z => .mul ?_ _
    --> s v z : ℕ
    --> ⊢ S.Ave (fun u => ∑ t ∈ range 2, (pot (G s v) (f t z) u * ip (h ((s + t) % 2) z) u - pot (G s v) (h ((s + t) % 2) z) u * ip (f t z) u)) (inner ℝ (S.N (G s v) (q s v)) (A s z - B s z))
    rw [hA, hB, ← sum_sub_distrib, inner_sum]
    --> ⊢ S.Ave … (∑ i ∈ range 2, inner ℝ (S.N (G s v) (q s v)) (S.E (f i z) (h ((s + i) % 2) z) - S.E (h ((s + i) % 2) z) (f i z)))
    refine .sum _ fun t => ?_
    --> t : ℕ
    --> ⊢ S.Ave (fun u => … - …) (inner ℝ (S.N (G s v) (q s v)) (S.E (f t z) (h ((s + t) % 2) z) - S.E (h ((s + t) % 2) z) (f t z)))
    rw [S.NE _ (hG _ _) (hf _ _) (hh _ _)]; simp only [pot_ip]
    --> ⊢ S.Ave (fun u => ip (fun x => G s v x * f t z x) u * ip (h ((s + t) % 2) z) u - ip (fun x => G s v x * h ((s + t) % 2) z x) u * ip (f t z) u) (S.γ (fun x => G s v x * f t z x) (h ((s + t) % 2) z) - S.γ (fun x => G s v x * h ((s + t) % 2) z x) (f t z))
    exact (S.ave_γ ((hG _ _).mul_slow (hf _ _).slow) (hh _ _)).sub (S.ave_γ ((hG _ _).mul_slow (hh _ _).slow) (hf _ _))
  have a2 : S.Ave (formX Z f h Y) (∑ s ∈ range 2, ∑ y ∈ range Z, ∑ z ∈ range Z,
      Y s y z * inner ℝ (A s y + B s y) (A s z - B s z)) := by
    refine .sum _ fun s => .sum _ fun y => .sum _ fun z => .mul ?_ _
    --> s y z : ℕ
    --> ⊢ S.Ave (fun u => ∑ t ∈ range 2, ∑ r ∈ range 2, xp (f t y) (h ((s + t) % 2) y) (f r z) (h ((s + r) % 2) z) u) (inner ℝ (A s y + B s y) (A s z - B s z))
    rw [hA, hB, hA, hB, ← sum_sub_distrib, ← sum_add_distrib, sum_inner]
    --> ⊢ S.Ave … (∑ i ∈ range 2, inner ℝ (S.E (f i y) (h ((s + i) % 2) y) + S.E (h ((s + i) % 2) y) (f i y)) (∑ x ∈ range 2, (S.E (f x z) (h ((s + x) % 2) z) - S.E (h ((s + x) % 2) z) (f x z))))
    refine .sum _ fun t => ?_
    --> t : ℕ
    --> ⊢ S.Ave (fun u => …) (inner ℝ (S.E (f t y) (h ((s + t) % 2) y) + S.E (h ((s + t) % 2) y) (f t y)) …)
    rw [inner_sum]
    --> ⊢ S.Ave … (∑ i ∈ range 2, inner ℝ … (S.E (f i z) (h ((s + i) % 2) z) - S.E (h ((s + i) % 2) z) (f i z)))
    refine .sum _ fun r => ?_
    --> r : ℕ
    --> ⊢ S.Ave (xp (f t y) (h ((s + t) % 2) y) (f r z) (h ((s + r) % 2) z)) (inner ℝ … (S.E (f r z) (h ((s + r) % 2) z) - S.E (h ((s + r) % 2) z) (f r z)))
    refine ((((S.ave_γ (hh _ _) (hh _ _)).mul _).sub ((S.ave_γ (hf _ _) (hf _ _)).mul _)).add
      (((S.ave_γ (hf _ _) (hh _ _)).mul _).sub ((S.ave_γ (hh _ _) (hf _ _)).mul _))).congr (fun u => rfl) ?_
    --> ⊢ ip (f t y) (f r z) * S.γ (h ((s + t) % 2) y) (h ((s + r) % 2) z) - ip (h ((s + t) % 2) y) (h ((s + r) % 2) z) * S.γ (f t y) (f r z) + (ip (h ((s + t) % 2) y) (f r z) * S.γ (f t y) (h ((s + r) % 2) z) - ip (f t y) (h ((s + r) % 2) z) * S.γ (h ((s + t) % 2) y) (f r z)) = inner ℝ … …
    rw [← S.EE (hf _ _) (hh _ _) (hf _ _) (hh _ _), ← S.EE (hh _ _) (hf _ _) (hf _ _) (hh _ _)]
    --> ⊢ inner ℝ (S.E (f t y) (h ((s + t) % 2) y)) (S.E (f r z) (h ((s + r) % 2) z)) - inner ℝ (S.E (h ((s + t) % 2) y) (f t y)) (S.E (h ((s + r) % 2) z) (f r z)) + (inner ℝ (S.E (h ((s + t) % 2) y) (f t y)) (S.E (f r z) (h ((s + r) % 2) z)) - inner ℝ (S.E (f t y) (h ((s + t) % 2) y)) (S.E (h ((s + r) % 2) z) (f r z))) = …
    simp only [inner_add_left, inner_sub_right]; /-> ⊢ … = inner ℝ (S.E (f t y) (h ((s + t) % 2) y)) (S.E (f r z) (h ((s + r) % 2) z)) + inner ℝ (S.E (h ((s + t) % 2) y) (f t y)) (S.E (f r z) (h ((s + r) % 2) z)) - (inner ℝ (S.E (f t y) (h ((s + t) % 2) y)) (S.E (h ((s + r) % 2) z) (f r z)) + inner ℝ (S.E (h ((s + t) % 2) y) (f t y)) (S.E (h ((s + r) % 2) z) (f r z))) -/ ring
  have a3 : S.Ave (formC Z f h) (∑ z ∈ range Z, (ip (f 0 z) (f 0 z) + ip (f 1 z) (f 1 z)) *
      (S.γ (h 0 z) (h 0 z) + S.γ (h 1 z) (h 1 z))) :=
    .sum _ fun z => ((S.ave_γ (hh _ _) (hh _ _)).add (S.ave_γ (hh _ _) (hh _ _))).mul _
  refine (((a1.mul (1 / 2)).add (a2.mul (1 / 2))).sub (a3.mul 2)).bd.mono (fun _ _ => le_rfl) ?_
  --> ⊢ 1 / 2 * ∑ s ∈ range 2, ∑ v ∈ range (R s), ∑ z ∈ range Z, C s v z * inner ℝ (S.N (G s v) (q s v)) (A s z - B s z) + 1 / 2 * ∑ s ∈ range 2, ∑ y ∈ range Z, ∑ z ∈ range Z, Y s y z * inner ℝ (A s y + B s y) (A s z - B s z) - 2 * ∑ z ∈ range Z, (ip (f 0 z) (f 0 z) + ip (f 1 z) (f 1 z)) * (S.γ (h 0 z) (h 0 z) + S.γ (h 1 z) (h 1 z)) ≤ 1 / 2 * …
  have k (s) (hs : s < 2) : ∑ v ∈ range (R s), ∑ z ∈ range Z, C s v z * inner ℝ (S.N (G s v) (q s v)) (A s z - B s z) +
      ∑ y ∈ range Z, ∑ z ∈ range Z, Y s y z * inner ℝ (A s y + B s y) (A s z - B s z) -
      2 * ∑ z ∈ range Z, inner ℝ (A s z) (A s z) ≤
      ∑ v ∈ range (R s), ∫ x, (∑ i, G s v (x i) - q s v) ^ 2 * S.ψ x ^ 2 := by
    have b1 := rows_le 2 (R s) Z (C s) (fun v => S.N (G s v) (q s v)) (fun z => A s z - B s z)
    --> b1 : 2 * 2 * ∑ v ∈ range (R s), ∑ z ∈ range Z, C s v z * inner ℝ (S.N (G s v) (q s v)) (A s z - B s z) ≤ 2 ^ 2 * ∑ v ∈ range (R s), inner ℝ (S.N (G s v) (q s v)) (S.N (G s v) (q s v)) + ∑ y ∈ range Z, ∑ z ∈ range Z, (∑ v ∈ range (R s), C s v y * C s v z) * inner ℝ (A s y - B s y) (A s z - B s z)
    have b2 := rows_le 1 Z Z (fun v y => Y s v y - if v = y then 1 else 0) (fun z => A s z + B s z) (fun z => A s z - B s z)
    --> b2 : 2 * 1 * ∑ v ∈ range Z, ∑ z ∈ range Z, (Y s v z - if v = z then 1 else 0) * inner ℝ (A s v + B s v) (A s z - B s z) ≤ 1 ^ 2 * ∑ v ∈ range Z, inner ℝ (A s v + B s v) (A s v + B s v) + ∑ y ∈ range Z, ∑ z ∈ range Z, (∑ v ∈ range Z, (Y s v y - if v = y then 1 else 0) * (Y s v z - if v = z then 1 else 0)) * inner ℝ (A s y - B s y) (A s z - B s z)
    have b3 := Fock.sum_inner_nonneg (hW s hs) (fun z => A s z - B s z)
    --> b3 : 0 ≤ ∑ i ∈ range Z, ∑ j ∈ range Z, ((if i = j then 1 else 0) - (∑ v ∈ range (R s), C s v i * C s v j) / 2 - ∑ v ∈ range Z, (Y s v i - if v = i then 1 else 0) * (Y s v j - if v = j then 1 else 0)) * inner ℝ (A s i - B s i) (A s j - B s j)
    have dg (F : ℕ → ℕ → ℝ) : ∑ y ∈ range Z, ∑ z ∈ range Z, (if y = z then 1 else 0) * F y z = ∑ y ∈ range Z, F y y :=
      sum_rc fun y hy => by simp [hy]
    have b4 : ∑ z ∈ range Z, (inner ℝ (A s z + B s z) (A s z + B s z) + inner ℝ (A s z - B s z) (A s z - B s z) +
        2 * inner ℝ (A s z + B s z) (A s z - B s z)) = ∑ z ∈ range Z, 4 * inner ℝ (A s z) (A s z) :=
      sum_rc fun z _ => by
        --> z : ℕ;  x✝ : z < Z
        --> ⊢ inner ℝ (A s z + B s z) (A s z + B s z) + inner ℝ (A s z - B s z) (A s z - B s z) + 2 * inner ℝ (A s z + B s z) (A s z - B s z) = 4 * inner ℝ (A s z) (A s z)
        simp only [inner_add_left, inner_add_right, inner_sub_left, inner_sub_right, real_inner_comm (A s z) (B s z)]; /-> ⊢ inner ℝ (A s z) (A s z) + inner ℝ (A s z) (B s z) + (inner ℝ (A s z) (B s z) + inner ℝ (B s z) (B s z)) + (inner ℝ (A s z) (A s z) - inner ℝ (A s z) (B s z) - (inner ℝ (A s z) (B s z) - inner ℝ (B s z) (B s z))) + 2 * (inner ℝ (A s z) (A s z) + inner ℝ (A s z) (B s z) - (inner ℝ (A s z) (B s z) + inner ℝ (B s z) (B s z))) = 4 * inner ℝ (A s z) (A s z) -/ ring
    simp only [S.NN _ (hG _ _)] at b1
    --> b1 : … ≤ (2 ^ 2 * ∑ x ∈ range (R s), ∫ (x_1 : Config 19), (∑ i, G s x (x_1 i) - q s x) ^ 2 * S.ψ x_1 ^ 2) + …
    obtain ⟨K, hK⟩ : ∃ K : ℕ → ℕ → ℝ, ∀ y z, ∑ v ∈ range Z, (Y s v y - if v = y then 1 else 0) * (Y s v z - if v = z then 1 else 0) = K y z := ⟨_, fun _ _ => rfl⟩
    simp only [hK] at b2 b3
    --> b2 : … ≤ … + ∑ x ∈ range Z, ∑ x_1 ∈ range Z, K x x_1 * inner ℝ (A s x - B s x) (A s x_1 - B s x_1)
    --> b3 : 0 ≤ ∑ x ∈ range Z, ∑ x_1 ∈ range Z, ((if x = x_1 then 1 else 0) - (∑ v ∈ range (R s), C s v x * C s v x_1) / 2 - K x x_1) * inner ℝ (A s x - B s x) (A s x_1 - B s x_1)
    simp only [sub_mul, sum_sub_distrib, dg, div_mul_eq_mul_div, ← sum_div] at b2 b3
    --> b2 : 2 * 1 * (∑ x ∈ range Z, ∑ x_1 ∈ range Z, Y s x x_1 * inner ℝ (A s x + B s x) (A s x_1 - B s x_1) - ∑ y ∈ range Z, inner ℝ (A s y + B s y) (A s y - B s y)) ≤ …
    --> b3 : 0 ≤ ∑ y ∈ range Z, inner ℝ (A s y - B s y) (A s y - B s y) - (∑ i ∈ range Z, ∑ i_1 ∈ range Z, (∑ v ∈ range (R s), C s v i * C s v i_1) * inner ℝ (A s i - B s i) (A s i_1 - B s i_1)) / 2 - ∑ x ∈ range Z, ∑ x_1 ∈ range Z, K x x_1 * …
    simp only [sum_add_distrib, ← mul_sum] at b4
    --> b4 : ∑ x ∈ range Z, inner ℝ (A s x + B s x) (A s x + B s x) + ∑ x ∈ range Z, inner ℝ (A s x - B s x) (A s x - B s x) + 2 * ∑ i ∈ range Z, inner ℝ (A s i + B s i) (A s i - B s i) = 4 * ∑ i ∈ range Z, inner ℝ (A s i) (A s i)
    linarith
  have l := sum_le_sum fun z (_ : z ∈ range Z) => S.E_le (h 0 z) (h 1 z) (hf 0 z) (hf 1 z) (o z)
  --> l : ∑ i ∈ range Z, (inner ℝ (S.E (f 0 i) (h 0 i) + S.E (f 1 i) (h 1 i)) (S.E (f 0 i) (h 0 i) + S.E (f 1 i) (h 1 i)) + inner ℝ (S.E (f 0 i) (h 1 i) + S.E (f 1 i) (h 0 i)) (S.E (f 0 i) (h 1 i) + S.E (f 1 i) (h 0 i))) ≤ ∑ i ∈ range Z, 2 * ((ip (f 0 i) (f 0 i) + ip (f 1 i) (f 1 i)) * (S.γ (h 0 i) (h 0 i) + S.γ (h 1 i) (h 1 i)))
  have e0 (z) : S.E (f 0 z) (h 0 z) + S.E (f 1 z) (h 1 z) = A 0 z := by rw [hA, sum2]
  have e1 (z) : S.E (f 0 z) (h 1 z) + S.E (f 1 z) (h 0 z) = A 1 z := by rw [hA, sum2]
  simp only [e0, e1] at l
  --> l : ∑ x ∈ range Z, (inner ℝ (A 0 x) (A 0 x) + inner ℝ (A 1 x) (A 1 x)) ≤ …
  rw [sum_add_distrib, ← mul_sum] at l
  --> l : ∑ x ∈ range Z, inner ℝ (A 0 x) (A 0 x) + ∑ x ∈ range Z, inner ℝ (A 1 x) (A 1 x) ≤ 2 * ∑ i ∈ range Z, … * …
  rw [sum2, sum2, sum2]
  linarith [k 0 (by norm_num), k 1 (by norm_num)]
end W
end
end

-- Module Pair
section
noncomputable section
namespace W
open QM Finset Numerics QM.Fock

structure R2 (t : Space → Space → ℝ) : Prop where
  meas : Measurable fun p : Space × Space => t p.1 p.2
  bd : ∃ p : Fn, Rapid p ∧ ∀ x y, |t x y| ≤ p x * p y

variable {t : Space → Space → ℝ} {f g φ x y : Fn} {ι : Type} [DecidableEq ι]
theorem R2.left (h : R2 t) (y : Space) : Rapid fun x => t x y := by
  obtain ⟨p, hp, b⟩ := h.bd
  --> p : Space → ℝ;  hp : Rapid p;  b : ∀ (x y : Space), |t x y| ≤ p x * p y
  exact Rapid.mono (g := fun x => p x * p y) (by fun_prop) (h.meas.comp (measurable_id.prodMk measurable_const))
    fun x => b x y
theorem R2.conf (h : R2 t) : Rapid fun z : Config 2 => t (z 0) (z 1) := by
  obtain ⟨p, hp, b⟩ := h.bd
  --> p : Space → ℝ;  hp : Rapid p;  b : ∀ (x y : Space), |t x y| ≤ p x * p y
  exact Rapid.mono (g := fun z : Config 2 => p (z 0) * p (z 1)) (by fun_prop)
    (h.meas.comp (f := fun z : Config 2 => (z 0, z 1)) (by fun_prop)) fun z => b _ _
theorem R2.part (h : R2 t) (hf : Rapid f) : Rapid fun y => ip f fun x => t x y := by
  obtain ⟨p, hp, b⟩ := h.bd
  --> p : Space → ℝ;  hp : Rapid p;  b : ∀ (x y : Space), |t x y| ≤ p x * p y
  refine Rapid.mono (g := fun y => (∫ x, |f x| * p x) * p y) (hp.const_mul _) ?_ fun y => ?_
  --> ⊢ Measurable fun y => ip f fun x => t x y
  · exact (StronglyMeasurable.integral_prod_left (f := fun x y => f x * t x y)
      ((hf.measurable.comp measurable_fst).mul h.meas).stronglyMeasurable).measurable
  --> y : Space  ⊢ |ip f fun x => t x y| ≤ (∫ (x : Space), |f x| * p x) * p y
  · rw [← integral_mul_const]
    --> ⊢ |ip f fun x => t x y| ≤ ∫ (a : Space), |f a| * p a * p y
    refine norm_integral_le_of_norm_le (f := fun x => f x * t x y) (by fun_prop) (.of_forall fun x => ?_)
    --> x : Space  ⊢ ‖f x * t x y‖ ≤ |f x| * p x * p y
    rw [Real.norm_eq_abs, abs_mul, mul_assoc]; gcongr; /-> ⊢ |t x y| ≤ p x * p y -/ exact b x y
theorem R2.slow (h : R2 t) {N} (i j : Fin N) : Slow fun z : Config N => t (z i) (z j) := by
  obtain ⟨p, hp, b⟩ := h.bd
  --> p : Space → ℝ;  hp : Rapid p;  b : ∀ (x y : Space), |t x y| ≤ p x * p y
  have := hp.slow
  --> this : Slow p
  exact Slow.mono (g := fun z : Config N => p (z i) * p (z j)) (by fun_prop)
    (h.meas.comp (f := fun z : Config N => (z i, z j)) (by fun_prop)) fun z => b _ _

theorem exists_onb : ∃ H : (Fin 3 → ℕ) → Fn, (∀ m, Rapid (H m)) ∧ (∀ m l, ip (H m) (H l) = if m = l then 1 else 0) ∧
    ∀ f, Rapid f → HasSum (fun m => ip (H m) f ^ 2) (ip f f) := by
  refine ⟨oscillatorState (fun _ => 1) 0, fun m => (trial_oscillatorState (by simp) _ _).rapid,
    fun m l => by rw [ip, integral_oscillatorState_mul (by simp)], fun f hf => ?_⟩
  --> f : Space → ℝ;  hf : Rapid f
  --> ⊢ HasSum (fun m => ip (oscillatorState (fun x => 1) 0 m) f ^ 2) (ip f f)
  have := (Modes.parseval_comp (Modes.parseval_pi (D := 3) fun _ => parseval_oscillatorMode one_pos 0)
    (T := (MeasurableEquiv.toLp 2 (Fin 3 → ℝ)).symm) (PiLp.volume_preserving_ofLp (Fin 3)) (Equiv.refl _)).hasSum f hf.memLp
  --> this : HasSum (fun m => (∫ (x : WithLp 2 (Fin 3 → ℝ)), (∏ k, oscillatorMode 1 0 ((Equiv.refl (Fin 3 → ℕ)) m k) ((MeasurableEquiv.toLp 2 (Fin 3 → ℝ)).symm x k)) * f x ∂volume) ^ 2) (∫ (x : WithLp 2 (Fin 3 → ℝ)), f x ^ 2 ∂volume)
  rw [ip_self]; /-> ⊢ HasSum (fun m => ip (oscillatorState (fun x => 1) 0 m) f ^ 2) (∫ (x : Space), f x ^ 2) -/ exact this

def outp (I : Finset ι) (χ : ι → Fn) (f : Fn) : Fn := fun x => f x - ∑ a ∈ I, ip (χ a) f * χ a x
def obl (I : Finset ι) (χ κ : ι → Fn) (f : Fn) : Fn := fun x => f x - ∑ a ∈ I, ip (χ a) f * κ a x
theorem rapid_obl {I : Finset ι} {χ κ : ι → Fn} (hκ : ∀ a, Rapid (κ a)) (hf : Rapid f) : Rapid (obl I χ κ f) := by unfold obl; /-> ⊢ Rapid fun x => f x - ∑ a ∈ I, ip (χ a) f * κ a x -/ fun_prop
theorem ip_obl {I : Finset ι} {χ κ : ι → Fn} (hκ : ∀ a, Rapid (κ a)) (hf : Rapid f) (hg : Rapid g) :
    ip (obl I χ κ f) g = ip f g - ∑ a ∈ I, ip (χ a) f * ip (κ a) g := by
  unfold obl
  --> ⊢ ip (fun x => f x - ∑ a ∈ I, ip (χ a) f * κ a x) g = ip f g - ∑ a ∈ I, ip (χ a) f * ip (κ a) g
  rw [ip_sub hf (by fun_prop) hg, ip_sum (fun a => (hκ a).const_mul _) hg]; /-> ⊢ ip f g - ∑ i ∈ I, ip (fun x => ip (χ i) f * κ i x) g = ip f g - ∑ a ∈ I, ip (χ a) f * ip (κ a) g -/ simp only [ip_smul]
theorem obl_bd (I : Finset ι) {χ κ : ι → Fn} (hχ : ∀ a, Rapid (χ a)) (hκ : ∀ a, Rapid (κ a)) :
    ∃ K > 0, ∀ f, Rapid f → ip (obl I χ κ f) (obl I χ κ f) ≤ K * ip f f := by
  have q {f g : Fn} (hf : Rapid f) (hg : Rapid g) (c : ℝ) :
      ip (fun x => f x - c * g x) (fun x => f x - c * g x) = ip f f - 2 * c * ip f g + c ^ 2 * ip g g := by
    have r : Rapid fun x => c * g x := hg.const_mul c
    rw [ip_sub hf r (hf.sub r), ip_sub' hf r hf, ip_sub' hf r r]; simp only [ip_smul, ip_smul', ip_comm g f]; /-> ⊢ ip f f - c * ip f g - (c * ip f g - c * (c * ip g g)) = ip f f - 2 * c * ip f g + c ^ 2 * ip g g -/ ring
  induction I using Finset.induction with
  --> ⊢ ∃ K > 0, ∀ (f : Space → ℝ), Rapid f → ip (obl ∅ χ κ f) (obl ∅ χ κ f) ≤ K * ip f f
  | empty => exact ⟨1, one_pos, fun f _ => by unfold obl; /-> f : Space → ℝ;  x✝ : Rapid f  ⊢ (ip (fun x => f x - ∑ a ∈ ∅, ip (χ a) f * κ a x) fun x => f x - ∑ a ∈ ∅, ip (χ a) f * κ a x) ≤ 1 * ip f f -/ simp⟩
  | insert a I ha ih =>
    --> a : ι;  ha : a ∉ I
    --> ih : ∃ K > 0, ∀ (f : Space → ℝ), Rapid f → ip (obl I χ κ f) (obl I χ κ f) ≤ K * ip f f
    --> ⊢ ∃ K > 0, ∀ (f : Space → ℝ), Rapid f → ip (obl (insert a I) χ κ f) (obl (insert a I) χ κ f) ≤ K * ip f f
    obtain ⟨K, K0, hK⟩ := ih
    --> K : ℝ;  K0 : K > 0;  hK : ∀ (f : Space → ℝ), Rapid f → ip (obl I χ κ f) (obl I χ κ f) ≤ K * ip f f
    have n := ip_nonneg (χ a); have n' := ip_nonneg (κ a)
    --> n : 0 ≤ ip (χ a) (χ a);  n' : 0 ≤ ip (κ a) (κ a)
    refine ⟨2 * K + 2 * ip (χ a) (χ a) * ip (κ a) (κ a), by positivity, fun f hf => ?_⟩
    --> f : Space → ℝ;  hf : Rapid f
    --> ⊢ ip (obl (insert a I) χ κ f) (obl (insert a I) χ κ f) ≤ (2 * K + 2 * ip (χ a) (χ a) * ip (κ a) (κ a)) * ip f f
    have r := rapid_obl (I := I) (χ := χ) hκ hf
    --> r : Rapid (obl I χ κ f)
    rw [show obl (insert a I) χ κ f = fun x => obl I χ κ f x - ip (χ a) f * κ a x by ext; simp only [obl, sum_insert ha]; ring, q r (hκ a)]
    --> ⊢ ip (obl I χ κ f) (obl I χ κ f) - 2 * ip (χ a) f * ip (obl I χ κ f) (κ a) + ip (χ a) f ^ 2 * ip (κ a) (κ a) ≤ …
    have p := (ip_nonneg _).trans_eq (q r (hκ a) (-ip (χ a) f))
    --> p : 0 ≤ ip (obl I χ κ f) (obl I χ κ f) - 2 * -ip (χ a) f * ip (obl I χ κ f) (κ a) + (-ip (χ a) f) ^ 2 * ip (κ a) (κ a)
    have d := discrim_le_zero (a := ip f f) (b := -2 * ip (χ a) f) (c := ip (χ a) (χ a)) fun c => by
      --> c : ℝ  ⊢ 0 ≤ ip f f * (c * c) + -2 * ip (χ a) f * c + ip (χ a) (χ a)
      linarith [(ip_nonneg _).trans_eq (q (hχ a) hf c)]
    --> d : discrim (ip f f) (-2 * ip (χ a) f) (ip (χ a) (χ a)) ≤ 0
    rw [discrim] at d
    --> d : (-2 * ip (χ a) f) ^ 2 - 4 * ip f f * ip (χ a) (χ a) ≤ 0
    linarith [hK f hf, mul_le_mul_of_nonneg_right d n']
section
variable {I : Finset ι} {χ : ι → Fn} (hχ : ∀ a, Rapid (χ a))
include hχ
theorem rapid_outp (hf : Rapid f) : Rapid (outp I χ f) := by unfold outp; /-> ⊢ Rapid fun x => f x - ∑ a ∈ I, ip (χ a) f * χ a x -/ fun_prop
theorem ip_outp (hf : Rapid f) (hg : Rapid g) : ip (outp I χ f) g = ip f g - ∑ a ∈ I, ip (χ a) f * ip (χ a) g := by
  unfold outp
  --> ⊢ ip (fun x => f x - ∑ a ∈ I, ip (χ a) f * χ a x) g = ip f g - ∑ a ∈ I, ip (χ a) f * ip (χ a) g
  rw [ip_sub hf (by fun_prop) hg, ip_sum (fun a => (hχ a).const_mul _) hg]; /-> ⊢ ip f g - ∑ i ∈ I, ip (fun x => ip (χ i) f * χ i x) g = ip f g - ∑ a ∈ I, ip (χ a) f * ip (χ a) g -/ simp only [ip_smul]
theorem outp_perp (o : ∀ a ∈ I, ∀ b ∈ I, ip (χ a) (χ b) = if a = b then 1 else 0) (hf : Rapid f) {a} (ha : a ∈ I) :
    ip (χ a) (outp I χ f) = 0 := by
  rw [ip_comm, ip_outp hχ hf (hχ a), sum_congr rfl fun b hb => by rw [o b hb a ha]]; /-> ⊢ (ip f (χ a) - ∑ b ∈ I, ip (χ b) f * if b = a then 1 else 0) = 0 -/ simp [ha, ip_comm]
theorem outp_sq (o : ∀ a ∈ I, ∀ b ∈ I, ip (χ a) (χ b) = if a = b then 1 else 0) (hf : Rapid f) :
    ip (outp I χ f) (outp I χ f) = ip f f - ∑ a ∈ I, ip (χ a) f ^ 2 := by
  rw [ip_outp hχ hf (rapid_outp hχ hf), sum_eq_zero fun a ha => by rw [outp_perp hχ o hf ha, mul_zero],
    ip_comm, ip_outp hχ hf hf]; /-> ⊢ ip f f - ∑ a ∈ I, ip (χ a) f * ip (χ a) f - 0 = ip f f - ∑ a ∈ I, ip (χ a) f ^ 2 -/ simp only [sq, sub_zero]

theorem approx {κ : ι → Fn} (hκ : ∀ a, Rapid (κ a)) (ht : R2 t) {ω : Fn} (hω : Rapid ω)
    {u : Space → Space → ℝ} (hu : R2 u) (e : ∀ x y, u x y = ω x * t x y) {ε : ℝ} (hε : 0 < ε) :
    ∃ (J : Finset (Fin 3 → ℕ)) (ξ τ : (Fin 3 → ℕ) → Fn), (∀ m, Rapid (ξ m)) ∧ (∀ m, Rapid (τ m)) ∧
      ∑ m ∈ J, ip (τ m) (τ m) ≤ ∫ y, ∫ x, t x y ^ 2 ∧
      (∀ f, Rapid f → ∑ m ∈ J, ip (ξ m) f * ip (ξ m) f ≤ pot (fun x => ω x ^ 2) (obl I χ κ f) (obl I χ κ f)) ∧
      ∫ z : Config 2, (u (z 0) (z 1) - (∑ a ∈ I, χ a (z 0) * ip (κ a) (fun x => u x (z 1)) +
        ∑ m ∈ J, ξ m (z 0) * τ m (z 1))) ^ 2 ≤ ε := by
  obtain ⟨H, hH, oH, P⟩ := exists_onb
  --> H : (Fin 3 → ℕ) → Space → ℝ;  hH : ∀ (m : Fin 3 → ℕ), Rapid (H m)
  --> oH : ∀ (m l : Fin 3 → ℕ), ip (H m) (H l) = if m = l then 1 else 0
  --> P : ∀ (f : Space → ℝ), Rapid f → HasSum (fun m => ip (H m) f ^ 2) (ip f f)
  obtain ⟨K, K0, hK⟩ := obl_bd I hκ hχ
  --> K : ℝ;  K0 : K > 0;  hK : ∀ (f : Space → ℝ), Rapid f → ip (obl I κ χ f) (obl I κ χ f) ≤ K * ip f f
  obtain ⟨C, hC⟩ := St.rapid_bdd hω
  --> C : ℝ;  hC : ∀ (y : Space), |ω y| ≤ C
  obtain ⟨τ, hτ⟩ : ∃ τ : (Fin 3 → ℕ) → Fn, τ = fun m y => ip (H m) fun x => t x y := ⟨_, rfl⟩
  have rτ (m) : Rapid (τ m) := hτ ▸ ht.part (hH m)
  have sω := hω.slow
  --> sω : Slow ω
  have rξ (m) : Rapid (obl I κ χ fun x => ω x * H m x) := rapid_obl hχ (hω.mul_slow (hH m).slow)
  have i2 : Integrable fun y => ip (fun x => t x y) (fun x => t x y) := by
    obtain ⟨p, hp, b⟩ := ht.bd
    --> p : Space → ℝ;  hp : Rapid p;  b : ∀ (x y : Space), |t x y| ≤ p x * p y
    refine Integrable.integral_prod_right (f := fun z : Space × Space => t z.1 z.2 * t z.1 z.2) ?_
    --> ⊢ Integrable (fun z => t z.1 z.2 * t z.1 z.2) (volume.prod volume)
    have : Rapid fun z : Space × Space => t z.1 z.2 :=
      Rapid.mono (g := fun z : Space × Space => p z.1 * p z.2) (by fun_prop) ht.meas fun z => b _ _
    refine ((by fun_prop : Integrable fun x => p x * p x).mul_prod (by fun_prop : Integrable fun x => p x * p x)).mono'
      (ht.meas.mul ht.meas).aestronglyMeasurable (.of_forall fun z => ?_)
    --> z : Space × Space
    --> ⊢ ‖((fun p => t p.1 p.2) * fun p => t p.1 p.2) z‖ ≤ p z.1 * p z.1 * (p z.2 * p z.2)
    rw [Real.norm_eq_abs, Pi.mul_apply, abs_mul]; /-> ⊢ |t z.1 z.2| * |t z.1 z.2| ≤ p z.1 * p z.1 * (p z.2 * p z.2) -/ nlinarith [b z.1 z.2, abs_nonneg (t z.1 z.2)]
  have i1 (m) : Integrable fun y => τ m y ^ 2 := by have := rτ m; /-> this : Rapid (τ m) -/ fun_prop
  have P' (y) : HasSum (fun m => τ m y ^ 2) (ip (fun x => t x y) (fun x => t x y)) := hτ ▸ P _ (ht.left y)
  have hs : HasSum (fun m => ∫ y, τ m y ^ 2) (∫ y, ip (fun x => t x y) (fun x => t x y)) :=
    hasSum_integral_of_dominated_convergence (fun m y => τ m y ^ 2) (fun m => (i1 m).1)
      (fun m => .of_forall fun y => by simp) (.of_forall fun y => (P' y).summable)
      (by simpa only [(P' _).tsum_eq] using i2) (.of_forall P')
  obtain ⟨J, hJ⟩ := (hs.eventually (lt_mem_nhds (sub_lt_self _ (by positivity : 0 < ε / (K * (C ^ 2 + 1)))))).exists
  --> J : Finset (Fin 3 → ℕ)
  --> hJ : (∫ (y : Space), ip (fun x => t x y) fun x => t x y) - ε / (K * (C ^ 2 + 1)) < ∑ b ∈ J, (fun m => ∫ (y : Space), τ m y ^ 2) b
  refine ⟨J, _, τ, rξ, rτ, ?_, fun f hf => ?_, ?_⟩
  --> ⊢ ∑ m ∈ J, ip (τ m) (τ m) ≤ ∫ (y : Space) (x : Space), t x y ^ 2
  · simpa only [ip_self] using sum_le_hasSum J (fun m _ => integral_nonneg fun y => sq_nonneg _) hs
  --> f : Space → ℝ;  hf : Rapid f
  --> ⊢ ∑ m ∈ J, ip (obl I κ χ fun x => ω x * H m x) f * ip (obl I κ χ fun x => ω x * H m x) f ≤ …
  · have r := rapid_obl (I := I) (χ := χ) hκ hf
    --> r : Rapid (obl I χ κ f)
    have := sum_le_hasSum J (fun m _ => sq_nonneg _) (P _ (hω.mul_slow r.slow))
    --> this : ∑ i ∈ J, (ip (H i) fun x => ω x * obl I χ κ f x) ^ 2 ≤ ip (fun x => ω x * obl I χ κ f x) fun x => ω x * obl I χ κ f x
    refine le_trans (le_of_eq ?_) (this.trans (le_of_eq ?_))
    --> ⊢ … = ∑ i ∈ J, (ip (H i) fun x => ω x * obl I χ κ f x) ^ 2
    · refine sum_congr rfl fun m _ => ?_
      --> m : Fin 3 → ℕ;  x✝ : m ∈ J  ⊢ … = (ip (H m) fun x => ω x * obl I χ κ f x) ^ 2
      rw [← sq]; congr 1
      --> ⊢ ip (obl I κ χ fun x => ω x * H m x) f = ip (H m) fun x => ω x * obl I χ κ f x
      have rm := hω.mul_slow (hH m).slow
      --> rm : Rapid fun x => ω x * H m x
      trans ip (obl I χ κ f) fun x => ω x * H m x
      --> ⊢ ip (obl I κ χ fun x => ω x * H m x) f = ip (obl I χ κ f) fun x => ω x * H m x
      · rw [ip_obl hχ rm hf, ip_obl hκ hf rm, ip_comm]; /-> ⊢ (ip f fun x => ω x * H m x) - ∑ a ∈ I, (ip (κ a) fun x => ω x * H m x) * ip (χ a) f = (ip f fun x => ω x * H m x) - ∑ a ∈ I, ip (χ a) f * ip (κ a) fun x => ω x * H m x -/ simp only [mul_comm (ip _ f)]
      --> ⊢ (ip (obl I χ κ f) fun x => ω x * H m x) = ip (H m) fun x => ω x * obl I χ κ f x
      · unfold ip; congr 1; ext x; /-> x : Space  ⊢ obl I χ κ f x * (fun x => ω x * H m x) x = H m x * (fun x => ω x * obl I χ κ f x) x -/ ring
    --> ⊢ (ip (fun x => ω x * obl I χ κ f x) fun x => ω x * obl I χ κ f x) = …
    · unfold pot ip; congr 1; ext x; /-> x : Space  ⊢ (fun x => ω x * obl I χ κ f x) x * (fun x => ω x * obl I χ κ f x) x = (fun x => ω x ^ 2) x * (obl I χ κ f x * obl I χ κ f x) -/ ring
  --> ⊢ ∫ (z : Config 2), (u (z 0) (z 1) - (… + ∑ m ∈ J, obl I κ χ (fun x => ω x * H m x) (z 0) * τ m (z 1))) ^ 2 ≤ ε
  · obtain ⟨Y, hY⟩ : ∃ Y : ι → Fn, ∀ a y, ip (κ a) (fun x => u x y) = Y a y := ⟨_, fun _ _ => rfl⟩
    have rY (a) : Rapid (Y a) := by simpa only [hY] using hu.part (hκ a)
    simp only [hY]
    --> ⊢ ∫ (z : Config 2), (u (z 0) (z 1) - (∑ x ∈ I, χ x (z 0) * Y x (z 1) + …)) ^ 2 ≤ ε
    rw [(integral_two_particles ((hu.conf.sub ((Rapid.sum I fun a _ => (hχ a).pair (rY a)).add
      (Rapid.sum J fun m _ => (rξ m).pair (rτ m)))).pow 2).integrable).2]
    --> ⊢ ∫ (z : Space) (y : Space), (u (![y, z] 0) (![y, z] 1) - (∑ i ∈ I, χ i (![y, z] 0) * Y i (![y, z] 1) + ∑ i ∈ J, obl I κ χ (fun x => ω x * H i x) (![y, z] 0) * τ i (![y, z] 1))) ^ 2 ≤ ε
    have i3 := integrable_finsetSum J fun m _ => i1 m
    --> i3 : Integrable (fun a => ∑ i ∈ J, τ i a ^ 2) volume
    refine (integral_mono_of_nonneg (g := fun y => K * (C ^ 2 + 1) * (ip (fun x => t x y) (fun x => t x y) - ∑ m ∈ J, τ m y ^ 2))
      (.of_forall fun y => integral_nonneg fun x => sq_nonneg _) ((i2.sub i3).const_mul _) (.of_forall fun y => ?_)).trans ?_
    --> y : Space
    --> ⊢ (fun y => ∫ (x : Space), (u (![x, y] 0) (![x, y] 1) - (∑ i ∈ I, χ i (![x, y] 0) * Y i (![x, y] 1) + ∑ i ∈ J, obl I κ χ (fun x => ω x * H i x) (![x, y] 0) * τ i (![x, y] 1))) ^ 2 ∂volume) y ≤ (fun y => K * (C ^ 2 + 1) * ((ip (fun x => t x y) fun x => t x y) - ∑ m ∈ J, τ m y ^ 2)) y
    · have r := rapid_outp (I := J) hH (ht.left y)
      --> r : Rapid (outp J H fun x => t x y)
      have r' := hω.mul_slow r.slow
      --> r' : Rapid fun x => ω x * outp J H (fun x => t x y) x
      have a := outp_sq (I := J) hH (fun m _ l _ => by rw [oH]) (ht.left y)
      --> a : ip (outp J H fun x => t x y) (outp J H fun x => t x y) = (ip (fun x => t x y) fun x => t x y) - ∑ a ∈ J, (ip (H a) fun x => t x y) ^ 2
      have b := hK _ r'
      --> b : ip (obl I κ χ fun x => ω x * outp J H (fun x => t x y) x) (obl I κ χ fun x => ω x * outp J H (fun x => t x y) x) ≤ K * ip (fun x => ω x * outp J H (fun x => t x y) x) fun x => ω x * outp J H (fun x => t x y) x
      have c : ip (fun x => ω x * outp J H (fun x => t x y) x) (fun x => ω x * outp J H (fun x => t x y) x) ≤
          (C ^ 2 + 1) * ip (outp J H fun x => t x y) (outp J H fun x => t x y) := by
        rw [ip, ip, ← integral_const_mul]
        --> ⊢ ∫ (x : Space), ω x * outp J H (fun x => t x y) x * (ω x * outp J H (fun x => t x y) x) ≤ ∫ (a : Space), (C ^ 2 + 1) * (outp J H (fun x => t x y) a * outp J H (fun x => t x y) a)
        refine integral_mono (r'.mul_slow r'.slow).integrable ((r.mul_slow r.slow).integrable.const_mul _) fun x => ?_
        --> x : Space  ⊢ … ≤ (C ^ 2 + 1) * (outp J H (fun x => t x y) x * outp J H (fun x => t x y) x)
        have : ω x ^ 2 ≤ C ^ 2 + 1 := by nlinarith [hC x, abs_nonneg (ω x), sq_abs (ω x)]
        nlinarith [mul_self_nonneg (outp J H (fun x => t x y) x)]
      have d : (fun x => ω x * outp J H (fun x => t x y) x) = fun x => u x y - ∑ m ∈ J, τ m y * (ω x * H m x) := by
        ext x; simp only [outp, hτ, e, mul_sub, mul_sum]; congr 2; ext m; /-> x : Space;  m : Fin 3 → ℕ  ⊢ ω x * ((ip (H m) fun x => t x y) * H m x) = (ip (H m) fun x => t x y) * (ω x * H m x) -/ ring
      have rm (m) : Rapid fun x => τ m y * (ω x * H m x) := (hω.mul_slow (hH m).slow).const_mul _
      have k (x) : u x y - (∑ a ∈ I, χ a x * Y a y + ∑ m ∈ J, obl I κ χ (fun x => ω x * H m x) x * τ m y) =
          obl I κ χ (fun x => ω x * outp J H (fun x => t x y) x) x := by
        rw [d]
        --> ⊢ … = obl I κ χ (fun x => u x y - ∑ m ∈ J, τ m y * (ω x * H m x)) x
        simp only [obl, ip_sub' (hu.left y) (Rapid.sum J fun m _ => rm m) (hκ _), ip_sum' rm (hκ _), ip_smul', hY,
          sub_mul, sum_sub_distrib, sum_mul]
        --> ⊢ u x y - (∑ a ∈ I, χ a x * Y a y + (∑ x_1 ∈ J, ω x * H x_1 x * τ x_1 y - ∑ x_1 ∈ J, ∑ i ∈ I, (ip (κ i) fun x => ω x * H x_1 x) * χ i x * τ x_1 y)) = … - (∑ x_1 ∈ I, Y x_1 y * χ x_1 x - ∑ x_1 ∈ I, ∑ i ∈ J, (τ i y * ip (κ x_1) fun x => ω x * H i x) * χ x_1 x)
        rw [sum_comm (s := J)]
        --> ⊢ u x y - (∑ a ∈ I, χ a x * Y a y + (∑ x_1 ∈ J, ω x * H x_1 x * τ x_1 y - ∑ y_1 ∈ I, ∑ x_1 ∈ J, (ip (κ y_1) fun x => ω x * H x_1 x) * χ y_1 x * τ x_1 y)) = …
        simp only [mul_comm, mul_left_comm, mul_assoc]; /-> ⊢ u x y - (∑ a ∈ I, χ a x * Y a y + (∑ x_1 ∈ J, ω x * (H x_1 x * τ x_1 y) - ∑ x_1 ∈ I, ∑ x_2 ∈ J, χ x_1 x * (τ x_2 y * ip (κ x_1) fun x => ω x * H x_2 x))) = u x y - ∑ x_1 ∈ J, ω x * (H x_1 x * τ x_1 y) - (∑ x_1 ∈ I, χ x_1 x * Y x_1 y - ∑ x_1 ∈ I, ∑ x_2 ∈ J, χ x_1 x * (τ x_2 y * ip (κ x_1) fun x => ω x * H x_2 x)) -/ ring
      simp only [Matrix.cons_val_zero, Matrix.cons_val_one, k]
      --> ⊢ ∫ (x : Space), obl I κ χ (fun x => ω x * outp J H (fun x => t x y) x) x ^ 2 ∂volume ≤ …
      rw [← ip_self, hτ, ← a, mul_assoc K]
      --> ⊢ ip (obl I κ χ fun x => ω x * outp J H (fun x => t x y) x) (obl I κ χ fun x => ω x * outp J H (fun x => t x y) x) ≤ K * ((C ^ 2 + 1) * ip (outp J H fun x => t x y) (outp J H fun x => t x y))
      exact b.trans (mul_le_mul_of_nonneg_left c K0.le)
    --> ⊢ ∫ (a : Space), K * (C ^ 2 + 1) * ((ip (fun x => t x a) fun x => t x a) - ∑ m ∈ J, τ m a ^ 2) ≤ ε
    · rw [integral_const_mul, integral_sub i2 i3, integral_finsetSum _ fun m _ => i1 m, ← le_div_iff₀' (by positivity)]
      --> ⊢ (∫ (a : Space), ip (fun x => t x a) fun x => t x a) - ∑ i ∈ J, ∫ (a : Space), τ i a ^ 2 ≤ ε / (K * (C ^ 2 + 1))
      linarith
end

namespace St
variable (S : St)
def Φ (φ : Fn) (s t : ℕ) : Fock := destroy t φ (destroy s φ S.Ψ)
def T (φ : Fn) (s t : ℕ) (x y : Fn) : ℝ := inner ℝ (S.Φ φ s t) (destroy t y (destroy s x S.Ψ))
def SS (φ x y : Fn) : ℝ := S.T φ 0 1 x y + S.T φ 1 0 x y
def pair (V : Space → Space → ℝ) : ℝ := ∫ x, (∑ i, ∑ j ∈ Iio i, V (x i) (x j)) * S.ψ x ^ 2

theorem T_swap (s t) : S.T φ s t x y = S.T φ t s y x := by
  rw [T, Φ, destroy_destroy, destroy_destroy (f := y), inner_neg_neg]; /-> ⊢ inner ℝ ((destroy s φ) ((destroy t φ) S.Ψ)) ((destroy s x) ((destroy t y) S.Ψ)) = S.T φ t s y x -/ rfl
theorem bil_SS (φ : Fn) : Bil (S.SS φ) := by
  have sy (x y) : S.SS φ x y = S.SS φ y x := by rw [SS, S.T_swap 0, S.T_swap 1 0 (x := x), add_comm]; /-> ⊢ S.T φ 0 1 y x + S.T φ 1 0 y x = S.SS φ y x -/ rfl
  refine ⟨fun x y _ _ => sy x y, fun n c u g hu hg => ?_⟩
  --> n : ℕ;  c : ℕ → ℝ;  u : ℕ → Space → ℝ;  g : Space → ℝ;  hu : ∀ (i : ℕ), Trial (u i);  hg : Trial g
  --> ⊢ S.SS φ (lc n c u) g = ∑ i ∈ range n, c i * S.SS φ (u i) g
  simp only [sy _ g]
  --> ⊢ S.SS φ g (lc n c u) = ∑ x ∈ range n, c x * S.SS φ g (u x)
  unfold SS T lc
  --> ⊢ inner ℝ (S.Φ φ 0 1) ((destroy 1 fun x => ∑ i ∈ range n, c i * u i x) ((destroy 0 g) S.Ψ)) + inner ℝ (S.Φ φ 1 0) ((destroy 0 fun x => ∑ i ∈ range n, c i * u i x) ((destroy 1 g) S.Ψ)) = ∑ x ∈ range n, c x * (inner ℝ (S.Φ φ 0 1) ((destroy 1 (u x)) ((destroy 0 g) S.Ψ)) + inner ℝ (S.Φ φ 1 0) ((destroy 0 (u x)) ((destroy 1 g) S.Ψ)))
  simp only [destroy_sum _ _ (fun i _ => (hu i).rapid), inner_sum, real_inner_smul_right, mul_add, sum_add_distrib]

def VV (φ : Fn) (s t : ℕ) (y : Fn) : Fock := create s φ (create t y (S.Φ φ s t))
def DD (φ : Fn) (s : ℕ) (x : Fn) : Fock := create s φ (destroy s x S.Ψ)
variable (hφ : Rapid φ) (n1 : ip φ φ = 1)
include hφ n1
theorem Φ_le (s t) : inner ℝ (S.Φ φ s t) (S.Φ φ s t) ≤ 1 := by
  have a := des_le t hφ (destroy s φ S.Ψ); have b := des_le s hφ S.Ψ
  --> a : inner ℝ ((destroy t φ) ((destroy s φ) S.Ψ)) ((destroy t φ) ((destroy s φ) S.Ψ)) ≤ ip φ φ * inner ℝ ((destroy s φ) S.Ψ) ((destroy s φ) S.Ψ)
  --> b : inner ℝ ((destroy s φ) S.Ψ) ((destroy s φ) S.Ψ) ≤ ip φ φ * inner ℝ S.Ψ S.Ψ
  rw [n1] at a b; rw [S.nΨ] at b; unfold Φ; /-> a : inner ℝ ((destroy t φ) ((destroy s φ) S.Ψ)) ((destroy t φ) ((destroy s φ) S.Ψ)) ≤ 1 * inner ℝ ((destroy s φ) S.Ψ) ((destroy s φ) S.Ψ);  b : inner ℝ ((destroy s φ) S.Ψ) ((destroy s φ) S.Ψ) ≤ 1 * 1  ⊢ inner ℝ ((destroy t φ) ((destroy s φ) S.Ψ)) ((destroy t φ) ((destroy s φ) S.Ψ)) ≤ 1 -/ linarith
theorem VV_le (s t) (hy : Rapid y) : inner ℝ (S.VV φ s t y) (S.VV φ s t y) ≤ ip y y := by
  refine (cre_le _ hφ _).trans ?_
  --> ⊢ ip φ φ * inner ℝ ((create t y) (S.Φ φ s t)) ((create t y) (S.Φ φ s t)) ≤ ip y y
  rw [n1, one_mul]
  --> ⊢ inner ℝ ((create t y) (S.Φ φ s t)) ((create t y) (S.Φ φ s t)) ≤ ip y y
  exact (cre_le _ hy _).trans (mul_le_of_le_one_right (ip_nonneg _) (S.Φ_le hφ n1 s t))
theorem DD_le (s) : inner ℝ (S.DD φ s x) (S.DD φ s x) ≤ S.γs s x x := by
  refine (cre_le _ hφ _).trans ?_
  --> ⊢ ip φ φ * inner ℝ ((destroy s x) S.Ψ) ((destroy s x) S.Ψ) ≤ S.γs s x x
  rw [n1, one_mul]; /-> ⊢ inner ℝ ((destroy s x) S.Ψ) ((destroy s x) S.Ψ) ≤ S.γs s x x -/ rfl
theorem hole (s) : inner ℝ (create s φ S.Ψ) (create s φ S.Ψ) = 1 - S.γs s φ φ := by
  rw [inner_cc _ _ hφ hφ, if_pos rfl, n1, S.nΨ, one_mul]; /-> ⊢ 1 - inner ℝ ((destroy s φ) S.Ψ) ((destroy s φ) S.Ψ) = 1 - S.γs s φ φ -/ rfl
theorem DD_hole (s) (hx : Rapid x) (o : ip x φ = 0) : inner ℝ (S.DD φ s x) (S.DD φ s x) ≤ (1 - S.γs s φ φ) * ip x x := by
  have := des_le s hx (create s φ S.Ψ)
  --> this : inner ℝ ((destroy s x) ((create s φ) S.Ψ)) ((destroy s x) ((create s φ) S.Ψ)) ≤ ip x x * inner ℝ ((create s φ) S.Ψ) ((create s φ) S.Ψ)
  rwa [S.hole hφ n1, destroy_create _ _ _ hx hφ, if_pos rfl, ← ip, o, zero_smul, zero_sub, inner_neg_neg, mul_comm] at this
theorem T_eq {s t} (st : s ≠ t) (hy : Rapid y) : S.T φ s t x y = inner ℝ (S.VV φ s t y) (S.DD φ s x) := by
  have z : destroy s φ (destroy s φ S.Ψ) = 0 := by
    have := destroy_destroy s s S.Ψ (f := φ) (g := φ)
    --> this : (destroy s φ) ((destroy s φ) S.Ψ) = -(destroy s φ) ((destroy s φ) S.Ψ)
    have h : (2 : ℝ) • destroy s φ (destroy s φ S.Ψ) = 0 := by rw [two_smul]; /-> ⊢ (destroy s φ) ((destroy s φ) S.Ψ) + (destroy s φ) ((destroy s φ) S.Ψ) = 0 -/ exact eq_neg_iff_add_eq_zero.1 this
    exact (smul_eq_zero.1 h).resolve_left two_ne_zero
  rw [VV, DD, inner_cc _ _ hφ hφ, if_pos rfl, n1, one_mul, destroy_create _ _ _ hφ hy, if_neg st, inner_create, T]
  --> ⊢ inner ℝ (S.Φ φ s t) ((destroy t y) ((destroy s x) S.Ψ)) = inner ℝ (S.Φ φ s t) ((destroy t y) ((destroy s x) S.Ψ)) - inner ℝ (0 • S.Φ φ s t - (create t y) ((destroy s φ) (S.Φ φ s t))) ((destroy s φ) ((destroy s x) S.Ψ))
  nth_rw 4 [Φ]
  --> ⊢ … = … - inner ℝ (0 • S.Φ φ s t - (create t y) ((destroy s φ) ((destroy t φ) ((destroy s φ) S.Ψ)))) ((destroy s φ) ((destroy s x) S.Ψ))
  rw [destroy_destroy s t, z]; /-> ⊢ … = … - inner ℝ (0 • S.Φ φ s t - (create t y) (-(destroy t φ) 0)) ((destroy s φ) ((destroy s x) S.Ψ)) -/ simp

theorem SS_ge (hy : Rapid y) : -S.γ x x - ip y y / 2 ≤ S.SS φ x y := by
  rw [SS, S.T_eq hφ n1 (by simp) hy, S.T_eq hφ n1 (by simp) hy, γ]
  --> ⊢ -(S.γs 0 x x + S.γs 1 x x) - ip y y / 2 ≤ inner ℝ (S.VV φ 0 1 y) (S.DD φ 0 x) + inner ℝ (S.VV φ 1 0 y) (S.DD φ 1 x)
  linarith [inner_am (-1 / 2) (S.VV φ 0 1 y) (S.DD φ 0 x), inner_am (-1 / 2) (S.VV φ 1 0 y) (S.DD φ 1 x),
    S.VV_le hφ n1 0 1 hy, S.VV_le hφ n1 1 0 hy, S.DD_le hφ n1 0 (x := x), S.DD_le hφ n1 1 (x := x)]

theorem SS_out (hx : Rapid x) (o : ip x φ = 0) {l : ℝ} (hl : 0 < l) :
    -(l * ip x x * (2 - S.γ φ φ)) - 1 / (2 * l) ≤ S.SS φ x φ := by
  have k {s t} (st : s ≠ t) : -(l * ip x x * (1 - S.γs s φ φ)) - 1 / (2 * l) / 2 ≤ S.T φ s t x φ := by
    rw [S.T_eq hφ n1 st hφ, real_inner_comm]
    --> ⊢ -(l * ip x x * (1 - S.γs s φ φ)) - 1 / (2 * l) / 2 ≤ inner ℝ (S.DD φ s x) (S.VV φ s t φ)
    have a := inner_am (-2 * l) (S.DD φ s x) (S.VV φ s t φ)
    --> a : 2 * (-2 * l) * inner ℝ (S.DD φ s x) (S.VV φ s t φ) ≤ (-2 * l) ^ 2 * inner ℝ (S.DD φ s x) (S.DD φ s x) + inner ℝ (S.VV φ s t φ) (S.VV φ s t φ)
    have b := S.VV_le hφ n1 s t hφ
    --> b : inner ℝ (S.VV φ s t φ) (S.VV φ s t φ) ≤ ip φ φ
    have c := mul_le_mul_of_nonneg_left (S.DD_hole hφ n1 s hx o) (sq_nonneg l)
    --> c : l ^ 2 * inner ℝ (S.DD φ s x) (S.DD φ s x) ≤ l ^ 2 * ((1 - S.γs s φ φ) * ip x x)
    have d : l * (1 / (2 * l)) = 1 / 2 := by field_simp
    refine le_of_mul_le_mul_left ?_ hl
    --> ⊢ l * (-(l * ip x x * (1 - S.γs s φ φ)) - 1 / (2 * l) / 2) ≤ l * inner ℝ (S.DD φ s x) (S.VV φ s t φ)
    nlinarith
  unfold SS γ; /-> ⊢ -(l * ip x x * (2 - (S.γs 0 φ φ + S.γs 1 φ φ))) - 1 / (2 * l) ≤ S.T φ 0 1 x φ + S.T φ 1 0 x φ -/ linarith [@k 0 1 (by simp), @k 1 0 (by simp)]

theorem T_single (s t) : S.T φ s t x φ = S.γs s φ x - inner ℝ (create t φ (destroy s φ S.Ψ)) (create t φ (destroy s x S.Ψ)) := by
  rw [inner_cc _ _ hφ hφ, if_pos rfl, n1, T, Φ, γs]; /-> ⊢ inner ℝ ((destroy t φ) ((destroy s φ) S.Ψ)) ((destroy t φ) ((destroy s x) S.Ψ)) = inner ℝ ((destroy s φ) S.Ψ) ((destroy s x) S.Ψ) - (1 * inner ℝ ((destroy s φ) S.Ψ) ((destroy s x) S.Ψ) - inner ℝ ((destroy t φ) ((destroy s φ) S.Ψ)) ((destroy t φ) ((destroy s x) S.Ψ))) -/ ring
theorem hole_le {s t} (st : s ≠ t) :
    inner ℝ (create t φ (destroy s φ S.Ψ)) (create t φ (destroy s φ S.Ψ)) ≤ 1 - S.γs t φ φ := by
  have := des_le s hφ (create t φ S.Ψ)
  --> this : inner ℝ ((destroy s φ) ((create t φ) S.Ψ)) ((destroy s φ) ((create t φ) S.Ψ)) ≤ ip φ φ * inner ℝ ((create t φ) S.Ψ) ((create t φ) S.Ψ)
  rwa [S.hole hφ n1, destroy_create _ _ _ hφ hφ, if_neg st, zero_smul, zero_sub, inner_neg_neg, n1, one_mul] at this
theorem SS_self : 2 * (S.γ φ φ - 1) ≤ S.SS φ φ φ := by
  rw [SS, S.T_single hφ n1, S.T_single hφ n1, γ]
  --> ⊢ 2 * (S.γs 0 φ φ + S.γs 1 φ φ - 1) ≤ S.γs 0 φ φ - inner ℝ ((create 1 φ) ((destroy 0 φ) S.Ψ)) ((create 1 φ) ((destroy 0 φ) S.Ψ)) + (S.γs 1 φ φ - inner ℝ ((create 0 φ) ((destroy 1 φ) S.Ψ)) ((create 0 φ) ((destroy 1 φ) S.Ψ)))
  linarith [S.hole_le hφ n1 (s := 0) (t := 1) (by simp), S.hole_le hφ n1 (s := 1) (t := 0) (by simp)]
theorem SS_in (x : Fn) {l : ℝ} (hl : 0 < l) : S.γ φ x - l * (2 - S.γ φ φ) - 1 / (4 * l) * S.γ x x ≤ S.SS φ x φ := by
  have k {s t} (st : s ≠ t) : S.γs s φ x - l * (1 - S.γs t φ φ) - 1 / (4 * l) * S.γs s x x ≤ S.T φ s t x φ := by
    rw [S.T_single hφ n1]
    --> ⊢ … ≤ S.γs s φ x - inner ℝ ((create t φ) ((destroy s φ) S.Ψ)) ((create t φ) ((destroy s x) S.Ψ))
    have a := inner_am (2 * l) (create t φ (destroy s φ S.Ψ)) (create t φ (destroy s x S.Ψ))
    --> a : 2 * (2 * l) * inner ℝ ((create t φ) ((destroy s φ) S.Ψ)) ((create t φ) ((destroy s x) S.Ψ)) ≤ (2 * l) ^ 2 * inner ℝ ((create t φ) ((destroy s φ) S.Ψ)) ((create t φ) ((destroy s φ) S.Ψ)) + inner ℝ ((create t φ) ((destroy s x) S.Ψ)) ((create t φ) ((destroy s x) S.Ψ))
    have b := cre_le t hφ (destroy s x S.Ψ)
    --> b : inner ℝ ((create t φ) ((destroy s x) S.Ψ)) ((create t φ) ((destroy s x) S.Ψ)) ≤ ip φ φ * inner ℝ ((destroy s x) S.Ψ) ((destroy s x) S.Ψ)
    rw [n1, one_mul, ← γs] at b
    --> b : inner ℝ ((create t φ) ((destroy s x) S.Ψ)) ((create t φ) ((destroy s x) S.Ψ)) ≤ S.γs s x x
    have c := mul_le_mul_of_nonneg_left (S.hole_le hφ n1 st) (sq_nonneg l)
    --> c : l ^ 2 * inner ℝ ((create t φ) ((destroy s φ) S.Ψ)) ((create t φ) ((destroy s φ) S.Ψ)) ≤ l ^ 2 * (1 - S.γs t φ φ)
    have d : l * (1 / (4 * l) * S.γs s x x) = S.γs s x x / 4 := by field_simp
    refine le_of_mul_le_mul_left ?_ hl
    --> ⊢ l * (S.γs s φ x - l * (1 - S.γs t φ φ) - 1 / (4 * l) * S.γs s x x) ≤ l * (S.γs s φ x - …)
    nlinarith
  unfold SS γ; /-> ⊢ S.γs 0 φ x + S.γs 1 φ x - l * (2 - (S.γs 0 φ φ + S.γs 1 φ φ)) - 1 / (4 * l) * (S.γs 0 x x + S.γs 1 x x) ≤ S.T φ 0 1 x φ + S.T φ 1 0 x φ -/ linarith [@k 0 1 (by simp), @k 1 0 (by simp)]

omit hφ n1 in
theorem gram_le {n} {Z G : ℕ → ℕ → ℝ} (hZ : psd n Z) (V : ℕ → Fock) (sy : ∀ a b, G a b = G b a)
    (h : ∀ c : ℕ → ℝ, inner ℝ (∑ a ∈ range n, c a • V a) (∑ a ∈ range n, c a • V a) ≤ quad n G c) :
    ∑ a ∈ range n, ∑ b ∈ range n, Z a b * inner ℝ (V a) (V b) ≤ ∑ a ∈ range n, ∑ b ∈ range n, Z a b * G a b := by
  have := psd_trace hZ (B := fun a b => G a b - inner ℝ (V a) (V b)) (fun c => by
    --> c : ℕ → ℝ
    have := h c
    --> this : inner ℝ (∑ a ∈ range n, c a • V a) (∑ a ∈ range n, c a • V a) ≤ quad n G c
    rw [sum_inner] at this
    --> this : ∑ i ∈ range n, inner ℝ (c i • V i) (∑ a ∈ range n, c a • V a) ≤ quad n G c
    simp only [inner_sum, real_inner_smul_left, real_inner_smul_right, quad] at this
    --> this : ∑ x ∈ range n, ∑ x_1 ∈ range n, c x_1 * (c x * inner ℝ (V x) (V x_1)) ≤ ∑ i ∈ range n, ∑ j ∈ range n, c i * G i j * c j
    simp only [mul_sub, sub_mul, sum_sub_distrib, sub_nonneg]
    --> ⊢ ∑ x ∈ range n, ∑ x_1 ∈ range n, c x * inner ℝ (V x) (V x_1) * c x_1 ≤ ∑ x ∈ range n, ∑ x_1 ∈ range n, c x * G x x_1 * c x_1
    exact le_trans (sum_rle fun _ _ => sum_rle fun _ _ => by linarith) this) fun a _ b _ => by rw [sy, real_inner_comm]
  --> this : 0 ≤ ∑ i ∈ range n, ∑ j ∈ range n, Z i j * (G i j - inner ℝ (V i) (V j))
  simpa only [mul_sub, sum_sub_distrib, sub_nonneg] using this

theorem SS_rows {n} {x y : ℕ → Fn} (hx : ∀ a, Trial (x a)) (hy : ∀ a, Trial (y a)) (o : ∀ a < n, ip (x a) φ = 0)
    {Z P H : ℕ → ℕ → ℝ} (hZ : psd n Z) (hP : psd n P) (hH : psd n H)
    (hB : psd (n + n) fun i j => if i < n then (if j < n then Z i j else if j = n + i then 2 else 0)
      else if j < n then 0 else P (i - n) (j - n) + H (i - n) (j - n)) :
    -(∑ a ∈ range n, ∑ b ∈ range n, Z a b * ip (y a) (y b)) / 2 - ∑ a ∈ range n, ∑ b ∈ range n, P a b * S.γ (x a) (x b) -
      (2 - S.γ φ φ) * ∑ a ∈ range n, ∑ b ∈ range n, H a b * ip (x a) (x b) ≤ ∑ a ∈ range n, S.SS φ (x a) (y a) := by
  have rx (a) := (hx a).rapid
  --> rx : ∀ (a : ℕ), Rapid (x a)
  have ry (a) := (hy a).rapid
  --> ry : ∀ (a : ℕ), Rapid (y a)
  have k {s t} (st : s ≠ t) : -(∑ a ∈ range n, ∑ b ∈ range n, Z a b * ip (y a) (y b)) / 4 -
      ∑ a ∈ range n, ∑ b ∈ range n, P a b * S.γs s (x a) (x b) -
      (1 - S.γs s φ φ) * ∑ a ∈ range n, ∑ b ∈ range n, H a b * ip (x a) (x b) ≤ ∑ a ∈ range n, S.T φ s t (x a) (y a) := by
    have dl (c : ℕ → ℝ) : destroy s (lc n c x) S.Ψ = ∑ a ∈ range n, c a • destroy s (x a) S.Ψ :=
      destroy_sum _ _ (fun a _ => rx a) c
    have d (c : ℕ → ℝ) : ∑ a ∈ range n, c a • S.DD φ s (x a) = S.DD φ s (lc n c x) := by
      simp only [DD, dl, map_sum, map_smul]
    have a := gram_le hZ (fun a => S.VV φ s t (y a)) (G := fun a b => ip (y a) (y b)) (fun _ _ => ip_comm _ _) fun c => by
      --> c : ℕ → ℝ
      --> ⊢ inner ℝ (∑ a ∈ range n, c a • S.VV φ s t (y a)) (∑ a ∈ range n, c a • S.VV φ s t (y a)) ≤ quad n (fun a b => ip (y a) (y b)) c
      rw [← bil_ip.quad hy]
      --> ⊢ … ≤ ip (lc n c y) (lc n c y)
      have : ∑ a ∈ range n, c a • S.VV φ s t (y a) = S.VV φ s t (lc n c y) := by
        unfold VV lc; /-> ⊢ ∑ a ∈ range n, c a • (create s φ) ((create t (y a)) (S.Φ φ s t)) = (create s φ) ((create t fun x => ∑ i ∈ range n, c i * y i x) (S.Φ φ s t)) -/ simp only [create_sum _ _ (fun a _ => ry a), map_sum, map_smul]
      rw [this]; /-> ⊢ inner ℝ (S.VV φ s t (lc n c y)) (S.VV φ s t (lc n c y)) ≤ ip (lc n c y) (lc n c y) -/ exact S.VV_le hφ n1 s t (rapid_lc ry)
    --> a : ∑ a ∈ range n, ∑ b ∈ range n, Z a b * inner ℝ (S.VV φ s t (y a)) (S.VV φ s t (y b)) ≤ ∑ a ∈ range n, ∑ b ∈ range n, Z a b * ip (y a) (y b)
    have b := gram_le hP (fun a => S.DD φ s (x a)) (G := fun a b => S.γs s (x a) (x b)) (fun _ _ => real_inner_comm _ _) fun c => by
      --> c : ℕ → ℝ
      --> ⊢ inner ℝ (∑ a ∈ range n, c a • S.DD φ s (x a)) (∑ a ∈ range n, c a • S.DD φ s (x a)) ≤ quad n (fun a b => S.γs s (x a) (x b)) c
      rw [d]; refine (S.DD_le hφ n1 s).trans ?_
      --> ⊢ S.γs s (lc n c x) (lc n c x) ≤ quad n (fun a b => S.γs s (x a) (x b)) c
      rw [γs, dl, sum_inner]; simp only [inner_sum, real_inner_smul_left, real_inner_smul_right, γs]
      --> ⊢ ∑ x_1 ∈ range n, ∑ x_2 ∈ range n, c x_2 * (c x_1 * inner ℝ ((destroy s (x x_1)) S.Ψ) ((destroy s (x x_2)) S.Ψ)) ≤ quad n (fun a b => inner ℝ ((destroy s (x a)) S.Ψ) ((destroy s (x b)) S.Ψ)) c
      exact sum_rle fun _ _ => sum_rle fun _ _ => by linarith
    --> b : ∑ a ∈ range n, ∑ b ∈ range n, P a b * inner ℝ (S.DD φ s (x a)) (S.DD φ s (x b)) ≤ ∑ a ∈ range n, ∑ b ∈ range n, P a b * S.γs s (x a) (x b)
    have c := gram_le hH (fun a => S.DD φ s (x a)) (G := fun a b => (1 - S.γs s φ φ) * ip (x a) (x b))
      (fun _ _ => by rw [ip_comm]) fun c => by
      --> c : ℕ → ℝ
      --> ⊢ inner ℝ (∑ a ∈ range n, c a • S.DD φ s (x a)) (∑ a ∈ range n, c a • S.DD φ s (x a)) ≤ quad n (fun a b => (1 - S.γs s φ φ) * ip (x a) (x b)) c
      rw [d, quad_mul, ← bil_ip.quad hx]
      --> ⊢ inner ℝ (S.DD φ s (lc n c x)) (S.DD φ s (lc n c x)) ≤ (1 - S.γs s φ φ) * ip (lc n c x) (lc n c x)
      exact S.DD_hole hφ n1 s (rapid_lc rx) (by rw [ip_lc rx hφ]; /-> ⊢ ∑ i ∈ range n, c i * ip (x i) φ = 0 -/ exact sum_eq_zero fun a ha => by simp [o a (mem_range.1 ha)])
    --> c : ∑ a ∈ range n, ∑ b ∈ range n, H a b * inner ℝ (S.DD φ s (x a)) (S.DD φ s (x b)) ≤ ∑ a ∈ range n, ∑ b ∈ range n, H a b * ((1 - S.γs s φ φ) * ip (x a) (x b))
    simp only [mul_left_comm (H _ _), ← mul_sum] at c
    --> c : … ≤ (1 - S.γs s φ φ) * ∑ i ∈ range n, ∑ i_1 ∈ range n, H i i_1 * ip (x i) (x i_1)
    have e := Fock.sum_inner_nonneg hB fun i => if i < n then (1 / 2 : ℝ) • S.VV φ s t (y i) else S.DD φ s (x (i - n))
    --> e : 0 ≤ ∑ i ∈ range (n + n), ∑ j ∈ range (n + n), (if i < n then if j < n then Z i j else if j = n + i then 2 else 0 else if j < n then 0 else P (i - n) (j - n) + H (i - n) (j - n)) * inner ℝ (if i < n then (1 / 2) • S.VV φ s t (y i) else S.DD φ s (x (i - n))) (if j < n then (1 / 2) • S.VV φ s t (y j) else S.DD φ s (x (j - n)))
    simp only [sum_range_add] at e
    rw [← sum_add_distrib, sum_rc (b := fun a => (∑ b ∈ range n, Z a b * inner ℝ (S.VV φ s t (y a)) (S.VV φ s t (y b))) / 4 +
      S.T φ s t (x a) (y a) + (0 + ∑ b ∈ range n, (P a b + H a b) * inner ℝ (S.DD φ s (x a)) (S.DD φ s (x b))))] at e
    --> e : 0 ≤ ∑ i ∈ range n, ((∑ b ∈ range n, Z i b * inner ℝ (S.VV φ s t (y i)) (S.VV φ s t (y b))) / 4 + S.T φ s t (x i) (y i) + (0 + ∑ b ∈ range n, (P i b + H i b) * inner ℝ (S.DD φ s (x i)) (S.DD φ s (x b))))
    · simp only [zero_add, add_mul, sum_add_distrib, ← sum_div] at e
      --> e : 0 ≤ (∑ i ∈ range n, ∑ b ∈ range n, …) / 4 + ∑ x_1 ∈ range n, S.T φ s t (x x_1) (y x_1) + (∑ x_1 ∈ range n, ∑ x_2 ∈ range n, P x_1 x_2 * inner ℝ (S.DD φ s (x x_1)) (S.DD φ s (x x_2)) + ∑ x_1 ∈ range n, ∑ x_2 ∈ range n, H x_1 x_2 * inner ℝ (S.DD φ s (x x_1)) (S.DD φ s (x x_2)))
      linarith
    · intro i hi
      --> i : ℕ;  hi : i < n  ⊢ (long)
      congr 1 <;> congr 1
      --> ⊢ ∑ j ∈ range n, (if i < n then if j < n then Z i j else if j = n + i then 2 else 0 else if j < n then 0 else P (i - n) (j - n) + H (i - n) (j - n)) * inner ℝ (if i < n then (1 / 2) • S.VV φ s t (y i) else S.DD φ s (x (i - n))) (if j < n then (1 / 2) • S.VV φ s t (y j) else S.DD φ s (x (j - n))) = (∑ b ∈ range n, Z i b * inner ℝ (S.VV φ s t (y i)) (S.VV φ s t (y b))) / 4
      · rw [sum_div]; /-> ⊢ … = ∑ i_1 ∈ range n, Z i i_1 * inner ℝ (S.VV φ s t (y i)) (S.VV φ s t (y i_1)) / 4 -/ exact sum_rc fun j hj => by simp only [hi, hj, if_true, real_inner_smul_left, real_inner_smul_right]; /-> j : ℕ;  hj : j < n  ⊢ Z i j * (1 / 2 * (1 / 2 * inner ℝ (S.VV φ s t (y i)) (S.VV φ s t (y j)))) = Z i j * inner ℝ (S.VV φ s t (y i)) (S.VV φ s t (y j)) / 4 -/ ring
      --> ⊢ ∑ x_1 ∈ range n, (if i < n then if n + x_1 < n then Z i (n + x_1) else if n + x_1 = n + i then 2 else 0 else if n + x_1 < n then 0 else P (i - n) (n + x_1 - n) + H (i - n) (n + x_1 - n)) * inner ℝ (if i < n then (1 / 2) • S.VV φ s t (y i) else S.DD φ s (x (i - n))) (if n + x_1 < n then (1 / 2) • S.VV φ s t (y (n + x_1)) else S.DD φ s (x (n + x_1 - n))) = S.T φ s t (x i) (y i)
      · simp [hi, S.T_eq hφ n1 st (ry _), real_inner_smul_left]
      --> ⊢ ∑ j ∈ range n, (if n + i < n then if j < n then Z (n + i) j else if j = n + (n + i) then 2 else 0 else if j < n then 0 else P (n + i - n) (j - n) + H (n + i - n) (j - n)) * inner ℝ (if n + i < n then (1 / 2) • S.VV φ s t (y (n + i)) else S.DD φ s (x (n + i - n))) (if j < n then (1 / 2) • S.VV φ s t (y j) else S.DD φ s (x (j - n))) = 0
      · exact sum_eq_zero fun j hj => by simp [mem_range.1 hj]
      · simp
  simp only [SS, γ, mul_add, sum_add_distrib]
  --> ⊢ … - (∑ x_1 ∈ range n, ∑ x_2 ∈ range n, P x_1 x_2 * S.γs 0 (x x_1) (x x_2) + ∑ x_1 ∈ range n, ∑ x_2 ∈ range n, P x_1 x_2 * S.γs 1 (x x_1) (x x_2)) - (2 - (S.γs 0 φ φ + S.γs 1 φ φ)) * … ≤ ∑ x_1 ∈ range n, S.T φ 0 1 (x x_1) (y x_1) + ∑ x_1 ∈ range n, S.T φ 1 0 (x x_1) (y x_1)
  linarith [@k 0 1 (by simp), @k 1 0 (by simp)]

theorem tail {I : Finset ι} {χ : ι → Fn} (hχ : ∀ a, Rapid (χ a))
    {κ : ι → Fn} (hκ : ∀ a, Rapid (κ a)) (ht : R2 t) {ω : Fn} (hω : Rapid ω)
    {u V B : Space → Space → ℝ} (hu : R2 u) (e : ∀ x y, u x y = ω x * t x y) (hV : R2 V) (hB : R2 B)
    (sy : ∀ x y, V x y = V y x) (le : ∀ x y c w, 2 * c * (u x y * w) ≤ c ^ 2 * B x y + V x y * w ^ 2) :
    S.Bd (fun f => -pot (fun x => ω x ^ 2) (obl I χ κ f) (obl I χ κ f))
      (S.pair V - ∑ a ∈ I, S.SS φ (χ a) (fun y => ip (κ a) fun x => u x y) + (∫ y, ∫ x, B x y) / 2 * S.SS φ φ φ +
        (∫ y, ∫ x, t x y ^ 2) / 2 + 1 / 1000000) := by
  obtain ⟨η, hη⟩ : ∃ η : ℝ, η = 1 / 10000000000 := ⟨_, rfl⟩
  have η0 : 0 < η := by rw [hη]; /-> ⊢ 0 < 1 / 10000000000 -/ norm_num
  obtain ⟨J, ξ, τ, rξ, rτ, b1, b2, b3⟩ := approx (I := I) hχ hκ ht hω hu e (ε := η * η) (by positivity)
  --> J : Finset (Fin 3 → ℕ);  ξ τ : (Fin 3 → ℕ) → Space → ℝ;  rξ : ∀ (m : Fin 3 → ℕ), Rapid (ξ m)
  --> rτ : ∀ (m : Fin 3 → ℕ), Rapid (τ m)
  --> b1 : ∑ m ∈ J, ip (τ m) (τ m) ≤ ∫ (y : Space) (x : Space), t x y ^ 2
  --> b2 : ∀ (f : Space → ℝ), Rapid f → ∑ m ∈ J, ip (ξ m) f * ip (ξ m) f ≤ pot (fun x => ω x ^ 2) (obl I χ κ f) (obl I χ κ f)
  --> b3 : ∫ (z : Config 2), (u (z 0) (z 1) - ((∑ a ∈ I, χ a (z 0) * ip (κ a) fun x => u x (z 1)) + ∑ m ∈ J, ξ m (z 0) * τ m (z 1))) ^ 2 ≤ η * η
  obtain ⟨Y, hY⟩ : ∃ Y : ι → Fn, ∀ a y, ip (κ a) (fun x => u x y) = Y a y := ⟨_, fun _ _ => rfl⟩
  have rY (a) : Rapid (Y a) := by simpa only [hY] using hu.part (hκ a)
  simp only [hY] at b3 ⊢
  --> b3 : ∫ (z : Config 2), (u (z 0) (z 1) - (∑ x ∈ I, χ x (z 0) * Y x (z 1) + ∑ m ∈ J, ξ m (z 0) * τ m (z 1))) ^ 2 ≤ η * η
  --> ⊢ S.Bd … ((S.pair V - ∑ x ∈ I, S.SS φ (χ x) fun y => Y x y) + … + … + 1 / 1000000)
  have iB : ∫ z : Config 2, B (z 0) (z 1) = ∫ y, ∫ x, B x y := (integral_two_particles hB.conf.integrable).2
  generalize ∫ y, ∫ x, B x y = b at iB ⊢
  --> b : ℝ;  iB : ∫ (z : Config 2), B (z 0) (z 1) = b  ⊢ S.Bd … (… + b / 2 * S.SS φ φ φ + … + 1 / 1000000)
  have V0 (x y) : 0 ≤ V x y := by simpa using le x y 0 1
  have hψ := S.test.rapid
  --> hψ : Rapid S.ψ
  have k (s t) : 2 * (∑ a ∈ I, S.T φ s t (χ a) (Y a) + ∑ m ∈ J, S.T φ s t (ξ m) (τ m)) - (b + η) * S.T φ s t φ φ ≤
      ∑ i with spin 10 i = s, ∑ j with spin 10 j = t ∧ j ≠ i, ∫ x, (V (x i) (x j) + η) * S.ψ x ^ 2 := by
    have := lift_pairs (I := insertNone (I.disjSum J)) (M := fun a c => a.elim (c.elim (-(b + η)) fun _ => 2) fun _ => 0)
      (f := fun a => a.elim φ (Sum.elim χ ξ)) (g := fun a => a.elim φ (Sum.elim Y τ)) (w := fun z => V (z 0) (z 1) + η)
      s t S.pauli S.test (hV.conf.weight.add (.const _)) (by rintro (_ | a | m) _ <;> simp [*]) fun w hw _ => by
        --> w : (Fin 2 → Space) → ℝ;  hw : Test w;  x✝ : s = t → Pauli 2 w
        --> ⊢ ∑ a ∈ insertNone (I.disjSum J), ∑ b_1 ∈ insertNone (I.disjSum J), (a.elim (b_1.elim (-(b + η)) fun x => 2) fun x => 0) * ((∫ (y : Fin 2 → Space), a.elim φ (Sum.elim χ ξ) (y 0) * a.elim φ (Sum.elim Y τ) (y 1) * w y) * ∫ (y : Fin 2 → Space), b_1.elim φ (Sum.elim χ ξ) (y 0) * b_1.elim φ (Sum.elim Y τ) (y 1) * w y) ≤ ∫ (y : Config 2), (V (y 0) (y 1) + η) * w y ^ 2
        simp only [sum_insertNone, sum_disjSum, Option.elim, Sum.elim_inl, Sum.elim_inr, zero_mul, sum_const_zero, add_zero]
        --> ⊢ -(b + η) * ((∫ (y : Fin 2 → Space), φ (y 0) * φ (y 1) * w y) * ∫ (y : Fin 2 → Space), φ (y 0) * φ (y 1) * w y) + (∑ x ∈ I, 2 * ((∫ (y : Fin 2 → Space), φ (y 0) * φ (y 1) * w y) * ∫ (y : Fin 2 → Space), χ x (y 0) * Y x (y 1) * w y) + ∑ x ∈ J, 2 * ((∫ (y : Fin 2 → Space), φ (y 0) * φ (y 1) * w y) * ∫ (y : Fin 2 → Space), ξ x (y 0) * τ x (y 1) * w y)) ≤ …
        generalize ∫ z : Config 2, φ (z 0) * φ (z 1) * w z = c
        --> c : ℝ  ⊢ -(b + η) * (c * c) + (∑ x ∈ I, 2 * (c * …) + ∑ x ∈ J, 2 * (c * …)) ≤ …
        have r1 (a) := (hχ a).pair (rY a)
        --> r1 : ∀ (a : ι), Rapid fun x => χ a (x 0) * Y a (x 1)
        have r2 (m) := (rξ m).pair (rτ m)
        --> r2 : ∀ (m : Fin 3 → ℕ), Rapid fun x => ξ m (x 0) * τ m (x 1)
        have rw' := hw.slow
        --> rw' : Slow w
        simp only [← mul_sum]
        --> ⊢ -(b + η) * (c * c) + (2 * (c * ∑ i ∈ I, ∫ (y : Fin 2 → Space), χ i (y 0) * Y i (y 1) * w y) + 2 * (c * ∑ i ∈ J, ∫ (y : Fin 2 → Space), ξ i (y 0) * τ i (y 1) * w y)) ≤ …
        rw [← integral_finsetSum _ fun a _ => ((r1 a).mul_slow rw').integrable,
          ← integral_finsetSum _ fun a _ => ((r2 a).mul_slow rw').integrable]
        --> ⊢ -(b + η) * (c * c) + (2 * (c * ∫ (a : Config 2), ∑ i ∈ I, χ i (a 0) * Y i (a 1) * w a) + 2 * (c * ∫ (a : Config 2), ∑ i ∈ J, ξ i (a 0) * τ i (a 1) * w a)) ≤ …
        simp only [← sum_mul]
        --> ⊢ -(b + η) * (c * c) + (2 * (c * ∫ (a : Config 2), (∑ i ∈ I, χ i (a 0) * Y i (a 1)) * w a) + 2 * (c * ∫ (a : Config 2), (∑ i ∈ J, ξ i (a 0) * τ i (a 1)) * w a)) ≤ …
        obtain ⟨p, hp⟩ : ∃ p : Config 2 → ℝ, ∀ z, ∑ a ∈ I, χ a (z 0) * Y a (z 1) = p z := ⟨_, fun _ => rfl⟩
        obtain ⟨q, hq⟩ : ∃ p : Config 2 → ℝ, ∀ z, ∑ a ∈ J, ξ a (z 0) * τ a (z 1) = p z := ⟨_, fun _ => rfl⟩
        have rp : Rapid p := by simpa only [hp] using Rapid.sum I fun a _ => r1 a
        have rq : Rapid q := by simpa only [hq] using Rapid.sum J fun a _ => r2 a
        simp only [hp, hq] at b3 ⊢
        --> b3 : ∫ (z : Config 2), (u (z 0) (z 1) - (p z + q z)) ^ 2 ≤ η * η
        --> ⊢ -(b + η) * (c * c) + (2 * (c * ∫ (a : Config 2), p a * w a) + 2 * (c * ∫ (a : Config 2), q a * w a)) ≤ …
        have i1 := (rp.mul_slow rw').integrable
        --> i1 : Integrable (fun x => p x * w x) volume
        have i2 := (rq.mul_slow rw').integrable
        --> i2 : Integrable (fun x => q x * w x) volume
        have i3 := ((hu.conf.sub (rp.add rq)).pow 2).integrable
        --> i3 : Integrable (fun x => (u (x 0) (x 1) - (p x + q x)) ^ 2) volume
        have i4 := ((hV.conf.weight.add (.const η)).mul_rapid (hw.rapid.pow 2)).integrable
        --> i4 : Integrable (fun x => (V (x 0) (x 1) + η) * w x ^ 2) volume
        have i5 := hB.conf.integrable
        --> i5 : Integrable (fun z => B (z 0) (z 1)) volume
        have m := integral_mono ((i1.fun_add i2).const_mul (2 * c)) (((i5.fun_add (i3.div_const η)).const_mul (c ^ 2)).fun_add i4) fun z => by
          --> z : Config 2
          --> ⊢ 2 * c * (p z * w z + q z * w z) ≤ c ^ 2 * (B (z 0) (z 1) + (u (z 0) (z 1) - (p z + q z)) ^ 2 / η) + (V (z 0) (z 1) + η) * w z ^ 2
          have a := le (z 0) (z 1) c (w z)
          --> a : 2 * c * (u (z 0) (z 1) * w z) ≤ c ^ 2 * B (z 0) (z 1) + V (z 0) (z 1) * w z ^ 2
          have : 0 ≤ (c * (u (z 0) (z 1) - (p z + q z)) + η * w z) ^ 2 / η := by positivity
          have e : (c * (u (z 0) (z 1) - (p z + q z)) + η * w z) ^ 2 / η = c ^ 2 * ((u (z 0) (z 1) - (p z + q z)) ^ 2 / η) +
            2 * c * (u (z 0) (z 1) - (p z + q z)) * w z + η * w z ^ 2 := by field_simp; /-> ⊢ … = c * (u (z 0) (z 1) - (p z + q z)) * (c * (u (z 0) (z 1) - (p z + q z)) + η * w z * 2) + η ^ 2 * w z ^ 2 -/ ring
          beta_reduce; linarith
        --> m : ∫ (x : Config 2), 2 * c * (p x * w x + q x * w x) ≤ ∫ (x : Config 2), c ^ 2 * (B (x 0) (x 1) + (u (x 0) (x 1) - (p x + q x)) ^ 2 / η) + (V (x 0) (x 1) + η) * w x ^ 2
        rw [integral_add ((i5.fun_add (i3.div_const η)).const_mul (c ^ 2)) i4, integral_const_mul, integral_const_mul,
          integral_add i1 i2, integral_add i5 (i3.div_const η), integral_div, iB] at m
        --> m : 2 * c * ((∫ (a : Config 2), p a * w a) + ∫ (a : Config 2), q a * w a) ≤ c ^ 2 * (b + (∫ (a : Config 2), (u (a 0) (a 1) - (p a + q a)) ^ 2) / η) + ∫ (a : Config 2), (V (a 0) (a 1) + η) * w a ^ 2
        have := mul_le_mul_of_nonneg_left ((div_le_iff₀ η0).2 b3) (sq_nonneg c)
        --> this : c ^ 2 * ((∫ (z : Config 2), (u (z 0) (z 1) - (p z + q z)) ^ 2) / η) ≤ c ^ 2 * η
        linarith
    --> this : ∑ a ∈ insertNone (I.disjSum J), ∑ b_1 ∈ insertNone (I.disjSum J), (a.elim (b_1.elim (-(b + η)) fun x => 2) fun x => 0) * spinRdm₂ 10 S.ψ s t (a.elim φ (Sum.elim χ ξ)) (a.elim φ (Sum.elim Y τ)) (b_1.elim φ (Sum.elim χ ξ)) (b_1.elim φ (Sum.elim Y τ)) ≤ ∑ i with spin 10 i = s, ∑ j with spin 10 j = t ∧ j ≠ i, ∫ (x : Config 19), (V (![x i, x j] 0) (![x i, x j] 1) + η) * S.ψ x ^ 2
    have d {x y : Fn} (hx : Rapid x) (hy : Rapid y) : spinRdm₂ 10 S.ψ s t φ φ x y = S.T φ s t x y :=
      (inner_destroy₂ s t S.pauli hψ hφ hφ hx hy).symm
    simp only [sum_insertNone, sum_disjSum, Option.elim, Sum.elim_inl, Sum.elim_inr, zero_mul, sum_const_zero, add_zero,
      d hφ hφ, d (hχ _) (rY _), d (rξ _) (rτ _), ← mul_sum, Matrix.cons_val_zero, Matrix.cons_val_one] at this
    --> this : -(b + η) * S.T φ s t φ φ + 2 * (∑ x ∈ I, S.T φ s t (χ x) (Y x) + ∑ x ∈ J, S.T φ s t (ξ x) (τ x)) ≤ ∑ i with spin 10 i = s, ∑ j with spin 10 j = t ∧ j ≠ i, ∫ (x : Config 19), (V (x i) (x j) + η) * S.ψ x ^ 2
    linarith
  have iV (i j : Fin 19) : Integrable fun x => V (x i) (x j) * S.ψ x ^ 2 := ((hV.slow i j).weight.mul_rapid (hψ.pow 2)).integrable
  have tot := sum_pairs_by_spin 10 fun i j => ∫ x, (V (x i) (x j) + η) * S.ψ x ^ 2
  --> tot : ∑ i, ∑ j < i, ((∫ (x : Config 19), (V (x i) (x j) + η) * S.ψ x ^ 2) + ∫ (x : Config 19), (V (x j) (x i) + η) * S.ψ x ^ 2) = ∑ s ∈ range 2, ∑ t ∈ range 2, ∑ i with spin 10 i = s, ∑ j with spin 10 j = t ∧ j ≠ i, ∫ (x : Config 19), (V (x i) (x j) + η) * S.ψ x ^ 2
  have pos (s t) : 0 ≤ ∑ i with spin 10 i = s, ∑ j with spin 10 j = t ∧ j ≠ i, ∫ x, (V (x i) (x j) + η) * S.ψ x ^ 2 :=
    sum_nonneg fun i _ => sum_nonneg fun j _ => integral_nonneg fun x => by have := V0 (x i) (x j); /-> ht : R2 t✝;  e : ∀ (x y : Space), u x y = ω x * t✝ x y;  b1 : ∑ m ∈ J, ip (τ m) (τ m) ≤ ∫ (y : Space) (x : Space), t✝ x y ^ 2;  s t : ℕ;  i : Fin 19;  x✝¹ : i ∈ {i | spin 10 i = s};  j : Fin 19;  x✝ : j ∈ {j | spin 10 j = t ∧ j ≠ i};  x : Config 19;  this : 0 ≤ V (x i) (x j)  ⊢ 0 x ≤ (V (x i) (x j) + η) * S.ψ x ^ 2 -/ positivity
  have lhs : ∑ i, ∑ j ∈ Iio i, ((∫ x, (V (x i) (x j) + η) * S.ψ x ^ 2) + ∫ x, (V (x j) (x i) + η) * S.ψ x ^ 2) =
      2 * S.pair V + 342 * η := by
    have (i j : Fin 19) : (∫ x, (V (x i) (x j) + η) * S.ψ x ^ 2) + ∫ x, (V (x j) (x i) + η) * S.ψ x ^ 2 =
        2 * (∫ x, V (x i) (x j) * S.ψ x ^ 2) + 2 * η := by
      simp only [add_mul, fun x : Config 19 => sy (x j) (x i)]
      --> ⊢ (∫ (x : Config 19), V (x i) (x j) * S.ψ x ^ 2 + η * S.ψ x ^ 2) + ∫ (x : Config 19), V (x i) (x j) * S.ψ x ^ 2 + η * S.ψ x ^ 2 = …
      rw [integral_add (iV i j) (by fun_prop), integral_const_mul, S.norm]; /-> ⊢ (∫ (a : Config 19), V (a i) (a j) * S.ψ a ^ 2) + η * 1 + ((∫ (a : Config 19), V (a i) (a j) * S.ψ a ^ 2) + η * 1) = … -/ ring
    simp only [this, pair, sum_mul, sum_add_distrib, ← mul_sum]
    --> ⊢ (2 * ∑ i, ∑ i_1 < i, ∫ (x : Config 19), V (x i) (x i_1) * S.ψ x ^ 2) + 2 * ∑ i, ∑ i < i, η = (2 * ∫ (x : Config 19), ∑ x_1, ∑ i < x_1, V (x x_1) (x i) * S.ψ x ^ 2) + 342 * η
    rw [integral_finsetSum _ fun i _ => integrable_finsetSum _ fun j _ => iV i j]
    --> ⊢ … = (2 * ∑ i, ∫ (a : Config 19), ∑ i_1 < i, V (a i) (a i_1) * S.ψ a ^ 2) + 342 * η
    simp only [integral_finsetSum _ fun j _ => iV _ j]
    --> ⊢ … = (2 * ∑ x, ∑ i < x, ∫ (a : Config 19), V (a x) (a i) * S.ψ a ^ 2) + 342 * η
    congr 1
    --> ⊢ 2 * ∑ i, ∑ i < i, η = 342 * η
    simp only [sum_const, Fin.card_Iio, ← sum_smul]
    --> ⊢ 2 * (∑ i, ↑i) • η = 342 * η
    rw [show ∑ i : Fin 19, (i : ℕ) = 171 by decide]; simp; /-> ⊢ 2 * (171 * η) = 342 * η -/ ring
  rw [lhs] at tot
  --> tot : 2 * S.pair V + 342 * η = …
  simp only [sum2] at tot
  --> tot : 2 * S.pair V + 342 * η = ((∑ i with spin 10 i = 0, ∑ j with spin 10 j = 0 ∧ j ≠ i, …) + ∑ i with spin 10 i = 0, ∑ j with spin 10 j = 1 ∧ j ≠ i, ∫ (x : Config 19), (V (x i) (x j) + η) * S.ψ x ^ 2) + ((∑ i with spin 10 i = 1, ∑ j with spin 10 j = 0 ∧ j ≠ i, ∫ (x : Config 19), (V (x i) (x j) + η) * S.ψ x ^ 2) + ∑ i with spin 10 i = 1, ∑ j with spin 10 j = 1 ∧ j ≠ i, ∫ (x : Config 19), (V (x i) (x j) + η) * S.ψ x ^ 2)
  have l1 := sum_le_sum fun m (_ : m ∈ J) => S.SS_ge hφ n1 (x := ξ m) (rτ m)
  --> l1 : ∑ i ∈ J, (-S.γ (ξ i) (ξ i) - ip (τ i) (τ i) / 2) ≤ ∑ i ∈ J, S.SS φ (ξ i) (τ i)
  have l2 (s t) : η * S.T φ s t φ φ ≤ η := mul_le_of_le_one_right η0.le (S.Φ_le hφ n1 s t)
  refine ((Ave.sum J fun m => S.ave_γ (rξ m) (rξ m)).mul (-1)).bd.mono (fun f hf => by linarith [b2 f hf.rapid]) ?_
  --> ⊢ -1 * ∑ i ∈ J, S.γ (ξ i) (ξ i) ≤ … + 1 / 1000000
  simp only [SS, sum_add_distrib, sum_sub_distrib, sum_neg_distrib, ← sum_div] at l1 ⊢
  --> l1 : -∑ x ∈ J, S.γ (ξ x) (ξ x) - (∑ i ∈ J, ip (τ i) (τ i)) / 2 ≤ ∑ x ∈ J, S.T φ 0 1 (ξ x) (τ x) + ∑ x ∈ J, S.T φ 1 0 (ξ x) (τ x)
  --> ⊢ -1 * ∑ i ∈ J, S.γ (ξ i) (ξ i) ≤ S.pair V - ((∑ x ∈ I, S.T φ 0 1 (χ x) fun y => Y x y) + ∑ x ∈ I, S.T φ 1 0 (χ x) fun y => Y x y) + b / 2 * (S.T φ 0 1 φ φ + S.T φ 1 0 φ φ) + … + 1 / 1000000
  linarith [k 0 1, k 1 0, pos 0 0, pos 1 1, l2 0 1, l2 1 0]
end St
end W
end
end

-- Module Mats
def Mats.Facts : Prop :=
  (∀ «o» : ℕ, «o» < (2 : ℕ) → (((Numerics.«nH» «o») ≤ (Numerics.«nD» «o»)) ∧ (((Numerics.«nD» «o») ≤ (Numerics.«nL» «o»)) ∧ ((0 : ℝ) < (Numerics.«alp» «o»))))) ∧
  (∀ «o» : ℕ, «o» < (2 : ℕ) → (∀ «j» : ℕ, «j» < (Numerics.«nD» «o») → ((Numerics.«LX» «o» «j» (2 : ℕ)) = (0 : ℝ)))) ∧
  (∀ «o» : ℕ, «o» < (2 : ℕ) → (∀ «i» : ℕ, «i» < (Numerics.«nV» «o») → ((Numerics.«vi» «o» «i») < (Numerics.«nD» «o»)))) ∧
  (∀ «o» : ℕ, «o» < (2 : ℕ) → (∀ «i» : ℕ, «i» < (Numerics.«nV» «o») → (∀ «j» : ℕ, «j» < («i» + (1 : ℕ)) → (((Numerics.«da» (((«i» * («i» + (1 : ℕ))) / (2 : ℕ)) + «j»)) = «i») ∧ ((Numerics.«db» (((«i» * («i» + (1 : ℕ))) / (2 : ℕ)) + «j»)) = «j»))))) ∧
  (∀ «o» : ℕ, «o» < (2 : ℕ) → (∀ «A» : ℕ, «A» < (3 : ℕ) → (∀ «j» : ℕ, «j» < (Numerics.«nU» «o» «A») → (((Numerics.«ub» «o» «A» «j») < (Numerics.«nW» «o»)) ∧ ((0 : ℝ) < (Numerics.«ue» «o» «A» «j»)))))) ∧
  True
section
noncomputable section
namespace W
open QM Finset Numerics
open Real (exp)
variable {o s a b A : ℕ}

def Vt (o : ℕ) : Fn := fun x => lc (nD o) (vt o) (LG o) x + ∑ a ∈ range 3, Rad o a x - 1 / 2 * ∑ g ∈ range (nB o), WZ o g x x
def vv (o : ℕ) : Fn := lc (nV o) (vc o) fun d => LG o (vi o d)
def v2 (o : ℕ) : Fn := fun x => ∑ i ∈ range (nV o), ∑ j ∈ range (i + 1),
  if VF o (i * (i + 1) / 2 + j) = 0 then 0 else VK o (i * (i + 1) / 2 + j) * gs (VP o (i * (i + 1) / 2 + j)) (pt (VX o (i * (i + 1) / 2 + j))) x
theorem tvv (o) : Trial (vv o) := trial_lc fun _ => tLG ..

/-- `v` is a potential whose moment against `f` is `m`. -/
def Mo (f v : Fn) (m : ℝ) : Prop := Slow v ∧ ip v f = m
section
variable {f v w : Fn} {m m' : ℝ}
theorem Mo.mul (p : Mo f v m) (c : ℝ) : Mo f (fun x => c * v x) (c * m) := ⟨p.1.const_mul c, by rw [ip_smul, p.2]⟩
theorem Mo.add (hf : Rapid f) (p : Mo f v m) (q : Mo f w m') : Mo f (fun x => v x + w x) (m + m') :=
  ⟨p.1.add q.1, by rw [← p.2, ← q.2]; simp only [ip, add_mul]; /-> ⊢ ∫ (x : Space), v x * f x + w x * f x = (∫ (x : Space), v x * f x) + ∫ (x : Space), w x * f x -/ exact integral_add (hf.slow_mul p.1).integrable (hf.slow_mul q.1).integrable⟩
theorem Mo.sub (hf : Rapid f) (p : Mo f v m) (q : Mo f w m') : Mo f (fun x => v x - w x) (m - m') := by
  simpa [sub_eq_add_neg] using p.add hf (q.mul (-1))
theorem Mo.sum (hf : Rapid f) {n} {v : ℕ → Fn} {m : ℕ → ℝ} (p : ∀ i < n, Mo f (v i) (m i)) :
    Mo f (fun x => ∑ i ∈ range n, v i x) (∑ i ∈ range n, m i) := by
  induction n with
  --> p : ∀ i < 0, Mo f (v i) (m i)  ⊢ Mo f (fun x => ∑ i ∈ range 0, v i x) (∑ i ∈ range 0, m i)
  | zero => exact ⟨Slow.const 0, by simp [ip]⟩
  --> ih : (∀ i < n, Mo f (v i) (m i)) → Mo f (fun x => ∑ i ∈ range n, v i x) (∑ i ∈ range n, m i)
  --> p : ∀ i < n + 1, Mo f (v i) (m i)
  --> ⊢ Mo f (fun x => ∑ i ∈ range (n + 1), v i x) (∑ i ∈ range (n + 1), m i)
  | succ n ih => simp only [sum_range_succ]; /-> ⊢ Mo f (fun x => ∑ i ∈ range n, v i x + v n x) (∑ i ∈ range n, m i + m n) -/ exact (ih fun i h => p i (by omega)).add hf (p n (by omega))
end
theorem mono_t3 (c : ℝ) (X : ℕ → ℝ) (i j k) : mono c (pt X) i j k = t3 fun l => pr (sel3 i j k l) 0 (X l) c (X l) := by
  ext x; simp only [mono, t3, pr, he_pow, gs_eq, pt_0, pt_1, pt_2, sel3_0, sel3_1, sel3_2]; /-> x : Space  ⊢ (x.ofLp 0 - X 0) ^ i * (x.ofLp 1 - X 1) ^ j * (x.ofLp 2 - X 2) ^ k * (exp (-c * (x.ofLp 0 - X 0) ^ 2) * exp (-c * (x.ofLp 1 - X 1) ^ 2) * exp (-c * (x.ofLp 2 - X 2) ^ 2)) = (x.ofLp 0 - X 0) ^ i * exp (-c * (x.ofLp 0 - X 0) ^ 2) * ((x.ofLp 1 - X 1) ^ j * exp (-c * (x.ofLp 1 - X 1) ^ 2)) * ((x.ofLp 2 - X 2) ^ k * exp (-c * (x.ofLp 2 - X 2) ^ 2)) -/ ring
theorem mo_gs {c : ℝ} (hc : 0 < c) (X : ℕ → ℝ) (o a b d) : Mo (PM o a b d) (gs c (pt X))
    (gmom (eT o a) (EP o a) (EX o a 0) c (X 0) * gmom (eT o b) (EP o b) (EX o b 1) c (X 1) * gmom (eT o d) (EP o d) (EX o d 2) c (X 2)) := by
  refine ⟨(trial_gs hc _).slow, ?_⟩
  --> ⊢ ip (gs c (pt X)) (PM o a b d) = … * …
  rw [ip_comm, gs_t3, PM, ip_t3]; /-> ⊢ ((∫ (x : ℝ), pm o 0 (sel3 a b d 0) x * exp (-c * (x - X 0) ^ 2)) * ∫ (x : ℝ), pm o 1 (sel3 a b d 1) x * exp (-c * (x - X 1) ^ 2)) * ∫ (x : ℝ), pm o 2 (sel3 a b d 2) x * exp (-c * (x - X 2) ^ 2) = … -/ simp only [pm, gmom_eq (add_pos (EP_pos _ _) hc), sel3_0, sel3_1, sel3_2]

def Meh (t a c : ℝ) (A x y : Space) : ℝ := gs t y x * gs a A x * gs c A y
theorem gs_comm (t x y) : gs t y x = gs t x y := by rw [gs, gs, norm_sub_rev]
theorem gs_pos (t x y) : 0 < gs t y x := Real.exp_pos _
theorem r2_Meh {t a c : ℝ} (ht : 0 < t) (ha : 0 < a) (hc : 0 < c) (A) : R2 (Meh t a c A) := by
  refine ⟨by unfold Meh gs; fun_prop, _, ((trial_gs ha A).add (trial_gs hc A)).rapid, fun x y => ?_⟩
  --> x y : Space  ⊢ |Meh t a c A x y| ≤ (gs a A x + gs c A x) * (gs a A y + gs c A y)
  have := gs_pos t x y; have := gs_pos a x A; have := gs_pos c x A; have := gs_pos a y A; have := gs_pos c y A
  --> this✝³ : 0 < gs t y x;  this✝² : 0 < gs a A x;  this✝¹ : 0 < gs c A x;  this✝ : 0 < gs a A y
  --> this : 0 < gs c A y
  have l : gs t y x ≤ 1 := Real.exp_le_one_iff.2 (by nlinarith [sq_nonneg ‖x - y‖])
  rw [Meh, abs_of_pos (by positivity)]; /-> ⊢ gs t y x * gs a A x * gs c A y ≤ (gs a A x + gs c A x) * (gs a A y + gs c A y) -/ gcongr <;> nlinarith
theorem R2.lc {n} {c : ℕ → ℝ} {t : ℕ → Space → Space → ℝ} (h : ∀ i < n, R2 (t i)) : R2 fun x y => ∑ i ∈ range n, c i * t i x y := by
  induction n with
  --> h : ∀ i < 0, R2 (t i)  ⊢ R2 fun x y => ∑ i ∈ range 0, c i * t i x y
  | zero => exact ⟨by simp, fun _ => 0, by fun_prop, by simp⟩
  | succ n ih =>
    --> ih : (∀ i < n, R2 (t i)) → R2 fun x y => ∑ i ∈ range n, c i * t i x y;  h : ∀ i < n + 1, R2 (t i)
    --> ⊢ R2 fun x y => ∑ i ∈ range (n + 1), c i * t i x y
    obtain ⟨m, p, hp, b⟩ := ih fun i hi => h i (by omega)
    --> m : Measurable fun p => ∑ i ∈ range n, c i * t i p.1 p.2;  p : Space → ℝ;  hp : Rapid p
    --> b : ∀ (x y : Space), |∑ i ∈ range n, c i * t i x y| ≤ p x * p y
    obtain ⟨m', q, hq, b'⟩ := h n (by omega)
    --> m' : Measurable fun p => t n p.1 p.2;  q : Space → ℝ;  hq : Rapid q
    --> b' : ∀ (x y : Space), |t n x y| ≤ q x * q y
    simp only [sum_range_succ]
    --> ⊢ R2 fun x y => ∑ i ∈ range n, c i * t i x y + c n * t n x y
    refine ⟨m.add (m'.const_mul _), fun x => |p x| + √|c n| * |q x|, by fun_prop, fun x y => (abs_add_le _ _).trans ?_⟩
    --> x y : Space
    --> ⊢ |∑ i ∈ range n, c i * t i x y| + |c n * t n x y| ≤ (fun x => |p x| + √|c n| * |q x|) x * (fun x => |p x| + √|c n| * |q x|) y
    have a1 := (b x y).trans ((le_abs_self _).trans_eq (abs_mul _ _))
    --> a1 : |∑ i ∈ range n, c i * t i x y| ≤ |p x| * |p y|
    have a2 := mul_le_mul_of_nonneg_left ((b' x y).trans ((le_abs_self _).trans_eq (abs_mul _ _))) (abs_nonneg (c n))
    --> a2 : |c n| * |t n x y| ≤ |c n| * (|q x| * |q y|)
    nth_rw 2 [← Real.mul_self_sqrt (abs_nonneg (c n))] at a2
    --> a2 : |c n| * |t n x y| ≤ √|c n| * √|c n| * (|q x| * |q y|)
    rw [abs_mul]; /-> ⊢ |∑ i ∈ range n, c i * t i x y| + |c n| * |t n x y| ≤ … -/ linarith [(by positivity : 0 ≤ √|c n| * (|p x| * |q y| + |q x| * |p y|))]
def UK (o A : ℕ) (x y : Space) : ℝ := ∑ j ∈ range (nU o A), uC o A j * Meh (uT o A j) (uE o A j) (uE o A j) (NU o A) x y
theorem UK_comm (x y) : UK o A x y = UK o A y x := sum_rc fun j _ => by rw [Meh, Meh, gs_comm]; /-> ⊢ uC o A j * (gs (uT o A j) x y * gs (uE o A j) (NU o A) x * gs (uE o A j) (NU o A) y) = uC o A j * (gs (uT o A j) x y * gs (uE o A j) (NU o A) y * gs (uE o A j) (NU o A) x) -/ ring
def U3 (o A s b j : ℕ) : Fn := t3 fun k y => UW o A j k (fi o s b k) *
  pr (fnn o (fi o s b k)) (UH o A j (fi o s b k)) (UB o A j k (fi o s b k)) (UA o A j (fi o s b k) + uE o A j) (UC o A j k (fi o s b k)) y
def U3' (o A s b j : ℕ) : Fn := if j < nU o A then U3 o A s b j else fun _ => 0
def Uf (o A s b : ℕ) : Fn := lc (nU o A) (uC o A) (U3' o A s b)
def Uy0 (o A s a : ℕ) : Fn := lc (nM o s) (GU o s a) (Uf o A s)
def Uy (o A s a : ℕ) : Fn := lc (nM o s) (GB o s a) (Uf o A s)
def XO (o m s a b : ℕ) : ℝ := XOT o m s (max a b) (min a b)
theorem M2_eq (o k e n : ℕ) : M2 o k e n = M2d o k e n := by
  unfold M2; split_ifs with H
  --> H : vbk o (vfw o n) = n  ⊢ M2S o k e (vfw o n) = M2d o k e n
  · rw [M2S, H]
  --> H : ¬vbk o (vfw o n) = n  ⊢ M2d o k e n = M2d o k e n
  · rfl
theorem Y1G_eq (o A k i l j m : ℕ) : Y1G o A k i l j m = Y1T o A k i l j m := by
  unfold Y1G; split_ifs with H H'
  --> H : o = 0 ∧ l ≤ i  ⊢ Y1S A k (i + 1) l j m = Y1T o A k i l j m
  · rw [Y1S, if_pos (by omega), Nat.add_sub_cancel, H.1]
  --> H : ¬(o = 0 ∧ l ≤ i);  H' : o = 1 ∧ l ≤ i  ⊢ Y1S A k l i j m = Y1T o A k i l j m
  · rw [Y1S, if_neg (by omega), H'.1]
  --> H : ¬(o = 0 ∧ l ≤ i);  H' : ¬(o = 1 ∧ l ≤ i)  ⊢ Y1T o A k i l j m = Y1T o A k i l j m
  · rfl
theorem XO_def (o m s a b : ℕ) : XOT o m s (max a b) (min a b) = XO o m s a b := rfl
theorem XO_comm (o m s a b : ℕ) : XO o m s a b = XO o m s b a := by rw [XO, XO, max_comm, min_comm]

theorem conj {B m} (bl : Bil B) {p q : ℕ → Fn} (hp : ∀ a, Trial (p a)) (hq : ∀ a, Trial (q a)) (sy : ∀ a b, B (p a) (q b) = B (p b) (q a))
    (e : ∀ a < nM o s, ∀ b ≤ a, XP o m s a b = B (p a) (q b)) (ha : a < nM o s) (hb : b < nM o s)
    (G : ℕ → ℕ → ℝ) (hG : ∀ a b, GM o m s a b = G a b) :
    XO o m s a b = B (lc (nM o s) (G a) p) (lc (nM o s) (G b) q) := by
  obtain rfl : GM o m s = G := funext₂ hG
  --> ⊢ XO o m s a b = B (lc (nM o s) (GM o m s a) p) (lc (nM o s) (GM o m s b) q)
  refine sym_tab (A := XOT o m s) (B := fun a b => B (lc (nM o s) (GM o m s a) p) (lc (nM o s) (GM o m s b) q)) (fun a b => ?_) (fun a ha b hb => ?_) ha hb
  --> ha : a✝ < nM o s;  hb : b✝ < nM o s
  --> ⊢ … = B (lc (nM o s) (GM o m s b) p) (lc (nM o s) (GM o m s a) q)
  · simp only [bl.two hp hq, mul_sum]; rw [sum_comm]; /-> ⊢ ∑ y ∈ range (nM o s), ∑ x ∈ range (nM o s), GM o m s a x * (GM o m s b y * B (p x) (q y)) = ∑ x ∈ range (nM o s), ∑ i ∈ range (nM o s), GM o m s b x * (GM o m s a i * B (p x) (q i)) -/ exact sum_rc fun _ _ => sum_rc fun _ _ => by rw [sy]; /-> x✝² : x✝³ < nM o s;  x✝ : x✝¹ < nM o s  ⊢ GM o m s a x✝¹ * (GM o m s b x✝³ * B (p x✝³) (q x✝¹)) = GM o m s b x✝³ * (GM o m s a x✝¹ * B (p x✝³) (q x✝¹)) -/ ring
  --> ha✝ : a✝ < nM o s;  hb✝ : b✝ < nM o s;  hb : b ≤ a
  --> ⊢ XOT o m s a b = B (lc (nM o s) (GM o m s a) p) (lc (nM o s) (GM o m s b) q)
  · rw [XOT, if_pos ⟨hb, ha⟩, bl.two hp hq]
    --> ⊢ ∑ c ∈ range (nM o s), GM o m s a c * XH o m s b c = ∑ i ∈ range (nM o s), GM o m s a i * ∑ j ∈ range (nM o s), GM o m s b j * B (p i) (q j)
    refine sum_rc fun c hc => ?_
    --> c : ℕ;  hc : c < nM o s
    --> ⊢ GM o m s a c * XH o m s b c = GM o m s a c * ∑ j ∈ range (nM o s), GM o m s b j * B (p c) (q j)
    rw [XH, if_pos ⟨by omega, hc⟩]; congr 1
    --> ⊢ ∑ b_1 ∈ range (nM o s), GM o m s b b_1 * XP o m s (max c b_1) (min c b_1) = …
    exact sum_rc fun d hd => by rw [sym_tab sy e hc hd]

structure B2 (o : ℕ) : Prop extends B1 o where
  mats : Mats.Facts
namespace B2
variable (h : B2 o)
include h
theorem pLG {j} (hj : j < nD o) : Par 0 (LG o j) := fun x => by
  --> ⊢ LG o j (rfl3 x) = (-1) ^ 0 * LG o j x
  simp [LG, gs_eq, h.mats.2.1 o h.ho j hj]
theorem pvv : Par 0 (vv o) := Par.lc fun d hd => h.pLG (h.mats.2.2.1 o h.ho d hd)
omit h in
theorem NU_rfl (a x) : ‖rfl3 x - NU o a‖ = ‖x - NU o a‖ := by
  rw [← norm_rfl, rfl3_rfl3]; congr 2; ext k; /-> k : Fin 3  ⊢ (rfl3 (NU o a)).ofLp k = (NU o a).ofLp k -/ fin_cases k <;> simp [NU, nucX]
theorem Rad_eq (ha : a < 3) (x) : Rad o a x = ∑ b ∈ range (nW o),
    (∑ l ∈ range (tn o a b / 2), tal o a b l * ((‖x - NU o a‖ ^ 2) ^ l * exp (-ta o b * ‖x - NU o a‖ ^ 2)) -
    1 / 2 * ∑ l ∈ range (tn o a b), tc o a b * (2 * ta o b) ^ l / l.factorial * ((‖x - NU o a‖ ^ 2) ^ l * exp (-(2 * ta o b) * ‖x - NU o a‖ ^ 2))) :=
  sum_rc fun b hb => by rw [← tay_mean (h.tay ha hb).1, ← wT_diag (h.tay ha hb).1]; /-> ⊢ (box (tn o a b) fun i j k => tmf o a b i j k * mono (ta o b) (NU o a) i j k x) - 1 / 2 * WT o a b x x = (box (tn o a b) fun i j k => ↑(tmul i j k) * tal o a b ((i + j + k) / 2) * mono (ta o b) (NU o a) i j k x) - 1 / 2 * wT (tn o a b) (tc o a b) (ta o b) (NU o a) x x -/ rfl
theorem pVt : Par 0 (Vt o) := fun x => by
  --> ⊢ Vt o (rfl3 x) = (-1) ^ 0 * Vt o x
  rw [pow_zero, one_mul, Vt, Vt, Par.lc (fun j hj => h.pLG hj) x, pow_zero, one_mul, sum_rc fun g hg => h.WZ_rfl hg x]
  --> ⊢ lc (nD o) (vt o) (fun j => LG o j) x + ∑ a ∈ range 3, Rad o a (rfl3 x) - 1 / 2 * ∑ i ∈ range (nB o), WZ o i x x = lc (nD o) (vt o) (LG o) x + ∑ a ∈ range 3, Rad o a x - 1 / 2 * ∑ g ∈ range (nB o), WZ o g x x
  congr 2; /-> ⊢ ∑ a ∈ range 3, Rad o a (rfl3 x) = ∑ a ∈ range 3, Rad o a x -/ exact sum_rc fun a ha => by simp only [h.Rad_eq ha, NU_rfl]

theorem mo_Vt (e t u w : ℕ) : Mo (PM o (e + t) (e + u) (e + 2 * w)) (Vt o) (mom1 o e t u w +
    1 / 2 * ∑ g ∈ range (nB o), bc o g * ∑ c ∈ range (cn o g 0 + 1), ME o g 0 (e + t) c * MZ o g (e + u) w c -
    1 / 2 * ∑ g ∈ range (nB o), bc o g * tk (AX o g) (cx o g) fun k c => ME o g k (sel3 (e + t) (e + u) (e + 2 * w) k) c) := by
  have r := (tPM o (e + t) (e + u) (e + 2 * w)).rapid
  --> r : Rapid (PM o (e + t) (e + u) (e + 2 * w))
  have m (a) (b) (hb : 0 < ta o b) (m i j k : ℕ) : Mo (PM o (e + t) (e + u) (e + 2 * w)) (mono (((m + 1 : ℕ) : ℝ) * ta o b) (NU o a) ((m + 1) * i) ((m + 1) * j) ((m + 1) * k))
      (MT o 0 (e + t) a b m i * MT o 1 (e + u) a b m j * MT o 2 (e + 2 * w) a b m k) ∨ ¬(i < tn o a b ∧ j < tn o a b ∧ k < tn o a b) := by
    refine or_iff_not_imp_right.2 fun H => ?_
    --> H : ¬¬(i < tn o a b ∧ j < tn o a b ∧ k < tn o a b)
    --> ⊢ Mo (PM o (e + t) (e + u) (e + 2 * w)) (mono (↑(m + 1) * ta o b) (NU o a) ((m + 1) * i) ((m + 1) * j) ((m + 1) * k)) (MT o 0 (e + t) a b m i * MT o 1 (e + u) a b m j * MT o 2 (e + 2 * w) a b m k)
    obtain ⟨p, q, s⟩ := not_not.1 H
    --> p : i < tn o a b;  q : j < tn o a b;  s : k < tn o a b
    have P : 0 < ((m + 1 : ℕ) : ℝ) * ta o b := by positivity
    rw [NU, mono_t3]; refine ⟨(trial_t3 fun _ => trial_pr P _ _ _ _).slow, ?_⟩
    --> ⊢ ip (t3 fun l => pr (sel3 ((m + 1) * i) ((m + 1) * j) ((m + 1) * k) l) 0 (nucX o a l) (↑(m + 1) * ta o b) (nucX o a l)) (PM o (e + t) (e + u) (e + 2 * w)) = … * MT o 2 (e + 2 * w) a b m k
    simp only [PM, ip_t3, pm, ov_eq (add_pos P (EP_pos _ _)), MT, p, q, s, if_true, sel3_0, sel3_1, sel3_2]
  rw [mom1, sub_add_cancel]
  refine Mo.sub r (Mo.add r (Mo.sum r fun j _ => (mo_gs (LA_pos _ _) _ _ _ _ _).mul _) (Mo.sum r fun a ha => Mo.sum r fun b hb => Mo.sub r ?_ (Mo.mul ?_ _)))
    (Mo.mul (Mo.sum r fun g hg => ?_) _)
  --> a : ℕ;  ha : a < 3;  b : ℕ;  hb : b < nW o
  --> ⊢ Mo (PM o (e + t) (e + u) (e + 2 * w)) (fun x => box (tn o a b) fun i j k => tmf o a b i j k * mono (ta o b) (NU o a) i j k x) (∑ i ∈ range (tn o a b), ∑ j ∈ range (tn o a b - i), ∑ k ∈ range (tn o a b - i - j), tmf o a b i j k * (MT o 0 (e + t) a b 0 i * MT o 1 (e + u) a b 0 j * MT o 2 (e + 2 * w) a b 0 k))
  · refine Mo.sum r fun i _ => Mo.sum r fun j _ => Mo.sum r fun k _ => Mo.mul ?_ _
    --> i : ℕ;  x✝² : i < tn o a b;  j : ℕ;  x✝¹ : j < tn o a b - i;  k : ℕ;  x✝ : k < tn o a b - i - j
    --> ⊢ Mo (PM o (e + t) (e + u) (e + 2 * w)) (mono (ta o b) (NU o a) i j k) …
    simpa using (m a b (h.tay ha hb).2.1 0 i j k).resolve_right (by omega)
  --> a : ℕ;  ha : a < 3;  b : ℕ;  hb : b < nW o
  --> ⊢ Mo (PM o (e + t) (e + u) (e + 2 * w)) (fun x => WT o a b x x) (∑ i ∈ range (tn o a b), ∑ j ∈ range (tn o a b - i), ∑ k ∈ range (tn o a b - i - j), tww o a b i j k * (MT o 0 (e + t) a b 1 i * MT o 1 (e + u) a b 1 j * MT o 2 (e + 2 * w) a b 1 k))
  · refine Mo.sum r fun i _ => Mo.sum r fun j _ => Mo.sum r fun k _ => Mo.mul ?_ _
    --> i : ℕ;  x✝² : i < tn o a b;  j : ℕ;  x✝¹ : j < tn o a b - i;  k : ℕ;  x✝ : k < tn o a b - i - j
    --> ⊢ Mo (PM o (e + t) (e + u) (e + 2 * w)) (fun x => mono (ta o b) (NU o a) i j k x * mono (ta o b) (NU o a) i j k x) …
    convert (m a b (h.tay ha hb).2.1 1 i j k).resolve_right (by omega) using 1
    --> ⊢ … = mono (↑(1 + 1) * ta o b) (NU o a) ((1 + 1) * i) ((1 + 1) * j) ((1 + 1) * k)
    ext x; simp only [mono, gs]
    --> x : Space  ⊢ (long)
    rw [show -(((1 + 1 : ℕ) : ℝ) * ta o b) * ‖x - NU o a‖ ^ 2 = -ta o b * ‖x - NU o a‖ ^ 2 + -ta o b * ‖x - NU o a‖ ^ 2 by push_cast; ring, Real.exp_add]
    generalize x 0 - NU o a 0 = a0, x 1 - NU o a 1 = a1, x 2 - NU o a 2 = a2; /-> a0 a1 a2 : ℝ  ⊢ a0 ^ i * a1 ^ j * a2 ^ k * exp (-ta o b * ‖x - NU o a‖ ^ 2) * (a0 ^ i * a1 ^ j * a2 ^ k * exp (-ta o b * ‖x - NU o a‖ ^ 2)) = a0 ^ ((1 + 1) * i) * a1 ^ ((1 + 1) * j) * a2 ^ ((1 + 1) * k) * (exp (-ta o b * ‖x - NU o a‖ ^ 2) * exp (-ta o b * ‖x - NU o a‖ ^ 2)) -/ ring
  --> g : ℕ;  hg : g < nB o  ⊢ Mo (PM o (e + t) (e + u) (e + 2 * w)) (fun x => WZ o g x x) (bc o g * …)
  · simp only [h.WZ_diag hg]
    --> ⊢ Mo (PM o (e + t) (e + u) (e + 2 * w)) (fun x => bc o g * tkf (AX o g) (cx o g) (fun k => (AX o g k).E (4 * bt o g)) x) …
    refine Mo.mul ⟨slow_tkf fun _ _ => Ax.slow_E _ _ _, ?_⟩ _
    --> ⊢ ip (tkf (AX o g) (cx o g) fun x x_1 => (AX o g x).E (4 * bt o g) x_1) (PM o (e + t) (e + u) (e + 2 * w)) = …
    refine (ip_tkf (fun _ _ => Ax.slow_E _ _ _) r).trans (tk_congr fun k hk c hc => ?_)
    --> k : ℕ;  hk : k < 3;  c : ℕ;  hc : c < (AX o g k).n + 1
    --> ⊢ ∫ (z : ℝ), (AX o g k).E (4 * bt o g) c z * pm o k … z = ME o g k (sel3 (e + t) (e + u) (e + 2 * w) k) c
    exact (Ax.int_E (h.ok hg k hk) hc (mul_pos four_pos (h.pos hg).1) (EP_pos _ _) _ _).trans
      (dif_congr (g := MC o g k (sel3 (e + t) (e + u) (e + 2 * w) k)) hc (fun c hc => (if_pos hc).symm) rfl)
theorem sVt : Slow (Vt o) := (h.mo_Vt 0 0 0 0).1
theorem v2_le (x) : vv o x * vv o x ≤ v2 o x + Veps o := by
  have : (fun x => vv o x * vv o x) = fun x => ∑ i ∈ range (nV o), ∑ j ∈ range (i + 1),
      VK o (i * (i + 1) / 2 + j) * gs (VP o (i * (i + 1) / 2 + j)) (pt (VX o (i * (i + 1) / 2 + j))) x := by
    ext x
    --> ⊢ vv o x * vv o x = …
    rw [vv, lc, sum_mul_sum, ← sum_tri (fun _ _ => mul_comm _ _) fun _ _ _ _ => rfl]
    --> ⊢ (∑ i ∈ range (nV o), ∑ j ∈ range (nV o), if i < j then 0 else ↑(if i = j then 1 else 2) * (vc o i * LG o (vi o i) x * (vc o j * LG o (vi o j) x))) = …
    refine sum_rc fun i hi => ?_
    --> i : ℕ;  hi : i < nV o  ⊢ (∑ j ∈ range (nV o), …) = …
    rw [← sum_cut (m := i + 1) hi]
    --> ⊢ … = ∑ i_1 ∈ range (nV o), if i_1 < i + 1 then VK o (i * (i + 1) / 2 + i_1) * gs (VP o (i * (i + 1) / 2 + i_1)) (pt (VX o (i * (i + 1) / 2 + i_1))) x else 0
    refine sum_rc fun j _ => ?_
    --> j : ℕ;  x✝ : j < nV o
    --> ⊢ (if i < j then 0 else …) = if j < i + 1 then VK o (i * (i + 1) / 2 + j) * gs (VP o (i * (i + 1) / 2 + j)) (pt (VX o (i * (i + 1) / 2 + j))) x else 0
    by_cases H : i < j
    --> H : i < j
    · rw [if_pos H, if_neg (by omega)]
    --> H : ¬i < j
    obtain ⟨a, b⟩ := h.mats.2.2.2.1 o h.ho i hi j (by omega)
    --> a : da (i * (i + 1) / 2 + j) = i;  b : db (i * (i + 1) / 2 + j) = j
    rw [if_neg H, if_pos (show j < i + 1 by omega), mul_mul_mul_comm (vc o i), LG, LG, gs_t3, gs_t3, t3_mul, gs_t3]
    --> ⊢ ↑(if i = j then 1 else 2) * (vc o i * vc o j * t3 (fun k y => exp (-LA o (vi o i) * (y - LX o (vi o i) k) ^ 2) * exp (-LA o (vi o j) * (y - LX o (vi o j) k) ^ 2)) x) = VK o (i * (i + 1) / 2 + j) * t3 (fun k y => exp (-VP o (i * (i + 1) / 2 + j) * (y - VX o (i * (i + 1) / 2 + j) k) ^ 2)) x
    simp only [gg (add_pos (LA_pos _ _) (LA_pos _ _)), t3, VK, VP, VX, a, b]; ring
  refine (congrFun this x).trans_le ?_
  --> ⊢ ∑ i ∈ range (nV o), ∑ j ∈ range (i + 1), VK o (i * (i + 1) / 2 + j) * gs (VP o (i * (i + 1) / 2 + j)) (pt (VX o (i * (i + 1) / 2 + j))) x ≤ v2 o x + Veps o
  simp only [v2, Veps, ← sum_add_distrib]
  --> ⊢ … ≤ ∑ x_1 ∈ range (nV o), ∑ x_2 ∈ range (x_1 + 1), ((if VF o (x_1 * (x_1 + 1) / 2 + x_2) = 0 then 0 else VK o (x_1 * (x_1 + 1) / 2 + x_2) * gs (VP o (x_1 * (x_1 + 1) / 2 + x_2)) (pt (VX o (x_1 * (x_1 + 1) / 2 + x_2))) x) + if VF o (x_1 * (x_1 + 1) / 2 + x_2) = 0 then |VK o (x_1 * (x_1 + 1) / 2 + x_2)| else 0)
  refine sum_rle fun i _ => sum_rle fun j _ => ?_
  --> i : ℕ;  x✝¹ : i < nV o;  j : ℕ;  x✝ : j < i + 1
  --> ⊢ … ≤ (if VF o (i * (i + 1) / 2 + j) = 0 then 0 else VK o (i * (i + 1) / 2 + j) * gs (VP o (i * (i + 1) / 2 + j)) (pt (VX o (i * (i + 1) / 2 + j))) x) + if VF o (i * (i + 1) / 2 + j) = 0 then |VK o (i * (i + 1) / 2 + j)| else 0
  generalize i * (i + 1) / 2 + j = n
  --> n : ℕ
  --> ⊢ VK o n * gs (VP o n) (pt (VX o n)) x ≤ (if VF o n = 0 then 0 else VK o n * gs (VP o n) (pt (VX o n)) x) + if VF o n = 0 then |VK o n| else 0
  have p : 0 < VP o n := add_pos (LA_pos _ _) (LA_pos _ _)
  have l : gs (VP o n) (pt (VX o n)) x ≤ 1 := Real.exp_le_one_iff.2 (by nlinarith [sq_nonneg ‖x - pt (VX o n)‖])
  split_ifs
  --> h✝ : VF o n = 0  ⊢ VK o n * gs (VP o n) (pt (VX o n)) x ≤ 0 + |VK o n|
  · exact (mul_le_mul (le_abs_self _) l (gs_pos ..).le (abs_nonneg _)).trans_eq (by ring)
  --> h✝ : ¬VF o n = 0  ⊢ VK o n * gs (VP o n) (pt (VX o n)) x ≤ VK o n * gs (VP o n) (pt (VX o n)) x + 0
  · simp
omit h in
theorem mo_v2 (e t u w : ℕ) : Mo (PM o (e + t) (e + u) (e + 2 * w)) (v2 o) (mom2 o e t u w) := by
  have r := (tPM o (e + t) (e + u) (e + 2 * w)).rapid
  --> r : Rapid (PM o (e + t) (e + u) (e + 2 * w))
  refine Mo.sum r fun i _ => Mo.sum r fun j _ => ?_
  --> i : ℕ;  x✝¹ : i < nV o;  j : ℕ;  x✝ : j < i + 1
  --> ⊢ Mo (PM o (e + t) (e + u) (e + 2 * w)) (fun x => if VF o (i * (i + 1) / 2 + j) = 0 then 0 else VK o (i * (i + 1) / 2 + j) * gs (VP o (i * (i + 1) / 2 + j)) (pt (VX o (i * (i + 1) / 2 + j))) x) (if VF o (i * (i + 1) / 2 + j) = 0 then 0 else VK o (i * (i + 1) / 2 + j) * (M2 o 0 (e + t) (i * (i + 1) / 2 + j) * M2 o 1 (e + u) (i * (i + 1) / 2 + j) * M2 o 2 (e + 2 * w) (i * (i + 1) / 2 + j)))
  by_cases z : VF o (i * (i + 1) / 2 + j) = 0 <;> simp only [M2_eq, M2d, z, if_true, if_false]
  --> z : VF o (i * (i + 1) / 2 + j) = 0  ⊢ Mo (PM o (e + t) (e + u) (e + 2 * w)) (fun x => 0) 0
  · exact ⟨Slow.const 0, by simp [ip]⟩
  --> z : ¬VF o (i * (i + 1) / 2 + j) = 0  ⊢ (long)
  · exact (mo_gs (add_pos (LA_pos _ _) (LA_pos _ _)) _ _ _ _ _).mul _

theorem pot_sx {v : Fn} (hv : Slow v) (hs : s < 2) (ha : a < nM o s) (hb : b ≤ a) {T : ℕ → ℕ → ℕ → ℕ → ℕ → ℝ}
    (e : ∀ a < nS o, ∀ b ≤ a, ∀ t u w, t + u + 2 * w < sd o a + sd o b + 1 → T a b t u w = ip v (PM o (pidx o a b + t) (pidx o a b + u) (pidx o a b + 2 * w))) :
    (sx (sd o (fsh o (fi o s a 0)) + sd o (fsh o (fi o s b 0)) + 1) 0 fun t u w => CO o 0 (fi o s a 0) (fi o s b 0) t * CO o 1 (fi o s a 1) (fi o s b 1) u *
      CO o 2 (fi o s a 2) (fi o s b 2) (2 * w + 0) * T (fsh o (fi o s a 0)) (fsh o (fi o s b 0)) t u w) = pot v (F3 o s a) (F3 o s b) := by
  have g := h.good hs ha
  --> g : Good o s a
  have l := h.basis.2.2.2.2.1 o h.ho s hs a ha b (by omega)
  --> l : fsh o (fi o s b 0) ≤ fsh o (fi o s a 0)
  have i (c : ℝ) (a b d) : Integrable fun x => v x * (c * PM o a b d x) := (((tPM ..).rapid.const_mul c).slow_mul hv).integrable
  simp only [pot, prod3 h.mod g (h.good hs (a := b) (by omega)) (h.keys0 g.lt l) (p := 0) (by omega), sx_mul]
  --> ⊢ … = ∫ (x : Space), sx (sd o (fsh o (fi o s a 0)) + sd o (fsh o (fi o s b 0)) + 1) 0 fun t u w => v x * (CO o 0 (fi o s a 0) (fi o s b 0) t * CO o 1 (fi o s a 1) (fi o s b 1) u * CO o 2 (fi o s a 2) (fi o s b 2) (2 * w + 0) * PM o (pidx o (fsh o (fi o s a 0)) (fsh o (fi o s b 0)) + t) (pidx o (fsh o (fi o s a 0)) (fsh o (fi o s b 0)) + u) (pidx o (fsh o (fi o s a 0)) (fsh o (fi o s b 0)) + (2 * w + 0)) x)
  unfold sx
  rw [integral_finsetSum _ fun _ _ => integrable_finsetSum _ fun _ _ => integrable_finsetSum _ fun _ _ => i ..]; refine sum_rc fun w _ => ?_
  --> w : ℕ;  x✝ : w < (sd o (fsh o (fi o s a 0)) + sd o (fsh o (fi o s b 0)) + 1 + 1 - 0) / 2  ⊢ (long)
  rw [integral_finsetSum _ fun _ _ => integrable_finsetSum _ fun _ _ => i ..]; refine sum_rc fun u _ => ?_
  --> u : ℕ;  x✝ : u < sd o (fsh o (fi o s a 0)) + sd o (fsh o (fi o s b 0)) + 1 - (2 * w + 0)
  --> ⊢ ∑ t ∈ range (… + 1 - (2 * w + 0) - u), (fun t u w => …) t u w = ∫ (a_1 : Space), ∑ i ∈ range (… + 1 - (2 * w + 0) - u), v a_1 * (CO o 0 (fi o s a 0) (fi o s b 0) i * CO o 1 (fi o s a 1) (fi o s b 1) u * … * PM o (… + i) … … a_1)
  rw [integral_finsetSum _ fun _ _ => i ..]; refine sum_rc fun t _ => ?_
  --> t : ℕ;  x✝ : t < sd o (fsh o (fi o s a 0)) + sd o (fsh o (fi o s b 0)) + 1 - (2 * w + 0) - u
  --> ⊢ … = ∫ (a_1 : Space), v a_1 * (CO o 0 (fi o s a 0) (fi o s b 0) t * CO o 1 (fi o s a 1) (fi o s b 1) u * … * PM o (… + t) … … a_1)
  simp only [mul_left_comm (v _), integral_const_mul]
  --> ⊢ … = … * ∫ (a_1 : Space), v a_1 * …
  rw [e _ g.lt _ l t u w (by omega)]; /-> ⊢ … * ip v (PM o … … (… + 2 * w)) = CO o 0 (fi o s a 0) (fi o s b 0) t * CO o 1 (fi o s a 1) (fi o s b 1) u * CO o 2 (fi o s a 2) (fi o s b 2) (2 * w + 0) * ∫ (a_1 : Space), v a_1 * PM o (pidx o (fsh o (fi o s a 0)) (fsh o (fi o s b 0)) + t) (pidx o (fsh o (fi o s a 0)) (fsh o (fi o s b 0)) + u) (pidx o (fsh o (fi o s a 0)) (fsh o (fi o s b 0)) + (2 * w + 0)) a_1 -/ rfl
theorem XO0 (hs : s < 2) (ha : a < nM o s) (hb : b < nM o s) : XO o 0 s a b = pot (Vt o) (Cb o s a) (Cb o s b) := by
  refine conj (bil_pot h.sVt) (tF3 _ _) (tF3 _ _) (fun _ _ => pot_comm ..) (fun a ha b hb => ?_) ha hb (GB o s) fun _ _ => rfl
  --> ha✝ : a✝ < nM o s;  hb✝ : b✝ < nM o s;  hb : b ≤ a  ⊢ XP o 0 s a b = pot (Vt o) (F3 o s a) (F3 o s b)
  rw [XP, if_pos ⟨hb, ha⟩, if_pos rfl]
  refine h.pot_sx h.sVt hs ha hb (T := Mom1 o) fun a ha b hb t u w H => ?_
  --> ha✝¹ : a✝¹ < nM o s;  hb✝¹ : b✝¹ < nM o s;  hb✝ : b✝ ≤ a✝;  ha : a < nS o;  t u w : ℕ
  --> H : t + u + 2 * w < sd o a + sd o b + 1
  --> ⊢ Mom1 o a b t u w = ip (Vt o) (PM o (pidx o a b + t) (pidx o a b + u) (pidx o a b + 2 * w))
  obtain ⟨k1, k2, k3⟩ := h.keys0 ha hb u (by omega)
  --> k1 : eA o (pidx o a b + u) = a;  k2 : eB o (pidx o a b + u) = b;  k3 : eT o (pidx o a b + u) = u
  rw [Mom1, if_pos ⟨ha, hb, H⟩, (h.mo_Vt ..).2, eq_sub_iff_add_eq]; congr 2
  --> ⊢ (∑ g ∈ range (nB o), bc o g * tk (AX o g) (cx o g) fun k c => ME o g k (sel3 (pidx o a b + t) (pidx o a b + u) (pidx o a b + 2 * w) k) c) = ∑ g ∈ range (nB o), bc o g * ∑ c ∈ range (cn o g 0 + 1), ME o g 0 (pidx o a b + t) c * MZ o g (pidx o a b + u) w c
  refine sum_rc fun g _ => congrArg _ (sum_rc fun c hc => congrArg _ ?_)
  --> g : ℕ;  x✝ : g < nB o;  c : ℕ;  hc : c < (AX o g 0).n + 1
  --> ⊢ ∑ b_1 ∈ range ((AX o g 1).n + 1), (fun k c => …) 1 b_1 * ∑ c_1 ∈ range ((AX o g 2).n + 1), (fun k c => ME o g k (sel3 (pidx o a b + t) (pidx o a b + u) (pidx o a b + 2 * w) k) c) 2 c_1 * cx o g c b_1 c_1 = MZ o g (pidx o a b + u) w c
  rw [MZ, k1, k2, k3, if_pos ⟨hc, by omega⟩, Nat.add_sub_cancel]; /-> ⊢ … = ∑ cb ∈ range (cn o g 1 + 1), ME o g 1 (pidx o a b + u) cb * ∑ cc ∈ range (cn o g 2 + 1), ME o g 2 (pidx o a b + 2 * w) cc * cx o g c cb cc -/ rfl
theorem XO1 (ha : a < nM o s) (hb : b < nM o s) : XO o 1 s a b = kin (Cb o s a) (Cb o s b) := by
  refine conj bil_kin (tF3 _ _) (tF3 _ _) (fun _ _ => form₁_comm) (fun a ha b hb => ?_) ha hb (GB o s) fun _ _ => rfl
  --> ha✝ : a✝ < nM o s;  hb✝ : b✝ < nM o s;  hb : b ≤ a  ⊢ XP o 1 s a b = kin (F3 o s a) (F3 o s b)
  rw [XP, if_pos ⟨hb, ha⟩, if_neg (by simp), if_pos rfl, h.Tp_eq]
theorem XO2 (hs : s < 2) (ha : a < nM o s) (hb : b < nM o s) :
    XO o 2 s a b = pot (v2 o) (Cb o s a) (Cb o s b) := by
  have sv := (mo_v2 (o := o) 0 0 0 0).1
  --> sv : Slow (v2 o)
  refine conj (bil_pot sv) (tF3 _ _) (tF3 _ _) (fun _ _ => pot_comm ..) (fun a ha b hb => ?_) ha hb (GB o s) fun _ _ => rfl
  --> ha✝ : a✝ < nM o s;  hb✝ : b✝ < nM o s;  hb : b ≤ a  ⊢ XP o 2 s a b = pot (v2 o) (F3 o s a) (F3 o s b)
  rw [XP, if_pos ⟨hb, ha⟩, if_neg (by simp), if_neg (by simp), if_pos rfl]
  refine h.pot_sx sv hs ha hb (T := Mom2 o) fun a ha b hb t u w H => ?_
  --> ha✝¹ : a✝¹ < nM o s;  hb✝¹ : b✝¹ < nM o s;  hb✝ : b✝ ≤ a✝;  ha : a < nS o;  t u w : ℕ
  --> H : t + u + 2 * w < sd o a + sd o b + 1
  --> ⊢ Mom2 o a b t u w = ip (v2 o) (PM o (pidx o a b + t) (pidx o a b + u) (pidx o a b + 2 * w))
  rw [Mom2, if_pos ⟨ha, hb, H⟩, (mo_v2 ..).2]
theorem Sbb_eq (hs : s < 2) (a b) : Sbb o s a b = ip (Cb o s a) (Cb o s b) := by rw [Cb_eq, Cb_eq, h.ip_lcCh hs le_rfl le_rfl]; /-> ⊢ Sbb o s a b = ∑ a_1 ∈ range (nM o s), AA o s a a_1 * AA o s b a_1 -/ rfl
theorem XO2_ge (hs : s < 2) (c : ℕ → ℝ) : ip (lc (nM o s) c fun a x => vv o x * Cb o s a x) (lc (nM o s) c fun a x => vv o x * Cb o s a x) ≤
    quad (nM o s) (fun a b => XO o 2 s a b + Veps o * Sbb o s a b) c := by
  have sv := (mo_v2 (o := o) 0 0 0 0).1
  --> sv : Slow (v2 o)
  have t := trial_lc (n := nM o s) (c := c) (tCb o s)
  --> t : Trial (lc (nM o s) c (Cb o s))
  have tv := tvv o
  --> tv : Trial (vv o)
  have e (x) : lc (nM o s) c (fun a x => vv o x * Cb o s a x) x = vv o x * lc (nM o s) c (Cb o s) x := by
    rw [lc, lc, mul_sum]; /-> ⊢ ∑ i ∈ range (nM o s), c i * (vv o x * Cb o s i x) = ∑ i ∈ range (nM o s), vv o x * (c i * Cb o s i x) -/ exact sum_rc fun _ _ => mul_left_comm ..
  rw [quad_rc (B := fun a b => pot (v2 o) (Cb o s a) (Cb o s b) + Veps o * ip (Cb o s a) (Cb o s b)) fun a ha b hb => by rw [h.XO2 hs ha hb, h.Sbb_eq hs],
    quad_add, quad_mul, ← (bil_pot sv).quad (tCb _ _), ← bil_ip.quad (tCb _ _)]
  --> ⊢ … ≤ pot (v2 o) (lc (nM o s) c (Cb o s)) (lc (nM o s) c (Cb o s)) + Veps o * ip (lc (nM o s) c (Cb o s)) (lc (nM o s) c (Cb o s))
  simp only [ip, pot, e]
  --> ⊢ ∫ (x : Space), vv o x * lc (nM o s) c (Cb o s) x * (vv o x * lc (nM o s) c (Cb o s) x) ≤ (∫ (x : Space), v2 o x * (lc (nM o s) c (Cb o s) x * lc (nM o s) c (Cb o s) x)) + Veps o * ∫ (x : Space), lc (nM o s) c (Cb o s) x * lc (nM o s) c (Cb o s) x
  generalize lc (nM o s) c (Cb o s) = f at t
  --> f : Space → ℝ;  t : Trial f
  --> ⊢ ∫ (x : Space), vv o x * f x * (vv o x * f x) ≤ (∫ (x : Space), v2 o x * (f x * f x)) + Veps o * ∫ (x : Space), f x * f x
  rw [← integral_const_mul, ← integral_add (by fun_prop) (by fun_prop)]
  --> ⊢ ∫ (x : Space), vv o x * f x * (vv o x * f x) ≤ ∫ (a : Space), v2 o a * (f a * f a) + Veps o * (f a * f a)
  exact integral_mono (by fun_prop) (by fun_prop) fun x => by
    --> x : Space  ⊢ vv o x * f x * (vv o x * f x) ≤ v2 o x * (f x * f x) + Veps o * (f x * f x)
    beta_reduce; linarith [mul_le_mul_of_nonneg_right (h.v2_le x) (mul_self_nonneg (f x))]
theorem XR0_eq (hs : s < 2) {j} (hj : j < nF o s) (a) : XR0 o s a j = ip (xi o s j) fun x => vv o x * Cb o s a x := by
  rw [xi, rb_ip.ps (tF3 ..) ((tvv o).mul_tempered (tCb ..).tempered) ((h.pvv.mul (h.pCb hs a)).mod (by omega)), ip_comm, ← pot_ip, Cb,
    (bil_pot (tvv o).slow).lin _ _ _ _ (tF3 _ _) (tF3 ..)]
  --> ⊢ XR0 o s a j = ∑ i ∈ range (nM o s), GB o s a i * pot (vv o) (F3 o s i) (F3 o s j)
  refine sum_rc fun b hb => congrArg _ ?_
  --> b : ℕ;  hb : b < nM o s  ⊢ XV o s j b = pot (vv o) (F3 o s b) (F3 o s j)
  rw [XV, if_pos ⟨hj, hb⟩, pot_ip', vv, ip_lc (fun _ => (tLG ..).rapid) ((tF3 ..).rapid.mul_slow (tF3 ..).slow)]
  --> ⊢ ∑ d ∈ range (nV o), vc o d * (TV o 0 (fi o s j 0) (fi o s b 0) d * TV o 1 (fi o s j 1) (fi o s b 1) d * TV o 2 (fi o s j 2) (fi o s b 2) d) = ∑ i ∈ range (nV o), vc o i * ip (LG o (vi o i)) fun x => F3 o s b x * F3 o s j x
  refine sum_rc fun d _ => congrArg _ ?_
  --> d : ℕ;  x✝ : d < nV o
  --> ⊢ … * TV o 2 (fi o s j 2) (fi o s b 2) d = ip (LG o (vi o d)) fun x => F3 o s b x * F3 o s j x
  have k (k i j) : ∫ x, exp (-LA o (vi o d) * (x - LX o (vi o d) k) ^ 2) * (F1 o k j x * F1 o k i x) = TV o k i j d := by
    have p := add_pos (EA_pos o (fsh o j)) (LA_pos o (vi o d))
    --> p : 0 < EA o (fsh o j) + LA o (vi o d)
    rw [TV, ← ww_ov (EA_pos _ _) p]; congr 1; ext x
    --> x : ℝ
    --> ⊢ … = FW o i * pr (fnn o i) (EH o (fsh o i)) (EC o (fsh o i) k) (EA o (fsh o i)) (EC o (fsh o i) k) x * (FW o j * gk (EA o (fsh o j)) (EC o (fsh o j) k) (LA o (vi o d)) (LX o (vi o d) k) * pr (fnn o j) (EH o (fsh o j)) (EC o (fsh o j) k) (EA o (fsh o j) + LA o (vi o d)) (gp (EA o (fsh o j)) (EC o (fsh o j) k) (LA o (vi o d)) (LX o (vi o d) k)) x)
    rw [mul_assoc (FW o j), ← pr_g p, F1, F1]; /-> ⊢ … * (FW o j * pr (fnn o j) (EH o (fsh o j)) (EC o (fsh o j) k) (EA o (fsh o j)) (EC o (fsh o j) k) x * (FW o i * …)) = FW o i * pr (fnn o i) (EH o (fsh o i)) (EC o (fsh o i) k) (EA o (fsh o i)) (EC o (fsh o i) k) x * (FW o j * (pr (fnn o j) (EH o (fsh o j)) (EC o (fsh o j) k) (EA o (fsh o j)) (EC o (fsh o j) k) x * exp (-LA o (vi o d) * (x - LX o (vi o d) k) ^ 2))) -/ ring
  rw [← pot_ip', LG, gs_t3, F3, F3, pot_t3, k, k, k]

theorem upos (hA : A < 3) {j} (hj : j < nU o A) : 0 < uT o A j ∧ 0 < uE o A j :=
  have ⟨a, b⟩ := h.mats.2.2.2.2.1 o h.ho A hA j hj
  ⟨(h.tay hA a).2.1, add_pos b (h.mats.1 o h.ho).2.2⟩
theorem upos' (hA : A < 3) {j} (hj : j < nU o A) (i) : 0 < UA o A j i + uE o A j := by
  obtain ⟨a, b⟩ := h.upos hA hj
  --> a : 0 < uT o A j;  b : 0 < uE o A j
  have := EA_pos o (fsh o i)
  --> this : 0 < EA o (fsh o i)
  unfold UA UL; /-> ⊢ 0 < (EA o (fsh o i) + uE o A j) * (uT o A j / (EA o (fsh o i) + uE o A j + uT o A j)) + uE o A j -/ positivity
theorem r2_UK (hA : A < 3) : R2 (UK o A) := R2.lc fun _ hj => r2_Meh (h.upos hA hj).1 (h.upos hA hj).2 (h.upos hA hj).2 _
theorem tU3 (hA : A < 3) (s b j) : Trial (U3' o A s b j) := by
  unfold U3'; split_ifs with hj
  --> hj : j < nU o A  ⊢ Trial (U3 o A s b j)
  exacts [trial_t3 fun _ => (trial_pr (h.upos' hA hj _) _ _ _ _).const_mul _, by fun_prop]
theorem tUf (hA : A < 3) (s b) : Trial (Uf o A s b) := trial_lc (h.tU3 hA _ _)
theorem tUy (hA : A < 3) (s b) : Trial (Uy o A s b) := trial_lc (h.tUf hA _)
theorem Uf_eq (hA : A < 3) (s b y) : ip (F3 o s b) (fun x => UK o A x y) = Uf o A s b y := by
  simp only [ip, UK, mul_sum]
  --> ⊢ ∫ (x : Space), ∑ i ∈ range (nU o A), F3 o s b x * (uC o A i * Meh (uT o A i) (uE o A i) (uE o A i) (NU o A) x y) = Uf o A s b y
  rw [integral_finsetSum _ fun j hj => by
    --> j : ℕ;  hj : j ∈ range (nU o A)
    --> ⊢ Integrable (fun x => F3 o s b x * (uC o A j * Meh (uT o A j) (uE o A j) (uE o A j) (NU o A) x y)) volume
    obtain ⟨p, q⟩ := h.upos hA (mem_range.1 hj)
    --> p : 0 < uT o A j;  q : 0 < uE o A j
    exact ((tF3 ..).rapid.mul_slow (((r2_Meh p q q _).left y).const_mul _).slow).integrable]
  --> ⊢ ∑ i ∈ range (nU o A), ∫ (a : Space), F3 o s b a * (uC o A i * Meh (uT o A i) (uE o A i) (uE o A i) (NU o A) a y) = Uf o A s b y
  refine sum_rc fun j hj => ?_
  --> j : ℕ;  hj : j < nU o A
  --> ⊢ ∫ (a : Space), F3 o s b a * (uC o A j * Meh (uT o A j) (uE o A j) (uE o A j) (NU o A) a y) = uC o A j * U3' o A s b j y
  obtain ⟨p, q⟩ := h.upos hA hj
  --> p : 0 < uT o A j;  q : 0 < uE o A j
  have k (k i y) : (∫ x, F1 o k i x * (exp (-uT o A j * (x - y) ^ 2) * exp (-uE o A j * (x - nucX o A k) ^ 2))) * exp (-uE o A j * (y - nucX o A k) ^ 2) =
      UW o A j k i * pr (fnn o i) (UH o A j i) (UB o A j k i) (UA o A j i + uE o A j) (UC o A j k i) y := by
    have r := add_pos (EA_pos o (fsh o i)) q
    --> r : 0 < EA o (fsh o i) + uE o A j
    have e (x) : F1 o k i x * (exp (-uT o A j * (x - y) ^ 2) * exp (-uE o A j * (x - nucX o A k) ^ 2)) =
        FW o i * gk (EA o (fsh o i)) (EC o (fsh o i) k) (uE o A j) (nucX o A k) *
        (pr (fnn o i) (EH o (fsh o i)) (EC o (fsh o i) k) (EA o (fsh o i) + uE o A j) (UP o A j k i) x * exp (-uT o A j * (x - y) ^ 2)) := by
      rw [F1, UP]; /-> ⊢ FW o i * pr (fnn o i) (EH o (fsh o i)) (EC o (fsh o i) k) (EA o (fsh o i)) (EC o (fsh o i) k) x * … = … * (pr (fnn o i) (EH o (fsh o i)) (EC o (fsh o i) k) (EA o (fsh o i) + uE o A j) (gp (EA o (fsh o i)) (EC o (fsh o i) k) (uE o A j) (nucX o A k)) x * exp (-uT o A j * (x - y) ^ 2)) -/ linear_combination FW o i * exp (-uT o A j * (x - y) ^ 2) * pr_g r (fnn o i) (EH o (fsh o i)) (EC o (fsh o i) k) (EC o (fsh o i) k) (nucX o A k) x
    simp only [e]
    --> ⊢ (∫ (x : ℝ), FW o i * gk (EA o (fsh o i)) (EC o (fsh o i) k) (uE o A j) (nucX o A k) * (pr (fnn o i) (EH o (fsh o i)) (EC o (fsh o i) k) (EA o (fsh o i) + uE o A j) (UP o A j k i) x * exp (-uT o A j * (x - y) ^ 2))) * … = …
    rw [integral_const_mul, conv_eq r p, UW, mul_assoc _ (gk (UA _ _ _ _) _ _ _), UC, ← pr_g (h.upos' hA hj i)]
    simp only [UA, UB, UH, UL]; ring
  simp only [mul_left_comm _ (uC o A j), integral_const_mul]; congr 1
  --> ⊢ ∫ (a : Space), F3 o s b a * Meh (uT o A j) (uE o A j) (uE o A j) (NU o A) a y = U3' o A s b j y
  simp only [Meh, ← mul_assoc (F3 _ _ _ _) _ (gs _ _ y), integral_mul_const]
  --> ⊢ (∫ (a : Space), F3 o s b a * (gs (uT o A j) y a * gs (uE o A j) (NU o A) a)) * gs (uE o A j) (NU o A) y = U3' o A s b j y
  rw [U3', if_pos hj, NU, gs_t3, gs_t3' _ y]; simp only [F3, t3_mul, t3_int]
  simp only [U3, t3, ← k, co3_0, co3_1, co3_2]; ring
theorem Uy_eq (hA : A < 3) (s a y) : ip (Cb o s a) (fun x => UK o A x y) = Uy o A s a y := by
  rw [Cb, ip_lc (fun _ => (tF3 ..).rapid) ((h.r2_UK hA).left y)]; simp only [h.Uf_eq hA]; /-> ⊢ ∑ x ∈ range (nM o s), GB o s a x * Uf o A s x y = Uy o A s a y -/ rfl
theorem XO3' (hA : A < 3) (ha : a < nM o s) (hb : b < nM o s) : XO o (3 + A) s a b = ip (Ch o s a) (Uy0 o A s b) := by
  refine conj bil_ip (tF3 _ _) (h.tUf hA _) (fun a b => ?_) (fun a ha b hb => ?_) ha hb (GU o s) fun _ _ => by rw [GM, if_neg (by omega), if_pos (by omega)]
  --> ha : a✝ < nM o s;  hb : b✝ < nM o s  ⊢ ip (F3 o s a) (Uf o A s b) = ip (F3 o s b) (Uf o A s a)
  · have := integral_two_particles (((tF3 o s a).rapid.pair (tF3 o s b).rapid).mul_slow ((h.r2_UK hA).slow 0 1)).integrable
    --> this : ∫ (x : Config 2), F3 o s a (x 0) * F3 o s b (x 1) * UK o A (x 0) (x 1) = ∫ (y : Space) (z : Space), F3 o s a (![y, z] 0) * F3 o s b (![y, z] 1) * UK o A (![y, z] 0) (![y, z] 1) ∧ ∫ (x : Config 2), F3 o s a (x 0) * F3 o s b (x 1) * UK o A (x 0) (x 1) = ∫ (z : Space) (y : Space), F3 o s a (![y, z] 0) * F3 o s b (![y, z] 1) * UK o A (![y, z] 0) (![y, z] 1)
    have e := this.1.symm.trans this.2
    --> e : ∫ (y : Space) (z : Space), F3 o s a (![y, z] 0) * F3 o s b (![y, z] 1) * UK o A (![y, z] 0) (![y, z] 1) = ∫ (z : Space) (y : Space), F3 o s a (![y, z] 0) * F3 o s b (![y, z] 1) * UK o A (![y, z] 0) (![y, z] 1)
    simp only [Matrix.cons_val_zero, Matrix.cons_val_one] at e
    --> e : ∫ (y : Space) (z : Space), F3 o s a y * F3 o s b z * UK o A y z = ∫ (z : Space) (y : Space), F3 o s a y * F3 o s b z * UK o A y z
    rw [ip, ip]; simp only [← h.Uf_eq hA, ip, ← integral_const_mul]
    --> ⊢ ∫ (x : Space) (a_1 : Space), F3 o s a x * (F3 o s b a_1 * UK o A a_1 x) = ∫ (x : Space) (a_1 : Space), F3 o s b x * (F3 o s a a_1 * UK o A a_1 x)
    refine Eq.trans ?_ (e.trans ?_) <;> congr 1 <;> ext x <;> congr 1 <;> ext y
    --> x y : Space  ⊢ F3 o s a x * (F3 o s b y * UK o A y x) = F3 o s a x * F3 o s b y * UK o A x y
    · rw [UK_comm]; /-> ⊢ F3 o s a x * (F3 o s b y * UK o A x y) = F3 o s a x * F3 o s b y * UK o A x y -/ ring
    --> x y : Space  ⊢ F3 o s a y * F3 o s b x * UK o A y x = F3 o s b x * (F3 o s a y * UK o A y x)
    · ring
  --> ha✝ : a✝ < nM o s;  hb✝ : b✝ < nM o s;  hb : b ≤ a  ⊢ XP o (3 + A) s a b = ip (F3 o s a) (Uf o A s b)
  · rw [XP, if_pos ⟨hb, ha⟩, if_neg (by omega), if_neg (by omega), if_neg (by omega), if_pos (by omega), Nat.add_sub_cancel_left, Uf,
      bil_ip.lin' (h.tU3 hA _ _) (tF3 ..)]
    --> ⊢ ∑ j ∈ range (nU o A), uC o A j * (U1 o A 0 (fi o s a 0) (fi o s b 0) j * U1 o A 1 (fi o s a 1) (fi o s b 1) j * U1 o A 2 (fi o s a 2) (fi o s b 2) j) = ∑ i ∈ range (nU o A), uC o A i * ip (F3 o s a) (U3' o A s b i)
    refine sum_rc fun j hj => ?_
    --> j : ℕ;  hj : j < nU o A  ⊢ … = uC o A j * ip (F3 o s a) (U3' o A s b j)
    simp only [U3', if_pos hj, U3, F3, ip_t3, F1, ww_ov (EA_pos _ _) (h.upos' hA hj _), U1]
theorem XO3 (hA : A < 3) (ha : a < nM o s) (hb : b < nM o s) : UO o A s a b = ip (Ch o s a) (Uy o A s b) := by
  rw [UO, if_pos ⟨ha, hb⟩, show Uy o A s b = lc (nM o s) (AA o s b) (Uy0 o A s) from (lc_lc _).symm,
    bil_ip.lin' (u := Uy0 o A s) (fun _ => trial_lc (h.tUf hA _)) (tCh ..)]
  --> ⊢ ∑ c ∈ range (nM o s), AA o s b c * XOT o (3 + A) s (max a c) (min a c) = ∑ i ∈ range (nM o s), AA o s b i * ip (Ch o s a) (Uy0 o A s i)
  exact sum_rc fun c hc => congrArg _ (h.XO3' hA ha hc)
theorem XO6 (hA : A < 3) (ha : a < nM o s) (hb : b < nM o s) : XO o (6 + A) s a b = ip (Uy o A s a) (Uy o A s b) := by
  refine conj bil_ip (h.tUf hA _) (h.tUf hA _) (fun a b => ip_comm ..) (fun a ha b hb => ?_) ha hb (GB o s) fun _ _ => by rw [GM, if_neg (by omega), if_neg (by omega)]
  --> ha✝ : a✝ < nM o s;  hb✝ : b✝ < nM o s;  hb : b ≤ a
  --> ⊢ XP o (6 + A) s a b = ip (Uf o A s a) (Uf o A s b)
  rw [XP, if_pos ⟨hb, ha⟩, if_neg (by omega), if_neg (by omega), if_neg (by omega), if_neg (by omega), Nat.add_sub_cancel_left, Uf, Uf,
    bil_ip.two (h.tU3 hA _ _) (h.tU3 hA _ _)]
  --> ⊢ ∑ j ∈ range (nU o A), uC o A j * ∑ l ∈ range (nU o A), uC o A l * (Y1 o A 0 (fi o s a 0) (fi o s b 0) j l * Y1 o A 1 (fi o s a 1) (fi o s b 1) j l * Y1 o A 2 (fi o s a 2) (fi o s b 2) j l) = ∑ i ∈ range (nU o A), uC o A i * ∑ j ∈ range (nU o A), uC o A j * ip (U3' o A s a i) (U3' o A s b j)
  refine sum_rc fun j hj => congrArg _ (sum_rc fun m hm => congrArg _ ?_)
  --> j : ℕ;  hj : j < nU o A;  m : ℕ;  hm : m < nU o A
  --> ⊢ Y1 o A 0 (fi o s a 0) (fi o s b 0) j m * Y1 o A 1 (fi o s a 1) (fi o s b 1) j m * Y1 o A 2 (fi o s a 2) (fi o s b 2) j m = ip (U3' o A s a j) (U3' o A s b m)
  have k (k i l) : ∫ y, UW o A j k i * pr (fnn o i) (UH o A j i) (UB o A j k i) (UA o A j i + uE o A j) (UC o A j k i) y *
      (UW o A m k l * pr (fnn o l) (UH o A m l) (UB o A m k l) (UA o A m l + uE o A m) (UC o A m k l) y) = Y1 o A k i l j m := by
    simp only [Y1, Y1G_eq]; split_ifs with H
    --> H : l ≤ i  ⊢ … = Y1T o A k i l j m
    · rw [Y1T, if_pos ⟨H, hj, hm⟩, ww_ov (h.upos' hA hj _) (h.upos' hA hm _)]
    --> H : ¬l ≤ i  ⊢ … = Y1T o A k l i m j
    · rw [Y1T, if_pos ⟨by omega, hm, hj⟩, ← ww_ov (h.upos' hA hm _) (h.upos' hA hj _)]; congr 1; ext; /-> x✝ : ℝ  ⊢ UW o A j k i * pr (fnn o i) (UH o A j i) (UB o A j k i) (UA o A j i + uE o A j) (UC o A j k i) x✝ * (UW o A m k l * pr (fnn o l) (UH o A m l) (UB o A m k l) (UA o A m l + uE o A m) (UC o A m k l) x✝) = UW o A m k l * pr (fnn o l) (UH o A m l) (UB o A m k l) (UA o A m l + uE o A m) (UC o A m k l) x✝ * (UW o A j k i * pr (fnn o i) (UH o A j i) (UB o A j k i) (UA o A j i + uE o A j) (UC o A j k i) x✝) -/ exact mul_comm ..
  simp only [U3', if_pos hj, if_pos hm, U3, ip_t3, k]
end B2
end W
end
end

-- Module Core
def Core.Facts : Prop :=
  (∀ «o» : ℕ, «o» < (2 : ℕ) → (∀ «A» : ℕ, «A» < (3 : ℕ) → ((«A» < (Numerics.«nM» «o» (0 : ℕ))) ∧ ((0 : ℝ) ≤ (Numerics.«cF» «o» «A»))))) ∧
  (∀ «o» : ℕ, «o» < (2 : ℕ) → (∀ «A» : ℕ, «A» < (3 : ℕ) → (∀ «i» : ℕ, «i» < (4 : ℕ) → ((0 : ℝ) < (Numerics.«cpar» «o» «A» «i»))))) ∧
  … (the rest restates the numerics in Lean)
section
noncomputable section
namespace W
open QM Finset Numerics
open Real (exp)
variable {o s a b A : ℕ}

theorem Meh_mul (t a c t' a' c' A x y) : Meh t a c A x y * Meh t' a' c' A x y = Meh (t + t') (a + a') (c + c') A x y := by
  simp only [Meh, gs, ← Real.exp_add]; congr 1; /-> ⊢ -t * ‖x - y‖ ^ 2 + -a * ‖x - A‖ ^ 2 + -c * ‖y - A‖ ^ 2 + (-t' * ‖x - y‖ ^ 2 + -a' * ‖x - A‖ ^ 2 + -c' * ‖y - A‖ ^ 2) = -(t + t') * ‖x - y‖ ^ 2 + -(a + a') * ‖x - A‖ ^ 2 + -(c + c') * ‖y - A‖ ^ 2 -/ ring
theorem int_gs (a : ℝ) (A) : ∫ x, gs a A x = √(PI / a) ^ 3 := by
  rw [gs_t3', t3_int]; simp only [integral_sub_right_eq_self (fun x => exp (-a * x ^ 2)), integral_gaussian, PI]; /-> ⊢ √(Real.pi / a) * √(Real.pi / a) * √(Real.pi / a) = √(Real.pi / a) ^ 3 -/ ring
theorem int_Meh {t a : ℝ} (ht : 0 < t) (ha : 0 < a) (c A) : ∫ y, ∫ x, Meh t a c A x y = g6 t a c := by
  have e (x y) : Meh t a c A x y = gs (a + t) (pt fun k => gp a (co3 A k) t (co3 y k)) x * gs (a * t / (a + t) + c) A y := by
    simp only [Meh, gs, ← Real.exp_add, nsq, PiLp.sub_apply, pt_0, pt_1, pt_2, co3_0, co3_1, co3_2, gp]; congr 1; field_simp; ring
  simp only [e, integral_mul_const, int_gs, integral_const_mul, g6, mul_pow]
theorem int_lc {n} {c : ℕ → ℝ} {t : ℕ → Space → Space → ℝ} (h : ∀ i < n, R2 (t i)) :
    ∫ y, ∫ x, ∑ i ∈ range n, c i * t i x y = ∑ i ∈ range n, c i * ∫ y, ∫ x, t i x y := by
  have k {t} (h : R2 t) : ∫ z : Config 2, t (z 0) (z 1) = ∫ y, ∫ x, t x y := (integral_two_particles h.conf.integrable).2
  rw [← k (R2.lc h), integral_finsetSum _ fun i hi => (h i (mem_range.1 hi)).conf.integrable.const_mul _]
  --> ⊢ ∑ i ∈ range n, ∫ (a : Config 2), c i * t i (a 0) (a 1) = …
  exact sum_rc fun i hi => by rw [integral_const_mul, k (h i hi)]
theorem dbl {n} (w t a c : ℕ → ℕ → ℝ) (A) (h : ∀ i < n, ∀ j < n, 0 < t i j ∧ 0 < a i j ∧ 0 < c i j) :
    R2 (fun x y => ∑ i ∈ range n, ∑ j ∈ range n, w i j * Meh (t i j) (a i j) (c i j) A x y) ∧
    ∫ y, ∫ x, ∑ i ∈ range n, ∑ j ∈ range n, w i j * Meh (t i j) (a i j) (c i j) A x y = ∑ i ∈ range n, ∑ j ∈ range n, w i j * g6 (t i j) (a i j) (c i j) := by
  have r (i hi j hj) := r2_Meh (h i hi j hj).1 (h i hi j hj).2.1 (h i hi j hj).2.2 A
  --> r : ∀ i < n, ∀ j < n, R2 (Meh (t i j) (a i j) (c i j) A)
  have p := R2.lc (c := fun _ => 1) fun i hi => R2.lc (c := w i) (r i hi)
  --> p : R2 fun x y => ∑ i ∈ range n, 1 * ∑ i_1 ∈ range n, w i i_1 * Meh (t i i_1) (a i i_1) (c i i_1) A x y
  have q := int_lc (c := fun _ => 1) fun i hi => R2.lc (c := w i) (r i hi)
  --> q : ∫ (y : Space) (x : Space), ∑ i ∈ range n, 1 * ∑ i_1 ∈ range n, w i i_1 * Meh (t i i_1) (a i i_1) (c i i_1) A x y = ∑ i ∈ range n, 1 * ∫ (y : Space) (x : Space), ∑ i_1 ∈ range n, w i i_1 * Meh (t i i_1) (a i i_1) (c i i_1) A x y
  simp only [one_mul] at p q
  --> p : R2 fun x y => ∑ x_1 ∈ range n, ∑ i ∈ range n, w x_1 i * Meh (t x_1 i) (a x_1 i) (c x_1 i) A x y
  --> q : ∫ (y : Space) (x : Space), ∑ x_1 ∈ range n, ∑ i ∈ range n, w x_1 i * Meh (t x_1 i) (a x_1 i) (c x_1 i) A x y = ∑ x ∈ range n, ∫ (y : Space) (x_1 : Space), ∑ i ∈ range n, w x i * Meh (t x i) (a x i) (c x i) A x_1 y
  exact ⟨p, q.trans (sum_rc fun i hi => (int_lc (r i hi)).trans (sum_rc fun j hj => by rw [int_Meh (h i hi j hj).1 (h i hi j hj).2.1]))⟩

def VD (o A : ℕ) (x y : Space) : ℝ := ∑ b ∈ range (nW o), cD o A b * Meh (ta o b) (alp o) (alp o) (NU o A) x y
def msq (s a A : ℕ) : ℝ := if s = 0 ∧ a = A then 0 else 1
theorem msq_def (s a A : ℕ) : (if s = 0 ∧ a = A then (0 : ℝ) else 1) = msq s a A := rfl
def Uz (o A s a : ℕ) : Fn := fun x => Uy o A s a x + 1 * lc (nM o s) (cT o A s a) (Ch o s) x

structure B3 (o : ℕ) : Prop extends B2 o where
  core : Core.Facts
namespace B3
variable (h : B3 o) (hA : A < 3) (S : St)
include h hA
theorem AM : A < nM o 0 := (h.core.1 o h.ho A hA).1
theorem n1 : ip (Ch o 0 A) (Ch o 0 A) = 1 := by rw [h.orth zero_lt_two (h.AM hA) (h.AM hA), if_pos rfl]
theorem r2_VD : R2 (VD o A) := R2.lc fun _ hb => r2_Meh (h.tay hA hb).2.1 (h.mats.1 o h.ho).2.2 (h.mats.1 o h.ho).2.2 _

theorem tail : S.Bd (fun u => -pot (fun x => cpar o A 0 ^ 2 * gs (2 * cpar o A 1) (NU o A) x) (Go o u) (Go o u))
    (S.pair (VD o A) - ∑ s ∈ range 2, ∑ a ∈ range (nM o s), S.SS (Ch o 0 A) (Ch o s a) (Uy o A s a) +
      cB o A / 2 * S.SS (Ch o 0 A) (Ch o 0 A) (Ch o 0 A) + cN o A / 2 + 1 / 1000000) := by
  obtain ⟨_, f2, f3, f4, _⟩ := h.core
  --> left✝ : ∀ o < 2, ∀ A < 3, A < nM o 0 ∧ 0 ≤ cF o A;  f2 : ∀ o < 2, ∀ A < 3, ∀ i < 4, 0 < cpar o A i
  --> f3 : ∀ o < 2, ∀ A < 3, ∀ b < nW o, 0 ≤ cD o A b
  --> f4 : ∀ o < 2, ∀ A < 3, ∀ j < nU o A, cpar o A 1 < uE o A j
  have c0 := f2 o h.ho A hA 0 (by simp)
  --> c0 : 0 < cpar o A 0
  have c1 := f2 o h.ho A hA 1 (by simp)
  --> c1 : 0 < cpar o A 1
  have p (j) (hj : j < nU o A) := h.upos hA hj
  --> p : ∀ j < nU o A, 0 < uT o A j ∧ 0 < uE o A j
  have q (j hj) := sub_pos.2 (f4 o h.ho A hA j hj)
  --> q : ∀ j < nU o A, 0 < uE o A j - cpar o A 1
  have ub' := h.mats.2.2.2.2.1 o h.ho A hA
  --> ub' : ∀ j < nU o A, ub o A j < nW o ∧ 0 < ue o A j
  obtain ⟨rB, iB⟩ := dbl (n := nU o A) (fun j l => if ub o A j = ub o A l then uC o A j * ux o A l else 0) (fun j _ => uT o A j)
    (fun j l => uE o A j + ue o A l) (fun j l => uE o A j + ue o A l) (NU o A) fun j hj l hl =>
    ⟨(p j hj).1, add_pos (p j hj).2 (ub' l hl).2, add_pos (p j hj).2 (ub' l hl).2⟩
  --> rB : R2 fun x y => ∑ i ∈ range (nU o A), ∑ j ∈ range (nU o A), (if ub o A i = ub o A j then uC o A i * ux o A j else 0) * Meh (uT o A i) (uE o A i + ue o A j) (uE o A i + ue o A j) (NU o A) x y
  --> iB : ∫ (y : Space) (x : Space), ∑ i ∈ range (nU o A), ∑ j ∈ range (nU o A), (if ub o A i = ub o A j then uC o A i * ux o A j else 0) * Meh (uT o A i) (uE o A i + ue o A j) (uE o A i + ue o A j) (NU o A) x y = ∑ i ∈ range (nU o A), ∑ j ∈ range (nU o A), (if ub o A i = ub o A j then uC o A i * ux o A j else 0) * g6 (uT o A i) (uE o A i + ue o A j) (uE o A i + ue o A j)
  obtain ⟨_, iN⟩ := dbl (n := nU o A) (fun j l => uC o A j / cpar o A 0 * (uC o A l / cpar o A 0)) (fun j l => uT o A j + uT o A l)
    (fun j l => uE o A j - cpar o A 1 + (uE o A l - cpar o A 1)) (fun j l => uE o A j + uE o A l) (NU o A) fun j hj l hl =>
    ⟨add_pos (p j hj).1 (p l hl).1, add_pos (q j hj) (q l hl), add_pos (p j hj).2 (p l hl).2⟩
  --> left✝ : R2 fun x y => ∑ i ∈ range (nU o A), ∑ j ∈ range (nU o A), uC o A i / cpar o A 0 * (uC o A j / cpar o A 0) * Meh (uT o A i + uT o A j) (uE o A i - cpar o A 1 + (uE o A j - cpar o A 1)) (uE o A i + uE o A j) (NU o A) x y
  have := S.tail (tCh o 0 A).rapid (h.n1 hA) (I := (range 2).sigma fun s => range (nM o s)) (χ := fun a => Ch o a.1 a.2) (κ := fun a => Cb o a.1 a.2) (fun _ => (tCh ..).rapid) (fun _ => (tCb ..).rapid)
    (R2.lc (c := fun j => uC o A j / cpar o A 0) fun j hj => r2_Meh (p j hj).1 (q j hj) (p j hj).2 (NU o A))
    ((trial_gs c1 (NU o A)).rapid.const_mul (cpar o A 0)) (h.r2_UK hA) (fun x y => ?_) (h.r2_VD hA) rB
    (fun x y => sum_rc fun j _ => by rw [Meh, Meh, gs_comm]; ring) fun x y c w => ?_
  · rw [iB] at this
    simp only [sq (Finset.sum _ _), sum_mul_sum, mul_mul_mul_comm _ (Meh _ _ _ _ _ _), Meh_mul, iN, h.Uy_eq hA, sum_sigma] at this
    refine this.mono (fun u _ => le_of_eq ?_) le_rfl
    --> u : Space → ℝ;  x✝ : Test u
    --> ⊢ … = -pot (fun x => (cpar o A 0 * gs (cpar o A 1) (NU o A) x) ^ 2) (obl ((range 2).sigma fun s => range (nM o s)) (fun a => Ch o a.fst a.snd) (fun a => Cb o a.fst a.snd) u) (obl ((range 2).sigma fun s => range (nM o s)) (fun a => Ch o a.fst a.snd) (fun a => Cb o a.fst a.snd) u)
    have e : obl ((range 2).sigma fun s => range (nM o s)) (fun a => Ch o a.1 a.2) (fun a => Cb o a.1 a.2) u = Go o u := by
      ext x; simp only [obl, sum_sigma, sum2]; /-> x : Space  ⊢ u x - (∑ x_1 ∈ range (nM o 0), ip (Ch o 0 x_1) u * Cb o 0 x_1 x + ∑ x_1 ∈ range (nM o 1), ip (Ch o 1 x_1) u * Cb o 1 x_1 x) = Go o u x -/ rfl
    rw [e]; congr 2; ext x; rw [mul_pow, gs, gs, ← Real.exp_nat_mul]; congr 2; /-> x : Space  ⊢ -(2 * cpar o A 1) * ‖x - NU o A‖ ^ 2 = ↑2 * (-cpar o A 1 * ‖x - NU o A‖ ^ 2) -/ ring
  --> x y : Space
  --> ⊢ UK o A x y = cpar o A 0 * gs (cpar o A 1) (NU o A) x * ∑ i ∈ range (nU o A), uC o A i / cpar o A 0 * Meh (uT o A i) (uE o A i - cpar o A 1) (uE o A i) (NU o A) x y
  · rw [mul_sum]; refine sum_rc fun j _ => ?_
    --> j : ℕ;  x✝ : j < nU o A
    --> ⊢ uC o A j * Meh (uT o A j) (uE o A j) (uE o A j) (NU o A) x y = … * (uC o A j / cpar o A 0 * Meh (uT o A j) (uE o A j - cpar o A 1) (uE o A j) (NU o A) x y)
    have : gs (uE o A j) (NU o A) x = gs (cpar o A 1) (NU o A) x * gs (uE o A j - cpar o A 1) (NU o A) x := by
      simp only [gs, ← Real.exp_add]; congr 1; /-> ⊢ -uE o A j * ‖x - NU o A‖ ^ 2 = -cpar o A 1 * ‖x - NU o A‖ ^ 2 + -(uE o A j - cpar o A 1) * ‖x - NU o A‖ ^ 2 -/ ring
    rw [Meh, Meh, this]; /-> ⊢ uC o A j * (gs (uT o A j) y x * (gs (cpar o A 1) (NU o A) x * gs (uE o A j - cpar o A 1) (NU o A) x) * gs (uE o A j) (NU o A) y) = … * (uC o A j / cpar o A 0 * (gs (uT o A j) y x * gs (uE o A j - cpar o A 1) (NU o A) x * gs (uE o A j) (NU o A) y)) -/ field_simp
  --> x y : Space;  c w : ℝ
  --> ⊢ 2 * c * (UK o A x y * w) ≤ c ^ 2 * ∑ i ∈ range (nU o A), ∑ j ∈ range (nU o A), (if ub o A i = ub o A j then uC o A i * ux o A j else 0) * Meh (uT o A i) (uE o A i + ue o A j) (uE o A i + ue o A j) (NU o A) x y + VD o A x y * w ^ 2
  · obtain ⟨F, hF⟩ : ∃ F : ℕ → ℝ, ∀ j, F j = ux o A j * Meh 0 (ue o A j) (ue o A j) (NU o A) x y := ⟨_, fun _ => rfl⟩
    obtain ⟨V, hV⟩ : ∃ F : ℕ → ℝ, ∀ b, F b = cD o A b * Meh (ta o b) (alp o) (alp o) (NU o A) x y := ⟨_, fun _ => rfl⟩
    have e (j) : uC o A j * Meh (uT o A j) (uE o A j) (uE o A j) (NU o A) x y = F j * V (ub o A j) := by
      rw [hF, hV, mul_mul_mul_comm, Meh_mul, zero_add]; /-> ⊢ … = ux o A j * cD o A (ub o A j) * Meh (ta o (ub o A j)) (ue o A j + alp o) (ue o A j + alp o) (NU o A) x y -/ rfl
    have g (G : ℕ → ℝ) : ∑ j ∈ range (nU o A), F j * G (ub o A j) = ∑ b ∈ range (nW o), (∑ l ∈ range (nU o A), if b = ub o A l then F l else 0) * G b := by
      simp only [sum_mul]; rw [sum_comm]; /-> ⊢ … = ∑ y ∈ range (nU o A), ∑ x ∈ range (nW o), (if x = ub o A y then F y else 0) * G x -/ exact sum_rc fun j hj => by simp [(ub' j hj).1]
    have e' (j l) : (if ub o A j = ub o A l then uC o A j * ux o A l else 0) * Meh (uT o A j) (uE o A j + ue o A l) (uE o A j + ue o A l) (NU o A) x y =
        F j * (V (ub o A j) * if ub o A j = ub o A l then F l else 0) := by
      split_ifs
      --> h✝ : ub o A j = ub o A l  ⊢ uC o A j * ux o A l * … = F j * (V (ub o A j) * F l)
      · rw [← mul_assoc, ← e, hF, mul_mul_mul_comm, Meh_mul, add_zero]
      --> h✝ : ¬ub o A j = ub o A l
      --> ⊢ 0 * Meh (uT o A j) (uE o A j + ue o A l) (uE o A j + ue o A l) (NU o A) x y = F j * (V (ub o A j) * 0)
      · simp
    simp only [UK, VD, e, e', ← mul_sum, ← hV]
    --> ⊢ 2 * c * ((∑ x ∈ range (nU o A), F x * V (ub o A x)) * w) ≤ c ^ 2 * ∑ x ∈ range (nU o A), F x * (V (ub o A x) * ∑ i ∈ range (nU o A), if ub o A x = ub o A i then F i else 0) + (∑ x ∈ range (nW o), V x) * w ^ 2
    rw [g V, g fun b => V b * ∑ l ∈ range (nU o A), if b = ub o A l then F l else 0]
    --> ⊢ 2 * c * ((∑ b ∈ range (nW o), (∑ l ∈ range (nU o A), if b = ub o A l then F l else 0) * V b) * w) ≤ c ^ 2 * ∑ b ∈ range (nW o), (∑ l ∈ range (nU o A), if b = ub o A l then F l else 0) * (V b * ∑ l ∈ range (nU o A), if b = ub o A l then F l else 0) + (∑ x ∈ range (nW o), V x) * w ^ 2
    simp only [sum_mul (range (nW o)), mul_sum (range (nW o)), ← sum_add_distrib]
    --> ⊢ ∑ i ∈ range (nW o), 2 * c * ((∑ l ∈ range (nU o A), if i = ub o A l then F l else 0) * V i * w) ≤ ∑ x ∈ range (nW o), (c ^ 2 * ((∑ l ∈ range (nU o A), if x = ub o A l then F l else 0) * (V x * ∑ l ∈ range (nU o A), if x = ub o A l then F l else 0)) + V x * w ^ 2)
    refine sum_rle fun b hb => ?_
    --> b : ℕ;  hb : b < nW o
    --> ⊢ 2 * c * ((∑ l ∈ range (nU o A), if b = ub o A l then F l else 0) * V b * w) ≤ c ^ 2 * ((∑ l ∈ range (nU o A), if b = ub o A l then F l else 0) * (V b * ∑ l ∈ range (nU o A), if b = ub o A l then F l else 0)) + V b * w ^ 2
    have : 0 ≤ V b := by rw [hV]; /-> ⊢ 0 ≤ cD o A b * Meh (ta o b) (alp o) (alp o) (NU o A) x y -/ exact mul_nonneg (f3 o h.ho A hA b hb) (by unfold Meh gs; /-> ⊢ 0 ≤ exp (-ta o b * ‖x - y‖ ^ 2) * exp (-alp o * ‖x - NU o A‖ ^ 2) * exp (-alp o * ‖y - NU o A‖ ^ 2) -/ positivity)
    linarith [mul_nonneg this (sq_nonneg (c * (∑ l ∈ range (nU o A), if b = ub o A l then F l else 0) - w))]

theorem rows (hs : s < 2) : -(∑ a ∈ range (nM o s), ∑ b ∈ range (nM o s), cZ o A s (max a b) (min a b) *
    (msq s a A * msq s b A * (XO o (6 + A) s a b + cV o A s a b + cV o A s b a))) / 2 -
    ∑ a ∈ range (nM o s), ∑ b ∈ range (nM o s), cP o A s (max a b) (min a b) * (msq s a A * msq s b A) * S.γ (Ch o s a) (Ch o s b) -
    (2 - S.γ (Ch o 0 A) (Ch o 0 A)) * ∑ a ∈ range (nM o s), cH o A s (max a a) (min a a) * msq s a A ≤
    ∑ a ∈ range (nM o s), msq s a A * S.SS (Ch o 0 A) (Ch o s a) (Uz o A s a) := by
  obtain ⟨p1, p2, p3, p4⟩ := h.core.2.2.2.2.1 o h.ho A hA s hs
  --> p1 : psd (nM o s) fun a b => cZ o A s (max a b) (min a b)
  --> p2 : psd (nM o s) fun a b => cP o A s (max a b) (min a b)
  --> p3 : psd (nM o s) fun a b => cH o A s (max a b) (min a b)
  --> p4 : psd (nM o s + nM o s) fun i j => if i < nM o s then if j < nM o s then cZ o A s (max i j) (min i j) else if j = nM o s + i then 2 else 0 else if j < nM o s then 0 else cP o A s (max (i - nM o s) (j - nM o s)) (min (i - nM o s) (j - nM o s)) + cH o A s (max (i - nM o s) (j - nM o s)) (min (i - nM o s) (j - nM o s))
  have tl (a) : Trial (lc (nM o s) (cT o A s a) (Ch o s)) := trial_lc (tCh _ _)
  have tz (a) : Trial (Uz o A s a) := (h.tUy hA s a).add ((tl a).const_mul _)
  have mm (a) : msq s a A * msq s a A = msq s a A := by unfold msq; /-> ⊢ ((if s = 0 ∧ a = A then 0 else 1) * if s = 0 ∧ a = A then 0 else 1) = if s = 0 ∧ a = A then 0 else 1 -/ split_ifs <;> simp
  refine le_trans (le_of_eq ?_) ((S.SS_rows (tCh o 0 A).rapid (h.n1 hA) (fun a => (tCh o s a).const_mul (msq s a A))
    (fun a => (tz a).const_mul (msq s a A)) (fun a ha => ?_) p1 p2 p3 p4).trans_eq (sum_rc fun a _ => ?_))
  · refine congrArg₂ _ (congrArg₂ _ (congrArg (- · / 2) (sum_rc fun a ha => sum_rc fun b hb => congrArg _ ?_)) (sum_rc fun a _ => sum_rc fun b _ => ?_))
      (congrArg _ (sum_rc fun a ha => ?_))
    --> a : ℕ;  ha : a < nM o s;  b : ℕ;  hb : b < nM o s
    --> ⊢ msq s a A * msq s b A * … = ip (fun x => msq s a A * Uz o A s a x) fun x => msq s b A * Uz o A s b x
    · rw [ip_smul, ip_smul', mul_assoc]; congr 2
      --> ⊢ XO o (6 + A) s a b + cV o A s a b + cV o A s b a = ip (Uz o A s a) (Uz o A s b)
      unfold Uz; simp only [one_mul]
      --> ⊢ … = ip (fun x => Uy o A s a x + lc (nM o s) (cT o A s a) (Ch o s) x) fun x => Uy o A s b x + lc (nM o s) (cT o A s b) (Ch o s) x
      rw [ip_add (h.tUy hA _ _).rapid (tl _).rapid ((h.tUy hA _ _).add (tl _)).rapid, ip_add' (h.tUy hA _ _).rapid (tl _).rapid (h.tUy hA _ _).rapid,
        ip_add' (h.tUy hA _ _).rapid (tl _).rapid (tl _).rapid, h.ip_lcCh hs le_rfl le_rfl, ← h.XO6 hA ha hb, ip_comm (Uy _ _ _ _),
        bil_ip.lin _ _ _ _ (tCh _ _) (h.tUy hA _ _), bil_ip.lin _ _ _ _ (tCh _ _) (h.tUy hA _ _), cV, cV, if_pos ⟨ha, hb⟩, if_pos ⟨hb, ha⟩]
      --> ⊢ XO o (6 + A) s a b + ∑ c ∈ range (nM o s), cT o A s a c * cU o A s b c + ∑ c ∈ range (nM o s), cT o A s b c * cU o A s a c = XO o (6 + A) s a b + ∑ i ∈ range (nM o s), cT o A s b i * ip (Ch o s i) (Uy o A s a) + (∑ i ∈ range (nM o s), cT o A s a i * ip (Ch o s i) (Uy o A s b) + ∑ a_1 ∈ range (nM o s), cT o A s a a_1 * cT o A s b a_1)
      simp only [add_assoc, ← sum_add_distrib]; congr 1
      --> ⊢ ∑ x ∈ range (nM o s), (cT o A s a x * cU o A s b x + cT o A s b x * cU o A s a x) = ∑ x ∈ range (nM o s), (cT o A s b x * ip (Ch o s x) (Uy o A s a) + (cT o A s a x * ip (Ch o s x) (Uy o A s b) + cT o A s a x * cT o A s b x))
      exact sum_rc fun c hc => by rw [← h.XO3 hA hc ha, ← h.XO3 hA hc hb, cU, cU]; /-> c : ℕ;  hc : c < nM o s  ⊢ cT o A s a c * (UO o A s c b + cT o A s b c / 2) + cT o A s b c * (UO o A s c a + cT o A s a c / 2) = cT o A s b c * UO o A s c a + (cT o A s a c * UO o A s c b + cT o A s a c * cT o A s b c) -/ ring
    --> a : ℕ;  x✝¹ : a < nM o s;  b : ℕ;  x✝ : b < nM o s
    --> ⊢ … = cP o A s (max a b) (min a b) * S.γ (fun x => msq s a A * Ch o s a x) fun x => msq s b A * Ch o s b x
    · have d (t) (c : ℝ) (a) : Fock.destroy t (fun x => c * Ch o s a x) S.Ψ = c • Fock.destroy t (Ch o s a) S.Ψ := by
        simpa using Fock.destroy_sum t S.Ψ (I := range 1) (F := fun _ => Ch o s a) (fun _ _ => (tCh ..).rapid) fun _ => c
      simp only [St.γ, St.γs, d, real_inner_smul_left, real_inner_smul_right]; /-> ⊢ … * (inner ℝ ((Fock.destroy 0 (Ch o s a)) S.Ψ) ((Fock.destroy 0 (Ch o s b)) S.Ψ) + inner ℝ ((Fock.destroy 1 (Ch o s a)) S.Ψ) ((Fock.destroy 1 (Ch o s b)) S.Ψ)) = cP o A s (max a b) (min a b) * (msq s b A * (msq s a A * inner ℝ ((Fock.destroy 0 (Ch o s a)) S.Ψ) ((Fock.destroy 0 (Ch o s b)) S.Ψ)) + msq s b A * (msq s a A * inner ℝ ((Fock.destroy 1 (Ch o s a)) S.Ψ) ((Fock.destroy 1 (Ch o s b)) S.Ψ))) -/ ring
    --> a : ℕ;  ha : a < nM o s
    --> ⊢ … = ∑ b ∈ range (nM o s), cH o A s (max a b) (min a b) * ip (fun x => msq s a A * Ch o s a x) fun x => msq s b A * Ch o s b x
    · rw [sum_rc fun b hb => by rw [ip_smul, ip_smul', h.orth hs ha hb]]; /-> ⊢ … = ∑ i ∈ range (nM o s), cH o A s (max a i) (min a i) * (msq s a A * (msq s i A * if a = i then 1 else 0)) -/ simp [ha, mm]
  --> a : ℕ;  ha : a < nM o s  ⊢ ip (fun x => msq s a A * Ch o s a x) (Ch o 0 A) = 0
  · rw [ip_smul]
    --> ⊢ msq s a A * ip (Ch o s a) (Ch o 0 A) = 0
    interval_cases s
    --> hs : 0 < 2;  p1 : psd (nM o 0) fun a b => cZ o A 0 (max a b) (min a b)
    --> p2 : psd (nM o 0) fun a b => cP o A 0 (max a b) (min a b)
    --> p3 : psd (nM o 0) fun a b => cH o A 0 (max a b) (min a b)
    --> p4 : psd (nM o 0 + nM o 0) fun i j => if i < nM o 0 then if j < nM o 0 then cZ o A 0 (max i j) (min i j) else if j = nM o 0 + i then 2 else 0 else if j < nM o 0 then 0 else cP o A 0 (max (i - nM o 0) (j - nM o 0)) (min (i - nM o 0) (j - nM o 0)) + cH o A 0 (max (i - nM o 0) (j - nM o 0)) (min (i - nM o 0) (j - nM o 0))
    --> tl : ∀ (a : ℕ), Trial (lc (nM o 0) (cT o A 0 a) (Ch o 0));  tz : ∀ (a : ℕ), Trial (Uz o A 0 a)
    --> mm : ∀ (a : ℕ), msq 0 a A * msq 0 a A = msq 0 a A;  ha : a < nM o 0
    --> ⊢ msq 0 a A * ip (Ch o 0 a) (Ch o 0 A) = 0
    · rw [h.orth hs ha (h.AM hA), msq]; /-> ⊢ ((if 0 = 0 ∧ a = A then 0 else 1) * if a = A then 1 else 0) = 0 -/ split_ifs <;> simp_all
    --> hs : 1 < 2;  p1 : psd (nM o 1) fun a b => cZ o A 1 (max a b) (min a b)
    --> p2 : psd (nM o 1) fun a b => cP o A 1 (max a b) (min a b)
    --> p3 : psd (nM o 1) fun a b => cH o A 1 (max a b) (min a b)
    --> p4 : psd (nM o 1 + nM o 1) fun i j => if i < nM o 1 then if j < nM o 1 then cZ o A 1 (max i j) (min i j) else if j = nM o 1 + i then 2 else 0 else if j < nM o 1 then 0 else cP o A 1 (max (i - nM o 1) (j - nM o 1)) (min (i - nM o 1) (j - nM o 1)) + cH o A 1 (max (i - nM o 1) (j - nM o 1)) (min (i - nM o 1) (j - nM o 1))
    --> tl : ∀ (a : ℕ), Trial (lc (nM o 1) (cT o A 1 a) (Ch o 1));  tz : ∀ (a : ℕ), Trial (Uz o A 1 a)
    --> mm : ∀ (a : ℕ), msq 1 a A * msq 1 a A = msq 1 a A;  ha : a < nM o 1
    --> ⊢ msq 1 a A * ip (Ch o 1 a) (Ch o 0 A) = 0
    · rw [(h.pCh hs a).ip (h.pCh zero_lt_two A) rfl, mul_zero]
  --> a : ℕ;  x✝ : a < nM o s
  --> ⊢ (S.SS (Ch o 0 A) (fun x => msq s a A * Ch o s a x) fun x => msq s a A * Uz o A s a x) = …
  · have B := S.bil_SS (Ch o 0 A)
    --> B : Bil (S.SS (Ch o 0 A))
    rw [B.smul _ (tCh ..) ((tz a).const_mul _), B.symm _ _ (tCh ..) ((tz a).const_mul _), B.smul _ (tz a) (tCh ..), ← mul_assoc, mm, B.symm _ _ (tz a) (tCh ..)]

theorem pairBd : S.Bd (fun u => ∑ s ∈ range 2, quad (nM o s) (cM o A s) (cv o u s) -
    pot (fun x => cpar o A 0 ^ 2 * gs (2 * cpar o A 1) (NU o A) x) (Go o u) (Go o u)) (S.pair (VD o A) - cE o A) := by
  have av : S.Ave (fun u => ∑ s ∈ range 2, quad (nM o s) (cM o A s) (cv o u s))
      (∑ s ∈ range 2, ∑ a ∈ range (nM o s), ∑ b ∈ range (nM o s), cM o A s a b * S.γ (Ch o s a) (Ch o s b)) :=
    .sum _ fun s => .sum _ fun a => .sum _ fun b => ((S.ave_γ (tCh o s a).rapid (tCh o s b).rapid).mul _).congr (fun u => by rw [cv, cv]; ring) rfl
  refine (av.bd.add (h.tail hA S)).mono (fun _ _ => (sub_eq_add_neg _ _).le) ?_
  --> ⊢ ∑ s ∈ range 2, ∑ a ∈ range (nM o s), ∑ b ∈ range (nM o s), cM o A s a b * S.γ (Ch o s a) (Ch o s b) + (S.pair (VD o A) - ∑ s ∈ range 2, ∑ a ∈ range (nM o s), S.SS (Ch o 0 A) (Ch o s a) (Uy o A s a) + cB o A / 2 * S.SS (Ch o 0 A) (Ch o 0 A) (Ch o 0 A) + cN o A / 2 + 1 / 1000000) ≤ S.pair (VD o A) - cE o A
  have B := S.bil_SS (Ch o 0 A)
  --> B : Bil (S.SS (Ch o 0 A))
  have AM := h.AM hA
  --> AM : A < nM o 0
  have rφ := (tCh o 0 A).rapid
  --> rφ : Rapid (Ch o 0 A)
  have tl (s c) : Trial (lc (nM o s) c (Ch o s)) := trial_lc (tCh _ _)
  have ex (s a) (l : ℝ) (c) : S.SS (Ch o 0 A) (fun x => Uy o A s a x + l * lc (nM o s) c (Ch o s) x) (Ch o s a) =
      S.SS (Ch o 0 A) (Ch o s a) (Uy o A s a) + l * ∑ b ∈ range (nM o s), c b * S.SS (Ch o 0 A) (Ch o s b) (Ch o s a) := by
    rw [B.add l (h.tUy hA _ _) (tl _ _) (tCh ..), B.lin _ _ _ _ (tCh _ _) (tCh ..), B.symm _ _ (h.tUy hA _ _) (tCh ..)]
  have ez (s a) : S.SS (Ch o 0 A) (Ch o s a) (Uz o A s a) = _ := (B.symm _ _ (tCh ..) ((h.tUy hA s a).add ((tl _ _).const_mul _))).trans (ex s a 1 (cT o A s a))
  --> ez : ∀ (s a : ℕ), S.SS (Ch o 0 A) (Ch o s a) (Uz o A s a) = S.SS (Ch o 0 A) (Ch o s a) (Uy o A s a) + 1 * ∑ b ∈ range (nM o s), cT o A s a b * S.SS (Ch o 0 A) (Ch o s b) (Ch o s a)
  have anti (s) : ∑ a ∈ range (nM o s), S.SS (Ch o 0 A) (Ch o s a) (Uz o A s a) = ∑ a ∈ range (nM o s), S.SS (Ch o 0 A) (Ch o s a) (Uy o A s a) := by
    simp only [ez, one_mul, sum_add_distrib, cT, sub_mul, sum_sub_distrib, add_eq_left, sub_eq_zero]
    --> ⊢ ∑ x ∈ range (nM o s), ∑ x_1 ∈ range (nM o s), cAm o A s x x_1 * S.SS (Ch o 0 A) (Ch o s x_1) (Ch o s x) = ∑ x ∈ range (nM o s), ∑ x_1 ∈ range (nM o s), cAm o A s x_1 x * S.SS (Ch o 0 A) (Ch o s x_1) (Ch o s x)
    rw [sum_comm]; /-> ⊢ ∑ y ∈ range (nM o s), ∑ x ∈ range (nM o s), cAm o A s x y * S.SS (Ch o 0 A) (Ch o s y) (Ch o s x) = … -/ exact sum_rc fun _ _ => sum_rc fun _ _ => by rw [B.symm _ _ (tCh ..) (tCh ..)]
  have msk (F : ℕ → ℝ) : ∑ a ∈ range (nM o 0), msq 0 a A * F a = ∑ a ∈ range (nM o 0), F a - F A := by
    rw [← sum_dl AM F, ← sum_sub_distrib]; /-> ⊢ ∑ a ∈ range (nM o 0), msq 0 a A * F a = ∑ x ∈ range (nM o 0), (F x - (if A = x then 1 else 0) * F x) -/ exact sum_rc fun a _ => by by_cases e : a = A; simp [msq, e]; /-> a : ℕ;  x✝ : a < nM o 0;  e : ¬a = A  ⊢ msq 0 a A * F a = F a - (if A = a then 1 else 0) * F a -/ simp [msq, e, Ne.symm e]
  have r0 := h.rows hA S zero_lt_two
  have r1 := (h.rows hA S one_lt_two).trans_eq ((sum_rc fun a _ => by simp [msq]).trans (anti 1))
  rw [msk, anti, ez] at r0
  have u (b) (hb : b < nM o 0) := h.XO3 hA hb AM
  --> u : ∀ b < nM o 0, UO o A 0 b A = ip (Ch o 0 b) (Uy o A 0 A)
  have tout := (h.tUy hA 0 A).add ((tl 0 fun b => UO o A 0 b A).const_mul (-1))
  --> tout : Trial fun x => Uy o A 0 A x + -1 * lc (nM o 0) (fun b => UO o A 0 b A) (Ch o 0) x
  have k1 := S.SS_out rφ (h.n1 hA) tout.rapid (by
    --> ⊢ ip (fun x => Uy o A 0 A x + -1 * lc (nM o 0) (fun b => UO o A 0 b A) (Ch o 0) x) (Ch o 0 A) = 0
    rw [bil_ip.add _ (h.tUy hA _ _) (tl _ _) (tCh ..), ip_comm, ← u A AM, ip_comm, bil_ip.lin' (tCh _ _) (tCh ..),
      sum_rc fun b hb => by rw [h.orth zero_lt_two AM hb], sum_dr AM]; ring) (h.core.2.1 o h.ho A hA 2 (by simp))
  --> k1 : -((cpar o A 2 * ip (fun x => Uy o A 0 A x + -1 * lc (nM o 0) (fun b => UO o A 0 b A) (Ch o 0) x) fun x => Uy o A 0 A x + -1 * lc (nM o 0) (fun b => UO o A 0 b A) (Ch o 0) x) * (2 - S.γ (Ch o 0 A) (Ch o 0 A))) - 1 / (2 * cpar o A 2) ≤ S.SS (Ch o 0 A) (fun x => Uy o A 0 A x + -1 * lc (nM o 0) (fun b => UO o A 0 b A) (Ch o 0) x) (Ch o 0 A)
  rw [ex, bil_ip.sq _ (h.tUy hA _ _) (tl _ _), h.ip_lcCh zero_lt_two le_rfl le_rfl, ← h.XO6 hA AM AM, bil_ip.lin' (tCh _ _) (h.tUy hA _ _),
    sum_rc (a := fun b => _ * ip (Uy o A 0 A) (Ch o 0 b)) fun b hb => by rw [ip_comm, ← u b hb]] at k1
  --> k1 : -(cpar o A 2 * (XO o (6 + A) 0 A A + 2 * -1 * ∑ i ∈ range (nM o 0), UO o A 0 i A * UO o A 0 i A + (-1) ^ 2 * ∑ a ∈ range (nM o 0), UO o A 0 a A * UO o A 0 a A) * (2 - S.γ (Ch o 0 A) (Ch o 0 A))) - 1 / (2 * cpar o A 2) ≤ S.SS (Ch o 0 A) (Ch o 0 A) (Uy o A 0 A) + -1 * ∑ b ∈ range (nM o 0), UO o A 0 b A * S.SS (Ch o 0 A) (Ch o 0 b) (Ch o 0 A)
  have k2 := S.SS_in rφ (h.n1 hA) (lc (nM o 0) (cS o A) (Ch o 0)) (h.core.2.1 o h.ho A hA 3 (by simp))
  --> k2 : S.γ (Ch o 0 A) (lc (nM o 0) (cS o A) (Ch o 0)) - cpar o A 3 * (2 - S.γ (Ch o 0 A) (Ch o 0 A)) - 1 / (4 * cpar o A 3) * S.γ (lc (nM o 0) (cS o A) (Ch o 0)) (lc (nM o 0) (cS o A) (Ch o 0)) ≤ S.SS (Ch o 0 A) (lc (nM o 0) (cS o A) (Ch o 0)) (Ch o 0 A)
  have gl (f) : S.γ f (lc (nM o 0) (cS o A) (Ch o 0)) = ∑ b ∈ range (nM o 0), cS o A b * S.γ f (Ch o 0 b) := by
    unfold St.γ St.γs lc
    --> ⊢ inner ℝ ((Fock.destroy 0 f) S.Ψ) ((Fock.destroy 0 fun x => ∑ i ∈ range (nM o 0), cS o A i * Ch o 0 i x) S.Ψ) + inner ℝ ((Fock.destroy 1 f) S.Ψ) ((Fock.destroy 1 fun x => ∑ i ∈ range (nM o 0), cS o A i * Ch o 0 i x) S.Ψ) = ∑ b ∈ range (nM o 0), cS o A b * (inner ℝ ((Fock.destroy 0 f) S.Ψ) ((Fock.destroy 0 (Ch o 0 b)) S.Ψ) + inner ℝ ((Fock.destroy 1 f) S.Ψ) ((Fock.destroy 1 (Ch o 0 b)) S.Ψ))
    simp only [Fock.destroy_sum _ _ fun _ _ => (tCh ..).rapid, inner_sum, real_inner_smul_right, mul_add, sum_add_distrib]
  rw [gl, gl, B.lin _ _ _ _ (tCh _ _) (tCh ..)] at k2
  --> k2 : ∑ b ∈ range (nM o 0), cS o A b * S.γ (Ch o 0 A) (Ch o 0 b) - … - 1 / (4 * cpar o A 3) * ∑ b ∈ range (nM o 0), cS o A b * S.γ (lc (nM o 0) (cS o A) (Ch o 0)) (Ch o 0 b) ≤ ∑ i ∈ range (nM o 0), cS o A i * S.SS (Ch o 0 A) (Ch o 0 i) (Ch o 0 A)
  simp only [S.γ_comm (lc _ _ _), gl] at k2
  --> k2 : … - 1 / (4 * cpar o A 3) * ∑ x ∈ range (nM o 0), cS o A x * ∑ b ∈ range (nM o 0), cS o A b * S.γ (Ch o 0 x) (Ch o 0 b) ≤ …
  have k3 : ∑ b ∈ range (nM o 0), cS o A b * S.SS (Ch o 0 A) (Ch o 0 b) (Ch o 0 A) =
      ∑ b ∈ range (nM o 0), msq 0 b A * (UO o A 0 b A * S.SS (Ch o 0 A) (Ch o 0 b) (Ch o 0 A) + cT o A 0 A b * S.SS (Ch o 0 A) (Ch o 0 b) (Ch o 0 A)) :=
    sum_rc fun b _ => by rw [cS, msq_def]; /-> b : ℕ;  x✝ : b < nM o 0  ⊢ msq 0 b A * (UO o A 0 b A + cT o A 0 A b) * S.SS (Ch o 0 A) (Ch o 0 b) (Ch o 0 A) = msq 0 b A * (UO o A 0 b A * S.SS (Ch o 0 A) (Ch o 0 b) (Ch o 0 A) + cT o A 0 A b * S.SS (Ch o 0 A) (Ch o 0 b) (Ch o 0 A)) -/ ring
  rw [msk, sum_add_distrib, show cT o A 0 A A = 0 from sub_self _] at k3
  --> k3 : … = ∑ x ∈ range (nM o 0), UO o A 0 x A * S.SS (Ch o 0 A) (Ch o 0 x) (Ch o 0 A) + ∑ x ∈ range (nM o 0), cT o A 0 A x * S.SS (Ch o 0 A) (Ch o 0 x) (Ch o 0 A) - (UO o A 0 A A * S.SS (Ch o 0 A) (Ch o 0 A) (Ch o 0 A) + 0 * S.SS (Ch o 0 A) (Ch o 0 A) (Ch o 0 A))
  have k4 := mul_le_mul_of_nonneg_left (S.SS_self rφ (h.n1 hA)) (h.core.1 o h.ho A hA).2
  --> k4 : cF o A * (2 * (S.γ (Ch o 0 A) (Ch o 0 A) - 1)) ≤ cF o A * S.SS (Ch o 0 A) (Ch o 0 A) (Ch o 0 A)
  have m0 : ∑ a ∈ range (nM o 0), ∑ b ∈ range (nM o 0), cM o A 0 a b * S.γ (Ch o 0 a) (Ch o 0 b) =
      ∑ a ∈ range (nM o 0), ∑ b ∈ range (nM o 0), ((if A = a then 1 else 0) * ((if A = b then 1 else 0) * (cL o A * S.γ (Ch o 0 a) (Ch o 0 b)) + cS o A b * S.γ (Ch o 0 a) (Ch o 0 b)) -
      1 / (4 * cpar o A 3) * (cS o A a * (cS o A b * S.γ (Ch o 0 a) (Ch o 0 b))) - cP o A 0 (max a b) (min a b) * (msq 0 a A * msq 0 b A) * S.γ (Ch o 0 a) (Ch o 0 b)) :=
    sum_rc fun a _ => sum_rc fun b _ => by rw [cM, if_pos rfl, msq_def, msq_def]; simp only [eq_comm (a := A)]; /-> a : ℕ;  x✝¹ : a < nM o 0;  b : ℕ;  x✝ : b < nM o 0  ⊢ (long) -/ ring
  simp only [sum_sub_distrib, ← mul_sum, sum_dl AM, sum_add_distrib] at m0
  --> m0 : … = cL o A * S.γ (Ch o 0 A) (Ch o 0 A) + ∑ x ∈ range (nM o 0), cS o A x * S.γ (Ch o 0 A) (Ch o 0 x) - 1 / (4 * cpar o A 3) * ∑ i ∈ range (nM o 0), cS o A i * ∑ x ∈ range (nM o 0), cS o A x * S.γ (Ch o 0 i) (Ch o 0 x) - ∑ x ∈ range (nM o 0), ∑ x_1 ∈ range (nM o 0), cP o A 0 (max x x_1) (min x x_1) * (msq 0 x A * msq 0 x_1 A) * S.γ (Ch o 0 x) (Ch o 0 x_1)
  have m1 (a b) : cM o A 1 a b = -(cP o A 1 (max a b) (min a b) * (msq 1 a A * msq 1 b A)) := by rw [cM, if_neg one_ne_zero, zero_sub]; /-> ⊢ -(cP o A 1 (max a b) (min a b) * ((if 1 = 0 ∧ a = A then 0 else 1) * if 1 = 0 ∧ b = A then 0 else 1)) = … -/ rfl
  rw [cE]; simp only [msq_def, XO_def]
  --> ⊢ … ≤ S.pair (VD o A) - (cF o A - 2 * cL o A - cN o A / 2 - 1 / (2 * cpar o A 2) - 1 / 1000000 - (∑ s ∈ range 2, ∑ a ∈ range (nM o s), ∑ b ∈ range (nM o s), cZ o A s (max a b) (min a b) * (msq s a A * msq s b A * (XO o (6 + A) s a b + cV o A s a b + cV o A s b a))) / 2)
  simp only [sum2, m0, m1, neg_mul, sum_neg_distrib]
  rw [cL]; simp only [msq_def, XO_def]; simp only [sum2, sq] at k1 ⊢
  --> k1 : -(cpar o A 2 * (… + -1 * -1 * ∑ i ∈ range (nM o 0), UO o A 0 i A * UO o A 0 i A) * (2 - S.γ (Ch o 0 A) (Ch o 0 A))) - 1 / (2 * cpar o A 2) ≤ …
  --> ⊢ (long)
  rw [cF] at k4 ⊢
  --> k4 : (2 * UO o A 0 A A - cB o A) * … ≤ (2 * UO o A 0 A A - cB o A) * …  ⊢ (long)
  linarith
end B3
end W
end
end

-- Module Comm
def Comm.Facts : Prop :=
  (∀ «o» : ℕ, «o» < (2 : ℕ) → (∀ «t» : ℕ, «t» < (2 : ℕ) → (((Numerics.«nt» «o» «t») ≤ (Numerics.«nm» «o» «t»)) ∧ ((Numerics.«nm» «o» «t») ≤ (Numerics.«nM» «o» «t»))))) ∧
  (∀ «o» : ℕ, «o» < (2 : ℕ) → (∀ «s» : ℕ, «s» < (2 : ℕ) → (Numerics.psd (Numerics.«nz» «o») fun «y» «z» … (the rest restates the numerics in Lean)
section
noncomputable section
namespace W
open QM Finset Numerics
variable {o s t a b c p v : ℕ}

def fz (o t z : ℕ) : Fn := lc (nm o t) (fP o t z) (Ch o t)
def hz (o t z : ℕ) : Fn := lc (nM o t) (hP o t z) (Ch o t)
/-- the amplitude from the state `(t, a)` to the low state `p` -/
def kap0 (o t a s v p : ℕ) : ℝ := ∑ z ∈ range (nz o), Cs o s v z * (fP o ((s + t) % 2) z p * hP o t z a)
def kA (o t a s v : ℕ) : Fn := lc (nm o ((s + t) % 2)) (kap0 o t a s v) (Ch o ((s + t) % 2))
def kB (o t p s v : ℕ) : Fn := lc (nM o ((s + t) % 2)) (fun b => kap0 o ((s + t) % 2) b s v p) (Ch o ((s + t) % 2))
def kU (o t p s v : ℕ) : Fn := lc (nM o ((s + t) % 2)) (ut o t p s v) (F3 o ((s + t) % 2))
def GS (o : ℕ) (k : ℕ → ℕ → Fn) : Fn := fun x => ∑ s ∈ range 2, ∑ v ∈ range (nZ o s + nT o s), GG o s v x * k s v x
def kE (o t a s v : ℕ) : Fn := fun x => kA o t a s v x - (if a < nm o t then 1 else 0) * kB o t a s v x - (if a < nt o t then 1 else 0) * kU o t a s v x
@[fun_prop] theorem tkA (o t a s v) : Trial (kA o t a s v) := trial_lc (tCh _ _)
@[fun_prop] theorem tkB (o t a s v) : Trial (kB o t a s v) := trial_lc (tCh _ _)
@[fun_prop] theorem tkU (o t a s v) : Trial (kU o t a s v) := trial_lc (tF3 _ _)
theorem tkE (o t a s v) : Trial (kE o t a s v) := ((tkA ..).sub ((tkB ..).const_mul _)).sub ((tkU ..).const_mul _)
theorem tGS {k : ℕ → ℕ → Fn} (hk : ∀ s v, Trial (k s v)) : Trial (GS o k) :=
  .sum _ fun _ _ => .sum _ fun _ _ => (tGG ..).mul_tempered (hk _ _).tempered
theorem ip_GS {k : ℕ → ℕ → Fn} (hk : ∀ s v, Trial (k s v)) {u : Fn} (hu : Trial u) :
    ip (GS o k) u = ∑ s ∈ range 2, ∑ v ∈ range (nZ o s + nT o s), pot (GG o s v) (k s v) u := by
  have r (s v) := (tGG o s v).rapid.mul_slow (hk s v).slow
  --> r : ∀ (s v : ℕ), Rapid fun x => GG o s v x * k s v x
  unfold GS
  --> ⊢ ip (fun x => ∑ s ∈ range 2, ∑ v ∈ range (nZ o s + nT o s), GG o s v x * k s v x) u = …
  rw [ip_sum (fun _ => .sum _ fun _ _ => r _ _) hu.rapid]; /-> ⊢ ∑ i ∈ range 2, ip (fun x => ∑ i_1 ∈ range (nZ o i + nT o i), GG o i i_1 x * k i i_1 x) u = … -/ simp only [ip_sum (r _) hu.rapid, pot_ip]
def rt (o t p : ℕ) : Fn := GS o (kU o t p)
theorem trt (o t p) : Trial (rt o t p) := tGS (tkU _ _ _)
def mixT (o s : ℕ) (f : ℕ → ℝ) (m : ℕ) : ℝ := if m < nY o s then ∑ v ∈ range (nZ o s), f v * CT o s v m else f (nZ o s + (m - nY o s))
theorem GS_mix (f : ℕ → ℕ → ℕ → ℝ) (x) : GS o (fun s v => lc (nM o ((s + t) % 2)) (f s v) (F3 o ((s + t) % 2))) x =
    ∑ s ∈ range 2, ∑ m ∈ range (nY o s + nT o s), ∑ b ∈ range (nM o ((s + t) % 2)),
      mixT o s (fun v => f s v b) m * (F3 (o + 2) s m x * F3 o ((s + t) % 2) b x) := by
  refine sum_rc fun s _ => ?_
  --> s : ℕ;  x✝ : s < 2  ⊢ ∑ v ∈ range (nZ o s + nT o s), GG o s v x * … s v x = …
  simp only [lc, mul_sum]; rw [sum_comm, sum_comm (s := range (nY o s + _))]
  --> ⊢ ∑ y ∈ range (nM o ((s + t) % 2)), ∑ x_1 ∈ range (nZ o s + nT o s), GG o s x_1 x * (f s x_1 y * F3 o ((s + t) % 2) y x) = ∑ y ∈ range (nM o ((s + t) % 2)), ∑ x_1 ∈ range (nY o s + nT o s), mixT o s (fun v => f s v y) x_1 * (F3 (o + 2) s x_1 x * F3 o ((s + t) % 2) y x)
  refine sum_rc fun b _ => ?_
  --> b : ℕ;  x✝ : b < nM o ((s + t) % 2)
  --> ⊢ ∑ x_1 ∈ range (nZ o s + nT o s), GG o s x_1 x * (f s x_1 b * F3 o ((s + t) % 2) b x) = ∑ x_1 ∈ range (nY o s + nT o s), mixT o s (fun v => f s v b) x_1 * (F3 (o + 2) s x_1 x * F3 o ((s + t) % 2) b x)
  simp only [← mul_assoc, ← sum_mul]; congr 1
  --> ⊢ ∑ i ∈ range (nZ o s + nT o s), GG o s i x * f s i b = ∑ i ∈ range (nY o s + nT o s), mixT o s (fun v => f s v b) i * F3 (o + 2) s i x
  rw [sum_GG fun v G => G x * f s v b, sum_range_add]; congr 1
  --> ⊢ ∑ v ∈ range (nZ o s), lc (nY o s) (CT o s v) (F3 (o + 2) s) x * f s v b = ∑ x_1 ∈ range (nY o s), mixT o s (fun v => f s v b) x_1 * F3 (o + 2) s x_1 x
  · simp only [mul_comm (lc _ _ _ _)]
    --> ⊢ ∑ x_1 ∈ range (nZ o s), f s x_1 b * lc (nY o s) (CT o s x_1) (F3 (o + 2) s) x = …
    exact (sum_assoc _ _ _).trans (sum_rc fun m hm => by rw [mixT, if_pos hm])
  --> ⊢ ∑ v ∈ range (nT o s), F3 (o + 2) s (nY o s + v) x * f s (nZ o s + v) b = ∑ x_1 ∈ range (nT o s), mixT o s (fun v => f s v b) (nY o s + x_1) * F3 (o + 2) s (nY o s + x_1) x
  · simp [mixT, mul_comm]
theorem sum_off (f : ℕ → ℕ) (n : ℕ) (z : f 0 = 0) (m : ∀ a < n, f a ≤ f (a + 1)) (F : ℕ → ℝ) :
    ∑ i ∈ range (f n), F i = ∑ a ∈ range n, ∑ i ∈ range (f (a + 1) - f a), F (f a + i) := by
  induction n with
  | zero => simp [z]
  | succ n ih => rw [sum_range_succ, ← ih fun a h => m a (by omega), ← sum_range_add, Nat.add_sub_cancel' (m n (by omega))]
def DD (o a b : ℕ) : ℕ := act o a b * (sd (o + 2) a + sd o b + 1)
def PQ (o t a b x y w : ℕ) : Fn := PM (o + 2) (pidx (o + 2) a b + x) (pidx (o + 2) a b + y) (pidx (o + 2) a b + (2 * w + t))
def rho2 (o t p a b : ℕ) : Fn := fun z => sx (DD o a b) t fun x y w => pc_d o t p a b w y x * PQ o t a b x y w z
def rho1 (o t p a : ℕ) : Fn := fun z => ∑ b ∈ range (nS o), rho2 o t p a b z
theorem trho2 (o t p a b) : Trial (rho2 o t p a b) := rapid_sx fun _ _ _ => tPM ..
theorem trho1 (o t p a) : Trial (rho1 o t p a) := .sum _ fun _ _ => trho2 ..
theorem ip_rho1 {f : Fn} (hf : Rapid f) : ip f (rho1 o t p a) =
    ∑ b ∈ range (nS o), sx (DD o a b) t fun x y w => pc_d o t p a b w y x * ip f (PQ o t a b x y w) :=
  (ip_sum' (fun _ => (trho2 ..).rapid) hf).trans (sum_rc fun _ _ => ip_sx (fun _ _ _ => tPM ..) hf)
theorem PA_eq (o k i e) : ∫ x, F1 o k i x * pm (o + 2) k e x = PA o k i e := by
  simp only [F1, pm, mul_assoc, integral_const_mul, ov_eq (add_pos (EA_pos _ _) (EP_pos _ _))]; /-> ⊢ FW o i * ov (fnn o i) (EH o (fsh o i)) (EC o (fsh o i) k) (EA o (fsh o i)) (EC o (fsh o i) k) (eT (o + 2) e) 0 (EX (o + 2) e k) (EP (o + 2) e) (EX (o + 2) e k) = PA o k i e -/ rfl
theorem ka_eq (ha : a < nM o t) (hv : v < nZ o s + nT o s) (hp : p < nm o ((s + t) % 2)) (hs : s < 2) (ht : t < 2) :
    ka_t o (enc t a) (enc s v) p = kap0 o t a s v p := by
  simp only [ka_t, decs_enc hs, decs_enc ht, deci_enc]
  --> ⊢ ka_d o t a s v p = kap0 o t a s v p
  rw [ka_d, if_pos ⟨ha, hv, hp⟩]
  --> ⊢ scl o 0 * scl o 1 * scl o 2 * (↑(ndot o (enc s v) (enc ((s + t) % 2) p) t a) - 2097152 * ↑(WFs_t o (enc s v) (enc ((s + t) % 2) p)) - 32768 * (WHs_t o (enc s v) (enc t a) + FHs_t o (enc ((s + t) % 2) p) (enc t a))) = kap0 o t a s v p
  simp only [ndot, WF_t, WF_d, WFs_t, WFs_d, WHs_t, WHs_d, FHs_t, FHs_d, decs_enc hs, decs_enc ht, decs_enc', deci_enc, kap0, Nat.cast_sum, Nat.cast_mul,
    mul_sum, ← sum_sub_distrib, ← sum_add_distrib, Cs, fP, hP, Wr, Fr, Hr]
  exact sum_rc fun _ _ => by ring
theorem quad_rs (n : ℕ) (A : ℕ → ℕ → ℝ) (x : ℕ → ℝ) : quad n A x = ∑ a ∈ range n, x a * ∑ b ∈ range n, x b * A a b := by
  simp only [quad, mul_sum]; exact sum_rc fun _ _ => sum_rc fun _ _ => by ring
theorem quad_mm (n : ℕ) (u v x : ℕ → ℝ) : quad n (fun a b => u a * v b) x = (∑ a ∈ range n, u a * x a) * ∑ a ∈ range n, v a * x a := by
  rw [sum_mul_sum]; exact sum_rc fun _ _ => sum_rc fun _ _ => by ring

theorem sum_cyc (n m : ℕ) (R : ℕ → ℕ) (F : ℕ → ℕ → ℕ → ℝ) : ∑ s ∈ range n, ∑ v ∈ range (R s), ∑ t ∈ range m, F s v t =
    ∑ t ∈ range m, ∑ s ∈ range n, ∑ v ∈ range (R s), F s v t := (sum_rc fun _ _ => sum_comm).trans sum_comm

theorem sum_sym {n : ℕ} {F G : ℕ → ℕ → ℝ} (h : ∀ y z, F y z + F z y = G y z + G z y) :
    ∑ y ∈ range n, ∑ z ∈ range n, F y z = ∑ y ∈ range n, ∑ z ∈ range n, G y z := by
  have := sum_rc (n := n) fun y _ => sum_rc (n := n) fun z _ => h y z
  simp only [sum_add_distrib] at this
  rw [sum_comm (f := fun y z => F z y), sum_comm (f := fun y z => G z y)] at this; linarith

structure B4 (o : ℕ) : Prop extends B1 o where
  comm : Comm.Facts
namespace B4
variable (h : B4 o)
include h
theorem tm (ht : t < 2) : nt o t ≤ nm o t := (h.comm.1 o h.ho t ht).1
theorem mM (ht : t < 2) : nm o t ≤ nM o t := (h.comm.1 o h.ho t ht).2
theorem G3_eq {m} (hs : s < 2) (ht : t < 2) (hc : c < nM o t) (hm : m < nY o s + nT o s) (hb : b < nM o ((s + t) % 2)) :
    G3g o t c s m b = pot (F3 (o + 2) s m) (F3 o ((s + t) % 2) b) (F3 o t c) := by
  rw [show G3g o t c s m b = G3_d o t c s m b by clear hc hm hb; interval_cases s <;> interval_cases t <;> simp [G3g, G3a, G3b, G3c, G3e]]
  --> ⊢ G3_d o t c s m b = pot (F3 (o + 2) s m) (F3 o ((s + t) % 2) b) (F3 o t c)
  have g := h.goodG hs hm
  --> g : Good (o + 2) s m
  have g' := h.good (Nat.mod_lt _ two_pos) hb
  --> g' : Good o ((s + t) % 2) b
  have k (k) (hk : k < 3) (l) : ∫ x, F1 (o + 2) k (fi (o + 2) s m k) x * (F1 o k (fi o ((s + t) % 2) b k) x * F1 o k l x) =
      G1 o k l (fi (o + 2) s m k) (fi o ((s + t) % 2) b k) := by
    have d1 := g.deg; have d2 := g'.deg
    --> d1 : fnn (o + 2) (fi (o + 2) s m 0) + fnn (o + 2) (fi (o + 2) s m 1) + fnn (o + 2) (fi (o + 2) s m 2) ≤ sd (o + 2) (fsh (o + 2) (fi (o + 2) s m 0))
    --> d2 : fnn o (fi o ((s + t) % 2) b 0) + fnn o (fi o ((s + t) % 2) b 1) + fnn o (fi o ((s + t) % 2) b 2) ≤ sd o (fsh o (fi o ((s + t) % 2) b 0))
    have := prod1 (i := fi (o + 2) s m k) (j := fi o ((s + t) % 2) b k) h.mod2 (by rw [g.iso k hk, g'.iso k hk]; /-> ⊢ Keys (o + 2) o (fsh (o + 2) (fi (o + 2) s m 0)) (fsh o (fi o ((s + t) % 2) b 0)) -/ exact h.keys2 g.lt g'.lt)
      (by rw [g.iso k hk, g'.iso k hk]; interval_cases k <;> omega) k
    --> this : ∀ (x : ℝ), F1 (o + 2) k (fi (o + 2) s m k) x * F1 o k (fi o ((s + t) % 2) b k) x = ∑ t_1 ∈ range (fnn (o + 2) (fi (o + 2) s m k) + fnn o (fi o ((s + t) % 2) b k) + 1), CO (o + 2) k (fi (o + 2) s m k) (fi o ((s + t) % 2) b k) t_1 * pm (o + 2) k (pidx (o + 2) (fsh (o + 2) (fi (o + 2) s m k)) (fsh o (fi o ((s + t) % 2) b k)) + t_1) x
    simp only [← mul_assoc, this, sum_mul]
    --> ⊢ ∫ (x : ℝ), ∑ i ∈ range (fnn (o + 2) (fi (o + 2) s m k) + fnn o (fi o ((s + t) % 2) b k) + 1), CO (o + 2) k (fi (o + 2) s m k) (fi o ((s + t) % 2) b k) i * pm (o + 2) k (pidx (o + 2) (fsh (o + 2) (fi (o + 2) s m k)) (fsh o (fi o ((s + t) % 2) b k)) + i) x * F1 o k l x = …
    have t1 (e) : Trial (pm (o + 2) k e) := trial_pr (EP_pos _ _) _ _ _ _
    have t2 : Trial (F1 o k l) := (trial_pr (EA_pos _ _) _ _ _ _).const_mul _
    rw [integral_finsetSum _ fun _ _ => (((t1 _).const_mul _).rapid.mul_slow t2.slow).integrable]
    --> ⊢ ∑ i ∈ …, ∫ (a : ℝ), … * pm (o + 2) k … a * F1 o k l a = …
    exact sum_rc fun _ _ => by simp only [mul_assoc, integral_const_mul, mul_comm (pm _ _ _ _), PA_eq]
  rw [G3_d, if_pos ⟨hc, hm, hb⟩, F3, F3, F3, pot_t3, k 0 (by simp), k 1 (by simp), k 2 (by simp)]
theorem H4_eq (ht : t < 2) (hc : c < nM o t) (hp : p < nm o t) : H4_t o (enc t c) p = ip (GS o (kB o t p)) (F3 o t c) := by
  simp only [H4_t, decs_enc ht, deci_enc]
  --> ⊢ H4_d o t c p = ip (GS o (kB o t p)) (F3 o t c)
  unfold kB Ch; simp only [lc_lc]
  --> ⊢ H4_d o t c p = ip (GS o fun s v => lc (nM o ((s + t) % 2)) (fun j => ∑ i ∈ range (nM o ((s + t) % 2)), kap0 o ((s + t) % 2) i s v p * GU o ((s + t) % 2) i j) (F3 o ((s + t) % 2))) (F3 o t c)
  have r (w : ℝ) (s m b) := ((tF3 (o + 2) s m).rapid.mul_slow (tF3 o ((s + t) % 2) b).slow).const_mul w
  --> r : ∀ (w : ℝ) (s m b : ℕ), Rapid fun x => w * (F3 (o + 2) s m x * F3 o ((s + t) % 2) b x)
  rw [H4_d, if_pos ⟨hc, hp⟩, funext (GS_mix _), ip_sum (fun _ => .sum _ fun _ _ => .sum _ fun _ _ => r ..) (tF3 ..).rapid]
  --> ⊢ ∑ s ∈ range 2, ∑ m ∈ range (nY o s + nT o s), ∑ b ∈ range (nM o ((s + t) % 2)), km_t o (enc t p) (enc s m) b * G3g o t c s m b = ∑ i ∈ range 2, ip (fun x => ∑ i_1 ∈ range (nY o i + nT o i), ∑ i_2 ∈ range (nM o ((i + t) % 2)), mixT o i (fun v => ∑ i_3 ∈ range (nM o ((i + t) % 2)), kap0 o ((i + t) % 2) i_3 i v p * GU o ((i + t) % 2) i_3 i_2) i_1 * (F3 (o + 2) i i_1 x * F3 o ((i + t) % 2) i_2 x)) (F3 o t c)
  refine sum_rc fun s hs => ?_
  --> s : ℕ;  hs : s < 2
  --> ⊢ … = ip (fun x => ∑ i ∈ range (nY o s + nT o s), ∑ i_1 ∈ range (nM o ((s + t) % 2)), mixT o s (fun v => ∑ i ∈ range (nM o ((s + t) % 2)), kap0 o ((s + t) % 2) i s v p * GU o ((s + t) % 2) i i_1) i * (F3 (o + 2) s i x * F3 o ((s + t) % 2) i_1 x)) (F3 o t c)
  rw [ip_sum (fun _ => .sum _ fun _ _ => r ..) (tF3 ..).rapid]; refine sum_rc fun m hm => ?_
  --> m : ℕ;  hm : m < nY o s + nT o s
  --> ⊢ … = ip (fun x => ∑ i ∈ range (nM o ((s + t) % 2)), mixT o s (fun v => ∑ i_1 ∈ range (nM o ((s + t) % 2)), kap0 o ((s + t) % 2) i_1 s v p * GU o ((s + t) % 2) i_1 i) m * (F3 (o + 2) s m x * F3 o ((s + t) % 2) i x)) (F3 o t c)
  rw [ip_sum (fun _ => r ..) (tF3 ..).rapid]; refine sum_rc fun b hb => ?_
  --> b : ℕ;  hb : b < nM o ((s + t) % 2)
  --> ⊢ … = ip (fun x => mixT o s (fun v => ∑ i ∈ range (nM o ((s + t) % 2)), kap0 o ((s + t) % 2) i s v p * GU o ((s + t) % 2) i b) m * (F3 (o + 2) s m x * F3 o ((s + t) % 2) b x)) (F3 o t c)
  rw [ip_smul, ← pot_ip, h.G3_eq hs ht hc hm hb]; congr 1
  --> ⊢ km_t o (enc t p) (enc s m) b = …
  have k (v) (hv : v < nZ o s + nT o s) : kp_t o (enc t p) (enc s v) b = ∑ a ∈ range (nM o ((s + t) % 2)), kap0 o ((s + t) % 2) a s v p * GU o ((s + t) % 2) a b := by
    simp only [kp_t, decs_enc hs, decs_enc ht, deci_enc]
    --> ⊢ kp_d o t p s v b = ∑ a ∈ range (nM o ((s + t) % 2)), kap0 o ((s + t) % 2) a s v p * GU o ((s + t) % 2) a b
    rw [kp_d, if_pos ⟨hp, hv, hb⟩]
    --> ⊢ ∑ a ∈ range (nM o ((s + t) % 2)), ka_t o (enc ((s + t) % 2) a) (enc s v) p * GU o ((s + t) % 2) a b = …
    exact sum_rc fun a ha => by rw [ka_eq ha hv (by rwa [show (s + (s + t) % 2) % 2 = t by omega]) hs (by omega)]
  simp only [km_t, decs_enc hs, decs_enc ht, deci_enc]
  --> ⊢ km_d o t p s m b = …
  rw [km_d, if_pos ⟨hp, hm, hb⟩, mixT]; split_ifs
  --> h✝ : m < nY o s
  --> ⊢ ∑ v ∈ range (nZ o s), kp_t o (enc t p) (enc s v) b * CT o s v m = ∑ v ∈ range (nZ o s), (∑ i ∈ range (nM o ((s + t) % 2)), …) * CT o s v m
  exacts [sum_rc fun v hv => by rw [k v (by omega)], k _ (by omega)]
theorem Gv_eq (hs : s < 2) (ht : t < 2) (hc : c < nM o t) (hv : v < nZ o s + nT o s) (hp : p < nm o ((s + t) % 2)) :
    Gv_t o (enc t c) (enc s v) p = pot (GG o s v) (Ch o ((s + t) % 2) p) (F3 o t c) := by
  have k (m) (hm : m < nY o s + nT o s) : Gm_t o (enc t c) (enc s m) p = pot (F3 (o + 2) s m) (Ch o ((s + t) % 2) p) (F3 o t c) := by
    simp only [Gm_t, decs_enc hs, decs_enc ht, deci_enc]
    --> ⊢ Gm_d o t c s m p = pot (F3 (o + 2) s m) (Ch o ((s + t) % 2) p) (F3 o t c)
    rw [Gm_d, if_pos ⟨hc, hm, hp⟩, Ch, (bil_pot (tF3 ..).slow).lin _ _ _ _ (tF3 _ _) (tF3 ..)]
    --> ⊢ ∑ b ∈ range (nM o ((s + t) % 2)), GU o ((s + t) % 2) p b * G3g o t c s m b = ∑ i ∈ range (nM o ((s + t) % 2)), GU o ((s + t) % 2) p i * pot (F3 (o + 2) s m) (F3 o ((s + t) % 2) i) (F3 o t c)
    exact sum_rc fun b hb => by rw [h.G3_eq hs ht hc hm hb]
  simp only [Gv_t, decs_enc hs, decs_enc ht, deci_enc]
  --> ⊢ Gv_d o t c s v p = pot (GG o s v) (Ch o ((s + t) % 2) p) (F3 o t c)
  rw [Gv_d, if_pos ⟨hc, hv, hp⟩, GG]; split_ifs
  --> h✝ : v < nZ o s
  --> ⊢ ∑ m ∈ range (nY o s), CT o s v m * Gm_t o (enc t c) (enc s m) p = pot (lc (nY o s) (CT o s v) (F3 (o + 2) s)) (Ch o ((s + t) % 2) p) (F3 o t c)
  · rw [pot_ip', ip_lc (fun _ => (tF3 ..).rapid) ((tCh ..).rapid.mul_slow (tF3 ..).slow)]
    --> ⊢ … = ∑ i ∈ range (nY o s), CT o s v i * ip (F3 (o + 2) s i) fun x => Ch o ((s + t) % 2) p x * F3 o t c x
    exact sum_rc fun m hm => by rw [k m (by omega)]; /-> m : ℕ;  hm : m < nY o s  ⊢ CT o s v m * pot (F3 (o + 2) s m) (Ch o ((s + t) % 2) p) (F3 o t c) = CT o s v m * ip (F3 (o + 2) s m) … -/ rfl
  --> h✝ : ¬v < nZ o s
  --> ⊢ Gm_t o (enc t c) (enc s (nY o s + (v - nZ o s))) p = pot (F3 (o + 2) s (nY o s + (v - nZ o s))) (Ch o ((s + t) % 2) p) (F3 o t c)
  · exact k _ (by omega)
theorem HK_eq (ht : t < 2) (ha : a < nM o t) (b) :
    HK o t a b = ip (GS o (kA o t a)) (Cb o t b) - (if a < nm o t then 1 else 0) * ip (GS o (kB o t a)) (Cb o t b) := by
  rw [Cb, bil_ip.lin' (tF3 _ _) (tGS (tkA _ _ _)), bil_ip.lin' (tF3 _ _) (tGS (tkB _ _ _)), mul_sum, ← sum_sub_distrib]
  --> ⊢ HK o t a b = ∑ x ∈ range (nM o t), (GB o t b x * ip (GS o (kA o t a)) (F3 o t x) - (if a < nm o t then 1 else 0) * (GB o t b x * ip (GS o (kB o t a)) (F3 o t x)))
  refine sum_rc fun c hc => ?_
  --> c : ℕ;  hc : c < nM o t
  --> ⊢ GB o t b c * H6 o t a c = GB o t b c * ip (GS o (kA o t a)) (F3 o t c) - (if a < nm o t then 1 else 0) * (GB o t b c * ip (GS o (kB o t a)) (F3 o t c))
  rw [H6, if_pos ⟨ha, hc⟩, mul_sub]; congr 1
  --> ⊢ GB o t b c * ∑ s ∈ range 2, ∑ v ∈ range (nZ o s + nT o s), ∑ p ∈ range (nm o ((s + t) % 2)), ka_t o (enc t a) (enc s v) p * Gv_t o (enc t c) (enc s v) p = …
  · rw [ip_GS (tkA _ _ _) (tF3 ..)]
    --> ⊢ … = GB o t b c * ∑ s ∈ range 2, ∑ v ∈ range (nZ o s + nT o s), pot (GG o s v) (kA o t a s v) (F3 o t c)
    refine congrArg _ (sum_rc fun s hs => sum_rc fun v hv => ?_)
    --> s : ℕ;  hs : s < 2;  v : ℕ;  hv : v < nZ o s + nT o s
    --> ⊢ ∑ p ∈ range (nm o ((s + t) % 2)), ka_t o (enc t a) (enc s v) p * Gv_t o (enc t c) (enc s v) p = pot (GG o s v) (kA o t a s v) (F3 o t c)
    rw [kA, (bil_pot (tGG ..).slow).lin _ _ _ _ (tCh _ _) (tF3 ..)]
    --> ⊢ … = ∑ i ∈ range (nm o ((s + t) % 2)), kap0 o t a s v i * pot (GG o s v) (Ch o ((s + t) % 2) i) (F3 o t c)
    exact sum_rc fun p hp => by rw [ka_eq ha hv hp hs ht, h.Gv_eq hs ht hc hv hp]
  --> ⊢ (GB o t b c * if a < nm o t then H4_t o (enc t c) a else 0) = …
  · split_ifs with H
    --> H : a < nm o t
    --> ⊢ GB o t b c * H4_t o (enc t c) a = 1 * (GB o t b c * ip (GS o (kB o t a)) (F3 o t c))
    · rw [h.H4_eq ht hc H, one_mul]
    --> H : ¬a < nm o t  ⊢ GB o t b c * 0 = 0 * (GB o t b c * ip (GS o (kB o t a)) (F3 o t c))
    · simp

theorem kE_eq (hs : s < 2) (ht : t < 2) (ha : a < nM o t) (hv : v < nZ o s + nT o s) : kE o t a s v =
    if a < nm o t then lc (nM o ((s + t) % 2)) (eL_t o (enc t a) (enc s v)) (Ch o ((s + t) % 2))
    else lc (nm o ((s + t) % 2)) (ka_t o (enc t a) (enc s v)) (Ch o ((s + t) % 2)) := by
  have u2 : (s + t) % 2 < 2 := by omega
  have kk (x) : kA o t a s v x = lc (nm o ((s + t) % 2)) (ka_t o (enc t a) (enc s v)) (Ch o ((s + t) % 2)) x :=
    sum_rc fun p hp => by rw [ka_eq ha hv hp hs ht]
  ext x
  --> x : Space  ⊢ kE o t a s v x = (if a < nm o t then … else …) x
  by_cases H : a < nm o t
  --> H : a < nm o t
  · have ku : kU o t a s v x = ∑ b ∈ range (nM o ((s + t) % 2)), (∑ c ∈ range (nM o ((s + t) % 2)), ut o t a s v c * SU o ((s + t) % 2) b c) * Ch o ((s + t) % 2) b x := by
      rw [← sum_assoc]; /-> ⊢ kU o t a s v x = ∑ i ∈ range (nM o ((s + t) % 2)), ut o t a s v i * ∑ j ∈ range (nM o ((s + t) % 2)), SU o ((s + t) % 2) j i * Ch o ((s + t) % 2) j x -/ exact sum_rc fun c hc => by rw [h.span u2 hc]; /-> c : ℕ;  hc : c < nM o ((s + t) % 2)  ⊢ ut o t a s v c * lc (nM o ((s + t) % 2)) (fun a => SU o ((s + t) % 2) a c) (Ch o ((s + t) % 2)) x = ut o t a s v c * ∑ j ∈ range (nM o ((s + t) % 2)), SU o ((s + t) % 2) j c * Ch o ((s + t) % 2) j x -/ rfl
    rw [kE, if_pos H, if_pos H, kk, ku, lc, ← sum_cut (h.mM u2), kB]
    simp only [lc, mul_sum (range (nM _ _)) _ (ite _ _ _), one_mul, ← sum_sub_distrib]
    refine sum_rc fun b hb => ?_
    --> b : ℕ;  hb : b < nM o ((s + t) % 2)
    --> ⊢ (if b < nm o ((s + t) % 2) then ka_t o (enc t a) (enc s v) b * Ch o ((s + t) % 2) b x else 0) - kap0 o ((s + t) % 2) b s v a * Ch o ((s + t) % 2) b x - (if a < nt o t then 1 else 0) * ((∑ c ∈ range (nM o ((s + t) % 2)), ut o t a s v c * SU o ((s + t) % 2) b c) * Ch o ((s + t) % 2) b x) = eL_t o (enc t a) (enc s v) b * Ch o ((s + t) % 2) b x
    simp only [eL_t, decs_enc hs, decs_enc ht, deci_enc]
    --> ⊢ … = eL_d o t a s v b * Ch o ((s + t) % 2) b x
    rw [eL_d, if_pos (show a < nm o t ∧ v < _ ∧ b < _ from ⟨H, hv, hb⟩), ka_eq hb hv (by rwa [show (s + (s + t) % 2) % 2 = t by omega]) hs u2]
    --> ⊢ … = ((if b < nm o ((s + t) % 2) then ka_t o (enc t a) (enc s v) b else 0) - kap0 o ((s + t) % 2) b s v a - if a < nt o t then ∑ c ∈ range (nM o ((s + t) % 2)), ut o t a s v c * SU o ((s + t) % 2) b c else 0) * Ch o ((s + t) % 2) b x
    split_ifs <;> ring
  --> H : ¬a < nm o t
  · rw [kE, if_neg H, if_neg H, if_neg (by have := h.tm ht; omega), kk]; /-> ⊢ lc (nm o ((s + t) % 2)) (ka_t o (enc t a) (enc s v)) (Ch o ((s + t) % 2)) x - 0 * kB o t a s v x - 0 * kU o t a s v x = lc (nm o ((s + t) % 2)) (ka_t o (enc t a) (enc s v)) (Ch o ((s + t) % 2)) x -/ ring
theorem pkE (hs : s < 2) (ht : t < 2) (ha : a < nM o t) (hv : v < nZ o s + nT o s) : Par ((s + t) % 2) (kE o t a s v) := by
  rw [h.kE_eq hs ht ha hv]; /-> ⊢ Par ((s + t) % 2) (if a < nm o t then lc (nM o ((s + t) % 2)) (eL_t o (enc t a) (enc s v)) (Ch o ((s + t) % 2)) else lc (nm o ((s + t) % 2)) (ka_t o (enc t a) (enc s v)) (Ch o ((s + t) % 2))) -/ split_ifs <;> exact Par.lc fun _ _ => h.pCh (by omega) _
theorem Pen_eq (ht : t < 2) (c : ℕ → ℝ) : quad (nM o t) (Pen o t) c = ∑ s ∈ range 2, ∑ v ∈ range (nZ o s + nT o s),
    nu o s v * ip (lc (nM o t) c fun a => kE o t a s v) (lc (nM o t) c fun a => kE o t a s v) := by
  simp only [bil_ip.quad fun _ => tkE o t _ _ _, ← quad_mul, ← quad_sum]
  --> ⊢ quad (nM o t) (Pen o t) c = quad (nM o t) (fun i j => ∑ a ∈ range 2, ∑ a_1 ∈ range (nZ o a + nT o a), nu o a a_1 * ip (kE o t i a a_1) (kE o t j a a_1)) c
  refine quad_tri (fun a b => by simp only [ip_comm (kE o t a _ _)]) (fun a ha b hb => ?_) _
  --> a : ℕ;  ha : a < nM o t;  b : ℕ;  hb : b ≤ a  ⊢ (long)
  rw [if_pos ha]
  refine sum_rc fun s hs => sum_rc fun v hv => congrArg _ ?_
  --> s : ℕ;  hs : s < 2;  v : ℕ;  hv : v < nZ o s + nT o s
  --> ⊢ (if a < nm o t then ∑ b_1 ∈ range (nM o ((s + t) % 2)), eL_t o (enc t a) (enc s v) b_1 * eL_t o (enc t b) (enc s v) b_1 else if b < nm o t then ∑ b_1 ∈ range (nm o ((s + t) % 2)), ka_t o (enc t a) (enc s v) b_1 * eL_t o (enc t b) (enc s v) b_1 else ∑ b_1 ∈ range (nm o ((s + t) % 2)), ka_t o (enc t a) (enc s v) b_1 * ka_t o (enc t b) (enc s v) b_1) = ip (kE o t a s v) (kE o t b s v)
  have u2 : (s + t) % 2 < 2 := by omega
  rw [h.kE_eq hs ht ha hv, h.kE_eq hs ht (hb.trans_lt ha) hv]
  --> ⊢ … = ip (if a < nm o t then lc (nM o ((s + t) % 2)) (eL_t o (enc t a) (enc s v)) (Ch o ((s + t) % 2)) else lc (nm o ((s + t) % 2)) (ka_t o (enc t a) (enc s v)) (Ch o ((s + t) % 2))) (if b < nm o t then lc (nM o ((s + t) % 2)) (eL_t o (enc t b) (enc s v)) (Ch o ((s + t) % 2)) else lc (nm o ((s + t) % 2)) (ka_t o (enc t b) (enc s v)) (Ch o ((s + t) % 2)))
  split_ifs
  --> h✝¹ : a < nm o t;  h✝ : b < nm o t
  --> ⊢ … = ip (lc (nM o ((s + t) % 2)) (eL_t o (enc t a) (enc s v)) (Ch o ((s + t) % 2))) (lc (nM o ((s + t) % 2)) (eL_t o (enc t b) (enc s v)) (Ch o ((s + t) % 2)))
  exacts [(h.ip_lcCh u2 le_rfl le_rfl _ _).symm, by omega, (h.ip_lcCh u2 (h.mM u2) le_rfl _ _).symm, (h.ip_lcCh u2 le_rfl (h.mM u2) _ _).symm]

theorem formG_eq {u : Fn} (hu : Trial u) : formG (nz o) (fun s => nZ o s + nT o s) (GG o) (fz o) (hz o) (Cs o) u =
    ∑ t ∈ range 2, ∑ a ∈ range (nM o t), cv o u t a * (ip (GS o (kA o t a)) u - (if a < nm o t then 1 else 0) * ip (GS o (kB o t a)) u) := by
  have k1 (s v t) : ∑ z ∈ range (nz o), Cs o s v z * (pot (GG o s v) (fz o ((s + t) % 2) z) u * ip (hz o t z) u) =
      ∑ a ∈ range (nM o t), cv o u t a * pot (GG o s v) (kA o t a s v) u := by
    simp only [fz, hz, kA, (bil_pot (tGG ..).slow).lin _ _ _ _ (tCh _ _) hu, bil_ip.lin _ _ _ _ (tCh _ _) hu, mul_sum]
    --> ⊢ ∑ x ∈ range (nz o), ∑ i ∈ range (nM o t), Cs o s v x * ((∑ i ∈ range (nm o ((s + t) % 2)), fP o ((s + t) % 2) x i * pot (GG o s v) (Ch o ((s + t) % 2) i) u) * (hP o t x i * ip (Ch o t i) u)) = ∑ x ∈ range (nM o t), ∑ i ∈ range (nm o ((s + t) % 2)), cv o u t x * (kap0 o t x s v i * pot (GG o s v) (Ch o ((s + t) % 2) i) u)
    simp only [kap0, sum_mul, mul_sum, cv]; rw [← sum_comm_cycle]
    --> ⊢ ∑ x ∈ range (nM o t), ∑ y ∈ range (nm o ((s + t) % 2)), ∑ z ∈ range (nz o), Cs o s v z * (fP o ((s + t) % 2) z y * pot (GG o s v) (Ch o ((s + t) % 2) y) u * (hP o t z x * ip (Ch o t x) u)) = ∑ x ∈ range (nM o t), ∑ i ∈ range (nm o ((s + t) % 2)), ∑ i_1 ∈ range (nz o), ip (Ch o t x) u * (Cs o s v i_1 * (fP o ((s + t) % 2) i_1 i * hP o t i_1 x) * …)
    exact sum_rc fun _ _ => sum_rc fun _ _ => sum_rc fun _ _ => by ring
  have k2 (s v t) (ht : t < 2) : ∑ z ∈ range (nz o), Cs o s v z * (pot (GG o s v) (hz o ((s + t) % 2) z) u * ip (fz o t z) u) =
      ∑ a ∈ range (nM o t), cv o u t a * ((if a < nm o t then 1 else 0) * pot (GG o s v) (kB o t a s v) u) := by
    simp only [ite_mul, mul_ite, one_mul, zero_mul, mul_zero]; rw [sum_cut (h.mM ht)]
    --> ⊢ … = ∑ i ∈ range (nm o t), cv o u t i * pot (GG o s v) (kB o t i s v) u
    simp only [fz, hz, kB, (bil_pot (tGG ..).slow).lin _ _ _ _ (tCh _ _) hu, bil_ip.lin _ _ _ _ (tCh _ _) hu, mul_sum]
    --> ⊢ ∑ x ∈ range (nz o), ∑ i ∈ range (nm o t), Cs o s v x * ((∑ i ∈ range (nM o ((s + t) % 2)), hP o ((s + t) % 2) x i * pot (GG o s v) (Ch o ((s + t) % 2) i) u) * (fP o t x i * ip (Ch o t i) u)) = ∑ x ∈ range (nm o t), ∑ i ∈ range (nM o ((s + t) % 2)), cv o u t x * (kap0 o ((s + t) % 2) i s v x * pot (GG o s v) (Ch o ((s + t) % 2) i) u)
    simp only [kap0, sum_mul, mul_sum, cv, show (s + (s + t) % 2) % 2 = t by omega]; rw [← sum_comm_cycle]
    --> ⊢ ∑ x ∈ range (nm o t), ∑ y ∈ range (nM o ((s + t) % 2)), ∑ z ∈ range (nz o), Cs o s v z * (hP o ((s + t) % 2) z y * pot (GG o s v) (Ch o ((s + t) % 2) y) u * (fP o t z x * ip (Ch o t x) u)) = ∑ x ∈ range (nm o t), ∑ i ∈ range (nM o ((s + t) % 2)), ∑ i_1 ∈ range (nz o), ip (Ch o t x) u * (Cs o s v i_1 * (fP o t i_1 x * hP o ((s + t) % 2) i_1 i) * …)
    exact sum_rc fun _ _ => sum_rc fun _ _ => sum_rc fun _ _ => by ring
  trans ∑ s ∈ range 2, ∑ v ∈ range (nZ o s + nT o s), ∑ t ∈ range 2, ∑ a ∈ range (nM o t),
    cv o u t a * (pot (GG o s v) (kA o t a s v) u - (if a < nm o t then 1 else 0) * pot (GG o s v) (kB o t a s v) u)
  --> ⊢ … = ∑ s ∈ range 2, ∑ v ∈ range (nZ o s + nT o s), ∑ t ∈ range 2, ∑ a ∈ range (nM o t), cv o u t a * (pot (GG o s v) (kA o t a s v) u - (if a < nm o t then 1 else 0) * pot (GG o s v) (kB o t a s v) u)
  · refine sum_rc fun s hs => sum_rc fun v _ => ?_
    --> s : ℕ;  hs : s < 2;  v : ℕ;  x✝ : v < (fun s => nZ o s + nT o s) s
    --> ⊢ ∑ z ∈ range (nz o), Cs o s v z * ∑ t ∈ range 2, (pot (GG o s v) (fz o t z) u * ip (hz o ((s + t) % 2) z) u - pot (GG o s v) (hz o ((s + t) % 2) z) u * ip (fz o t z) u) = …
    simp only [sum2, mul_add, mul_sub, sum_add_distrib, sum_sub_distrib, ← k1, ← k2 _ _ 0 two_pos, ← k2 _ _ 1 one_lt_two]
    interval_cases s <;> simp only [Nat.reduceAdd, Nat.reduceMod] <;> ring
  --> ⊢ ∑ s ∈ range 2, ∑ v ∈ range (nZ o s + nT o s), ∑ t ∈ range 2, ∑ a ∈ range (nM o t), cv o u t a * (pot (GG o s v) (kA o t a s v) u - (if a < nm o t then 1 else 0) * pot (GG o s v) (kB o t a s v) u) = …
  · simp only [ip_GS (tkA _ _ _) hu, ip_GS (tkB _ _ _) hu, mul_sum, ← sum_sub_distrib]
    --> ⊢ … = ∑ x ∈ range 2, ∑ x_1 ∈ range (nM o x), ∑ x_2 ∈ range 2, ∑ i ∈ range (nZ o x_2 + nT o x_2), cv o u x x_1 * (pot (GG o x_2 i) (kA o x x_1 x_2 i) u - (if x_1 < nm o x then 1 else 0) * pot (GG o x_2 i) (kB o x x_1 x_2 i) u)
    rw [sum_cyc]; /-> ⊢ ∑ t ∈ range 2, ∑ s ∈ range 2, ∑ v ∈ range (nZ o s + nT o s), … = … -/ exact sum_rc fun t _ => sum_cyc ..

theorem formG_ge {u : Fn} (hu : Trial u) :
    ∑ t ∈ range 2, (1 / 2 * quad (nM o t) (HK o t) (cv o u t) - 1 / 16 * quad (nM o t) (Pen o t) (cv o u t) + 1 / 2 * ip (lc (nt o t) (cv o u t) (rt o t)) (Go o u)) -
      pot (fun x => ∑ s ∈ range 2, ∑ v ∈ range (nZ o s + nT o s), GG o s v x ^ 2 / nu o s v) (Go o u) (Go o u) ≤
    1 / 2 * formG (nz o) (fun s => nZ o s + nT o s) (GG o) (fz o) (hz o) (Cs o) u := by
  have tF := tGo o hu
  --> tF : Trial (Go o u)
  have tE (t s v) : Trial (lc (nM o t) (cv o u t) fun a => kE o t a s v) := trial_lc fun _ => tkE ..
  have k (t) (ht : t < 2) : ∑ a ∈ range (nM o t), cv o u t a * (ip (GS o (kA o t a)) u - (if a < nm o t then 1 else 0) * ip (GS o (kB o t a)) u) =
      quad (nM o t) (HK o t) (cv o u t) + ip (lc (nt o t) (cv o u t) (rt o t)) (Go o u) +
      ∑ s ∈ range 2, ∑ v ∈ range (nZ o s + nT o s), pot (GG o s v) (lc (nM o t) (cv o u t) fun a => kE o t a s v) (Go o u) := by
    have sp {k : ℕ → ℕ → Fn} (hk : ∀ s v, Trial (k s v)) (p : ∀ s v, Par ((s + t) % 2) (k s v)) :
        ip (GS o k) u = ∑ b ∈ range (nM o t), cv o u t b * ip (GS o k) (Cb o t b) + ip (GS o k) (Go o u) := by
      have P : Par t (GS o k) := Par.sum fun s hs => Par.sum fun v hv => ((h.pGG hs hv).mul (p s v)).mod (by omega)
      rw [← bil_ip.lin' (tCb _ _) (tGS hk), ← gb]; unfold Go
      --> ⊢ ip (GS o k) u = ip (GS o k) (gb o u t) + ip (GS o k) fun x => u x - (gb o u 0 x + gb o u 1 x)
      rw [ip_sub' hu.rapid ((tgb ..).add (tgb ..)).rapid (tGS hk).rapid, ip_add' (tgb ..).rapid (tgb ..).rapid (tGS hk).rapid]
      --> ⊢ ip (GS o k) u = ip (GS o k) (gb o u t) + (ip (GS o k) u - (ip (GS o k) (gb o u 0) + ip (GS o k) (gb o u 1)))
      interval_cases t
      --> ht : 0 < 2;  p : ∀ (s v : ℕ), Par ((s + 0) % 2) (k s v);  P : Par 0 (GS o k)
      --> ⊢ ip (GS o k) u = ip (GS o k) (gb o u 0) + (ip (GS o k) u - (ip (GS o k) (gb o u 0) + ip (GS o k) (gb o u 1)))
      · rw [P.ip (h.pgb one_lt_two u) rfl]; /-> ⊢ ip (GS o k) u = ip (GS o k) (gb o u 0) + (ip (GS o k) u - (ip (GS o k) (gb o u 0) + 0)) -/ ring
      --> ht : 1 < 2;  p : ∀ (s v : ℕ), Par ((s + 1) % 2) (k s v);  P : Par 1 (GS o k)
      --> ⊢ ip (GS o k) u = ip (GS o k) (gb o u 1) + (ip (GS o k) u - (ip (GS o k) (gb o u 0) + ip (GS o k) (gb o u 1)))
      · rw [P.ip (h.pgb two_pos u) rfl]; /-> ⊢ ip (GS o k) u = ip (GS o k) (gb o u 1) + (ip (GS o k) u - (0 + ip (GS o k) (gb o u 1))) -/ ring
    simp only [(bil_pot (tGG ..).slow).lin _ _ _ _ (fun _ => tkE o t _ _ _) tF]
    --> ⊢ … = … + ∑ x ∈ range 2, ∑ x_1 ∈ range (nZ o x + nT o x), ∑ i ∈ range (nM o t), cv o u t i * pot (GG o x x_1) (kE o t i x x_1) (Go o u)
    rw [sum_cyc, quad_rs, bil_ip.lin _ _ _ _ (trt _ _) tF, ← sum_cut ((h.tm ht).trans (h.mM ht)), ← sum_add_distrib, ← sum_add_distrib]
    --> ⊢ … = ∑ x ∈ range (nM o t), ((cv o u t x * ∑ b ∈ range (nM o t), cv o u t b * HK o t x b + if x < nt o t then cv o u t x * ip (rt o t x) (Go o u) else 0) + ∑ s ∈ range 2, ∑ v ∈ range (nZ o s + nT o s), cv o u t x * pot (GG o s v) (kE o t x s v) (Go o u))
    refine sum_rc fun a ha => ?_
    --> a : ℕ;  ha : a < nM o t
    --> ⊢ … = (cv o u t a * ∑ b ∈ range (nM o t), cv o u t b * HK o t a b + if a < nt o t then cv o u t a * ip (rt o t a) (Go o u) else 0) + ∑ s ∈ range 2, ∑ v ∈ range (nZ o s + nT o s), cv o u t a * pot (GG o s v) (kE o t a s v) (Go o u)
    have e : GS o (kE o t a) = fun x => GS o (kA o t a) x - (if a < nm o t then 1 else 0) * GS o (kB o t a) x - (if a < nt o t then 1 else 0) * rt o t a x := by
      ext x; simp only [rt, GS, kE, mul_sum, ← sum_sub_distrib]; exact sum_rc fun _ _ => sum_rc fun _ _ => by ring
    simp only [← mul_sum, h.HK_eq ht ha, mul_sub (cv _ _ _ _), sum_sub_distrib, mul_left_comm (cv _ _ _ _) (ite _ _ _)]
    --> ⊢ cv o u t a * ip (GS o (kA o t a)) u - (if a < nm o t then 1 else 0) * (cv o u t a * ip (GS o (kB o t a)) u) = (cv o u t a * ∑ x ∈ range (nM o t), cv o u t x * ip (GS o (kA o t a)) (Cb o t x) - (if a < nm o t then 1 else 0) * (cv o u t a * ∑ i ∈ range (nM o t), cv o u t i * ip (GS o (kB o t a)) (Cb o t i)) + …) + cv o u t a * ∑ i ∈ range 2, ∑ i_1 ∈ range (nZ o i + nT o i), pot (GG o i i_1) (kE o t a i i_1) (Go o u)
    rw [← ip_GS (tkE _ _ _) tF, e, ip_sub ((tGS (tkA _ _ _)).sub ((tGS (tkB _ _ _)).const_mul _)).rapid ((trt ..).const_mul _).rapid tF.rapid,
      ip_sub (tGS (tkA _ _ _)).rapid ((tGS (tkB _ _ _)).const_mul _).rapid tF.rapid, ip_smul, ip_smul,
      sp (tkA _ _ _) fun _ _ => Par.lc fun _ _ => h.pCh (by omega) _, sp (tkB _ _ _) fun _ _ => Par.lc fun _ _ => h.pCh (by omega) _]
    split_ifs <;> ring
  have am := sum_rle fun s (hs : s < 2) => sum_rle fun v (hv : v < nZ o s + nT o s) =>
    show 0 ≤ 1 / 2 * (pot (GG o s v) (lc (nM o 0) (cv o u 0) fun a => kE o 0 a s v) (Go o u) + pot (GG o s v) (lc (nM o 1) (cv o u 1) fun a => kE o 1 a s v) (Go o u)) +
      1 / 16 * (nu o s v * ip (lc (nM o 0) (cv o u 0) fun a => kE o 0 a s v) (lc (nM o 0) (cv o u 0) fun a => kE o 0 a s v) +
        nu o s v * ip (lc (nM o 1) (cv o u 1) fun a => kE o 1 a s v) (lc (nM o 1) (cv o u 1) fun a => kE o 1 a s v)) +
      ip (fun x => GG o s v x ^ 2 / nu o s v) (fun x => Go o u x * Go o u x) by
    have n := h.nu_pos hs hv
    --> n : 0 < nu o s v
    have tg := (tGG o s v).mul_tempered tF.tempered
    --> tg : Trial fun x => GG o s v x * Go o u x
    have := (ip_nonneg _).trans_eq (bil_ip.sq (4 / nu o s v) ((tE 0 s v).add ((tE 1 s v).const_mul 1)) tg)
    rw [bil_ip.sq _ (tE ..) (tE ..), bil_ip.add _ (tE ..) (tE ..) tg,
      (Par.lc fun a ha => h.pkE hs two_pos ha hv).ip (Par.lc fun a ha => h.pkE hs one_lt_two ha hv) (by omega)] at this
    have e : ip (fun x => GG o s v x ^ 2 / nu o s v) (fun x => Go o u x * Go o u x) = ip (fun x => GG o s v x * Go o u x) (fun x => GG o s v x * Go o u x) / nu o s v := by
      rw [ip, ip, ← integral_div]; congr 1; ext; /-> x✝ : Space  ⊢ GG o s v x✝ ^ 2 / nu o s v * (Go o u x✝ * Go o u x✝) = GG o s v x✝ * Go o u x✝ * (GG o s v x✝ * Go o u x✝) / nu o s v -/ ring
    refine (mul_nonneg (by positivity : 0 ≤ nu o s v / 16) this).trans_eq ?_
    rw [e, pot_comm, pot_ip, pot_comm, pot_ip]; simp only [ip_comm (fun x => GG o s v x * Go o u x) (lc _ _ _)]
    field_simp; ring
  have r (s v) : Rapid fun x => GG o s v x ^ 2 / nu o s v := ((tGG ..).rapid.pow 2).div_const _
  have rF := tF.rapid.mul_slow tF.slow
  --> rF : Rapid fun x => Go o u x * Go o u x
  rw [h.formG_eq hu, sum_rc k, pot_ip', ip_sum (fun _ => .sum _ fun _ _ => r _ _) rF]
  --> ⊢ (… - ∑ i ∈ range 2, ip (fun x => ∑ i_1 ∈ range (nZ o i + nT o i), GG o i i_1 x ^ 2 / nu o i i_1) fun x => Go o u x * Go o u x) ≤ 1 / 2 * ∑ i ∈ range 2, (quad (nM o i) (HK o i) (cv o u i) + ip (lc (nt o i) (cv o u i) (rt o i)) (Go o u) + ∑ s ∈ range 2, ∑ v ∈ range (nZ o s + nT o s), pot (GG o s v) (lc (nM o i) (cv o u i) fun a => kE o i a s v) (Go o u))
  simp only [ip_sum (r _) rF, sum_add_distrib, ← mul_sum] at am ⊢
  simp only [sum_const_zero, sum2, h.Pen_eq two_pos, h.Pen_eq one_lt_two] at am ⊢
  linarith

theorem formX_eq {u : Fn} (hu : Trial u) :
    1 / 2 * formX (nz o) (fz o) (hz o) (YX o) u - 2 * formC (nz o) (fz o) (hz o) u = ∑ t ∈ range 2, quad (nM o t) (HX o t) (cv o u t) := by
  have k (t) (ht : t < 2) : quad (nM o t) (HX o t) (cv o u t) = ∑ y ∈ range (nz o), ∑ z ∈ range (nz o), (ip (hz o t y) u * (AH o t y z * ip (hz o t z) u) +
      ip (fz o t y) u * (AM o t y z * ip (hz o t z) u + AF o t y z * ip (fz o t z) u)) := by
    rw [quad_rc fun a ha b hb => by rw [HX, if_pos ⟨ha, hb⟩]]
    --> ⊢ quad (nM o t) (fun a b => ∑ y ∈ range (nz o), (hP o t y a * LH o t b y + (if a < nm o t then fP o t y a else 0) * LF o t b y)) (cv o u t) = …
    simp only [quad_sum, quad_add, quad_mm]
    --> ⊢ ∑ x ∈ range (nz o), ((∑ a ∈ range (nM o t), hP o t x a * cv o u t a) * ∑ a ∈ range (nM o t), LH o t a x * cv o u t a + (∑ a ∈ range (nM o t), (if a < nm o t then fP o t x a else 0) * cv o u t a) * ∑ a ∈ range (nM o t), LF o t a x * cv o u t a) = …
    refine sum_rc fun y _ => ?_
    --> y : ℕ;  x✝ : y < nz o
    --> ⊢ (∑ a ∈ range (nM o t), hP o t y a * cv o u t a) * ∑ a ∈ range (nM o t), LH o t a y * cv o u t a + (∑ a ∈ range (nM o t), (if a < nm o t then fP o t y a else 0) * cv o u t a) * ∑ a ∈ range (nM o t), LF o t a y * cv o u t a = …
    simp only [sum_add_distrib, ← mul_sum, fz, hz, bil_ip.lin _ _ _ _ (tCh _ _) hu]
    --> ⊢ … = (∑ i ∈ range (nM o t), hP o t y i * ip (Ch o t i) u) * ∑ i ∈ range (nz o), AH o t y i * ∑ i_1 ∈ range (nM o t), hP o t i i_1 * ip (Ch o t i_1) u + (∑ i ∈ range (nm o t), fP o t y i * ip (Ch o t i) u) * (∑ x ∈ range (nz o), AM o t y x * ∑ i ∈ range (nM o t), hP o t x i * ip (Ch o t i) u + ∑ x ∈ range (nz o), AF o t y x * ∑ i ∈ range (nm o t), fP o t x i * ip (Ch o t i) u)
    congr 2
    --> ⊢ ∑ a ∈ range (nM o t), LH o t a y * cv o u t a = ∑ i ∈ range (nz o), AH o t y i * ∑ i_1 ∈ range (nM o t), hP o t i i_1 * ip (Ch o t i_1) u
    · rw [sum_assoc]; /-> ⊢ … = ∑ j ∈ range (nM o t), (∑ i ∈ range (nz o), AH o t y i * hP o t i j) * ip (Ch o t j) u -/ exact sum_rc fun b hb => by rw [LH, if_pos hb]; /-> b : ℕ;  hb : b < nM o t  ⊢ (∑ z ∈ range (nz o), AH o t y z * hP o t z b) * cv o u t b = (∑ i ∈ range (nz o), AH o t y i * hP o t i b) * ip (Ch o t b) u -/ rfl
    --> ⊢ ∑ a ∈ range (nM o t), … = ∑ i ∈ range (nm o t), fP o t y i * ip (Ch o t i) u
    · simp only [ite_mul, zero_mul]; /-> ⊢ (∑ x ∈ range (nM o t), if x < nm o t then fP o t y x * cv o u t x else 0) = … -/ exact sum_cut (h.mM ht) _
    --> ⊢ ∑ a ∈ range (nM o t), LF o t a y * cv o u t a = ∑ x ∈ range (nz o), AM o t y x * ∑ i ∈ range (nM o t), hP o t x i * ip (Ch o t i) u + ∑ x ∈ range (nz o), AF o t y x * ∑ i ∈ range (nm o t), fP o t x i * ip (Ch o t i) u
    · rw [sum_assoc, sum_assoc, ← sum_cut (h.mM ht), ← sum_add_distrib]
      --> ⊢ … = ∑ x ∈ range (nM o t), ((∑ i ∈ range (nz o), AM o t y i * hP o t i x) * ip (Ch o t x) u + if x < nm o t then (∑ i ∈ range (nz o), AF o t y i * fP o t i x) * ip (Ch o t x) u else 0)
      exact sum_rc fun b hb => by rw [LF, if_pos hb, cv]; /-> b : ℕ;  hb : b < nM o t  ⊢ (∑ z ∈ range (nz o), AM o t y z * hP o t z b + if b < nm o t then ∑ z ∈ range (nz o), AF o t y z * fP o t z b else 0) * ip (Ch o t b) u = (∑ i ∈ range (nz o), AM o t y i * hP o t i b) * ip (Ch o t b) u + if b < nm o t then (∑ i ∈ range (nz o), AF o t y i * fP o t i b) * ip (Ch o t b) u else 0 -/ split_ifs <;> ring
  have ff (t) (ht : t < 2) (y z) : ip (fz o t y) (fz o t z) = FF o t y z := h.ip_lcCh ht le_rfl (h.mM ht) _ _
  have fh (t) (ht : t < 2) (y z) : ip (fz o t y) (hz o t z) = FH o t y z := h.ip_lcCh ht (h.mM ht) le_rfl _ _
  have hh (t) (ht : t < 2) (y z) : ip (hz o t y) (hz o t z) = HH o t y z := h.ip_lcCh ht le_rfl le_rfl _ _
  have z0 (n m c d) : ip (lc n c (Ch o 0)) (lc m d (Ch o 1)) = 0 := (Par.lc fun _ _ => h.pCh two_pos _).ip (Par.lc fun _ _ => h.pCh one_lt_two _) rfl
  have z1 (n m c d) : ip (lc n c (Ch o 1)) (lc m d (Ch o 0)) = 0 := by rw [ip_comm, z0]
  rw [sum_rc k]; simp only [formX, formC, sum2, mul_sum, ← sum_add_distrib, ← sum_sub_distrib]
  rw [sum_rc fun y hy => by rw [← sum_dl hy fun z => 2 * ((ip (fz o 0 y) (fz o 0 y) + ip (fz o 1 y) (fz o 1 y)) * (ip (hz o 0 y) u * ip (hz o 0 z) u + ip (hz o 1 y) u * ip (hz o 1 z) u)), ← sum_sub_distrib]]
  refine sum_sym fun y z => ?_
  --> y z : ℕ  ⊢ (long)
  have hf (t) (ht : t < 2) (y z) : ip (hz o t y) (fz o t z) = FH o t z y := (ip_comm _ _).trans (fh t ht z y)
  simp only [xp, AH, AM, AF, Nat.reduceAdd, Nat.reduceMod, Nat.reduceSub, hf 0 two_pos, hf 1 one_lt_two, ff 0 two_pos, ff 1 one_lt_two, fh 0 two_pos, fh 1 one_lt_two, hh 0 two_pos, hh 1 one_lt_two]
  simp only [fz, hz, z0, z1]; split_ifs <;> ring

theorem plasmon (S : St) (q : ℕ → ℕ → ℝ) : S.Bd (fun u => 1 / 2 * formG (nz o) (fun s => nZ o s + nT o s) (GG o) (fz o) (hz o) (Cs o) u +
    ∑ t ∈ range 2, quad (nM o t) (HX o t) (cv o u t))
    (1 / 2 * ∑ s ∈ range 2, ∑ v ∈ range (nZ o s + nT o s), ∫ x, (∑ i, GG o s v (x i) - q s v) ^ 2 * S.ψ x ^ 2) :=
  (S.plasmon (nz o) (fun s => nZ o s + nT o s) (GG o) (fz o) (hz o) (Cs o) (YX o) q (fun _ _ => (tGG ..).rapid) (fun _ _ => (trial_lc (tCh _ _)).rapid)
    (fun _ _ => (trial_lc (tCh _ _)).rapid) (fun _ => (Par.lc fun _ _ => h.pCh two_pos _).ip (Par.lc fun _ _ => h.pCh one_lt_two _) rfl)
    (h.comm.2.1 o h.ho)).mono (fun u hu => by rw [← h.formX_eq hu.trial]; linarith) le_rfl

theorem rt_eq (ht : t < 2) (hp : p < nt o t) : rt o t p = fun x => ∑ a ∈ range (nS (o + 2)), rho1 o t p a x := by
  obtain ⟨_, _, f3, f4, f5, _⟩ := h.comm
  --> left✝¹ : ∀ o < 2, ∀ t < 2, nt o t ≤ nm o t ∧ nm o t ≤ nM o t
  --> left✝ : ∀ o < 2, ∀ s < 2, psd (nz o) fun y z => (if y = z then 1 else 0) - (∑ v ∈ range (nZ o s + nT o s), Cs o s v y * Cs o s v z) / 2 - ∑ v ∈ range (nz o), Ym o s y v * Ym o s z v
  --> f3 : ∀ q < 4, ∀ s < 2, so q s 0 = 0 ∧ so q s (nS q) = if q < 2 then nM q s else nY (q - 2) s + nT (q - 2) s
  --> f4 : ∀ q < 4, ∀ s < 2, ∀ a < nS q, so q s a ≤ so q s (a + 1) ∧ so q s (a + 1) ≤ so q s (nS q) ∧ ∀ i < so q s (a + 1) - so q s a, fsh q (fi q s (so q s a + i) 0) = a
  --> f5 : ∀ o < 2, ∀ t < 2, ∀ p < nt o t, ∀ s < 2, ∀ m < nY o s + nT o s, ∀ b < nM o ((s + t) % 2), act o (fsh (o + 2) (fi (o + 2) s m 0)) (fsh o (fi o ((s + t) % 2) b 0)) = 1 ∨ um_t o (enc t p) (enc s m) b = 0
  --> right✝ : (∀ o < 2, ∀ a < nS (o + 2), ∀ b < nS o, act o a b ≤ 1) ∧ True
  have o4 : o + 2 < 4 := by have := h.ho; omega
  have o4' : o < 4 := by omega
  have e1 (s) (hs : s < 2) : so (o + 2) s (nS (o + 2)) = nY o s + nT o s := by simpa using (f3 _ o4 s hs).2
  have e2 (s) : so o (s % 2) (nS o) = nM o (s % 2) := by rw [(f3 _ o4' _ (by omega)).2, if_pos h.ho]
  ext x
  --> x : Space  ⊢ rt o t p x = ∑ a ∈ range (nS (o + 2)), rho1 o t p a x
  refine (GS_mix _ x).trans ?_
  --> ⊢ ∑ s ∈ range 2, ∑ m ∈ range (nY o s + nT o s), ∑ b ∈ range (nM o ((s + t) % 2)), mixT o s (fun v => ut o t p s v b) m * (F3 (o + 2) s m x * F3 o ((s + t) % 2) b x) = …
  trans ∑ s ∈ range 2, ∑ a ∈ range (nS (o + 2)), ∑ b ∈ range (nS o), ∑ i ∈ range (so (o + 2) s (a + 1) - so (o + 2) s a),
    ∑ j ∈ range (so o ((s + t) % 2) (b + 1) - so o ((s + t) % 2) b), sx (DD o a b) t fun l y w =>
      pcf o t p s (so (o + 2) s a + i) (so o ((s + t) % 2) b + j) l y (2 * w + t) * PQ o t a b l y w x
  --> ⊢ … = ∑ s ∈ range 2, ∑ a ∈ range (nS (o + 2)), ∑ b ∈ range (nS o), ∑ i ∈ range (so (o + 2) s (a + 1) - so (o + 2) s a), ∑ j ∈ range (so o ((s + t) % 2) (b + 1) - so o ((s + t) % 2) b), sx (DD o a b) t fun l y w => pcf o t p s (so (o + 2) s a + i) (so o ((s + t) % 2) b + j) l y (2 * w + t) * PQ o t a b l y w x
  · refine sum_rc fun s hs => ?_
    --> s : ℕ;  hs : s < 2  ⊢ (long)
    have u2 : (s + t) % 2 < 2 := by omega
    rw [← e1 s hs, ← e2, sum_off _ _ (f3 _ o4 s hs).1 fun a ha => (f4 _ o4 s hs a ha).1]
    --> ⊢ ∑ a ∈ range (nS (o + 2)), ∑ i ∈ …, ∑ b ∈ range (so o ((s + t) % 2) (nS o)), mixT o s (fun v => ut o t p s v b) (so (o + 2) s a + i) * (F3 (o + 2) s (so (o + 2) s a + i) x * F3 o ((s + t) % 2) b x) = ∑ a ∈ range (nS (o + 2)), ∑ b ∈ range (nS o), ∑ i ∈ range (so (o + 2) s (a + 1) - so (o + 2) s a), …
    refine sum_rc fun a ha => ?_
    --> a : ℕ;  ha : a < nS (o + 2)  ⊢ (long)
    simp only [sum_off _ _ (f3 _ o4' _ u2).1 fun a ha => (f4 _ o4' _ u2 a ha).1]
    --> ⊢ ∑ x_1 ∈ …, ∑ a_1 ∈ range (nS o), ∑ i ∈ range (so o ((s + t) % 2) (a_1 + 1) - so o ((s + t) % 2) a_1), mixT o s (fun v => ut o t p s v (so o ((s + t) % 2) a_1 + i)) (so (o + 2) s a + x_1) * (F3 (o + 2) s (so (o + 2) s a + x_1) x * F3 o ((s + t) % 2) (so o ((s + t) % 2) a_1 + i) x) = …
    rw [sum_comm]; refine sum_rc fun b hb => sum_rc fun i hi => sum_rc fun j hj => ?_
    --> b : ℕ;  hb : b < nS o;  i : ℕ;  hi : i < so (o + 2) s (a + 1) - so (o + 2) s a;  j : ℕ
    --> hj : j < so o ((s + t) % 2) (b + 1) - so o ((s + t) % 2) b
    --> ⊢ mixT o s (fun v => ut o t p s v (so o ((s + t) % 2) b + j)) (so (o + 2) s a + i) * (F3 (o + 2) s (so (o + 2) s a + i) x * F3 o ((s + t) % 2) (so o ((s + t) % 2) b + j) x) = …
    obtain ⟨_, l1, s1⟩ := f4 _ o4 s hs a ha
    --> left✝ : so (o + 2) s a ≤ so (o + 2) s (a + 1);  l1 : so (o + 2) s (a + 1) ≤ so (o + 2) s (nS (o + 2))
    --> s1 : ∀ i < so (o + 2) s (a + 1) - so (o + 2) s a, fsh (o + 2) (fi (o + 2) s (so (o + 2) s a + i) 0) = a
    obtain ⟨_, l2, s2⟩ := f4 _ o4' _ u2 b hb
    --> left✝ : so o ((s + t) % 2) b ≤ so o ((s + t) % 2) (b + 1)
    --> l2 : so o ((s + t) % 2) (b + 1) ≤ so o ((s + t) % 2) (nS o)
    --> s2 : ∀ i < so o ((s + t) % 2) (b + 1) - so o ((s + t) % 2) b, fsh o (fi o ((s + t) % 2) (so o ((s + t) % 2) b + i) 0) = b
    have hm : so (o + 2) s a + i < nY o s + nT o s := by rw [← e1 s hs]; /-> ⊢ so (o + 2) s a + i < so (o + 2) s (nS (o + 2)) -/ omega
    have hc : so o ((s + t) % 2) b + j < nM o ((s + t) % 2) := by rw [← e2]; /-> ⊢ so o ((s + t) % 2) b + j < so o ((s + t) % 2) (nS o) -/ omega
    replace s1 := s1 i hi; replace s2 := s2 j hj
    --> s1 : fsh (o + 2) (fi (o + 2) s (so (o + 2) s a + i) 0) = a
    --> s2 : fsh o (fi o ((s + t) % 2) (so o ((s + t) % 2) b + j) 0) = b
    generalize so (o + 2) s a + i = m, so o ((s + t) % 2) b + j = c at *
    --> m c : ℕ;  hm : m < nY o s + nT o s;  hc : c < nM o ((s + t) % 2)
    --> s1 : fsh (o + 2) (fi (o + 2) s m 0) = a;  s2 : fsh o (fi o ((s + t) % 2) c 0) = b
    --> ⊢ mixT o s (fun v => ut o t p s v c) m * (F3 (o + 2) s m x * F3 o ((s + t) % 2) c x) = sx (DD o a b) t fun l y w => pcf o t p s m c l y (2 * w + t) * PQ o t a b l y w x
    have em : mixT o s (fun v => ut o t p s v c) m = um_t o (enc t p) (enc s m) c := by
      simp only [um_t, decs_enc hs, decs_enc ht, deci_enc]; rw [um_d, if_pos ⟨hp, hm, hc⟩]; /-> ⊢ … = if m < nY o s then ∑ v ∈ range (nZ o s), ut o t p s v c * CT o s v m else ut o t p s (nZ o s + (m - nY o s)) c -/ rfl
    rw [em]
    --> ⊢ um_t o (enc t p) (enc s m) c * … = …
    rcases f5 o h.ho t ht p hp s hs m hm c hc with H | H
    --> H : act o (fsh (o + 2) (fi (o + 2) s m 0)) (fsh o (fi o ((s + t) % 2) c 0)) = 1
    · rw [prod3 h.mod2 (h.goodG hs hm) (h.good u2 hc) (h.keys2 (s1 ▸ ha) (s2 ▸ hb)) (p := t) (by omega), sx_mul]
      rw [s1, s2] at H ⊢; rw [DD, H, one_mul]
      --> H : act o a b = 1
      --> ⊢ (sx (sd (o + 2) a + sd o b + 1) t fun t_1 u w => um_t o (enc t p) (enc s m) c * (CO (o + 2) 0 (fi (o + 2) s m 0) (fi o ((s + t) % 2) c 0) t_1 * CO (o + 2) 1 (fi (o + 2) s m 1) (fi o ((s + t) % 2) c 1) u * CO (o + 2) 2 (fi (o + 2) s m 2) (fi o ((s + t) % 2) c 2) (2 * w + t) * PM (o + 2) (pidx (o + 2) a b + t_1) (pidx (o + 2) a b + u) (pidx (o + 2) a b + (2 * w + t)) x)) = sx (sd (o + 2) a + sd o b + 1) t …
      refine sx_congr fun l y w _ => ?_
      --> l y w : ℕ;  x✝ : l + y + (2 * w + t) < sd (o + 2) a + sd o b + 1
      --> ⊢ um_t o (enc t p) (enc s m) c * (CO (o + 2) 0 (fi (o + 2) s m 0) (fi o ((s + t) % 2) c 0) l * CO (o + 2) 1 (fi (o + 2) s m 1) (fi o ((s + t) % 2) c 1) y * … * PM (o + 2) (pidx (o + 2) a b + l) (pidx (o + 2) a b + y) (pidx (o + 2) a b + (2 * w + t)) x) = …
      rw [pcf, PQ]; split_ifs with Z
      --> Z : fnn (o + 2) (fi (o + 2) s m 0) + fnn o (fi o ((s + t) % 2) c 0) < l ∨ fnn (o + 2) (fi (o + 2) s m 1) + fnn o (fi o ((s + t) % 2) c 1) < y
      --> ⊢ … = 0 * PM (o + 2) (pidx (o + 2) a b + l) (pidx (o + 2) a b + y) (pidx (o + 2) a b + (2 * w + t)) x
      · have z {k i j l} (H : fnn (o + 2) i + fnn o j < l) : CO (o + 2) k i j l = 0 := by rw [CO, h.mod2, if_pos H]
        rcases Z with Z | Z <;> simp [z Z]
      --> Z : ¬(fnn (o + 2) (fi (o + 2) s m 0) + fnn o (fi o ((s + t) % 2) c 0) < l ∨ fnn (o + 2) (fi (o + 2) s m 1) + fnn o (fi o ((s + t) % 2) c 1) < y)
      --> ⊢ … = um_t o (enc t p) (enc s m) c * (CO (o + 2) 0 (fi (o + 2) s m 0) (fi o ((s + t) % 2) c 0) l * CO (o + 2) 1 (fi (o + 2) s m 1) (fi o ((s + t) % 2) c 1) y * CO (o + 2) 2 (fi (o + 2) s m 2) (fi o ((s + t) % 2) c 2) (2 * w + t)) * PM (o + 2) (pidx (o + 2) a b + l) (pidx (o + 2) a b + y) (pidx (o + 2) a b + (2 * w + t)) x
      · ring
    --> H : um_t o (enc t p) (enc s m) c = 0
    · simp [pcf, H, sx]
  --> ⊢ (∑ s ∈ range 2, ∑ a ∈ range (nS (o + 2)), ∑ b ∈ range (nS o), ∑ i ∈ range (so (o + 2) s (a + 1) - so (o + 2) s a), ∑ j ∈ range (so o ((s + t) % 2) (b + 1) - so o ((s + t) % 2) b), sx (DD o a b) t fun l y w => pcf o t p s (so (o + 2) s a + i) (so o ((s + t) % 2) b + j) l y (2 * w + t) * PQ o t a b l y w x) = …
  · rw [← sum_comm_cycle]; refine sum_rc fun a _ => sum_rc fun b _ => ?_
    --> a : ℕ;  x✝¹ : a < nS (o + 2);  b : ℕ;  x✝ : b < nS o
    --> ⊢ (∑ z ∈ range 2, ∑ i ∈ range (so (o + 2) z (a + 1) - so (o + 2) z a), ∑ j ∈ range (so o ((z + t) % 2) (b + 1) - so o ((z + t) % 2) b), sx (DD o a b) t fun l y w => pcf o t p z (so (o + 2) z a + i) (so o ((z + t) % 2) b + j) l y (2 * w + t) * PQ o t a b l y w x) = rho2 o t p a b x
    simp only [sx_sum, ← sum_mul]
    --> ⊢ (sx (DD o a b) t fun t_1 u w => (∑ i ∈ range 2, ∑ i_1 ∈ range (so (o + 2) i (a + 1) - so (o + 2) i a), ∑ i_2 ∈ range (so o ((i + t) % 2) (b + 1) - so o ((i + t) % 2) b), pcf o t p i (so (o + 2) i a + i_1) (so o ((i + t) % 2) b + i_2) t_1 u (2 * w + t)) * PQ o t a b t_1 u w x) = rho2 o t p a b x
    exact sx_congr fun l y w H => by rw [pc_d, if_pos ⟨hp, H⟩]
theorem prt (ht : t < 2) (p) : Par t (rt o t p) :=
  Par.sum fun s hs => Par.sum fun v hv => ((h.pGG hs hv).mul (Par.lc fun b hb => (h.good (Nat.mod_lt _ two_pos) hb).par)).mod (by omega)
theorem XR1_eq (ht : t < 2) (hp : p < nt o t) (j) : XR1 o t p j = ip (xi o t j) (rt o t p) := by
  rw [xi, rb_ip.ps (tF3 ..) (trt ..) (h.prt ht p), h.rt_eq ht hp, ip_sum' (fun _ => (trho1 ..).rapid) (tF3 ..).rapid]
  --> ⊢ XR1 o t p j = ∑ i ∈ range (nS (o + 2)), ip (F3 o t j) (rho1 o t p i)
  simp only [ip_rho1 (tF3 ..).rapid]
  --> ⊢ XR1 o t p j = ∑ x ∈ range (nS (o + 2)), ∑ b ∈ range (nS o), sx (DD o x b) t fun x_1 y w => pc_d o t p x b w y x_1 * ip (F3 o t j) (PQ o t x b x_1 y w)
  simp only [XR1, mul_sum, pc_t, decs_enc ht, deci_enc, F3, PQ, PM, ip_t3, PA_eq, sel3_0, sel3_1, sel3_2]
  exact sum_rc fun _ _ => sum_rc fun _ _ => sum_rc fun _ _ => sum_rc fun _ _ => sum_rc fun _ _ => by ring
theorem RR1_eq (ht : t < 2) (c : ℕ → ℝ) : quad (nt o t) (RR1 o t) c = ip (lc (nt o t) c (rt o t)) (lc (nt o t) c (rt o t)) := by
  have e : lc (nt o t) c (rt o t) = fun x => ∑ a ∈ range (nS (o + 2)), lc (nt o t) c (fun p => rho1 o t p a) x := by
    ext x; simp only [lc]; rw [sum_comm]; /-> x : Space  ⊢ ∑ i ∈ range (nt o t), c i * rt o t i x = ∑ y ∈ range (nt o t), ∑ x_1 ∈ range (nS (o + 2)), c y * rho1 o t y x_1 x -/ exact sum_rc fun p hp => by rw [h.rt_eq ht hp, mul_sum]
  have r (a) : Rapid (lc (nt o t) c fun p => rho1 o t p a) := (trial_lc fun _ => trho1 ..).rapid
  rw [e, ip_sum r (.sum _ fun _ _ => r _)]; simp only [ip_sum' r (r _)]
  --> ⊢ quad (nt o t) (RR1 o t) c = ∑ x ∈ range (nS (o + 2)), ∑ i ∈ range (nS (o + 2)), ip (lc (nt o t) c fun p => rho1 o t p x) (lc (nt o t) c fun p => rho1 o t p i)
  rw [← sum_tri (fun _ _ => ip_comm _ _) fun _ _ _ _ => rfl]
  --> ⊢ quad (nt o t) (RR1 o t) c = ∑ i ∈ range (nS (o + 2)), ∑ j ∈ range (nS (o + 2)), if i < j then 0 else ↑(if i = j then 1 else 2) * ip … (lc (nt o t) c fun p => rho1 o t p j)
  have w (a b : ℕ) (x : ℝ) : (if a < b then 0 else ((if a = b then 1 else 2 : ℕ) : ℝ) * x) = (if a < b then 0 else ((if a = b then 1 else 2 : ℕ) : ℝ)) * x := by
    rw [ite_mul, zero_mul]
  have tw (a b) : ip (lc (nt o t) c fun p => rho1 o t p a) (lc (nt o t) c fun p => rho1 o t p b) = quad (nt o t) (fun p q => ip (rho1 o t p a) (rho1 o t q b)) c := by
    rw [quad_rs, bil_ip.two (fun _ => trho1 ..) (fun _ => trho1 ..)]
  simp only [w]
  --> ⊢ quad (nt o t) (RR1 o t) c = ∑ x ∈ range (nS (o + 2)), ∑ x_1 ∈ range (nS (o + 2)), (if x < x_1 then 0 else ↑(if x = x_1 then 1 else 2)) * ip (lc (nt o t) c fun p => rho1 o t p x) (lc (nt o t) c fun p => rho1 o t p x_1)
  simp only [tw, ← quad_mul, ← quad_sum]
  --> ⊢ quad (nt o t) (RR1 o t) c = quad (nt o t) (fun i j => ∑ a ∈ range (nS (o + 2)), ∑ a_1 ∈ range (nS (o + 2)), (if a < a_1 then 0 else ↑(if a = a_1 then 1 else 2)) * ip (rho1 o t i a) (rho1 o t j a_1)) c
  refine quad_rc (fun p hp q hq => sum_rc fun a ha => ?_) _
  --> p : ℕ;  hp : p < nt o t;  q : ℕ;  hq : q < nt o t;  a : ℕ;  ha : a < nS (o + 2)
  --> ⊢ ∑ b ∈ range (nS o), ∑ w ∈ range ((act o a b * (sd (o + 2) a + sd o b + 1) + 1 - t) / 2), ∑ y ∈ range (act o a b * (sd (o + 2) a + sd o b + 1) - (2 * w + t)), ∑ x ∈ range (act o a b * (sd (o + 2) a + sd o b + 1) - (2 * w + t) - y), pc_t o (enc t p) a b w y x * pY_t o a b w y x (enc t q) = ∑ a_1 ∈ range (nS (o + 2)), … * ip (rho1 o t p a) (rho1 o t q a_1)
  simp only [ip_comm (rho1 o t p a), ip_rho1 (p := p) (a := a) (trho1 ..).rapid, mul_sum, sx_mul]
  --> ⊢ … = ∑ x ∈ range (nS (o + 2)), ∑ x_1 ∈ range (nS o), sx (DD o a x_1) t fun t_1 u w => (if a < x then 0 else ↑(if a = x then 1 else 2)) * (pc_d o t p a x_1 w u t_1 * ip (rho1 o t q x) (PQ o t a x_1 t_1 u w))
  rw [sum_comm]; refine sum_rc fun b hb => ?_
  --> b : ℕ;  hb : b < nS o
  --> ⊢ … = ∑ x ∈ range (nS (o + 2)), sx (DD o a b) t fun t_1 u w => … * (pc_d o t p a b w u t_1 * ip (rho1 o t q x) (PQ o t a b t_1 u w))
  rw [sx_sum]; refine sx_congr (D := DD o a b) fun x y z H => ?_
  --> x y z : ℕ;  H : x + y + (2 * z + t) < DD o a b
  --> ⊢ pc_t o (enc t p) a b z y x * pY_t o a b z y x (enc t q) = ∑ i ∈ range (nS (o + 2)), (if a < i then 0 else ↑(if a = i then 1 else 2)) * (pc_d o t p a b z y x * ip (rho1 o t q i) (PQ o t a b x y z))
  simp only [pc_t, pY_t, decs_enc ht, deci_enc]
  --> ⊢ pc_d o t p a b z y x * pY_d o a b z y x t q = …
  rw [pY_d, if_pos ⟨hq, H⟩, mul_sum]; refine sum_rc fun a' ha' => ?_
  --> a' : ℕ;  ha' : a' < nS (o + 2)
  --> ⊢ (pc_d o t p a b z y x * if a < a' then 0 else ↑(if a = a' then 1 else 2) * ∑ d ∈ range (nS o), pY1 o t q a' d (pidx (o + 2) a b + x) (pidx (o + 2) a b + y) (pidx (o + 2) a b + (2 * z + t))) = (if a < a' then 0 else ↑(if a = a' then 1 else 2)) * (pc_d o t p a b z y x * ip (rho1 o t q a') (PQ o t a b x y z))
  by_cases L : a < a'
  --> L : a < a'
  · simp [L]
  --> L : ¬a < a'
  rw [if_neg L, if_neg L, mul_left_comm, ip_comm, ip_rho1 (f := PQ o t a b x y z) (tPM ..).rapid]
  --> ⊢ ↑(if a = a' then 1 else 2) * (pc_d o t p a b z y x * …) = ↑(if a = a' then 1 else 2) * (pc_d o t p a b z y x * ∑ b_1 ∈ range (nS o), sx (DD o a' b_1) t fun x_1 y_1 w => pc_d o t q a' b_1 w y_1 x_1 * ip (PQ o t a b x y z) (PQ o t a' b_1 x_1 y_1 w))
  refine congrArg _ (congrArg _ (sum_rc fun b' hb' => ?_))
  --> b' : ℕ;  hb' : b' < nS o
  --> ⊢ pY1 o t q a' b' (pidx (o + 2) a b + x) (pidx (o + 2) a b + y) (pidx (o + 2) a b + (2 * z + t)) = sx (DD o a' b') t fun x_1 y_1 w => pc_d o t q a' b' w y_1 x_1 * ip (PQ o t a b x y z) (PQ o t a' b' x_1 y_1 w)
  simp only [pY1, mul_sum]
  refine sx_congr (D := DD o a' b') fun x' y' z' H' => ?_
  --> x' y' z' : ℕ;  H' : x' + y' + (2 * z' + t) < DD o a' b'
  --> ⊢ PP o 2 (pidx (o + 2) a b + (2 * z + t)) (pidx (o + 2) a' b' + (2 * z' + t)) * (PP o 1 (pidx (o + 2) a b + y) (pidx (o + 2) a' b' + y') * (PP o 0 (pidx (o + 2) a b + x) (pidx (o + 2) a' b' + x') * pc_t o (enc t q) a' b' z' y' x')) = pc_d o t q a' b' z' y' x' * ip (PQ o t a b x y z) (PQ o t a' b' x' y' z')
  have le {a b} (ha : a < nS (o + 2)) (hb : b < nS o) : DD o a b ≤ sd (o + 2) a + sd o b + 1 :=
    mul_le_of_le_one_left (Nat.zero_le _) (h.comm.2.2.2.2.2.1 o h.ho a ha b hb)
  have k (k l l') (hl : l < DD o a b) (hl' : l' < DD o a' b') : PP o k (pidx (o + 2) a b + l) (pidx (o + 2) a' b' + l') =
      ∫ x, pm (o + 2) k (pidx (o + 2) a b + l) x * pm (o + 2) k (pidx (o + 2) a' b' + l') x := by
    rw [PP, (h.keys2 ha hb l (hl.trans_le (le ha hb))).1, (h.keys2 ha' hb' l' (hl'.trans_le (le ha' hb'))).1, if_pos (by omega)]
    --> ⊢ ov (eT (o + 2) (pidx (o + 2) a b + l)) 0 (EX (o + 2) (pidx (o + 2) a b + l) k) (EP (o + 2) (pidx (o + 2) a b + l)) (EX (o + 2) (pidx (o + 2) a b + l) k) (eT (o + 2) (pidx (o + 2) a' b' + l')) 0 (EX (o + 2) (pidx (o + 2) a' b' + l') k) (EP (o + 2) (pidx (o + 2) a' b' + l')) (EX (o + 2) (pidx (o + 2) a' b' + l') k) = …
    exact (ov_eq (add_pos (EP_pos _ _) (EP_pos _ _)) ..).symm
  rw [k _ _ _ (by omega) (by omega), k _ _ _ (by omega) (by omega), k _ _ _ (by omega) (by omega)]
  --> ⊢ (∫ (x : ℝ), pm (o + 2) 2 (pidx (o + 2) a b + (2 * z + t)) x * pm (o + 2) 2 (pidx (o + 2) a' b' + (2 * z' + t)) x) * ((∫ (x : ℝ), pm (o + 2) 1 (pidx (o + 2) a b + y) x * pm (o + 2) 1 (pidx (o + 2) a' b' + y') x) * ((∫ (x_1 : ℝ), pm (o + 2) 0 (pidx (o + 2) a b + x) x_1 * pm (o + 2) 0 (pidx (o + 2) a' b' + x') x_1) * pc_t o (enc t q) a' b' z' y' x')) = …
  simp only [pc_t, decs_enc ht, deci_enc, PQ, PM, ip_t3, sel3_0, sel3_1, sel3_2]; /-> ⊢ … * (… * (… * pc_d o t q a' b' z' y' x')) = pc_d o t q a' b' z' y' x' * (((∫ (x_1 : ℝ), pm (o + 2) 0 (pidx (o + 2) a b + x) x_1 * pm (o + 2) 0 (pidx (o + 2) a' b' + x') x_1) * ∫ (x : ℝ), pm (o + 2) 1 (pidx (o + 2) a b + y) x * pm (o + 2) 1 (pidx (o + 2) a' b' + y') x) * ∫ (x : ℝ), pm (o + 2) 2 (pidx (o + 2) a b + (2 * z + t)) x * pm (o + 2) 2 (pidx (o + 2) a' b' + (2 * z' + t)) x) -/ ring
end B4
end W
end
end

-- Module Point
def Point.Facts : Prop :=
  (∀ «o» : ℕ, «o» < (2 : ℕ) → (((0 : ℕ) < (Numerics.«nB» «o»)) ∧ (((0 : ℕ) < (Numerics.«nmesh» (0 : ℕ))) ∧ (((Numerics.«mesh» (0 : ℕ) (0 : ℕ)) = (0 : ℝ)) ∧ (((Numerics.«mesh» (0 : ℕ) (Numerics.«nmesh» (0 : ℕ))) = (0 : ℝ)) ∧ (((0 : ℝ) < (Numerics.«par» «o» (1 : ℕ))) ∧ (((0 … (the rest restates the numerics in Lean)
section
noncomputable section
namespace W
open QM Finset Numerics
open Real (exp)
variable {o a b A : ℕ}

theorem LG_at {j} (e : sat o (ls o + j) = a) (ha : a < 5) (m : o % 2 = o) (x) : LG o j x = exp (-LA o j * ‖x - NU o a‖ ^ 2) := by
  have : LX o j = nucX o a := funext fun k => by rw [LX, EC, e, if_pos ha, m]
  rw [LG, this]; /-> ⊢ gs (LA o j) (pt (nucX o a)) x = exp (-LA o j * ‖x - NU o a‖ ^ 2) -/ rfl
def atS (o a : ℕ) (c : ℕ → ℝ) (x : Space) : ℝ := ∑ j ∈ range (nD o), (if sat o (ls o + j) = a then c j else 0) * LG o j x
def LS (o : ℕ) (c : ℕ → ℝ) : Fn := lc (nL o) c fun j => ps 0 (LG o j)
def Dl (o : ℕ) : Fn := fun x => Vt o x + par o 5 - vv o x
def dK (o : ℕ) : Fn := fun x => ∑ s ∈ range 2, ∑ v ∈ range (nZ o s + nT o s), GG o s v x ^ 2 / nu o s v
def dC (o A : ℕ) : Fn := fun x => cpar o A 0 ^ 2 * gs (2 * cpar o A 1) (NU o A) x
def XY (o w m i j c : ℕ) : ℝ := if c < ncl o w ∧ (w ≠ 0 ∨ m = 2) then
  ∑ l ∈ range (coff o (c + 1) - coff o c), VW o w m i (coff o c + l) * VY o m 1 j (coff o c + l) else 0
def NL (o w i j k : ℕ) : ℝ := ∑ c ∈ range (ncl o w), if w = 0 then XY o w 2 i j c * VZ o 2 k c else
  XY o w 2 i j c * VZ o 2 k c + XY o w 1 i j c * VZ o 1 k c + XY o w 0 i j c * VZ o 0 k c
section
variable {g h : ℕ → ℝ} {d : ℕ → ℝ → ℝ} {e : ℕ → ℕ} {M : Mn} {x : ℝ}
theorem Loc.up (L : Loc g d h e M x) {f f1 f2 O B : ℝ → ℝ} (A s : ℝ) (d1 : ∀ x, HasDerivAt f (f1 x) x) (d2 : ∀ x, HasDerivAt f1 (f2 x) x)
    (hO : ∀ d x y, 0 ≤ d → d ≤ |x - A| → d ≤ |y - A| → s * f x - s * f y ≤ O d) (hB : ∀ d y, 0 ≤ d → d ≤ |y - A| → 0 ≤ B d ∧ 0 ≤ s * f2 y + B d) :
    max 0 (s * (f x - M.m fun i => f (g i))) ≤ M.m fun i => if e i = 0 then O (d i A) else min (O (d i A)) (h i * B (d i A)) := by
  obtain ⟨u, v, hx, H⟩ := L
  --> u v : ℝ;  hx : x ∈ Set.Icc u v
  --> H : ∀ (i : ℕ), M.Has i → g i ∈ Set.Icc u v ∧ (∀ (A : ℝ), 0 ≤ d i A ∧ ∀ y ∈ Set.Icc u v, d i A ≤ |y - A|) ∧ (e i ≠ 0 → x = M.m g ∧ (g M.i - g M.j) ^ 2 / 8 ≤ h i)
  refine (M.const _).ge.trans (M.mono fun i hi => ?_)
  --> i : ℕ;  hi : M.Has i
  --> ⊢ max 0 (s * (f x - M.m fun i => f (g i))) ≤ if e i = 0 then O (d i A) else min (O (d i A)) (h i * B (d i A))
  obtain ⟨_, D, C⟩ := H i hi
  --> left✝ : g i ∈ Set.Icc u v;  D : ∀ (A : ℝ), 0 ≤ d i A ∧ ∀ y ∈ Set.Icc u v, d i A ≤ |y - A|
  --> C : e i ≠ 0 → x = M.m g ∧ (g M.i - g M.j) ^ 2 / 8 ≤ h i
  obtain ⟨d0, D⟩ := D A
  --> d0 : 0 ≤ d i A;  D : ∀ y ∈ Set.Icc u v, d i A ≤ |y - A|
  have o : max 0 (s * (f x - M.m fun i => f (g i))) ≤ O (d i A) := by
    have b := M.mono (w := fun i => s * f (g i)) (v := fun _ => s * f x - O (d i A)) fun j hj => by
      --> j : ℕ;  hj : M.Has j  ⊢ s * f x - O (d i A) ≤ s * f (g j)
      linarith [hO _ x (g j) d0 (D _ hx) (D _ (H j hj).1)]
    --> b : (M.m fun x_1 => s * f x - O (d i A)) ≤ M.m fun i => s * f (g i)
    simp only [Mn.m] at b ⊢
    --> b : M.l * (s * f x - O (d i A)) + (1 - M.l) * (s * f x - O (d i A)) ≤ M.l * (s * f (g M.i)) + (1 - M.l) * (s * f (g M.j))
    --> ⊢ max 0 (s * (f x - (M.l * f (g M.i) + (1 - M.l) * f (g M.j)))) ≤ O (d i A)
    exact max_le (by linarith [hO _ x x d0 (D _ hx) (D _ hx)]) (by linarith)
  split_ifs with z
  --> z : e i = 0  ⊢ max 0 (s * (f x - M.m fun i => f (g i))) ≤ O (d i A)
  · exact o
  --> z : ¬e i = 0  ⊢ max 0 (s * (f x - M.m fun i => f (g i))) ≤ min (O (d i A)) (h i * B (d i A))
  refine le_min o ?_
  --> ⊢ max 0 (s * (f x - M.m fun i => f (g i))) ≤ h i * B (d i A)
  obtain ⟨ex, hh⟩ := C z
  --> ex : x = M.m g;  hh : (g M.i - g M.j) ^ 2 / 8 ≤ h i
  have b (y) (hy : y ∈ Set.Icc u v) := hB _ y d0 (D y hy)
  --> b : ∀ y ∈ Set.Icc u v, 0 ≤ B (d i A) ∧ 0 ≤ s * f2 y + B (d i A)
  generalize B (d i A) = K at b ⊢
  --> K : ℝ;  b : ∀ y ∈ Set.Icc u v, 0 ≤ K ∧ 0 ≤ s * f2 y + K
  --> ⊢ max 0 (s * (f x - M.m fun i => f (g i))) ≤ h i * K
  have K0 : 0 ≤ K := (b x hx).1
  refine max_le (mul_nonneg (le_trans (by positivity) hh) K0) ?_
  --> ⊢ s * (f x - M.m fun i => f (g i)) ≤ h i * K
  have D1 (y) : HasDerivAt (fun y => s * f y + K / 2 * y ^ 2) (s * f1 y + K * y) y :=
    (((d1 y).const_mul s).add ((hasDerivAt_pow 2 y).const_mul _)).congr_deriv (by simp; ring)
  have D2 (y) : HasDerivAt (fun y => s * f1 y + K * y) (s * f2 y + K) y :=
    (((d2 y).const_mul s).add ((hasDerivAt_id' y).const_mul _)).congr_deriv (by simp)
  have := (convexOn_of_hasDerivWithinAt2_nonneg (convex_Icc u v) (fun y _ => (D1 y).continuousAt.continuousWithinAt)
    (fun y _ => (D1 y).hasDerivWithinAt) (fun y _ => (D2 y).hasDerivWithinAt) fun y hy => (b y (interior_subset hy)).2).2
    (H _ (.inl rfl)).1 (H _ (.inr rfl)).1 M.l0 (sub_nonneg.2 M.l1) (by ring)
  --> this : (fun y => s * f y + K / 2 * y ^ 2) (M.l • g M.i + (1 - M.l) • g M.j) ≤ M.l • (fun y => s * f y + K / 2 * y ^ 2) (g M.i) + (1 - M.l) • (fun y => s * f y + K / 2 * y ^ 2) (g M.j)
  simp only [smul_eq_mul] at this
  --> this : s * f (M.l * g M.i + (1 - M.l) * g M.j) + K / 2 * (M.l * g M.i + (1 - M.l) * g M.j) ^ 2 ≤ M.l * (s * f (g M.i) + K / 2 * g M.i ^ 2) + (1 - M.l) * (s * f (g M.j) + K / 2 * g M.j ^ 2)
  rw [ex]; unfold Mn.m
  --> ⊢ s * (f (M.l * g M.i + (1 - M.l) * g M.j) - (M.l * (fun i => f (g i)) M.i + (1 - M.l) * (fun i => f (g i)) M.j)) ≤ h i * K
  linarith [mul_le_mul_of_nonneg_right hh K0, mul_nonneg K0 (sq_nonneg ((g M.i - g M.j) * (M.l - 1 / 2)))]
def Ap2 (M : Mn) (F : ℝ) (v : ℕ → ℝ) (e : ℕ → ℕ → ℝ) : Prop := 0 ≤ F ∧ F ≤ M.m v + M.m (e 2) ∧ M.m v - M.m (e 1) ≤ F ∧ 0 ≤ M.m (e 1)
theorem Loc.gauss1 (L : Loc g d h e M x) {a : ℝ} (ha : 0 < a) (A : ℝ) :
    Ap2 M (exp (-a * (x - A) ^ 2)) (fun i => exp (-a * (g i - A) ^ 2)) fun m i => errS m a (d i A) (h i) (e i) := by
  have D (x) := (((hasDerivAt_id' x).sub_const A).fun_pow 2).const_mul (-a) |>.exp
  --> D : ∀ (x : ℝ), HasDerivAt (fun x => exp (-a * (x - A) ^ 2)) (exp (-a * (x - A) ^ 2) * (-a * (↑2 * (x - A) ^ (2 - 1) * 1))) x
  have sq' {d y : ℝ} (a0 : 0 ≤ d) (b : d ≤ |y - A|) : a * d ^ 2 ≤ a * (y - A) ^ 2 := by rw [← sq_abs (y - A)]; gcongr
  have k (s : ℝ) (hs : s = 1 ∨ s = -1) (B : ℝ → ℝ) (hB : ∀ u t, u ≤ t → 0 ≤ B u ∧ 0 ≤ s * ((2 * t - 1) * exp (-t)) + B u) :=
    L.up (f := fun x => exp (-a * (x - A) ^ 2)) (f1 := fun x => -2 * a * (x - A) * exp (-a * (x - A) ^ 2))
    (f2 := fun x => 2 * a * (2 * (a * (x - A) ^ 2) - 1) * exp (-(a * (x - A) ^ 2))) (O := fun d => exp (-(a * d ^ 2)))
    (B := fun d => 2 * a * B (a * d ^ 2)) A s (fun x => (D x).congr_deriv (by simp; /-> L : Loc g d h e M x✝;  s : ℝ;  hs : s = 1 ∨ s = -1;  B : ℝ → ℝ;  hB : ∀ (u t : ℝ), u ≤ t → 0 ≤ B u ∧ 0 ≤ s * ((2 * t - 1) * exp (-t)) + B u  ⊢ exp (-(a * (x - A) ^ 2)) * (a * (2 * (x - A))) = 2 * a * (x - A) * exp (-(a * (x - A) ^ 2)) -/ ring))
    (fun x => ((((hasDerivAt_id' x).sub_const A).const_mul _).mul (D x)).congr_deriv (by simp; /-> L : Loc g d h e M x✝;  s : ℝ;  hs : s = 1 ∨ s = -1;  B : ℝ → ℝ;  hB : ∀ (u t : ℝ), u ≤ t → 0 ≤ B u ∧ 0 ≤ s * ((2 * t - 1) * exp (-t)) + B u  ⊢ -(2 * a * exp (-(a * (x - A) ^ 2))) + 2 * a * (x - A) * (exp (-(a * (x - A) ^ 2)) * (a * (2 * (x - A)))) = 2 * a * (2 * (a * (x - A) ^ 2) - 1) * exp (-(a * (x - A) ^ 2)) -/ ring))
    (fun d x y d0 p q => by
      --> L : Loc g d✝ h e M x✝;  s : ℝ;  hs : s = 1 ∨ s = -1;  B : ℝ → ℝ
      --> hB : ∀ (u t : ℝ), u ≤ t → 0 ≤ B u ∧ 0 ≤ s * ((2 * t - 1) * exp (-t)) + B u;  d y : ℝ;  d0 : 0 ≤ d
      --> p : d ≤ |x - A|;  q : d ≤ |y - A|
      --> ⊢ s * exp (-a * (x - A) ^ 2) - s * exp (-a * (y - A) ^ 2) ≤ exp (-(a * d ^ 2))
      have p := Real.exp_le_exp.2 (neg_le_neg (sq' d0 p)); have q := Real.exp_le_exp.2 (neg_le_neg (sq' d0 q))
      --> p : exp (-(a * (x - A) ^ 2)) ≤ exp (-(a * d ^ 2));  q : exp (-(a * (y - A) ^ 2)) ≤ exp (-(a * d ^ 2))
      simp only [neg_mul]
      --> ⊢ s * exp (-(a * (x - A) ^ 2)) - s * exp (-(a * (y - A) ^ 2)) ≤ exp (-(a * d ^ 2))
      rcases hs with rfl | rfl <;> linarith [Real.exp_pos (-(a * (x - A) ^ 2)), Real.exp_pos (-(a * (y - A) ^ 2))])
    fun d y d0 p => by
      --> L : Loc g d✝ h e M x;  s : ℝ;  hs : s = 1 ∨ s = -1;  B : ℝ → ℝ
      --> hB : ∀ (u t : ℝ), u ≤ t → 0 ≤ B u ∧ 0 ≤ s * ((2 * t - 1) * exp (-t)) + B u;  d y : ℝ;  d0 : 0 ≤ d
      --> p : d ≤ |y - A|
      --> ⊢ 0 ≤ 2 * a * B (a * d ^ 2) ∧ 0 ≤ s * (2 * a * (2 * (a * (y - A) ^ 2) - 1) * exp (-(a * (y - A) ^ 2))) + 2 * a * B (a * d ^ 2)
      obtain ⟨p, q⟩ := hB _ _ (sq' d0 p)
      --> p : 0 ≤ B (a * d ^ 2)
      --> q : 0 ≤ s * ((2 * (a * (y - A) ^ 2) - 1) * exp (-(a * (y - A) ^ 2))) + B (a * d ^ 2)
      exact ⟨by positivity, by linarith [mul_nonneg ha.le q]⟩
  --> k : ∀ (s : ℝ), s = 1 ∨ s = -1 → ∀ (B : ℝ → ℝ), (∀ (u t : ℝ), u ≤ t → 0 ≤ B u ∧ 0 ≤ s * ((2 * t - 1) * exp (-t)) + B u) → max 0 (s * (exp (-a * (x - A) ^ 2) - M.m fun i => exp (-a * (g i - A) ^ 2))) ≤ M.m fun i => if e i = 0 then exp (-(a * d i A ^ 2)) else min (exp (-(a * d i A ^ 2))) (h i * (2 * a * B (a * d i A ^ 2)))
  have up : _ ≤ M.m fun i => errS 2 a (d i A) (h i) (e i) := k 1 (.inl rfl) (fun u => max 0 (1 - 2 * u) * exp (-u)) fun u t l => ⟨by positivity, by
    --> u t : ℝ;  l : u ≤ t  ⊢ 0 ≤ 1 * ((2 * t - 1) * exp (-t)) + max 0 (1 - 2 * u) * exp (-u)
    have : (1 - 2 * t) * exp (-t) ≤ max 0 (1 - 2 * u) * exp (-u) :=
      mul_le_mul (le_max_of_le_right (by linarith)) (by gcongr) (by positivity) (by positivity)
    linarith⟩
  --> up : max 0 (1 * (exp (-a * (x - A) ^ 2) - M.m fun i => exp (-a * (g i - A) ^ 2))) ≤ M.m fun i => errS 2 a (d i A) (h i) (e i)
  have dn : _ ≤ M.m fun i => errS 1 a (d i A) (h i) (e i) := k (-1) (.inr rfl) (fun u => (2 * max u (3 / 2) - 1) * exp (-max u (3 / 2))) fun u t l => by
    --> u t : ℝ;  l : u ≤ t
    --> ⊢ 0 ≤ (2 * max u (3 / 2) - 1) * exp (-max u (3 / 2)) ∧ 0 ≤ -1 * ((2 * t - 1) * exp (-t)) + (2 * max u (3 / 2) - 1) * exp (-max u (3 / 2))
    have m1 := le_max_right u (3 / 2)
    --> m1 : 3 / 2 ≤ max u (3 / 2)
    have m2 : 0 ≤ (max u (3 / 2) - 3 / 2) * (t - max u (3 / 2)) := by rcases max_cases u (3 / 2) with c | c <;> rw [c.1] <;> nlinarith [c.2]
    generalize max u (3 / 2) = m at *
    --> m : ℝ;  m1 : 3 / 2 ≤ m;  m2 : 0 ≤ (m - 3 / 2) * (t - m)
    --> ⊢ 0 ≤ (2 * m - 1) * exp (-m) ∧ 0 ≤ -1 * ((2 * t - 1) * exp (-t)) + (2 * m - 1) * exp (-m)
    refine ⟨mul_nonneg (by linarith) (by positivity), ?_⟩
    --> ⊢ 0 ≤ -1 * ((2 * t - 1) * exp (-t)) + (2 * m - 1) * exp (-m)
    have : 2 * t - 1 ≤ (2 * m - 1) * exp (t - m) := by nlinarith [Real.add_one_le_exp (t - m)]
    rw [show exp (-m) = exp (t - m) * exp (-t) by rw [← Real.exp_add]; congr 1; /-> ⊢ -m = t - m + -t -/ ring]
    --> ⊢ 0 ≤ -1 * ((2 * t - 1) * exp (-t)) + (2 * m - 1) * (exp (t - m) * exp (-t))
    linarith [mul_le_mul_of_nonneg_right this (Real.exp_nonneg (-t))]
  --> dn : max 0 (-1 * (exp (-a * (x - A) ^ 2) - M.m fun i => exp (-a * (g i - A) ^ 2))) ≤ M.m fun i => errS 1 a (d i A) (h i) (e i)
  rw [max_le_iff] at up dn
  --> up : (0 ≤ …) ∧ 1 * (exp (-a * (x - A) ^ 2) - M.m fun i => exp (-a * (g i - A) ^ 2)) ≤ M.m fun i => errS 2 a (d i A) (h i) (e i)
  --> dn : (0 ≤ …) ∧ -1 * (exp (-a * (x - A) ^ 2) - M.m fun i => exp (-a * (g i - A) ^ 2)) ≤ M.m fun i => errS 1 a (d i A) (h i) (e i)
  exact ⟨by positivity, by linarith, by linarith, dn.1⟩
theorem Loc.gauss2 (L : Loc g d h e M x) {a : ℝ} (ha : 0 < a) (A : ℝ) :
    Ap2 M (exp (-a * (x - A) ^ 2)) (fun i => exp (-a * (g i - A) ^ 2)) fun m i => errT m a (d i A) (h i) (e i) (exp (-a * (g i - A) ^ 2)) := by
  have p := L.gauss1 ha A
  --> p : Ap2 M (exp (-a * (x - A) ^ 2)) (fun i => exp (-a * (g i - A) ^ 2)) fun m i => errS m a (d i A) (h i) (e i)
  by_cases H : a > 2500
  --> H : a > 2500
  · refine ⟨p.1, ?_, by simpa [errT] using p.2.2⟩
    --> ⊢ exp (-a * (x - A) ^ 2) ≤ (M.m fun i => exp (-a * (g i - A) ^ 2)) + M.m ((fun m i => …) 2)
    obtain ⟨u, v, hx, K⟩ := L
    --> u v : ℝ;  hx : x ∈ Set.Icc u v
    --> K : ∀ (i : ℕ), M.Has i → g i ∈ Set.Icc u v ∧ (∀ (A : ℝ), 0 ≤ d i A ∧ ∀ y ∈ Set.Icc u v, d i A ≤ |y - A|) ∧ (e i ≠ 0 → x = M.m g ∧ (g M.i - g M.j) ^ 2 / 8 ≤ h i)
    have := M.mono (v := fun _ => exp (-a * (x - A) ^ 2)) (w := fun i => exp (-(a * d i A ^ 2))) fun i hi => by
      --> i : ℕ;  hi : M.Has i  ⊢ exp (-a * (x - A) ^ 2) ≤ exp (-(a * d i A ^ 2))
      obtain ⟨d0, D⟩ := (K i hi).2.1 A
      --> d0 : 0 ≤ d i A;  D : ∀ y ∈ Set.Icc u v, d i A ≤ |y - A|
      have := D x hx
      --> this : d i A ≤ |x - A|
      rw [neg_mul, ← sq_abs (x - A)]; /-> ⊢ exp (-(a * |x - A| ^ 2)) ≤ exp (-(a * d i A ^ 2)) -/ gcongr
    --> this : (M.m fun x_1 => exp (-a * (x - A) ^ 2)) ≤ M.m fun i => exp (-(a * d i A ^ 2))
    simp only [errT, H, and_self, if_true, Mn.m] at this ⊢; /-> this : M.l * exp (-a * (x - A) ^ 2) + (1 - M.l) * exp (-a * (x - A) ^ 2) ≤ M.l * exp (-(a * d M.i A ^ 2)) + (1 - M.l) * exp (-(a * d M.j A ^ 2))  ⊢ exp (-a * (x - A) ^ 2) ≤ M.l * exp (-a * (g M.i - A) ^ 2) + (1 - M.l) * exp (-a * (g M.j - A) ^ 2) + (M.l * (exp (-(a * d M.i A ^ 2)) - exp (-a * (g M.i - A) ^ 2)) + (1 - M.l) * (exp (-(a * d M.j A ^ 2)) - exp (-a * (g M.j - A) ^ 2))) -/ linarith
  --> H : ¬a > 2500
  · simpa only [errT, H, and_false, if_false] using p
theorem Ap2.avg {F G : ℝ} {v w : ℕ → ℝ} {a b : ℕ → ℕ → ℝ} (p : Ap2 M F v a) (q : Ap2 M G w b) :
    Ap2 M ((F + G) / 2) (fun i => (v i + w i) / 2) fun m i => (a m i + b m i) / 2 := by
  simp only [Ap2, Mn.m] at *; refine ⟨?_, ?_, ?_, ?_⟩ <;> linarith
theorem Up.prod2 {M : ℕ → Mn} {X Y Z : ℝ} {x y z : ℕ → ℝ} {a b c : ℕ → ℕ → ℝ} (p : Ap2 (M 0) X x a) (q : Ap2 (M 1) Y y b) (r : Ap2 (M 2) Z z c)
    (x0 : ∀ i, 0 ≤ x i) (y0 : ∀ i, 0 ≤ y i) (z0 : ∀ i, 0 ≤ z i) (w : ℝ) :
    Up M (w * (X * Y * Z)) fun i j k => max w 0 * (x i + a 2 i) * (y j + b 2 j) * (z k + c 2 k) +
      -min w 0 * (x i + a 1 i) * (y j + b 1 j) * (z k + c 1 k) + 2 * min w 0 * x i * y j * z k := by
  have X0 := p.1; have Y0 := q.1; have Z0 := r.1
  --> X0 : 0 ≤ X;  Y0 : 0 ≤ Y;  Z0 : 0 ≤ Z
  rcases le_total 0 w with w0 | w0
  --> w0 : 0 ≤ w
  · rw [max_eq_left w0, min_eq_right w0]
    --> ⊢ Up M (w * (X * Y * Z)) fun i j k => w * (x i + a 2 i) * (y j + b 2 j) * (z k + c 2 k) + -0 * (x i + a 1 i) * (y j + b 1 j) * (z k + c 1 k) + 2 * 0 * x i * y j * z k
    have l (M : Mn) (u : ℝ) (f g : ℕ → ℝ) : M.m (fun k => u * (f k + g k)) = u * (M.m f + M.m g) := by simp only [Mn.m]; /-> ⊢ M.l * (u * (f M.i + g M.i)) + (1 - M.l) * (u * (f M.j + g M.j)) = u * (M.l * f M.i + (1 - M.l) * f M.j + (M.l * g M.i + (1 - M.l) * g M.j)) -/ ring
    simp only [Up, m3, neg_zero, mul_zero, zero_mul, add_zero, l]
    --> ⊢ w * (X * Y * Z) ≤ (M 0).m fun i => (M 1).m fun j => w * (x i + a 2 i) * (y j + b 2 j) * ((M 2).m z + (M 2).m (c 2))
    have a1 := p.2.1; have a2 := q.2.1; have a3 := r.2.1
    --> a1 : X ≤ (M 0).m x + (M 0).m (a 2);  a2 : Y ≤ (M 1).m y + (M 1).m (b 2)
    --> a3 : Z ≤ (M 2).m z + (M 2).m (c 2)
    have := X0.trans a1; have := Y0.trans a2
    --> this✝ : 0 ≤ (M 0).m x + (M 0).m (a 2);  this : 0 ≤ (M 1).m y + (M 1).m (b 2)
    refine le_trans (b := w * (((M 0).m x + (M 0).m (a 2)) * ((M 1).m y + (M 1).m (b 2)) * ((M 2).m z + (M 2).m (c 2)))) (by gcongr) (le_of_eq ?_)
    --> ⊢ w * (((M 0).m x + (M 0).m (a 2)) * ((M 1).m y + (M 1).m (b 2)) * ((M 2).m z + (M 2).m (c 2))) = …
    generalize (M 2).m z + (M 2).m (c 2) = u
    --> u : ℝ  ⊢ w * (… * u) = (M 0).m fun i => (M 1).m fun j => w * (x i + a 2 i) * (y j + b 2 j) * u
    simp only [Mn.m]; ring
  --> w0 : w ≤ 0
  · have k {M X x a} (p : Ap2 M X x a) : Ap M (min X (M.m x)) x (a 1) := by
      rw [Ap, abs_le]; /-> ⊢ -M.m (a 1) ≤ min X (M.m x) - M.m x ∧ min X (M.m x) - M.m x ≤ M.m (a 1) -/ rcases min_cases X (M.m x) with c | c <;> constructor <;> linarith [p.2.2.1, p.2.2.2]
    have n (M : Mn) {x : ℕ → ℝ} (h : ∀ i, 0 ≤ x i) : 0 ≤ M.m x := (M.const 0).ge.trans (M.mono fun i _ => h i)
    have := n (M 1) y0; have := n (M 2) z0
    --> this✝ : 0 ≤ (M 1).m y;  this : 0 ≤ (M 2).m z
    refine (Up.prod (k p) (k q) (k r) x0 y0 z0 w).mono (mul_le_mul_of_nonpos_left (by gcongr <;> exact min_le_left _ _) w0) fun _ _ _ _ _ _ => le_of_eq ?_
    --> x✝⁵ x✝⁴ x✝³ : ℕ;  x✝² : (M 0).Has x✝⁵;  x✝¹ : (M 1).Has x✝⁴;  x✝ : (M 2).Has x✝³
    --> ⊢ |w| * (x x✝⁵ + a 1 x✝⁵) * (y x✝⁴ + b 1 x✝⁴) * (z x✝³ + c 1 x✝³) + (w - |w|) * x x✝⁵ * y x✝⁴ * z x✝³ = max w 0 * (x x✝⁵ + a 2 x✝⁵) * (y x✝⁴ + b 2 x✝⁴) * (z x✝³ + c 2 x✝³) + -min w 0 * (x x✝⁵ + a 1 x✝⁵) * (y x✝⁴ + b 1 x✝⁴) * (z x✝³ + c 1 x✝³) + 2 * min w 0 * x x✝⁵ * y x✝⁴ * z x✝³
    rw [max_eq_right w0, min_eq_left w0, abs_of_nonpos w0]; /-> ⊢ -w * (x x✝⁵ + a 1 x✝⁵) * (y x✝⁴ + b 1 x✝⁴) * (z x✝³ + c 1 x✝³) + (w - -w) * x x✝⁵ * y x✝⁴ * z x✝³ = 0 * (x x✝⁵ + a 2 x✝⁵) * (y x✝⁴ + b 2 x✝⁴) * (z x✝³ + c 2 x✝³) + -w * (x x✝⁵ + a 1 x✝⁵) * (y x✝⁴ + b 1 x✝⁴) * (z x✝³ + c 1 x✝³) + 2 * w * x x✝⁵ * y x✝⁴ * z x✝³ -/ ring
end
def NL' (o w i j k : ℕ) : ℝ := ∑ c ∈ range (ncl o w), (if lev (|XY o w 2 i j c| + |XY o w 1 i j c| + |XY o w 0 i j c|) 0.0000005 1000 + ZF o k c ≤ 2 then 0 else
  if w = 0 then XY o w 2 i j c * VZ o 2 k c else XY o w 2 i j c * VZ o 2 k c + XY o w 1 i j c * VZ o 1 k c + XY o w 0 i j c * VZ o 0 k c) + ncl o w * 0.000003
theorem NL_le (o w i j k : ℕ) : NL o w i j k ≤ NL' o w i j k := by
  rw [NL', show (ncl o w : ℝ) * 0.000003 = ∑ _c ∈ range (ncl o w), 0.000003 by simp, ← sum_add_distrib]
  --> ⊢ NL o w i j k ≤ ∑ x ∈ range (ncl o w), ((if lev (|XY o w 2 i j x| + |XY o w 1 i j x| + |XY o w 0 i j x|) 5e-7 1000 + ZF o k x ≤ 2 then 0 else if w = 0 then XY o w 2 i j x * VZ o 2 k x else XY o w 2 i j x * VZ o 2 k x + XY o w 1 i j x * VZ o 1 k x + XY o w 0 i j x * VZ o 0 k x) + 3e-6)
  refine sum_rle fun c _ => ?_
  --> c : ℕ;  x✝ : c < ncl o w
  --> ⊢ (if w = 0 then XY o w 2 i j c * VZ o 2 k c else XY o w 2 i j c * VZ o 2 k c + XY o w 1 i j c * VZ o 1 k c + XY o w 0 i j c * VZ o 0 k c) ≤ (if lev (|XY o w 2 i j c| + |XY o w 1 i j c| + |XY o w 0 i j c|) 5e-7 1000 + ZF o k c ≤ 2 then 0 else if w = 0 then XY o w 2 i j c * VZ o 2 k c else XY o w 2 i j c * VZ o 2 k c + XY o w 1 i j c * VZ o 1 k c + XY o w 0 i j c * VZ o 0 k c) + 3e-6
  rw [ZF]
  --> ⊢ … ≤ (if … + lev (|VZ o 2 k c| + |VZ o 1 k c| + |VZ o 0 k c|) 3e-9 6 ≤ 2 then 0 else …) + 3e-6
  generalize XY o w 2 i j c = a2, XY o w 1 i j c = a1, XY o w 0 i j c = a0, VZ o 2 k c = b2, VZ o 1 k c = b1, VZ o 0 k c = b0
  --> a2 a1 a0 b2 b1 b0 : ℝ
  --> ⊢ (if w = 0 then a2 * b2 else a2 * b2 + a1 * b1 + a0 * b0) ≤ (if lev (|a2| + |a1| + |a0|) 5e-7 1000 + lev (|b2| + |b1| + |b0|) 3e-9 6 ≤ 2 then 0 else if w = 0 then a2 * b2 else a2 * b2 + a1 * b1 + a0 * b0) + 3e-6
  by_cases H : lev (|a2| + |a1| + |a0|) 0.0000005 1000 + lev (|b2| + |b1| + |b0|) 0.000000003 6 ≤ 2
  --> H : lev (|a2| + |a1| + |a0|) 5e-7 1000 + lev (|b2| + |b1| + |b0|) 3e-9 6 ≤ 2
  · have : (|a2| + |a1| + |a0|) * (|b2| + |b1| + |b0|) ≤ 0.000003 := by
      have p : 0 ≤ |a2| + |a1| + |a0| := by positivity
      have q : 0 ≤ |b2| + |b1| + |b0| := by positivity
      generalize |a2| + |a1| + |a0| = x, |b2| + |b1| + |b0| = y at *
      --> x y : ℝ;  H : lev x 5e-7 1000 + lev y 3e-9 6 ≤ 2;  p : 0 ≤ x;  q : 0 ≤ y  ⊢ x * y ≤ 3e-6
      unfold lev at H; /-> H : ((if x < 5e-7 then 0 else if x < 1000 then 2 else 3) + if y < 3e-9 then 0 else if y < 6 then 2 else 3) ≤ 2 -/ split_ifs at H <;> first | omega | nlinarith
    have l (a b : ℝ) := (le_abs_self (a * b)).trans_eq (abs_mul a b)
    --> l : ∀ (a b : ℝ), a * b ≤ |a| * |b|
    have : 0 ≤ |a2| * (|b1| + |b0|) + |a1| * (|b2| + |b0|) + |a0| * (|b2| + |b1|) := by positivity
    have : 0 ≤ |a1| * |b1| + |a0| * |b0| := by positivity
    rw [if_pos H]; /-> ⊢ (if w = 0 then a2 * b2 else a2 * b2 + a1 * b1 + a0 * b0) ≤ 0 + 3e-6 -/ split_ifs <;> linarith [l a2 b2, l a1 b1, l a0 b0]
  --> H : ¬lev (|a2| + |a1| + |a0|) 5e-7 1000 + lev (|b2| + |b1| + |b0|) 3e-9 6 ≤ 2
  · rw [if_neg H]; /-> ⊢ … ≤ (if w = 0 then a2 * b2 else a2 * b2 + a1 * b1 + a0 * b0) + 3e-6 -/ linarith
def NW (o w i j k : ℕ) : ℝ := ∑ g ∈ range (nB o), (|wco o w g| * ∑ c ∈ range (cn o g 0 + 1), VE o 1 g 0 i c * WJ o 1 g j k c +
  (wco o w g - |wco o w g|) * ∑ c ∈ range (cn o g 0 + 1), VE o 0 g 0 i c * WJ o 0 g j k c)

structure B5 (o : ℕ) : Prop extends B3 o, B4 o where
  point : Point.Facts
namespace B5
variable (h : B5 o)
include h
theorem nuc_le (ha : a < 5) {x : Space} (hx : x ≠ NU o a) :
    1 / ‖x - NU o a‖ ≤ atS o a (cnuc o) x + hard o a 0 * (1 / ‖x - NU o a‖ ^ 2) + hard o a 1 := by
  obtain ⟨_, m0, m1, m2, _⟩ := h.point.1 o h.ho
  --> left✝ : 0 < nB o;  m0 : 0 < nmesh 0;  m1 : mesh 0 0 = 0;  m2 : mesh 0 (nmesh 0) = 0
  --> right✝ : 0 < par o 1 ∧ 0 < par o 2 ∧ 0 < par o 3 ∧ 0 < par o 4
  obtain ⟨p, _, c⟩ := h.point.2.1 o h.ho a ha
  --> p : 0 < hard o a 0;  left✝ : 0 ≤ nucZ o a
  --> c : ∀ i < nmesh 0, -hard o a 1 ≤ nucP o a (mesh 0 i) (mesh 0 (i + 1)) 0 + ∑ k ∈ range 6, min 0 (nucP o a (mesh 0 i) (mesh 0 (i + 1)) (k + 1))
  have z (P : Prop) [Decidable P] (c a r R k) : (if P then qm_below_gaussian c a 6 r R k else 0) = qm_below_gaussian (if P then c else 0) a 6 r R k := by
    split_ifs <;> simp [qm_below_gaussian, qm_cell]
  simp only [nucP, z] at c
  have := Minorant.le (g := mesh 0) (n := 6) ((minorant_poles (hard o a 0) (-1) (.inl p)).add
    (.sum (J := nD o) fun j _ => minorant_gaussian (if sat o (ls o + j) = a then cnuc o j else 0) (LA_pos o j).le)) c m0 m1.ge
    (norm_sub_pos_iff.2 hx) (m1.trans_le (norm_nonneg _)) (.inl m2)
  --> this : -hard o a 1 ≤ hard o a 0 / ‖x - NU o a‖ ^ 2 + -1 / ‖x - NU o a‖ + ∑ j ∈ range (nD o), (if sat o (ls o + j) = a then cnuc o j else 0) * exp (-LA o j * ‖x - NU o a‖ ^ 2)
  rw [atS, sum_rc (b := fun j => (if sat o (ls o + j) = a then cnuc o j else 0) * exp (-LA o j * ‖x - NU o a‖ ^ 2)) fun j _ => by
    --> j : ℕ;  x✝ : j < nD o
    --> ⊢ (if sat o (ls o + j) = a then cnuc o j else 0) * LG o j x = (if sat o (ls o + j) = a then cnuc o j else 0) * exp (-LA o j * ‖x - NU o a‖ ^ 2)
    split_ifs with e
    --> e : sat o (ls o + j) = a  ⊢ cnuc o j * LG o j x = cnuc o j * exp (-LA o j * ‖x - NU o a‖ ^ 2)
    exacts [by rw [LG_at e ha h.mod], by simp], mul_one_div]
  --> ⊢ 1 / ‖x - NU o a‖ ≤ ∑ i ∈ range (nD o), (if sat o (ls o + i) = a then cnuc o i else 0) * exp (-LA o i * ‖x - NU o a‖ ^ 2) + hard o a 0 / ‖x - NU o a‖ ^ 2 + hard o a 1
  rw [neg_div] at this; /-> this : -hard o a 1 ≤ hard o a 0 / ‖x - NU o a‖ ^ 2 + -(1 / ‖x - NU o a‖) + … -/ linarith

theorem band_le (hb : b < nW o) (x y) : ∑ A ∈ range 3, (WT o A b x y + cD o A b * Meh (ta o b) (alp o) (alp o) (NU o A) x y) ≤
    ovr o b * exp (-ta o b * ‖x - y‖ ^ 2) + exc o b * exp (-bt o (nB o - 1) * ‖x - y‖ ^ 2) := by
  obtain ⟨_, _, _, _, _, f, g, _⟩ := h.point
  --> left✝⁴ : ∀ o < 2, 0 < nB o ∧ 0 < nmesh 0 ∧ mesh 0 0 = 0 ∧ mesh 0 (nmesh 0) = 0 ∧ 0 < par o 1 ∧ 0 < par o 2 ∧ 0 < par o 3 ∧ 0 < par o 4
  --> left✝³ : ∀ o < 2, ∀ a < 5, 0 < hard o a 0 ∧ 0 ≤ nucZ o a ∧ ∀ i < nmesh 0, -hard o a 1 ≤ nucP o a (mesh 0 i) (mesh 0 (i + 1)) 0 + ∑ k ∈ range 6, min 0 (nucP o a (mesh 0 i) (mesh 0 (i + 1)) (k + 1))
  --> left✝² : ∀ o < 2, ∀ i < nmesh 0, -par o 8 ≤ pairP o (mesh 0 i) (mesh 0 (i + 1)) 0 + ∑ k ∈ range 6, min 0 (pairP o (mesh 0 i) (mesh 0 (i + 1)) (k + 1))
  --> left✝¹ : ∀ o < 2, ∀ A < 3, ∀ m < 3, ∀ i < nmesh 1 + 1, mesh 1 0 = 0 ∧ 0 ≤ mesh 1 i ∧ -par o (6 + m / 2) ≤ radL o A m (mesh 1 i) (mesh 1 (i + 1)) (nmesh 1 - i)
  --> left✝ : ∀ o < 2, ∀ j < nD o, sat o (ls o + j) < 3 ∨ rf o j = 0 ∧ rd o j = 0 ∧ rk o j = 0
  --> f : ∀ o < 2, ∀ b < nW o, 0 ≤ exc o b ∧ bt o (nB o - 1) ≤ ta o b ∧ mesh 2 0 = 0
  obtain ⟨e0, tt, m0⟩ := f o h.ho b hb
  --> e0 : 0 ≤ exc o b;  tt : bt o (nB o - 1) ≤ ta o b;  m0 : mesh 2 0 = 0
  obtain ⟨i, hi, i1, i2⟩ := exists_cell (xmesh o) (nmesh 3) (1 / 2 * (x 0 + y 0))
  --> i : ℕ;  hi : i ≤ nmesh 3;  i1 : i = 0 ∨ xmesh o (i - 1) ≤ 1 / 2 * (x.ofLp 0 + y.ofLp 0)
  --> i2 : i = nmesh 3 ∨ 1 / 2 * (x.ofLp 0 + y.ofLp 0) ≤ xmesh o i
  obtain ⟨j, hj, j1, j2⟩ := exists_cell (fun j => mesh 2 (j + 1)) (nmesh 2) (‖x - y‖ ^ 2)
  --> j : ℕ;  hj : j ≤ nmesh 2;  j1 : j = 0 ∨ mesh 2 (j - 1 + 1) ≤ ‖x - y‖ ^ 2
  --> j2 : j = nmesh 2 ∨ ‖x - y‖ ^ 2 ≤ mesh 2 (j + 1)
  have lo : mesh 2 j ≤ ‖x - y‖ ^ 2 := by
    rcases j with _ | j
    --> hj : 0 ≤ nmesh 2;  j1 : 0 = 0 ∨ mesh 2 (0 - 1 + 1) ≤ ‖x - y‖ ^ 2
    --> j2 : 0 = nmesh 2 ∨ ‖x - y‖ ^ 2 ≤ mesh 2 (0 + 1)  ⊢ mesh 2 0 ≤ ‖x - y‖ ^ 2
    · rw [m0]; /-> ⊢ 0 ≤ ‖x - y‖ ^ 2 -/ positivity
    --> hj : j + 1 ≤ nmesh 2;  j1 : j + 1 = 0 ∨ mesh 2 (j + 1 - 1 + 1) ≤ ‖x - y‖ ^ 2
    --> j2 : j + 1 = nmesh 2 ∨ ‖x - y‖ ^ 2 ≤ mesh 2 (j + 1 + 1)  ⊢ mesh 2 (j + 1) ≤ ‖x - y‖ ^ 2
    · simpa using j1
  have al := (h.mats.1 o h.ho).2.2
  --> al : 0 < alp o
  refine le_trans ?_ ((mul_le_mul_of_nonneg_left (g o h.ho b hb i (by omega) j (by omega)) (Real.exp_nonneg (-ta o b * ‖x - y‖ ^ 2))).trans ?_)
  --> ⊢ … ≤ exp (-ta o b * ‖x - y‖ ^ 2) * ∑ A ∈ range 3, ((if tn o A b = 0 then 0 else tc o A b * qn (tn o A b) (if j = nmesh 2 then 0 else max 0 (2 * ta o b * (dst (nucX o A 0) (xmesh o (i - 1)) (xmesh o i) i (nmesh 3 - i) ^ 2 - mesh 2 (j + 1) / 4)))) + cD o A b * exp (-(2 * alp o) * dst (nucX o A 0) (xmesh o (i - 1)) (xmesh o i) i (nmesh 3 - i) ^ 2))
  · rw [mul_sum]; refine sum_rle fun A hA => ?_
    --> A : ℕ;  hA : A < 3  ⊢ WT o A b x y + … ≤ exp (-ta o b * ‖x - y‖ ^ 2) * …
    obtain ⟨n, t, r⟩ := h.tay hA hb
    --> n : tn o A b = 0 ∨ tn o A b = 4 ∨ tn o A b = 6;  t : 0 < ta o b;  r : 0 < tr o A b
    have d : dst (nucX o A 0) (xmesh o (i - 1)) (xmesh o i) i (nmesh 3 - i) ^ 2 ≤ ‖(1 / 2 : ℝ) • (x + y) - NU o A‖ ^ 2 := by
      gcongr
      --> ⊢ 0 ≤ dst (nucX o A 0) (xmesh o (i - 1)) (xmesh o i) i (nmesh 3 - i)
      · exact dst_nonneg
      --> ⊢ dst (nucX o A 0) (xmesh o (i - 1)) (xmesh o i) i (nmesh 3 - i) ≤ ‖(1 / 2) • (x + y) - NU o A‖
      · exact (dst_le i1 (i2.imp (by omega) id)).trans (PiLp.norm_apply_le ((1 / 2 : ℝ) • (x + y) - NU o A) 0)
    generalize dst _ _ _ _ _ ^ 2 = D at d ⊢
    --> D : ℝ;  d : D ≤ ‖(1 / 2) • (x + y) - NU o A‖ ^ 2
    --> ⊢ … ≤ exp (-ta o b * ‖x - y‖ ^ 2) * ((if tn o A b = 0 then 0 else tc o A b * qn (tn o A b) (if j = nmesh 2 then 0 else max 0 (2 * ta o b * (D - mesh 2 (j + 1) / 4)))) + cD o A b * exp (-(2 * alp o) * D))
    rw [mul_add]; refine add_le_add ?_ ?_
    --> ⊢ WT o A b x y ≤ exp (-ta o b * ‖x - y‖ ^ 2) * if tn o A b = 0 then 0 else …
    · rw [WT, wT_qn n]; gcongr
      --> ⊢ tc o A b * qn (tn o A b) (2 * ta o b * (‖(1 / 2) • (x + y) - NU o A‖ ^ 2 - ‖x - y‖ ^ 2 / 4)) ≤ …
      by_cases z : tn o A b = 0
      --> z : tn o A b = 0
      · simp [z, qn]
      --> z : ¬tn o A b = 0
      rw [if_neg z]; refine mul_le_mul_of_nonneg_left ?_ (by unfold tc; /-> ⊢ 0 ≤ tr o A b ^ 6 -/ positivity)
      --> ⊢ qn (tn o A b) (2 * ta o b * (‖(1 / 2) • (x + y) - NU o A‖ ^ 2 - ‖x - y‖ ^ 2 / 4)) ≤ qn (tn o A b) (if j = nmesh 2 then 0 else max 0 (2 * ta o b * (D - mesh 2 (j + 1) / 4)))
      split_ifs with l
      --> l : j = nmesh 2
      --> ⊢ qn (tn o A b) (2 * ta o b * (‖(1 / 2) • (x + y) - NU o A‖ ^ 2 - ‖x - y‖ ^ 2 / 4)) ≤ qn (tn o A b) 0
      · exact (qn_le (by omega) (min_le_right 0 _)).trans_eq (by rw [max_eq_left (min_le_left _ _)])
      --> l : ¬j = nmesh 2  ⊢ … ≤ qn (tn o A b) (max 0 …)
      · have := j2.resolve_left l
        --> this : ‖x - y‖ ^ 2 ≤ mesh 2 (j + 1)
        exact qn_le (by omega) (by gcongr)
    --> ⊢ … ≤ exp (-ta o b * ‖x - y‖ ^ 2) * (cD o A b * exp (-(2 * alp o) * D))
    · rw [mul_left_comm]; refine mul_le_mul_of_nonneg_left ?_ (h.core.2.2.1 o h.ho A hA b hb)
      --> ⊢ Meh (ta o b) (alp o) (alp o) (NU o A) x y ≤ exp (-ta o b * ‖x - y‖ ^ 2) * exp (-(2 * alp o) * D)
      simp only [Meh, gs, ← Real.exp_add, Real.exp_le_exp]
      --> ⊢ -ta o b * ‖x - y‖ ^ 2 + -alp o * ‖x - NU o A‖ ^ 2 + -alp o * ‖y - NU o A‖ ^ 2 ≤ -ta o b * ‖x - y‖ ^ 2 + -(2 * alp o) * D
      have : ‖x - NU o A‖ ^ 2 + ‖y - NU o A‖ ^ 2 = 2 * ‖(1 / 2 : ℝ) • (x + y) - NU o A‖ ^ 2 + ‖x - y‖ ^ 2 / 2 := by
        simp only [nsq, PiLp.sub_apply, PiLp.add_apply, PiLp.smul_apply, smul_eq_mul]; ring
      have : 2 * D ≤ ‖x - NU o A‖ ^ 2 + ‖y - NU o A‖ ^ 2 := by linarith [sq_nonneg ‖x - y‖]
      linarith [mul_le_mul_of_nonneg_left this al.le]
  --> ⊢ exp (-ta o b * ‖x - y‖ ^ 2) * (ovr o b + exc o b * exp ((ta o b - bt o (nB o - 1)) * mesh 2 j)) ≤ …
  · rw [mul_add, mul_comm, mul_left_comm, ← Real.exp_add]; gcongr; /-> ⊢ -ta o b * ‖x - y‖ ^ 2 + (ta o b - bt o (nB o - 1)) * mesh 2 j ≤ -bt o (nB o - 1) * ‖x - y‖ ^ 2 -/ nlinarith

theorem pair_le {x y : Space} (ne : x ≠ y) : ∑ g ∈ range (nB o), WZ o g x y + ∑ a ∈ range 3, ∑ b ∈ range (nW o), WT o a b x y +
    ∑ A ∈ range 3, VD o A x y ≤ 1 / ‖x - y‖ + par o 8 := by
  obtain ⟨n0, m0, m1, m2, _⟩ := h.point.1 o h.ho
  --> n0 : 0 < nB o;  m0 : 0 < nmesh 0;  m1 : mesh 0 0 = 0;  m2 : mesh 0 (nmesh 0) = 0
  --> right✝ : 0 < par o 1 ∧ 0 < par o 2 ∧ 0 < par o 3 ∧ 0 < par o 4
  have := Minorant.le (g := mesh 0) (n := 6) (((minorant_poles 0 1 (by simp)).add
    (.sum (J := nB o) fun g hg => minorant_gaussian (-bc o g) (h.pos hg).1.le)).add (.sum (J := nW o) fun b hb =>
    (minorant_gaussian (-ovr o b) (h.tay three_pos hb).2.1.le).add (minorant_gaussian (-exc o b) (h.pos (g := nB o - 1) (by omega)).1.le)))
    (h.point.2.2.1 o h.ho) m0 m1.ge (norm_sub_pos_iff.2 ne) (m1.trans_le (norm_nonneg _)) (.inl m2)
  --> this : -par o 8 ≤ 0 / ‖x - y‖ ^ 2 + 1 / ‖x - y‖ + ∑ j ∈ range (nB o), -bc o j * exp (-bt o j * ‖x - y‖ ^ 2) + ∑ j ∈ range (nW o), (-ovr o j * exp (-ta o j * ‖x - y‖ ^ 2) + -exc o j * exp (-bt o (nB o - 1) * ‖x - y‖ ^ 2))
  have a : ∑ g ∈ range (nB o), WZ o g x y ≤ _ := sum_rle fun g hg =>
    wz_le (h.ok hg) (h.pos hg).1 (h.pos hg).2.1 (fun a ha b hb c hc => (h.cx01 hg a ha b hb c hc).2) x y
  --> a : ∑ g ∈ range (nB o), WZ o g x y ≤ ∑ i ∈ range (nB o), bc o i * exp (-bt o i * ‖x - y‖ ^ 2)
  have b := sum_rle fun b hb => h.band_le hb x y
  --> b : ∑ i ∈ range (nW o), ∑ A ∈ range 3, (WT o A i x y + cD o A i * Meh (ta o i) (alp o) (alp o) (NU o A) x y) ≤ ∑ i ∈ range (nW o), (ovr o i * exp (-ta o i * ‖x - y‖ ^ 2) + exc o i * exp (-bt o (nB o - 1) * ‖x - y‖ ^ 2))
  rw [sum_comm] at b
  --> b : ∑ y_1 ∈ range 3, ∑ x_1 ∈ range (nW o), (WT o y_1 x_1 x y + cD o y_1 x_1 * Meh (ta o x_1) (alp o) (alp o) (NU o y_1) x y) ≤ …
  simp only [zero_div, VD, sum_add_distrib, neg_mul, sum_neg_distrib] at a b this ⊢; linarith

theorem rad_le (hA : A < 3) {m} (hm : m < 3) (x) : -par o (6 + m / 2) ≤
    atS o A (fun j => if m = 2 then rk o j else rd o j + (-1) ^ m * rf o j) x + ∑ b ∈ range (nW o),
    (∑ l ∈ range (tn o A b / 2), (if m = 2 then 0 else -(-1) ^ m) * (tal o A b l * ((‖x - NU o A‖ ^ 2) ^ l * exp (-ta o b * ‖x - NU o A‖ ^ 2))) +
    (if m = 2 then -tbe o A b else (-1) ^ m / 2) * WT o A b x x) + (if m = 2 then -cpar o A 0 ^ 2 else 0) * gs (2 * cpar o A 1) (NU o A) x := by
  obtain ⟨j, hj, j1, j2⟩ := exists_cell (fun j => mesh 1 (j + 1)) (nmesh 1) (‖x - NU o A‖ ^ 2)
  --> j : ℕ;  hj : j ≤ nmesh 1;  j1 : j = 0 ∨ mesh 1 (j - 1 + 1) ≤ ‖x - NU o A‖ ^ 2
  --> j2 : j = nmesh 1 ∨ ‖x - NU o A‖ ^ 2 ≤ mesh 1 (j + 1)
  obtain ⟨m0, p, c⟩ := h.point.2.2.2.1 o h.ho A hA m hm j (by omega)
  --> m0 : mesh 1 0 = 0;  p : 0 ≤ mesh 1 j
  --> c : -par o (6 + m / 2) ≤ radL o A m (mesh 1 j) (mesh 1 (j + 1)) (nmesh 1 - j)
  have lo : mesh 1 j ≤ ‖x - NU o A‖ ^ 2 := by
    rcases j with _ | j
    --> hj : 0 ≤ nmesh 1;  j1 : 0 = 0 ∨ mesh 1 (0 - 1 + 1) ≤ ‖x - NU o A‖ ^ 2
    --> j2 : 0 = nmesh 1 ∨ ‖x - NU o A‖ ^ 2 ≤ mesh 1 (0 + 1);  p : 0 ≤ mesh 1 0
    --> c : -par o (6 + m / 2) ≤ radL o A m (mesh 1 0) (mesh 1 (0 + 1)) (nmesh 1 - 0)
    --> ⊢ mesh 1 0 ≤ ‖x - NU o A‖ ^ 2
    · rw [m0]; /-> ⊢ 0 ≤ ‖x - NU o A‖ ^ 2 -/ positivity
    --> hj : j + 1 ≤ nmesh 1;  j1 : j + 1 = 0 ∨ mesh 1 (j + 1 - 1 + 1) ≤ ‖x - NU o A‖ ^ 2
    --> j2 : j + 1 = nmesh 1 ∨ ‖x - NU o A‖ ^ 2 ≤ mesh 1 (j + 1 + 1);  p : 0 ≤ mesh 1 (j + 1)
    --> c : -par o (6 + m / 2) ≤ radL o A m (mesh 1 (j + 1)) (mesh 1 (j + 1 + 1)) (nmesh 1 - (j + 1))
    --> ⊢ mesh 1 (j + 1) ≤ ‖x - NU o A‖ ^ 2
    · simpa using j1
  have k {c a : ℝ} {n} (ha : 0 < a) := lowT_le (c := c) (n := n) (r := nmesh 1 - j) ha p lo (j2.imp (by omega) id)
  --> k : ∀ {c a : ℝ} {n : ℕ}, 0 < a → lowT c n a (mesh 1 j) (mesh 1 (j + 1)) (nmesh 1 - j) ≤ c * ((‖x - NU o A‖ ^ 2) ^ n * exp (-a * ‖x - NU o A‖ ^ 2))
  refine c.trans (add_le_add (add_le_add (sum_rle fun j _ => ?_) (sum_rle fun b hb => ?_)) ?_)
  --> hj : j✝ ≤ nmesh 1;  j1 : j✝ = 0 ∨ mesh 1 (j✝ - 1 + 1) ≤ ‖x - NU o A‖ ^ 2
  --> j2 : j✝ = nmesh 1 ∨ ‖x - NU o A‖ ^ 2 ≤ mesh 1 (j✝ + 1);  p : 0 ≤ mesh 1 j✝
  --> c : -par o (6 + m / 2) ≤ radL o A m (mesh 1 j✝) (mesh 1 (j✝ + 1)) (nmesh 1 - j✝)
  --> lo : mesh 1 j✝ ≤ ‖x - NU o A‖ ^ 2
  --> k : ∀ {c a : ℝ} {n : ℕ}, 0 < a → lowT c n a (mesh 1 j✝) (mesh 1 (j✝ + 1)) (nmesh 1 - j✝) ≤ …
  --> x✝ : j < nD o
  --> ⊢ (if sat o (ls o + j) = A then lowT (if m = 2 then rk o j else rd o j + (-1) ^ m * rf o j) 0 (LA o j) (mesh 1 j✝) (mesh 1 (j✝ + 1)) (nmesh 1 - j✝) else 0) ≤ (if sat o (ls o + j) = A then … j else 0) * LG o j x
  · by_cases e : sat o (ls o + j) = A
    --> e : sat o (ls o + j) = A
    · rw [if_pos e, if_pos e, LG_at e (by omega) h.mod]; /-> ⊢ … ≤ … * exp (-LA o j * ‖x - NU o A‖ ^ 2) -/ exact (k (LA_pos _ _)).trans_eq (by rw [pow_zero, one_mul])
    --> e : ¬sat o (ls o + j) = A
    · simp [e]
  --> b : ℕ;  hb : b < nW o  ⊢ (long)
  · obtain ⟨n, t, _⟩ := h.tay hA hb
    --> n : tn o A b = 0 ∨ tn o A b = 4 ∨ tn o A b = 6;  t : 0 < ta o b;  right✝ : 0 < tr o A b  ⊢ (long)
    rw [WT, wT_diag n, mul_sum]
    exact add_le_add (sum_rle fun l _ => (k t).trans_eq (mul_assoc ..)) (sum_rle fun l _ => (k (mul_pos two_pos t)).trans_eq (mul_assoc ..))
  --> ⊢ lowT … 0 (2 * cpar o A 1) (mesh 1 j) (mesh 1 (j + 1)) (nmesh 1 - j) ≤ (if m = 2 then -cpar o A 0 ^ 2 else 0) * gs (2 * cpar o A 1) (NU o A) x
  · exact (k (mul_pos two_pos (h.core.2.1 o h.ho A hA 1 (by simp)))).trans_eq (by rw [pow_zero, one_mul]; /-> ⊢ … * exp (-(2 * cpar o A 1) * ‖x - NU o A‖ ^ 2) = … -/ rfl)

theorem rad_sum (x) : |∑ A ∈ range 3, Rad o A x - lc (nD o) (rf o) (LG o) x| ≤ lc (nD o) (rd o) (LG o) x + 3 * par o 6 ∧
    ∑ A ∈ range 3, ∑ b ∈ range (nW o), tbe o A b * WT o A b x x + ∑ A ∈ range 3, dC o A x ≤ lc (nD o) (rk o) (LG o) x + 3 * par o 7 := by
  have s (c : ℕ → ℝ) (hc : ∀ j, rf o j = 0 ∧ rd o j = 0 ∧ rk o j = 0 → c j = 0) : lc (nD o) c (LG o) x = ∑ A ∈ range 3, atS o A c x := by
    unfold atS; rw [sum_comm]
    --> ⊢ lc (nD o) c (LG o) x = ∑ y ∈ range (nD o), ∑ x_1 ∈ range 3, (if sat o (ls o + y) = x_1 then c y else 0) * LG o y x
    refine sum_rc fun j hj => ?_
    --> j : ℕ;  hj : j < nD o
    --> ⊢ c j * LG o j x = ∑ x_1 ∈ range 3, (if sat o (ls o + j) = x_1 then c j else 0) * LG o j x
    rcases h.point.2.2.2.2.1 o h.ho j hj with H | H
    --> H : sat o (ls o + j) < 3
    · simp [H]
    --> H : rf o j = 0 ∧ rd o j = 0 ∧ rk o j = 0
    · simp [hc j H]
  have k (A) (hA : A < 3) (m) (hm : m < 2) : (-1) ^ m * (Rad o A x - atS o A (rf o) x) ≤ atS o A (rd o) x + par o 6 := by
    have := h.rad_le hA (m := m) (by omega) x
    --> this : -par o (6 + m / 2) ≤ atS o A (fun j => if m = 2 then rk o j else rd o j + (-1) ^ m * rf o j) x + ∑ b ∈ range (nW o), (∑ l ∈ range (tn o A b / 2), (if m = 2 then 0 else -(-1) ^ m) * (tal o A b l * ((‖x - NU o A‖ ^ 2) ^ l * exp (-ta o b * ‖x - NU o A‖ ^ 2))) + (if m = 2 then -tbe o A b else (-1) ^ m / 2) * WT o A b x x) + (if m = 2 then -cpar o A 0 ^ 2 else 0) * gs (2 * cpar o A 1) (NU o A) x
    have e : atS o A (fun j => rd o j + (-1) ^ m * rf o j) x = atS o A (rd o) x + (-1) ^ m * atS o A (rf o) x := by
      simp only [atS, mul_sum, ← sum_add_distrib]; /-> ⊢ ∑ x_1 ∈ range (nD o), (if sat o (ls o + x_1) = A then rd o x_1 + (-1) ^ m * rf o x_1 else 0) * LG o x_1 x = ∑ x_1 ∈ range (nD o), ((if sat o (ls o + x_1) = A then rd o x_1 else 0) * LG o x_1 x + (-1) ^ m * ((if sat o (ls o + x_1) = A then rf o x_1 else 0) * LG o x_1 x)) -/ exact sum_rc fun _ _ => by split_ifs <;> ring
    rw [h.Rad_eq hA, sum_rc (n := nW o) fun b hb => by rw [← wT_diag (h.tay hA hb).1]]
    --> ⊢ (-1) ^ m * (∑ i ∈ range (nW o), (∑ l ∈ range (tn o A i / 2), tal o A i l * ((‖x - NU o A‖ ^ 2) ^ l * exp (-ta o i * ‖x - NU o A‖ ^ 2)) - 1 / 2 * wT (tn o A i) (tc o A i) (ta o i) (NU o A) x x) - atS o A (rf o) x) ≤ atS o A (rd o) x + par o 6
    simp only [if_neg hm.ne, Nat.div_eq_of_lt hm, e, sum_add_distrib, sum_sub_distrib, ← mul_sum, WT, add_zero] at this ⊢; linarith
  have l (A) (hA : A < 3) : ∑ b ∈ range (nW o), tbe o A b * WT o A b x x + dC o A x ≤ atS o A (rk o) x + par o 7 := by
    have := h.rad_le hA (m := 2) (by omega) x
    --> this : -par o (6 + 2 / 2) ≤ atS o A (fun j => if 2 = 2 then rk o j else rd o j + (-1) ^ 2 * rf o j) x + ∑ b ∈ range (nW o), (∑ l ∈ range (tn o A b / 2), (if 2 = 2 then 0 else -(-1) ^ 2) * (tal o A b l * ((‖x - NU o A‖ ^ 2) ^ l * exp (-ta o b * ‖x - NU o A‖ ^ 2))) + (if 2 = 2 then -tbe o A b else (-1) ^ 2 / 2) * WT o A b x x) + (if 2 = 2 then -cpar o A 0 ^ 2 else 0) * gs (2 * cpar o A 1) (NU o A) x
    simp only [if_true, zero_mul, sum_const_zero, zero_add, neg_mul, sum_neg_distrib, Nat.reduceDiv, Nat.reduceAdd] at this
    --> this : -par o 7 ≤ atS o A (fun j => rk o j) x + -∑ x_1 ∈ range (nW o), tbe o A x_1 * WT o A x_1 x x + -(cpar o A 0 ^ 2 * gs (2 * cpar o A 1) (NU o A) x)
    rw [dC]; /-> ⊢ … + cpar o A 0 ^ 2 * gs (2 * cpar o A 1) (NU o A) x ≤ atS o A (rk o) x + par o 7 -/ linarith
  rw [s (rf o) (by tauto), s (rd o) (by tauto), s (rk o) (by tauto), abs_le]
  --> ⊢ (-(∑ A ∈ range 3, atS o A (rd o) x + 3 * par o 6) ≤ ∑ A ∈ range 3, Rad o A x - ∑ A ∈ range 3, atS o A (rf o) x ∧ ∑ A ∈ range 3, Rad o A x - ∑ A ∈ range 3, atS o A (rf o) x ≤ ∑ A ∈ range 3, atS o A (rd o) x + 3 * par o 6) ∧ … ≤ ∑ A ∈ range 3, atS o A (rk o) x + 3 * par o 7
  have k0 := sum_rle fun A hA => k A hA 0 two_pos
  --> k0 : ∑ i ∈ range 3, (-1) ^ 0 * (Rad o i x - atS o i (rf o) x) ≤ ∑ i ∈ range 3, (atS o i (rd o) x + par o 6)
  have k1 := sum_rle fun A hA => k A hA 1 one_lt_two
  --> k1 : ∑ i ∈ range 3, (-1) ^ 1 * (Rad o i x - atS o i (rf o) x) ≤ ∑ i ∈ range 3, (atS o i (rd o) x + par o 6)
  have l := sum_rle l
  --> l : ∑ i ∈ range 3, (∑ b ∈ range (nW o), tbe o i b * WT o i b x x + dC o i x) ≤ ∑ i ∈ range 3, (atS o i (rk o) x + par o 7)
  simp only [sum3] at k0 k1 l ⊢
  --> k0 : (-1) ^ 0 * (Rad o 0 x - atS o 0 (rf o) x) + (-1) ^ 0 * (Rad o 1 x - atS o 1 (rf o) x) + (-1) ^ 0 * (Rad o 2 x - atS o 2 (rf o) x) ≤ atS o 0 (rd o) x + par o 6 + (atS o 1 (rd o) x + par o 6) + (atS o 2 (rd o) x + par o 6)
  --> k1 : (-1) ^ 1 * (Rad o 0 x - atS o 0 (rf o) x) + (-1) ^ 1 * (Rad o 1 x - atS o 1 (rf o) x) + (-1) ^ 1 * (Rad o 2 x - atS o 2 (rf o) x) ≤ atS o 0 (rd o) x + par o 6 + (atS o 1 (rd o) x + par o 6) + (atS o 2 (rd o) x + par o 6)
  --> l : ∑ b ∈ range (nW o), tbe o 0 b * WT o 0 b x x + dC o 0 x + (∑ b ∈ range (nW o), tbe o 1 b * WT o 1 b x x + dC o 1 x) + (∑ b ∈ range (nW o), tbe o 2 b * WT o 2 b x x + dC o 2 x) ≤ atS o 0 (rk o) x + par o 7 + (atS o 1 (rk o) x + par o 7) + (atS o 2 (rk o) x + par o 7)
  --> ⊢ (long)
  refine ⟨⟨?_, ?_⟩, ?_⟩ <;> linarith

section
variable {M : ℕ → Mn} {x : Space} (L : ∀ k < 3, Loc (gx o k) (gd o k) (gh o k) (ge o k) (M k) (co3 x k))
include L
theorem upL {w} (hw : w < 4) : Up M (lc (if w < 2 then nL o else nD o) (LC o w) (fun j => ps 0 (LG o j)) x) (NL' o w) := by
  refine Up.mono (N := NL o w) ?_ le_rfl fun _ _ _ _ _ _ => NL_le ..
  --> ⊢ Up M (lc (if w < 2 then nL o else nD o) (LC o w) (fun j => ps 0 (LG o j)) x) (NL o w)
  obtain ⟨f, g, _⟩ := h.point.2.2.2.2.2.2.2
  --> f : ∀ o < 2, ∀ w < 4, coff o 0 = 0 ∧ ncl o w ≤ ncl o 0 ∧ coff o (ncl o w) = if w < 2 then nL o else nD o
  --> g : ∀ o < 2, ∀ c < ncl o 0, coff o c ≤ coff o (c + 1) ∧ ∀ l < coff o (c + 1) - coff o c, LA o (coff o c + l) = LA o (coff o c) ∧ LX o (coff o c + l) 2 = LX o (coff o c) 2
  --> right✝ : (∀ o < 2, ∀ i < gn o 0 + 1, ∀ j < gn o 1 + 1, column o i j = 0) ∧ (∀ o < 2, ∀ k < 3, gx o 2 0 = 0 ∧ ∀ i < gn o k, gx o k i < gx o k (i + 1)) ∧ (∀ o < 2, ∀ c < ncl o 0, ∀ l < coff o (c + 1) - coff o c, 0 ≤ lcf o (coff o c + l)) ∧ True
  obtain ⟨z, le, e⟩ := f o h.ho w hw
  --> z : coff o 0 = 0;  le : ncl o w ≤ ncl o 0;  e : coff o (ncl o w) = if w < 2 then nL o else nD o
  rw [← e, lc, sum_off _ _ z fun c hc => (g o h.ho c (by omega)).1]
  --> ⊢ Up M (∑ a ∈ range (ncl o w), ∑ i ∈ range (coff o (a + 1) - coff o a), LC o w (coff o a + i) * ps 0 (LG o (coff o a + i)) x) (NL o w)
  refine Up.sum fun c hc => ?_
  --> c : ℕ;  hc : c < ncl o w
  --> ⊢ Up M (∑ i ∈ range (coff o (c + 1) - coff o c), LC o w (coff o c + i) * ps 0 (LG o (coff o c + i)) x) fun i j k => if w = 0 then XY o w 2 i j c * VZ o 2 k c else XY o w 2 i j c * VZ o 2 k c + XY o w 1 i j c * VZ o 1 k c + XY o w 0 i j c * VZ o 0 k c
  refine (Up.sum (n := coff o (c + 1) - coff o c) fun l _ => Up.prod2 ((L 0 (by simp)).gauss2 (LA_pos o (coff o c + l)) (LX o (coff o c + l) 0))
    ((L 1 (by simp)).gauss2 (LA_pos o (coff o c + l)) (LX o (coff o c + l) 1))
    (((L 2 (by simp)).gauss2 (LA_pos o (coff o c)) (LX o (coff o c) 2)).avg ((L 2 (by simp)).gauss2 (LA_pos o (coff o c)) (-LX o (coff o c) 2)))
    (fun _ => by positivity) (fun _ => by positivity) (fun _ => by positivity) (LC o w (coff o c + l))).mono (sum_rle fun l hl => le_of_eq ?_) fun i j k _ _ _ => le_of_eq ?_
  --> l : ℕ;  hl : l < coff o (c + 1) - coff o c
  --> ⊢ LC o w (coff o c + l) * ps 0 (LG o (coff o c + l)) x = LC o w (coff o c + l) * (exp (-LA o (coff o c + l) * (co3 x 0 - LX o (coff o c + l) 0) ^ 2) * exp (-LA o (coff o c + l) * (co3 x 1 - LX o (coff o c + l) 1) ^ 2) * ((exp (-LA o (coff o c) * (co3 x 2 - LX o (coff o c) 2) ^ 2) + exp (-LA o (coff o c) * (co3 x 2 - -LX o (coff o c) 2) ^ 2)) / 2))
  · obtain ⟨a, b⟩ := (g o h.ho c (by omega)).2 l hl
    --> a : LA o (coff o c + l) = LA o (coff o c);  b : LX o (coff o c + l) 2 = LX o (coff o c) 2
    simp only [ps, LG, gs_rfl]; simp only [gs_eq, rfl3_0, rfl3_1, rfl3_2, pt_0, pt_1, pt_2, co3_0, co3_1, co3_2, a, b]; ring
  --> i j k : ℕ;  x✝² : (M 0).Has i;  x✝¹ : (M 1).Has j;  x✝ : (M 2).Has k  ⊢ (long)
  · by_cases w0 : w = 0
    --> w0 : w = 0  ⊢ (long)
    · rw [if_pos w0, XY, if_pos ⟨hc, .inr rfl⟩, sum_mul]
      refine sum_rc fun l hl => ?_
      --> l : ℕ;  hl : l < coff o (c + 1) - coff o c  ⊢ (long)
      rw [show min (LC o w (coff o c + l)) 0 = 0 from min_eq_right (by rw [LC, if_pos w0]; /-> ⊢ 0 ≤ lcf o (coff o c + l) -/ exact h.point.2.2.2.2.2.2.2.2.2.2.2.1 o h.ho c (by omega) l hl)]
      simp only [neg_zero, mul_zero, zero_mul, add_zero]; rfl
    --> w0 : ¬w = 0  ⊢ (long)
    · simp only [if_neg w0, XY, hc, ne_eq, w0, not_false_eq_true, true_or, and_self, if_true, if_false, sum_mul, ← sum_add_distrib]; rfl
theorem upW (w) (c : ℕ → ℝ) (e : ∀ g, wco o w g = c g * bc o g) : Up M (∑ g ∈ range (nB o), c g * WZ o g x x) (NW o w) := by
  refine Up.sum fun g hg => ?_
  --> g : ℕ;  hg : g < nB o
  --> ⊢ Up M (c g * WZ o g x x) fun i j k => |wco o w g| * ∑ c ∈ range (cn o g 0 + 1), VE o 1 g 0 i c * WJ o 1 g j k c + (wco o w g - |wco o w g|) * ∑ c ∈ range (cn o g 0 + 1), VE o 0 g 0 i c * WJ o 0 g j k c
  have q := mul_pos four_pos (h.pos hg).1
  --> q : 0 < 4 * bt o g
  refine (Up.sum (n := cn o g 0 + 1) fun a ha => Up.sum (n := cn o g 1 + 1) fun b hb => Up.sum (n := cn o g 2 + 1) fun d hd =>
    (Up.prod (Ax.ap_E (L 0 (by simp)) (AX o g 0) (4 * bt o g) a) (Ax.ap_E (L 1 (by simp)) (AX o g 1) (4 * bt o g) b) (Ax.ap_E (L 2 (by simp)) (AX o g 2) (4 * bt o g) d)
    (fun _ => Ax.E_nonneg (h.ok hg 0 (by simp)) ha q _) (fun _ => Ax.E_nonneg (h.ok hg 1 (by simp)) hb q _) (fun _ => Ax.E_nonneg (h.ok hg 2 (by simp)) hd q _)
    (wco o w g)).mul (h.cx01 hg a ha b hb d hd).1.le).mono (le_of_eq ?_) fun i j k _ _ _ => le_of_eq ?_
  --> ⊢ c g * WZ o g x x = ∑ t ∈ range (cn o g 0 + 1), ∑ t_1 ∈ range (cn o g 1 + 1), ∑ t_2 ∈ range (cn o g 2 + 1), cx o g t t_1 t_2 * (wco o w g * ((AX o g 0).E (4 * bt o g) t (co3 x 0) * (AX o g 1).E (4 * bt o g) t_1 (co3 x 1) * (AX o g 2).E (4 * bt o g) t_2 (co3 x 2)))
  · rw [h.WZ_diag hg, tkf_eq, ← mul_assoc, ← e]; simp only [mul_sum]
    --> ⊢ ∑ x_1 ∈ range ((AX o g 0).n + 1), ∑ x_2 ∈ range ((AX o g 1).n + 1), ∑ i ∈ range ((AX o g 2).n + 1), wco o w g * (cx o g x_1 x_2 i * ((AX o g 0).E (4 * bt o g) x_1 (x.ofLp 0) * (AX o g 1).E (4 * bt o g) x_2 (x.ofLp 1) * (AX o g 2).E (4 * bt o g) i (x.ofLp 2))) = …
    exact sum_rc fun _ _ => sum_rc fun _ _ => sum_rc fun _ _ => mul_left_comm ..
  --> i j k : ℕ;  x✝² : (M 0).Has i;  x✝¹ : (M 1).Has j;  x✝ : (M 2).Has k  ⊢ (long)
  · simp only [mul_sum, ← sum_add_distrib]
    refine sum_rc fun a ha => ?_
    --> a : ℕ;  ha : a < cn o g 0 + 1  ⊢ (long)
    simp only [WJ, WJ0, if_pos ha, mul_sum, ← sum_add_distrib]
    refine sum_rc fun b _ => sum_rc fun d _ => ?_
    --> b : ℕ;  x✝¹ : b < cn o g 1 + 1;  d : ℕ;  x✝ : d < cn o g 2 + 1  ⊢ (long)
    change cx o g a b d * (|wco o w g| * VE o 1 g 0 i a * VE o 1 g 1 j b * VE o 1 g 2 k d + (wco o w g - |wco o w g|) * VE o 0 g 0 i a * VE o 0 g 1 j b * VE o 0 g 2 k d) = _
    --> ⊢ cx o g a b d * (|wco o w g| * VE o 1 g 0 i a * VE o 1 g 1 j b * VE o 1 g 2 k d + (wco o w g - |wco o w g|) * VE o 0 g 0 i a * VE o 0 g 1 j b * VE o 0 g 2 k d) = |wco o w g| * (VE o 1 g 0 i a * (VE o 1 g 1 j b * (VE o 1 g 2 k d * cx o g a b d))) + (wco o w g - |wco o w g|) * (VE o 0 g 0 i a * (VE o 0 g 1 j b * (VE o 0 g 2 k d * cx o g a b d)))
    ring
end

theorem grid (x : Space) : LS o (lcf o) x ≤ kap o - par o 1 ∧
    dK o x + ∑ A ∈ range 3, dC o A x - vv o x - Dl o x + 1 / par o 4 * Dl o x ^ 2 + (par o 0 + par o 5 + par o 2 + par o 3) ≤ LS o (fun j => lcf o j * LA o j) x := by
  suffices LS o (lcf o) x ≤ kap o - par o 1 ∧ ∑ g ∈ range (nB o), bz o g * WZ o g x x + lc (nD o) (rk o) (LG o) x + 3 * par o 7 - vv o x - Dl o x +
      1 / par o 4 * Dl o x ^ 2 + (par o 0 + par o 5 + par o 2 + par o 3) ≤ LS o (fun j => lcf o j * LA o j) x from
    ⟨this.1, by rw [dK]; linarith [this.2, h.K2 x, (h.rad_sum x).2]⟩
  wlog hz : 0 ≤ x 2 generalizing x
  --> this : ∀ (x : Space), 0 ≤ x.ofLp 2 → LS o (lcf o) x ≤ kap o - par o 1 ∧ ∑ g ∈ range (nB o), bz o g * WZ o g x x + lc (nD o) (rk o) (LG o) x + 3 * par o 7 - vv o x - Dl o x + 1 / par o 4 * Dl o x ^ 2 + (par o 0 + par o 5 + par o 2 + par o 3) ≤ LS o (fun j => lcf o j * LA o j) x
  --> hz : ¬0 ≤ x.ofLp 2
  · have := this (rfl3 x) (by simp; /-> ⊢ x.ofLp 2 ≤ 0 -/ linarith)
    --> this : LS o (lcf o) (rfl3 x) ≤ kap o - par o 1 ∧ ∑ g ∈ range (nB o), bz o g * WZ o g (rfl3 x) (rfl3 x) + lc (nD o) (rk o) (LG o) (rfl3 x) + 3 * par o 7 - vv o (rfl3 x) - Dl o (rfl3 x) + 1 / par o 4 * Dl o (rfl3 x) ^ 2 + … ≤ LS o (fun j => lcf o j * LA o j) (rfl3 x)
    have p (c) : Par 0 (LS o c) := Par.lc fun _ _ => par_ps _ _
    rw [sum_rc fun g hg => by rw [h.WZ_rfl hg]] at this
    --> this : … ∧ ∑ i ∈ range (nB o), bz o i * WZ o i x x + lc (nD o) (rk o) (LG o) (rfl3 x) + 3 * par o 7 - vv o (rfl3 x) - Dl o (rfl3 x) + 1 / par o 4 * Dl o (rfl3 x) ^ 2 + … ≤ …
    simpa only [Dl, p _ x, h.pvv x, h.pVt x, Par.lc (fun j hj => h.pLG hj) x, pow_zero, one_mul] using this
  --> hz : 0 ≤ x.ofLp 2
  obtain ⟨_, _, col, mo, _⟩ := h.point.2.2.2.2.2.2.2
  --> left✝¹ : ∀ o < 2, ∀ w < 4, coff o 0 = 0 ∧ ncl o w ≤ ncl o 0 ∧ coff o (ncl o w) = if w < 2 then nL o else nD o
  --> left✝ : ∀ o < 2, ∀ c < ncl o 0, coff o c ≤ coff o (c + 1) ∧ ∀ l < coff o (c + 1) - coff o c, LA o (coff o c + l) = LA o (coff o c) ∧ LX o (coff o c + l) 2 = LX o (coff o c) 2
  --> col : ∀ o < 2, ∀ i < gn o 0 + 1, ∀ j < gn o 1 + 1, column o i j = 0
  --> mo : ∀ o < 2, ∀ k < 3, gx o 2 0 = 0 ∧ ∀ i < gn o k, gx o k i < gx o k (i + 1)
  --> right✝ : (∀ o < 2, ∀ c < ncl o 0, ∀ l < coff o (c + 1) - coff o c, 0 ≤ lcf o (coff o c + l)) ∧ True
  have this (k) : ∃ M : Mn, k < 3 → (∀ i, M.Has i → i < gn o k + 1) ∧ Loc (gx o k) (gd o k) (gh o k) (ge o k) M (co3 x k) := by
    by_cases hk : k < 3
    --> hk : k < 3
    · obtain ⟨M, a⟩ := exists_loc (gx o k) (gn o k) (k / 2) (mo o h.ho k hk).2 (co3 x k) (by have := (mo o h.ho k hk).1; /-> this : gx o 2 0 = 0  ⊢ k / 2 = 0 ∨ gx o k 0 ≤ co3 x k -/ interval_cases k <;> simp [*])
      --> M : Mn
      --> a : (∀ (i : ℕ), M.Has i → i < gn o k + 1) ∧ Loc (gx o k) (fun i A => dst A (gx o k (i - 1)) (gx o k (min (i + 1) (gn o k))) (i + k / 2) (gn o k - i)) (fun i => max ((gx o k (i - 1) - gx o k i) ^ 2 / 8) ((gx o k i - gx o k (min (i + 1) (gn o k))) ^ 2 / 8)) (fun i => (i + k / 2) * (gn o k - i)) M (co3 x k)
      exact ⟨M, fun _ => a⟩
    --> hk : ¬k < 3
    · exact ⟨⟨0, 0, 0, le_rfl, zero_le_one⟩, fun a => absurd a hk⟩
  choose M hM using this
  --> M : ℕ → Mn
  --> hM : ∀ k < 3, (∀ (i : ℕ), (M k).Has i → i < gn o k + 1) ∧ Loc (gx o k) (gd o k) (gh o k) (ge o k) (M k) (co3 x k)
  have L (k hk) := (hM k hk).2
  --> L : ∀ k < 3, Loc (gx o k) (gd o k) (gh o k) (ge o k) (M k) (co3 x k)
  have ok (i j k) (a : (M 0).Has i) (b : (M 1).Has j) (c : (M 2).Has k) :
      bad o (NL' o 0 i j k) (NL' o 1 i j k + NW o 1 i j k) (NL' o 2 i j k + NW o 2 i j k) (NL' o 3 i j k + NW o 3 i j k) = 0 :=
    sum_eq_zero_iff.1 (col o h.ho i ((hM 0 (by simp)).1 i a) j ((hM 1 (by simp)).1 j b)) k (mem_range.2 ((hM 2 (by simp)).1 k c))
  simp only [bad, ite_eq_left_iff, one_ne_zero, imp_false, not_not] at ok
  --> ok : ∀ (i j k : ℕ), (M 0).Has i → (M 1).Has j → (M 2).Has k → NL' o 0 i j k ≤ kap o - par o 1 ∧ NL' o 1 i j k + NW o 1 i j k + (NL' o 3 i j k + NW o 3 i j k + 3 * par o 6 - par o 5) + 1 / par o 4 * max (NL' o 2 i j k + NW o 2 i j k + 3 * par o 6 + par o 5) (NL' o 3 i j k + NW o 3 i j k + 3 * par o 6 - par o 5) ^ 2 ≤ -(par o 0 + par o 5 + par o 2 + par o 3 + 3 * par o 7)
  refine ⟨(h.upL L (w := 0) (by simp)).le fun i j k a b c => (ok i j k a b c).1, ?_⟩
  --> ⊢ ∑ g ∈ range (nB o), bz o g * WZ o g x x + lc (nD o) (rk o) (LG o) x + 3 * par o 7 - vv o x - Dl o x + 1 / par o 4 * Dl o x ^ 2 + (par o 0 + par o 5 + par o 2 + par o 3) ≤ LS o (fun j => lcf o j * LA o j) x
  have DL := (h.mats.1 o h.ho).2.1
  --> DL : nD o ≤ nL o
  have ev {n} (hn : nD o ≤ n) : ∑ j ∈ range n, vl o j * ps 0 (LG o j) x = vv o x := by
    simp only [vl, sum_mul]; rw [sum_comm]
    --> ⊢ ∑ y ∈ range (nV o), ∑ x_1 ∈ range n, (if vi o y = x_1 then vc o y else 0) * ps 0 (LG o x_1) x = vv o x
    refine sum_rc fun d hd => ?_
    --> d : ℕ;  hd : d < nV o
    --> ⊢ ∑ x_1 ∈ range n, (if vi o d = x_1 then vc o d else 0) * ps 0 (LG o x_1) x = vc o d * (fun d => LG o (vi o d)) d x
    have := h.mats.2.2.1 o h.ho d hd
    --> this : vi o d < nD o
    simp [this.trans_le hn, (h.pLG this).ps]
  have ep (c : ℕ → ℝ) : ∑ j ∈ range (nD o), c j * ps 0 (LG o j) x = lc (nD o) c (LG o) x := sum_rc fun j hj => by rw [(h.pLG hj).ps]
  have d (w) (a : 2 ≤ w) (b : w < 4) : Up M ((-1) ^ w * Dl o x) fun i j k => NL' o w i j k + NW o w i j k + 3 * par o 6 + (-1) ^ w * par o 5 := by
    refine ((((h.upL L b).add (h.upW L w (fun _ => -((-1) ^ w / 2)) fun g => if_neg (by omega))).add (.const _)).add (.const _)).mono ?_ fun _ _ _ _ _ _ => le_rfl
    --> ⊢ (-1) ^ w * Dl o x ≤ lc (if w < 2 then nL o else nD o) (LC o w) (fun j => ps 0 (LG o j)) x + ∑ g ∈ range (nB o), -((-1) ^ w / 2) * WZ o g x x + 3 * par o 6 + (-1) ^ w * par o 5
    rw [if_neg (by omega), lc, sum_rc fun j hj => by rw [LC, if_neg (by omega), if_neg (by omega), if_pos hj]]
    --> ⊢ (-1) ^ w * Dl o x ≤ ∑ i ∈ range (nD o), (rd o i + (-1) ^ w * (vt o i + rf o i - vl o i)) * ps 0 (LG o i) x + … + 3 * par o 6 + (-1) ^ w * par o 5
    simp only [add_mul, sub_mul, mul_assoc, sum_add_distrib, sum_sub_distrib, ← mul_sum]
    --> ⊢ (-1) ^ w * Dl o x ≤ ∑ x_1 ∈ range (nD o), rd o x_1 * ps 0 (LG o x_1) x + (-1) ^ w * (∑ x_1 ∈ range (nD o), vt o x_1 * ps 0 (LG o x_1) x + ∑ x_1 ∈ range (nD o), rf o x_1 * ps 0 (LG o x_1) x - ∑ x_1 ∈ range (nD o), vl o x_1 * ps 0 (LG o x_1) x) + -((-1) ^ w / 2) * ∑ i ∈ range (nB o), WZ o i x x + 3 * par o 6 + (-1) ^ w * par o 5
    rw [ev le_rfl, ep, ep, ep, Dl, Vt]
    --> ⊢ (-1) ^ w * (lc (nD o) (vt o) (LG o) x + ∑ a ∈ range 3, Rad o a x - 1 / 2 * ∑ g ∈ range (nB o), WZ o g x x + par o 5 - vv o x) ≤ lc (nD o) (rd o) (LG o) x + (-1) ^ w * (lc (nD o) (vt o) (LG o) x + lc (nD o) (rf o) (LG o) x - vv o x) + … + 3 * par o 6 + (-1) ^ w * par o 5
    have := abs_le.1 (h.rad_sum x).1
    --> this : -(lc (nD o) (rd o) (LG o) x + 3 * par o 6) ≤ ∑ A ∈ range 3, Rad o A x - lc (nD o) (rf o) (LG o) x ∧ ∑ A ∈ range 3, Rad o A x - lc (nD o) (rf o) (LG o) x ≤ lc (nD o) (rd o) (LG o) x + 3 * par o 6
    interval_cases w <;> linarith
  have d2 := d 2 le_rfl (by simp); have d3 := d 3 (by simp) (by simp)
  --> d2 : Up M ((-1) ^ 2 * Dl o x) fun i j k => NL' o 2 i j k + NW o 2 i j k + 3 * par o 6 + (-1) ^ 2 * par o 5
  --> d3 : Up M ((-1) ^ 3 * Dl o x) fun i j k => NL' o 3 i j k + NW o 3 i j k + 3 * par o 6 + (-1) ^ 3 * par o 5
  simp only [show (-1 : ℝ) ^ 2 = 1 by norm_num, show (-1 : ℝ) ^ 3 = -1 by norm_num, one_mul, neg_one_mul, ← sub_eq_add_neg] at d2 d3
  --> d2 : Up M (Dl o x) fun i j k => NL' o 2 i j k + NW o 2 i j k + 3 * par o 6 + par o 5
  --> d3 : Up M (-Dl o x) fun i j k => NL' o 3 i j k + NW o 3 i j k + 3 * par o 6 - par o 5
  have := ((((h.upL L (w := 1) (by simp)).add (h.upW L 1 (bz o) fun g => if_pos rfl)).add d3).add
    ((d2.sq d3).mul (one_div_pos.2 (h.point.1 o h.ho).2.2.2.2.2.2.2).le)).le fun i j k a b c => (ok i j k a b c).2
  --> this : lc (if 1 < 2 then nL o else nD o) (LC o 1) (fun j => ps 0 (LG o j)) x + ∑ g ∈ range (nB o), bz o g * WZ o g x x + -Dl o x + 1 / par o 4 * Dl o x ^ 2 ≤ -(par o 0 + par o 5 + par o 2 + par o 3 + 3 * par o 7)
  simp only [lc, LC, one_ne_zero, one_lt_two, if_true, if_false, sub_mul, sum_sub_distrib, ite_mul, zero_mul] at this
  --> this : (∑ x_1 ∈ range (nL o), if x_1 < nD o then rk o x_1 * ps 0 (LG o x_1) x else 0) - ∑ x_1 ∈ range (nL o), vl o x_1 * ps 0 (LG o x_1) x - ∑ x_1 ∈ range (nL o), lcf o x_1 * LA o x_1 * ps 0 (LG o x_1) x + … + -Dl o x + 1 / par o 4 * Dl o x ^ 2 ≤ …
  rw [sum_cut DL, ep, ev DL] at this
  --> this : lc (nD o) (rk o) (LG o) x - vv o x - … + … + -Dl o x + 1 / par o 4 * Dl o x ^ 2 ≤ …
  rw [LS, lc, lc] at *; /-> this : ∑ i ∈ range (nD o), rk o i * LG o i x - vv o x - … + … + -Dl o x + 1 / par o 4 * Dl o x ^ 2 ≤ …  ⊢ … + ∑ i ∈ range (nD o), rk o i * LG o i x + 3 * par o 7 - vv o x - Dl o x + 1 / par o 4 * Dl o x ^ 2 + … ≤ ∑ i ∈ range (nL o), lcf o i * LA o i * ps 0 (LG o i) x -/ linarith
end B5
end W
end
end

-- Module Final
def Final.Facts : Prop :=
  (∀ «o» : ℕ, «o» < (2 : ℕ) → (∀ «j» : ℕ, «j» < (Numerics.«nL» «o») → ((0 : ℝ) < (Numerics.«lcf» «o» «j»)))) ∧
  (∀ «o» : ℕ, «o» < (2 : ℕ) → (∀ «s» : ℕ, «s» < (2 : ℕ) → (Numerics.psd (Numerics.«nM» «o» «s») fun «k» «l» : ℕ => ((if («k» = «l») then ((1 : ℝ)) else ((0 : ℝ))) … (the rest restates the numerics in Lean)
section
noncomputable section
namespace W
open QM Finset Numerics
variable {o s a b A : ℕ} {u F : Fn}

def cg (f g : Fn) : ℝ := cou f g / (2 * PI)
theorem rb_cg : RBil cg := ⟨⟨fun f g a b => by rw [cg, cg, bil_cou.symm f g a b], fun n c u g a b => by
  --> ⊢ cg (lc n c u) g = ∑ i ∈ range n, c i * cg (u i) g
  simp only [cg, bil_cou.lin n c u g a b, sum_div, mul_div_assoc]⟩, fun f g _ _ => by rw [cg, cg, cou_rfl]⟩
theorem sum_blocks (n m : ℕ) (X : ℕ → ℕ → ℝ) (c y : ℕ → ℝ) : quad (n + m) X (fun i => if i < n then c i else y (i - n)) =
    quad n X c + ∑ j ∈ range m, y j * ∑ a ∈ range n, c a * (X (n + j) a + X a (n + j)) + quad m (fun i j => X (n + i) (n + j)) y := by
  have k (F : ℕ → ℝ) : ∑ i ∈ range (n + m), (if i < n then c i else y (i - n)) * F i = ∑ a ∈ range n, c a * F a + ∑ j ∈ range m, y j * F (n + j) := by
    rw [sum_range_add]; congr 1
    --> ⊢ ∑ x ∈ range n, (if x < n then c x else y (x - n)) * F x = ∑ a ∈ range n, c a * F a
    · exact sum_rc fun i hi => by rw [if_pos hi]
    --> ⊢ ∑ x ∈ range m, (if n + x < n then c (n + x) else y (n + x - n)) * F (n + x) = ∑ j ∈ range m, y j * F (n + j)
    · simp
  simp only [quad_rs, k]
  --> ⊢ ∑ a ∈ range n, c a * (∑ a_1 ∈ range n, c a_1 * X a a_1 + ∑ j ∈ range m, y j * X a (n + j)) + ∑ j ∈ range m, y j * (∑ a ∈ range n, c a * X (n + j) a + ∑ j_1 ∈ range m, y j_1 * X (n + j) (n + j_1)) = ∑ a ∈ range n, c a * ∑ b ∈ range n, c b * X a b + … + ∑ a ∈ range m, y a * ∑ b ∈ range m, y b * X (n + a) (n + b)
  simp only [mul_add, sum_add_distrib]
  have : ∑ a ∈ range n, c a * ∑ j ∈ range m, y j * X a (n + j) = ∑ j ∈ range m, y j * ∑ a ∈ range n, c a * X a (n + j) := by
    simp only [mul_sum]; rw [sum_comm]; /-> ⊢ ∑ y_1 ∈ range m, ∑ x ∈ range n, c x * (y y_1 * X x (n + y_1)) = ∑ x ∈ range m, ∑ i ∈ range n, y x * (c i * X i (n + x)) -/ simp only [mul_left_comm]
  rw [this]; ring

def fit (o m s : ℕ) (c : ℕ → ℝ) : Fn := lc (nRow o m s) c fun a => lc (nF o s) (Ft o m s a) (xi o s)
theorem tfit (o m s c) : Trial (fit o m s c) := trial_lc fun _ => trial_lc (txi _ _)
theorem pfit (o m s c) : Par s (fit o m s c) := Par.lc fun _ _ => Par.lc fun _ _ => par_ps _ _
theorem resid {m} {r : ℕ → Fn} (hr : ∀ a, Trial (r a)) (c : ℕ → ℝ)
    (e1 : quad (nRow o m s) (fun a b => if m = 0 then XO o 2 s a b + Veps o * Sbb o s a b else RR1 o s a b) c ≥ ip (lc (nRow o m s) c r) (lc (nRow o m s) c r))
    (e2 : ∀ a < nRow o m s, ∀ j < nF o s, (if m = 0 then XR0 o s a j else XR1 o s a j) = ip (xi o s j) (r a)) (le : nRow o m s ≤ nM o s) :
    quad (nM o s) (Res o m s) c ≥ ip (fun x => lc (nRow o m s) c r x + -1 * fit o m s c x) (fun x => lc (nRow o m s) c r x + -1 * fit o m s c x) := by
  have tf (a) : Trial (lc (nF o s) (Ft o m s a) (xi o s)) := trial_lc (txi _ _)
  have : quad (nM o s) (Res o m s) c = quad (nRow o m s) (Res o m s) c := by
    unfold quad
    --> ⊢ ∑ i ∈ range (nM o s), ∑ j ∈ range (nM o s), c i * Res o m s i j * c j = ∑ i ∈ range (nRow o m s), ∑ j ∈ range (nRow o m s), c i * Res o m s i j * c j
    rw [sum_ext le fun a ha => sum_eq_zero fun b _ => by rw [Res, if_neg (by omega)]; /-> a : ℕ;  ha : nRow o m s ≤ a;  b : ℕ;  x✝ : b ∈ range (nM o s)  ⊢ c a * 0 * c b = 0 -/ ring]
    --> ⊢ ∑ i ∈ range (nRow o m s), ∑ x ∈ range (nM o s), c i * Res o m s i x * c x = …
    exact sum_rc fun a _ => sum_ext le fun b hb => by rw [Res, if_neg (by omega)]; /-> a : ℕ;  x✝ : a < nRow o m s;  b : ℕ;  hb : nRow o m s ≤ b  ⊢ c a * 0 * c b = 0 -/ ring
  rw [this, bil_ip.sq _ (trial_lc hr) (tfit ..)]
  --> ⊢ quad (nRow o m s) (Res o m s) c ≥ ip (lc (nRow o m s) c r) (lc (nRow o m s) c r) + 2 * -1 * ip (lc (nRow o m s) c r) (fit o m s c) + (-1) ^ 2 * ip (fit o m s c) (fit o m s c)
  refine (add_le_add (add_le_add e1 le_rfl) le_rfl).trans_eq (Eq.symm ?_)
  --> ⊢ quad (nRow o m s) (Res o m s) c = quad (nRow o m s) (fun a b => if m = 0 then XO o 2 s a b + Veps o * Sbb o s a b else RR1 o s a b) c + … + …
  rw [ip_comm, fit, bil_ip.quad tf, bil_ip.two tf hr, ← quad_rs, ← quad_mul, ← quad_mul, ← quad_add, ← quad_add]
  --> ⊢ quad (nRow o m s) (Res o m s) c = quad (nRow o m s) (fun i j => (if m = 0 then XO o 2 s i j + Veps o * Sbb o s i j else RR1 o s i j) + 2 * -1 * ip (lc (nF o s) (Ft o m s i) (xi o s)) (r j) + (-1) ^ 2 * ip (lc (nF o s) (Ft o m s i) (xi o s)) (lc (nF o s) (Ft o m s j) (xi o s))) c
  refine quad_rc (fun a ha b hb => ?_) _
  --> a : ℕ;  ha : a < nRow o m s;  b : ℕ;  hb : b < nRow o m s
  --> ⊢ Res o m s a b = (if m = 0 then XO o 2 s a b + Veps o * Sbb o s a b else RR1 o s a b) + 2 * -1 * ip (lc (nF o s) (Ft o m s a) (xi o s)) (r b) + (-1) ^ 2 * ip (lc (nF o s) (Ft o m s a) (xi o s)) (lc (nF o s) (Ft o m s b) (xi o s))
  rw [Res, if_pos ⟨ha, hb⟩, add_assoc (ite _ _ _), XO_def]; congr 1
  --> ⊢ ∑ j ∈ range (nF o s), Ft o m s a j * FS o m s b j = … + …
  rw [bil_ip.lin _ _ _ _ (txi _ _) (hr b), bil_ip.two (txi _ _) (txi _ _), mul_sum, mul_sum, ← sum_add_distrib]
  --> ⊢ … = ∑ x ∈ range (nF o s), (2 * -1 * (Ft o m s a x * ip (xi o s x) (r b)) + (-1) ^ 2 * (Ft o m s a x * ∑ j ∈ range (nF o s), Ft o m s b j * ip (xi o s x) (xi o s j)))
  refine sum_rc fun j hj => ?_
  --> j : ℕ;  hj : j < nF o s
  --> ⊢ Ft o m s a j * FS o m s b j = 2 * -1 * (Ft o m s a j * ip (xi o s j) (r b)) + (-1) ^ 2 * (Ft o m s a j * ∑ j_1 ∈ range (nF o s), Ft o m s b j_1 * ip (xi o s j) (xi o s j_1))
  rw [FS, if_pos ⟨hb, hj⟩, e2 b hb j hj, sum_rc fun l hl => by rw [Sx_eq hj hl]]; /-> ⊢ Ft o m s a j * (∑ i ∈ range (nF o s), Ft o m s b i * ip (xi o s j) (xi o s i) - 2 * ip (xi o s j) (r b)) = … -/ ring
theorem res_ge {r : ℕ → Fn} (hr : ∀ s, Trial (r s)) (p : ∀ s < 2, Par s (r s)) (hF : Trial F) {d : ℝ} (hd : 0 < d) (w : ℝ) :
    0 ≤ d * ip F F + 2 * w * (ip (r 0) F + ip (r 1) F) + w ^ 2 / d * (ip (r 0) (r 0) + ip (r 1) (r 1)) := by
  have := (ip_nonneg _).trans_eq (bil_ip.sq (w / d) hF ((hr 0).add (hr 1)))
  --> this : 0 ≤ (ip F F + 2 * (w / d) * ip F fun x => r 0 x + r 1 x) + (w / d) ^ 2 * ip (fun x => r 0 x + r 1 x) fun x => r 0 x + r 1 x
  rw [rb_ip.split hr hr p p, ip_add' (hr 0).rapid (hr 1).rapid hF.rapid, ip_comm F (r 0), ip_comm F (r 1)] at this
  --> this : 0 ≤ ip F F + 2 * (w / d) * (ip (r 0) F + ip (r 1) F) + (w / d) ^ 2 * (ip (r 0) (r 0) + ip (r 1) (r 1))
  exact (mul_nonneg hd.le this).trans_eq (by field_simp)
def sg (o s : ℕ) (c y : ℕ → ℝ) : Fn := fun x => lc (nM o s) c (fun a => lc (nF o s) (FT o s a) (xi o s)) x + -1 * lc (nL o) y (fun j => xi o s (nX o s + j)) x
theorem tsg (o s c y) : Trial (sg o s c y) := (trial_lc fun _ => trial_lc (txi _ _)).add ((trial_lc fun _ => txi ..).const_mul _)
theorem psg (o s c y) : Par s (sg o s c y) := (Par.lc fun _ _ => Par.lc fun _ _ => par_ps _ _).add _ (Par.lc fun _ _ => par_ps _ _)
def oc (o s i : ℕ) : Fn := lc (nM o s) (occ o s i) (Ch o s)

structure B6 (o : ℕ) : Prop extends B5 o where
  final : Final.Facts
namespace B6
variable (h : B6 o)
include h
theorem ip_Go (hs : s < 2) (hF : Trial F) (p : Par s F) (hu : Trial u) : ip F (Go o u) = ip F u - ip F (gb o u s) := by
  unfold Go
  --> ⊢ (ip F fun x => u x - (gb o u 0 x + gb o u 1 x)) = ip F u - ip F (gb o u s)
  rw [ip_sub' hu.rapid ((tgb ..).add (tgb ..)).rapid hF.rapid, ip_add' (tgb ..).rapid (tgb ..).rapid hF.rapid]
  --> ⊢ ip F u - (ip F (gb o u 0) + ip F (gb o u 1)) = ip F u - ip F (gb o u s)
  interval_cases s
  --> hs : 0 < 2;  p : Par 0 F  ⊢ ip F u - (ip F (gb o u 0) + ip F (gb o u 1)) = ip F u - ip F (gb o u 0)
  · rw [p.ip (h.pgb one_lt_two u) rfl]; /-> ⊢ ip F u - (ip F (gb o u 0) + 0) = ip F u - ip F (gb o u 0) -/ ring
  --> hs : 1 < 2;  p : Par 1 F  ⊢ ip F u - (ip F (gb o u 0) + ip F (gb o u 1)) = ip F u - ip F (gb o u 1)
  · rw [p.ip (h.pgb two_pos u) rfl]; /-> ⊢ ip F u - (0 + ip F (gb o u 1)) = ip F u - ip F (gb o u 1) -/ ring
theorem big (hs : s < 2) (c y : ℕ → ℝ) : ∃ w : ℕ → ℝ,
    1 / par o 1 * (cg (fun x => sg o s c y x + -1 * lc (nM o s) w (xi o s) x) (fun x => sg o s c y x + -1 * lc (nM o s) w (xi o s) x) +
      2 * kap o * ip (fun x => sg o s c y x + -1 * lc (nM o s) w (xi o s) x) (lc (nM o s) c (Cb o s)) + kap o ^ 2 * quad (nM o s) (XO o 1 s) c -
      2 * (par o 1 * ∑ b ∈ range (nM o s), w b * ∑ a ∈ range (nM o s), c a * (SU o s a b - SB o s a b))) ≤
    quad (nM o s) (HIn o s) c + ∑ j ∈ range (nL o), 1 / ld o j * y j ^ 2 := by
  have MA := h.MA hs; have FA := h.FA hs
  --> MA : nM o s ≤ nX o s + nL o;  FA : nF o s ≤ nX o s + nL o
  have cx {a b} (ha : a < nX o s + nL o) (hb : b < nX o s + nL o) : CxT o s (max a b) (min a b) = cg (xi o s a) (xi o s b) := h.Cx_eq hs ha hb
  have t0 (a) : Trial (lc (nF o s) (FT o s a) (xi o s)) := trial_lc (txi _ _)
  have t1 := trial_lc (n := nM o s) (c := c) t0
  --> t1 : Trial (lc (nM o s) c fun i => lc (nF o s) (FT o s i) (xi o s))
  have t2 := trial_lc (n := nL o) (c := y) fun j => txi o s (nX o s + j)
  --> t2 : Trial (lc (nL o) y fun j => xi o s (nX o s + j))
  have t3 := trial_lc (n := nM o s) (c := c) (tCb o s)
  --> t3 : Trial (lc (nM o s) c (Cb o s))
  have fc {j a} (hj : j < nX o s + nL o) (ha : a < nM o s) : FC o s j a = cg (xi o s j) (lc (nF o s) (FT o s a) (xi o s)) + kap o * ip (xi o s j) (Cb o s a) := by
    rw [FC, if_pos ⟨ha, hj⟩, h.SB_eq hs ha hj, rb_cg.lin' (txi _ _) (txi ..), sum_rc fun l hl => by rw [cx hj (by omega)]]
  have fc' {j} (hj : j < nX o s + nL o) : ∑ a ∈ range (nM o s), c a * FC o s j a =
      cg (xi o s j) (lc (nM o s) c fun a => lc (nF o s) (FT o s a) (xi o s)) + kap o * ip (xi o s j) (lc (nM o s) c (Cb o s)) := by
    rw [rb_cg.lin' t0 (txi ..), bil_ip.lin' (tCb _ _) (txi ..), mul_sum, ← sum_add_distrib]
    --> ⊢ … = ∑ x ∈ range (nM o s), (c x * cg (xi o s j) (lc (nF o s) (FT o s x) (xi o s)) + kap o * (c x * ip (xi o s j) (Cb o s x)))
    exact sum_rc fun a ha => by rw [fc hj ha]; /-> a : ℕ;  ha : a < nM o s  ⊢ c a * (cg (xi o s j) (lc (nF o s) (FT o s a) (xi o s)) + kap o * ip (xi o s j) (Cb o s a)) = c a * cg (xi o s j) (lc (nF o s) (FT o s a) (xi o s)) + kap o * (c a * ip (xi o s j) (Cb o s a)) -/ ring
  obtain ⟨ν, hν⟩ : ∃ ν : ℕ → ℝ, ∀ k, ∑ i ∈ range (nM o s + nL o), WB o s i k * (if i < nM o s then c i else y (i - nM o s)) = ν k := ⟨_, fun _ => rfl⟩
  have eν (k) (hk : k < nM o s) : ν k = ∑ b ∈ range (nM o s), WP o s k b * (cg (xi o s b) (sg o s c y) + kap o * ip (xi o s b) (lc (nM o s) c (Cb o s)) +
      par o 1 * ∑ a ∈ range (nM o s), c a * (SU o s a b - SB o s a b)) := by
    trans ∑ b ∈ range (nM o s), WP o s k b * (∑ a ∈ range (nM o s), c a * FD o s a b + -∑ j ∈ range (nL o), y j * cg (xi o s b) (xi o s (nX o s + j)))
    --> ⊢ ν k = ∑ b ∈ range (nM o s), WP o s k b * (∑ a ∈ range (nM o s), c a * FD o s a b + -∑ j ∈ range (nL o), y j * cg (xi o s b) (xi o s (nX o s + j)))
    · rw [← hν, sum_range_add]; simp only [mul_add, sum_add_distrib, ← sum_neg_distrib, mul_sum]; congr 1 <;> rw [sum_comm] <;> refine sum_rc fun i hi => ?_
      --> i : ℕ;  hi : i < nM o s
      --> ⊢ (WB o s i k * if i < nM o s then c i else y (i - nM o s)) = ∑ x ∈ range (nM o s), WP o s k x * (c i * FD o s i x)
      · rw [WB, if_pos ⟨by omega, hk⟩, if_pos hi, if_pos hi, sum_mul]; /-> ⊢ ∑ i_1 ∈ range (nM o s), WP o s k i_1 * FD o s i i_1 * c i = … -/ exact sum_rc fun _ _ => by ring
      --> i : ℕ;  hi : i < nL o
      --> ⊢ (WB o s (nM o s + i) k * if nM o s + i < nM o s then c (nM o s + i) else y (nM o s + i - nM o s)) = ∑ x ∈ range (nM o s), WP o s k x * -(y i * cg (xi o s x) (xi o s (nX o s + i)))
      · rw [WB, if_pos ⟨by omega, hk⟩, if_neg (by omega), if_neg (by omega), Nat.add_sub_cancel_left, ← sum_neg_distrib, sum_mul]
        --> ⊢ ∑ i_1 ∈ range (nM o s), -(WP o s k i_1 * CxT o s (max i_1 (nX o s + i)) (min i_1 (nX o s + i))) * y i = …
        exact sum_rc fun b hb => by rw [cx (by omega) (by omega)]; /-> b : ℕ;  hb : b < nM o s  ⊢ -(WP o s k b * cg (xi o s b) (xi o s (nX o s + i))) * y i = WP o s k b * -(y i * cg (xi o s b) (xi o s (nX o s + i))) -/ ring
    --> ⊢ ∑ b ∈ range (nM o s), WP o s k b * (∑ a ∈ range (nM o s), c a * FD o s a b + -∑ j ∈ range (nL o), y j * cg (xi o s b) (xi o s (nX o s + j))) = …
    · refine sum_rc fun b hb => congrArg _ ?_
      --> b : ℕ;  hb : b < nM o s
      --> ⊢ ∑ a ∈ range (nM o s), c a * FD o s a b + -∑ j ∈ range (nL o), y j * cg (xi o s b) (xi o s (nX o s + j)) = cg (xi o s b) (sg o s c y) + kap o * ip (xi o s b) (lc (nM o s) c (Cb o s)) + par o 1 * ∑ a ∈ range (nM o s), c a * (SU o s a b - SB o s a b)
      simp only [FD, mul_add, sum_add_distrib, mul_left_comm _ (par o 1), ← mul_sum]
      --> ⊢ ∑ x ∈ range (nM o s), c x * FC o s b x + par o 1 * ∑ i ∈ range (nM o s), c i * (SU o s i b - SB o s i b) + … = …
      rw [fc' (by omega), rb_cg.symm _ _ (txi ..) (tsg ..)]; unfold sg
      --> ⊢ cg (xi o s b) (lc (nM o s) c fun a => lc (nF o s) (FT o s a) (xi o s)) + … + par o 1 * ∑ i ∈ range (nM o s), c i * (SU o s i b - SB o s i b) + -∑ j ∈ range (nL o), y j * cg (xi o s b) (xi o s (nX o s + j)) = cg (fun x => lc (nM o s) c (fun a => lc (nF o s) (FT o s a) (xi o s)) x + -1 * lc (nL o) y (fun j => xi o s (nX o s + j)) x) (xi o s b) + kap o * ip (xi o s b) (lc (nM o s) c (Cb o s)) + …
      rw [rb_cg.add _ t1 t2 (txi ..), rb_cg.symm _ _ t1 (txi ..), rb_cg.symm _ _ t2 (txi ..), rb_cg.lin' (fun _ => txi ..) (txi ..)]; /-> ⊢ … = cg (xi o s b) (lc (nM o s) c fun i => lc (nF o s) (FT o s i) (xi o s)) + -1 * ∑ i ∈ range (nL o), y i * cg (xi o s b) (xi o s (nX o s + i)) + … + … -/ ring
  refine ⟨fun b => ∑ k ∈ range (nM o s), ν k * WP o s k b, ?_⟩
  have t4 := trial_lc (n := nM o s) (c := fun b => ∑ k ∈ range (nM o s), ν k * WP o s k b) (txi o s)
  --> t4 : Trial (lc (nM o s) (fun b => ∑ k ∈ range (nM o s), ν k * WP o s k b) (xi o s))  ⊢ (long)
  have w1 : cg (lc (nM o s) (fun b => ∑ k ∈ range (nM o s), ν k * WP o s k b) (xi o s)) (sg o s c y) +
      kap o * ip (lc (nM o s) (fun b => ∑ k ∈ range (nM o s), ν k * WP o s k b) (xi o s)) (lc (nM o s) c (Cb o s)) +
      par o 1 * ∑ b ∈ range (nM o s), (∑ k ∈ range (nM o s), ν k * WP o s k b) * ∑ a ∈ range (nM o s), c a * (SU o s a b - SB o s a b) = ∑ k ∈ range (nM o s), ν k * ν k := by
    rw [rb_cg.lin _ _ _ _ (txi _ _) (tsg ..), bil_ip.lin _ _ _ _ (txi _ _) t3, sum_rc (a := fun k => ν k * ν k) fun k hk => congrArg _ (eν k hk), sum_assoc ν, mul_sum _ _ (kap o), mul_sum _ _ (par o 1), ← sum_add_distrib, ← sum_add_distrib]
    exact sum_rc fun _ _ => by ring
  have w2 : cg (lc (nM o s) (fun b => ∑ k ∈ range (nM o s), ν k * WP o s k b) (xi o s)) (lc (nM o s) (fun b => ∑ k ∈ range (nM o s), ν k * WP o s k b) (xi o s)) ≤
      ∑ k ∈ range (nM o s), ν k * ν k := by
    rw [rb_cg.quad (txi _ _), quad_cj]
    --> ⊢ quad (nM o s) (fun a b => ∑ i ∈ range (nM o s), WP o s a i * ∑ j ∈ range (nM o s), cg (xi o s i) (xi o s j) * WP o s b j) ν ≤ ∑ k ∈ range (nM o s), ν k * ν k
    refine le_trans (quad_rc (fun k _ l _ => sum_rc fun a ha => congrArg _ (sum_rc fun b hb => ?_)) _).le ((quad_le (h.final.2.1 o h.ho s hs) ν).trans_eq ?_)
    --> k : ℕ;  x✝¹ : k < nM o s;  l : ℕ;  x✝ : l < nM o s;  a : ℕ;  ha : a < nM o s;  b : ℕ;  hb : b < nM o s
    --> ⊢ cg (xi o s a) (xi o s b) * WP o s l b = WP o s l b * CxT o s (max a b) (min a b)
    · rw [cx (by omega) (by omega), mul_comm]
    --> ⊢ quad (nM o s) (fun i j => if i = j then 1 else 0) ν = ∑ k ∈ range (nM o s), ν k * ν k
    · simp [quad_diagonal, sq]
  have G : quad (nM o s + nL o) (CG o s) (fun i => if i < nM o s then c i else y (i - nM o s)) =
      cg (sg o s c y) (sg o s c y) + 2 * kap o * ip (sg o s c y) (lc (nM o s) c (Cb o s)) + kap o ^ 2 * quad (nM o s) (XO o 1 s) c := by
    have b1 : quad (nM o s) (CG o s) c = quad (nM o s) (fun a b => cg (lc (nF o s) (FT o s a) (xi o s)) (lc (nF o s) (FT o s b) (xi o s)) +
        2 * kap o * ip (lc (nF o s) (FT o s a) (xi o s)) (Cb o s b) + kap o ^ 2 * XO o 1 s a b) c := quad_rc (fun a ha b hb => by
      --> a : ℕ;  ha : a < nM o s;  b : ℕ;  hb : b < nM o s
      --> ⊢ CG o s a b = cg (lc (nF o s) (FT o s a) (xi o s)) (lc (nF o s) (FT o s b) (xi o s)) + 2 * kap o * ip (lc (nF o s) (FT o s a) (xi o s)) (Cb o s b) + kap o ^ 2 * XO o 1 s a b
      rw [CG, if_pos ha, if_pos hb, XO_def, rb_cg.lin _ _ _ _ (txi _ _) (t0 _), bil_ip.lin _ _ _ _ (txi _ _) (tCb ..), mul_sum, ← sum_add_distrib]
      --> ⊢ ∑ l ∈ range (nF o s), FT o s a l * (FC o s l b + kap o * SB o s b l) + kap o ^ 2 * XO o 1 s a b = ∑ x ∈ range (nF o s), (FT o s a x * cg (xi o s x) (lc (nF o s) (FT o s b) (xi o s)) + 2 * kap o * (FT o s a x * ip (xi o s x) (Cb o s b))) + kap o ^ 2 * XO o 1 s a b
      exact congrArg (· + _) (sum_rc fun l hl => by rw [fc (by omega) hb, h.SB_eq hs hb (by omega)]; ring)) _
    have b2 : ∑ j ∈ range (nL o), y j * ∑ a ∈ range (nM o s), c a * (CG o s (nM o s + j) a + CG o s a (nM o s + j)) =
        -2 * (cg (lc (nL o) y fun j => xi o s (nX o s + j)) (lc (nM o s) c fun a => lc (nF o s) (FT o s a) (xi o s)) +
        kap o * ip (lc (nL o) y fun j => xi o s (nX o s + j)) (lc (nM o s) c (Cb o s))) := by
      rw [rb_cg.lin _ _ _ _ (fun _ => txi ..) t1, bil_ip.lin _ _ _ _ (fun _ => txi ..) t3, mul_sum, ← sum_add_distrib, mul_sum]
      --> ⊢ … = ∑ i ∈ range (nL o), -2 * (y i * cg (xi o s (nX o s + i)) (lc (nM o s) c fun i => lc (nF o s) (FT o s i) (xi o s)) + kap o * (y i * ip (xi o s (nX o s + i)) (lc (nM o s) c (Cb o s))))
      refine sum_rc fun j hj => ?_
      --> j : ℕ;  hj : j < nL o
      --> ⊢ … = -2 * (y j * cg (xi o s (nX o s + j)) … + kap o * (y j * ip (xi o s (nX o s + j)) (lc (nM o s) c (Cb o s))))
      rw [sum_rc (b := fun a => -2 * (c a * FC o s (nX o s + j) a)) fun a ha => by simp [CG, ha]; ring, ← mul_sum, fc' (by omega)]; /-> ⊢ y j * (-2 * (cg (xi o s (nX o s + j)) (lc (nM o s) c fun a => lc (nF o s) (FT o s a) (xi o s)) + kap o * …)) = -2 * (y j * cg (xi o s (nX o s + j)) (lc (nM o s) c fun i => lc (nF o s) (FT o s i) (xi o s)) + kap o * (y j * ip (xi o s (nX o s + j)) (lc (nM o s) c (Cb o s)))) -/ ring
    have b3 : quad (nL o) (fun i j => CG o s (nM o s + i) (nM o s + j)) y = quad (nL o) (fun i j => cg (xi o s (nX o s + i)) (xi o s (nX o s + j))) y :=
      quad_rc (fun i hi j hj => by rw [CG, if_neg (by omega), if_neg (by omega), Nat.add_sub_cancel_left, Nat.add_sub_cancel_left, cx (by omega) (by omega)]) _
    unfold sg
    --> ⊢ … = (cg (fun x => lc (nM o s) c (fun a => lc (nF o s) (FT o s a) (xi o s)) x + -1 * lc (nL o) y (fun j => xi o s (nX o s + j)) x) fun x => lc (nM o s) c (fun a => lc (nF o s) (FT o s a) (xi o s)) x + -1 * lc (nL o) y (fun j => xi o s (nX o s + j)) x) + 2 * kap o * ip (fun x => lc (nM o s) c (fun a => lc (nF o s) (FT o s a) (xi o s)) x + -1 * lc (nL o) y (fun j => xi o s (nX o s + j)) x) (lc (nM o s) c (Cb o s)) + …
    rw [sum_blocks, b1, b2, b3, quad_add, quad_add, quad_mul, quad_mul, ← rb_cg.quad t0, ← rb_cg.quad fun _ => txi .., quad_rs, ← bil_ip.two t0 (tCb _ _),
      rb_cg.sq _ t1 t2, bil_ip.add _ t1 t2 t3, rb_cg.symm _ _ t1 t2]; ring
  have P := quad_le (h.final.2.2.1 o h.ho s hs) fun i => if i < nM o s then c i else y (i - nM o s)
  rw [quad_mul, quad_sub, G, quad_tri (B := fun i j => ∑ k ∈ range (nM o s), WB o s i k * WB o s j k) (fun _ _ => by simp only [mul_comm]) fun _ _ _ _ => rfl,
    quad_sum, quad_add, quad_diagonal, sum_blocks _ _ fun i j => if i < nM o s ∧ j < nM o s then HIn o s i j else 0, sum_range_add,
    quad_rc (A := fun i j => if i < nM o s ∧ j < nM o s then HIn o s i j else 0) (B := HIn o s) fun a ha b hb => if_pos ⟨ha, hb⟩] at P
  simp only [quad_mm, hν] at P
  refine le_trans (mul_le_mul_of_nonneg_left ?_ (one_div_pos.2 (h.point.1 o h.ho).2.2.2.2.1).le) (P.trans_eq ?_)
  · rw [rb_cg.sq _ (tsg ..) t4, bil_ip.add _ (tsg ..) t4 t3, rb_cg.symm _ _ (tsg ..) t4]; linarith
  · rw [sum_eq_zero (s := range (nM o s)) fun i hi => by rw [if_pos (mem_range.1 hi), zero_mul]]; simp [quad]

theorem outside (hu : Trial u) : 0 ≤ ∑ s ∈ range 2, (quad (nM o s) (HIn o s) (cv o u s) + 2 * ip (fit o 0 s (cv o u s)) (Go o u) + 1 / 2 * ip (fit o 1 s (cv o u s)) (Go o u) -
    kap o * quad (nM o s) (XO o 1 s) (cv o u s)) + kap o * kin u u - pot (LS o fun j => lcf o j * LA o j) (Go o u) (Go o u) := by
  have tF := tGo o hu
  --> tF : Trial (Go o u)
  have θ := (h.point.1 o h.ho).2.2.2.2.1
  --> θ : 0 < par o 1
  have lat : pot (LS o fun j => lcf o j * LA o j) (Go o u) (Go o u) - ∑ s ∈ range 2, ∑ j ∈ range (nL o), ld o j * ip (ps s (LG o j)) (Go o u) ^ 2 ≤ _ :=
    lattice (A := fun j => pt (LX o j)) (LA_pos o) (fun j hj => (h.final.1 o h.ho j hj).le) (fun x => (h.grid x).1) tF
  --> lat : pot (LS o fun j => lcf o j * LA o j) (Go o u) (Go o u) - ∑ s ∈ range 2, ∑ j ∈ range (nL o), ld o j * ip (ps s (LG o j)) (Go o u) ^ 2 ≤ (kap o - par o 1) * kin (Go o u) (Go o u)
  have k (s) : ∃ σ, Trial σ ∧ Par s σ ∧ (s < 2 → 1 / par o 1 * (cg σ σ + 2 * kap o * ip σ (gb o u s) + kap o ^ 2 * quad (nM o s) (XO o 1 s) (cv o u s)) + 2 * ip σ (Go o u) ≤
      quad (nM o s) (HIn o s) (cv o u s) + 2 * ip (fit o 0 s (cv o u s)) (Go o u) + 1 / 2 * ip (fit o 1 s (cv o u s)) (Go o u) -
      ∑ j ∈ range (nL o), ld o j * ip (ps s (LG o j)) (Go o u) ^ 2) := by
    by_cases hs : s < 2
    swap
    --> hs : ¬s < 2
    · exact ⟨_, txi o s 0, par_ps _ _, fun a => absurd a hs⟩
    --> hs : s < 2
    obtain ⟨w, hw⟩ := h.big hs (cv o u s) fun j => ld o j * ip (ps s (LG o j)) (Go o u)
    --> w : ℕ → ℝ
    refine ⟨_, (tsg o s (cv o u s) fun j => ld o j * ip (ps s (LG o j)) (Go o u)).add ((trial_lc (n := nM o s) (c := w) (txi o s)).const_mul (-1)),
      (psg _ _ _ _).add _ (Par.lc fun _ _ => par_ps _ _), fun _ => ?_⟩
    have z : ip (lc (nM o s) w (xi o s)) (Go o u) = ∑ b ∈ range (nM o s), w b * ∑ a ∈ range (nM o s), cv o u s a * (SU o s a b - SB o s a b) := by
      rw [bil_ip.lin _ _ _ _ (txi _ _) tF]; refine sum_rc fun b hb => congrArg _ ?_
      --> b : ℕ;  hb : b < nM o s
      --> ⊢ ip (xi o s b) (Go o u) = ∑ a ∈ range (nM o s), cv o u s a * (SU o s a b - SB o s a b)
      rw [h.ip_Go hs (txi ..) (par_ps _ _) hu, gb, bil_ip.lin' (tCb _ _) (txi ..)]; simp only [mul_sub, sum_sub_distrib]; congr 1
      --> ⊢ ip (xi o s b) u = ∑ x ∈ range (nM o s), cv o u s x * SU o s x b
      · rw [h.xi_eq hs hb, h.span hs hb, bil_ip.lin _ _ _ _ (tCh _ _) hu]; /-> ⊢ ∑ i ∈ range (nM o s), SU o s i b * ip (Ch o s i) u = ∑ x ∈ range (nM o s), cv o u s x * SU o s x b -/ exact sum_rc fun _ _ => mul_comm ..
      --> ⊢ ∑ i ∈ range (nM o s), cv o u s i * ip (xi o s b) (Cb o s i) = ∑ x ∈ range (nM o s), cv o u s x * SB o s x b
      · exact sum_rc fun a ha => by rw [h.SB_eq hs ha (hb.trans_le (h.MA hs))]
    rw [mul_sub, mul_left_comm _ 2, ← mul_assoc (1 / par o 1) (par o 1), one_div_mul_cancel θ.ne', one_mul] at hw
    rw [gb]
    have f : ip (lc (nM o s) (cv o u s) fun a => lc (nF o s) (FT o s a) (xi o s)) (Go o u) = ip (fit o 0 s (cv o u s)) (Go o u) + 1 / 4 * ip (fit o 1 s (cv o u s)) (Go o u) := by
      simp only [fit, nRow, if_true, one_ne_zero, if_false, bil_ip.lin _ _ _ _ (fun _ => trial_lc (txi _ _)) tF, bil_ip.lin _ _ _ _ (txi _ _) tF]
      --> ⊢ ∑ x ∈ range (nM o s), cv o u s x * ∑ i ∈ range (nF o s), FT o s x i * ip (xi o s i) (Go o u) = ∑ x ∈ range (nM o s), cv o u s x * ∑ i ∈ range (nF o s), Ft o 0 s x i * ip (xi o s i) (Go o u) + 1 / 4 * ∑ x ∈ range (nt o s), cv o u s x * ∑ i ∈ range (nF o s), Ft o 1 s x i * ip (xi o s i) (Go o u)
      rw [← sum_cut ((h.tm hs).trans (h.mM hs)), mul_sum, ← sum_add_distrib]
      --> ⊢ … = ∑ x ∈ range (nM o s), (… + 1 / 4 * if x < nt o s then … else 0)
      refine sum_rc fun a _ => ?_
      --> a : ℕ;  x✝ : a < nM o s
      --> ⊢ cv o u s a * ∑ i ∈ range (nF o s), FT o s a i * ip (xi o s i) (Go o u) = cv o u s a * ∑ i ∈ range (nF o s), Ft o 0 s a i * ip (xi o s i) (Go o u) + 1 / 4 * if a < nt o s then cv o u s a * ∑ i ∈ range (nF o s), Ft o 1 s a i * ip (xi o s i) (Go o u) else 0
      simp only [FT]; split_ifs
      --> h✝ : a < nt o s
      --> ⊢ cv o u s a * ∑ x ∈ range (nF o s), (Ft o 0 s a x + Ft o 1 s a x / 4) * ip (xi o s x) (Go o u) = … + 1 / 4 * (cv o u s a * …)
      · simp only [add_mul, sum_add_distrib, div_mul_eq_mul_div, ← sum_div]; /-> ⊢ cv o u s a * (∑ x ∈ range (nF o s), Ft o 0 s a x * ip (xi o s x) (Go o u) + (∑ i ∈ range (nF o s), …) / 4) = cv o u s a * ∑ x ∈ range (nF o s), Ft o 0 s a x * ip (xi o s x) (Go o u) + 1 * (cv o u s a * ∑ i ∈ range (nF o s), Ft o 1 s a i * ip (xi o s i) (Go o u)) / 4 -/ ring
      --> h✝ : ¬a < nt o s
      --> ⊢ cv o u s a * ∑ x ∈ range (nF o s), (Ft o 0 s a x + 0) * ip (xi o s x) (Go o u) = … + 1 / 4 * 0
      · simp
    rw [bil_ip.add _ (tsg ..) (trial_lc (txi _ _)) tF, z]; unfold sg at hw ⊢
    rw [bil_ip.add _ (trial_lc fun _ => trial_lc (txi _ _)) (trial_lc fun _ => txi ..) tF, f, bil_ip.lin _ _ _ _ (fun _ => txi ..) tF]
    have e1 : ∑ j ∈ range (nL o), 1 / ld o j * (ld o j * ip (ps s (LG o j)) (Go o u)) ^ 2 = ∑ j ∈ range (nL o), ld o j * ip (ps s (LG o j)) (Go o u) ^ 2 :=
      sum_rc fun j _ => by by_cases z : ld o j = 0 <;> [simp [z]; field_simp]
    have e2 : ∑ j ∈ range (nL o), ld o j * ip (ps s (LG o j)) (Go o u) * ip (xi o s (nX o s + j)) (Go o u) = ∑ j ∈ range (nL o), ld o j * ip (ps s (LG o j)) (Go o u) ^ 2 :=
      sum_rc fun j hj => by rw [h.xi_lat hs hj]; /-> j : ℕ;  hj : j < nL o  ⊢ ld o j * ip (ps s (LG o j)) (Go o u) * ip (ps s (LG o j)) (Go o u) = ld o j * ip (ps s (LG o j)) (Go o u) ^ 2 -/ ring
    rw [e1] at hw; rw [e2]; linarith
  choose σ tσ pσ hσ using k
  --> σ : ℕ → Space → ℝ;  tσ : ∀ (s : ℕ), Trial (σ s);  pσ : ∀ (s : ℕ), Par s (σ s)
  --> hσ : ∀ s < 2, 1 / par o 1 * (cg (σ s) (σ s) + 2 * kap o * ip (σ s) (gb o u s) + kap o ^ 2 * quad (nM o s) (XO o 1 s) (cv o u s)) + 2 * ip (σ s) (Go o u) ≤ quad (nM o s) (HIn o s) (cv o u s) + 2 * ip (fit o 0 s (cv o u s)) (Go o u) + 1 / 2 * ip (fit o 1 s (cv o u s)) (Go o u) - ∑ j ∈ range (nL o), ld o j * ip (ps s (LG o j)) (Go o u) ^ 2
  have ts := (tσ 0).add (tσ 1)
  --> ts : Trial fun x => σ 0 x + σ 1 x
  have tb := (tgb o u 0).add (tgb o u 1)
  --> tb : Trial fun x => gb o u 0 x + gb o u 1 x
  have tw := tF.add (tb.const_mul (kap o / par o 1))
  --> tw : Trial fun x => Go o u x + kap o / par o 1 * (gb o u 0 x + gb o u 1 x)
  have pb (s) (hs : s < 2) := h.pgb hs u
  --> pb : ∀ s < 2, Par s (gb o u s)
  have kb : kin (fun x => gb o u 0 x + gb o u 1 x) (fun x => gb o u 0 x + gb o u 1 x) = quad (nM o 0) (XO o 1 0) (cv o u 0) + quad (nM o 1) (XO o 1 1) (cv o u 1) := by
    rw [rb_kin.split (tgb o u) (tgb o u) pb pb]
    --> ⊢ kin (gb o u 0) (gb o u 0) + kin (gb o u 1) (gb o u 1) = …
    congr 1 <;> exact (bil_kin.quad (tCb _ _)).trans (quad_rc (fun a ha b hb => (h.XO1 ha hb).symm) _)
  have ku := bil_kin.sq 1 tF tb
  --> ku : (kin (fun x => Go o u x + 1 * (gb o u 0 x + gb o u 1 x)) fun x => Go o u x + 1 * (gb o u 0 x + gb o u 1 x)) = (kin (Go o u) (Go o u) + 2 * 1 * kin (Go o u) fun x => gb o u 0 x + gb o u 1 x) + 1 ^ 2 * kin (fun x => gb o u 0 x + gb o u 1 x) fun x => gb o u 0 x + gb o u 1 x
  rw [show (fun x => Go o u x + 1 * (gb o u 0 x + gb o u 1 x)) = u by ext; simp [Go], kb] at ku
  --> ku : kin u u = … + 1 ^ 2 * (quad (nM o 0) (XO o 1 0) (cv o u 0) + quad (nM o 1) (XO o 1 1) (cv o u 1))
  have d := dual (ts.const_mul (-1 / par o 1)).rapid tw
  --> d : (2 * ip (fun x => -1 / par o 1 * (σ 0 x + σ 1 x)) fun x => Go o u x + kap o / par o 1 * (gb o u 0 x + gb o u 1 x)) ≤ (kin (fun x => Go o u x + kap o / par o 1 * (gb o u 0 x + gb o u 1 x)) fun x => Go o u x + kap o / par o 1 * (gb o u 0 x + gb o u 1 x)) + (cou (fun x => -1 / par o 1 * (σ 0 x + σ 1 x)) fun x => -1 / par o 1 * (σ 0 x + σ 1 x)) / (2 * Real.pi)
  rw [cou_smul, mul_div_assoc, ← PI, ← cg, rb_cg.split tσ tσ (fun s _ => pσ s) fun s _ => pσ s, bil_kin.sq _ tF tb, kb, ip_smul,
    ip_add' tF.rapid (tb.const_mul _).rapid ts.rapid, ip_smul', rb_ip.split tσ (tgb o u) (fun s _ => pσ s) pb, ip_add (tσ 0).rapid (tσ 1).rapid tF.rapid] at d
  --> d : 2 * (-1 / par o 1 * (ip (σ 0) (Go o u) + ip (σ 1) (Go o u) + kap o / par o 1 * (ip (σ 0) (gb o u 0) + ip (σ 1) (gb o u 1)))) ≤ (kin (Go o u) (Go o u) + 2 * (kap o / par o 1) * kin (Go o u) fun x => gb o u 0 x + gb o u 1 x) + (kap o / par o 1) ^ 2 * (quad (nM o 0) (XO o 1 0) (cv o u 0) + quad (nM o 1) (XO o 1 1) (cv o u 1)) + -1 / par o 1 * (-1 / par o 1) * (cg (σ 0) (σ 0) + cg (σ 1) (σ 1))
  have d' := mul_nonneg θ.le (sub_nonneg.2 d)
  --> d' : 0 ≤ par o 1 * ((kin (Go o u) (Go o u) + 2 * (kap o / par o 1) * kin (Go o u) fun x => gb o u 0 x + gb o u 1 x) + (kap o / par o 1) ^ 2 * (quad (nM o 0) (XO o 1 0) (cv o u 0) + quad (nM o 1) (XO o 1 1) (cv o u 1)) + -1 / par o 1 * (-1 / par o 1) * (cg (σ 0) (σ 0) + cg (σ 1) (σ 1)) - 2 * (-1 / par o 1 * (ip (σ 0) (Go o u) + ip (σ 1) (Go o u) + kap o / par o 1 * (ip (σ 0) (gb o u 0) + ip (σ 1) (gb o u 1)))))
  have i : par o 1 * (par o 1)⁻¹ = 1 := mul_inv_cancel₀ θ.ne'
  have s0 := hσ 0 two_pos; have s1 := hσ 1 one_lt_two
  --> s0 : 1 / par o 1 * (cg (σ 0) (σ 0) + 2 * kap o * ip (σ 0) (gb o u 0) + kap o ^ 2 * quad (nM o 0) (XO o 1 0) (cv o u 0)) + 2 * ip (σ 0) (Go o u) ≤ quad (nM o 0) (HIn o 0) (cv o u 0) + 2 * ip (fit o 0 0 (cv o u 0)) (Go o u) + 1 / 2 * ip (fit o 1 0 (cv o u 0)) (Go o u) - ∑ j ∈ range (nL o), ld o j * ip (ps 0 (LG o j)) (Go o u) ^ 2
  --> s1 : 1 / par o 1 * (cg (σ 1) (σ 1) + 2 * kap o * ip (σ 1) (gb o u 1) + kap o ^ 2 * quad (nM o 1) (XO o 1 1) (cv o u 1)) + 2 * ip (σ 1) (Go o u) ≤ quad (nM o 1) (HIn o 1) (cv o u 1) + 2 * ip (fit o 0 1 (cv o u 1)) (Go o u) + 1 / 2 * ip (fit o 1 1 (cv o u 1)) (Go o u) - ∑ j ∈ range (nL o), ld o j * ip (ps 1 (LG o j)) (Go o u) ^ 2
  rw [sum2] at lat ⊢
  --> lat : … - (∑ j ∈ range (nL o), ld o j * ip (ps 0 (LG o j)) (Go o u) ^ 2 + ∑ j ∈ range (nL o), ld o j * ip (ps 1 (LG o j)) (Go o u) ^ 2) ≤ …
  --> ⊢ 0 ≤ quad (nM o 0) (HIn o 0) (cv o u 0) + 2 * ip (fit o 0 0 (cv o u 0)) (Go o u) + 1 / 2 * ip (fit o 1 0 (cv o u 0)) (Go o u) - kap o * quad (nM o 0) (XO o 1 0) (cv o u 0) + (quad (nM o 1) (HIn o 1) (cv o u 1) + 2 * ip (fit o 0 1 (cv o u 1)) (Go o u) + 1 / 2 * ip (fit o 1 1 (cv o u 1)) (Go o u) - kap o * quad (nM o 1) (XO o 1 1) (cv o u 1)) + kap o * kin u u - …
  refine le_trans (add_nonneg (add_nonneg d' (sub_nonneg.2 lat)) (add_nonneg (sub_nonneg.2 s0) (sub_nonneg.2 s1))) (le_of_eq ?_)
  rw [ku]; field_simp; ring

theorem one (hu : Trial u) : 0 ≤ kap o * kin u u + pot (Vt o) u u - par o 0 * ip u u +
    (1 / 2 * formG (nz o) (fun s => nZ o s + nT o s) (GG o) (fz o) (hz o) (Cs o) u + ∑ t ∈ range 2, quad (nM o t) (HX o t) (cv o u t)) +
    ∑ A ∈ range 3, (∑ s ∈ range 2, quad (nM o s) (cM o A s) (cv o u s) - pot (fun x => cpar o A 0 ^ 2 * gs (2 * cpar o A 1) (NU o A) x) (Go o u) (Go o u)) +
    ∑ s ∈ range 2, ∑ i ∈ range (nO o s), ip (oc o s i) u * ip (oc o s i) u := by
  have tF := tGo o hu
  --> tF : Trial (Go o u)
  obtain ⟨_, _, _, _, _, δ1, δ2, ε⟩ := h.point.1 o h.ho
  --> left✝⁴ : 0 < nB o;  left✝³ : 0 < nmesh 0;  left✝² : mesh 0 0 = 0;  left✝¹ : mesh 0 (nmesh 0) = 0
  --> left✝ : 0 < par o 1;  δ1 : 0 < par o 2;  δ2 : 0 < par o 3;  ε : 0 < par o 4
  have pb (s) (hs : s < 2) := h.pgb hs u
  --> pb : ∀ s < 2, Par s (gb o u s)
  have tv (s a) : Trial fun x => vv o x * Cb o s a x := (tvv o).mul_tempered (tCb ..).tempered
  have r0 := res_ge (fun s => (trial_lc (n := nRow o 0 s) (c := cv o u s) (tv s)).add ((tfit o 0 s (cv o u s)).const_mul (-1)))
    (fun s hs => (Par.lc fun a _ => (h.pvv.mul (h.pCb hs a)).mod (by omega)).add _ (pfit _ _ _ _)) tF δ1 1
  have r1 := res_ge (fun s => (trial_lc (n := nRow o 1 s) (c := cv o u s) (trt o s)).add ((tfit o 1 s (cv o u s)).const_mul (-1)))
    (fun s hs => (Par.lc fun a _ => h.prt hs a).add _ (pfit _ _ _ _)) tF δ2 (1 / 4)
  have q0 (s) (hs : s < 2) := resid (o := o) (m := 0) (s := s) (tv s) (cv o u s)
    (h.XO2_ge hs _) (fun a _ j hj => h.XR0_eq hs hj a) le_rfl
  --> q0 : ∀ s < 2, quad (nM o s) (Res o 0 s) (cv o u s) ≥ ip (fun x => lc (nRow o 0 s) (cv o u s) (fun a x => vv o x * Cb o s a x) x + -1 * fit o 0 s (cv o u s) x) fun x => lc (nRow o 0 s) (cv o u s) (fun a x => vv o x * Cb o s a x) x + -1 * fit o 0 s (cv o u s) x
  have q1 (s) (hs : s < 2) := resid (o := o) (m := 1) (s := s) (trt o s) (cv o u s) (h.RR1_eq hs _).ge (fun a ha j _ => h.XR1_eq hs ha j) ((h.tm hs).trans (h.mM hs))
  --> q1 : ∀ s < 2, quad (nM o s) (Res o 1 s) (cv o u s) ≥ ip (fun x => lc (nRow o 1 s) (cv o u s) (rt o s) x + -1 * fit o 1 s (cv o u s) x) fun x => lc (nRow o 1 s) (cv o u s) (rt o s) x + -1 * fit o 1 s (cv o u s) x
  replace r0 := r0.trans (add_le_add le_rfl (mul_le_mul_of_nonneg_left (add_le_add (q0 0 two_pos) (q0 1 one_lt_two)) (by positivity)))
  --> r0 : 0 ≤ par o 2 * ip (Go o u) (Go o u) + 2 * 1 * (ip (fun x => lc (nRow o 0 0) (cv o u 0) (fun i x => vv o x * Cb o 0 i x) x + -1 * fit o 0 0 (cv o u 0) x) (Go o u) + ip (fun x => lc (nRow o 0 1) (cv o u 1) (fun i x => vv o x * Cb o 1 i x) x + -1 * fit o 0 1 (cv o u 1) x) (Go o u)) + 1 ^ 2 / par o 2 * (quad (nM o 0) (Res o 0 0) (cv o u 0) + quad (nM o 1) (Res o 0 1) (cv o u 1))
  rw [bil_ip.add _ (trial_lc (tv 0)) (tfit ..) tF, bil_ip.add _ (trial_lc (tv 1)) (tfit ..) tF] at r0
  --> r0 : 0 ≤ par o 2 * ip (Go o u) (Go o u) + 2 * 1 * (ip (lc (nRow o 0 0) (cv o u 0) fun i x => vv o x * Cb o 0 i x) (Go o u) + -1 * ip (fit o 0 0 (cv o u 0)) (Go o u) + (ip (lc (nRow o 0 1) (cv o u 1) fun i x => vv o x * Cb o 1 i x) (Go o u) + -1 * ip (fit o 0 1 (cv o u 1)) (Go o u))) + …
  replace r1 := r1.trans (add_le_add le_rfl (mul_le_mul_of_nonneg_left (add_le_add (q1 0 two_pos) (q1 1 one_lt_two)) (by positivity)))
  --> r1 : 0 ≤ par o 3 * ip (Go o u) (Go o u) + 2 * (1 / 4) * (ip (fun x => lc (nRow o 1 0) (cv o u 0) (rt o 0) x + -1 * fit o 1 0 (cv o u 0) x) (Go o u) + ip (fun x => lc (nRow o 1 1) (cv o u 1) (rt o 1) x + -1 * fit o 1 1 (cv o u 1) x) (Go o u)) + (1 / 4) ^ 2 / par o 3 * (quad (nM o 0) (Res o 1 0) (cv o u 0) + quad (nM o 1) (Res o 1 1) (cv o u 1))
  rw [bil_ip.add _ (trial_lc (trt o 0)) (tfit ..) tF, bil_ip.add _ (trial_lc (trt o 1)) (tfit ..) tF,
    show (1 / 4 : ℝ) ^ 2 / par o 3 = 1 / (16 * par o 3) by ring] at r1
  --> r1 : 0 ≤ par o 3 * ip (Go o u) (Go o u) + 2 * (1 / 4) * (ip (lc (nRow o 1 0) (cv o u 0) (rt o 0)) (Go o u) + -1 * ip (fit o 1 0 (cv o u 0)) (Go o u) + (ip (lc (nRow o 1 1) (cv o u 1) (rt o 1)) (Go o u) + -1 * ip (fit o 1 1 (cv o u 1)) (Go o u))) + 1 / (16 * par o 3) * …
  have ev (s) : lc (nRow o 0 s) (cv o u s) (fun a x => vv o x * Cb o s a x) = fun x => vv o x * gb o u s x := by
    ext x; rw [gb, lc, lc, mul_sum]; /-> x : Space  ⊢ ∑ i ∈ range (nRow o 0 s), cv o u s i * (vv o x * Cb o s i x) = ∑ i ∈ range (nM o s), vv o x * (cv o u s i * Cb o s i x) -/ exact sum_rc fun _ _ => mul_left_comm ..
  rw [ev, ev, one_pow] at r0
  --> r0 : 0 ≤ par o 2 * ip (Go o u) (Go o u) + 2 * 1 * (ip (fun x => vv o x * gb o u 0 x) (Go o u) + … + (ip (fun x => vv o x * gb o u 1 x) (Go o u) + …)) + 1 / par o 2 * …
  simp only [show ∀ s, nRow o 1 s = nt o s from fun _ => rfl] at r1
  --> r1 : 0 ≤ par o 3 * ip (Go o u) (Go o u) + 2 * (1 / 4) * (ip (lc (nt o 0) (cv o u 0) (rt o 0)) (Go o u) + … + (ip (lc (nt o 1) (cv o u 1) (rt o 1)) (Go o u) + …)) + …
  have hin (s) (hs : s < 2) : quad (nM o s) (HIn o s) (cv o u s) = kap o * quad (nM o s) (XO o 1 s) (cv o u s) + pot (Vt o) (gb o u s) (gb o u s) +
      1 / 2 * quad (nM o s) (HK o s) (cv o u s) + quad (nM o s) (HX o s) (cv o u s) - 1 / 16 * quad (nM o s) (Pen o s) (cv o u s) +
      ∑ A ∈ range 3, quad (nM o s) (cM o A s) (cv o u s) + ∑ i ∈ range (nO o s), ip (oc o s i) u * ip (oc o s i) u +
      (par o 0 + 2 * par o 5 - par o 4) * ip (gb o u s) (gb o u s) - 2 * (par o 0 + par o 5) * ip (gb o u s) u - 1 / par o 2 * quad (nM o s) (Res o 0 s) (cv o u s) - 1 / (16 * par o 3) * quad (nM o s) (Res o 1 s) (cv o u s) := by
    have e : pot (Vt o) (gb o u s) (gb o u s) = quad (nM o s) (XO o 0 s) (cv o u s) :=
      ((bil_pot h.sVt).quad (tCb _ _)).trans (quad_rc (fun a ha b hb => (h.XO0 hs ha hb).symm) _)
    have e' : ip (gb o u s) (gb o u s) = quad (nM o s) (Sbb o s) (cv o u s) :=
      (bil_ip.quad (tCb _ _)).trans (quad_rc (fun a ha b hb => (h.Sbb_eq hs a b).symm) _)
    have e'' : ip (gb o u s) u = quad (nM o s) (AA o s) (cv o u s) := by
      rw [gb, bil_ip.lin _ _ _ _ (tCb _ _) hu, quad_rs]; simp only [Cb_eq, bil_ip.lin _ _ _ _ (tCh _ _) hu, mul_comm (AA _ _ _ _)]; /-> ⊢ ∑ x ∈ range (nM o s), cv o u s x * ∑ x_1 ∈ range (nM o s), ip (Ch o s x_1) u * AA o s x x_1 = ∑ a ∈ range (nM o s), cv o u s a * ∑ b ∈ range (nM o s), cv o u s b * AA o s a b -/ rfl
    unfold HIn
    --> ⊢ quad (nM o s) (fun a b => kap o * XOT o 1 s (max a b) (min a b) + XOT o 0 s (max a b) (min a b) + 1 / 2 * HK o s a b + HX o s a b - 1 / 16 * Pen o s a b + ∑ A ∈ range 3, cM o A s a b + ∑ i ∈ range (nO o s), occ o s i a * occ o s i b + (par o 0 + 2 * par o 5 - par o 4) * Sbb o s a b - 2 * (par o 0 + par o 5) * AA o s a b - 1 / par o 2 * Res o 0 s a b - 1 / (16 * par o 3) * Res o 1 s a b) (cv o u s) = …
    rw [e, e', e'']; simp only [quad_sub, quad_add, quad_sum, quad_mul, XO_def]
    simp only [quad_mm, oc, bil_ip.lin _ _ _ _ (tCh _ _) hu]; rfl
  have loc : 2 * (ip (fun x => vv o x * gb o u 0 x) (Go o u) + ip (fun x => vv o x * gb o u 1 x) (Go o u)) + (par o 2 + par o 3) * ip (Go o u) (Go o u) +
      pot (dK o) (Go o u) (Go o u) + ∑ A ∈ range 3, pot (dC o A) (Go o u) (Go o u) - pot (LS o fun j => lcf o j * LA o j) (Go o u) (Go o u) +
      pot (Vt o) (fun x => gb o u 0 x + gb o u 1 x) (fun x => gb o u 0 x + gb o u 1 x) -
      (par o 0 + par o 4) * ip (fun x => gb o u 0 x + gb o u 1 x) (fun x => gb o u 0 x + gb o u 1 x) -
      2 * (par o 0 + par o 5) * (ip (gb o u 0) (Go o u) + ip (gb o u 1) (Go o u)) ≤ pot (Vt o) u u - par o 0 * ip u u := by
    have I {v f g : Fn} (a : Slow v) (b : Trial f) (c : Trial g) : Integrable fun x => v x * (f x * g x) := ((b.rapid.mul_slow c.slow).slow_mul a).integrable
    have J {f g : Fn} (b : Trial f) (c : Trial g) : Integrable fun x => f x * g x := (b.rapid.mul_slow c.slow).integrable
    have tb := (tgb o u 0).add (tgb o u 1)
    --> tb : Trial fun x => gb o u 0 x + gb o u 1 x
    have H {f g : Fn} {a b : ℝ} (p : Integrable f ∧ ∫ x, f x = a) (q : Integrable g ∧ ∫ x, g x = b) (c : ℝ) :
        Integrable (fun x => f x + c * g x) ∧ ∫ x, f x + c * g x = a + c * b :=
      ⟨p.1.add (q.1.const_mul c), by rw [integral_add p.1 (q.1.const_mul c), integral_const_mul, p.2, q.2]⟩
    have I' {v f g : Fn} (a : Slow v) (b : Trial f) (c : Trial g) : _ ∧ ∫ x, v x * (f x * g x) = pot v f g := And.intro (I a b c) rfl
    --> I' : ∀ {v f g : Space → ℝ}, Slow v → Trial f → Trial g → Integrable (fun x => v x * (f x * g x)) volume ∧ ∫ (x : Space), v x * (f x * g x) = pot v f g
    have J' {f g : Fn} (b : Trial f) (c : Trial g) : _ ∧ ∫ x, f x * g x = ip f g := And.intro (J b c) rfl
    --> J' : ∀ {f g : Space → ℝ}, Trial f → Trial g → Integrable (fun x => f x * g x) volume ∧ ∫ (x : Space), f x * g x = ip f g
    have sK : Slow (dK o) := .sum _ fun _ _ => .sum _ fun _ _ => ((tGG ..).slow.pow 2).div_const _
    have sC (A) (hA : A < 3) : Slow (dC o A) := (trial_gs (mul_pos two_pos (h.core.2.1 o h.ho A hA 1 (by simp))) _).slow.const_mul _
    have sL : Slow (LS o fun j => lcf o j * LA o j) := (trial_lc fun _ => trial_ps _ (tLG ..)).slow
    have a := H (H (H (I' h.sVt hu hu) (J' hu hu) (-par o 0)) (J' ((tvv o).mul_tempered (tgb o u 0).tempered) tF) (-2)) (J' ((tvv o).mul_tempered (tgb o u 1).tempered) tF) (-2)
    have b := H (H (H (H (H a (J' tF tF) (-(par o 2 + par o 3))) (I' sK tF tF) (-1)) (I' (sC 0 (by simp)) tF tF) (-1)) (I' (sC 1 (by simp)) tF tF) (-1)) (I' (sC 2 (by simp)) tF tF) (-1)
    have c := H (H (H (H (H b (I' sL tF tF) 1) (I' h.sVt tb tb) (-1)) (J' tb tb) (par o 0 + par o 4)) (J' (tgb o u 0) tF) (2 * (par o 0 + par o 5))) (J' (tgb o u 1) tF) (2 * (par o 0 + par o 5))
    have := (integral_nonneg fun x => ?_).trans_eq c.2
    · rw [sum3]; /-> ⊢ ((… + (pot (dC o 0) (Go o u) (Go o u) + pot (dC o 1) (Go o u) (Go o u) + pot (dC o 2) (Go o u) (Go o u)) - … + …) - …) - … ≤ pot (Vt o) u u - par o 0 * ip u u -/ linarith
    --> x : Space  ⊢ (long)
    have g := mul_le_mul_of_nonneg_right (h.grid x).2 (mul_self_nonneg (Go o u x))
    --> g : (dK o x + ∑ A ∈ range 3, dC o A x - vv o x - Dl o x + 1 / par o 4 * Dl o x ^ 2 + (par o 0 + par o 5 + par o 2 + par o 3)) * (Go o u x * Go o u x) ≤ LS o (fun j => lcf o j * LA o j) x * (Go o u x * Go o u x)
    --> ⊢ (long)
    have p : 0 ≤ 1 / par o 4 * Dl o x ^ 2 * (Go o u x * Go o u x) + 2 * Dl o x * Go o u x * (gb o u 0 x + gb o u 1 x) + par o 4 * (gb o u 0 x + gb o u 1 x) ^ 2 :=
      (div_nonneg (sq_nonneg (Dl o x * Go o u x + par o 4 * (gb o u 0 x + gb o u 1 x))) ε.le).trans_eq (by field_simp; /-> ⊢ (Dl o x * Go o u x + par o 4 * (gb o u 0 x + gb o u 1 x)) ^ 2 = Dl o x * Go o u x * (Dl o x * Go o u x + par o 4 * (gb o u 0 x + gb o u 1 x) * 2) + par o 4 ^ 2 * (gb o u 0 x + gb o u 1 x) ^ 2 -/ ring)
    rw [sum3] at g
    --> g : (dK o x + (dC o 0 x + dC o 1 x + dC o 2 x) - vv o x - Dl o x + 1 / par o 4 * Dl o x ^ 2 + …) * (Go o u x * Go o u x) ≤ …
    --> ⊢ (long)
    simp only [Pi.zero_apply]
    rw [show u x = Go o u x + (gb o u 0 x + gb o u 1 x) by simp [Go], show Vt o x = Dl o x + vv o x - par o 5 by simp [Dl]]; linarith
  rw [(rb_pot h.sVt h.pVt).split (tgb o u) (tgb o u) pb pb, rb_ip.split (tgb o u) (tgb o u) pb pb] at loc
  --> loc : … + (pot (Vt o) (gb o u 0) (gb o u 0) + pot (Vt o) (gb o u 1) (gb o u 1)) - (par o 0 + par o 4) * (ip (gb o u 0) (gb o u 0) + ip (gb o u 1) (gb o u 1)) - … ≤ pot (Vt o) u u - par o 0 * ip u u
  have a := h.outside hu
  --> a : 0 ≤ ∑ s ∈ range 2, (quad (nM o s) (HIn o s) (cv o u s) + 2 * ip (fit o 0 s (cv o u s)) (Go o u) + 1 / 2 * ip (fit o 1 s (cv o u s)) (Go o u) - kap o * quad (nM o s) (XO o 1 s) (cv o u s)) + kap o * kin u u - pot (LS o fun j => lcf o j * LA o j) (Go o u) (Go o u)
  have b := h.formG_ge hu
  --> b : ∑ t ∈ range 2, (1 / 2 * quad (nM o t) (HK o t) (cv o u t) - 1 / 16 * quad (nM o t) (Pen o t) (cv o u t) + 1 / 2 * ip (lc (nt o t) (cv o u t) (rt o t)) (Go o u)) - pot (fun x => ∑ s ∈ range 2, ∑ v ∈ range (nZ o s + nT o s), GG o s v x ^ 2 / nu o s v) (Go o u) (Go o u) ≤ 1 / 2 * formG (nz o) (fun s => nZ o s + nT o s) (GG o) (fz o) (hz o) (Cs o) u
  have i0 := hin 0 two_pos; have i1 := hin 1 one_lt_two
  have z (s) (hs : s < 2) := h.ip_Go hs (tgb o u s) (pb s hs) hu
  --> z : ∀ s < 2, ip (gb o u s) (Go o u) = ip (gb o u s) u - ip (gb o u s) (gb o u s)
  have cc : ∑ A ∈ range 3, pot (fun x => cpar o A 0 ^ 2 * gs (2 * cpar o A 1) (NU o A) x) (Go o u) (Go o u) ≤ ∑ A ∈ range 3, pot (dC o A) (Go o u) (Go o u) := le_rfl
  rw [z 0 two_pos, z 1 one_lt_two] at loc
  --> loc : … - 2 * (par o 0 + par o 5) * (ip (gb o u 0) u - ip (gb o u 0) (gb o u 0) + (ip (gb o u 1) u - ip (gb o u 1) (gb o u 1))) ≤ pot (Vt o) u u - par o 0 * ip u u
  unfold dK at loc
  --> loc : … + pot (fun x => ∑ s ∈ range 2, ∑ v ∈ range (nZ o s + nT o s), GG o s v x ^ 2 / nu o s v) (Go o u) (Go o u) + … - … + … - … - … ≤ pot (Vt o) u u - par o 0 * ip u u
  simp only [sum2, sum3] at a b loc i0 i1 cc ⊢
  --> a : 0 ≤ quad (nM o 0) (HIn o 0) (cv o u 0) + 2 * ip (fit o 0 0 (cv o u 0)) (Go o u) + 1 / 2 * ip (fit o 1 0 (cv o u 0)) (Go o u) - kap o * quad (nM o 0) (XO o 1 0) (cv o u 0) + (quad (nM o 1) (HIn o 1) (cv o u 1) + 2 * ip (fit o 0 1 (cv o u 1)) (Go o u) + 1 / 2 * ip (fit o 1 1 (cv o u 1)) (Go o u) - kap o * quad (nM o 1) (XO o 1 1) (cv o u 1)) + kap o * kin u u - …
  --> loc : … + pot (fun x => ∑ v ∈ range (nZ o 0 + nT o 0), GG o 0 v x ^ 2 / nu o 0 v + ∑ v ∈ range (nZ o 1 + nT o 1), GG o 1 v x ^ 2 / nu o 1 v) (Go o u) (Go o u) + (pot (dC o 0) (Go o u) (Go o u) + pot (dC o 1) (Go o u) (Go o u) + pot (dC o 2) (Go o u) (Go o u)) - … + … - … - … ≤ pot (Vt o) u u - par o 0 * ip u u
  --> cc : pot (fun x => cpar o 0 0 ^ 2 * gs (2 * cpar o 0 1) (NU o 0) x) (Go o u) (Go o u) + pot (fun x => cpar o 1 0 ^ 2 * gs (2 * cpar o 1 1) (NU o 1) x) (Go o u) (Go o u) + pot (fun x => cpar o 2 0 ^ 2 * gs (2 * cpar o 2 1) (NU o 2) x) (Go o u) (Go o u) ≤ pot (dC o 0) (Go o u) (Go o u) + pot (dC o 1) (Go o u) (Go o u) + pot (dC o 2) (Go o u) (Go o u)
  --> ⊢ (long)
  linarith

theorem lower : Elow o ≤ (molecule 19 10 (nucleiOf 5 (nucZ o) (nucX o))).groundEnergy := by
  refine (regular_molecule _ _ _).le_groundEnergy_iff_states.2 fun ψ hψ => ?_
  --> ψ : (Fin 19 → Space) → ℝ;  hψ : (molecule 19 10 (nucleiOf 5 (nucZ o) (nucX o))).IsState ψ
  --> ⊢ Elow o ≤ (molecule 19 10 (nucleiOf 5 (nucZ o) (nucX o))).energy ψ
  obtain ⟨S, rfl⟩ : ∃ S : St, S.ψ = ψ := ⟨⟨ψ, ⟨hψ.1, hψ.2.1⟩, hψ.2.2.1, hψ.2.2.2⟩, rfl⟩
  --> ⊢ Elow o ≤ (molecule 19 10 (nucleiOf 5 (nucZ o) (nucX o))).energy S.ψ
  obtain ⟨q, hq⟩ := h.K1
  --> q : ℕ → ℕ → ℝ
  --> hq : ∀ (x : Config 19), ∑ i, (lc (nH o) (CT (o + 2) 0 0) (LG o) (x i) + ∑ a ∈ range 3, Rad o a (x i) - 1 / 2 * ∑ g ∈ range (nB o), WZ o g (x i) (x i)) - EHart o / 2 + 1 / 2 * ∑ s ∈ range 2, ∑ v ∈ range (nZ o s + nT o s), (∑ i, GG o s v (x i) - q s v) ^ 2 ≤ ∑ i, ∑ j < i, (∑ g ∈ range (nB o), WZ o g (x i) (x j) + ∑ a ∈ range 3, ∑ b ∈ range (nW o), WT o a b (x i) (x j))
  have T := S.test
  --> T : Test S.ψ
  have ak : S.Bd (fun u => kap o * kin u u) (kap o / 2 * ∑ i, ∫ x, gradSqOf i S.ψ x) := by
    have : S.Ave _ _ := ⟨_, fun i => lifts_gradSq (w := fun _ => 1) T i (by fun_prop), rfl⟩
    --> this : S.Ave (fun u => ∫ (y : Space), 1 * gradSq u y) (∑ i, ∫ (x : Config 19), 1 * gradSqOf i S.ψ x)
    simp only [one_mul] at this
    --> this : S.Ave (fun u => ∫ (y : Space), gradSq u y) (∑ x, ∫ (x_1 : Config 19), gradSqOf x S.ψ x_1)
    exact (this.mul _).bd.mono (fun u hu => by rw [kin_self hu.trial]; linarith) le_rfl
  have ro (s i) : Rapid (oc o s i) := (trial_lc (tCh _ _)).rapid
  have B := (((((((ak.add (S.ave_pot h.sVt.weight).bd).add (S.ave_one.mul (-par o 0)).bd).add (h.plasmon S q)).add (h.pairBd (A := 0) (by simp) S)).add
    (h.pairBd (A := 1) (by simp) S)).add (h.pairBd (A := 2) (by simp) S)).add
    (St.Ave.sum (range 2) fun s => .sum (range (nO o s)) fun i => S.ave_γ (ro s i) (ro s i)).bd).nonneg fun u hu => by
      --> u : Space → ℝ;  hu : Test u  ⊢ (long)
      have := h.one hu.trial
      --> this : 0 ≤ kap o * kin u u + pot (Vt o) u u - par o 0 * ip u u + (1 / 2 * formG (nz o) (fun s => nZ o s + nT o s) (GG o) (fz o) (hz o) (Cs o) u + ∑ t ∈ range 2, quad (nM o t) (HX o t) (cv o u t)) + ∑ A ∈ range 3, (∑ s ∈ range 2, quad (nM o s) (cM o A s) (cv o u s) - pot (fun x => cpar o A 0 ^ 2 * gs (2 * cpar o A 1) (NU o A) x) (Go o u) (Go o u)) + ∑ s ∈ range 2, ∑ i ∈ range (nO o s), ip (oc o s i) u * ip (oc o s i) u
      --> ⊢ (long)
      rw [sum3] at this; linarith
  --> B : 0 ≤ (((kap o / 2 * ∑ i, ∫ (x : Config 19), gradSqOf i S.ψ x) + ∑ i, ∫ (x : Config 19), Vt o (x i) * S.ψ x ^ 2) + -par o 0 * 19 + 1 / 2 * ∑ s ∈ range 2, ∑ v ∈ range (nZ o s + nT o s), ∫ (x : Config 19), (∑ i, GG o s v (x i) - q s v) ^ 2 * S.ψ x ^ 2) + (S.pair (VD o 0) - cE o 0) + (S.pair (VD o 1) - cE o 1) + (S.pair (VD o 2) - cE o 2) + ∑ i ∈ range 2, ∑ i_1 ∈ range (nO o i), S.γ (oc o i i_1) (oc o i i_1)
  have oo : ∑ s ∈ range 2, ∑ i ∈ range (nO o s), S.γ (oc o s i) (oc o s i) ≤
      ∑ s ∈ range 2, ∑ i ∈ range (nO o s), 2 * ∑ a ∈ range (nM o s), occ o s i a * occ o s i a :=
    sum_rle fun s hs => sum_rle fun i _ => (S.γ_le (ro s i)).trans_eq (congrArg _ (h.ip_lcCh hs le_rfl le_rfl _ _))
  simp only [← mul_sum] at oo
  --> oo : … ≤ 2 * ∑ i ∈ range 2, ∑ i_1 ∈ range (nO o i), ∑ a ∈ range (nM o i), occ o i i_1 a * occ o i i_1 a
  have I {V : Config 19 → ℝ} (w : Weight V) : Integrable fun x => V x * S.ψ x ^ 2 := (w.mul_rapid (T.rapid.pow 2)).integrable
  have i1 (i : Fin 19) := I (h.sVt.comp (Tempered.apply i)).weight
  --> i1 : ∀ (i : Fin 19), Integrable (fun x => Vt o (x i) * S.ψ x ^ 2) volume
  have i2 (s v) := I (((Slow.sum univ fun i _ => (tGG o s v).slow.comp (Tempered.apply i)).sub (.const (q s v))).pow 2).weight
  --> i2 : ∀ (s v : ℕ), Integrable (fun x => (∑ i, GG o s v (x i) - q s v) ^ 2 * S.ψ x ^ 2) volume
  have i3 (A) (hA : A ∈ range 3) := I (Slow.sum univ fun i _ => Slow.sum (Iio i) fun j _ => (h.r2_VD (mem_range.1 hA)).slow i j).weight
  --> i3 : ∀ A ∈ range 3, Integrable (fun x => (∑ i, ∑ i_1 < i, VD o A (x i) (x i_1)) * S.ψ x ^ 2) volume
  have i4 (i : Fin 19) (a) := I (V := fun x => 1 / ‖x i - NU o a‖ ^ 2) (by fun_prop)
  --> i4 : ∀ (i : Fin 19) (a : ℕ), Integrable (fun x => 1 / ‖x i - NU o a‖ ^ 2 * S.ψ x ^ 2) volume
  have j1 := integrable_finsetSum univ fun i _ => i1 i
  --> j1 : Integrable (fun a => ∑ i, Vt o (a i) * S.ψ a ^ 2) volume
  have j2' (s) := integrable_finsetSum (range (nZ o s + nT o s)) fun v _ => i2 s v
  --> j2' : ∀ (s : ℕ), Integrable (fun a => ∑ i ∈ range (nZ o s + nT o s), (∑ i_1, GG o s i (a i_1) - q s i) ^ 2 * S.ψ a ^ 2) volume
  have j2 := (integrable_finsetSum (range 2) fun s _ => j2' s).const_mul (1 / 2)
  --> j2 : Integrable (fun x => 1 / 2 * ∑ i ∈ range 2, ∑ i_1 ∈ range (nZ o i + nT o i), (∑ i_2, GG o i i_1 (x i_2) - q i i_1) ^ 2 * S.ψ x ^ 2) volume
  have j3 := integrable_finsetSum _ i3
  --> j3 : Integrable (fun a => ∑ i ∈ range 3, (∑ i_1, ∑ i_2 < i_1, VD o i (a i_1) (a i_2)) * S.ψ a ^ 2) volume
  have j4' (i) := integrable_finsetSum (range 5) fun a _ => (i4 i a).const_mul (nucZ o a * hard o a 0)
  --> j4' : ∀ (i : Fin 19), Integrable (fun a => ∑ i_1 ∈ range 5, nucZ o i_1 * hard o i_1 0 * (1 / ‖a i - NU o i_1‖ ^ 2 * S.ψ a ^ 2)) volume
  have j4 := integrable_finsetSum univ fun i _ => j4' i
  --> j4 : Integrable (fun a => ∑ i, ∑ i_1 ∈ range 5, nucZ o i_1 * hard o i_1 0 * (1 / ‖a i - NU o i_1‖ ^ 2 * S.ψ a ^ 2)) volume
  have j5 := I (Weight.const (Enuc o - 19 * ∑ a ∈ range 5, nucZ o a * hard o a 1 - 171 * par o 8 - EHart o / 2))
  --> j5 : Integrable (fun x => (Enuc o - 19 * ∑ a ∈ range 5, nucZ o a * hard o a 1 - 171 * par o 8 - EHart o / 2) * S.ψ x ^ 2) volume
  have m := integral_mono_ae (((j1.fun_add j2).fun_add j3).fun_add j5) ((I (regular_molecule 19 10 (nucleiOf 5 (nucZ o) (nucX o))).weight).fun_add j4) (by
    have : ∀ᵐ x : Config 19, ∀ i a, x i ≠ NU o a := ae_all_iff.2 fun i => ae_all_iff.2 fun a => ae_particle (volume.ae_ne _) i
    filter_upwards [ae_distinct, this] with x d1 d2
    --> x : Config 19;  d1 : ∀ (i j : Fin 19), i ≠ j → x i ≠ x j;  d2 : ∀ (i : Fin 19) (a : ℕ), x i ≠ NU o a
    --> ⊢ (long)
    have a := sum_le_sum fun i (_ : i ∈ univ) => sum_le_sum fun j (hj : j ∈ Iio i) => h.pair_le (d1 i j (mem_Iio.1 hj).ne')
    --> a : ∑ i, ∑ i_1 < i, (∑ g ∈ range (nB o), WZ o g (x i) (x i_1) + ∑ a ∈ range 3, ∑ b ∈ range (nW o), WT o a b (x i) (x i_1) + ∑ A ∈ range 3, VD o A (x i) (x i_1)) ≤ ∑ i, ∑ i_1 < i, (1 / ‖x i - x i_1‖ + par o 8)
    --> ⊢ (long)
    have b (i) : ∑ a ∈ range 5, nucZ o a / ‖x i - NU o a‖ + lc (nD o) (vt o) (LG o) (x i) ≤ lc (nH o) (CT (o + 2) 0 0) (LG o) (x i) +
        ∑ a ∈ range 5, nucZ o a * hard o a 0 * (1 / ‖x i - NU o a‖ ^ 2) + ∑ a ∈ range 5, nucZ o a * hard o a 1 := by
      have l := sum_rle fun a ha => mul_le_mul_of_nonneg_left (h.nuc_le ha (d2 i a)) (h.point.2.1 o h.ho a ha).2.1
      --> l : ∑ i_1 ∈ range 5, nucZ o i_1 * (1 / ‖x i - NU o i_1‖) ≤ ∑ i_1 ∈ range 5, nucZ o i_1 * (atS o i_1 (cnuc o) (x i) + hard o i_1 0 * (1 / ‖x i - NU o i_1‖ ^ 2) + hard o i_1 1)
      have : lc (nD o) (vt o) (LG o) (x i) = lc (nH o) (CT (o + 2) 0 0) (LG o) (x i) - ∑ a ∈ range 5, nucZ o a * atS o a (cnuc o) (x i) := by
        unfold atS
        --> ⊢ lc (nD o) (vt o) (LG o) (x i) = … - ∑ a ∈ range 5, nucZ o a * ∑ j ∈ range (nD o), (if sat o (ls o + j) = a then cnuc o j else 0) * LG o j (x i)
        rw [sum_assoc, lc, lc, ← sum_cut (h.mats.1 o h.ho).1, ← sum_sub_distrib]
        --> ⊢ ∑ i_1 ∈ range (nD o), vt o i_1 * LG o i_1 (x i) = ∑ x_1 ∈ range (nD o), ((if x_1 < nH o then CT (o + 2) 0 0 x_1 * LG o x_1 (x i) else 0) - (∑ i ∈ range 5, nucZ o i * if sat o (ls o + x_1) = i then cnuc o x_1 else 0) * LG o x_1 (x i))
        exact sum_rc fun j _ => by rw [vt, sub_mul, ite_mul, zero_mul]
      simp only [mul_add, sum_add_distrib, ← mul_assoc, mul_one_div (nucZ _ _)] at l; /-> l : ∑ x_1 ∈ range 5, nucZ o x_1 / ‖x i - NU o x_1‖ ≤ ∑ x_1 ∈ range 5, nucZ o x_1 * atS o x_1 (cnuc o) (x i) + ∑ x_1 ∈ range 5, nucZ o x_1 * hard o x_1 0 * (1 / ‖x i - NU o x_1‖ ^ 2) + ∑ x ∈ range 5, nucZ o x * hard o x 1 -/ linarith
    have b := sum_le_sum fun i (_ : i ∈ univ) => b i
    --> b : ∑ i, (… + lc (nD o) (vt o) (LG o) (x i)) ≤ ∑ i, (… + …)  ⊢ (long)
    have c := hq x
    --> c : ∑ i, (lc (nH o) (CT (o + 2) 0 0) (LG o) (x i) + ∑ a ∈ range 3, Rad o a (x i) - 1 / 2 * ∑ g ∈ range (nB o), WZ o g (x i) (x i)) - EHart o / 2 + 1 / 2 * ∑ s ∈ range 2, ∑ v ∈ range (nZ o s + nT o s), (∑ i, GG o s v (x i) - q s v) ^ 2 ≤ ∑ i, ∑ j < i, (∑ g ∈ range (nB o), WZ o g (x i) (x j) + ∑ a ∈ range 3, ∑ b ∈ range (nW o), WT o a b (x i) (x j))
    --> ⊢ (long)
    have e : ∑ i : Fin 19, ∑ j ∈ Iio i, par o 8 = 171 * par o 8 := by
      simp only [sum_const, Fin.card_Iio, ← sum_smul]; rw [show ∑ i : Fin 19, (i : ℕ) = 171 by decide]; /-> ⊢ 171 • par o 8 = 171 * par o 8 -/ simp
    have e' (c : ℝ) : ∑ _i : Fin 19, c = 19 * c := by simp
    have P : (molecule 19 10 (nucleiOf 5 (nucZ o) (nucX o))).potential x =
        ∑ i, (∑ j ∈ Iio i, 1 / ‖x i - x j‖ - ∑ a ∈ range 5, nucZ o a / ‖x i - NU o a‖) + Enuc o := by
      simp only [molecule, coulomb, sum_nucleiOf, nuclearRepulsion_nucleiOf]; /-> ⊢ ∑ x_1, (∑ j < x_1, 1 / ‖x x_1 - x j‖ - ∑ x_2 ∈ range 5, nucZ o x_2 / ‖x x_1 - !₂[nucX o x_2 0, nucX o x_2 1, nucX o x_2 2]‖) + ∑ a ∈ range 5, ∑ b ∈ range a, nucZ o a * nucZ o b / √(∑ k ∈ range 3, (nucX o a k - nucX o b k) ^ 2) = … -/ rfl
    simp only [← mul_assoc, ← sum_mul, ← add_mul]
    --> ⊢ (∑ i, Vt o (x i) + 1 / 2 * ∑ i ∈ range 2, ∑ i_1 ∈ range (nZ o i + nT o i), (∑ i_2, GG o i i_1 (x i_2) - q i i_1) ^ 2 + ∑ i ∈ range 3, ∑ i_1, ∑ i_2 < i_1, VD o i (x i_1) (x i_2) + (Enuc o - 19 * ∑ a ∈ range 5, nucZ o a * hard o a 1 - 171 * par o 8 - EHart o / 2)) * S.ψ x ^ 2 ≤ (….potential x + ∑ i, ∑ i_1 ∈ range 5, nucZ o i_1 * hard o i_1 0 * (1 / ‖x i - NU o i_1‖ ^ 2)) * S.ψ x ^ 2
    refine mul_le_mul_of_nonneg_right ?_ (sq_nonneg _)
    --> ⊢ ∑ i, Vt o (x i) + 1 / 2 * ∑ i ∈ range 2, ∑ i_1 ∈ range (nZ o i + nT o i), (∑ i_2, GG o i i_1 (x i_2) - q i i_1) ^ 2 + ∑ i ∈ range 3, ∑ i_1, ∑ i_2 < i_1, VD o i (x i_1) (x i_2) + (Enuc o - 19 * ∑ a ∈ range 5, nucZ o a * hard o a 1 - 171 * par o 8 - EHart o / 2) ≤ (molecule 19 10 (nucleiOf 5 (nucZ o) (nucX o))).potential x + ∑ i, ∑ i_1 ∈ range 5, nucZ o i_1 * hard o i_1 0 * (1 / ‖x i - NU o i_1‖ ^ 2)
    rw [P]; simp only [Vt, sum3, sum_add_distrib, sum_sub_distrib, e] at a b c ⊢
    --> b : ∑ x_1, ∑ a ∈ range 5, nucZ o a / ‖x x_1 - NU o a‖ + ∑ x_1, lc (nD o) (vt o) (LG o) (x x_1) ≤ ∑ x_1, lc (nH o) (CT (o + 2) 0 0) (LG o) (x x_1) + ∑ x_1, ∑ a ∈ range 5, nucZ o a * hard o a 0 * (1 / ‖x x_1 - NU o a‖ ^ 2) + ∑ x, …
    --> ⊢ ∑ x_1, lc (nD o) (vt o) (LG o) (x x_1) + (∑ x_1, Rad o 0 (x x_1) + ∑ x_1, Rad o 1 (x x_1) + ∑ x_1, Rad o 2 (x x_1)) - ∑ x_1, 1 / 2 * ∑ g ∈ range (nB o), WZ o g (x x_1) (x x_1) + … + (∑ i, ∑ i_1 < i, VD o 0 (x i) (x i_1) + ∑ i, ∑ i_1 < i, VD o 1 (x i) (x i_1) + ∑ i, ∑ i_1 < i, VD o 2 (x i) (x i_1)) + … ≤ ∑ x_1, ∑ j < x_1, 1 / ‖x x_1 - x j‖ - ∑ x_1, ∑ a ∈ range 5, nucZ o a / ‖x x_1 - NU o a‖ + Enuc o + …
    rw [e'] at b; /-> b : ∑ x_1, ∑ a ∈ range 5, nucZ o a / ‖x x_1 - NU o a‖ + ∑ x_1, lc (nD o) (vt o) (LG o) (x x_1) ≤ ∑ x_1, lc (nH o) (CT (o + 2) 0 0) (LG o) (x x_1) + ∑ x_1, ∑ a ∈ range 5, nucZ o a * hard o a 0 * (1 / ‖x x_1 - NU o a‖ ^ 2) + 19 * ∑ a ∈ range 5, nucZ o a * hard o a 1 -/ linarith)
  rw [integral_add ((j1.fun_add j2).fun_add j3) j5, integral_add (j1.fun_add j2) j3, integral_add j1 j2, integral_add (I (regular_molecule ..).weight) j4,
    integral_const_mul, integral_const_mul, S.norm, integral_finsetSum _ fun i _ => i1 i, integral_finsetSum _ fun s _ => j2' s, integral_finsetSum _ i3,
    integral_finsetSum _ fun i _ => j4' i] at m
  simp only [integral_finsetSum _ fun v _ => i2 _ v, integral_finsetSum _ fun a _ => (i4 _ a).const_mul _, integral_const_mul, sum3] at m
  have hd := sum_le_sum fun i (_ : i ∈ univ) => sum_rle fun a ha =>
    mul_le_mul_of_nonneg_left (hardy_nucleus T i (NU o a)) (mul_nonneg (h.point.2.1 o h.ho a ha).2.1 (h.point.2.1 o h.ho a ha).1.le)
  --> hd : ∑ i, ∑ i_1 ∈ range 5, nucZ o i_1 * hard o i_1 0 * ∫ (x : Config 19), 1 / ‖x i - NU o i_1‖ ^ 2 * S.ψ x ^ 2 ≤ ∑ i, ∑ i_1 ∈ range 5, nucZ o i_1 * hard o i_1 0 * (4 * ∫ (x : Config 19), gradSqOf i S.ψ x)
  simp only [← sum_mul, ← mul_sum] at hd
  --> hd : … ≤ (∑ i ∈ range 5, nucZ o i * hard o i 0) * (4 * ∑ i, ∫ (x : Config 19), gradSqOf i S.ψ x)
  rw [energy_eq (regular_molecule ..).weight T.trial, Elow, sum3]
  --> ⊢ Enuc o + 19 * (par o 0 - ∑ a ∈ range 5, nucZ o a * hard o a 1) - 171 * par o 8 - EHart o / 2 + (cE o 0 + cE o 1 + cE o 2) - 2 * ∑ s ∈ range 2, ∑ i ∈ range (nO o s), ∑ a ∈ range (nM o s), occ o s i a * occ o s i a ≤ ∑ i, (∫ (x : Config 19), gradSqOf i S.ψ x) / (2 * ….mass i) + ∫ (x : Fin 19 → Space), (molecule 19 10 (nucleiOf 5 (nucZ o) (nucX o))).potential x * S.ψ x ^ 2
  simp only [show ∀ i, (molecule 19 10 (nucleiOf 5 (nucZ o) (nucX o))).mass i = 1 from fun _ => rfl, ← sum_div]
  --> ⊢ … ≤ (∑ i, ∫ (x : Config 19), gradSqOf i S.ψ x) / (2 * 1) + …
  unfold St.pair kap at B; /-> B : 0 ≤ ((((1 - 8 * ∑ a ∈ range 5, nucZ o a * hard o a 0) / 2 * …) + …) + -par o 0 * 19 + …) + ((∫ (x : Config 19), (∑ i, ∑ j < i, VD o 0 (x i) (x j)) * S.ψ x ^ 2) - cE o 0) + ((∫ (x : Config 19), (∑ i, ∑ j < i, VD o 1 (x i) (x j)) * S.ψ x ^ 2) - cE o 1) + ((∫ (x : Config 19), (∑ i, ∑ j < i, VD o 2 (x i) (x j)) * S.ψ x ^ 2) - cE o 2) + … -/ linarith
end B6
end W
end
end

-- Module Cid
section
noncomputable section
namespace W.CID
open QM Finset QM.CI
variable {M n : ℕ} {α β : ℕ → Module.End ℝ CI.Vec}

structure Car (M n : ℕ) (α β : ℕ → Module.End ℝ CI.Vec) : Prop where
  ac : ∀ p q v, α p (β q v) = (if p = q then v else 0) - β q (α p v)
  adj : ∀ p < n, ∀ u v, dot M (β p u) v = dot M u (α p v)
def S1 (n : ℕ) (β : ℕ → Module.End ℝ CI.Vec) (x : ℕ → CI.Vec) : CI.Vec := ∑ p ∈ range n, β p (x p)
def S2 (n : ℕ) (β : ℕ → Module.End ℝ CI.Vec) (x : ℕ → ℕ → CI.Vec) : CI.Vec := S1 n β fun p => S1 n β (x p)
def Vac (n : ℕ) (α : ℕ → Module.End ℝ CI.Vec) (v : CI.Vec) : Prop := ∀ p < n, α p v = 0
section
variable (c : Car M n α β) {x y : ℕ → CI.Vec} {X Y : ℕ → ℕ → CI.Vec} {p : ℕ} {v : CI.Vec}
include c
theorem Car.dot1 (v) : dot M (S1 n β x) v = ∑ p ∈ range n, dot M (x p) (α p v) := by
  simp only [S1, map_sum, LinearMap.sum_apply]; /-> ⊢ ∑ d ∈ range n, ((dot M) ((β d) (x d))) v = ∑ p ∈ range n, ((dot M) (x p)) ((α p) v) -/ exact sum_rc fun p hp => c.adj p hp _ _
theorem Car.step (hp : p < n) : α p (S1 n β x) = x p - S1 n β fun q => α p (x q) := by simp [S1, c.ac, hp]
theorem Car.a1 (hx : ∀ q, Vac n α (x q)) (hp : p < n) : α p (S1 n β x) = x p := by rw [c.step hp]; /-> ⊢ (x p - S1 n β fun q => (α p) (x q)) = x p -/ simp [S1, hx _ p hp]
theorem Car.a2 (hx : ∀ p q, Vac n α (X p q)) (an : ∀ p < n, ∀ q < n, X q p = -X p q) (hp : p < n) :
    α p (S2 n β X) = (2 : ℝ) • S1 n β (X p) := by
  rw [S2, c.step hp, two_smul, sub_eq_add_neg]; congr 1
  --> ⊢ (-S1 n β fun q => (α p) (S1 n β (X q))) = S1 n β (X p)
  rw [S1, ← sum_neg_distrib]; /-> ⊢ ∑ x ∈ range n, -(β x) ((α p) (S1 n β (X x))) = S1 n β (X p) -/ exact sum_congr rfl fun q hq => by rw [c.a1 (hx q) hp, an p hp q (mem_range.1 hq)]; /-> q : ℕ;  hq : q ∈ range n  ⊢ -(β q) (-X p q) = (β q) (X p q) -/ simp
theorem Car.d10 (hv : Vac n α v) : dot M (S1 n β x) v = 0 := by
  rw [c.dot1]; /-> ⊢ ∑ p ∈ range n, ((dot M) (x p)) ((α p) v) = 0 -/ exact sum_eq_zero fun p hp => by simp [hv p (mem_range.1 hp)]
theorem Car.d11 (hy : ∀ q, Vac n α (y q)) : dot M (S1 n β x) (S1 n β y) = ∑ p ∈ range n, dot M (x p) (y p) := by
  rw [c.dot1]; /-> ⊢ ∑ p ∈ range n, ((dot M) (x p)) ((α p) (S1 n β y)) = ∑ p ∈ range n, ((dot M) (x p)) (y p) -/ exact sum_rc fun p hp => by rw [c.a1 hy hp]
theorem Car.d20 (hv : Vac n α v) : dot M (S2 n β X) v = 0 := c.d10 hv
theorem Car.d21 (hy : ∀ q, Vac n α (y q)) : dot M (S2 n β X) (S1 n β y) = 0 := by
  rw [S2, c.d11 hy]; /-> ⊢ ∑ p ∈ range n, ((dot M) (S1 n β (X p))) (y p) = 0 -/ exact sum_eq_zero fun p _ => c.d10 (hy p)
theorem Car.d22 (hx : ∀ p q, Vac n α (Y p q)) (an : ∀ p < n, ∀ q < n, Y q p = -Y p q) :
    dot M (S2 n β X) (S2 n β Y) = 2 * ∑ p ∈ range n, ∑ q ∈ range n, dot M (X p q) (Y p q) := by
  rw [S2, c.dot1, mul_sum]; /-> ⊢ ∑ p ∈ range n, ((dot M) (S1 n β (X p))) ((α p) (S2 n β Y)) = ∑ i ∈ range n, 2 * ∑ q ∈ range n, ((dot M) (X i q)) (Y i q) -/ exact sum_rc fun p hp => by rw [c.a2 hx an hp, map_smul, c.d11 (hx p)]; /-> p : ℕ;  hp : p < n  ⊢ 2 • ∑ p_1 ∈ range n, ((dot M) (X p p_1)) (Y p p_1) = 2 * ∑ q ∈ range n, ((dot M) (X p q)) (Y p q) -/ rfl
end
def δ (p q : ℕ) : ℝ := if p = q then 1 else 0
theorem dot_ann {p} (hp : p < M) (u v) : dot M (ann p u) v = dot M u (cre p v) := by rw [CI.dot_comm, ← dot_cre hp, CI.dot_comm]
theorem cre_ann (p q v) : cre p (ann q v) = δ p q • v - ann q (cre p v) := by rw [ann_cre]; simp [δ, eq_comm]
theorem d1 {p q} (hp : p < M) (hq : q < M) (u v) : dot M (ann p u) (ann q v) = δ p q * dot M u v - dot M (cre q u) (cre p v) := by
  rw [dot_ann hp, cre_ann, map_sub, map_smul, dot_cre hq]; /-> ⊢ δ p q • ((dot M) u) v - ((dot M) u) ((ann q) ((cre p) v)) = δ p q * ((dot M) u) v - ((dot M) u) ((ann q) ((cre p) v)) -/ rfl
theorem d2 {p q r s} (hp : p < M) (hq : q < M) (hr : r < M) (hs : s < M) (u) : dot M (ann r (ann p u)) (ann s (ann q u)) =
    (δ r s * δ p q - δ s p * δ r q) * dot M u u - δ r s * dot M (cre q u) (cre p u) + δ s p * dot M (cre q u) (cre r u) +
    δ r q * dot M (cre s u) (cre p u) - δ p q * dot M (cre s u) (cre r u) + dot M (cre q (cre s u)) (cre p (cre r u)) := by
  rw [d1 hr hs, cre_ann, cre_ann]
  --> ⊢ δ r s * ((dot M) ((ann p) u)) ((ann q) u) - ((dot M) (δ s p • u - (ann p) ((cre s) u))) (δ r q • u - (ann q) ((cre r) u)) = …
  simp only [map_sub, map_smul, LinearMap.sub_apply, LinearMap.smul_apply, smul_eq_mul, d1 hp hq]
  rw [dot_ann hp, ← dot_cre hq]; ring

def Φ : CI.Vec := basis (range 19)
def HW (t : ℕ → ℕ → ℝ) : CI.Vec := S2 19 ann fun i j => t i j • Φ
def cv (A : ℕ) := cre (19 + A)
def av (A : ℕ) := ann (19 + A)
def Ψ (n : ℕ) (t : ℕ → ℕ → ℕ → ℕ → ℝ) : CI.Vec := Φ + S2 n cv fun A B => HW fun i j => t i j A B

/-- The density matrices of a determinant with double excitations. -/
theorem rdm (t O X : ℕ → ℕ → ℕ → ℕ → ℝ) (a1 : ∀ i j A B, t j i A B = -t i j A B) (a2 : ∀ i < 19, ∀ j < 19, ∀ A < n, ∀ B < n, t i j B A = -t i j A B)
    (hO : ∀ i j k l, ∑ A ∈ range n, ∑ B ∈ range n, t i j A B * t k l A B = O i j k l)
    (hX : ∀ i A k B, ∑ j ∈ range 19, ∑ C ∈ range n, t i j A C * t k j B C = X i A k B)
    (N : ℝ) (G V : ℕ → ℕ → ℝ) (Y Q : ℕ → ℕ → ℕ → ℕ → ℝ) (hN : N = 1 + 4 * ∑ i ∈ range 19, ∑ j ∈ range 19, O i j i j)
    (hG : ∀ p q, G p q = 8 * ∑ j ∈ range 19, O p j q j) (hV : ∀ A B, V A B = 8 * ∑ i ∈ range 19, X i A i B)
    (hY : ∀ p A q B, Y p A q B = δ p q * V A B - 16 * X q A p B)
    (hQ : ∀ p r q s, Q p r q s = (δ r s * δ p q - δ s p * δ r q) * N - δ r s * G q p + δ s p * G q r + δ r q * G s p - δ p q * G s r + 8 * O s q r p) :
    dot (19 + n) (Ψ n t) (Ψ n t) = N ∧
    (∀ h : ℕ → ℕ → ℝ, ∑ p ∈ range (19 + n), ∑ q ∈ range (19 + n), h p q * dot (19 + n) (ann p (Ψ n t)) (ann q (Ψ n t)) =
      ∑ p ∈ range 19, ∑ q ∈ range 19, h p q * (δ p q * N - G q p) + ∑ p ∈ range n, ∑ q ∈ range n, h (19 + p) (19 + q) * V p q) ∧
    ∀ g : ℕ → ℕ → ℕ → ℕ → ℝ, ∑ p ∈ range (19 + n), ∑ q ∈ range (19 + n), ∑ r ∈ range (19 + n), ∑ s ∈ range (19 + n),
      g p q r s * dot (19 + n) (ann r (ann p (Ψ n t))) (ann s (ann q (Ψ n t))) =
      ∑ p ∈ range 19, ∑ q ∈ range 19, ∑ r ∈ range 19, ∑ s ∈ range 19, g p q r s * Q p r q s +
      ∑ p ∈ range 19, ∑ q ∈ range 19, ∑ r ∈ range n, ∑ s ∈ range n, g p q (19 + r) (19 + s) * Y p r q s +
      ∑ p ∈ range 19, ∑ q ∈ range n, ∑ r ∈ range 19, ∑ s ∈ range n, g p (19 + q) r (19 + s) * (4 * t r p q s) +
      ∑ p ∈ range 19, ∑ q ∈ range n, ∑ r ∈ range n, ∑ s ∈ range 19, g p (19 + q) (19 + r) s * -Y p r s q +
      ∑ p ∈ range n, ∑ q ∈ range 19, ∑ r ∈ range 19, ∑ s ∈ range n, g (19 + p) q r (19 + s) * -Y r p q s +
      ∑ p ∈ range n, ∑ q ∈ range 19, ∑ r ∈ range n, ∑ s ∈ range 19, g (19 + p) q (19 + r) s * (4 * t s q p r) +
      ∑ p ∈ range n, ∑ q ∈ range n, ∑ r ∈ range 19, ∑ s ∈ range 19, g (19 + p) (19 + q) r s * Y r p s q +
      8 * ∑ i ∈ range 19, ∑ j ∈ range 19, ∑ p ∈ range n, ∑ q ∈ range n, ∑ r ∈ range n, ∑ s ∈ range n,
        g (19 + p) (19 + q) (19 + r) (19 + s) * (t i j p r * t i j q s) := by
  have ch : Car (19 + n) 19 cre ann := ⟨fun p q v => by simp [cre_ann, δ], fun p hp => dot_ann (by omega)⟩
  have c : Car (19 + n) n av cv := ⟨fun p q v => by simp [av, cv, ann_cre], fun p hp => dot_cre (by omega)⟩
  have vh : Vac 19 cre Φ := fun p hp => by simp [Φ, cre_basis, hp]
  have vs (x : ℝ) : Vac 19 cre (x • Φ) := fun p hp => by simp [vh p hp]
  have n1 : dot (19 + n) Φ Φ = 1 := by rw [Φ, dot_basis (range_subset_range.2 (by omega))]; /-> ⊢ basis (range 19) (range 19) = 1 -/ simp [basis]
  have v0 : Vac n av Φ := fun p _ => by simp [av, Φ, ann_basis]
  have va {v} (h : Vac n av v) (i) : Vac n av (ann i v) := fun p hp => by rw [av, ann_ann, ← av, h p hp]; /-> v : Vec;  h : Vac n av v;  i p : ℕ;  hp : p < n  ⊢ -(ann i) 0 = 0 -/ simp
  obtain ⟨w, hw⟩ : ∃ w : ℕ → ℕ → CI.Vec, ∀ A B, w A B = HW fun i j => t i j A B := ⟨_, fun _ _ => rfl⟩
  have vw (A B) : Vac n av (w A B) := fun p hp => by simp [hw, HW, S2, S1, va (va v0 _) _ p hp]
  have aw (A) (hA : A < n) (B) (hB : B < n) : w B A = -w A B := by
    simp only [hw, HW, S2, S1, map_sum, ← sum_neg_distrib]
    --> ⊢ ∑ x ∈ range 19, ∑ x_1 ∈ range 19, (ann x) ((ann x_1) (t x x_1 B A • Φ)) = ∑ x ∈ range 19, ∑ x_1 ∈ range 19, -(ann x) ((ann x_1) (t x x_1 A B • Φ))
    exact sum_congr rfl fun i hi => sum_congr rfl fun j hj => by rw [a2 i (mem_range.1 hi) j (mem_range.1 hj) A hA B hB]; /-> i : ℕ;  hi : i ∈ range 19;  j : ℕ;  hj : j ∈ range 19  ⊢ (ann i) ((ann j) (-t i j A B • Φ)) = -(ann i) ((ann j) (t i j A B • Φ)) -/ simp
  have an (A B) (p) (_ : p < 19) (q) (_ : q < 19) : t q p A B • Φ = -(t p q A B • Φ) := by rw [a1, neg_smul]
  have c1 {p} (hp : p < 19) (A B) : cre p (w A B) = (2 : ℝ) • S1 19 ann fun j => t p j A B • Φ := by rw [hw]; /-> ⊢ (cre p) (HW fun i j => t i j A B) = 2 • S1 19 ann fun j => t p j A B • Φ -/ exact ch.a2 (fun _ _ => vs _) (an A B) hp
  have c2 {p r} (hp : p < 19) (hr : r < 19) (A B) : cre r (cre p (w A B)) = (2 * t p r A B) • Φ := by rw [c1 hp, map_smul, ch.a1 (fun _ => vs _) hr, smul_smul]
  have ss (x y : ℝ) : dot (19 + n) (x • Φ) (y • Φ) = x * y := by simp [n1, mul_comm]
  have w0 (A B C D) : dot (19 + n) (w A B) (w C D) = 2 * ∑ i ∈ range 19, ∑ j ∈ range 19, t i j A B * t i j C D := by
    rw [hw, hw, HW, HW, ch.d22 (fun _ _ => vs _) (an C D)]; /-> ⊢ 2 * ∑ p ∈ range 19, ∑ q ∈ range 19, ((dot (19 + n)) (t p q A B • Φ)) (t p q C D • Φ) = … -/ simp only [ss]
  have w1 {p q} (hp : p < 19) (hq : q < 19) (A B C D) : dot (19 + n) (cre p (w A B)) (cre q (w C D)) = 4 * ∑ j ∈ range 19, t p j A B * t q j C D := by
    rw [c1 hp, c1 hq, map_smul, map_smul, LinearMap.smul_apply, ch.d11 fun _ => vs _]; simp only [ss, smul_eq_mul]; /-> ⊢ 2 * (2 * ∑ x ∈ range 19, t p x A B * t q x C D) = 4 * ∑ x ∈ range 19, t p x A B * t q x C D -/ ring
  have o1 {i} (hi : i < 19) (x) : ann i (S1 n cv x) = -S1 n cv fun A => ann i (x A) := by
    simp only [S1, map_sum, ← sum_neg_distrib]; /-> ⊢ ∑ x_1 ∈ range n, (ann i) ((cv x_1) (x x_1)) = ∑ x_1 ∈ range n, -(cv x_1) ((ann i) (x x_1)) -/ exact sum_congr rfl fun A _ => by rw [cv, ann_cre, if_neg (by omega), zero_sub]
  have o2 {i} (hi : i < 19) (x) : ann i (S2 n cv x) = S2 n cv fun A B => ann i (x A B) := by
    simp only [S2, o1 hi]; /-> ⊢ (-S1 n cv fun A => -S1 n cv fun A_1 => (ann i) (x A A_1)) = S1 n cv fun p => S1 n cv fun B => (ann i) (x p B) -/ simp [S1]
  have eΨ : Ψ n t = Φ + S2 n cv w := by simp only [Ψ, ← hw]
  have so {p} (hp : p < 19) : ann p (Ψ n t) = ann p Φ + S2 n cv fun A B => ann p (w A B) := by rw [eΨ, map_add, o2 hp]
  have sv {A} (hA : A < n) : ann (19 + A) (Ψ n t) = (2 : ℝ) • S1 n cv (w A) := by rw [eΨ, ← av, map_add, v0 A hA, c.a2 vw aw hA, zero_add]
  have soo {p r} (hp : p < 19) (hr : r < 19) : ann r (ann p (Ψ n t)) = ann r (ann p Φ) + S2 n cv fun A B => ann r (ann p (w A B)) := by rw [so hp, map_add, o2 hr]
  have svo {A r} (hA : A < n) (hr : r < 19) : ann r (ann (19 + A) (Ψ n t)) = (-2 : ℝ) • S1 n cv fun B => ann r (w A B) := by rw [sv hA, map_smul, o1 hr]; /-> ⊢ (2 • -S1 n cv fun A_1 => (ann r) (w A A_1)) = -2 • S1 n cv fun B => (ann r) (w A B) -/ simp
  have sov {A r} (hr : r < 19) (hA : A < n) : ann (19 + A) (ann r (Ψ n t)) = (2 : ℝ) • S1 n cv fun B => ann r (w A B) := by rw [ann_ann, svo hA hr]; /-> ⊢ -(-2 • S1 n cv fun B => (ann r) (w A B)) = 2 • S1 n cv fun B => (ann r) (w A B) -/ simp
  have svv {A B} (hA : A < n) (hB : B < n) : ann (19 + B) (ann (19 + A) (Ψ n t)) = (2 : ℝ) • w A B := by rw [sv hA, map_smul, ← av, c.a1 (vw A) hB]
  have ee {u v : CI.Vec} {x y : ℕ → ℕ → CI.Vec} (hu : Vac n av u) (hv : Vac n av v) (hy : ∀ A B, Vac n av (y A B)) (an : ∀ p < n, ∀ q < n, y q p = -y p q) :
      dot (19 + n) (u + S2 n cv x) (v + S2 n cv y) = dot (19 + n) u v + 2 * ∑ p ∈ range n, ∑ q ∈ range n, dot (19 + n) (x p q) (y p q) := by
    simp only [map_add, LinearMap.add_apply]; rw [c.d20 hv, CI.dot_comm u (S2 _ _ _), c.d20 hu, c.d22 hy an]; /-> ⊢ ((dot (19 + n)) u) v + 0 + (0 + …) = ((dot (19 + n)) u) v + 2 * ∑ p ∈ range n, ∑ q ∈ range n, ((dot (19 + n)) (x p q)) (y p q) -/ ring
  have mm (a b : ℝ) (u v) : dot (19 + n) (a • u) (b • v) = a * b * dot (19 + n) u v := by simp; /-> ⊢ b * (a * ((dot (19 + n)) u) v) = a * b * ((dot (19 + n)) u) v -/ ring
  have e1 {u : CI.Vec} {x} {y : ℕ → CI.Vec} (a : ℝ) (hu : Vac n av u) (hy : ∀ A, Vac n av (y A)) : dot (19 + n) (u + S2 n cv x) (a • S1 n cv y) = 0 := by
    simp only [map_add, map_smul, LinearMap.add_apply]; rw [c.d21 hy, CI.dot_comm, c.d10 hu]; /-> ⊢ a • (0 + 0) = 0 -/ simp
  have lt {p} (hp : p < 19) : p < 19 + n := by omega
  have sw (F : ℕ → ℕ → ℝ) : ∑ A ∈ range n, ∑ i ∈ range 19, F A i = ∑ i ∈ range 19, ∑ A ∈ range n, F A i := sum_comm
  have yy {p q} (hp : p < 19) (hq : q < 19) (A B) : dot (19 + n) (S1 n cv fun C => ann p (w A C)) (S1 n cv fun C => ann q (w B C)) = Y p A q B / 4 := by
    rw [c.d11 fun _ => va (vw _ _) _]; simp only [d1 (lt hp) (lt hq), w0, w1 hq hp, sum_sub_distrib, ← mul_sum, sw, hX, hY, hV]; /-> ⊢ δ p q * (2 * ∑ x ∈ range 19, X x A x B) - 4 * X q A p B = (δ p q * (8 * ∑ x ∈ range 19, X x A x B) - 16 * X q A p B) / 4 -/ ring
  have ov {p r} (hp : p < 19) (hr : r < 19) (x A B) : dot (19 + n) (ann r (ann p Φ) + S2 n cv x) ((2 : ℝ) • w A B) = 4 * t r p A B := by
    simp only [map_add, map_smul, LinearMap.add_apply]; rw [c.d20 (vw _ _), dot_ann (lt hr), dot_ann (lt hp), c2 hr hp]; simp [n1]; /-> ⊢ 2 * (2 * t r p A B) = 4 * t r p A B -/ ring
  refine ⟨?_, fun h => ?_, fun g => ?_⟩
  --> ⊢ ((dot (19 + n)) (Ψ n t)) (Ψ n t) = N
  · rw [eΨ, ee v0 v0 vw aw]; simp only [n1, w0, ← mul_sum, sw, hO, hN]; /-> ⊢ 1 + 2 * (2 * ∑ x ∈ range 19, ∑ x_1 ∈ range 19, O x x_1 x x_1) = 1 + 4 * ∑ x ∈ range 19, ∑ x_1 ∈ range 19, O x x_1 x x_1 -/ ring
  --> h : ℕ → ℕ → ℝ
  --> ⊢ ∑ p ∈ range (19 + n), ∑ q ∈ range (19 + n), h p q * ((dot (19 + n)) ((ann p) (Ψ n t))) ((ann q) (Ψ n t)) = ∑ p ∈ range 19, ∑ q ∈ range 19, h p q * (δ p q * N - G q p) + ∑ p ∈ range n, ∑ q ∈ range n, h (19 + p) (19 + q) * V p q
  · rw [sum_range_add]; congr 1 <;> refine sum_rc fun p hp => ?_ <;> rw [sum_range_add]
    --> p : ℕ;  hp : p < 19
    --> ⊢ ∑ x ∈ range 19, h p x * ((dot (19 + n)) ((ann p) (Ψ n t))) ((ann x) (Ψ n t)) + ∑ x ∈ range n, h p (19 + x) * ((dot (19 + n)) ((ann p) (Ψ n t))) ((ann (19 + x)) (Ψ n t)) = …
    · rw [sum_eq_zero (s := range n) fun q hq => by rw [so hp, sv (mem_range.1 hq), e1 _ (va v0 _) (vw _), mul_zero], add_zero]
      --> ⊢ ∑ x ∈ range 19, h p x * ((dot (19 + n)) ((ann p) (Ψ n t))) ((ann x) (Ψ n t)) = ∑ q ∈ range 19, h p q * (δ p q * N - G q p)
      refine sum_rc fun q hq => congrArg _ ?_
      --> q : ℕ;  hq : q < 19  ⊢ ((dot (19 + n)) ((ann p) (Ψ n t))) ((ann q) (Ψ n t)) = δ p q * N - G q p
      rw [so hp, so hq, ee (va v0 _) (va v0 _) (fun _ _ => va (vw _ _) _) fun A hA B hB => by rw [aw A hA B hB, map_neg]]
      --> ⊢ ((dot (19 + n)) ((ann p) Φ)) ((ann q) Φ) + 2 * ∑ p_1 ∈ range n, ∑ q_1 ∈ range n, ((dot (19 + n)) ((ann p) (w p_1 q_1))) ((ann q) (w p_1 q_1)) = δ p q * N - G q p
      simp only [d1 (lt hp) (lt hq), n1, vh p hp, map_zero, w0, w1 hq hp, sum_sub_distrib, ← mul_sum, sw, hO, hN, hG]; /-> ⊢ δ p q * 1 - 0 + 2 * (δ p q * (2 * ∑ x ∈ range 19, ∑ x_1 ∈ range 19, O x x_1 x x_1) - 4 * ∑ x ∈ range 19, O q x p x) = δ p q * (1 + 4 * ∑ x ∈ range 19, ∑ x_1 ∈ range 19, O x x_1 x x_1) - 8 * ∑ x ∈ range 19, O q x p x -/ ring
    --> p : ℕ;  hp : p < n
    --> ⊢ ∑ x ∈ range 19, h (19 + p) x * ((dot (19 + n)) ((ann (19 + p)) (Ψ n t))) ((ann x) (Ψ n t)) + ∑ x ∈ range n, h (19 + p) (19 + x) * ((dot (19 + n)) ((ann (19 + p)) (Ψ n t))) ((ann (19 + x)) (Ψ n t)) = …
    · rw [sum_eq_zero (s := range 19) fun q hq => by rw [CI.dot_comm, sv hp, so (mem_range.1 hq), e1 _ (va v0 _) (vw _), mul_zero], zero_add]
      --> ⊢ ∑ x ∈ range n, h (19 + p) (19 + x) * ((dot (19 + n)) ((ann (19 + p)) (Ψ n t))) ((ann (19 + x)) (Ψ n t)) = ∑ q ∈ range n, h (19 + p) (19 + q) * V p q
      refine sum_rc fun q hq => congrArg _ ?_
      --> q : ℕ;  hq : q < n  ⊢ ((dot (19 + n)) ((ann (19 + p)) (Ψ n t))) ((ann (19 + q)) (Ψ n t)) = V p q
      rw [sv hp, sv hq, mm, c.d11 (vw _)]; simp only [w0, ← mul_sum, sw, hX, hV]; /-> ⊢ 2 * 2 * (2 * ∑ x ∈ range 19, X x p x q) = 8 * ∑ x ∈ range 19, X x p x q -/ ring
  --> g : ℕ → ℕ → ℕ → ℕ → ℝ
  obtain ⟨D, hD⟩ : ∃ D : ℕ → ℕ → ℕ → ℕ → ℝ, ∀ p q r s, D p q r s = dot (19 + n) (ann r (ann p (Ψ n t))) (ann s (ann q (Ψ n t))) := ⟨_, fun _ _ _ _ => rfl⟩
  have B (n1 n2 n3 n4) (f1 f2 f3 f4 : ℕ → ℕ) (F : ℕ → ℕ → ℕ → ℕ → ℝ)
      (H : ∀ p < n1, ∀ q < n2, ∀ r < n3, ∀ s < n4, dot (19 + n) (ann (f3 r) (ann (f1 p) (Ψ n t))) (ann (f4 s) (ann (f2 q) (Ψ n t))) = F p q r s) :
      ∑ p ∈ range n1, ∑ q ∈ range n2, ∑ r ∈ range n3, ∑ s ∈ range n4, g (f1 p) (f2 q) (f3 r) (f4 s) * D (f1 p) (f2 q) (f3 r) (f4 s) =
      ∑ p ∈ range n1, ∑ q ∈ range n2, ∑ r ∈ range n3, ∑ s ∈ range n4, g (f1 p) (f2 q) (f3 r) (f4 s) * F p q r s :=
    sum_rc fun p hp => sum_rc fun q hq => sum_rc fun r hr => sum_rc fun s hs => by rw [hD, H p hp q hq r hr s hs]
  simp only [← hD, sum_range_add _ 19 n, sum_add_distrib]
  rw [B 19 19 19 19 (fun p => p) (fun p => p) (fun p => p) (fun p => p) (fun p q r s => Q p r q s) fun p hp q hq r hr s hs => by
    --> p : ℕ;  hp : p < 19;  q : ℕ;  hq : q < 19;  r : ℕ;  hr : r < 19;  s : ℕ;  hs : s < 19
    --> ⊢ ((dot (19 + n)) ((ann r) ((ann p) (Ψ n t)))) ((ann s) ((ann q) (Ψ n t))) = Q p r q s
    beta_reduce
    rw [soo hp hr, soo hq hs, ee (va (va v0 _) _) (va (va v0 _) _) (fun _ _ => va (va (vw _ _) _) _) fun A hA B hB => by rw [aw A hA B hB, map_neg, map_neg]]
    --> ⊢ ((dot (19 + n)) ((ann r) ((ann p) Φ))) ((ann s) ((ann q) Φ)) + 2 * ∑ p_1 ∈ range n, ∑ q_1 ∈ range n, ((dot (19 + n)) ((ann r) ((ann p) (w p_1 q_1)))) ((ann s) ((ann q) (w p_1 q_1))) = Q p r q s
    simp only [d2 (lt hp) (lt hq) (lt hr) (lt hs), c2 hs hq, c2 hr hp, ss, mul_mul_mul_comm (2 : ℝ) (t _ _ _ _)]
    simp only [n1, vh p hp, vh r hr, map_zero, w0, w1 hq hp, w1 hq hr, w1 hs hp, w1 hs hr, sum_sub_distrib, sum_add_distrib, ← mul_sum, sw, hO, hN, hG, hQ]; ring]
  rw [B 19 19 19 n (fun p => p) (fun p => p) (fun p => p) (19 + ·) (fun p q r s => 0) fun p hp q hq r hr s hs => by
    --> p : ℕ;  hp : p < 19;  q : ℕ;  hq : q < 19;  r : ℕ;  hr : r < 19;  s : ℕ;  hs : s < n
    --> ⊢ ((dot (19 + n)) ((ann r) ((ann p) (Ψ n t)))) ((ann (19 + s)) ((ann q) (Ψ n t))) = 0
    beta_reduce
    rw [soo hp hr, sov hq hs, e1 _ (va (va v0 _) _) fun _ => va (vw _ _) _]]
  rw [B 19 19 n 19 (fun p => p) (fun p => p) (19 + ·) (fun p => p) (fun p q r s => 0) fun p hp q hq r hr s hs => by
    --> p : ℕ;  hp : p < 19;  q : ℕ;  hq : q < 19;  r : ℕ;  hr : r < n;  s : ℕ;  hs : s < 19
    --> ⊢ ((dot (19 + n)) ((ann (19 + r)) ((ann p) (Ψ n t)))) ((ann s) ((ann q) (Ψ n t))) = 0
    beta_reduce
    rw [sov hp hr, soo hq hs, CI.dot_comm, e1 _ (va (va v0 _) _) fun _ => va (vw _ _) _]]
  rw [B 19 19 n n (fun p => p) (fun p => p) (19 + ·) (19 + ·) (fun p q r s => Y p r q s) fun p hp q hq r hr s hs => by
    --> p : ℕ;  hp : p < 19;  q : ℕ;  hq : q < 19;  r : ℕ;  hr : r < n;  s : ℕ;  hs : s < n
    --> ⊢ ((dot (19 + n)) ((ann (19 + r)) ((ann p) (Ψ n t)))) ((ann (19 + s)) ((ann q) (Ψ n t))) = Y p r q s
    beta_reduce
    rw [sov hp hr, sov hq hs, mm, yy hp hq]; /-> ⊢ 2 * 2 * (Y p r q s / 4) = Y p r q s -/ ring]
  rw [B 19 n 19 19 (fun p => p) (19 + ·) (fun p => p) (fun p => p) (fun p q r s => 0) fun p hp q hq r hr s hs => by
    --> p : ℕ;  hp : p < 19;  q : ℕ;  hq : q < n;  r : ℕ;  hr : r < 19;  s : ℕ;  hs : s < 19
    --> ⊢ ((dot (19 + n)) ((ann r) ((ann p) (Ψ n t)))) ((ann s) ((ann (19 + q)) (Ψ n t))) = 0
    beta_reduce
    rw [soo hp hr, svo hq hs, e1 _ (va (va v0 _) _) fun _ => va (vw _ _) _]]
  rw [B 19 n 19 n (fun p => p) (19 + ·) (fun p => p) (19 + ·) (fun p q r s => 4 * t r p q s) fun p hp q hq r hr s hs => by
    --> p : ℕ;  hp : p < 19;  q : ℕ;  hq : q < n;  r : ℕ;  hr : r < 19;  s : ℕ;  hs : s < n
    --> ⊢ ((dot (19 + n)) ((ann r) ((ann p) (Ψ n t)))) ((ann (19 + s)) ((ann (19 + q)) (Ψ n t))) = 4 * t r p q s
    beta_reduce
    rw [soo hp hr, svv hq hs, ov hp hr]]
  rw [B 19 n n 19 (fun p => p) (19 + ·) (19 + ·) (fun p => p) (fun p q r s => -Y p r s q) fun p hp q hq r hr s hs => by
    --> p : ℕ;  hp : p < 19;  q : ℕ;  hq : q < n;  r : ℕ;  hr : r < n;  s : ℕ;  hs : s < 19
    --> ⊢ ((dot (19 + n)) ((ann (19 + r)) ((ann p) (Ψ n t)))) ((ann s) ((ann (19 + q)) (Ψ n t))) = -Y p r s q
    beta_reduce
    rw [sov hp hr, svo hq hs, mm, yy hp hs]; /-> ⊢ 2 * -2 * (Y p r s q / 4) = -Y p r s q -/ ring]
  rw [B 19 n n n (fun p => p) (19 + ·) (19 + ·) (19 + ·) (fun p q r s => 0) fun p hp q hq r hr s hs => by
    --> p : ℕ;  hp : p < 19;  q : ℕ;  hq : q < n;  r : ℕ;  hr : r < n;  s : ℕ;  hs : s < n
    --> ⊢ ((dot (19 + n)) ((ann (19 + r)) ((ann p) (Ψ n t)))) ((ann (19 + s)) ((ann (19 + q)) (Ψ n t))) = 0
    beta_reduce
    rw [sov hp hr, svv hq hs, mm, c.d10 (vw _ _), mul_zero]]
  rw [B n 19 19 19 (19 + ·) (fun p => p) (fun p => p) (fun p => p) (fun p q r s => 0) fun p hp q hq r hr s hs => by
    --> p : ℕ;  hp : p < n;  q : ℕ;  hq : q < 19;  r : ℕ;  hr : r < 19;  s : ℕ;  hs : s < 19
    --> ⊢ ((dot (19 + n)) ((ann r) ((ann (19 + p)) (Ψ n t)))) ((ann s) ((ann q) (Ψ n t))) = 0
    beta_reduce
    rw [svo hp hr, soo hq hs, CI.dot_comm, e1 _ (va (va v0 _) _) fun _ => va (vw _ _) _]]
  rw [B n 19 19 n (19 + ·) (fun p => p) (fun p => p) (19 + ·) (fun p q r s => -Y r p q s) fun p hp q hq r hr s hs => by
    --> p : ℕ;  hp : p < n;  q : ℕ;  hq : q < 19;  r : ℕ;  hr : r < 19;  s : ℕ;  hs : s < n
    --> ⊢ ((dot (19 + n)) ((ann r) ((ann (19 + p)) (Ψ n t)))) ((ann (19 + s)) ((ann q) (Ψ n t))) = -Y r p q s
    beta_reduce
    rw [svo hp hr, sov hq hs, mm, yy hr hq]; /-> ⊢ -2 * 2 * (Y r p q s / 4) = -Y r p q s -/ ring]
  rw [B n 19 n 19 (19 + ·) (fun p => p) (19 + ·) (fun p => p) (fun p q r s => 4 * t s q p r) fun p hp q hq r hr s hs => by
    --> p : ℕ;  hp : p < n;  q : ℕ;  hq : q < 19;  r : ℕ;  hr : r < n;  s : ℕ;  hs : s < 19
    --> ⊢ ((dot (19 + n)) ((ann (19 + r)) ((ann (19 + p)) (Ψ n t)))) ((ann s) ((ann q) (Ψ n t))) = 4 * t s q p r
    beta_reduce
    rw [svv hp hr, soo hq hs, CI.dot_comm, ov hq hs]]
  rw [B n 19 n n (19 + ·) (fun p => p) (19 + ·) (19 + ·) (fun p q r s => 0) fun p hp q hq r hr s hs => by
    --> p : ℕ;  hp : p < n;  q : ℕ;  hq : q < 19;  r : ℕ;  hr : r < n;  s : ℕ;  hs : s < n
    --> ⊢ ((dot (19 + n)) ((ann (19 + r)) ((ann (19 + p)) (Ψ n t)))) ((ann (19 + s)) ((ann q) (Ψ n t))) = 0
    beta_reduce
    rw [svv hp hr, sov hq hs, CI.dot_comm, mm, c.d10 (vw _ _), mul_zero]]
  rw [B n n 19 19 (19 + ·) (19 + ·) (fun p => p) (fun p => p) (fun p q r s => Y r p s q) fun p hp q hq r hr s hs => by
    --> p : ℕ;  hp : p < n;  q : ℕ;  hq : q < n;  r : ℕ;  hr : r < 19;  s : ℕ;  hs : s < 19
    --> ⊢ ((dot (19 + n)) ((ann r) ((ann (19 + p)) (Ψ n t)))) ((ann s) ((ann (19 + q)) (Ψ n t))) = Y r p s q
    beta_reduce
    rw [svo hp hr, svo hq hs, mm, yy hr hs]; /-> ⊢ -2 * -2 * (Y r p s q / 4) = Y r p s q -/ ring]
  rw [B n n 19 n (19 + ·) (19 + ·) (fun p => p) (19 + ·) (fun p q r s => 0) fun p hp q hq r hr s hs => by
    --> p : ℕ;  hp : p < n;  q : ℕ;  hq : q < n;  r : ℕ;  hr : r < 19;  s : ℕ;  hs : s < n
    --> ⊢ ((dot (19 + n)) ((ann r) ((ann (19 + p)) (Ψ n t)))) ((ann (19 + s)) ((ann (19 + q)) (Ψ n t))) = 0
    beta_reduce
    rw [svo hp hr, svv hq hs, mm, c.d10 (vw _ _), mul_zero]]
  rw [B n n n 19 (19 + ·) (19 + ·) (19 + ·) (fun p => p) (fun p q r s => 0) fun p hp q hq r hr s hs => by
    --> p : ℕ;  hp : p < n;  q : ℕ;  hq : q < n;  r : ℕ;  hr : r < n;  s : ℕ;  hs : s < 19
    --> ⊢ ((dot (19 + n)) ((ann (19 + r)) ((ann (19 + p)) (Ψ n t)))) ((ann s) ((ann (19 + q)) (Ψ n t))) = 0
    beta_reduce
    rw [svv hp hr, svo hq hs, CI.dot_comm, mm, c.d10 (vw _ _), mul_zero]]
  rw [B n n n n (19 + ·) (19 + ·) (19 + ·) (19 + ·) (fun p q r s => 8 * ∑ i ∈ range 19, ∑ j ∈ range 19, t i j p r * t i j q s) fun p hp q hq r hr s hs => by
    --> p : ℕ;  hp : p < n;  q : ℕ;  hq : q < n;  r : ℕ;  hr : r < n;  s : ℕ;  hs : s < n
    --> ⊢ ((dot (19 + n)) ((ann (19 + r)) ((ann (19 + p)) (Ψ n t)))) ((ann (19 + s)) ((ann (19 + q)) (Ψ n t))) = 8 * ∑ i ∈ range 19, ∑ j ∈ range 19, t i j p r * t i j q s
    beta_reduce
    rw [svv hp hr, svv hq hs, mm, w0]; /-> ⊢ 2 * 2 * (2 * …) = 8 * ∑ i ∈ range 19, ∑ j ∈ range 19, t i j p r * t i j q s -/ ring]
  have : ∑ p ∈ range n, ∑ q ∈ range n, ∑ r ∈ range n, ∑ s ∈ range n, g (19 + p) (19 + q) (19 + r) (19 + s) * (8 * ∑ i ∈ range 19, ∑ j ∈ range 19, t i j p r * t i j q s) =
      8 * ∑ i ∈ range 19, ∑ j ∈ range 19, ∑ p ∈ range n, ∑ q ∈ range n, ∑ r ∈ range n, ∑ s ∈ range n, g (19 + p) (19 + q) (19 + r) (19 + s) * (t i j p r * t i j q s) := by
    simp only [mul_sum, sw, mul_left_comm _ (8 : ℝ)]
  rw [this]; simp only [mul_zero, sum_const_zero]; ring
end W.CID
end
end

-- Module Upper
def Upper.Facts : Prop :=
  (∀ «o» : ℕ, «o» < (2 : ℕ) → (∀ «p» : ℕ, «p» < (Numerics.«un» «o») → (∀ «q» : ℕ, «q» < («p» + (1 : ℕ)) → (((Numerics.«upa» (Numerics.«uix» «p» «q»)) = «p») ∧ ((Numerics.«upb» (Numerics.«uix» «p» «q»)) = «q»))))) ∧
  (∀ «o» : ℕ, «o» < (2 : ℕ) → (∀ «i» : ℕ, «i» < ((10 : ℕ) + (Numerics.«uv» «o»)) → (((0 : ℝ) < (Numerics.«uGW» «o» «i» «i»)) ∧ ((0 : ℝ) < (Numerics.«ON» «o»))))) ∧
  (∀ «o» : ℕ, «o» < (2 : ℕ) → (∀ «i» : ℕ, «i» < (10 : ℕ) → (∀ «j» : ℕ, «j» < (10 : ℕ) → (∀ «a» : ℕ, «a» < (Numerics.«uv» «o») → (∀ «b» : ℕ, «b» < (Numerics.«uv» «o») → ((Numerics.«TI» «o» «i» «j» «a» «b») = (Numerics.«TI» «o» «j» «i» «b» «a»))))))) ∧
  True
section
noncomputable section
namespace W.UB
open QM Finset Numerics
variable {o i j a b p q r s : ℕ}

def g (o p : ℕ) : Fn := gs (ua o p) (pt (uxx o p))
def φ (o a : ℕ) : Fn := lc (un o) (uU o a) (g o)
theorem ua_pos (o p) : 0 < ua o p := by unfold ua; /-> ⊢ 0 < if 0 < uaa o p then uaa o p else 1 -/ split_ifs <;> simp [*]
theorem uP_pos (o p q) : 0 < uP o p q := add_pos (ua_pos ..) (ua_pos ..)
theorem tg (o p) : Trial (g o p) := trial_gs (ua_pos ..) _
theorem tφ (o a) : Trial (φ o a) := trial_lc (tg o)
theorem gmul (o p q x) : g o p x * g o q x = uK o p q * gs (uP o p q) (pt (uX o p q)) x := by
  simp only [g, gs_t3, t3_mul, gg (add_pos (ua_pos ..) (ua_pos ..))]; simp only [t3, uK, uP, uX]; ring
theorem gs_h (a A x) : gs a A x = hermiteGauss a 0 (A - x) := by rw [hermiteGauss_zero, norm_sub_rev]; rfl
theorem uS_eq (o p q) : ip (g o p) (g o q) = uS o p q := by
  simp only [ip, gmul, integral_const_mul, gs_t3, t3_int, integral_sub_right_eq_self (fun x => Real.exp (-uP o p q * x ^ 2)), integral_gaussian]
  --> ⊢ uK o p q * (√(Real.pi / uP o p q) * √(Real.pi / uP o p q) * √(Real.pi / uP o p q)) = uS o p q
  rw [uS, PI, uP]; /-> ⊢ uK o p q * (√(Real.pi / (ua o p + ua o q)) * √(Real.pi / (ua o p + ua o q)) * √(Real.pi / (ua o p + ua o q))) = uK o p q * √(Real.pi / (ua o p + ua o q)) ^ 3 -/ ring
def Vn (o : ℕ) : Fn := fun y => -((nucleiOf 5 (nucZ o) (nucX o)).map fun n => n.1 / ‖y - n.2‖).sum
theorem wVn (o) : Weight (Vn o) := by unfold Vn; /-> ⊢ Weight fun y => -(List.map (fun n => n.1 / ‖y - n.2‖) (nucleiOf 5 (nucZ o) (nucX o))).sum -/ fun_prop
theorem uh_eq (o p q) : uh o p q = form₁ (Vn o) (g o p) (g o q) := by
  have e : form₁ (Vn o) (g o p) (g o q) = kin (g o p) (g o q) - -∫ x, Vn o x * (g o p x * g o q x) := by
    rw [kin, form₁_eq (wVn o) (tg ..) (tg ..), form₁_eq (by fun_prop) (tg ..) (tg ..)]; /-> ⊢ ∑ k, (∫ (x : Space), pd (unit k) (g o p) x * pd (unit k) (g o q) x) / 2 + … = (∑ k, (∫ (x : Space), pd (unit k) (g o p) x * pd (unit k) (g o q) x) / 2 + ∫ (x : Space), 0 * (g o p x * g o q x)) - -∫ (x : Space), Vn o x * (g o p x * g o q x) -/ simp
  have t (p) : g o p = t3 fun k => pr 0 (1 / (2 * ua o p)) (uxx o p k) (ua o p) (uxx o p k) := by
    rw [g, gs_t3]; congr 1; ext; /-> x✝ : ℝ  ⊢ Real.exp (-ua o p * (x✝ - uxx o p x✝¹) ^ 2) = pr 0 (1 / (2 * ua o p)) (uxx o p x✝¹) (ua o p) (uxx o p x✝¹) x✝ -/ simp [pr]
  rw [e, uh]; congr 1
  · rw [t p, t q, kin_t3 (t p ▸ tg o p) (t q ▸ tg o q) (fun k => pr_deriv' (ua_pos o p) 0 _) fun k => pr_deriv' (ua_pos o q) 0 _]
    simp only [ww_ov (ua_pos ..) (ua_pos ..), ov_eq (add_pos (ua_pos ..) (ua_pos ..))]
  --> ⊢ ∑ a ∈ range 5, nucZ o a * (uK o p q * (2 * PI / uP o p q * hcoul (uP o p q) 0 0 0 (uX o p q 0 - nucX o a 0) (uX o p q 1 - nucX o a 1) (uX o p q 2 - nucX o a 2))) = -∫ (x : Space), Vn o x * (g o p x * g o q x)
  · simp only [Vn, sum_nucleiOf, neg_mul, integral_neg, neg_neg, sum_mul]
    --> ⊢ … = ∫ (a : Space), ∑ i ∈ range 5, nucZ o i / ‖a - !₂[nucX o i 0, nucX o i 1, nucX o i 2]‖ * (g o p a * g o q a)
    rw [integral_finsetSum _ fun a _ => by have := tg o p; have := tg o q; /-> a : ℕ;  x✝ : a ∈ range 5;  this✝ : Trial (g o p);  this : Trial (g o q)  ⊢ Integrable (fun a_1 => nucZ o a / ‖a_1 - !₂[nucX o a 0, nucX o a 1, nucX o a 2]‖ * (g o p a_1 * g o q a_1)) volume -/ fun_prop]
    --> ⊢ … = ∑ i ∈ range 5, ∫ (a : Space), …
    refine sum_rc fun a _ => ?_
    --> a : ℕ;  x✝ : a < 5
    --> ⊢ … = ∫ (a_1 : Space), nucZ o a / ‖a_1 - !₂[nucX o a 0, nucX o a 1, nucX o a 2]‖ * (g o p a_1 * g o q a_1)
    simp only [div_eq_mul_one_div (nucZ o a), gmul, gs_h, mul_assoc (nucZ o a), mul_left_comm (1 / _) (uK o p q), integral_const_mul]
    --> ⊢ … = nucZ o a * (uK o p q * ∫ (a_1 : Space), 1 / … * hermiteGauss (uP o p q) 0 (pt (uX o p q) - a_1))
    rw [hermiteGauss_coulomb (uP_pos ..), hcoul_eq]; /-> ⊢ … = nucZ o a * (uK o p q * (2 * Real.pi / uP o p q * hcoul (uP o p q) (0 0) (0 1) (0 2) ((pt (uX o p q) - …).ofLp 0) ((pt (uX o p q) - !₂[nucX o a 0, nucX o a 1, nucX o a 2]).ofLp 1) ((pt (uX o p q) - !₂[nucX o a 0, nucX o a 1, nucX o a 2]).ofLp 2))) -/ rfl
theorem uh2_eq (o a b) : form₁ (Vn o) (φ o a) (φ o b) = uh2 o a b := by
  rw [φ, φ, (bil_form (wVn o)).two (tg o) (tg o)]; /-> ⊢ ∑ i ∈ range (un o), uU o a i * ∑ j ∈ range (un o), uU o b j * form₁ (Vn o) (g o i) (g o j) = uh2 o a b -/ simp only [uh2, uh1, uh_eq]

def ER (a b c d : Fn) : ℝ := cou (fun x => a x * b x) fun x => c x * d x
theorem er1 (a b c d : Fn) : ER a b c d = ER b a c d := by simp only [ER, mul_comm]
theorem er2 (a b c d : Fn) : ER a b c d = ER a b d c := by simp only [ER, mul_comm]
theorem er3 {a b c d : Fn} (ha : Trial a) (hb : Trial b) (hc : Trial c) (hd : Trial d) : ER a b c d = ER c d a b :=
  bil_cou.symm _ _ (ha.mul_tempered hb.tempered) (hc.mul_tempered hd.tempered)
section
variable {b c d : Fn} (hb : Trial b) (hc : Trial c) (hd : Trial d)
include hb hc hd
theorem l1 : ER (φ o a) b c d = ∑ p ∈ range (un o), uU o a p * ER (g o p) b c d := by
  refine Eq.trans ?_ (bil_cou.lin _ _ (fun p x => g o p x * b x) _ (fun p => (tg o p).mul_tempered hb.tempered) (hc.mul_tempered hd.tempered))
  --> ⊢ ER (φ o a) b c d = cou (lc (un o) (uU o a) fun p x => g o p x * b x) fun x => c x * d x
  unfold ER φ lc; /-> ⊢ (cou (fun x => (∑ i ∈ range (un o), uU o a i * g o i x) * b x) fun x => c x * d x) = cou (fun x => ∑ i ∈ range (un o), uU o a i * (fun p x => g o p x * b x) i x) fun x => c x * d x -/ simp only [sum_mul, mul_assoc]
theorem l2 : ER b (φ o a) c d = ∑ p ∈ range (un o), uU o a p * ER b (g o p) c d := by simp only [er1 b, l1 hb hc hd]
theorem l3 : ER b c (φ o a) d = ∑ p ∈ range (un o), uU o a p * ER b c (g o p) d := by
  simp only [er3 hb hc (tφ ..) hd, er3 hb hc (tg ..) hd, l1 hd hb hc]
theorem l4 : ER b c d (φ o a) = ∑ p ∈ range (un o), uU o a p * ER b c d (g o p) := by simp only [er2 b c d, l3 hb hc hd]
end
def e (o p q r s : ℕ) : ℝ := ER (g o p) (g o q) (g o r) (g o s)
theorem e1 (o p q r s) : e o p q r s = e o q p r s := er1 ..
theorem e2 (o p q r s) : e o p q r s = e o p q s r := er2 ..
theorem e3 (o p q r s) : e o p q r s = e o r s p q := er3 (tg ..) (tg ..) (tg ..) (tg ..)
theorem ueri_eq (o p q r s) : ueri o p q r s = e o p q r s := by
  simp only [e, ER, gmul, cou_smul]; simp only [cou, gs_h]
  --> ⊢ ueri o p q r s = uK o p q * uK o r s * ∫ (x : Space) (y : Space), hermiteGauss (uP o p q) 0 (pt (uX o p q) - x) * hermiteGauss (uP o r s) 0 (pt (uX o r s) - y) / ‖x - y‖
  rw [hermiteGauss_repulsion (uP_pos ..) (uP_pos ..), hcoul_eq]
  --> ⊢ ueri o p q r s = uK o p q * uK o r s * (2 * Real.pi ^ 2 * √(Real.pi / (uP o p q + uP o r s)) / (uP o p q * uP o r s) * ((-1) ^ (0 0 + 0 1 + 0 2) * hcoul (uP o p q * uP o r s / (uP o p q + uP o r s)) ((0 + 0) 0) ((0 + 0) 1) ((0 + 0) 2) ((pt (uX o p q) - pt (uX o r s)).ofLp 0) ((pt (uX o p q) - pt (uX o r s)).ofLp 1) ((pt (uX o p q) - pt (uX o r s)).ofLp 2)))
  simp only [ueri, uKP, PI, Pi.zero_apply, add_zero, PiLp.sub_apply, pt_0, pt_1, pt_2]; ring

theorem sum_t2 {n : ℕ} {F : ℕ → ℕ → ℝ} (sy : ∀ i < n, ∀ j < n, F i j = F j i) :
    ∑ i ∈ range n, ∑ j ∈ range (i + 1), ((if i = j then 1 else 2 : ℕ) : ℝ) * F i j = ∑ i ∈ range n, ∑ j ∈ range n, F i j := by
  induction n with
  | zero => rfl
  | succ n ih =>
    rw [sum_range_succ, ih fun i _ j _ => sy i (by omega) j (by omega)]
    simp only [sum_range_succ _ n, sum_add_distrib]
    rw [sum_rc (a := fun j => _ * F n j) (b := fun j => F j n + F n j) fun j hj => by rw [if_neg hj.ne', sy j (by omega) n (by omega)]; simp [two_mul], sum_add_distrib]
    simp; ring
theorem sum_spin (n : ℕ) (F : ℕ → ℕ → ℝ) : ∑ A ∈ range (2 * n), F (A % 2) (A / 2) = ∑ s ∈ range 2, ∑ a ∈ range n, F s a := by
  rw [mul_comm, sum_range_div_mod n 2 fun a s => F s a, sum_comm]
theorem sum_19 (F : ℕ → ℕ → ℝ) : ∑ A ∈ range 19, F (A % 2) (A / 2) = ∑ a ∈ range 9, F 0 a + ∑ a ∈ range 9, F 1 a + F 0 9 := by
  rw [sum_range_succ, sum_spin 9, sum2]
theorem TD_eq (o i j k l a b) : usc o ^ 2 * TD o i j k l a b = ∑ c ∈ range (uv o), TT o i j a c * TT o k l b c := by
  have : uv o * 1073741824 = ∑ _c ∈ range (uv o), 1073741824 := by simp
  rw [TD, this]; simp only [TSum, TT]; push_cast
  --> ⊢ usc o ^ 2 * (∑ x ∈ range (uv o), ↑(TI o i j a x) * ↑(TI o k l b x) + ∑ x ∈ range (uv o), 1073741824 - 32768 * (∑ x ∈ range (uv o), ↑(TI o i j a x) + ∑ x ∈ range (uv o), ↑(TI o k l b x))) = ∑ c ∈ range (uv o), usc o * (↑(TI o i j a c) - 32768) * (usc o * (↑(TI o k l b c) - 32768))
  simp only [← sum_add_distrib, mul_sum, ← sum_sub_distrib]; /-> ⊢ ∑ i_1 ∈ range (uv o), usc o ^ 2 * (↑(TI o i j a i_1) * ↑(TI o k l b i_1) + 1073741824 - 32768 * (↑(TI o i j a i_1) + ↑(TI o k l b i_1))) = … -/ exact sum_rc fun _ _ => by ring
theorem amp_sum (o i j k l A B) : ∑ C ∈ range (2 * uv o), amp o i j A C * amp o k l B C = ∑ m ∈ range 2, ∑ n ∈ range 2,
    sf m n (i % 2) (j % 2) (k % 2) (l % 2) (A % 2) (B % 2) * (usc o ^ 2 * TDm o m n (i / 2) (j / 2) (k / 2) (l / 2) (A / 2) (B / 2)) := by
  simp only [amp, sum_mul_sum, sum_comm (s := range (2 * uv o))]
  --> ⊢ ∑ x ∈ range 2, ∑ y ∈ range 2, ∑ x_1 ∈ range (2 * uv o), sw x (i % 2) (j % 2) (A % 2) (x_1 % 2) * TT o (pick x (i / 2) (j / 2)) (pick x (j / 2) (i / 2)) (A / 2) (x_1 / 2) * (sw y (k % 2) (l % 2) (B % 2) (x_1 % 2) * TT o (pick y (k / 2) (l / 2)) (pick y (l / 2) (k / 2)) (B / 2) (x_1 / 2)) = …
  refine sum_rc fun m _ => sum_rc fun n _ => ?_
  --> m : ℕ;  x✝¹ : m < 2;  n : ℕ;  x✝ : n < 2
  --> ⊢ ∑ x ∈ range (2 * uv o), sw m (i % 2) (j % 2) (A % 2) (x % 2) * TT o (pick m (i / 2) (j / 2)) (pick m (j / 2) (i / 2)) (A / 2) (x / 2) * (sw n (k % 2) (l % 2) (B % 2) (x % 2) * TT o (pick n (k / 2) (l / 2)) (pick n (l / 2) (k / 2)) (B / 2) (x / 2)) = …
  rw [TDm, TD_eq, sf, sum_mul_sum, ← sum_spin]; /-> ⊢ … = ∑ A_1 ∈ range (2 * uv o), sw m (i % 2) (j % 2) (A % 2) (A_1 % 2) * sw n (k % 2) (l % 2) (B % 2) (A_1 % 2) * (TT o (pick m (i / 2) (j / 2)) (pick m (j / 2) (i / 2)) (A / 2) (A_1 / 2) * TT o (pick n (k / 2) (l / 2)) (pick n (l / 2) (k / 2)) (B / 2) (A_1 / 2)) -/ exact sum_rc fun _ _ => by ring
theorem XX_eq (o i A k B) : ∑ j ∈ range 19, ∑ C ∈ range (2 * uv o), amp o i j A C * amp o k j B C = XX o i A k B := by
  simp only [amp_sum, sum_comm (s := range 19)]
  --> ⊢ ∑ x ∈ range 2, ∑ y ∈ range 2, ∑ x_1 ∈ range 19, sf x y (i % 2) (x_1 % 2) (k % 2) (x_1 % 2) (A % 2) (B % 2) * (usc o ^ 2 * TDm o x y (i / 2) (x_1 / 2) (k / 2) (x_1 / 2) (A / 2) (B / 2)) = XX o i A k B
  refine sum_rc fun m _ => sum_rc fun n _ => ?_
  --> m : ℕ;  x✝¹ : m < 2;  n : ℕ;  x✝ : n < 2
  --> ⊢ ∑ x ∈ range 19, sf m n (i % 2) (x % 2) (k % 2) (x % 2) (A % 2) (B % 2) * (usc o ^ 2 * TDm o m n (i / 2) (x / 2) (k / 2) (x / 2) (A / 2) (B / 2)) = (sf m n (i % 2) 0 (k % 2) 0 (A % 2) (B % 2) + sf m n (i % 2) 1 (k % 2) 1 (A % 2) (B % 2)) * PX o (i / 2) (k / 2) (A / 2) (B / 2) m n 0 + sf m n (i % 2) 0 (k % 2) 0 (A % 2) (B % 2) * PX o (i / 2) (k / 2) (A / 2) (B / 2) m n 1
  rw [sum_19 fun s j => sf m n (i % 2) s (k % 2) s (A % 2) (B % 2) * (usc o ^ 2 * TDm o m n (i / 2) j (k / 2) j (A / 2) (B / 2)), PX, PX, if_pos rfl, if_neg one_ne_zero]
  simp only [← mul_sum]; ring
theorem OO_eq (o i j k l) : ∑ A ∈ range (2 * uv o), ∑ B ∈ range (2 * uv o), amp o i j A B * amp o k l A B = OO o i j k l := by
  simp only [amp_sum, sum_comm (s := range (2 * uv o))]
  --> ⊢ ∑ x ∈ range 2, ∑ y ∈ range 2, ∑ x_1 ∈ range (2 * uv o), sf x y (i % 2) (j % 2) (k % 2) (l % 2) (x_1 % 2) (x_1 % 2) * (usc o ^ 2 * TDm o x y (i / 2) (j / 2) (k / 2) (l / 2) (x_1 / 2) (x_1 / 2)) = OO o i j k l
  refine sum_rc fun m _ => sum_rc fun n _ => ?_
  --> m : ℕ;  x✝¹ : m < 2;  n : ℕ;  x✝ : n < 2
  --> ⊢ ∑ x ∈ range (2 * uv o), sf m n (i % 2) (j % 2) (k % 2) (l % 2) (x % 2) (x % 2) * (usc o ^ 2 * TDm o m n (i / 2) (j / 2) (k / 2) (l / 2) (x / 2) (x / 2)) = (sf m n (i % 2) (j % 2) (k % 2) (l % 2) 0 0 + sf m n (i % 2) (j % 2) (k % 2) (l % 2) 1 1) * OD o (pick m (i / 2) (j / 2)) (pick m (j / 2) (i / 2)) (pick n (k / 2) (l / 2)) (pick n (l / 2) (k / 2))
  rw [sum_spin _ fun s a => sf m n (i % 2) (j % 2) (k % 2) (l % 2) s s * (usc o ^ 2 * TDm o m n (i / 2) (j / 2) (k / 2) (l / 2) a a), sum2, OD]
  --> ⊢ ∑ a ∈ range (uv o), … * (usc o ^ 2 * TDm o m n (i / 2) (j / 2) (k / 2) (l / 2) a a) + ∑ a ∈ range (uv o), … * (usc o ^ 2 * TDm o m n (i / 2) (j / 2) (k / 2) (l / 2) a a) = (sf m n (i % 2) (j % 2) (k % 2) (l % 2) 0 0 + sf m n (i % 2) (j % 2) (k % 2) (l % 2) 1 1) * (usc o ^ 2 * ∑ a ∈ range (uv o), TD o (pick m (i / 2) (j / 2)) (pick m (j / 2) (i / 2)) (pick n (k / 2) (l / 2)) (pick n (l / 2) (k / 2)) a a)
  simp only [← mul_sum, TDm]; ring

def T (o i j p q : ℕ) : ℝ := ∑ a ∈ range (uv o), (∑ b ∈ range (uv o), TT o i j a b * uU o (10 + b) q) * uU o (10 + a) p
def Λ (o i j k l : ℕ) : ℝ := ∑ p ∈ range (un o), ∑ q ∈ range (un o), T o i j p q * ∑ r ∈ range (un o), ∑ s ∈ range (un o), T o k l r s * e o p r q s
theorem back (i j) (F : ℕ → ℕ → ℝ) : ∑ a ∈ range (uv o), ∑ b ∈ range (uv o), TT o i j a b * ∑ p ∈ range (un o), uU o (10 + a) p * ∑ q ∈ range (un o), uU o (10 + b) q * F p q =
    ∑ p ∈ range (un o), ∑ q ∈ range (un o), T o i j p q * F p q := by
  simp only [T, mul_sum, sum_mul, sum_comm (s := range (uv o)) (t := range (un o))]
  --> ⊢ ∑ x ∈ range (un o), ∑ y ∈ range (un o), ∑ x_1 ∈ range (uv o), ∑ x_2 ∈ range (uv o), TT o i j x_1 x_2 * (uU o (10 + x_1) x * (uU o (10 + x_2) y * F x y)) = ∑ x ∈ range (un o), ∑ x_1 ∈ range (un o), ∑ x_2 ∈ range (uv o), ∑ i_1 ∈ range (uv o), TT o i j x_2 i_1 * uU o (10 + i_1) x_1 * uU o (10 + x_2) x * F x x_1
  exact sum_rc fun _ _ => sum_rc fun _ _ => sum_rc fun _ _ => sum_rc fun _ _ => by ring
theorem Λ_eq (o i j k l) : ∑ a ∈ range (uv o), ∑ c ∈ range (uv o), ∑ b ∈ range (uv o), ∑ d ∈ range (uv o),
    ER (φ o (10 + a)) (φ o (10 + c)) (φ o (10 + b)) (φ o (10 + d)) * (TT o i j a b * TT o k l c d) = Λ o i j k l := by
  rw [Λ, ← back]; refine sum_rc fun a _ => sum_comm.trans (sum_rc fun b _ => ?_)
  --> a : ℕ;  x✝¹ : a < uv o;  b : ℕ;  x✝ : b < uv o
  --> ⊢ ∑ x ∈ range (uv o), ∑ d ∈ range (uv o), ER (φ o (10 + a)) (φ o (10 + x)) (φ o (10 + b)) (φ o (10 + d)) * (TT o i j a b * TT o k l x d) = TT o i j a b * ∑ p ∈ range (un o), uU o (10 + a) p * ∑ q ∈ range (un o), uU o (10 + b) q * ∑ r ∈ range (un o), ∑ s ∈ range (un o), T o k l r s * e o p r q s
  simp only [← back k l, ← l4 (tg ..) (tg ..) (tg ..), e, ← l2 (tg ..) (tg ..) (tφ ..)]
  --> ⊢ … = TT o i j a b * ∑ x ∈ range (un o), uU o (10 + a) x * ∑ x_1 ∈ range (un o), uU o (10 + b) x_1 * ∑ x_2 ∈ range (uv o), ∑ x_3 ∈ range (uv o), TT o k l x_2 x_3 * ER (g o x) (φ o (10 + x_2)) (g o x_1) (φ o (10 + x_3))
  simp only [l1 (tφ o (10 + _)) (tφ o (10 + b)) (tφ ..) (a := 10 + a), l3 (tg ..) (tφ ..) (tφ ..), mul_sum, sum_mul, sum_comm (s := range (uv o)) (t := range (un o))]
  exact sum_rc fun _ _ => sum_rc fun _ _ => sum_rc fun _ _ => sum_rc fun _ _ => by ring
theorem lad_spin (o i j) : ∑ p ∈ range (2 * uv o), ∑ q ∈ range (2 * uv o), ∑ r ∈ range (2 * uv o), ∑ s ∈ range (2 * uv o),
    (if p % 2 = q % 2 ∧ r % 2 = s % 2 then ER (φ o (10 + p / 2)) (φ o (10 + q / 2)) (φ o (10 + r / 2)) (φ o (10 + s / 2)) else 0) * (amp o i j p r * amp o i j q s) =
    Λ o (i / 2) (j / 2) (i / 2) (j / 2) + Λ o (j / 2) (i / 2) (j / 2) (i / 2) -
      (if i % 2 = j % 2 then 1 else 0) * (Λ o (i / 2) (j / 2) (j / 2) (i / 2) + Λ o (j / 2) (i / 2) (i / 2) (j / 2)) := by
  have k (u v : ℕ → ℕ → ℕ → ℕ → ℝ) : ∑ p ∈ range (2 * uv o), ∑ q ∈ range (2 * uv o), ∑ r ∈ range (2 * uv o), ∑ s ∈ range (2 * uv o),
      u (p % 2) (q % 2) (r % 2) (s % 2) * v (p / 2) (q / 2) (r / 2) (s / 2) = (∑ p ∈ range 2, ∑ q ∈ range 2, ∑ r ∈ range 2, ∑ s ∈ range 2, u p q r s) *
      ∑ p ∈ range (uv o), ∑ q ∈ range (uv o), ∑ r ∈ range (uv o), ∑ s ∈ range (uv o), v p q r s := by
    iterate 3 rw [sum_mul_sum, ← sum_spin]; refine sum_rc fun _ _ => ?_
    --> x✝⁴ : x✝⁵ < 2 * uv o;  x✝² : x✝³ < 2 * uv o;  x✝ : x✝¹ < 2 * uv o
    --> ⊢ ∑ s ∈ range (2 * uv o), u (x✝⁵ % 2) (x✝³ % 2) (x✝¹ % 2) (s % 2) * v (x✝⁵ / 2) (x✝³ / 2) (x✝¹ / 2) (s / 2) = (∑ s ∈ range 2, u (x✝⁵ % 2) (x✝³ % 2) (x✝¹ % 2) s) * ∑ s ∈ range (uv o), v (x✝⁵ / 2) (x✝³ / 2) (x✝¹ / 2) s
    rw [sum_mul_sum, ← sum_spin]
  trans ∑ m ∈ range 2, ∑ n ∈ range 2, (∑ p ∈ range 2, ∑ q ∈ range 2, ∑ r ∈ range 2, ∑ s ∈ range 2,
    if p = q ∧ r = s then sw m (i % 2) (j % 2) p r * sw n (i % 2) (j % 2) q s else 0) * Λ o (pick m (i / 2) (j / 2)) (pick m (j / 2) (i / 2)) (pick n (i / 2) (j / 2)) (pick n (j / 2) (i / 2))
  --> ⊢ … = ∑ m ∈ range 2, ∑ n ∈ range 2, (∑ p ∈ range 2, ∑ q ∈ range 2, ∑ r ∈ range 2, ∑ s ∈ range 2, if p = q ∧ r = s then sw m (i % 2) (j % 2) p r * sw n (i % 2) (j % 2) q s else 0) * Λ o (pick m (i / 2) (j / 2)) (pick m (j / 2) (i / 2)) (pick n (i / 2) (j / 2)) (pick n (j / 2) (i / 2))
  · simp only [← Λ_eq, ← k]
    simp only [sum_comm (s := range 2) (t := range (2 * uv o))]
    refine sum_rc fun _ _ => sum_rc fun _ _ => sum_rc fun _ _ => sum_rc fun _ _ => ?_
    --> x✝⁶ : x✝⁷ < 2 * uv o;  x✝⁴ : x✝⁵ < 2 * uv o;  x✝² : x✝³ < 2 * uv o;  x✝ : x✝¹ < 2 * uv o  ⊢ (long)
    simp only [amp, sum2]; split_ifs <;> ring
  --> ⊢ ∑ m ∈ range 2, ∑ n ∈ range 2, (∑ p ∈ range 2, ∑ q ∈ range 2, ∑ r ∈ range 2, ∑ s ∈ range 2, if p = q ∧ r = s then sw m (i % 2) (j % 2) p r * sw n (i % 2) (j % 2) q s else 0) * Λ o (pick m (i / 2) (j / 2)) (pick m (j / 2) (i / 2)) (pick n (i / 2) (j / 2)) (pick n (j / 2) (i / 2)) = …
  · rcases Nat.mod_two_eq_zero_or_one i with a | a <;> rcases Nat.mod_two_eq_zero_or_one j with b | b <;> simp [sum2, a, b, sw, pick] <;> ring

variable (h : Upper.Facts) (ho : o < 2)
include h ho
theorem uET_eq (hp : p < un o) (hq : q < un o) (hr : r < un o) (hs : s < un o) : uET o (uix p q) (uix r s) = e o p q r s := by
  have k (i j) : uET o i j = e o (upa i) (upb i) (upa j) (upb j) := by
    have : uET o i j = e o (upa (max i j)) (upb (max i j)) (upa (min i j)) (upb (min i j)) := by
      interval_cases o
      --> ho : 0 < 2;  hp : p < un 0;  hq : q < un 0;  hr : r < un 0;  hs : s < un 0
      --> ⊢ uET 0 i j = e 0 (upa (max i j)) (upb (max i j)) (upa (min i j)) (upb (min i j))
      · rw [uET, if_pos rfl, uTab, if_pos (by omega), ueri_eq]; /-> ⊢ e 0 (upa (max i j + 1 - 1)) (upb (max i j + 1 - 1)) (upa (min i j)) (upb (min i j)) = … -/ rfl
      --> ho : 1 < 2;  hp : p < un 1;  hq : q < un 1;  hr : r < un 1;  hs : s < un 1
      --> ⊢ uET 1 i j = e 1 (upa (max i j)) (upb (max i j)) (upa (min i j)) (upb (min i j))
      · rw [uET, if_neg one_ne_zero, uTab, if_neg (by omega), ueri_eq]
    rcases le_total i j with l | l <;> simp [this, l, e3 o (upa j)]
  have l {p q} (hp : p < un o) (hq : q < un o) (r s) : e o (upa (uix p q)) (upb (uix p q)) r s = e o p q r s := by
    rcases le_total q p with l | l
    --> l : q ≤ p
    · rw [(h.1 o ho p hp q (by omega)).1, (h.1 o ho p hp q (by omega)).2]
    --> l : p ≤ q
    · rw [show uix p q = uix q p by rw [uix, uix, max_comm, min_comm], (h.1 o ho q hq p (by omega)).1, (h.1 o ho q hq p (by omega)).2, e1]
  rw [k, l hp hq, e3, l hr hs, e3]
theorem uQ1_eq (hq : q < un o) (hr : r < un o) (hs : s < un o) (i) : uQ1 o (uix r s) q i = ER (φ o i) (g o q) (g o r) (g o s) := by
  rw [l1 (tg ..) (tg ..) (tg ..)]; /-> ⊢ uQ1 o (uix r s) q i = ∑ p ∈ range (un o), uU o i p * ER (g o p) (g o q) (g o r) (g o s) -/ exact sum_rc fun p hp => by rw [uET_eq h ho hp hq hr hs]; /-> p : ℕ;  hp : p < un o  ⊢ uU o i p * e o p q r s = uU o i p * ER (g o p) (g o q) (g o r) (g o s) -/ rfl
theorem uJ_eq (i j a b) : ER (φ o i) (φ o j) (φ o a) (φ o b) = uJ o i j a b := by
  have k {i j} (l : j ≤ i) : uJ4 o i j a b = ER (φ o i) (φ o j) (φ o a) (φ o b) := by
    rw [uJ4, if_pos l, l3 (tφ ..) (tφ ..) (tφ ..)]; refine sum_rc fun r hr => congrArg _ ?_
    --> r : ℕ;  hr : r < un o  ⊢ uJ3 o i j b r = ER (φ o i) (φ o j) (g o r) (φ o b)
    rw [uJ3, if_pos l, l4 (tφ ..) (tφ ..) (tg ..)]; refine sum_rc fun s hs => congrArg _ ?_
    --> s : ℕ;  hs : s < un o  ⊢ uJ2 o i j (uix r s) = ER (φ o i) (φ o j) (g o r) (g o s)
    rw [l2 (tφ ..) (tg ..) (tg ..)]; /-> ⊢ uJ2 o i j (uix r s) = ∑ p ∈ range (un o), uU o j p * ER (φ o i) (g o p) (g o r) (g o s) -/ exact sum_rc fun q hq => by rw [uQ1_eq h ho hq hr hs]
  unfold uJ; split_ifs with l
  --> l : j ≤ i  ⊢ ER (φ o i) (φ o j) (φ o a) (φ o b) = uJ4 o i j a b
  exacts [(k l).symm, by rw [k (by omega), er1]]
theorem uK_eq (i a j b) : ER (φ o i) (φ o a) (φ o j) (φ o b) = uKK o i a j b := by
  have k {i j a b} (l : j ≤ i) : uK4 o i j b a = ER (φ o i) (φ o a) (φ o j) (φ o b) := by
    rw [uK4, if_pos l, l2 (tφ ..) (tφ ..) (tφ ..)]; refine sum_rc fun q hq => congrArg _ ?_
    --> q : ℕ;  hq : q < un o  ⊢ uK3 o i j q b = ER (φ o i) (g o q) (φ o j) (φ o b)
    rw [uK3, if_pos l, l4 (tφ ..) (tg ..) (tφ ..)]; refine sum_rc fun s hs => congrArg _ ?_
    --> s : ℕ;  hs : s < un o  ⊢ uK2 o s q i j = ER (φ o i) (g o q) (φ o j) (g o s)
    rw [uK2, if_pos l, l3 (tφ ..) (tg ..) (tg ..)]; /-> ⊢ ∑ r ∈ range (un o), uU o j r * uQ1 o (uix r s) q i = ∑ p ∈ range (un o), uU o j p * ER (φ o i) (g o q) (g o p) (g o s) -/ exact sum_rc fun r hr => by rw [uQ1_eq h ho hq hr hs]
  unfold uKK; split_ifs with l
  --> l : j ≤ i  ⊢ ER (φ o i) (φ o a) (φ o j) (φ o b) = uK4 o i j b a
  exacts [(k l).symm, by rw [k (by omega), er3 (tφ ..) (tφ ..) (tφ ..) (tφ ..)]]
theorem TT_swap (hi : i < 10) (hj : j < 10) (ha : a < uv o) (hb : b < uv o) : TT o i j a b = TT o j i b a := by
  rw [TT, h.2.2.1 o ho i hi j hj a ha b hb]; /-> ⊢ usc o * (↑(TI o j i b a) - 32768) = TT o j i b a -/ rfl
theorem T_swap (hi : i < 10) (hj : j < 10) (p q) : T o j i p q = T o i j q p := by
  simp only [T, sum_mul]; rw [sum_comm]; /-> ⊢ ∑ y ∈ range (uv o), ∑ x ∈ range (uv o), TT o j i x y * uU o (10 + y) q * uU o (10 + x) p = ∑ x ∈ range (uv o), ∑ i_1 ∈ range (uv o), TT o i j x i_1 * uU o (10 + i_1) p * uU o (10 + x) q -/ exact sum_rc fun a ha => sum_rc fun b hb => by rw [TT_swap h ho hi hj ha hb]; /-> a : ℕ;  ha : a < uv o;  b : ℕ;  hb : b < uv o  ⊢ TT o j i b a * uU o (10 + a) q * uU o (10 + b) p = TT o j i b a * uU o (10 + b) p * uU o (10 + a) q -/ ring

theorem ladder : ∑ i ∈ range 19, ∑ j ∈ range 19, (Λ o (i / 2) (j / 2) (i / 2) (j / 2) + Λ o (j / 2) (i / 2) (j / 2) (i / 2) -
    (if i % 2 = j % 2 then 1 else 0) * (Λ o (i / 2) (j / 2) (j / 2) (i / 2) + Λ o (j / 2) (i / 2) (i / 2) (j / 2))) =
    ∑ p ∈ range (un o), ∑ r ∈ range (p + 1), ((if p = r then 1 else 2 : ℕ) : ℝ) * Lad o p r := by
  obtain ⟨F, hF⟩ : ∃ F : ℕ → ℕ → ℕ → ℕ → ℕ → ℕ → ℝ, ∀ i j p q r s, F i j p q r s =
    (e o p r q s + e o p s q r) * (pw 0 i j * (T o i j p q + T o i j q p) * (T o i j r s + T o i j s r)) +
    (e o p r q s - e o p s q r) * (pw 1 i j * (T o i j p q - T o i j q p) * (T o i j r s - T o i j s r)) := ⟨_, fun _ _ _ _ _ _ => rfl⟩
  trans ∑ i ∈ range 10, ∑ j ∈ range 10, ∑ p ∈ range (un o), ∑ q ∈ range (un o), ∑ r ∈ range (un o), ∑ s ∈ range (un o), F i j p q r s
  --> ⊢ … = ∑ i ∈ range 10, ∑ j ∈ range 10, ∑ p ∈ range (un o), ∑ q ∈ range (un o), ∑ r ∈ range (un o), ∑ s ∈ range (un o), F i j p q r s
  · have s19 (F : ℕ → ℕ → ℝ) : ∑ A ∈ range 19, F (A % 2) (A / 2) = ∑ a ∈ range 10, (F 0 a + (if a < 9 then 1 else 0) * F 1 a) := by
      simp only [ite_mul, one_mul, zero_mul]; rw [sum_19, sum_add_distrib, sum_cut (by simp), sum_range_succ _ 9]; /-> ⊢ ∑ a ∈ range 9, F 0 a + ∑ a ∈ range 9, F 1 a + F 0 9 = ∑ x ∈ range 9, F 0 x + F 0 9 + ∑ i ∈ range 9, F 1 i -/ ring
    obtain ⟨G, hG⟩ : ∃ G : ℕ → ℕ → ℕ → ℕ → ℝ, ∀ s i t j, Λ o i j i j + Λ o j i j i - (if s = t then 1 else 0) * (Λ o i j j i + Λ o j i i j) = G s i t j := ⟨_, fun _ _ _ _ => rfl⟩
    simp only [hG]
    --> ⊢ ∑ x ∈ range 19, ∑ x_1 ∈ range 19, G (x % 2) (x / 2) (x_1 % 2) (x_1 / 2) = …
    rw [s19 fun s i => ∑ j ∈ range 19, G s i (j % 2) (j / 2)]; refine sum_rc fun i hi => ?_
    --> i : ℕ;  hi : i < 10
    --> ⊢ ∑ j ∈ range 19, G 0 i (j % 2) (j / 2) + (if i < 9 then 1 else 0) * ∑ j ∈ range 19, G 1 i (j % 2) (j / 2) = …
    rw [s19, s19, mul_sum, ← sum_add_distrib]; refine sum_rc fun j hj => ?_
    --> j : ℕ;  hj : j < 10
    --> ⊢ G 0 i 0 j + (if j < 9 then 1 else 0) * G 0 i 1 j + (if i < 9 then 1 else 0) * (G 1 i 0 j + (if j < 9 then 1 else 0) * G 1 i 1 j) = …
    trans 2 * (pw 0 i j + pw 1 i j) * (Λ o i j i j + Λ o j i j i) + 2 * (pw 0 i j - pw 1 i j) * (Λ o i j j i + Λ o j i i j)
    --> ⊢ … = 2 * (pw 0 i j + pw 1 i j) * (Λ o i j i j + Λ o j i j i) + 2 * (pw 0 i j - pw 1 i j) * (Λ o i j j i + Λ o j i i j)
    · by_cases a : i < 9 <;> by_cases b : j < 9 <;> simp [← hG, pw, a, b] <;> ring
    --> ⊢ 2 * (pw 0 i j + pw 1 i j) * (Λ o i j i j + Λ o j i j i) + 2 * (pw 0 i j - pw 1 i j) * (Λ o i j j i + Λ o j i i j) = …
    simp only [Λ, T_swap h ho hi hj, mul_sum, ← sum_add_distrib]
    --> ⊢ ∑ x ∈ range (un o), ∑ x_1 ∈ range (un o), ∑ x_2 ∈ range (un o), ∑ x_3 ∈ range (un o), (2 * (pw 0 i j + pw 1 i j) * (T o i j x x_1 * (T o i j x_2 x_3 * e o x x_2 x_1 x_3) + T o i j x_1 x * (T o i j x_3 x_2 * e o x x_2 x_1 x_3)) + 2 * (pw 0 i j - pw 1 i j) * (T o i j x x_1 * (T o i j x_3 x_2 * e o x x_2 x_1 x_3) + T o i j x_1 x * (T o i j x_2 x_3 * e o x x_2 x_1 x_3))) = …
    refine sum_rc fun p _ => sum_rc fun q _ => ?_
    --> p : ℕ;  x✝¹ : p < un o;  q : ℕ;  x✝ : q < un o
    --> ⊢ ∑ x ∈ range (un o), ∑ x_1 ∈ range (un o), (2 * (pw 0 i j + pw 1 i j) * (T o i j p q * (T o i j x x_1 * e o p x q x_1) + T o i j q p * (T o i j x_1 x * e o p x q x_1)) + 2 * (pw 0 i j - pw 1 i j) * (T o i j p q * (T o i j x_1 x * e o p x q x_1) + T o i j q p * (T o i j x x_1 * e o p x q x_1))) = …
    have sy {F G : ℕ → ℕ → ℝ} (h : ∀ y z, F y z + F z y = G y z + G z y) : ∑ y ∈ range (un o), ∑ z ∈ range (un o), F y z = ∑ y ∈ range (un o), ∑ z ∈ range (un o), G y z := by
      have := sum_rc (n := un o) fun y _ => sum_rc (n := un o) fun z _ => h y z
      --> this : ∑ i ∈ range (un o), ∑ i_1 ∈ range (un o), (F i i_1 + F i_1 i) = ∑ i ∈ range (un o), ∑ i_1 ∈ range (un o), (G i i_1 + G i_1 i)
      simp only [sum_add_distrib] at this
      --> this : ∑ x ∈ range (un o), ∑ x_1 ∈ range (un o), F x x_1 + ∑ x ∈ range (un o), ∑ x_1 ∈ range (un o), F x_1 x = ∑ x ∈ range (un o), ∑ x_1 ∈ range (un o), G x x_1 + ∑ x ∈ range (un o), ∑ x_1 ∈ range (un o), G x_1 x
      rw [sum_comm (f := fun y z => F z y), sum_comm (f := fun y z => G z y)] at this; /-> this : … + ∑ y ∈ range (un o), ∑ x ∈ range (un o), F y x = … + ∑ y ∈ range (un o), ∑ x ∈ range (un o), G y x -/ linarith
    exact sy fun r s => by rw [hF, hF]; /-> r s : ℕ  ⊢ (long) -/ ring
  --> ⊢ ∑ i ∈ range 10, ∑ j ∈ range 10, ∑ p ∈ range (un o), ∑ q ∈ range (un o), ∑ r ∈ range (un o), ∑ s ∈ range (un o), F i j p q r s = …
  simp only [sum_comm (s := range 10) (t := range (un o))]
  --> ⊢ ∑ x ∈ range (un o), ∑ x_1 ∈ range (un o), ∑ x_2 ∈ range (un o), ∑ y ∈ range (un o), ∑ x_3 ∈ range 10, ∑ x_4 ∈ range 10, F x_3 x_4 x x_1 x_2 y = …
  obtain ⟨G, hG⟩ : ∃ G : ℕ → ℕ → ℕ → ℕ → ℝ, ∀ p q r s, ∑ i ∈ range 10, ∑ j ∈ range 10, F i j p q r s = G p q r s := ⟨_, fun _ _ _ _ => rfl⟩
  have g1 (p q r s) : G p q r s = G p q s r := by rw [← hG, ← hG]; /-> ⊢ ∑ i ∈ range 10, ∑ j ∈ range 10, F i j p q r s = ∑ i ∈ range 10, ∑ j ∈ range 10, F i j p q s r -/ exact sum_rc fun _ _ => sum_rc fun _ _ => by rw [hF, hF]; /-> x✝² : x✝³ < 10;  x✝ : x✝¹ < 10  ⊢ (long) -/ ring
  have g2 (p q r s) : G p q r s = G r s p q := by
    rw [← hG, ← hG]; /-> ⊢ ∑ i ∈ range 10, ∑ j ∈ range 10, F i j p q r s = ∑ i ∈ range 10, ∑ j ∈ range 10, F i j r s p q -/ exact sum_rc fun _ _ => sum_rc fun _ _ => by rw [hF, hF, e1 o r p, e2 o p r s, e3 o r q, e1 o s p, e2 o p s r]; ring
  simp only [hG, ← sum_t2 fun r _ s _ => g1 _ _ r s]
  --> ⊢ ∑ x ∈ range (un o), ∑ x_1 ∈ range (un o), ∑ i ∈ range (un o), ∑ j ∈ range (i + 1), ↑(if i = j then 1 else 2) * G x x_1 i j = …
  rw [← sum_t2 (F := fun p q => ∑ r ∈ range (un o), ∑ s ∈ range (r + 1), ((if r = s then 1 else 2 : ℕ) : ℝ) * G p q r s) fun p _ q _ => sum_rc fun r _ => sum_rc fun s _ => by rw [g2, g1, g2]]
  --> ⊢ ∑ i ∈ range (un o), ∑ j ∈ range (i + 1), ↑(if i = j then 1 else 2) * ∑ r ∈ range (un o), ∑ s ∈ range (r + 1), ↑(if r = s then 1 else 2) * G i j r s = …
  trans ∑ p ∈ range (un o), ∑ r ∈ range (un o), ∑ q ∈ range (p + 1), ((if p = q then 1 else 2 : ℕ) : ℝ) * ∑ s ∈ range (r + 1), ((if r = s then 1 else 2 : ℕ) : ℝ) * G p q r s
  --> ⊢ … = ∑ p ∈ range (un o), ∑ r ∈ range (un o), ∑ q ∈ range (p + 1), ↑(if p = q then 1 else 2) * ∑ s ∈ range (r + 1), ↑(if r = s then 1 else 2) * G p q r s
  · exact sum_rc fun p _ => by simp only [mul_sum (range (un o))]; /-> p : ℕ;  x✝ : p < un o  ⊢ ∑ x ∈ range (p + 1), ∑ i ∈ range (un o), ↑(if p = x then 1 else 2) * ∑ s ∈ range (i + 1), ↑(if i = s then 1 else 2) * G p x i s = … -/ exact sum_comm
  --> ⊢ ∑ p ∈ range (un o), ∑ r ∈ range (un o), ∑ q ∈ range (p + 1), ↑(if p = q then 1 else 2) * ∑ s ∈ range (r + 1), ↑(if r = s then 1 else 2) * G p q r s = …
  rw [← sum_t2 fun p _ r _ => by simp only [mul_sum]; rw [sum_comm]; /-> p : ℕ;  x✝¹ : p < un o;  r : ℕ;  x✝ : r < un o  ⊢ ∑ y ∈ range (r + 1), ∑ x ∈ range (p + 1), ↑(if p = x then 1 else 2) * (↑(if r = y then 1 else 2) * G p x r y) = ∑ x ∈ range (r + 1), ∑ i ∈ range (p + 1), ↑(if r = x then 1 else 2) * (↑(if p = i then 1 else 2) * G r x p i) -/ exact sum_rc fun _ _ => sum_rc fun _ _ => by rw [g2]; /-> x✝² : x✝³ < r + 1;  x✝ : x✝¹ < p + 1  ⊢ ↑(if p = x✝¹ then 1 else 2) * (↑(if r = x✝³ then 1 else 2) * G r x✝³ p x✝¹) = ↑(if r = x✝³ then 1 else 2) * (↑(if p = x✝¹ then 1 else 2) * G r x✝³ p x✝¹) -/ ring]
  --> ⊢ ∑ i ∈ range (un o), ∑ j ∈ range (i + 1), ↑(if i = j then 1 else 2) * ∑ q ∈ range (i + 1), ↑(if i = q then 1 else 2) * ∑ s ∈ range (j + 1), ↑(if j = s then 1 else 2) * G i q j s = …
  refine sum_rc fun p hp => sum_rc fun r hr => congrArg _ ?_
  --> p : ℕ;  hp : p < un o;  r : ℕ;  hr : r < p + 1
  --> ⊢ ∑ q ∈ range (p + 1), ↑(if p = q then 1 else 2) * ∑ s ∈ range (r + 1), ↑(if r = s then 1 else 2) * G p q r s = Lad o p r
  rw [Lad, if_pos (by omega)]; refine sum_rc fun q hq => congrArg _ (sum_rc fun s hs => congrArg _ ?_)
  --> q : ℕ;  hq : q < p + 1;  s : ℕ;  hs : s < r + 1
  --> ⊢ G p q r s = (uET o (uix p r) (uix q s) + uET o (uix p s) (uix q r)) * TG o 0 p q r s + (uET o (uix p r) (uix q s) - uET o (uix p s) (uix q r)) * TG o 1 p q r s
  rw [uET_eq h ho hp (by omega) (by omega) (by omega), uET_eq h ho hp (by omega) (by omega) (by omega), ← hG,
    ← sum_t2 fun i hi j hj => by simp only [hF, T_swap h ho hi hj, pw, and_comm (a := j < 9), mul_comm (if j < 9 then 2 else 1 : ℕ)]; /-> i : ℕ;  hi : i < 10;  j : ℕ;  hj : j < 10  ⊢ (long) -/ ring]
  --> ⊢ ∑ i ∈ range 10, ∑ j ∈ range (i + 1), ↑(if i = j then 1 else 2) * F i j p q r s = (e o p r q s + e o p s q r) * TG o 0 p q r s + (e o p r q s - e o p s q r) * TG o 1 p q r s
  simp only [TG, mul_sum, ← sum_add_distrib]
  --> ⊢ … = ∑ x ∈ range 10, ∑ x_1 ∈ range (x + 1), ((e o p r q s + e o p s q r) * (TW o 0 p q x x_1 * TA o 0 r s x x_1) + (e o p r q s - e o p s q r) * (TW o 1 p q x x_1 * TA o 1 r s x x_1))
  exact sum_rc fun i _ => sum_rc fun j hj => by
    --> i : ℕ;  x✝ : i < 10;  j : ℕ;  hj : j < i + 1
    --> ⊢ … = (e o p r q s + e o p s q r) * (TW o 0 p q i j * TA o 0 r s i j) + (e o p r q s - e o p s q r) * (TW o 1 p q i j * TA o 1 r s i j)
    have t (p q) : TP o i j p q = T o i j p q := by simp only [TP, TH, if_pos (Nat.le_of_lt_succ hj)]; /-> ⊢ ∑ x ∈ range (uv o), (∑ b ∈ range (uv o), TT o i j x b * uU o (10 + b) q) * uU o (10 + x) p = T o i j p q -/ rfl
    simp only [hF, TW, TA, t]; ring

theorem upper : (molecule 19 10 (nucleiOf 5 (nucZ o) (nucX o))).groundEnergy ≤ Eup o := by
  have O : Orbitals (10 + uv o) (φ o) := orbitals_of_gramSchmidt (fun p _ => tg o p) (uS o) (uC0 o) (uGW o) (fun p _ q _ => uS_eq o p q)
    (fun j _ i _ => by rw [uGW]; rfl) (fun i p => by rw [uU]) fun i hi => (h.2.1 o ho i hi).1
  obtain ⟨sp, hs⟩ : ∃ sp : ℕ → ℕ, sp = fun p => if p < 19 then p % 2 else (p - 19) % 2 := ⟨_, rfl⟩
  obtain ⟨ix, hx⟩ : ∃ sp : ℕ → ℕ, sp = fun p => if p < 19 then p / 2 else 10 + (p - 19) / 2 := ⟨_, rfl⟩
  have SO : CI.SpinOrbitals (19 + 2 * uv o) sp fun p => φ o (ix p) := ⟨fun _ _ => tφ .., fun p hp q hq e => by
    --> p : ℕ;  hp : p < 19 + 2 * uv o;  q : ℕ;  hq : q < 19 + 2 * uv o;  e : sp p = sp q
    --> ⊢ ∫ (y : Space), φ o (ix p) y * φ o (ix q) y = if p = q then 1 else 0
    simp only [hs, hx] at e ⊢
    --> e : (if p < 19 then p % 2 else (p - 19) % 2) = if q < 19 then q % 2 else (q - 19) % 2
    --> ⊢ ∫ (y : Space), φ o (if p < 19 then p / 2 else 10 + (p - 19) / 2) y * φ o (if q < 19 then q / 2 else 10 + (q - 19) / 2) y = if p = q then 1 else 0
    rw [O.overlap _ (by split_ifs <;> omega) _ (by split_ifs <;> omega)]
    --> ⊢ (if … = if q < 19 then q / 2 else 10 + (q - 19) / 2 then 1 else 0) = if p = q then 1 else 0
    exact if_congr (by split_ifs at e ⊢ <;> omega) rfl rfl⟩
  have s1 (p) : sp (19 + p) = p % 2 := by simp [hs]
  have x1 (p) : ix (19 + p) = 10 + p / 2 := by simp [hx]
  have s0 {p} (hp : p < 19) : sp p = p % 2 := by simp [hs, hp]
  have x0 {p} (hp : p < 19) : ix p = p / 2 := by simp [hx, hp]
  have m0 : CID.Φ ∈ CI.sector (19 + 2 * uv o) sp 10 9 := CI.basis_mem ⟨range_subset_range.2 (by omega), by simp, by rw [hs]; decide, by rw [hs]; /-> ⊢ #({p ∈ range 19 | (fun p => if p < 19 then p % 2 else (p - 19) % 2) p = 1}) = 9 -/ decide⟩
  have m : CID.Ψ (2 * uv o) (amp o) ∈ CI.sector (19 + 2 * uv o) sp 10 9 := by
    simp only [CID.Ψ, CID.HW, CID.S2, CID.S1, CID.cv, map_sum, map_smul]
    --> ⊢ CID.Φ + ∑ p ∈ range (2 * uv o), ∑ x ∈ range (2 * uv o), ∑ x_1 ∈ range 19, ∑ x_2 ∈ range 19, amp o x_1 x_2 p x • (CI.cre (19 + p)) ((CI.cre (19 + x)) ((CI.ann x_1) ((CI.ann x_2) CID.Φ))) ∈ CI.sector (19 + 2 * uv o) sp 10 9
    refine add_mem m0 (sum_mem fun A hA => sum_mem fun B hB => sum_mem fun i hi => sum_mem fun j hj => ?_)
    --> A : ℕ;  hA : A ∈ range (2 * uv o);  B : ℕ;  hB : B ∈ range (2 * uv o);  i : ℕ;  hi : i ∈ range 19
    --> j : ℕ;  hj : j ∈ range 19
    --> ⊢ amp o i j A B • (CI.cre (19 + A)) ((CI.cre (19 + B)) ((CI.ann i) ((CI.ann j) CID.Φ))) ∈ CI.sector (19 + 2 * uv o) sp 10 9
    rw [mem_range] at hA hB hi hj
    --> hA : A < 2 * uv o;  hB : B < 2 * uv o;  hi : i < 19;  hj : j < 19
    have k {i j} (hi : i < 19) (hj : j < 19) (e : A % 2 = i % 2 ∧ B % 2 = j % 2) : CI.cre (19 + A) (CI.cre (19 + B) (CI.ann i (CI.ann j CID.Φ))) ∈ CI.sector (19 + 2 * uv o) sp 10 9 := by
      have := CI.excite_mem (CI.excite_mem m0 (p := 19 + B) (q := j) (by omega) (by rw [s1, s0 hj, e.2])) (p := 19 + A) (q := i) (by omega) (by rw [s1, s0 hi, e.1])
      --> this : (CI.cre (19 + A)) ((CI.ann i) ((CI.cre (19 + B)) ((CI.ann j) CID.Φ))) ∈ CI.sector (19 + 2 * uv o) sp 10 9
      rwa [CI.ann_cre, if_neg (by omega), zero_sub, map_neg, neg_mem_iff] at this
    by_cases a : A % 2 = i % 2 ∧ B % 2 = j % 2
    --> a : A % 2 = i % 2 ∧ B % 2 = j % 2
    · exact Submodule.smul_mem _ _ (k hi hj a)
    --> a : ¬(A % 2 = i % 2 ∧ B % 2 = j % 2)
    by_cases b : A % 2 = j % 2 ∧ B % 2 = i % 2
    --> b : A % 2 = j % 2 ∧ B % 2 = i % 2
    · rw [CI.ann_ann, map_neg, map_neg]; /-> ⊢ amp o i j A B • -(CI.cre (19 + A)) ((CI.cre (19 + B)) ((CI.ann j) ((CI.ann i) CID.Φ))) ∈ CI.sector (19 + 2 * uv o) sp 10 9 -/ exact Submodule.smul_mem _ _ (neg_mem (k hj hi b))
    --> b : ¬(A % 2 = j % 2 ∧ B % 2 = i % 2)
    simp [amp, sum2, sw, a, b]
  obtain ⟨r0, r1, r2⟩ := CID.rdm (n := 2 * uv o) (amp o) (OO o) (XX o) (fun i j A B => by simp only [amp, sum2, sw, pick, if_true, one_ne_zero, if_false]; /-> i j A B : ℕ  ⊢ (if A % 2 = j % 2 ∧ B % 2 = i % 2 then 1 else 0) * TT o (j / 2) (i / 2) (A / 2) (B / 2) + (if A % 2 = i % 2 ∧ B % 2 = j % 2 then -1 else 0) * TT o (i / 2) (j / 2) (A / 2) (B / 2) = -((if A % 2 = i % 2 ∧ B % 2 = j % 2 then 1 else 0) * TT o (i / 2) (j / 2) (A / 2) (B / 2) + (if A % 2 = j % 2 ∧ B % 2 = i % 2 then -1 else 0) * TT o (j / 2) (i / 2) (A / 2) (B / 2)) -/ split_ifs <;> ring)
    (fun i hi j hj A hA B hB => by
      --> i : ℕ;  hi : i < 19;  j : ℕ;  hj : j < 19;  A : ℕ;  hA : A < 2 * uv o;  B : ℕ;  hB : B < 2 * uv o
      --> ⊢ amp o i j B A = -amp o i j A B
      simp only [amp, sum2, sw, pick, if_true, one_ne_zero, if_false, and_comm (a := B % 2 = _)]
      --> ⊢ (if A % 2 = j % 2 ∧ B % 2 = i % 2 then 1 else 0) * TT o (i / 2) (j / 2) (B / 2) (A / 2) + (if A % 2 = i % 2 ∧ B % 2 = j % 2 then -1 else 0) * TT o (j / 2) (i / 2) (B / 2) (A / 2) = -((if A % 2 = i % 2 ∧ B % 2 = j % 2 then 1 else 0) * TT o (i / 2) (j / 2) (A / 2) (B / 2) + (if A % 2 = j % 2 ∧ B % 2 = i % 2 then -1 else 0) * TT o (j / 2) (i / 2) (A / 2) (B / 2))
      rw [TT_swap h ho (i := i / 2) (j := j / 2) (a := B / 2) (b := A / 2) (by omega) (by omega) (by omega) (by omega),
        TT_swap h ho (i := j / 2) (j := i / 2) (a := B / 2) (b := A / 2) (by omega) (by omega) (by omega) (by omega)]; /-> ⊢ … * … + (if A % 2 = i % 2 ∧ B % 2 = j % 2 then -1 else 0) * TT o (i / 2) (j / 2) (A / 2) (B / 2) = -((if A % 2 = i % 2 ∧ B % 2 = j % 2 then 1 else 0) * TT o (i / 2) (j / 2) (A / 2) (B / 2) + (if A % 2 = j % 2 ∧ B % 2 = i % 2 then -1 else 0) * TT o (j / 2) (i / 2) (A / 2) (B / 2)) -/ split_ifs <;> ring)
    (OO_eq o) (XX_eq o) (ON o) (OG o) (VG o) (YY o) (QQ o) rfl (fun _ _ => rfl) (fun _ _ => rfl) (fun _ _ _ _ => rfl) fun _ _ _ _ => rfl
  --> r0 : ((CI.dot (19 + 2 * uv o)) (CID.Ψ (2 * uv o) (amp o))) (CID.Ψ (2 * uv o) (amp o)) = ON o
  --> r1 : ∀ (h : ℕ → ℕ → ℝ), ∑ p ∈ range (19 + 2 * uv o), ∑ q ∈ range (19 + 2 * uv o), h p q * ((CI.dot (19 + 2 * uv o)) ((CI.ann p) (CID.Ψ (2 * uv o) (amp o)))) ((CI.ann q) (CID.Ψ (2 * uv o) (amp o))) = ∑ p ∈ range 19, ∑ q ∈ range 19, h p q * (CID.δ p q * ON o - OG o q p) + ∑ p ∈ range (2 * uv o), ∑ q ∈ range (2 * uv o), h (19 + p) (19 + q) * VG o p q
  have nn : ∫ x, CI.wave 19 10 (19 + 2 * uv o) sp (fun p => φ o (ix p)) (CID.Ψ (2 * uv o) (amp o)) x ^ 2 = ON o := by
    simp only [sq]; /-> ⊢ ∫ (x : Config 19), … * CI.wave 19 10 (19 + 2 * uv o) sp (fun p => φ o (ix p)) (CID.Ψ (2 * uv o) (amp o)) x = ON o -/ rw [CI.overlap_wave SO rfl m m, r0]
  have pos := (h.2.1 o ho 0 (by omega)).2
  --> pos : 0 < ON o
  refine (regular_molecule ..).groundEnergy_le ((smoothable_pauli 10).admits (CI.trial_wave SO (v := CID.Ψ (2 * uv o) (amp o))) CI.pauli_wave) (nn ▸ pos) (le_of_eq ?_)
  --> ⊢ ….energy (CI.wave 19 10 (19 + 2 * uv o) sp (fun p => φ o (ix p)) (CID.Ψ (2 * uv o) (amp o))) = Eup o * ∫ (x : Config 19), CI.wave 19 10 (19 + 2 * uv o) sp (fun p => φ o (ix p)) (CID.Ψ (2 * uv o) (amp o)) x ^ 2
  rw [nn, Eup, div_mul_cancel₀ _ pos.ne', ← form_self, CI.element_wave (elements_molecule ..) SO rfl m m, CI.element, r0, r1, r2, nuclearRepulsion_nucleiOf, ← ladder h ho]
  have e (a b c d : Fn) : ∫ y, ∫ z, (a * b) y * (c * d) z / ‖y - z‖ = ER a b c d := rfl
  have eh := uh2_eq o
  --> eh : ∀ (a b : ℕ), form₁ (Vn o) (φ o a) (φ o b) = uh2 o a b  ⊢ (long)
  unfold Vn at eh
  --> eh : ∀ (a b : ℕ), form₁ (fun y => -(List.map (fun n => n.1 / ‖y - n.2‖) (nucleiOf 5 (nucZ o) (nucX o))).sum) (φ o a) (φ o b) = uh2 o a b
  --> ⊢ (long)
  simp only [e, eh, s1, x1, lad_spin]
  refine congrArg₂ _ (congrArg _ (congrArg₂ _ ?_ ?_)) (congrArg (· / 2) (congrArg (· + _) (congrArg₂ _ (congrArg₂ _ (congrArg₂ _ (congrArg₂ _ (congrArg₂ _ (congrArg₂ _ ?_ ?_) ?_) ?_) ?_) ?_) ?_)))
  --> ⊢ ∑ x ∈ range 19, ∑ x_1 ∈ range 19, (if sp x = sp x_1 then uh2 o (ix x) (ix x_1) else 0) * (CID.δ x x_1 * ON o - OG o x_1 x) = ∑ p ∈ range 19, ∑ q ∈ range 19, if p % 2 = q % 2 then uh2 o (p / 2) (q / 2) * ((if p = q then 1 else 0) * ON o - OG o q p) else 0
  · exact sum_rc fun p hp => sum_rc fun q hq => by rw [s0 hp, s0 hq, x0 hp, x0 hq, ite_mul, zero_mul]; /-> p : ℕ;  hp : p < 19;  q : ℕ;  hq : q < 19  ⊢ (if p % 2 = q % 2 then uh2 o (p / 2) (q / 2) * (CID.δ p q * ON o - OG o q p) else 0) = … -/ rfl
  --> ⊢ ∑ x ∈ range (2 * uv o), ∑ x_1 ∈ range (2 * uv o), (if x % 2 = x_1 % 2 then uh2 o (10 + x / 2) (10 + x_1 / 2) else 0) * VG o x x_1 = ∑ p ∈ range (2 * uv o), ∑ q ∈ range (2 * uv o), if p % 2 = q % 2 then uh2 o (10 + p / 2) (10 + q / 2) * VG o p q else 0
  · simp only [ite_mul, zero_mul]
  --> ⊢ ∑ x ∈ range 19, ∑ x_1 ∈ range 19, ∑ x_2 ∈ range 19, ∑ x_3 ∈ range 19, (if sp x = sp x_1 ∧ sp x_2 = sp x_3 then ER (φ o (ix x)) (φ o (ix x_1)) (φ o (ix x_2)) (φ o (ix x_3)) else 0) * QQ o x x_2 x_1 x_3 = ∑ p ∈ range 19, ∑ q ∈ range 19, ∑ r ∈ range 19, ∑ s ∈ range 19, if p % 2 = q % 2 ∧ r % 2 = s % 2 then uJ o (p / 2) (q / 2) (r / 2) (s / 2) * QQ o p r q s else 0
  all_goals refine sum_rc fun p hp => sum_rc fun q hq => sum_rc fun r hr => sum_rc fun s hs => ?_
  --> p : ℕ;  hp : p < 19;  q : ℕ;  hq : q < 19;  r : ℕ;  hr : r < 19;  s : ℕ;  hs : s < 19
  --> ⊢ (if sp p = sp q ∧ sp r = sp s then ER (φ o (ix p)) (φ o (ix q)) (φ o (ix r)) (φ o (ix s)) else 0) * QQ o p r q s = …
  all_goals rw [ite_mul, zero_mul]; simp (disch := assumption) only [s0, x0]
  --> ⊢ (if p % 2 = q % 2 ∧ r % 2 = s % 2 then ER (φ o (p / 2)) (φ o (q / 2)) (φ o (r / 2)) (φ o (s / 2)) * QQ o p r q s else 0) = …
  · rw [uJ_eq h ho]
  --> hr : r < 2 * uv o;  hs : s < 2 * uv o
  --> ⊢ (if p % 2 = q % 2 ∧ r % 2 = s % 2 then ER (φ o (p / 2)) (φ o (q / 2)) (φ o (10 + r / 2)) (φ o (10 + s / 2)) * YY o p r q s else 0) = if p % 2 = q % 2 ∧ r % 2 = s % 2 then uJ o (p / 2) (q / 2) (10 + r / 2) (10 + s / 2) * YY o p r q s else 0
  · rw [uJ_eq h ho]
  --> hq : q < 2 * uv o;  hs : s < 2 * uv o
  --> ⊢ (if p % 2 = q % 2 ∧ r % 2 = s % 2 then ER (φ o (p / 2)) (φ o (10 + q / 2)) (φ o (r / 2)) (φ o (10 + s / 2)) * (4 * amp o r p q s) else 0) = if p % 2 = q % 2 ∧ r % 2 = s % 2 then uKK o (p / 2) (10 + q / 2) (r / 2) (10 + s / 2) * (4 * amp o r p q s) else 0
  · rw [uK_eq h ho]
  --> hq : q < 2 * uv o;  hr : r < 2 * uv o
  --> ⊢ (if p % 2 = q % 2 ∧ r % 2 = s % 2 then ER (φ o (p / 2)) (φ o (10 + q / 2)) (φ o (10 + r / 2)) (φ o (s / 2)) * -YY o p r s q else 0) = if p % 2 = q % 2 ∧ r % 2 = s % 2 then uKK o (p / 2) (10 + q / 2) (s / 2) (10 + r / 2) * -YY o p r s q else 0
  · rw [er2, uK_eq h ho]
  --> hp : p < 2 * uv o;  hs : s < 2 * uv o
  --> ⊢ (if p % 2 = q % 2 ∧ r % 2 = s % 2 then ER (φ o (10 + p / 2)) (φ o (q / 2)) (φ o (r / 2)) (φ o (10 + s / 2)) * -YY o r p q s else 0) = if p % 2 = q % 2 ∧ r % 2 = s % 2 then uKK o (q / 2) (10 + p / 2) (r / 2) (10 + s / 2) * -YY o r p q s else 0
  · rw [er1, uK_eq h ho]
  --> hp : p < 2 * uv o;  hr : r < 2 * uv o
  --> ⊢ (if p % 2 = q % 2 ∧ r % 2 = s % 2 then ER (φ o (10 + p / 2)) (φ o (q / 2)) (φ o (10 + r / 2)) (φ o (s / 2)) * (4 * amp o s q p r) else 0) = if p % 2 = q % 2 ∧ r % 2 = s % 2 then uKK o (q / 2) (10 + p / 2) (s / 2) (10 + r / 2) * (4 * amp o s q p r) else 0
  · rw [er1, er2, uK_eq h ho]
  --> hp : p < 2 * uv o;  hq : q < 2 * uv o
  --> ⊢ (if p % 2 = q % 2 ∧ r % 2 = s % 2 then ER (φ o (10 + p / 2)) (φ o (10 + q / 2)) (φ o (r / 2)) (φ o (s / 2)) * YY o r p s q else 0) = if p % 2 = q % 2 ∧ r % 2 = s % 2 then uJ o (r / 2) (s / 2) (10 + p / 2) (10 + q / 2) * YY o r p s q else 0
  · rw [er3 (tφ ..) (tφ ..) (tφ ..) (tφ ..), uJ_eq h ho]
end W.UB
end
end

-- Module Main
def Main.Facts : Prop :=
  ((-(3.69513 : ℝ)) ≤ ((Numerics.«Elow» (0 : ℕ)) - (Numerics.«Eup» (1 : ℕ)))) ∧
  (((Numerics.«Eup» (0 : ℕ)) - (Numerics.«Elow» (1 : ℕ))) < (3.84231 : ℝ)) ∧
  True
theorem Facts.Basis (h : _root_.Facts) : Basis.Facts :=
  ⟨h.1, h.2.1, h.2.2.1, h.2.2.2.1, h.2.2.2.2.1, h.2.2.2.2.2.1, h.2.2.2.2.2.2.1, trivial⟩
theorem Facts.Kers (h : _root_.Facts) : Kers.Facts := …  -- left out, as it's much like another proof
theorem Facts.Mats (h : _root_.Facts) : Mats.Facts :=
  ⟨h.2.2.2.2.2.2.2.2.2.2.2.2.2.2.2.2.2.2.2.2.2.2.2.1, h.2.2.2.2.2.2.2.2.2.2.2.2.2.2.2.2.2.2.2.2.2.2.2.2.1, h.2.2.2.2.2.2.2.2.2.2.2.2.2.2.2.2.2.2.2.2.2.2.2.2.2.1, h.2.2.2.2.2.2.2.2.2.2.2.2.2.2.2.2.2.2.2.2.2.2.2.2.2.2.1, h.2.2.2.2.2.2.2.2.2.2.2.2.2.2.2.2.2.2.2.2.2.2.2.2.2.2.2.1, trivial⟩
theorem Facts.Core (h : _root_.Facts) : Core.Facts := …  -- left out, as it's much like another proof
theorem Facts.Comm (h : _root_.Facts) : Comm.Facts :=
  ⟨h.2.2.2.2.2.2.2.2.2.2.2.2.2.2.2.2.2.2.2.2.2.2.2.2.2.2.2.2.2.2.2.2.2.1, h.2.2.2.2.2.2.2.2.2.2.2.2.2.2.2.2.2.2.2.2.2.2.2.2.2.2.2.2.2.2.2.2.2.2.1, h.2.2.2.2.2.2.2.2.2.2.2.2.2.2.2.2.2.2.2.2.2.2.2.2.2.2.2.2.2.2.2.2.2.2.2.1, h.2.2.2.2.2.2.2.2.2.2.2.2.2.2.2.2.2.2.2.2.2.2.2.2.2.2.2.2.2.2.2.2.2.2.2.2.1, h.2.2.2.2.2.2.2.2.2.2.2.2.2.2.2.2.2.2.2.2.2.2.2.2.2.2.2.2.2.2.2.2.2.2.2.2.2.1, h.2.2.2.2.2.2.2.2.2.2.2.2.2.2.2.2.2.2.2.2.2.2.2.2.2.2.2.2.2.2.2.2.2.2.2.2.2.2.1, trivial⟩
theorem Facts.Point (h : _root_.Facts) : Point.Facts :=
  ⟨h.2.2.2.2.2.2.2.2.2.2.2.2.2.2.2.2.2.2.2.2.2.2.2.2.2.2.2.2.2.2.2.2.2.2.2.2.2.2.2.1, h.2.2.2.2.2.2.2.2.2.2.2.2.2.2.2.2.2.2.2.2.2.2.2.2.2.2.2.2.2.2.2.2.2.2.2.2.2.2.2.2.1, h.2.2.2.2.2.2.2.2.2.2.2.2.2.2.2.2.2.2.2.2.2.2.2.2.2.2.2.2.2.2.2.2.2.2.2.2.2.2.2.2.2.1, h.2.2.2.2.2.2.2.2.2.2.2.2.2.2.2.2.2.2.2.2.2.2.2.2.2.2.2.2.2.2.2.2.2.2.2.2.2.2.2.2.2.2.1, h.2.2.2.2.2.2.2.2.2.2.2.2.2.2.2.2.2.2.2.2.2.2.2.2.2.2.2.2.2.2.2.2.2.2.2.2.2.2.2.2.2.2.2.1, h.2.2.2.2.2.2.2.2.2.2.2.2.2.2.2.2.2.2.2.2.2.2.2.2.2.2.2.2.2.2.2.2.2.2.2.2.2.2.2.2.2.2.2.2.1, h.2.2.2.2.2.2.2.2.2.2.2.2.2.2.2.2.2.2.2.2.2.2.2.2.2.2.2.2.2.2.2.2.2.2.2.2.2.2.2.2.2.2.2.2.2.1, h.2.2.2.2.2.2.2.2.2.2.2.2.2.2.2.2.2.2.2.2.2.2.2.2.2.2.2.2.2.2.2.2.2.2.2.2.2.2.2.2.2.2.2.2.2.2.1, h.2.2.2.2.2.2.2.2.2.2.2.2.2.2.2.2.2.2.2.2.2.2.2.2.2.2.2.2.2.2.2.2.2.2.2.2.2.2.2.2.2.2.2.2.2.2.2.1, h.2.2.2.2.2.2.2.2.2.2.2.2.2.2.2.2.2.2.2.2.2.2.2.2.2.2.2.2.2.2.2.2.2.2.2.2.2.2.2.2.2.2.2.2.2.2.2.2.1, h.2.2.2.2.2.2.2.2.2.2.2.2.2.2.2.2.2.2.2.2.2.2.2.2.2.2.2.2.2.2.2.2.2.2.2.2.2.2.2.2.2.2.2.2.2.2.2.2.2.1, h.2.2.2.2.2.2.2.2.2.2.2.2.2.2.2.2.2.2.2.2.2.2.2.2.2.2.2.2.2.2.2.2.2.2.2.2.2.2.2.2.2.2.2.2.2.2.2.2.2.2.1, trivial⟩
theorem Facts.Final (h : _root_.Facts) : Final.Facts := …  -- left out, as it's much like another proof
theorem Facts.Upper (h : _root_.Facts) : Upper.Facts :=
  ⟨h.2.2.2.2.2.2.2.2.2.2.2.2.2.2.2.2.2.2.2.2.2.2.2.2.2.2.2.2.2.2.2.2.2.2.2.2.2.2.2.2.2.2.2.2.2.2.2.2.2.2.2.2.2.2.1, h.2.2.2.2.2.2.2.2.2.2.2.2.2.2.2.2.2.2.2.2.2.2.2.2.2.2.2.2.2.2.2.2.2.2.2.2.2.2.2.2.2.2.2.2.2.2.2.2.2.2.2.2.2.2.2.1, h.2.2.2.2.2.2.2.2.2.2.2.2.2.2.2.2.2.2.2.2.2.2.2.2.2.2.2.2.2.2.2.2.2.2.2.2.2.2.2.2.2.2.2.2.2.2.2.2.2.2.2.2.2.2.2.2.1, trivial⟩
theorem Facts.Main (h : _root_.Facts) : Main.Facts := …  -- left out, as it's much like another proof
section
open QM Numerics in
theorem W.bounds (h : Facts) : Elow 0 - Eup 1 ≤ quantity ∧ quantity ≤ Eup 0 - Elow 1 := by
  have l (o) (ho : o < 2) := W.B6.lower (o := o)
    { ho := ho, basis := h.Basis, kers := h.Kers, mats := h.Mats, core := h.Core, comm := h.Comm, point := h.Point, final := h.Final }
  --> l : ∀ o < 2, Elow o ≤ (molecule 19 10 (nucleiOf 5 (nucZ o) (nucX o))).groundEnergy
  have u (o) (ho : o < 2) := W.UB.upper h.Upper ho
  --> u : ∀ o < 2, (molecule 19 10 (nucleiOf 5 (nucZ o) (nucX o))).groundEnergy ≤ Eup o
  have a : geometryA = nucleiOf 5 (nucZ 0) (nucX 0) := rfl
  have b : geometryB = nucleiOf 5 (nucZ 1) (nucX 1) := rfl
  rw [quantity, a, b]
  --> ⊢ Elow 0 - Eup 1 ≤ (molecule 19 10 (nucleiOf 5 (nucZ 0) (nucX 0))).groundEnergy - (molecule 19 10 (nucleiOf 5 (nucZ 1) (nucX 1))).groundEnergy ∧ (molecule 19 10 (nucleiOf 5 (nucZ 0) (nucX 0))).groundEnergy - (molecule 19 10 (nucleiOf 5 (nucZ 1) (nucX 1))).groundEnergy ≤ Eup 0 - Elow 1
  exact ⟨sub_le_sub (l 0 two_pos) (u 1 one_lt_two), sub_le_sub (u 0 two_pos) (l 1 one_lt_two)⟩

theorem main : Facts → Claim (-3.69513) ∧ ¬Claim (3.84231) := by
  intro h
  --> h : Facts
  obtain ⟨a, b⟩ := W.bounds h
  --> a : Numerics.Elow 0 - Numerics.Eup 1 ≤ quantity;  b : quantity ≤ Numerics.Eup 0 - Numerics.Elow 1
  obtain ⟨c, d, _⟩ := h.Main
  --> c : -3.69513 ≤ Numerics.Elow 0 - Numerics.Eup 1;  d : Numerics.Eup 0 - Numerics.Elow 1 < 3.84231
  --> right✝ : True
  exact ⟨c.trans a, not_le.2 (b.trans_lt d)⟩
end
```
